# Energy of the cluster Li₄H₂²⁺: bounds proved in Lean

## Problem

I want rigorous lower and upper bounds on the ground-state energy of the cluster Li₄H₂²⁺, in hartree. It has 12 electrons, whose total spin is free. The Hamiltonian is the nonrelativistic Coulomb one, with fixed point nuclei, and the energy includes their repulsion. The Lean file below gives their positions in bohr.

## Result

The exact value is between -31.52 and -30.7769. The bounds differ by 2.4% of the size of the lower one.

## The claim in Lean 4

```lean
import Mathlib

open MeasureTheory

abbrev Space := EuclideanSpace ℝ (Fin 3)

/-- `N` quantum particles: their masses, their potential energy, and a condition on their wave function. -/
structure Particles (N : ℕ) where
  mass : Fin N → ℝ
  potential : (Fin N → Space) → ℝ
  Allowed : ((Fin N → Space) → ℝ) → Prop

def Particles.IsState {N : ℕ} (S : Particles N) (ψ : (Fin N → Space) → ℝ) : Prop :=
  ContDiff ℝ (⊤ : ℕ∞) ψ ∧ HasCompactSupport ψ ∧ S.Allowed ψ ∧ ∫ x, ψ x ^ 2 = 1

noncomputable def kinetic {N : ℕ} (mass : Fin N → ℝ) (ψ : (Fin N → Space) → ℝ)
    (x : Fin N → Space) : ℝ :=
  ∑ i, ∑ k, fderiv ℝ ψ x (Pi.single i (EuclideanSpace.single k 1)) ^ 2 / (2 * mass i)

noncomputable def Particles.energy {N : ℕ} (S : Particles N) (ψ : (Fin N → Space) → ℝ) : ℝ :=
  ∫ x, (kinetic S.mass ψ x + S.potential x * ψ x ^ 2)

noncomputable def Particles.groundEnergy {N : ℕ} (S : Particles N) : ℝ :=
  sInf (S.energy '' {ψ | S.IsState ψ})

/-- The Pauli principle for electrons, of which the first `up` have spin up and the rest spin down. -/
def Pauli {N : ℕ} (up : ℕ) (ψ : (Fin N → Space) → ℝ) : Prop :=
  ∀ i j : Fin N, i ≠ j → (i.val < up ↔ j.val < up) → ∀ x, ψ (x ∘ Equiv.swap i j) = -ψ x

/-- The Coulomb energy of electrons at `x`, among nuclei given as (charge, position). -/
noncomputable def coulomb {N : ℕ} (nuclei : List (ℝ × Space)) (x : Fin N → Space) : ℝ :=
  ∑ i, ((∑ j ∈ Finset.Iio i, 1 / ‖x i - x j‖) - (nuclei.map fun n => n.1 / ‖x i - n.2‖).sum)

/-- The Coulomb repulsion of the nuclei, with each pair counted once. -/
noncomputable def nuclearRepulsion : List (ℝ × Space) → ℝ
  | [] => 0
  | n :: rest => (rest.map fun m => n.1 * m.1 / ‖n.2 - m.2‖).sum + nuclearRepulsion rest

/-- `N` electrons, `up` of them with spin up, among fixed nuclei. -/
noncomputable def molecule (N up : ℕ) (nuclei : List (ℝ × Space)) : Particles N where
  mass _ := 1
  potential x := coulomb nuclei x + nuclearRepulsion nuclei
  Allowed := Pauli up

/-- The same particles, with a further condition on their wave function. -/
def Particles.restrict {N : ℕ} (S : Particles N) (P : ((Fin N → Space) → ℝ) → Prop) : Particles N :=
  { S with Allowed := fun ψ => S.Allowed ψ ∧ P ψ }

/-- The same particles, with `V` added to their potential energy. -/
def Particles.perturb {N : ℕ} (S : Particles N) (V : (Fin N → Space) → ℝ) : Particles N :=
  { S with potential := fun x => S.potential x + V x }

/-- The energy levels, by the min-max principle. They are counted from 0, with multiplicity. -/
noncomputable def Particles.level {N : ℕ} (S : Particles N) (k : ℕ) : ℝ :=
  sInf {E | ∃ ψ : Fin (k + 1) → (Fin N → Space) → ℝ, ∀ c : Fin (k + 1) → ℝ, ∑ a, c a ^ 2 = 1 →
    S.IsState (∑ a, c a • ψ a) ∧ S.energy (∑ a, c a • ψ a) ≤ E}

noncomputable def mean {N : ℕ} (f ψ : (Fin N → Space) → ℝ) : ℝ :=
  ∫ x, f x * ψ x ^ 2

/-- The value of `A` in the ground state, or its least value if there are several: the lower limit of
`A ψ` as the energy of `ψ` tends to the lowest. -/
noncomputable def Particles.groundValue {N : ℕ} (S : Particles N) (A : ((Fin N → Space) → ℝ) → ℝ) : ℝ :=
  sSup {a | ∃ ε > 0, ∀ ψ, S.IsState ψ → S.energy ψ ≤ S.groundEnergy + ε → a ≤ A ψ}

noncomputable def nuclei : List (ℝ × Space) :=
  [(3, !₂[-0.214, 0.031, -7.156]), (3, !₂[0.408, 1.023, -0.999]), (3, !₂[-0.02, -3.477, 3.231]),
   (3, !₂[-0.201, 2.384, 5.316]), (1, !₂[0.052, -0.018, 2.805]), (1, !₂[0.03, 0.135, -3.982])]

noncomputable def quantity : ℝ :=
  (molecule 12 6 nuclei).groundEnergy

def Claim (bound : ℝ) : Prop :=
  bound ≤ quantity
```

## Numerical facts

These assertions were checked in ball arithmetic. The proof assumes them, as the proposition `Facts` about exact real numbers, with their definitions in the namespace `Numerics`. A body of `...` stands for an array in the certificate.

```python
bits = 116
# ---- Primitives: chi_p = nu(p) * (normalised Gaussian of width sg(p) at po(p, .))
def NB() -> Nat: ...
def NP() -> Nat: ...
def sg(p: Nat) -> Real: ...
def po0(p: Nat, d: Nat) -> Real: ...
def nu(p: Nat) -> Real: ...
nb = NB()
np = NP()
@table(6, 3)
def RR(A: Nat, d: Nat) -> Real:
    return (-0.214 if d == 0 else 0.031 if d == 1 else -7.156) if A == 0 else (0.408 if d == 0 else 1.023 if d == 1 else -0.999) if A == 1 else (-0.02 if d == 0 else -3.477 if d == 1 else 3.231) if A == 2 else (-0.201 if d == 0 else 2.384 if d == 1 else 5.316) if A == 3 else (0.052 if d == 0 else -0.018 if d == 1 else 2.805) if A == 4 else (0.03 if d == 0 else 0.135 if d == 1 else -3.982)
@table(np, 3)
def po(p: Nat, d: Nat) -> Real:
    return po0(p, d) if p < nb else RR((p - nb) // 24, d)
assert nb <= np and all(0 < sg(p) and 0 < nu(p) for p in range(np))  # prim
def nn(s: Real, d: Real) -> Real:
    return exp(-d / s) / sqrt(pi * s) ** 3
def cf(s: Real, d: Real) -> Real:
    return 2 / sqrt(pi * s) * boys(0, d / s) if d < 0.00000000000000000001 else erf(sqrt(d / s)) / sqrt(d)
def n3(x: Real, y: Real, z: Real) -> Real:
    return x * x + y * y + z * z
def dq(p: Nat, q: Nat) -> Real:
    return n3(po(p, 0) - po(q, 0), po(p, 1) - po(q, 1), po(p, 2) - po(q, 2))
@table(nb, np + 1)
def ov(p: Nat, q: Nat) -> Real:
    return nu(p) * nu(q) * nn(sg(p) + sg(q), dq(p, q)) if q < np else 1
@table(nb, np + 1)
def cs(p: Nat, q: Nat) -> Real:
    return sg(p) * sg(q) / (sg(p) + sg(q)) if q < np else sg(p)
@table(nb, np + 1, 3)
def cp(p: Nat, q: Nat, d: Nat) -> Real:
    return (sg(q) * po(p, d) + sg(p) * po(q, d)) / (sg(p) + sg(q)) if q < np else po(p, d)
@table(nb, np + 1)
def wg(p: Nat, q: Nat) -> Real:
    return ov(p, q) * (0.15 + 1 / sqrt(sqrt(cs(p, q))) ** 3)
@table(nb, nb)
def kin(p: Nat, q: Nat) -> Real:
    return ov(p, q) * ((3 - 2 * dq(p, q) / (sg(p) + sg(q))) / (sg(p) + sg(q)))
@table(nb)
def up(p: Nat) -> Real:
    return sqrt(1.501 + 1.001 * sqrt(sqrt(2 / sg(p))) ** 3)
assert all(wg(p, q) + 0.5 <= up(p) * up(q) for p in range(nb) for q in range(nb))  # up
assert all(wg(p, q) + 0.85 * ov(p, q) + 0.5 <= up(p) * up(q) for p in range(nb) for q in range(nb))  # uq
def ZZ(A: Nat) -> Real:
    return 3 if A < 4 else real(1)
def dn(p: Nat, q: Nat, A: Nat) -> Real:
    return n3(cp(p, q, 0) - RR(A, 0), cp(p, q, 1) - RR(A, 1), cp(p, q, 2) - RR(A, 2))
@table(nb, nb)
def vnuc(p: Nat, q: Nat) -> Real:
    return sum(ZZ(A) * (ov(p, q) * cf(cs(p, q), dn(p, q, A))) for A in range(6))

# ---- Fixed-point evaluation of two-electron integrals. The unit is 2^58, and lengths are divided by 32.
def rnd0(k: Nat, x: Real, a: Nat, b: Nat) -> Nat:
    return a if k == 0 else rnd0(k - 1, x, a + b if a + b <= x else a, b // 2)
def rnd(x: Real) -> Nat:
    return rnd0(64, x + 0.4987654321, 0, 9223372036854775808)
def mh(a: Nat, b: Nat) -> Nat:
    return (a // 536870912) * (b // 536870912) + ((a // 536870912) * (b % 536870912) + (a % 536870912) * (b // 536870912)) // 536870912
@table(8192)
def RS(i: Nat) -> Nat:
    return rnd(sqrt(9007199254740992 / (i + 1.05)))
assert all(i < 2048 or (RS(i) ** 2 * (i + 1.01) <= 9007199254740992 and 0.99945 * 9007199254740992 <= RS(i) ** 2 * (i - 0.01)) for i in range(8192))  # rs
def rsq(t: Nat) -> Nat:
    y = RS(t // 35184372088832)
    r = 288230376151711744 - mh(t, y * y * 262144)
    return mh(y * 274877906944, 288230376151711744 + mh(r, 144115188075855872 + mh(r, 108086391056891904 + mh(r, 90071992547409920 + mh(r, 78812993478983680)))))
@table(16400, 6)
def BR(i: Nat, k: Nat) -> Real:
    return boys(k, (i + 1) / 512) / factorial(k) if k < 5 else exp(-((i + 1) / 512))
@table(98400)
def BT(j: Nat) -> Nat:
    return rnd(BR(j // 6, j % 6) * 288230376151711744)
assert all(abs(BT(i * 6 + k) - BR(i, k) * 288230376151711744) <= 1 and 0 <= BR(i, k) and BR(i, k) <= 1 for i in range(16400) for k in range(6))  # bt
def f0(t: Nat) -> Nat:
    j = t // 562949953421312 * 6
    e = 562949953421312 - t % 562949953421312
    return BT(j + 0) + mh(e, BT(j + 1) + mh(e, BT(j + 2) + mh(e, BT(j + 3) + mh(e, BT(j + 4)))))
def ex(t: Nat) -> Nat:
    e = 562949953421312 - t % 562949953421312
    return mh(BT(t // 562949953421312 * 6 + 5), 288230376151711744 + mh(e, 288230376151711744 + mh(e, 144115188075855872 + mh(e, 48038396025285290 + mh(e, 12009599006321322)))))
def pw(t: Nat) -> Nat:
    return 1 if t >= 4611686018427387904 else 2 if t >= 1152921504606846976 else 4 if t >= 288230376151711744 else 8 if t >= 72057594037927936 else 16 if t >= 18014398509481984 else 32 if t >= 4503599627370496 else 64 if t >= 1125899906842624 else 128 if t >= 281474976710656 else 256 if t >= 70368744177664 else 512 if t >= 17592186044416 else 1024 if t >= 4398046511104 else 2048 if t >= 1099511627776 else 4096 if t >= 274877906944 else 8192 if t >= 68719476736 else 16384 if t >= 17179869184 else 32768 if t >= 4294967296 else 65536
def cnear(S: Nat, D: Nat, p: Nat) -> Nat:
    y = rsq(S * (p * p) // 64)
    return mh(mh(y, 325233151773694788), f0(mh(D // 64 * (p * p), mh(y, y))))
def kc(S: Nat, D: Nat, u: Nat) -> Nat:
    p = pw(S if D // 32 < S else D)
    return mh(cnear(S, D, p) if D // 32 < S else rsq(D * (p * p) // 64), p * u)
def qpol(s: Nat, d: Nat, m: Nat, g: Nat, p: Nat) -> Nat:
    return (mh(m, 35184372088832 + mh(2388709242357311, d + 5 * s // 2)) - mh(mh(s, 1194354621178655), g)) // p + (mh(d, 290819945937449 + mh(d, 17040179838089198 + mh(1147535055337323786, d + 21 * s // 2))) + mh(s, 436229918906174 + mh(85200899190445991, d + 3 * s // 4) + mh(mh(4 * s, 7530698800651187351), d + s // 2)))
def qnear(S: Nat, D: Nat, p: Nat) -> Nat:
    s = S * (p * p) // 64
    y = rsq(s)
    t = mh(D // 64 * (p * p), mh(y, y))
    f = f0(t)
    r = mh(mh(y, 325233151773694788), s)
    return qpol(S // 64, D // 64, mh(r, mh(t + 144115188075855872, f) + ex(t) // 2), mh(r, f), p)
def qfar(S: Nat, D: Nat, p: Nat) -> Nat:
    d = D * (p * p) // 64
    y = rsq(d)
    g = mh(y, S * (p * p) // 64)
    return qpol(S // 64, D // 64, mh(y, d) + g // 2, g, p)
def kq(S: Nat, D: Nat) -> Nat:
    return qnear(S, D, pw(S)) if D // 32 < S else qfar(S, D, pw(D))
def chr(p: Nat, q: Nat, k: Nat) -> Real:
    return (cp(p, q, k) + 16) * 72057594037927936 if k < 3 else cs(p, q) * 18014398509481984 if k == 3 else ov(p, q) * 288230376151711744 if k == 4 else sqrt(cs(p, q)) * 9007199254740992 if k == 5 else min(wg(p, q), 1) * 288230376151711744
@table(nb * (np + 1) * 8)
def CH(j: Nat) -> Nat:
    return rnd(chr(j // 8 // (np + 1), j // 8 % (np + 1), j % 8)) if j % 8 < 7 else 0
def ix(p: Nat, q: Nat) -> Nat:
    return (p * (np + 1) + q) * 8
assert all(ov(p, q) <= 1.001 and 0.0000001 <= cs(p, q) and cs(p, q) <= 29 and n3(cp(p, q, 0), cp(p, q, 1), cp(p, q, 2)) <= 81 and all(abs(CH(ix(p, q) + k) - chr(p, q, k)) <= 0.51 for k in range(7)) for p in range(nb) for q in range(np + 1))  # ch
def sqd(a: Nat, b: Nat) -> Nat:
    d = max(a, b) - min(a, b)
    return mh(d, d)
def kk(m: Nat, S: Nat, D: Nat, u: Nat) -> Nat:
    return kc(S, D, u) if m == 0 else kq(S, D)
def wk(m: Nat, x: Nat, y: Nat, z: Nat, s: Nat, u: Nat, b: Nat) -> Nat:
    w = CH(b + 4)
    return 0 if w == 0 else mh(w, kk(m, s + CH(b + 3), sqd(x, CH(b + 0)) + sqd(y, CH(b + 1)) + sqd(z, CH(b + 2)), u))
@table(2, nb, np + 1)
def lam(m: Nat, p: Nat, q: Nat) -> Real:
    return ov(p, q) * (1 / (32 * real(CH(ix(p, q) + 5))) if m == 0 else 1 / 1099511627776)
# Sparse vectors: number l is the sum of lc(ls(l) + i) chi_li(ls(l) + i) over i < ll(l).
def NL() -> Nat: ...
def NE() -> Nat: ...
def ls(l: Nat) -> Nat: ...
def ll(l: Nat) -> Nat: ...
def li(e: Nat) -> Nat: ...
def lo(e: Nat) -> Nat: ...
def lc(e: Nat) -> Real: ...
@table(NL())
def lw(l: Nat) -> Real:
    return sum(abs(lc(ls(l) + i)) for i in range(ll(l))) / 32
@table(2 * NE())
def LC(j: Nat) -> Nat:
    return rnd((lc(j // 2) if j % 2 == 0 else -lc(j // 2)) / lw(lo(j // 2)) * 288230376151711744)
assert all(ll(l) <= 256 and 0 < lw(l) and all(li(ls(l) + i) < np and abs(real(LC((ls(l) + i) * 2 + 0)) - LC((ls(l) + i) * 2 + 1) - lc(ls(l) + i) / lw(l) * 288230376151711744) <= 0.51 for i in range(ll(l))) for l in range(NL()))  # lst
def pot0(m: Nat, a: Nat, r: Nat, e: Nat, n: Nat) -> Real:
    x = CH(a + 0)
    y = CH(a + 1)
    z = CH(a + 2)
    s = CH(a + 3)
    u = CH(a + 5)
    def tm(c: Nat, j: Nat) -> Nat:
        return 0 if c == 0 else mh(c, wk(m, x, y, z, s, u, ix(r, li(j))))
    return real(sum(tm(LC((e + i) * 2 + 0), e + i) for i in range(n))) - sum(tm(LC((e + i) * 2 + 1), e + i) for i in range(n))
# Approximates (chi_p chi_q | kernel m | chi_r vector_l).
def pot(m: Nat, p: Nat, q: Nat, r: Nat, l: Nat) -> Real:
    return 0 if CH(ix(p, q) + 6) == 0 else lam(m, p, q) * lw(l) * pot0(m, ix(p, q), r, ls(l), ll(l))
enn = sum(ZZ(A) * ZZ(B) / sqrt(n3(RR(B, 0) - RR(A, 0), RR(B, 1) - RR(A, 1), RR(B, 2) - RR(A, 2))) for A in range(6) for B in range(A))

# ---- Upper bound: a product of six strongly orthogonal geminals on the primitives uj.
def MU() -> Nat: ...
def uj(p: Nat) -> Nat: ...
def NU() -> Nat: ...
def ug(n: Nat) -> Nat: ...
def uc0(n: Nat) -> Real: ...
def uv(n: Nat, p: Nat) -> Real: ...
mu = MU()
no = NU()
@table(no, mu)
def uvs(n: Nat, p: Nat) -> Real:
    return sum(uv(n, q) * ov(uj(p), uj(q)) for q in range(mu))
@table(no, no)
def ugr(n: Nat, l: Nat) -> Real:
    return sum(uv(n, p) * uvs(l, p) for p in range(mu))
@table(2 * no, no)
def ugs(m: Nat, j: Nat) -> Real:
    return (sum(ugs(2 * j + 1, l) * ugr(m // 2, l) for l in range(no)) if j < m // 2 else 0) if m % 2 == 0 else ((real(1) if j == m // 2 else 0) - sum(ugs(m - 1, k) * ugs(2 * k + 1, j) for k in range(m // 2))) / sqrt(ugr(m // 2, m // 2) - sum(ugs(m - 1, k) ** 2 for k in range(m // 2)))
@table(6)
def unr(A: Nat) -> Real:
    return sum(uc0(n) ** 2 if ug(n) == A else 0 for n in range(no))
assert all(uj(p) < nb for p in range(mu)) and mu <= 512 and all(0 < unr(A) for A in range(6)) and all(ug(n) < 6 and 0 < ugr(n, n) - sum(ugs(2 * n, k) ** 2 for k in range(n)) for n in range(no))  # basic
@table(no)
def uc(n: Nat) -> Real:
    return uc0(n) / sqrt(unr(ug(n)))
@table(no, mu)
def uo(n: Nat, p: Nat) -> Real:
    return sum(ugs(2 * n + 1, l) * uv(l, p) for l in range(no))
# The pair density is a sum of 9 exchange-type and 6 Coulomb-type squares.
def uh(m: Nat, A: Nat) -> Real:
    return 1 if m == 6 or m == 9 else (0 if A < 4 else 1 if A == 4 else -1) if m == 7 else (-2 if A < 4 else 1) if m == 8 else 1 if A + 9 < m else -real(A) if A + 9 == m else 0
@table(15, no)
def uw(m: Nat, n: Nat) -> Real:
    return (uc(n) if ug(n) == m else 0) if m < 6 else uh(m, ug(n)) * uc(n) ** 2
@table(15)
def ua(m: Nat) -> Real:
    return 1 if m < 6 else -2 / 3 if m == 6 else 1 / 2 if m == 7 else 1 / 6 if m == 8 else 5 / 3 if m == 9 else -2 / ((m - 9) * (m - 8))
@table(15, mu, mu)
def um0(m: Nat, p: Nat, q: Nat) -> Real:
    return sum(uw(m, n) * (uo(n, p) * uo(n, q)) for n in range(no)) if q <= p else 0
def um(m: Nat, p: Nat, q: Nat) -> Real:
    return um0(m, max(p, q), min(p, q))
@table(15, mu)
def un(m: Nat, p: Nat) -> Real:
    return sum(abs(um(m, p, q)) * up(uj(q)) for q in range(mu))
@table(15 * mu * mu)
def UI(j: Nat) -> Nat:
    return rnd((um(j // mu // mu, j // mu % mu, j % mu) / un(j // mu // mu, j // mu % mu) + 1) * 144115188075855872)
assert all(0 < un(m, p) and all(abs(UI((m * mu + p) * mu + q) - (um(m, p, q) / un(m, p) + 1) * 144115188075855872) <= 1 for q in range(mu)) for m in range(15) for p in range(mu))  # ui
def ublk(p: Nat, r: Nat, q: Nat) -> Real:
    x = CH(ix(uj(p), uj(r)) + 0)
    y = CH(ix(uj(p), uj(r)) + 1)
    z = CH(ix(uj(p), uj(r)) + 2)
    w = CH(ix(uj(p), uj(r)) + 3)
    u = CH(ix(uj(p), uj(r)) + 5)
    @table(q + 1)
    def t(s: Nat) -> Nat:
        return (1 if s == q else 2) * wk(0, x, y, z, w, u, ix(uj(q), uj(s))) // 16
    tot = real(sum(t(s) for s in range(q + 1))) / 2
    def dot(m: Nat, i: Nat) -> Real:
        b = (m * mu + i) * mu
        return (sum(mh(UI(b + s), t(s)) for s in range(q + 1)) - tot) * un(m, i)
    return sum(ua(m) * (um(m, p, q) * dot(m, r) + um(m, r, q) * dot(m, p) if m < 9 else 2 * um(m, p, r) * dot(m, q)) for m in range(15))
@table(mu, mu)
def upq(p: Nat, q: Nat) -> Real:
    return sum((real(1) if r == p else 2) * (0 if CH(ix(uj(p), uj(r)) + 6) == 0 else 16 * lam(0, uj(p), uj(r)) * ublk(p, r, q)) for r in range(p + 1)) if q <= p else 0
assert show(2 * sum(um(6, p, q) * (kin(uj(p), uj(q)) - vnuc(uj(p), uj(q))) for p in range(mu) for q in range(mu)) + sum((real(1) if q == p else 2) * upq(p, q) for p in range(mu) for q in range(p + 1)) + show(0.0000000000024 * sum(abs(ua(m)) * sum(un(m, p) * up(uj(p)) for p in range(mu)) ** 2 for m in range(15))) + enn) < -30.7769  # en

# ---- Lower bound, part 1: radial inequalities. gsum(0, 22, .) approximates 1/r, and gsum(22, 2, .) is the long-range kernel w.
def vc(k: Nat) -> Real: ...
assert np == nb + 144 and 7 <= NL() and ll(0) == 144 and ls(0) == 0 and all(li(24 * A + k) == nb + (24 * A + k) and sg(nb + (24 * A + k)) == sg(nb + k) and lc(24 * A + k) * nu(nb + (24 * A + k)) == (ZZ(A) if k < 22 else -2) * vc(k) for A in range(6) for k in range(24))  # wl
assert all(0 < vc(k) for k in range(24))  # vc
@table(24)
def gc(k: Nat) -> Real:
    return vc(k) / sqrt(pi * sg(nb + k)) ** 3
def gsum(a: Nat, n: Nat, d: Real) -> Real:
    return sum(gc(a + k) * exp(-d / sg(nb + (a + k))) for k in range(n))
def qp(r: Real) -> Real:
    return 0.2583 + 0.0663 * r + 0.01478 * r ** 2 + 0.000972 * r ** 4
def grid(a: Real, h: Real, i: Nat) -> Real:
    return a * (exp(i * h) - 1)
def gr1(i: Nat) -> Real:
    return grid(5, 0.000005, i)
assert all(gsum(22, 2, gr1(i) ** 2) * (1 + gr1(i + 1) * qp(gr1(i))) <= qp(gr1(i)) for i in range(800000)) and 200 <= gr1(800000) and sum(gc(22 + k) * sg(nb + (22 + k)) for k in range(2)) <= 100  # wq
def mc(k: Nat) -> Real: ...
def ms(k: Nat) -> Real: ...
def mfun(a: Real, b: Real) -> Real:
    return mc(0) + mc(1) * exp(-b / ms(1)) + mc(2) * exp(-b / ms(2)) + mc(3) * (1 - exp(-a / ms(3))) ** 3
def gr2(i: Nat) -> Real:
    return grid(0.001, 0.00002, i)
@table(650001)
def vgt(i: Nat) -> Real:
    return gsum(0, 22, gr2(i) ** 2)
assert all(0 < mc(k) and 0 < ms(k) for k in range(4))  # mc
assert all(max(1 - gr2(i) * vgt(i + 1), gr2(i + 1) * vgt(i) - 1) ** 2 <= mfun(gr2(i) ** 2, gr2(i + 1) ** 2) * (0.00028 + 0.002 * gr2(i) ** 2) for i in range(650000)) and 400 <= gr2(650000) and sum(gc(0 + k) * sg(nb + (0 + k)) for k in range(22)) <= 400 and 1 <= mc(3) * (1 - exp(-real(400) ** 2 / ms(3))) ** 3 * 320  # vg

# ---- Part 2: Poincare's inequality on two trees of boxes.
def NEP() -> Nat: ...
def ept(i: Nat) -> Real: ...
def NN(e: Nat) -> Nat: ...
def nlo(e: Nat, n: Nat, d: Nat) -> Nat: ...
def nhi(e: Nat, n: Nat, d: Nat) -> Nat: ...
def nk(e: Nat, n: Nat) -> Nat: ...
def nr(e: Nat, n: Nat) -> Nat: ...
def na(e: Nat, n: Nat) -> Nat: ...
def nz(e: Nat, n: Nat) -> Nat: ...
def lf(e: Nat, j: Nat) -> Nat: ...
def lsc(e: Nat, j: Nat) -> Real: ...
def rho(e: Nat) -> Real: ...
def eps(e: Nat) -> Real: ...
def tau(e: Nat) -> Real: ...
def alp(e: Nat) -> Real: ...
def bet(e: Nat) -> Real: ...
assert all(0 < eps(e) and 0 < tau(e) and 0 < alp(e) and eps(e) + tau(e) + alp(e) + bet(e) + 0.0192 <= 1 and rho(e) + 0.012 + 0.02 * tau(e) <= -0.3 and 0 < NN(e) and na(e, 0) == 0 and all(ept(nlo(e, 0, d)) == -64 and ept(nhi(e, 0, d)) == 64 for d in range(3)) for e in range(2))  # par
def cut(e: Nat, n: Nat, d: Nat, i: Nat) -> Real:
    return ept(nlo(e, n, d)) + (ept(nhi(e, n, d)) - ept(nlo(e, n, d))) * i / 6
def wexc(e: Nat, n: Nat, w: Real) -> Nat:
    @table(3, 6, 6)
    def dmin(d: Nat, i: Nat, A: Nat) -> Real:
        return max(0, max(cut(e, n, d, i) - RR(A, d), RR(A, d) - cut(e, n, d, i + 1))) ** 2
    @table(3, 6, 6)
    def dmax(d: Nat, i: Nat, A: Nat) -> Real:
        return max(RR(A, d) - cut(e, n, d, i), cut(e, n, d, i + 1) - RR(A, d)) ** 2
    return sum(0 if rho(e) + 0.012 + 0.02 * tau(e) + sum(ZZ(A) / max(sqrt(dmin(0, i, A) + dmin(1, j, A) + dmin(2, k, A)), 0.00048 / ZZ(A)) - 2 * gsum(22, 2, dmax(0, i, A) + dmax(1, j, A) + dmax(2, k, A)) for A in range(6)) <= w else 1 for i in range(6) for j in range(6) for k in range(6))
def side(e: Nat, n: Nat, d: Nat) -> Real:
    return ept(nhi(e, n, d)) - ept(nlo(e, n, d))
def bw(e: Nat, n: Nat) -> Real:
    return lsc(e, na(e, n)) ** 2 * (side(e, n, 0) * side(e, n, 1) * side(e, n, 2))
assert all(0 < side(e, n, d) for e in range(2) for n in range(NN(e)) for d in range(3))  # side
assert all((nk(e, n) < 3 and n + 1 < nr(e, n) and nr(e, n) < NN(e) and na(e, n + 1) == na(e, n) and na(e, nr(e, n)) == nz(e, n + 1) and nz(e, nr(e, n)) == nz(e, n) and all(nlo(e, n + 1, d) == nlo(e, n, d) and nhi(e, nr(e, n), d) == nhi(e, n, d) and (nlo(e, nr(e, n), d) == nhi(e, n + 1, d) if d == nk(e, n) else nlo(e, nr(e, n), d) == nlo(e, n, d) and nhi(e, n + 1, d) == nhi(e, n, d)) for d in range(3))) or (nz(e, n) == na(e, n) and wexc(e, n, 0) == 0) or (nz(e, n) == na(e, n) + 1 and lf(e, na(e, n)) == n and 0 < bw(e, n) and wexc(e, n, bw(e, n)) == 0 and all(sqrt(2 * bw(e, n) / eps(e)) * side(e, n, d) <= 3.14 for d in range(3))) for e in range(2) for n in range(NN(e)))  # tree
assert all(lf(e, j) < NN(e) for e in range(2) for j in range(nz(e, 0)))  # lf
def hb(k: Nat) -> Real: ...
def hg(k: Nat) -> Real: ...
def gr3(i: Nat) -> Real:
    return grid(0.01, 0.00027, i)
assert all(0 < hb(k) and 0 < hg(k) for k in range(14))  # hb
assert all(1 <= (2 * gr3(i) + 0.02) * (sum(hg(k) * exp(-hb(k) * gr3(i + 1)) for k in range(13)) + hg(13)) for i in range(70000)) and 1 <= (2 * gr3(70000) + 0.02) * hg(13)  # hk
def er1(s: Real, x: Real) -> Real:
    return erf(x / sqrt(s)) / 2
@table(NEP(), NEP(), 14)
def et2(i: Nat, j: Nat, k: Nat) -> Real:
    return (ept(i) - ept(j)) * er1(hb(k), ept(i) - ept(j)) + hb(k) / 2 * (exp(-(ept(i) - ept(j)) ** 2 / hb(k)) / sqrt(pi * hb(k))) if k < 13 else max(ept(i) - ept(j), 0)
@table(NEP(), nb, 3, 14)
def et1(i: Nat, p: Nat, d: Nat, k: Nat) -> Real:
    return er1(sg(p) + hb(k) if k < 13 else sg(p), ept(i) - po(p, d))
def bb1(a: Nat, b: Nat, c: Nat, d: Nat, k: Nat) -> Real:
    return et2(d, a, k) - et2(d, b, k) + et2(c, b, k) - et2(c, a, k)
def gbb(e: Nat, n: Nat, m: Nat) -> Real:
    return sum(hg(k) * (bb1(nlo(e, n, 0), nhi(e, n, 0), nlo(e, m, 0), nhi(e, m, 0), k) * bb1(nlo(e, n, 1), nhi(e, n, 1), nlo(e, m, 1), nhi(e, m, 1), k) * bb1(nlo(e, n, 2), nhi(e, n, 2), nlo(e, m, 2), nhi(e, m, 2), k)) for k in range(14))
def bg1(e: Nat, n: Nat, p: Nat, k: Nat) -> Real:
    return nu(p) * ((et1(nhi(e, n, 0), p, 0, k) - et1(nlo(e, n, 0), p, 0, k)) * (et1(nhi(e, n, 1), p, 1, k) - et1(nlo(e, n, 1), p, 1, k)) * (et1(nhi(e, n, 2), p, 2, k) - et1(nlo(e, n, 2), p, 2, k)))
def tw(i: Nat, j: Nat) -> Real:
    return real(1) if j == i else 2
def kd(i: Nat, j: Nat) -> Real:
    return real(1) if i == j else 0
@table(nb, nb)
def N1(p: Nat, q: Nat) -> Real:
    return kin(p, q) + 4.38 * ov(p, q) + 2.18 ** 2 * (sum(hg(k) * (nu(p) * nu(q) * nn(sg(p) + (sg(q) + hb(k)), dq(p, q))) for k in range(13)) + hg(13) * ov(p, q))
def L1(k: Nat, p: Nat) -> Real: ...
@table(nb, nb)
def N1L(k: Nat, q: Nat) -> Real:
    return sum(L1(k, p) * N1(q, p) for p in range(k + 1)) if q <= k else 0
assert psd(nb, lambda i, j: tw(i, j) * (kd(i, j) - sum(L1(j, q) * N1L(i, q) for q in range(j + 1))) if j <= i else 0)  # l1
nbx = max(nz(0, 0), nz(1, 0))
@table(2, nbx, nb)
def gbg(e: Nat, j: Nat, p: Nat) -> Real:
    return lsc(e, j) * (bg1(e, lf(e, j), p, 13) + 2.18 * sum(hg(k) * bg1(e, lf(e, j), p, k) for k in range(14))) if j < nz(e, 0) else 0
@table(2, nbx, nb)
def Z1(e: Nat, j: Nat, k: Nat) -> Real:
    return sum(L1(k, p) * gbg(e, j, p) for p in range(k + 1)) if j < nz(e, 0) else 0
@table(2, nbx)
def Z1s(e: Nat, j: Nat) -> Real:
    return sum(Z1(e, j, k) for k in range(nb))
@table(2 * nbx * nb)
def ZI(i: Nat) -> Nat:
    return rnd((Z1(i // nb // nbx, i // nb % nbx, i % nb) + 8) * 4503599627370496)
assert all(abs(Z1(e, j, k)) <= 8 and abs(ZI((e * nbx + j) * nb + k) - (Z1(e, j, k) + 8) * 4503599627370496) <= 1 for e in range(2) for j in range(nz(e, 0)) for k in range(nb))  # zi
def zdot(a: Nat, b: Nat) -> Nat:
    return sum(mh(ZI(a + k), ZI(b + k)) for k in range(nb))
def zz1(e: Nat, i: Nat, j: Nat) -> Real:
    return zdot((e * nbx + i) * nb, (e * nbx + j) * nb) / 70368744177664 - 8 * Z1s(e, i) - 8 * Z1s(e, j) - 64 * real(nb)
assert all(psd(nz(e, 0), lambda i, j: tw(i, j) * (tau(e) * kd(i, j) + zz1(e, i, j) - lsc(e, i) * lsc(e, j) * gbb(e, lf(e, i), lf(e, j)) - 0.000000001 * nz(e, 0) * kd(i, j)) if j <= i else 0) for e in range(2)) and nb <= 1000  # box

# ---- Part 3: the one-body operator is at least a matrix, by a residual in the Coulomb norm.
def gpot(p: Nat, q: Nat, A: Nat, s: Real) -> Real:
    return ov(p, q) * nn(cs(p, q) + s, dn(p, q, A))
def gexp(p: Nat, q: Nat, A: Nat, s: Real) -> Real:
    return sqrt(pi * s) ** 3 * gpot(p, q, A, s)
@table(nb, nb)
def Wv0(p: Nat, q: Nat) -> Real:
    return sum(ZZ(A) * sum(vc(0 + k) * gpot(p, q, A, sg(nb + (0 + k))) for k in range(22)) for A in range(6)) if q <= p else 0
def Wv(p: Nat, q: Nat) -> Real:
    return Wv0(max(p, q), min(p, q))
@table(nb, nb)
def Ww0(p: Nat, q: Nat) -> Real:
    return sum(2 * sum(vc(22 + k) * gpot(p, q, A, sg(nb + (22 + k))) for k in range(2)) for A in range(6)) if q <= p else 0
def Ww(p: Nat, q: Nat) -> Real:
    return Ww0(max(p, q), min(p, q))
@table(nb, nb)
def Wm0(p: Nat, q: Nat) -> Real:
    return sum(ZZ(A) ** 2 * ((mc(0) + mc(3)) * ov(p, q) + mc(1) * gexp(p, q, A, ms(1)) + mc(2) * gexp(p, q, A, ms(2)) + mc(3) * (3 * gexp(p, q, A, ms(3) / 2) - 3 * gexp(p, q, A, ms(3)) - gexp(p, q, A, ms(3) / 3))) for A in range(6)) if q <= p else 0
def Wm(p: Nat, q: Nat) -> Real:
    return Wm0(max(p, q), min(p, q))
@table(nb, nb)
def Dww0(p: Nat, q: Nat) -> Real:
    return sum(lc(ls(0) + i) * pot(0, p, li(ls(0) + i), q, 0) for i in range(ll(0))) if q <= p else 0
def Dww(p: Nat, q: Nat) -> Real:
    return Dww0(max(p, q), min(p, q))
@table(nb)
def Vw(p: Nat) -> Real:
    return sum(abs(lc(ls(0) + i)) * (wg(p, li(ls(0) + i)) + 1 / 64) for i in range(ll(0)))
def Dw(p: Nat, q: Nat) -> Real:
    return (Dww(p, q) + 0.0000000000004 * nb * Vw(p) ** 2 * kd(p, q)) / (2 * pi)
@table(nb, nb)
def Dwx(p: Nat, q: Nat) -> Real:
    return nu(q) * pot(0, q, np, p, 0) / (2 * pi)
@table(nb, nb)
def Dxx(p: Nat, q: Nat) -> Real:
    return nu(p) * nu(q) * cf(sg(p) + sg(q), dq(p, q))
@table(nb, nb)
def Dx(p: Nat, q: Nat) -> Real:
    return (Dxx(p, q) + 0.0000000000004 * nb * (nu(p) * (wg(p, np) + 0.92)) ** 2 * kd(p, q)) / (2 * pi)
@table(nb, nb)
def N2(p: Nat, q: Nat) -> Real:
    return kin(p, q) + 4.4 * ov(p, q) + 4.84 * Dx(p, q)
def L2(k: Nat, p: Nat) -> Real: ...
@table(nb, nb)
def N2L(k: Nat, q: Nat) -> Real:
    return sum(L2(k, p) * N2(q, p) for p in range(k + 1)) if q <= k else 0
assert psd(nb, lambda i, j: tw(i, j) * (kd(i, j) - sum(L2(j, q) * N2L(i, q) for q in range(j + 1))) if j <= i else 0)  # l2
@table(nb, nb)
def Bw(p: Nat, q: Nat) -> Real:
    return Wv(p, q) - Ww(p, q) + 2.2 * Dwx(p, q)
@table(nb, nb)
def Bx(p: Nat, q: Nat) -> Real:
    return ov(p, q) + 2.2 * Dx(p, q)
@table(nb, nb)
def Zw(p: Nat, k: Nat) -> Real:
    return sum(L2(k, q) * Bw(p, q) for q in range(k + 1))
@table(nb, nb)
def Zx(p: Nat, k: Nat) -> Real:
    return sum(L2(k, q) * Bx(p, q) for q in range(k + 1))
@table(nb, nb)
def Gw0(p: Nat, q: Nat) -> Real:
    return Dw(p, q) - sum(Zw(p, k) * Zw(q, k) for k in range(nb)) if q <= p else 0
def Gw(p: Nat, q: Nat) -> Real:
    return Gw0(max(p, q), min(p, q))
@table(nb, nb)
def Gx0(p: Nat, q: Nat) -> Real:
    return Dx(p, q) - sum(Zx(p, k) * Zx(q, k) for k in range(nb)) if q <= p else 0
def Gx(p: Nat, q: Nat) -> Real:
    return Gx0(max(p, q), min(p, q))
@table(nb, nb)
def Gwx(p: Nat, q: Nat) -> Real:
    return Dwx(p, q) - sum(Zw(p, k) * Zx(q, k) for k in range(nb))
def L3(k: Nat, p: Nat) -> Real: ...
@table(nb, nb)
def GxL(k: Nat, q: Nat) -> Real:
    return sum(L3(k, p) * Gx(q, p) for p in range(k + 1)) if q <= k else 0
assert psd(nb, lambda i, j: tw(i, j) * (kd(i, j) - sum(L3(j, q) * GxL(i, q) for q in range(j + 1))) if j <= i else 0)  # l3
# The six occupied orbitals are combinations of the sparse vectors 1 to 6.
def ox0(A: Nat, a: Nat) -> Real: ...
assert all(li(ls(a + 1) + i) < nb for a in range(6) for i in range(ll(a + 1)))  # ol
@table(6, nb)
def oraw(a: Nat, p: Nat) -> Real:
    return sum(lc(ls(a + 1) + i) if li(ls(a + 1) + i) == p else 0 for i in range(ll(a + 1)))
@table(6, nb)
def ov0(A: Nat, p: Nat) -> Real:
    return sum(ox0(A, a) * oraw(a, p) for a in range(6))
@table(6, 6)
def ogr(A: Nat, B: Nat) -> Real:
    return sum(ov0(A, p) * ov(p, q) * ov0(B, q) for p in range(nb) for q in range(nb))
@table(12, 6)
def ogs(m: Nat, j: Nat) -> Real:
    return (sum(ogs(2 * j + 1, l) * ogr(m // 2, l) for l in range(6)) if j < m // 2 else 0) if m % 2 == 0 else ((real(1) if j == m // 2 else 0) - sum(ogs(m - 1, k) * ogs(2 * k + 1, j) for k in range(m // 2))) / sqrt(ogr(m // 2, m // 2) - sum(ogs(m - 1, k) ** 2 for k in range(m // 2)))
assert all(0 < ogr(n, n) - sum(ogs(2 * n, k) ** 2 for k in range(n)) for n in range(6))  # og
@table(6, 6)
def ox(A: Nat, a: Nat) -> Real:
    return sum(ogs(2 * A + 1, l) * ox0(l, a) for l in range(6))
@table(6, nb)
def oc(A: Nat, p: Nat) -> Real:
    return sum(ox(A, a) * oraw(a, p) for a in range(6))
@table(6, nb)
def so(A: Nat, p: Nat) -> Real:
    return sum(oc(A, q) * ov(p, q) for q in range(nb))
@table(6, nb)
def tO(A: Nat, p: Nat) -> Real:
    return sum(oc(A, q) * kin(p, q) for q in range(nb))
@table(6, 6)
def too(A: Nat, B: Nat) -> Real:
    return sum(oc(A, p) * tO(B, p) for p in range(nb))
@table(6, nb)
def tob(A: Nat, p: Nat) -> Real:
    return 4.4 * oc(A, p) + sum(too(A, B) * oc(B, p) for B in range(6))
def Hd0(e: Nat, p: Nat, q: Nat) -> Real: ...
def Hd(e: Nat, p: Nat, q: Nat) -> Real:
    return Hd0(e, max(p, q), min(p, q))
@table(2, nb, nb)
def Bc(e: Nat, p: Nat, q: Nat) -> Real:
    return alp(e) * ov(p, q) + Gwx(p, q)
@table(2, nb, nb)
def Xc(e: Nat, p: Nat, k: Nat) -> Real:
    return sum(L3(k, q) * Bc(e, p, q) for q in range(k + 1))
@table(nb, nb)
def Xz(p: Nat, k: Nat) -> Real:
    return L3(k, p) if p <= k else 0
@table(nb, nb)
def Xzz0(p: Nat, q: Nat) -> Real:
    return sum(Xz(p, k) * Xz(q, k) for k in range(nb)) if q <= p else 0
def Xzz(p: Nat, q: Nat) -> Real:
    return Xzz0(max(p, q), min(p, q))
def Ecc(e: Nat, p: Nat, q: Nat) -> Real:
    return (1 - bet(e)) * kin(p, q) - vnuc(p, q) + Ww(p, q) - Wm(p, q) + (rho(e) + 4.4 * (1 - bet(e))) * ov(p, q) + ((tw(p, q) * sum(Xc(e, p, k) * Xc(e, q, k) for k in range(nb)) if q <= p else 0) - Gw(p, q)) / alp(e)
def Ecz(e: Nat, p: Nat, q: Nat) -> Real:
    return 2 * (bet(e) * sum((tO(A, p) + 2.2 * so(A, p)) * oc(A, q) for A in range(6)) - (rho(e) + 2.2 * (1 - bet(e))) * kd(p, q) - sum(Xc(e, p, k) * Xz(q, k) for k in range(nb)))
def Ezz(e: Nat, p: Nat, q: Nat) -> Real:
    return alp(e) * Xzz(p, q) - bet(e) * sum(oc(A, p) * tob(A, q) for A in range(6)) - Hd(e, p, q)
assert all(psd(nb + nb, lambda i, j: (Ecc(e, i, j) if j < nb else Ecz(e, i, j - nb)) if i < nb else 0 if j < nb else Ezz(e, i - nb, j - nb)) for e in range(2))  # one

# ---- Part 4: the short-range repulsion u >= 1/q is bounded below through trial functions Y, by u xi^2 >= 2 Y xi - q Y^2.
# Pair g of occupied orbitals has a domain of primitives, sparse rows, and explicitly correlated Gaussians.
def ha(g: Nat, d: Nat) -> Nat: ...
def nd(g: Nat) -> Nat: ...
def dom(g: Nat, i: Nat) -> Nat: ...
def ny(g: Nat) -> Nat: ...
def yl(g: Nat, i: Nat) -> Nat: ...
def lj(e: Nat) -> Nat: ...
def ne(g: Nat) -> Nat: ...
def ec(g: Nat, n: Nat) -> Real: ...
def ea(n: Nat) -> Real: ...
def eg(n: Nat) -> Real: ...
assert all(ny(g) <= nd(g) and all(dom(g, i) < nb for i in range(nd(g))) and all(0 < ea(n) and 0 < eg(n) for n in range(ne(g))) and all(yl(g, i) < NL() and all(lj(ls(yl(g, i)) + k) < nd(g) and li(ls(yl(g, i)) + k) == dom(g, lj(ls(yl(g, i)) + k)) for k in range(ll(yl(g, i)))) for i in range(ny(g))) for g in range(21))  # dom
def qfn(s: Real, d: Real) -> Real:
    f = cf(s, d)
    m = (d + s / 2) * f + s / sqrt(pi * s) * exp(-(d / s))
    return m + 0.0663 * ((d + 2.5 * s) * m - s * s / 2 * f) + 0.2583 * (d + 1.5 * s) + 0.01478 * (d * (d + 5 * s) + 3.75 * s * s) + 0.000972 * (d * d * (d + 10.5 * s) + s * s * (26.25 * d + 13.125 * s))
def qg(s: Real, g: Real, d: Real) -> Real:
    return nn(s + g, d) * qfn(s * g / (s + g), (g / (s + g)) ** 2 * d)
def da(g: Nat, p: Nat) -> Real:
    return n3(RR(ha(g, 0), 0) - po(p, 0), RR(ha(g, 0), 1) - po(p, 1), RR(ha(g, 0), 2) - po(p, 2))
@table(4, 18, nb)
def ew(g: Nat, n: Nat, p: Nat) -> Real:
    return nu(p) * nn(ea(n) + sg(p), da(g, p))
@table(18, nb)
def es(n: Nat, p: Nat) -> Real:
    return ea(n) * sg(p) / (ea(n) + sg(p))
@table(4, 18, nb, 3)
def epo(g: Nat, n: Nat, p: Nat, d: Nat) -> Real:
    return (sg(p) * RR(ha(g, 0), d) + ea(n) * po(p, d)) / (ea(n) + sg(p))
def edd(g: Nat, n: Nat, p: Nat, q: Nat) -> Real:
    return n3(epo(g, n, p, 0) - epo(g, n, q, 0), epo(g, n, p, 1) - epo(g, n, q, 1), epo(g, n, p, 2) - epo(g, n, q, 2))
def eqr(g: Nat, p: Nat, l: Nat) -> Real:
    return sum(ec(g, n) * sum(lc(ls(l) + i) * (ew(g, n, p) * ew(g, n, li(ls(l) + i)) * qg(es(n, p) + es(n, li(ls(l) + i)), eg(n), edd(g, n, p, li(ls(l) + i)))) for i in range(ll(l))) for n in range(ne(g)))
def eqq(g: Nat, h: Nat) -> Real:
    return sum(ec(g, n) * sum(ec(h, m) * (nn(ea(n) + ea(m), n3(RR(ha(g, 0), 0) - RR(ha(h, 0), 0), RR(ha(g, 0), 1) - RR(ha(h, 0), 1), RR(ha(g, 0), 2) - RR(ha(h, 0), 2))) ** 2 * nn(eg(n) + eg(m), 0) * qg(2 * (ea(n) * ea(m) / (ea(n) + ea(m))), eg(n) * eg(m) / (eg(n) + eg(m)), 0)) for m in range(ne(h))) for n in range(ne(g)))
# The kernel q between chi_p x vector_l and chi_q x vector_m, directly or after an exchange.
def qd(p: Nat, l: Nat, q: Nat, m: Nat) -> Real:
    return sum(lc(ls(l) + i) * pot(1, p, q, li(ls(l) + i), m) for i in range(ll(l)))
def qx(p: Nat, l: Nat, q: Nat, m: Nat) -> Real:
    return sum(lc(ls(l) + i) * pot(1, q, li(ls(l) + i), p, m) for i in range(ll(l)))
@table(NL())
def lu(l: Nat) -> Real:
    return sum(abs(lc(ls(l) + i)) * up(min(li(ls(l) + i), nb - 1)) for i in range(ll(l)))
def sgn(s: Nat) -> Real:
    return 1 if s == 0 else -1
@table(nb, nb, 6, 6)
def Jq(p: Nat, q: Nat, a: Nat, b: Nat) -> Real:
    return qd(p, a + 1, q, b + 1) if q <= p and a <= b else 0
@table(nb, nb, 6, 6)
def Kq(p: Nat, q: Nat, a: Nat, b: Nat) -> Real:
    return qx(p, a + 1, q, b + 1) if q <= p else 0
@table(2, nb, nb, 6, 6)
def Gq1(s: Nat, p: Nat, q: Nat, A: Nat, b: Nat) -> Real:
    return sum(ox(A, a) * (Jq(p, q, min(a, b), max(a, b)) + sgn(s) * Kq(p, q, a, b)) for a in range(6)) if q <= p else 0
def Gq2(s: Nat, p: Nat, q: Nat, A: Nat, B: Nat) -> Real:
    return sum(ox(B, b) * Gq1(s, p, q, A, b) for b in range(6))
@table(nb, 6, 21)
def Xd(p: Nat, a: Nat, g: Nat) -> Real:
    return sum(qd(p, a + 1, dom(g, i), yl(g, i)) for i in range(ny(g)))
@table(nb, 6, 21)
def Xx(p: Nat, a: Nat, g: Nat) -> Real:
    return sum(qx(p, a + 1, dom(g, i), yl(g, i)) for i in range(ny(g)))
@table(nb, 6, 21)
def Xe(p: Nat, a: Nat, g: Nat) -> Real:
    return eqr(g, p, a + 1)
@table(160, 21, 21)
def Yd(i: Nat, h: Nat, g: Nat) -> Real:
    return sum(qd(dom(h, i), yl(h, i), dom(g, j), yl(g, j)) for j in range(ny(g))) if i < ny(h) and g <= h else 0
@table(160, 21, 21)
def Yx(i: Nat, h: Nat, g: Nat) -> Real:
    return sum(qx(dom(h, i), yl(h, i), dom(g, j), yl(g, j)) for j in range(ny(g))) if i < ny(h) and g <= h else 0
@table(21, 21)
def Ye(h: Nat, g: Nat) -> Real:
    return sum(eqr(g, dom(h, i), yl(h, i)) for i in range(ny(h)))
def YY(s: Nat, h: Nat, g: Nat) -> Real:
    return sum(Yd(i, h, g) + sgn(s) * Yx(i, h, g) for i in range(ny(h))) + (1 + sgn(s)) * (Ye(h, g) + Ye(g, h) + eqq(h, g))
@table(21)
def Vy(g: Nat) -> Real:
    return sum(up(dom(g, i)) * lu(yl(g, i)) for i in range(ny(g)))
@table(6, nb)
def Vo(A: Nat, p: Nat) -> Real:
    return sum(abs(ox(A, a)) * (up(p) * lu(a + 1)) for a in range(6))
def Cm(A: Nat, p: Nat, k: Nat) -> Real: ...
def Lm(A: Nat, k: Nat, p: Nat) -> Real: ...
@table(7, nb, nb)
def Nm0(A: Nat, p: Nat, q: Nat) -> Real:
    return ov(p, q) if A == 6 else sum(Cm(A, p, k) * Cm(A, q, k) for k in range(q + 1)) if q <= p else 0
def Nm(A: Nat, p: Nat, q: Nat) -> Real:
    return Nm0(A, max(p, q), min(p, q))
@table(7, nb, nb)
def NmL(A: Nat, k: Nat, q: Nat) -> Real:
    return sum(Lm(A, k, p) * Nm(A, q, p) for p in range(k + 1)) if q <= k else 0
assert all(psd(nb, lambda i, j: tw(i, j) * (kd(i, j) - sum(Lm(A, j, q) * NmL(A, i, q) for q in range(j + 1))) if j <= i else 0) for A in range(7))  # lm
def yo(g: Nat, d: Nat, A: Nat, p: Nat) -> Real: ...
def Zd(d: Nat, g: Nat, h: Nat) -> Real: ...
def wd(g: Nat) -> Real:
    return 0.5 if g < 6 else 1
def uu(g: Nat, d: Nat, A: Nat, p: Nat) -> Real:
    return wd(g) * kd(ha(g, 1 - d), A) * so(ha(g, d), p)
@table(2, 21, 6, nb)
def ys(s: Nat, g: Nat, A: Nat, p: Nat) -> Real:
    return yo(g, 0, A, p) + sgn(s) * yo(g, 1, A, p)
@table(2, 21, 6, nb)
def us(s: Nat, g: Nat, A: Nat, p: Nat) -> Real:
    return uu(g, 0, A, p) + sgn(s) * uu(g, 1, A, p)
@table(2, 21, 6, nb)
def nys(s: Nat, g: Nat, A: Nat, p: Nat) -> Real:
    return sum(ys(s, g, A, q) * Nm(A, p, q) for q in range(nb))
Vys = sum(Vy(g) for g in range(21))
def Qoo(s: Nat, A: Nat, p: Nat, B: Nat, q: Nat) -> Real:
    return (Nm(A, p, q) - 0.0000000192 * nb * Vo(A, p) ** 2 * kd(p, q) if A == B else 0) - (Gq2(s, p, q, A, B) if q <= p else Gq2(s, q, p, B, A))
def Qoy(s: Nat, A: Nat, p: Nat, g: Nat) -> Real:
    return 2 * (us(s, g, A, p) - nys(s, g, A, p) - sum(ox(A, a) * (Xd(p, a, g) + sgn(s) * Xx(p, a, g) + (1 + sgn(s)) * Xe(p, a, g)) for a in range(6)))
def Qyy(s: Nat, g: Nat, h: Nat) -> Real:
    return Zd(0, g, h) + sgn(s) * Zd(1, g, h) + sum(ys(s, g, A, p) * (nys(s, h, A, p) - 2 * us(s, h, A, p)) for A in range(6) for p in range(nb)) - YY(s, max(g, h), min(g, h)) - 0.0000000032 / 3 * Vys * Vy(g) * kd(g, h)
assert all(psd(nb * 6 + 21, lambda i, j: (Qoo(s, i // nb, i % nb, j // nb, j % nb) if j < nb * 6 else Qoy(s, i // nb, i % nb, j - nb * 6)) if i < nb * 6 else 0 if j < nb * 6 else Qyy(s, i - nb * 6, j - nb * 6)) for s in range(2))  # two

# ---- Part 5: the terms that create particles, expanded in a dictionary fv, and the sizes of what is left.
def ind(g: Nat, d: Nat, A: Nat, B: Nat) -> Real:
    return kd(ha(g, d), A) * kd(ha(g, 1 - d), B)
def nop() -> Nat: ...
assert all(ha(g, d) < 6 and (ha(g, d) == g if g < 6 else ne(g) == 0) for g in range(21) for d in range(2)) and all(sum(wd(g) * ind(g, d, A, B) for g in range(21) for d in range(2)) == 1 for A in range(6) for B in range(6))  # ha
assert nop() <= nb and all(p < nop() or oc(A, p) == 0 for A in range(6) for p in range(nb))  # nop
def gam(e: Nat) -> Real: ...
def ho(A: Nat, B: Nat) -> Real: ...
@table(2, 6, nb)
def Hs(e: Nat, A: Nat, p: Nat) -> Real:
    return sum(so(A, q) * Hd(e, p, q) for q in range(nb))
assert all(0 < gam(e) and psd(6, lambda A, B: sum(so(A, p) * Hs(e, B, p) for p in range(nb)) + (rho(e) - 1 / gam(e)) * kd(A, B) - ho(A, B)) for e in range(2))  # ho
def lmd(g: Nat, d: Nat) -> Real:
    return 0.5 if g < 6 else 1 - real(d)
@table(21, 160, 160)
def Ym0(g: Nat, i: Nat, j: Nat) -> Real:
    return sum(lc(ls(yl(g, i)) + k) if lj(ls(yl(g, i)) + k) == j else 0 for k in range(ll(yl(g, i)))) if i < ny(g) else 0
def Ym(g: Nat, d: Nat, i: Nat, j: Nat) -> Real:
    return lmd(g, d) * Ym0(g, i, j) + lmd(g, 1 - d) * Ym0(g, j, i)
@table(nb, 21, nop())
def eso(p: Nat, g: Nat, q: Nat) -> Real:
    return sum(ec(g, n) * (ew(g, n, p) * ew(g, n, q) * nn(es(n, p) + es(n, q) + eg(n), edd(g, n, p, q))) for n in range(ne(g)))
@table(21, 6, nb)
def esc(g: Nat, C: Nat, p: Nat) -> Real:
    return sum(oc(C, q) * eso(p, g, q) for q in range(nop()))
@table(4, 18, nop())
def rw(g: Nat, n: Nat, p: Nat) -> Real:
    return ec(g, n) * ew(g, n, p) * nn(ea(n) + (es(n, p) + eg(n)), n3(RR(ha(g, 0), 0) - epo(g, n, p, 0), RR(ha(g, 0), 1) - epo(g, n, p, 1), RR(ha(g, 0), 2) - epo(g, n, p, 2)))
@table(18, nop())
def rs(n: Nat, p: Nat) -> Real:
    return ea(n) * (es(n, p) + eg(n)) / (ea(n) + (es(n, p) + eg(n)))
@table(4, 18, nop(), 3)
def rp(g: Nat, n: Nat, p: Nat, d: Nat) -> Real:
    return ((es(n, p) + eg(n)) * RR(ha(g, 0), d) + ea(n) * epo(g, n, p, d)) / (ea(n) + (es(n, p) + eg(n)))
@table(21, nop(), nop())
def rrq(g: Nat, p: Nat, q: Nat) -> Real:
    return sum(rw(g, n, p) * nn(rs(n, p) + rs(m, q), n3(rp(g, n, p, 0) - rp(g, m, q, 0), rp(g, n, p, 1) - rp(g, m, q, 1), rp(g, n, p, 2) - rp(g, m, q, 2))) * rw(g, m, q) for n in range(ne(g)) for m in range(ne(g)))
@table(21, 2, 6, 6)
def yoo(g: Nat, d: Nat, A: Nat, C: Nat) -> Real:
    return sum(yo(g, d, A, p) * so(C, p) for p in range(nb))
@table(21, 2, 6, nb)
def rc(g: Nat, d: Nat, C: Nat, p: Nat) -> Real:
    return sum(sum(so(C, dom(g, j)) * Ym(g, d, i, j) for j in range(nd(g))) if dom(g, i) == p else 0 for i in range(nd(g))) + yo(g, d, C, p) + sum(yoo(g, 1 - d, A, C) * oc(A, p) for A in range(6))
@table(21, 2, 6, 6)
def Koo(g: Nat, d: Nat, C: Nat, D: Nat) -> Real:
    return sum(so(C, p) * rc(g, d, D, p) for p in range(nb)) + sum(oc(C, p) * esc(g, D, p) for p in range(nb))
@table(6, 6, 6, 6)
def Z0(A: Nat, B: Nat, C: Nat, D: Nat) -> Real:
    return sum(ind(g, d, A, B) * (2 * Koo(g, d, C, D) - sum(Zd(0 if d == e else 1, g, h) * ind(h, e, C, D) for h in range(21) for e in range(2))) for g in range(21) for d in range(2))
@table(6, 6, 6, 6)
def Zh(A: Nat, B: Nat, C: Nat, D: Nat) -> Real:
    return (Z0(A, B, C, D) + Z0(C, D, A, B) + (Z0(B, A, D, C) + Z0(D, C, B, A))) / 8
def nf(g: Nat) -> Nat: ...
def nx(g: Nat) -> Nat: ...
def fd(g: Nat, n: Nat, i: Nat) -> Real: ...
def fx(g: Nat, n: Nat, p: Nat) -> Real: ...
def vd(g: Nat, n: Nat, d: Nat, i: Nat) -> Real: ...
def rh(g: Nat, n: Nat, d: Nat, C: Nat) -> Real: ...
def Dl(g: Nat, i: Nat, j: Nat) -> Real: ...
@table(21, 160, nb)
def fv(g: Nat, n: Nat, p: Nat) -> Real:
    return sum(fd(g, n, i) if dom(g, i) == p else 0 for i in range(nd(g))) if n < nf(g) else fx(g, n - nf(g), p) if n < nf(g) + nx(g) else 0
def kap0(g: Nat, t: Nat) -> Real: ...
def ft(g: Nat, n: Nat) -> Nat: ...
def kap(g: Nat, n: Nat) -> Real:
    return kap0(g, ft(g, n)) if g < 6 else 0
@table(21, nb)
def gv(g: Nat, p: Nat) -> Real:
    return sum(sum(kap(g, n) * (rh(g, n, 0, ha(g, 0)) + rh(g, n, 1, ha(g, 0))) * (vd(g, n, 0, i) + vd(g, n, 1, i)) for n in range(nf(g))) if dom(g, i) == p else 0 for i in range(nd(g)))
def ru(g: Nat, d: Nat, C: Nat, p: Nat) -> Real:
    return rc(g, d, C, p) + kd(C, ha(g, 0)) / 2 * gv(g, p)
@table(6, nb)
def rc0(A: Nat, p: Nat) -> Real:
    return Hs(0, A, p) + sum(2 * kd(ha(g, d), A) * ru(g, d, ha(g, 1 - d), p) - kd(ha(g, 1 - d), A) * ru(g, d, ha(g, d), p) for g in range(21) for d in range(2))
@table(21, 2, 8, nb)
def rem(g: Nat, d: Nat, C: Nat, p: Nat) -> Real:
    return (ru(g, d, C, p) if C < 6 else rc0(g, p) / 4 if g < 6 else 0) + -4 * kd(C, ha(g, 0)) * (rc0(g, p) / 4 if g < 6 else 0) - sum(rh(g, n, d, C) * fv(g, n, p) for n in range(nf(g) + nx(g)))
def rnorm(g: Nat, d: Nat, C: Nat, D: Nat, t: Real) -> Real:
    return sum(rem(g, d, C, p) * sum(rem(g, d, C, q) * ov(p, q) for q in range(nb)) for p in range(nb)) + 2 * t * sum(rem(g, d, C, p) * esc(g, D, p) for p in range(nb)) + t ** 2 * sum(oc(D, p) * rrq(g, p, q) * oc(D, q) for p in range(nop()) for q in range(nop())) - sum((sum(so(A, p) * rem(g, d, C, p) for p in range(nb)) + t * sum(oc(A, p) * esc(g, D, p) for p in range(nb))) ** 2 for A in range(6))
@table(21, 2, 8)
def dlt(g: Nat, d: Nat, C: Nat) -> Real:
    return sqrt(rnorm(g, d, C, C if C < 6 else ha(g, 0), (1 if C < 6 else 0.5) - 2 * kd(C, ha(g, 0))))
@table(21, 2, 160, 160)
def Fm(g: Nat, d: Nat, i: Nat, j: Nat) -> Real:
    return sum(fd(g, n, i) * vd(g, n, d, j) for n in range(nf(g)))
@table(21, 2, 160, 160)
def Dm(g: Nat, d: Nat, i: Nat, j: Nat) -> Real:
    return (Ym(g, d, i, j) - Fm(g, d, i, j) - Fm(g, 1 - d, j, i)) / 2 + (Dl(g, i, j) - Dl(g, j, i))
def ety(n: Nat) -> Real:
    return ea(n) * (ea(n) + eg(n)) / (ea(n) + (ea(n) + eg(n)))
def emu(n: Nat) -> Real:
    return ea(n) / (ea(n) + eg(n))
def ewt(g: Nat, n: Nat) -> Real:
    return ec(g, n) * nn(ea(n) + (ea(n) + eg(n)), 0)
def epd(g: Nat, n: Nat, p: Nat, q: Nat, d: Nat) -> Real:
    return po(p, d) - RR(ha(g, 0), d) - emu(n) * ety(n) / (sg(q) + ety(n)) * (po(q, d) - RR(ha(g, 0), d))
def epe(g: Nat, p: Nat, q: Nat) -> Real:
    return sum(ewt(g, n) * (nu(p) * nu(q) * (nn(sg(q) + ety(n), da(g, q)) * cf(sg(p) + eg(n) * emu(n) + emu(n) ** 2 * (sg(q) * ety(n) / (sg(q) + ety(n))), n3(epd(g, n, p, q, 0), epd(g, n, p, q, 1), epd(g, n, p, q, 2))))) for n in range(ne(g)))
def eee(g: Nat) -> Real:
    return sum(ewt(g, n) * ewt(g, m) * (nn(ety(n) + ety(m), 0) * cf(eg(n) * emu(n) + eg(m) * emu(m) + (emu(n) - emu(m)) ** 2 * (ety(n) * ety(m) / (ety(n) + ety(m))), 0)) for n in range(ne(g)) for m in range(ne(g)))
@table(21, 2)
def WT(g: Nat, d: Nat) -> Real:
    return (sum(sum(Dm(g, d, i, j) * Dxx(dom(g, i), dom(g, k)) for i in range(nd(g))) * sum(Dm(g, d, k, l) * ov(dom(g, j), dom(g, l)) for l in range(nd(g))) for j in range(nd(g)) for k in range(nd(g))) + sum(Dm(g, d, i, j) * epe(g, dom(g, i), dom(g, j)) for i in range(nd(g)) for j in range(nd(g))) + eee(g) / 4) / (2 * pi)
def mrg(x: Real, y: Real, d: Nat, s: Nat) -> Real:
    return (x - y if d == 0 else 0) if s == 1 else x if d == 0 else y
@table(21, 160, 2, 2, 160)
def vm(g: Nat, n: Nat, d: Nat, s: Nat, i: Nat) -> Real:
    return mrg(vd(g, n, 0, i), vd(g, n, 1, i), d, s)
@table(21, 160, 2, 2, 8)
def cc(g: Nat, n: Nat, d: Nat, s: Nat, C: Nat) -> Real:
    return (sqrt(sum(vm(g, n, d, s, i) * sum(vm(g, n, d, s, j) * ov(dom(g, i), dom(g, j)) for j in range(nd(g))) for i in range(nd(g))) - sum(sum(vm(g, n, d, s, i) * so(A, dom(g, i)) for i in range(nd(g))) ** 2 for A in range(6))) if n < nf(g) else 0) if C == 6 else abs(rh(g, n, d, C) if C == 7 else mrg(rh(g, n, 0, C), rh(g, n, 1, C), d, s))

# ---- Part 6: for each class of occupations, the one-particle operator dominates the dictionary.
def NC() -> Nat: ...
def cn(c: Nat, A: Nat) -> Real: ...
def cx(c: Nat, e: Nat) -> Real: ...
def cth(c: Nat, g: Nat, t: Nat) -> Real: ...
def nt(g: Nat) -> Nat: ...
@table(2, nb, nb)
def Hv(e: Nat, p: Nat, q: Nat) -> Real:
    return Hd(e, p, q) - gam(e) * sum((Hs(e, A, p) - Hs(0, A, p)) * (Hs(e, A, q) - Hs(0, A, q)) for A in range(6)) + 10000000000 * sum(oc(A, p) * oc(A, q) for A in range(6))
@table(7, nb, nb)
def Lt(A: Nat, p: Nat, k: Nat) -> Real:
    return Lm(A, k, p) if p <= k else 0
@table(nb, nb, 7)
def Mm(p: Nat, q: Nat, A: Nat) -> Real:
    return tw(p, q) * sum(Lt(A, p, p + k) * Lt(A, q, p + k) for k in range(nb - p)) if q <= p else 0
@table(nb, nb, 21, 4)
def GM(p: Nat, q: Nat, g: Nat, t: Nat) -> Real:
    return (tw(p, q) * sum(fv(g, n, p) * fv(g, n, q) if ft(g, n) == t else 0 for n in range(nf(g) + nx(g))) if q <= p else 0) if t < nt(g) else 0
assert all(ft(g, n) < nt(g) for g in range(21) for n in range(nf(g) + nx(g)))  # ft
assert all(0 <= cn(c, 6) and 0 <= cx(c, 0) and 0 <= cx(c, 1) and cx(c, 0) + cx(c, 1) == 1 and psd(nb, lambda p, q: sum(cx(c, e) * Hv(e, p, q) for e in range(2)) + (sum(cn(c, A) * Mm(p, q, A) for A in range(7)) - sum(cth(c, g, t) * GM(p, q, g, t) for g in range(21) for t in range(nt(g))) if q <= p else 0)) for c in range(NC()))  # cls

# ---- Part 7: the 4096 configurations of holes, with a positive weight om on each.
def cl(T: Nat, k: Nat) -> Nat: ...
def om(T: Nat) -> Real: ...
@table(4096, 6, 2)
def bt(T: Nat, A: Nat, s: Nat) -> Nat:
    return T // 2 ** (2 * A + s) % 2
@table(4096, 6, 2)
def fp(T: Nat, A: Nat, s: Nat) -> Nat:
    return T - 2 ** (2 * A + s) if bt(T, A, s) == 1 else T + 2 ** (2 * A + s)
def ocn(T: Nat, A: Nat) -> Real:
    return sum(0 if bt(T, A, s) == 1 else real(1) for s in range(2))
def cmu(c: Nat) -> Real:
    return cx(c, 0) * rho(0) + cx(c, 1) * rho(1) - cn(c, 6)
def cbe(c: Nat) -> Real:
    return cx(c, 0) * bet(0) + cx(c, 1) * bet(1)
def smu(T: Nat) -> Real:
    return (cmu(cl(T, 0)) + cmu(cl(T, 1))) / 2
def sbe(T: Nat) -> Real:
    return (cbe(cl(T, 0)) + cbe(cl(T, 1))) / 2
@table(4096, 21, 4)
def sth(T: Nat, g: Nat, t: Nat) -> Real:
    return (cth(cl(T, 0), g, t) + cth(cl(T, 1), g, t)) / 2
assert all(0 < om(T) and 0 < sbe(T) and cl(T, 0) < NC() and cl(T, 1) < NC() and all(ocn(T, A) == (cn(cl(T, 0), A) + cn(cl(T, 1), A)) / 2 for A in range(6)) and all(0 < sth(T, g, t) for g in range(21) for t in range(nt(g))) for T in range(4096))  # sec
assert all(0 <= kap(g, n) and kap(g, n) * sth(T, g, ft(g, n)) <= 1 for T in range(4096) for g in range(21) for n in range(nf(g) + nx(g)))  # kap
def mv1(C: Nat, t: Nat, T: Nat) -> Real:
    return 0 if bt(T, C, t) == 1 else om(fp(T, C, t))
def mv2(A: Nat, s: Nat, C: Nat, t: Nat, T: Nat) -> Real:
    return (mv1(C, t, fp(T, A, s)) if C < 6 else om(fp(T, A, s))) if bt(T, A, s) == 1 else 0
@table(4096, 2, 21, 2, 2, 8)
def mvo(T: Nat, s: Nat, g: Nat, d: Nat, t: Nat, C: Nat) -> Real:
    return mv2(ha(g, d), s, C, t, T) if C == 7 else mv2(ha(g, d), s, C, t, fp(T, ha(g, 1 - d), t)) if bt(T, ha(g, 1 - d), t) == 1 else 0
@table(21, 2, 8)
def cT(g: Nat, d: Nat, C: Nat) -> Real:
    return sqrt(WT(g, d)) if C == 6 else 0
def cD(g: Nat, d: Nat, C: Nat) -> Real:
    return 0 if C == 6 else dlt(g, d, C)
@table(4096, 2, 21, 160)
def zF(T: Nat, s: Nat, g: Nat, n: Nat) -> Real:
    return sum(cc(g, n, d, 1 if t == s else 0, C) * mvo(T, s, g, d, t, C) for d in range(2) for t in range(2) for C in range(8)) / sth(T, g, ft(g, n)) if n < nf(g) + nx(g) else 0
def msk(g: Nat, s: Nat, C: Nat) -> Nat:
    return 2 if s == 1 else 0 if C == 6 else 1 if C == ha(g, 0) else 2
@table(4096, 2, 6, 160, 2)
def zK(T: Nat, s: Nat, g: Nat, n: Nat, k: Nat) -> Real:
    return kap(g, n) * sum((cc(g, n, d, 1 if t == s else 0, C) if msk(g, 1 if t == s else 0, C) == k else 0) * mvo(T, s, g, d, t, C) for d in range(2) for t in range(2) for C in range(8)) if n < nf(g) + nx(g) else 0
@table(4096, 2)
def zT(T: Nat, s: Nat) -> Real:
    return sum(cT(g, d, C) * mvo(T, s, g, d, t, C) for g in range(21) for d in range(2) for t in range(2) for C in range(8)) / sbe(T)
@table(4096, 2, 21, 2, 2, 8)
def uF(T: Nat, s: Nat, g: Nat, d: Nat, t: Nat, C: Nat) -> Real:
    return sum((zF(T, s, g, n) - zK(T, s, g, n, 1 - msk(g, 1 if t == s else 0, C)) if g < 6 and msk(g, 1 if t == s else 0, C) < 2 else zF(T, s, g, n)) * cc(g, n, d, 1 if t == s else 0, C) for n in range(nf(g) + nx(g))) + zT(T, s) * cT(g, d, C) + om(T) * cD(g, d, C)
def ad1(T: Nat, s: Nat, g: Nat, d: Nat, t: Nat, C: Nat) -> Real:
    return uF(T, s, g, d, t, C) if C == 7 else 0 if bt(T, ha(g, 1 - d), t) == 1 else uF(fp(T, ha(g, 1 - d), t), s, g, d, t, C)
def ad2(T: Nat, s: Nat, g: Nat, d: Nat, t: Nat, C: Nat) -> Real:
    return 0 if bt(T, ha(g, d), s) == 1 else ad1(fp(T, ha(g, d), s), s, g, d, t, C)
def ad3(T: Nat, s: Nat, g: Nat, d: Nat, t: Nat, C: Nat) -> Real:
    return (ad2(fp(T, C, t), s, g, d, t, C) if bt(T, C, t) == 1 else 0) if C < 6 else ad2(T, s, g, d, t, C)
@table(6, 6)
def Fh(X: Nat, Y: Nat) -> Real:
    return ho(X, Y) + sum(2 * Zh(A, X, A, Y) + 2 * Zh(X, A, Y, A) - Zh(A, X, Y, A) - Zh(X, A, A, Y) for A in range(6))
def hc1(A: Nat, B: Nat) -> Real:
    return -Fh(A, B) if A == B else -abs(-Fh(A, B))
def hc2(A: Nat, B: Nat, C: Nat, D: Nat) -> Real:
    return Zh(A, B, C, D) if A == C and B == D else -abs(Zh(A, B, C, D))
def hp1(T: Nat, s: Nat, A: Nat, B: Nat) -> Real:
    return mv1(A, s, fp(T, B, s)) if bt(T, B, s) == 1 else 0
def hp2(T: Nat, s: Nat, t: Nat, A: Nat, B: Nat) -> Real:
    return 0 if bt(T, B, t) == 1 else mv1(A, s, fp(T, B, t))
def hp3(T: Nat, s: Nat, t: Nat, A: Nat, B: Nat, D: Nat) -> Real:
    return hp2(fp(T, D, t), s, t, A, B) if bt(T, D, t) == 1 else 0
def hp4(T: Nat, s: Nat, t: Nat, A: Nat, B: Nat, C: Nat, D: Nat) -> Real:
    return hp3(fp(T, C, s), s, t, A, B, D) if bt(T, C, s) == 1 else 0
ew0 = enn - 6 * gsum(22, 2, 0) - 2 * sum(gsum(22, 2, n3(RR(A, 0) - RR(B, 0), RR(A, 1) - RR(B, 1), RR(A, 2) - RR(B, 2))) for A in range(6) for B in range(6))
eh0 = sum(2 * ho(A, A) + sum(4 * Zh(A, B, A, B) - 2 * Zh(A, B, B, A) for B in range(6)) for A in range(6))
@table(4096)
def loc(T: Nat) -> Real:
    return (eh0 + smu(T) * (12 - sum(ocn(T, A) for A in range(6)))) * om(T) + sum((hc1(A, B) + hc1(B, A)) / 2 * hp1(T, s, A, B) for s in range(2) for A in range(6) for B in range(6)) + sum((hc2(A, B, C, D) + hc2(C, D, A, B)) / 2 * hp4(T, s, t, A, B, C, D) for s in range(2) for t in range(2) for A in range(6) for B in range(6) for C in range(6) for D in range(6)) - sum(ad3(T, s, g, d, t, C) + cD(g, d, C) * mvo(T, s, g, d, t, C) for s in range(2) for g in range(21) for d in range(2) for t in range(2) for C in range(8))
assert all((-31.52 - ew0) * om(T) <= loc(T) for T in range(4096))  # fin
```

## Proof

Comments that start with `-->` or `/->` are Lean's own output: what is new in the first goal and its hypotheses before the next tactic, apart from very long entries. In them, … is a subterm that hasn't changed since that goal or hypothesis was last shown.

```lean
-- Left out here: 6 repetitive declarations (FA_, FU_, FB_, …, FE_).
open MeasureTheory
noncomputable section
namespace Fk
open Finset
open scoped RealInnerProductSpace
variable {ι : Type} [Fintype ι] [DecidableEq ι]

abbrev F (ι : Type) := EuclideanSpace ℝ (Finset ι)

def ep (i j : ι) : ℝ := if Fintype.equivFin ι j < Fintype.equivFin ι i then -1 else 1
def sg (i : ι) (S : Finset ι) : ℝ := ∏ j ∈ S, ep i j
lemma ep_self (i : ι) : ep i i = 1 := by simp [ep]
lemma ep_sq (i j : ι) : ep i j * ep i j = 1 := by unfold ep; split_ifs <;> simp
lemma ep_swap {i j : ι} (h : i ≠ j) : ep j i = - ep i j := by
  have := (Fintype.equivFin ι).injective.ne h
  unfold ep; split_ifs <;> first | (exfalso; omega) | simp
lemma sg_sq (i : ι) (S) : sg i S * sg i S = 1 := by simp [sg, ← prod_mul_distrib, ep_sq]
lemma sg_ins (i : ι) {j S} (h : j ∉ S) : sg i (insert j S) = ep i j * sg i S := prod_insert h
lemma sg_er (i : ι) (S : Finset ι) : sg i (S.erase i) = sg i S := prod_erase _ (ep_self i)

def a (i : ι) : F ι →ₗ[ℝ] F ι where
  toFun x := WithLp.toLp 2 fun S => if i ∈ S then 0 else sg i S * x (insert i S)
  map_add' x y := by ext S; simp; split_ifs <;> ring
  map_smul' c x := by ext S; simp; split_ifs <;> ring
def b (i : ι) : F ι →ₗ[ℝ] F ι where
  toFun x := WithLp.toLp 2 fun S => if i ∈ S then sg i S * x (S.erase i) else 0
  map_add' x y := by ext S; simp; split_ifs <;> ring
  map_smul' c x := by ext S; simp; split_ifs <;> ring
lemma a_ap (i : ι) (x : F ι) (S) : a i x S = if i ∈ S then 0 else sg i S * x (insert i S) := rfl
lemma b_ap (i : ι) (x : F ι) (S) : b i x S = if i ∈ S then sg i S * x (S.erase i) else 0 := rfl
lemma inn (x y : F ι) : ⟪x, y⟫ = ∑ S, x S * y S := by simp [PiLp.inner_apply, mul_comm]

lemma adj (i : ι) (x y : F ι) : ⟪b i x, y⟫ = ⟪x, a i y⟫ := by
  rw [inn, inn]
  have hi : Function.Involutive fun S : Finset ι => if i ∈ S then S.erase i else insert i S := by
    intro S; by_cases h : i ∈ S <;> simp [h]
  refine Fintype.sum_bijective _ hi.bijective _ _ fun S => ?_
  by_cases h : i ∈ S <;> simp [h, a_ap, b_ap, sg_er]; ring
lemma adj' (i : ι) (x y : F ι) : ⟪x, b i y⟫ = ⟪a i x, y⟫ := by
  rw [real_inner_comm, adj, real_inner_comm]

lemma aa (i j : ι) (x : F ι) : a i (a j x) = - a j (a i x) := by
  ext S
  by_cases h : i = j
  · simp [h, a_ap]
  by_cases hi : i ∈ S <;> by_cases hj : j ∈ S <;> simp [a_ap, hi, hj, h, Ne.symm h, sg_ins]
  rw [ep_swap h, insert_comm]; ring
lemma bb (i j : ι) (x : F ι) : b i (b j x) = - b j (b i x) :=
  ext_inner_right ℝ fun y => by simp only [inner_neg_left, adj, aa j i, inner_neg_right]
lemma ab (i j : ι) (x : F ι) : a i (b j x) = (if i = j then x else 0) - b j (a i x) := …  -- left out, as it's proved elsewhere

def vac : F ι := WithLp.toLp 2 fun S => if S = ∅ then 1 else 0
lemma a_vac (i : ι) : a i vac = 0 := by ext S; /-> S : Finset ι  ⊢ ((a i) vac).ofLp S = WithLp.ofLp 0 S -/ simp [a_ap, vac]
lemma vac_vac : ⟪(vac : F ι), vac⟫ = 1 := by rw [inn]; /-> ⊢ ∑ S, vac.ofLp S * vac.ofLp S = 1 -/ simp [vac]
lemma eq_vac (x : F ι) (h : ∀ i, a i x = 0) : ⟪vac, x⟫ • vac = x := by
  ext S
  --> S : Finset ι  ⊢ (⟪vac, x⟫ • vac).ofLp S = x.ofLp S
  rcases S.eq_empty_or_nonempty with rfl | ⟨i, hi⟩
  --> ⊢ (⟪vac, x⟫ • vac).ofLp ∅ = x.ofLp ∅
  · simp [inn, vac]
  --> i : ι;  hi : i ∈ S
  have h1 := congrArg (fun y : F ι => sg i S * y (S.erase i)) (h i)
  --> h1 : sg i S * ((a i) x).ofLp (S.erase i) = sg i S * WithLp.ofLp 0 (S.erase i)
  simp only [a_ap, notMem_erase, if_false, sg_er, ← mul_assoc, sg_sq, insert_erase hi] at h1
  --> h1 : 1 * x.ofLp S = sg i S * WithLp.ofLp 0 (S.erase i)
  simp at h1
  --> h1 : x.ofLp S = 0
  simp [vac, ne_empty_of_mem hi, h1]

def ket : {n : ℕ} → (Fin n → ι) → F ι
  | 0, _ => vac
  | _+1, l => b (l 0) (ket fun i => l i.succ)

lemma a_ket (m : ι) : ∀ {n} (l : Fin (n+1) → ι), a m (ket l) =
    ∑ j : Fin (n+1), ((-1:ℝ) ^ (j:ℕ) * if m = l j then 1 else 0) • ket fun i => l (j.succAbove i)
  | 0, l => by simp [ket, ab, a_vac]
  | n+1, l => by
    --> ⊢ (a m) (ket l) = ∑ j, ((-1) ^ ↑j * if m = l j then 1 else 0) • ket fun i => l (j.succAbove i)
    rw [ket, ab, a_ket, Fin.sum_univ_succ (n := n+1), sub_eq_add_neg, map_sum, ← sum_neg_distrib]
    --> ⊢ (if m = l 0 then ket fun i => l i.succ else 0) + ∑ x, -(b (l 0)) (((-1) ^ ↑x * if m = l x.succ then 1 else 0) • ket fun i => l (x.succAbove i).succ) = (((-1) ^ ↑0 * if m = l 0 then 1 else 0) • ket fun i => l (Fin.succAbove 0 i)) + ∑ i, ((-1) ^ ↑i.succ * if m = l i.succ then 1 else 0) • ket fun i_1 => l (i.succ.succAbove i_1)
    congr 1
    --> ⊢ … = … • ket fun i => l (Fin.succAbove 0 i)
    · simp
    --> ⊢ ∑ x, -(b (l 0)) (((-1) ^ ↑x * if m = l x.succ then 1 else 0) • ket fun i => l (x.succAbove i).succ) = ∑ i, ((-1) ^ ↑i.succ * if m = l i.succ then 1 else 0) • ket fun i_1 => l (i.succ.succAbove i_1)
    refine sum_congr rfl fun j _ => ?_
    --> j : Fin (n + 1);  x✝ : j ∈ univ
    --> ⊢ -(b (l 0)) (((-1) ^ ↑j * if m = l j.succ then 1 else 0) • ket fun i => l (j.succAbove i).succ) = ((-1) ^ ↑j.succ * if m = l j.succ then 1 else 0) • ket fun i => l (j.succ.succAbove i)
    rw [map_smul, ← neg_smul]
    --> ⊢ -… • (b (l 0)) (ket fun i => l (j.succAbove i).succ) = …
    congr 1
    --> ⊢ -((-1) ^ ↑j * if m = l j.succ then 1 else 0) = (-1) ^ ↑j.succ * if m = l j.succ then 1 else 0
    · simp only [Fin.val_succ, pow_succ]; /-> ⊢ -((-1) ^ ↑j * if m = l j.succ then 1 else 0) = (-1) ^ ↑j * -1 * if m = l j.succ then 1 else 0 -/ ring
    --> ⊢ (b (l 0)) (ket fun i => l (j.succAbove i).succ) = ket fun i => l (j.succ.succAbove i)
    · simp [ket]

lemma ket_det : ∀ {n} (l l' : Fin n → ι), ⟪ket l, ket l'⟫ =
    (Matrix.of fun i j => if l i = l' j then (1:ℝ) else 0).det
  | 0, l, l' => by rw [ket, ket, vac_vac]; /-> ⊢ 1 = (Matrix.of fun i j => if l i = l' j then 1 else 0).det -/ simp
  | n+1, l, l' => by
    --> ⊢ ⟪ket l, ket l'⟫ = (Matrix.of fun i j => if l i = l' j then 1 else 0).det
    rw [ket, adj, a_ket, inner_sum, Matrix.det_succ_row_zero]
    --> ⊢ ∑ i, ⟪ket fun i => l i.succ, ((-1) ^ ↑i * if l 0 = l' i then 1 else 0) • ket fun i_1 => l' (i.succAbove i_1)⟫ = ∑ j, (-1) ^ ↑j * Matrix.of (fun i j => if l i = l' j then 1 else 0) 0 j * (….submatrix Fin.succ j.succAbove).det
    refine sum_congr rfl fun j _ => ?_
    --> j : Fin (n + 1);  x✝ : j ∈ univ
    --> ⊢ ⟪ket fun i => l i.succ, ((-1) ^ ↑j * if l 0 = l' j then 1 else 0) • ket fun i => l' (j.succAbove i)⟫ = …
    rw [inner_smul_right, ket_det]; /-> ⊢ … * (Matrix.of fun i j_1 => if l i.succ = l' (j.succAbove j_1) then 1 else 0).det = … -/ rfl

variable {κ : Type} [Fintype κ] [DecidableEq κ]
def E (p r : κ) : F (κ × Fin 2) →ₗ[ℝ] F (κ × Fin 2) := ∑ σ, b (p, σ) ∘ₗ a (r, σ)
lemma E_ap (p r : κ) (x) : E p r x = ∑ σ, b (p, σ) (a (r, σ) x) := by simp [E]
lemma E_b (p r q : κ) (τ x) : E p r (b (q, τ) x) = (if r = q then b (p, τ) x else 0) + b (q, τ) (E p r x) := by
  simp only [E_ap, ab, map_sub, map_sum, bb (q, τ), sum_sub_distrib, sum_neg_distrib, ← sub_eq_add_neg]
  --> ⊢ ∑ x_1, (b (p, x_1)) (if (r, x_1) = (q, τ) then x else 0) - ∑ x_1, (b (p, x_1)) ((b (q, τ)) ((a (r, x_1)) x)) = (if r = q then (b (p, τ)) x else 0) - ∑ x_1, (b (p, x_1)) ((b (q, τ)) ((a (r, x_1)) x))
  congr 1
  --> ⊢ ∑ x_1, (b (p, x_1)) (if (r, x_1) = (q, τ) then x else 0) = if r = q then (b (p, τ)) x else 0
  by_cases h : r = q <;> simp [h, apply_ite (b _)]

def kt {n} (sp : Fin n → Fin 2) (Q : Fin n → κ) : F (κ × Fin 2) := ket fun i => (Q i, sp i)
lemma kt_cons {n} (sp : Fin (n+1) → Fin 2) (q) (Q : Fin n → κ) :
    kt sp (Fin.cons q Q) = b (q, sp 0) (kt (fun i => sp i.succ) Q) := by simp [kt, ket]
lemma E_kt (p r : κ) : ∀ {n} (sp : Fin n → Fin 2) (Q : Fin n → κ),
    E p r (kt sp Q) = ∑ i, if r = Q i then kt sp (Function.update Q i p) else 0
  | 0, _, _ => by simp [kt, ket, E_ap, a_vac]
  | n+1, sp, Q => by
    --> ⊢ (E p r) (kt sp Q) = ∑ i, if r = Q i then kt sp (Function.update Q i p) else 0
    refine Fin.consCases (fun q Q => ?_) Q
    --> q : κ;  Q : Fin n → κ
    --> ⊢ (E p r) (kt sp (Fin.cons q Q)) = ∑ i, if r = Fin.cons q Q i then kt sp (Function.update (Fin.cons q Q) i p) else 0
    simp [kt_cons, E_b, E_kt p r (n := n), Fin.sum_univ_succ, Fin.update_cons_zero, ← Fin.cons_update, apply_ite (b _)]

def rho1 (x y : F (κ × Fin 2)) (p r : κ) : ℝ := ∑ σ, ⟪a (p, σ) x, a (r, σ) y⟫
def rho2 (x y : F (κ × Fin 2)) (p q r s : κ) : ℝ := ∑ σ, ∑ τ, ⟪a (q, τ) (a (p, σ) x), a (s, τ) (a (r, σ) y)⟫
def FE (h : κ → κ → ℝ) (u : κ → κ → κ → κ → ℝ) (x y : F (κ × Fin 2)) : ℝ :=
  ∑ p, ∑ r, h p r * rho1 x y p r + (∑ p, ∑ q, ∑ r, ∑ s, u p r q s * rho2 x y p q r s) / 2

lemma rho1_kt {n} (sp : Fin n → Fin 2) (Q : Fin n → κ) (x p r) : rho1 x (kt sp Q) p r =
    ∑ i, if r = Q i then ⟪x, kt sp (Function.update Q i p)⟫ else 0 := by
  simp only [rho1, ← adj', ← inner_sum, ← E_ap, E_kt]
  --> ⊢ ⟪x, ∑ i, if r = Q i then kt sp (Function.update Q i p) else 0⟫ = …
  simp [inner_sum, apply_ite (inner ℝ x)]
lemma rho2_kt {n} (sp : Fin n → Fin 2) (Q : Fin n → κ) (x p q r s) : rho2 x (kt sp Q) p q r s =
    ∑ j, ∑ i ∈ univ.erase j, if s = Q j then if r = Q i then
      ⟪x, kt sp (Function.update (Function.update Q j q) i p)⟫ else 0 else 0 := by
  have h : ∀ y, rho2 x y p q r s = ⟪x, E p r (E q s y)⟫ - (if r = q then 1 else 0) * ⟪x, E p s y⟫ := by
    intro y
    --> y : F (κ × Fin 2)
    rw [E_ap q, map_sum]
    --> ⊢ rho2 x y p q r s = ⟪x, ∑ x, (E p r) ((b (q, x)) ((a (s, x)) y))⟫ - (if r = q then 1 else 0) * ⟪x, (E p s) y⟫
    simp only [E_b, rho2, ← adj']
    --> ⊢ ∑ x_1, ∑ x_2, ⟪x, (b (p, x_1)) ((b (q, x_2)) ((a (s, x_2)) ((a (r, x_1)) y)))⟫ = ⟪x, ∑ x, ((if r = q then (b (p, x)) ((a (s, x)) y) else 0) + (b (q, x)) ((E p r) ((a (s, x)) y)))⟫ - …
    simp only [E_ap, map_sum, bb (q, _) (p, _), aa (r, _) (s, _), map_neg, neg_neg, Fin.sum_univ_two, map_add, inner_add_right]
    split_ifs <;> (try simp only [inner_zero_right]) <;> ring
  rw [h, E_kt, E_kt, map_sum, inner_sum, inner_sum, mul_sum, ← sum_sub_distrib]
  --> ⊢ ∑ x_1, (⟪x, (E p r) (if s = Q x_1 then kt sp (Function.update Q x_1 q) else 0)⟫ - (if r = q then 1 else 0) * ⟪x, if s = Q x_1 then kt sp (Function.update Q x_1 p) else 0⟫) = …
  refine sum_congr rfl fun j _ => ?_
  --> j : Fin n;  x✝ : j ∈ univ
  --> ⊢ ⟪x, (E p r) (if s = Q j then kt sp (Function.update Q j q) else 0)⟫ - (if r = q then 1 else 0) * ⟪x, if s = Q j then kt sp (Function.update Q j p) else 0⟫ = …
  by_cases hs : s = Q j
  --> hs : s = Q j
  · simp only [hs, if_true, E_kt, inner_sum]
    --> ⊢ ∑ i, ⟪x, if r = Function.update Q j q i then … else 0⟫ - (if r = q then 1 else 0) * ⟪x, kt sp (Function.update Q j p)⟫ = ∑ x_1 ∈ univ.erase j, if r = Q x_1 then ⟪x, kt sp (Function.update (Function.update Q j q) x_1 p)⟫ else 0
    rw [← add_sum_erase _ _ (mem_univ j), sub_eq_iff_eq_add']
    --> ⊢ ⟪x, if r = Function.update Q j q j then kt sp (Function.update (Function.update Q j q) j p) else 0⟫ + ∑ x_1 ∈ univ.erase j, ⟪x, if r = Function.update Q j q x_1 then … else 0⟫ = (if r = q then 1 else 0) * ⟪x, kt sp (Function.update Q j p)⟫ + ∑ x_1 ∈ univ.erase j, if r = Q x_1 then ⟪x, kt sp (Function.update (Function.update Q j q) x_1 p)⟫ else 0
    congr 1
    --> ⊢ ⟪x, if r = Function.update Q j q j then kt sp (Function.update (Function.update Q j q) j p) else 0⟫ = (if r = q then 1 else 0) * ⟪x, kt sp (Function.update Q j p)⟫
    · simp [apply_ite (inner ℝ x)]
    --> ⊢ ∑ x_1 ∈ univ.erase j, ⟪x, if r = Function.update Q j q x_1 then kt sp (Function.update (Function.update Q j q) x_1 p) else 0⟫ = ∑ x_1 ∈ univ.erase j, if r = Q x_1 then ⟪x, kt sp (Function.update (Function.update Q j q) x_1 p)⟫ else 0
    · refine sum_congr rfl fun i hi => ?_
      --> i : Fin n;  hi : i ∈ univ.erase j
      --> ⊢ ⟪x, if r = Function.update Q j q i then kt sp (Function.update (Function.update Q j q) i p) else 0⟫ = if r = Q i then ⟪x, kt sp (Function.update (Function.update Q j q) i p)⟫ else 0
      simp [ne_of_mem_erase hi, apply_ite (inner ℝ x)]
  --> hs : ¬s = Q j
  · simp [hs]

lemma FE_kt {n} (sp : Fin n → Fin 2) (Q : Fin n → κ) (h u x) : FE h u x (kt sp Q) =
    ∑ i, ∑ p, h p (Q i) * ⟪x, kt sp (Function.update Q i p)⟫ +
    (∑ j, ∑ i ∈ univ.erase j, ∑ p, ∑ q, u p (Q i) q (Q j) *
      ⟪x, kt sp (Function.update (Function.update Q j q) i p)⟫) / 2 := by
  simp only [FE, rho1_kt, rho2_kt, mul_sum, sum_comm (γ := κ) (α := Fin n), mul_ite, mul_zero, sum_ite_eq', mem_univ, if_true]

lemma FE_lin (h : κ → κ → ℝ) (u x) : IsLinearMap ℝ (FE h u x) := by
  constructor
  --> ⊢ ∀ (x_1 y : F (κ × Fin 2)), FE h u x (x_1 + y) = FE h u x x_1 + FE h u x y
  · intro y z
    --> y z : F (κ × Fin 2)  ⊢ FE h u x (y + z) = FE h u x y + FE h u x z
    simp only [FE, rho1, rho2, map_add, inner_add_right, sum_add_distrib, mul_add]; ring
  --> ⊢ ∀ (c : ℝ) (x_1 : F (κ × Fin 2)), FE h u x (c • x_1) = c • FE h u x x_1
  · intro c y
    --> c : ℝ;  y : F (κ × Fin 2)  ⊢ FE h u x (c • y) = c • FE h u x y
    simp only [FE, rho1, rho2, map_smul, inner_smul_right, ← mul_sum, mul_left_comm _ c, smul_eq_mul]; /-> ⊢ c * ∑ i, ∑ i_1, h i i_1 * ∑ i_2, ⟪(a (i, i_2)) x, (a (i_1, i_2)) y⟫ + (c * ∑ i, ∑ i_1, ∑ i_2, ∑ i_3, u i i_2 i_1 i_3 * ∑ i_4, ∑ i_5, ⟪(a (i_1, i_5)) ((a (i, i_4)) x), (a (i_3, i_5)) ((a (i_2, i_4)) y)⟫) / 2 = c * (∑ p, ∑ r, h p r * ∑ σ, ⟪(a (p, σ)) x, (a (r, σ)) y⟫ + (∑ p, ∑ q, ∑ r, ∑ s, u p r q s * ∑ σ, ∑ τ, ⟪(a (q, τ)) ((a (p, σ)) x), (a (s, τ)) ((a (r, σ)) y)⟫) / 2) -/ ring

def Anti {n} {X : Type} (sp : Fin n → Fin 2) (C : (Fin n → X) → ℝ) : Prop :=
  ∀ i j, i ≠ j → sp i = sp j → ∀ x, C (x ∘ Equiv.swap i j) = - C x
def SP {n} (sp : Fin n → Fin 2) : Finset (Equiv.Perm (Fin n)) := univ.filter fun π => ∀ i, sp (π i) = sp i
lemma mem_SP {n} {sp : Fin n → Fin 2} {π} : π ∈ SP sp ↔ ∀ i, sp (π i) = sp i := by simp [SP]
lemma SP_pos {n} (sp : Fin n → Fin 2) : (0:ℝ) < (SP sp).card :=
  Nat.cast_pos.2 (card_pos.2 ⟨1, by simp [SP]⟩)
def sn {n} (π : Equiv.Perm (Fin n)) : ℝ := ((Equiv.Perm.sign π : ℤ) : ℝ)
lemma sn_sq {n} (π : Equiv.Perm (Fin n)) : sn π * sn π = 1 := by
  unfold sn; rcases Int.units_eq_one_or (Equiv.Perm.sign π) with h | h <;> simp [h]
lemma sn_swap {n} (π : Equiv.Perm (Fin n)) {i j} (h : i ≠ j) : sn (Equiv.swap i j * π) = - sn π := by
  simp [sn, h]
lemma sp_swap {n} {sp : Fin n → Fin 2} {i j} (h : sp i = sp j) (k) : sp (Equiv.swap i j k) = sp k := by
  rw [Equiv.swap_apply_def]; split_ifs <;> simp [*]

lemma Anti.perm {n} {X : Type} {sp : Fin n → Fin 2} {C : (Fin n → X) → ℝ} (h : Anti sp C)
    (π) (hπ : π ∈ SP sp) (x) : C (x ∘ π) = sn π * C x := by
  induction' hn : π.support.card using Nat.strong_induction_on with m ih generalizing π x
  --> m : ℕ;  ih : ∀ m_1 < m, ∀ π ∈ SP sp, ∀ (x : Fin n → X), #π.support = m_1 → C (x ∘ ⇑π) = sn π * C x
  --> hn : #π.support = m
  by_cases h1 : ∀ i, π i = i
  --> h1 : ∀ (i : Fin n), π i = i
  · obtain rfl : π = 1 := Equiv.ext h1
    --> ⊢ C (x ∘ ⇑1) = sn 1 * C x
    simp [sn]
  --> h1 : ¬∀ (i : Fin n), π i = i
  obtain ⟨i, hi⟩ := not_forall.1 h1
  --> i : Fin n;  hi : ¬π i = i
  rw [mem_SP] at hπ
  --> hπ : ∀ (i : Fin n), sp (π i) = sp i
  have := ih _ (hn ▸ Equiv.Perm.card_support_swap_mul hi) _
    (mem_SP.2 fun k => by simp [sp_swap (hπ i).symm, hπ]) (x ∘ Equiv.swap i (π i)) rfl
  --> this : C ((x ∘ ⇑(Equiv.swap i (π i))) ∘ ⇑(Equiv.swap i (π i) * π)) = sn (Equiv.swap i (π i) * π) * C (x ∘ ⇑(Equiv.swap i (π i)))
  rw [h _ _ (Ne.symm hi) (hπ i).symm, sn_swap _ (Ne.symm hi), neg_mul_neg] at this
  --> this : C ((x ∘ ⇑(Equiv.swap i (π i))) ∘ ⇑(Equiv.swap i (π i) * π)) = sn π * C x
  rw [← this]; congr 1; ext k; /-> k : Fin n  ⊢ (x ∘ ⇑π) k = ((x ∘ ⇑(Equiv.swap i (π i))) ∘ ⇑(Equiv.swap i (π i) * π)) k -/ simp

def asym {n} {X : Type} (sp : Fin n → Fin 2) (C : (Fin n → X) → ℝ) (x : Fin n → X) : ℝ :=
  ∑ π ∈ SP sp, sn π * C (x ∘ π)
lemma Anti.asym {n} {X : Type} {sp : Fin n → Fin 2} {C : (Fin n → X) → ℝ} (h : Anti sp C) (x) :
    asym sp C x = (SP sp).card * C x := by
  rw [Fk.asym, sum_congr rfl fun π hπ => by rw [h.perm π hπ, ← mul_assoc, sn_sq, one_mul]]; /-> ⊢ ∑ π ∈ SP sp, C x = ↑(#(SP sp)) * C x -/ simp
lemma asym_anti {n} {X : Type} (sp : Fin n → Fin 2) (C : (Fin n → X) → ℝ) : Anti sp (asym sp C) := by
  intro i j hij hs x
  --> i j : Fin n;  hij : i ≠ j;  hs : sp i = sp j;  x : Fin n → X
  --> ⊢ asym sp C (x ∘ ⇑(Equiv.swap i j)) = -asym sp C x
  rw [asym, asym, ← sum_neg_distrib]
  --> ⊢ ∑ π ∈ SP sp, sn π * C ((x ∘ ⇑(Equiv.swap i j)) ∘ ⇑π) = ∑ x_1 ∈ SP sp, -(sn x_1 * C (x ∘ ⇑x_1))
  refine sum_equiv (Equiv.mulLeft (Equiv.swap i j)) (fun π => ?_) fun π _ => ?_
  --> π : Equiv.Perm (Fin n)  ⊢ π ∈ SP sp ↔ (Equiv.mulLeft (Equiv.swap i j)) π ∈ SP sp
  · simp [mem_SP, sp_swap hs]
  --> π : Equiv.Perm (Fin n);  x✝ : π ∈ SP sp
  --> ⊢ … = -(sn ((Equiv.mulLeft (Equiv.swap i j)) π) * C (x ∘ ⇑((Equiv.mulLeft (Equiv.swap i j)) π)))
  · simp [sn_swap _ hij, Function.comp_assoc]

lemma JJ {n} (sp : Fin n → Fin 2) (C : (Fin n → κ) → ℝ) (P) :
    ⟪∑ Q, C Q • kt sp Q, kt sp P⟫ = asym sp C P := by
  rw [real_inner_comm]
  --> ⊢ ⟪kt sp P, ∑ Q, C Q • kt sp Q⟫ = asym sp C P
  simp only [inner_sum, inner_smul_right, kt, ket_det, Matrix.det_apply', mul_sum, asym, SP, sum_filter]
  --> ⊢ ∑ x, ∑ i, C x * (↑↑(Equiv.Perm.sign i) * ∏ i_1, Matrix.of (fun i j => if (P i, sp i) = (x j, sp j) then 1 else 0) (i i_1) i_1) = ∑ a, if ∀ (i : Fin n), sp (a i) = sp i then sn a * C (P ∘ ⇑a) else 0
  rw [sum_comm]
  --> ⊢ ∑ y, ∑ x, C x * (↑↑(Equiv.Perm.sign y) * ∏ i, Matrix.of … (y i) i) = …
  refine sum_congr rfl fun π _ => ?_
  --> π : Equiv.Perm (Fin n);  x✝ : π ∈ univ
  --> ⊢ ∑ x, C x * (↑↑(Equiv.Perm.sign π) * ∏ i, Matrix.of … (π i) i) = if ∀ (i : Fin n), sp (π i) = sp i then sn π * C (P ∘ ⇑π) else 0
  simp only [Matrix.of_apply, Fintype.prod_boole, Prod.mk.injEq, forall_and]
  --> ⊢ ∑ x, C x * (↑↑(Equiv.Perm.sign π) * if (∀ (x_1 : Fin n), P (π x_1) = x x_1) ∧ ∀ (x : Fin n), sp (π x) = sp x then 1 else 0) = …
  rw [sum_eq_single (P ∘ π)]
  --> ⊢ C (P ∘ ⇑π) * (↑↑(Equiv.Perm.sign π) * if (∀ (x : Fin n), P (π x) = (P ∘ ⇑π) x) ∧ ∀ (x : Fin n), sp (π x) = sp x then 1 else 0) = …
  · simp [sn, mul_comm]
  --> ⊢ ∀ b ∈ univ, b ≠ P ∘ ⇑π → C b * (↑↑(Equiv.Perm.sign π) * if (∀ (x : Fin n), P (π x) = b x) ∧ ∀ (x : Fin n), sp (π x) = sp x then 1 else 0) = 0
  · intro Q _ hQ
    --> Q : Fin n → κ;  a✝ : Q ∈ univ;  hQ : Q ≠ P ∘ ⇑π
    --> ⊢ C Q * (↑↑(Equiv.Perm.sign π) * if (∀ (x : Fin n), P (π x) = Q x) ∧ ∀ (x : Fin n), sp (π x) = sp x then 1 else 0) = 0
    rw [if_neg fun h => hQ (funext fun i => (h.1 i).symm)]; /-> ⊢ C Q * (↑↑(Equiv.Perm.sign π) * 0) = 0 -/ simp
  --> ⊢ P ∘ ⇑π ∉ univ → C (P ∘ ⇑π) * (↑↑(Equiv.Perm.sign π) * if (∀ (x : Fin n), P (π x) = (P ∘ ⇑π) x) ∧ ∀ (x : Fin n), sp (π x) = sp x then 1 else 0) = 0
  · simp

def Num (σ : Fin 2) (x : F (κ × Fin 2)) (c : ℝ) : Prop := ∑ p, b (p, σ) (a (p, σ) x) = c • x
lemma Num.a {σ} {x : F (κ × Fin 2)} {c} (h : Num σ x c) (q τ) :
    Num σ (a (q, τ) x) (c - if τ = σ then 1 else 0) := by
  have := congrArg (Fk.a (q, τ)) h
  --> this : (Fk.a (q, τ)) (∑ p, (b (p, σ)) ((Fk.a (p, σ)) x)) = (Fk.a (q, τ)) (c • x)
  simp only [map_sum, ab, aa (q, τ), map_neg, sub_neg_eq_add, sum_add_distrib, map_smul] at this
  --> this : (∑ x_1, if (q, τ) = (x_1, σ) then (Fk.a (x_1, σ)) x else 0) + ∑ x_1, (b (x_1, σ)) ((Fk.a (x_1, σ)) ((Fk.a (q, τ)) x)) = c • (Fk.a (q, τ)) x
  rw [Num, sub_smul, ← this]
  --> ⊢ ∑ p, (b (p, σ)) ((Fk.a (p, σ)) ((Fk.a (q, τ)) x)) = (∑ x_1, if (q, τ) = (x_1, σ) then (Fk.a (x_1, σ)) x else 0) + ∑ x_1, (b (x_1, σ)) ((Fk.a (x_1, σ)) ((Fk.a (q, τ)) x)) - (if τ = σ then 1 else 0) • (Fk.a (q, τ)) x
  by_cases h : τ = σ <;> simp [h]

lemma span_kt : ∀ {n} (sp : Fin n → Fin 2) (x : F (κ × Fin 2)),
    (∀ σ, Num σ x (∑ i, if sp i = σ then 1 else 0)) → ∃ C : (Fin n → κ) → ℝ, ∑ Q, C Q • kt sp Q = x
  | 0, sp, x, h => by
    --> ⊢ ∃ C, ∑ Q, C Q • kt sp Q = x
    refine ⟨fun _ => ⟪vac, x⟫, ?_⟩
    --> ⊢ ∑ Q, (fun x_1 => ⟪vac, x⟫) Q • kt sp Q = x
    simp only [kt, ket, Fintype.sum_unique]
    --> ⊢ ⟪vac, x⟫ • vac = x
    refine eq_vac x fun ⟨p, σ⟩ => ?_
    --> x✝ : κ × Fin 2;  p : κ;  σ : Fin 2  ⊢ (a (p, σ)) x = 0
    have := congrArg (inner ℝ x) (h σ)
    --> this : ⟪x, ∑ p, (b (p, σ)) ((a (p, σ)) x)⟫ = ⟪x, (∑ i, if sp i = σ then 1 else 0) • x⟫
    simp only [inner_sum, adj', univ_eq_empty, sum_empty, zero_smul, inner_zero_right] at this
    --> this : ∑ x_1, ⟪(a (x_1, σ)) x, (a (x_1, σ)) x⟫ = 0
    exact inner_self_eq_zero.1 ((sum_eq_zero_iff_of_nonneg fun _ _ => real_inner_self_nonneg).1 this p (mem_univ _))
  | n+1, sp, x, h => by
    --> ⊢ ∃ C, ∑ Q, C Q • kt sp Q = x
    have := fun q => span_kt (fun i : Fin n => sp i.succ) (a (q, sp 0) x) fun σ => by
      --> q : κ;  σ : Fin 2  ⊢ Num σ ((a (q, sp 0)) x) (∑ i, if sp i.succ = σ then 1 else 0)
      have := (h σ).a q (sp 0)
      --> this : Num σ ((a (q, sp 0)) x) ((∑ i, if sp i = σ then 1 else 0) - if sp 0 = σ then 1 else 0)
      rwa [Fin.sum_univ_succ, add_sub_cancel_left] at this
    --> this : ∀ (q : κ), ∃ C, ∑ Q, C Q • kt (fun i => sp i.succ) Q = (a (q, sp 0)) x
    choose C hC using this
    --> C : κ → (Fin n → κ) → ℝ;  hC : ∀ (q : κ), ∑ Q, C q Q • kt (fun i => sp i.succ) Q = (a (q, sp 0)) x
    have h0 := h (sp 0)
    --> h0 : Num (sp 0) x (∑ i, if sp i = sp 0 then 1 else 0)
    have hc : (0:ℝ) < ∑ i, if sp i = sp 0 then 1 else 0 := by
      rw [Fin.sum_univ_succ, if_pos rfl]; /-> ⊢ 0 < 1 + ∑ i, if sp i.succ = sp 0 then 1 else 0 -/ positivity
    generalize (∑ i, if sp i = sp 0 then (1:ℝ) else 0) = c at *
    --> c : ℝ;  h0 : Num (sp 0) x c;  hc : 0 < c
    refine ⟨fun Q => c⁻¹ * C (Q 0) (Fin.tail Q), ?_⟩
    --> ⊢ ∑ Q, (fun Q => c⁻¹ * C (Q 0) (Fin.tail Q)) Q • kt sp Q = x
    rw [← (Fin.consEquiv fun _ => κ).sum_comp, Fintype.sum_prod_type]
    --> ⊢ ∑ x, ∑ y, … ((Fin.consEquiv fun x => κ) (x, y)) • kt sp ((Fin.consEquiv fun x => κ) (x, y)) = x
    simp only [Fin.consEquiv, Equiv.coe_fn_mk, kt_cons, Fin.cons_zero, Fin.tail_cons, mul_smul, ← smul_sum]
    --> ⊢ c⁻¹ • ∑ x, ∑ x_1, C x x_1 • (b (x, sp 0)) (kt (fun i => sp i.succ) x_1) = x
    rw [inv_smul_eq_iff₀ hc.ne', ← h0]
    --> ⊢ ∑ x, ∑ x_1, C x x_1 • (b (x, sp 0)) (kt (fun i => sp i.succ) x_1) = ∑ p, (b (p, sp 0)) ((a (p, sp 0)) x)
    simp only [← hC, map_sum, map_smul]

end Fk
end

open MeasureTheory
noncomputable section
namespace Fk
open Finset

abbrev SS := SchwartzMap Space ℝ
def DD (k : Fin 3) : SS →L[ℝ] SS := LineDeriv.lineDerivOpCLM ℝ SS (EuclideanSpace.single k (1:ℝ) : Space)
lemma DD_ap (k) (f : SS) (x) : DD k f x = fderiv ℝ f x (EuclideanSpace.single k 1) := rfl

structure BI (f : Space → ℝ) : Prop where
  m : Measurable f
  b : ∃ C, ∀ x, |f x| ≤ C
  i : Integrable f
structure Pt (U : Space → ℝ) : Prop where
  m : Measurable U
  b : ∃ g : Space → ℝ, Integrable g ∧ ∃ C, ∀ x, |U x| ≤ |g x| + C

lemma bi (f : SS) : BI f := ⟨f.continuous.measurable, ⟨_, f.norm_le_seminorm ℝ⟩, f.integrable⟩
lemma BI.pt {f} (h : BI f) : Pt f := ⟨h.m, f, h.i, 0, by simp⟩
lemma BI.int {f U} (h : BI f) (hU : Pt U) : Integrable fun x => f x * U x := by
  obtain ⟨g, hg, C, hC⟩ := hU.b
  --> g : Space → ℝ;  hg : Integrable g volume;  C : ℝ;  hC : ∀ (x : Space), |U x| ≤ |g x| + C
  obtain ⟨B, hB⟩ := h.b
  --> B : ℝ;  hB : ∀ (x : Space), |f x| ≤ B
  refine ((hg.abs.const_mul B).add (h.i.abs.mul_const C)).mono' (h.m.mul hU.m).aestronglyMeasurable (.of_forall fun x => ?_)
  --> x : Space  ⊢ ‖f x * U x‖ ≤ ((fun x => B * |g x|) + fun x => |f x| * C) x
  simp only [norm_mul, Real.norm_eq_abs, Pi.add_apply]
  --> ⊢ |f x| * |U x| ≤ B * |g x| + |f x| * C
  nlinarith [hC x, hB x, abs_nonneg (f x), abs_nonneg (g x)]
lemma BI.mul {f g} (h : BI f) (k : BI g) : BI fun x => f x * g x := by
  obtain ⟨B, hB⟩ := h.b
  --> B : ℝ;  hB : ∀ (x : Space), |f x| ≤ B
  obtain ⟨C, hC⟩ := k.b
  --> C : ℝ;  hC : ∀ (x : Space), |g x| ≤ C
  exact ⟨h.m.mul k.m, ⟨B * C, fun x => by rw [abs_mul]; exact mul_le_mul (hB x) (hC x) (abs_nonneg _) ((abs_nonneg _).trans (hB x))⟩, h.int k.pt⟩
lemma BI.add {f g} (h : BI f) (k : BI g) : BI fun x => f x + g x := by
  obtain ⟨B, hB⟩ := h.b
  --> B : ℝ;  hB : ∀ (x : Space), |f x| ≤ B
  obtain ⟨C, hC⟩ := k.b
  --> C : ℝ;  hC : ∀ (x : Space), |g x| ≤ C
  exact ⟨h.m.add k.m, ⟨B + C, fun x => (abs_add_le _ _).trans (add_le_add (hB x) (hC x))⟩, h.i.add k.i⟩
lemma BI.smul {f} (h : BI f) (c : ℝ) : BI fun x => c * f x := by
  obtain ⟨B, hB⟩ := h.b
  --> B : ℝ;  hB : ∀ (x : Space), |f x| ≤ B
  exact ⟨h.m.const_mul c, ⟨|c| * B, fun x => by rw [abs_mul]; gcongr; exact hB x⟩, h.i.const_mul c⟩
lemma BI.sum {ι} (s : Finset ι) {f : ι → Space → ℝ} (h : ∀ i ∈ s, BI (f i)) : BI fun x => ∑ i ∈ s, f i x := by
  rw [← sum_fn]
  --> ⊢ BI (∑ c ∈ s, f c)
  exact sum_induction _ BI (fun _ _ => BI.add) ⟨measurable_const, ⟨0, by simp⟩, by simp⟩ h
lemma BI.int2 {f g K} (h : BI f) (k : BI g) (hU : Pt K) :
    Integrable (fun p : Space × Space => f p.1 * g p.2 * K (p.1 - p.2)) (volume.prod volume) := by
  obtain ⟨G, hG, C, hC⟩ := hU.b
  --> G : Space → ℝ;  hG : Integrable G volume;  C : ℝ;  hC : ∀ (x : Space), |K x| ≤ |G x| + C
  obtain ⟨B, hB⟩ := h.b
  --> B : ℝ;  hB : ∀ (x : Space), |f x| ≤ B
  have h1 := k.i.abs.convolution_integrand (ContinuousLinearMap.mul ℝ ℝ) hG.abs
  --> h1 : Integrable (fun p => ((ContinuousLinearMap.mul ℝ ℝ) |g p.2|) |G (p.1 - p.2)|) (volume.prod volume)
  have := h.m; have := k.m; have := hU.m
  --> this✝¹ : Measurable f;  this✝ : Measurable g;  this : Measurable K
  refine ((h1.const_mul B).add ((h.i.abs.mul_prod k.i.abs).mul_const C)).mono' (Measurable.aestronglyMeasurable (by fun_prop)) (.of_forall fun x => ?_)
  --> x : Space × Space
  --> ⊢ ‖f x.1 * g x.2 * K (x.1 - x.2)‖ ≤ ((fun x => B * ((ContinuousLinearMap.mul ℝ ℝ) |g x.2|) |G (x.1 - x.2)|) + fun x => |f x.1| * |g x.2| * C) x
  simp only [norm_mul, Real.norm_eq_abs, Pi.add_apply, ContinuousLinearMap.mul_apply']
  --> ⊢ |f x.1| * |g x.2| * |K (x.1 - x.2)| ≤ B * (|g x.2| * |G (x.1 - x.2)|) + |f x.1| * |g x.2| * C
  nlinarith [hC (x.1 - x.2), hB x.1, mul_nonneg (abs_nonneg (f x.1)) (abs_nonneg (g x.2)), mul_nonneg (abs_nonneg (g x.2)) (abs_nonneg (G (x.1 - x.2)))]
lemma Pt.const (c : ℝ) : Pt fun _ => c := ⟨measurable_const, 0, by simp, |c|, by simp⟩
lemma Pt.mono {U V} (h : Pt U) (m : Measurable V) (l : ∀ x, |V x| ≤ |U x|) : Pt V := by
  obtain ⟨G, hG, C, hC⟩ := h.b
  --> G : Space → ℝ;  hG : Integrable G volume;  C : ℝ;  hC : ∀ (x : Space), |U x| ≤ |G x| + C
  exact ⟨m, G, hG, C, fun x => (l x).trans (hC x)⟩
lemma Pt.add {U V} (h : Pt U) (k : Pt V) : Pt fun x => U x + V x := by
  obtain ⟨G, hG, C, hC⟩ := h.b
  --> G : Space → ℝ;  hG : Integrable G volume;  C : ℝ;  hC : ∀ (x : Space), |U x| ≤ |G x| + C
  obtain ⟨H, hH, B, hB⟩ := k.b
  --> H : Space → ℝ;  hH : Integrable H volume;  B : ℝ;  hB : ∀ (x : Space), |V x| ≤ |H x| + B
  refine ⟨h.m.add k.m, fun x => |G x| + |H x|, hG.abs.add hH.abs, C + B, fun x => ?_⟩
  --> x : Space  ⊢ |U x + V x| ≤ |(fun x => |G x| + |H x|) x| + (C + B)
  linarith [abs_add_le (U x) (V x), hC x, hB x, le_abs_self (|G x| + |H x|)]
lemma Pt.smul {U} (h : Pt U) (c : ℝ) : Pt fun x => c * U x := by
  obtain ⟨G, hG, C, hC⟩ := h.b
  --> G : Space → ℝ;  hG : Integrable G volume;  C : ℝ;  hC : ∀ (x : Space), |U x| ≤ |G x| + C
  refine ⟨h.m.const_mul c, _, hG.const_mul c, |c| * C, fun x => ?_⟩
  --> x : Space  ⊢ |c * U x| ≤ |c * G x| + |c| * C
  simp only [abs_mul]; /-> ⊢ |c| * |U x| ≤ |c| * |G x| + |c| * C -/ nlinarith [hC x, abs_nonneg c]
lemma Pt.sub {U V} (h : Pt U) (k : Pt V) : Pt fun x => U x - V x := by
  simpa [sub_eq_add_neg] using h.add (k.smul (-1))
lemma Pt.sum {ι} (s : Finset ι) {f : ι → Space → ℝ} (h : ∀ i ∈ s, Pt (f i)) : Pt fun x => ∑ i ∈ s, f i x := by
  rw [← sum_fn]
  --> ⊢ Pt (∑ c ∈ s, f c)
  exact sum_induction _ Pt (fun _ _ => Pt.add) (Pt.const 0) h
lemma Pt.shift {U} (h : Pt U) (c : Space) : Pt fun x => U (x - c) := by
  obtain ⟨G, hG, C, hC⟩ := h.b
  --> G : Space → ℝ;  hG : Integrable G volume;  C : ℝ;  hC : ∀ (x : Space), |U x| ≤ |G x| + C
  exact ⟨h.m.comp (by fun_prop), _, hG.comp_sub_right c, C, fun x => hC _⟩
lemma Pt.inv : Pt fun x => 1 / ‖x‖ := by
  have h : IntegrableOn (fun x : Space => 1 / ‖x‖) (Metric.ball 0 1) :=
    integrableOn_ball_of_norm_le_rpow (C := 1) (α := 1) (by simp) (by simp)
      (.of_forall fun x => by simp [Real.rpow_neg_one]) (Measurable.aestronglyMeasurable (by fun_prop))
  refine ⟨by fun_prop, _, h.integrable_indicator measurableSet_ball, 1, fun x => ?_⟩
  --> x : Space  ⊢ |1 / ‖x‖| ≤ |(Metric.ball 0 1).indicator (fun x => 1 / ‖x‖) x| + 1
  by_cases hx : ‖x‖ < 1 <;> simp [hx]
  --> hx : ¬‖x‖ < 1  ⊢ ‖x‖⁻¹ ≤ 1
  exact inv_le_one_of_one_le₀ (not_lt.1 hx)

def PB (U : Space → ℝ) (f g : SS) : ℝ := ∫ x, f x * g x * U x
def SB (f g : SS) : ℝ := ∫ x, f x * g x
def TB (f g : SS) : ℝ := (∑ k, SB (DD k f) (DD k g)) / 2
def KB (K f g : Space → ℝ) : ℝ := ∫ p : Space × Space, f p.1 * g p.2 * K (p.1 - p.2) ∂(volume.prod volume)
def ER (K : Space → ℝ) (f g h k : SS) : ℝ := KB K (fun x => f x * g x) (fun x => h x * k x)
lemma KB_comm {K : Space → ℝ} (h : ∀ x, K (-x) = K x) (f g) : KB K f g = KB K g f := by
  rw [KB, ← integral_prod_swap]; congr 1; ext p
  --> p : Space × Space
  --> ⊢ f p.swap.1 * g p.swap.2 * K (p.swap.1 - p.swap.2) = g p.1 * f p.2 * K (p.1 - p.2)
  simp only [Prod.fst_swap, Prod.snd_swap]; /-> ⊢ f p.2 * g p.1 * K (p.2 - p.1) = g p.1 * f p.2 * K (p.1 - p.2) -/ rw [← h, neg_sub, mul_comm (f _)]
lemma SB_comm (f g) : SB f g = SB g f := by simp only [SB, mul_comm]
lemma SB_nn (f) : 0 ≤ SB f f := integral_nonneg fun _ => mul_self_nonneg _
lemma TB_nn (f) : 0 ≤ TB f f := div_nonneg (sum_nonneg fun _ _ => SB_nn _) (by norm_num)

structure Bil {V : Type} [AddCommGroup V] [Module ℝ V] (B : V → V → ℝ) : Prop where
  comm : ∀ f g, B f g = B g f
  addl : ∀ f g h, B (f + g) h = B f h + B g h
  smull : ∀ (c : ℝ) f g, B (c • f) g = c * B f g
section
variable {V : Type} [AddCommGroup V] [Module ℝ V] {B : V → V → ℝ} (H : Bil B)
include H
lemma Bil.addr (f g h) : B f (g + h) = B f g + B f h := by simp only [H.comm f, H.addl]
lemma Bil.smulr (c : ℝ) (f g) : B f (c • g) = c * B f g := by simp only [H.comm f, H.smull]
def Bil.lin (g : V) : V →ₗ[ℝ] ℝ := ⟨⟨fun f => B f g, fun _ _ => H.addl _ _ _⟩, fun _ _ => H.smull _ _ _⟩
lemma Bil.subl (f g h) : B (f - g) h = B f h - B g h := (H.lin h).map_sub f g
lemma Bil.subr (f g h) : B f (g - h) = B f g - B f h := by simp only [H.comm f, H.subl]
lemma Bil.suml {ι} (s : Finset ι) (f : ι → V) (g) : B (∑ i ∈ s, f i) g = ∑ i ∈ s, B (f i) g := map_sum (H.lin g) f s
lemma Bil.sumr {ι} (s : Finset ι) (f : ι → V) (g) : B g (∑ i ∈ s, f i) = ∑ i ∈ s, B g (f i) := by
  simp only [H.comm g, H.suml]
lemma Bil.cl {ι} (s : Finset ι) (c : ι → ℝ) (f : ι → V) (g) : B (∑ i ∈ s, c i • f i) g = ∑ i ∈ s, c i * B (f i) g := by
  simp only [H.suml, H.smull]
lemma Bil.cr {ι} (s : Finset ι) (c : ι → ℝ) (f : ι → V) (g) : B g (∑ i ∈ s, c i • f i) = ∑ i ∈ s, c i * B g (f i) := by
  simp only [H.sumr, H.smulr]
end
lemma bPB {U} (h : Pt U) : Bil (PB U) where
  comm f g := by simp only [PB, mul_comm (f _)]
  addl f g k := by
    --> ⊢ PB U (f + g) k = PB U f k + PB U g k
    simp only [PB, SchwartzMap.add_apply, add_mul]
    --> ⊢ ∫ (x : Space), f x * k x * U x + g x * k x * U x = (∫ (x : Space), f x * k x * U x) + ∫ (x : Space), g x * k x * U x
    exact integral_add (((bi f).mul (bi k)).int h) (((bi g).mul (bi k)).int h)
  smull c f g := by simp [PB, mul_assoc, integral_const_mul]
lemma bSB : Bil SB := by
  convert bPB (Pt.const 1); ext; /-> x✝¹ x✝ : SS  ⊢ SB x✝¹ x✝ = PB (fun x => 1) x✝¹ x✝ -/ simp [SB, PB]
lemma bTB : Bil TB where
  comm f g := by simp only [TB, SB_comm]
  addl f g k := by simp only [TB, map_add, bSB.addl, sum_add_distrib, add_div]
  smull c f g := by simp only [TB, map_smul, bSB.smull, ← mul_sum, mul_div_assoc]

end Fk
end

open MeasureTheory
noncomputable section
namespace Fk
open Finset
open scoped RealInnerProductSpace

def HI {X : Type} [MeasureSpace X] (f : X → ℝ) (v : ℝ) : Prop := Integrable f ∧ ∫ x, f x = v
section
variable {X : Type} [MeasureSpace X] {f g : X → ℝ} {u v : ℝ}
lemma HI.add (h : HI f u) (k : HI g v) : HI (fun x => f x + g x) (u + v) :=
  ⟨h.1.add k.1, by rw [integral_add h.1 k.1, h.2, k.2]⟩
lemma HI.smul (h : HI f u) (c : ℝ) : HI (fun x => c * f x) (c * u) :=
  ⟨h.1.const_mul c, by rw [integral_const_mul, h.2]⟩
lemma HI.sum {ι} (s : Finset ι) {f : ι → X → ℝ} {v : ι → ℝ} (h : ∀ i ∈ s, HI (f i) (v i)) :
    HI (fun x => ∑ i ∈ s, f i x) (∑ i ∈ s, v i) := …  -- left out, as it's much like another proof
lemma HI.cg (h : HI f u) (a : ∀ x, g x = f x) (b : v = u) : HI g v := by rwa [funext a, b]
end

lemma hi0 {n} (f : Fin n → Space → ℝ) (h : ∀ i, Integrable (f i)) :
    HI (fun x : Fin n → Space => ∏ i, f i (x i)) (∏ i, ∫ x, f i x) :=
  ⟨Integrable.fintype_prod h, integral_fintype_prod_volume_eq_prod f⟩
lemma prod_er {n} (j : Fin (n+1)) (f : Fin (n+1) → ℝ) : ∏ k ∈ univ.erase j, f k = ∏ k, f (j.succAbove k) := by
  rw [Fin.univ_succAbove n j, erase_cons, prod_map]; rfl
lemma hi1 {n} (f : Fin n → Space → ℝ) (h : ∀ i, Integrable (f i)) (i) {g : Space → ℝ} (hg : Integrable g) :
    HI (fun x : Fin n → Space => g (x i) * ∏ k ∈ univ.erase i, f k (x k)) ((∫ x, g x) * ∏ k ∈ univ.erase i, ∫ x, f k x) := by
  refine (hi0 (fun k => if k = i then g else f k) fun k => by split_ifs; exacts [hg, h k]).cg (fun x => ?_) ?_ <;>
  · rw [← mul_prod_erase _ _ (mem_univ i), if_pos rfl]
    congr 1; exact prod_congr rfl fun k hk => by rw [if_neg (ne_of_mem_erase hk)]
lemma hi1' {n} (f : Fin n → Space → ℝ) (h : ∀ i, BI (f i)) (i) {U} (hU : Pt U) :
    HI (fun x : Fin n → Space => (∏ k, f k (x k)) * U (x i)) ((∫ x, f i x * U x) * ∏ k ∈ univ.erase i, ∫ x, f k x) :=
  (hi1 f (fun i => (h i).i) i ((h i).int hU)).cg (fun x => by rw [← mul_prod_erase _ _ (mem_univ i)]; ring) rfl
lemma BI.abs {f} (h : BI f) : BI fun x => |f x| := ⟨h.m.abs, by simpa using h.b, h.i.abs⟩

lemma hi2 {n} (f : Fin n → Space → ℝ) (h : ∀ i, BI (f i)) {i j} (hij : i ≠ j) {K} (hK : Pt K) :
    HI (fun x : Fin n → Space => (∏ k, f k (x k)) * K (x i - x j))
      (KB K (f i) (f j) * ∏ k ∈ (univ.erase j).erase i, ∫ x, f k x) := by
  obtain _ | n := n
  --> f : Fin 0 → Space → ℝ;  h : ∀ (i : Fin 0), BI (f i);  i j : Fin 0
  · exact i.elim0
  --> f : Fin (n + 1) → Space → ℝ;  h : ∀ (i : Fin (n + 1)), BI (f i);  i j : Fin (n + 1)
  obtain ⟨i, rfl⟩ := Fin.exists_succAbove_eq hij
  --> i : Fin n;  hij : j.succAbove i ≠ j
  --> ⊢ HI (fun x => (∏ k, f k (x k)) * K (x (j.succAbove i) - x j)) (KB K (f (j.succAbove i)) (f j) * ∏ k ∈ (univ.erase j).erase (j.succAbove i), ∫ (x : Space), f k x)
  have mp := (volume_preserving_piFinSuccAbove (fun _ : Fin (n+1) => Space) j)
  --> mp : MeasurePreserving (⇑(MeasurableEquiv.piFinSuccAbove (fun x => Space) j)) volume volume
  let G : Space × (Fin n → Space) → ℝ := fun p => f j p.1 * ((∏ k, f (j.succAbove k) (p.2 k)) * K (p.2 i - p.1))
  have e : (fun x : Fin (n+1) → Space => (∏ k, f k (x k)) * K (x (j.succAbove i) - x j)) =
      fun x => G (MeasurableEquiv.piFinSuccAbove (fun _ => Space) j x) := by
    ext x; rw [Fin.prod_univ_succAbove _ j, mul_assoc]; /-> x : Fin (n + 1) → Space  ⊢ f j (x j) * ((∏ i, f (j.succAbove i) (x (j.succAbove i))) * K (x (j.succAbove i) - x j)) = … -/ rfl
  --> e : (fun x => (∏ k, f k (x k)) * K (x (j.succAbove i) - x j)) = fun x => G ((MeasurableEquiv.piFinSuccAbove (fun x => Space) j) x)
  have h1 := fun y => (hi1' (fun k => f (j.succAbove k)) (fun k => h _) i (hK.shift y)).smul (f j y)
  --> h1 : ∀ (y : Space), HI (fun x => f j y * ((∏ k, f (j.succAbove k) (x k)) * K (x i - y))) (f j y * ((∫ (x : Space), f (j.succAbove i) x * K (x - y)) * ∏ k ∈ univ.erase i, ∫ (x : Space), f (j.succAbove k) x))
  have hA : Pt fun x => |K x| := hK.mono hK.m.abs (by simp)
  have h2 := fun y => (hi1' (fun k x => |f (j.succAbove k) x|) (fun k => (h _).abs) i (hA.shift y)).smul |f j y|
  --> h2 : ∀ (y : Space), HI (fun x => |f j y| * ((∏ k, |f (j.succAbove k) (x k)|) * |K (x i - y)|)) (|f j y| * ((∫ (x : Space), |f (j.succAbove i) x| * |K (x - y)|) * ∏ k ∈ univ.erase i, ∫ (x : Space), |f (j.succAbove k) x|))
  have := fun i => (h i).m
  --> this : ∀ (i : Fin (n + 1)), Measurable (f i)
  have := hK.m
  --> this : Measurable K
  have hG : Integrable G (volume.prod volume) := by
    refine (integrable_prod_iff (Measurable.aestronglyMeasurable (by fun_prop))).2 ⟨.of_forall fun y => (h1 y).1, ?_⟩
    --> ⊢ Integrable (fun x => ∫ (y : Fin n → Space), ‖G (x, y)‖) volume
    simp only [G, norm_mul, norm_prod, Real.norm_eq_abs, fun y => (h2 y).2]
    --> ⊢ Integrable (fun x => |f j x| * ((∫ (x_1 : Space), |f (j.succAbove i) x_1| * |K (x_1 - x)|) * ∏ k ∈ univ.erase i, ∫ (x : Space), |f (j.succAbove k) x|)) volume
    simp only [← mul_assoc]
    --> ⊢ Integrable (fun x => (|f j x| * ∫ (x_1 : Space), …) * …) volume
    refine Integrable.mul_const ?_ _
    --> ⊢ Integrable (fun x => |f j x| * ∫ (x_1 : Space), |f (j.succAbove i) x_1| * |K (x_1 - x)|) volume
    refine ((h (j.succAbove i)).abs.int2 (h j).abs hA).integral_prod_right.congr (.of_forall fun y => ?_)
    --> y : Space
    --> ⊢ (fun y => ∫ (x : Space), |f (j.succAbove i) (x, y).1| * |f j (x, y).2| * |K ((x, y).1 - (x, y).2)|) y = … y
    simp only [← integral_const_mul]; congr 1; ext; /-> ⊢ |f (j.succAbove i) x✝| * |f j y| * |K (x✝ - y)| = |f j y| * (|f (j.succAbove i) x✝| * |K (x✝ - y)|) -/ ring
  rw [e]
  --> ⊢ HI (fun x => G ((MeasurableEquiv.piFinSuccAbove (fun x => Space) j) x)) …
  refine ⟨mp.integrable_comp_of_integrable hG, ?_⟩
  --> ⊢ ∫ (x : Fin (n + 1) → Space), … x = KB K (f (j.succAbove i)) (f j) * …
  rw [mp.integral_comp', Measure.volume_eq_prod, integral_prod _ hG]
  --> ⊢ ∫ (x : Space) (y : Fin n → Space), G (x, y) = …
  simp only [G, fun y => (h1 y).2]
  --> ⊢ ∫ (x : Space), f j x * ((∫ (x_1 : Space), f (j.succAbove i) x_1 * K (x_1 - x)) * ∏ k ∈ univ.erase i, ∫ (x : Space), f (j.succAbove k) x) = …
  simp only [← mul_assoc]
  --> ⊢ ∫ (x : Space), (f j x * ∫ (x_1 : Space), f (j.succAbove i) x_1 * K (x_1 - x)) * … = …
  rw [integral_mul_const, KB, integral_prod_symm _ ((h _).int2 (h j) hK)]
  --> ⊢ (∫ (a : Space), f j a * ∫ (x : Space), f (j.succAbove i) x * K (x - a)) * … = (∫ (y : Space) (x : Space), f (j.succAbove i) (x, y).1 * f j (x, y).2 * K ((x, y).1 - (x, y).2)) * …
  congr 1
  --> ⊢ ∫ (a : Space), … = ∫ (y : Space) (x : Space), …
  · simp only [← integral_const_mul]; congr 1; ext; congr 1; ext; /-> x✝¹ x✝ : Space  ⊢ f j x✝¹ * (f (j.succAbove i) x✝ * K (x✝ - x✝¹)) = f (j.succAbove i) x✝ * f j x✝¹ * K (x✝ - x✝¹) -/ ring
  --> ⊢ ∏ k ∈ univ.erase i, ∫ (x : Space), f (j.succAbove k) x = ∏ k ∈ (univ.erase j).erase (j.succAbove i), ∫ (x : Space), f k x
  · rw [Fin.univ_succAbove n j, erase_cons]
    --> ⊢ … = ∏ k ∈ (map j.succAboveEmb univ).erase (j.succAbove i), ∫ (x : Space), f k x
    change _ = ∏ k ∈ (map j.succAboveEmb univ).erase (j.succAboveEmb i), _
    --> ⊢ … = ∏ k ∈ (map j.succAboveEmb univ).erase (j.succAboveEmb i), ∫ (x : Space), f k x
    rw [← map_erase, prod_map]; /-> ⊢ … = ∏ x ∈ univ.erase i, ∫ (x_1 : Space), f (j.succAboveEmb x) x_1 -/ rfl

def pr {n} (f : Fin n → SS) (x : Fin n → Space) : ℝ := ∏ i, f i (x i)
lemma pr_cd {n} (f : Fin n → SS) : ContDiff ℝ (⊤ : ℕ∞) (pr f) :=
  contDiff_prod fun i _ => ((f i).smooth ⊤).comp (contDiff_apply ℝ Space i)
def pd {n} (i : Fin n) (k : Fin 3) (ψ : (Fin n → Space) → ℝ) (x : Fin n → Space) : ℝ :=
  fderiv ℝ ψ x (Pi.single i (EuclideanSpace.single k 1))
lemma pd_pr {n} (f : Fin n → SS) (i k x) : pd i k (pr f) x = DD k (f i) (x i) * ∏ j ∈ univ.erase i, f j (x j) := by
  have : HasFDerivAt (pr f) _ x := HasFDerivAt.finset_prod (u := univ) fun j _ =>
    ((f j).hasFDerivAt (x j)).comp x (hasFDerivAt_apply (𝕜 := ℝ) j x)
  --> this : HasFDerivAt (pr f) (∑ i, (∏ j ∈ univ.erase i, (f j) (x j)) • fderiv ℝ (⇑(f i)) (x i) ∘SL ContinuousLinearMap.proj i) x
  rw [pd, this.fderiv, ContinuousLinearMap.sum_apply, sum_eq_single i]
  --> ⊢ ((∏ j ∈ univ.erase i, (f j) (x j)) • fderiv ℝ (⇑(f i)) (x i) ∘SL ContinuousLinearMap.proj i) (Pi.single i (EuclideanSpace.single k 1)) = …
  · simp [DD_ap, mul_comm]
  --> ⊢ ∀ b ∈ univ, b ≠ i → ((∏ j ∈ univ.erase b, (f j) (x j)) • fderiv ℝ (⇑(f b)) (x b) ∘SL ContinuousLinearMap.proj b) (Pi.single i (EuclideanSpace.single k 1)) = 0
  · intro j _ h; /-> j : Fin n;  a✝ : j ∈ univ;  h : j ≠ i  ⊢ ((∏ j ∈ univ.erase j, (f j) (x j)) • fderiv ℝ (⇑(f j)) (x j) ∘SL ContinuousLinearMap.proj j) … = 0 -/ simp [h]
  --> ⊢ i ∉ univ → ((∏ j ∈ univ.erase i, (f j) (x j)) • fderiv ℝ (⇑(f i)) (x i) ∘SL ContinuousLinearMap.proj i) (Pi.single i (EuclideanSpace.single k 1)) = 0
  · simp
lemma pd_sum {n ι} (s : Finset ι) (c : ι → ℝ) {f : ι → (Fin n → Space) → ℝ} (h : ∀ j, ContDiff ℝ (⊤ : ℕ∞) (f j)) (i k x) :
    pd i k (fun x => ∑ j ∈ s, c j * f j x) x = ∑ j ∈ s, c j * pd i k (f j) x := by
  rw [pd, (HasFDerivAt.fun_sum fun j _ => ((h j).differentiable (by simp) x).hasFDerivAt.const_mul (c j)).fderiv]
  --> ⊢ (∑ i ∈ s, c i • fderiv ℝ (f i) x) (Pi.single i (EuclideanSpace.single k 1)) = ∑ j ∈ s, c j * pd i k (f j) x
  simp [pd]

def VV {n} (U K : Space → ℝ) (c : ℝ) (x : Fin n → Space) : ℝ :=
  ∑ i, U (x i) + 2⁻¹ * ∑ j, ∑ i ∈ univ.erase j, K (x i - x j) + c
def ed {n} (W f g : (Fin n → Space) → ℝ) (x : Fin n → Space) : ℝ :=
  2⁻¹ * ∑ i, ∑ k, pd i k f x * pd i k g x + f x * g x * W x

lemma hiV {n} (f : Fin n → Space → ℝ) (h : ∀ i, BI (f i)) {U K} (hU : Pt U) (hK : Pt K) (c) :
    HI (fun x : Fin n → Space => (∏ k, f k (x k)) * VV U K c x)
    (∑ i, (∫ x, f i x * U x) * (∏ k ∈ univ.erase i, ∫ x, f k x) +
      2⁻¹ * ∑ j, ∑ i ∈ univ.erase j, KB K (f i) (f j) * (∏ k ∈ (univ.erase j).erase i, ∫ x, f k x) + c * ∏ i, ∫ x, f i x) :=
  (((HI.sum _ fun i _ => hi1' f h i hU).add ((HI.sum _ fun j _ => HI.sum _ fun i hi => hi2 f h (ne_of_mem_erase hi) hK).smul _)).add
    ((hi0 f fun i => (h i).i).smul c)).cg (fun x => by simp only [VV, ← mul_sum]; ring) rfl

variable {κ : Type} [Fintype κ] [DecidableEq κ]
def ON (e : κ → SS) : Prop := ∀ p q, SB (e p) (e q) = if p = q then 1 else 0
def tens {n} (e : κ → SS) (C : (Fin n → κ) → ℝ) (x : Fin n → Space) : ℝ := ∑ Q, C Q * pr (fun i => e (Q i)) x
lemma tens_cd {n} (e : κ → SS) (C : (Fin n → κ) → ℝ) : ContDiff ℝ (⊤ : ℕ∞) (tens e C) :=
  ContDiff.sum fun _ _ => contDiff_const.mul (pr_cd _)
def hM (U : Space → ℝ) (e : κ → SS) (p q : κ) : ℝ := TB (e p) (e q) + PB U (e p) (e q)
def uM (K : Space → ℝ) (e : κ → SS) (p r q s : κ) : ℝ := ER K (e p) (e r) (e q) (e s)

lemma hiE {n} {e : κ → SS} (he : ON e) {U K} (hU : Pt U) (hK : Pt K) (c) (P Q : Fin n → κ) :
    HI (ed (VV U K c) (pr fun i => e (P i)) (pr fun i => e (Q i)))
    (∑ i, ∑ p, (if P = Function.update Q i p then hM U e p (Q i) else 0) +
      2⁻¹ * ∑ j, ∑ i ∈ univ.erase j, ∑ p, ∑ q, (if P = Function.update (Function.update Q j q) i p then uM K e p (Q i) q (Q j) else 0)
      + if P = Q then c else 0) := by
  have hb := fun i => (bi (e (P i))).mul (bi (e (Q i)))
  --> hb : ∀ (i : Fin n), BI fun x => (e (P i)) x * (e (Q i)) x
  have h1 := (HI.sum univ fun i _ => HI.sum univ fun k _ =>
    hi1 _ (fun i => (hb i).i) i ((bi (DD k (e (P i)))).mul (bi (DD k (e (Q i))))).i).smul 2⁻¹
  --> h1 : HI (fun x => 2⁻¹ * ∑ i, ∑ i_1, ((DD i_1) (e (P i))) (x i) * ((DD i_1) (e (Q i))) (x i) * ∏ k ∈ univ.erase i, (e (P k)) (x k) * (e (Q k)) (x k)) (2⁻¹ * ∑ i, ∑ i_1, (∫ (x : Space), ((DD i_1) (e (P i))) x * ((DD i_1) (e (Q i))) x) * ∏ k ∈ univ.erase i, ∫ (x : Space), (e (P k)) x * (e (Q k)) x)
  refine (h1.add (hiV _ hb hU hK c)).cg (fun x => ?_) ?_
  --> x : Fin n → Space
  --> ⊢ ed (VV U K c) (pr fun i => e (P i)) (pr fun i => e (Q i)) x = 2⁻¹ * ∑ i, ∑ i_1, ((DD i_1) (e (P i))) (x i) * ((DD i_1) (e (Q i))) (x i) * ∏ k ∈ univ.erase i, (e (P k)) (x k) * (e (Q k)) (x k) + (∏ k, (e (P k)) (x k) * (e (Q k)) (x k)) * VV U K c x
  · simp only [ed, pd_pr, prod_mul_distrib]
    congr 2
    --> ⊢ ∑ x_1, ∑ x_2, (((DD x_2) (e (P x_1))) (x x_1) * ∏ j ∈ univ.erase x_1, (e (P j)) (x j)) * (((DD x_2) (e (Q x_1))) (x x_1) * ∏ j ∈ univ.erase x_1, (e (Q j)) (x j)) = ∑ x_1, ∑ x_2, ((DD x_2) (e (P x_1))) (x x_1) * ((DD x_2) (e (Q x_1))) (x x_1) * ((∏ j ∈ univ.erase x_1, (e (P j)) (x j)) * ∏ j ∈ univ.erase x_1, (e (Q j)) (x j))
    exact sum_congr rfl fun _ _ => sum_congr rfl fun _ _ => by ring
  have he' : ∀ p q, ∫ x, e p x * e q x = if p = q then 1 else 0 := he
  simp only [he', prod_boole, ← add_assoc]
  congr 1; congr 1
  --> ⊢ … = (2⁻¹ * ∑ x, ∑ x_1, (∫ (x_2 : Space), ((DD x_1) (e (P x))) x_2 * ((DD x_1) (e (Q x))) x_2) * if ∀ i ∈ univ.erase x, P i = Q i then 1 else 0) + ∑ x, (∫ (x_1 : Space), (e (P x)) x_1 * (e (Q x)) x_1 * U x_1) * if ∀ i ∈ univ.erase x, P i = Q i then 1 else 0
  · rw [mul_sum, ← sum_add_distrib]
    --> ⊢ … = ∑ x, ((2⁻¹ * …) + …)
    refine sum_congr rfl fun i _ => ?_
    --> i : Fin n;  x✝ : i ∈ univ
    --> ⊢ (∑ p, …) = (2⁻¹ * ∑ x, (∫ (x_1 : Space), ((DD x) (e (P i))) x_1 * ((DD x) (e (Q i))) x_1) * if ∀ i_1 ∈ univ.erase i, P i_1 = Q i_1 then 1 else 0) + (∫ (x : Space), (e (P i)) x * (e (Q i)) x * U x) * if ∀ i_1 ∈ univ.erase i, P i_1 = Q i_1 then 1 else 0
    simp only [Function.eq_update_iff, ite_and, sum_ite_eq, mem_univ, if_true, mem_erase, and_true]
    --> ⊢ (if ∀ (x : Fin n), x ≠ i → P x = Q x then hM U e (P i) (Q i) else 0) = (2⁻¹ * ∑ x, … * if ∀ (x : Fin n), x ≠ i → P x = Q x then 1 else 0) + … * if ∀ (x : Fin n), x ≠ i → P x = Q x then 1 else 0
    split_ifs <;> simp [hM, TB, PB, SB, div_eq_inv_mul]
  --> ⊢ (2⁻¹ * …) = 2⁻¹ * ∑ x, ∑ x_1 ∈ univ.erase x, (KB K (fun x => (e (P x_1)) x * (e (Q x_1)) x) fun x_2 => (e (P x)) x_2 * (e (Q x)) x_2) * if ∀ i ∈ (univ.erase x).erase x_1, P i = Q i then 1 else 0
  · congr 1
    --> ⊢ (∑ j, ∑ i ∈ univ.erase j, ∑ p, ∑ q, if P = Function.update (Function.update Q j q) i p then uM K e p (Q i) q (Q j) else 0) = ∑ x, ∑ x_1 ∈ univ.erase x, (KB K (fun x => (e (P x_1)) x * (e (Q x_1)) x) fun x_2 => (e (P x)) x_2 * (e (Q x)) x_2) * if ∀ i ∈ (univ.erase x).erase x_1, P i = Q i then 1 else 0
    refine sum_congr rfl fun j _ => sum_congr rfl fun i hi => ?_
    --> j : Fin n;  x✝ : j ∈ univ;  i : Fin n;  hi : i ∈ univ.erase j
    --> ⊢ (∑ p, …) = (KB K (fun x => (e (P i)) x * (e (Q i)) x) fun x => (e (P j)) x * (e (Q j)) x) * if ∀ i_1 ∈ (univ.erase j).erase i, P i_1 = Q i_1 then 1 else 0
    have hij := ne_of_mem_erase hi
    --> hij : i ≠ j
    have : ∀ p q, P = Function.update (Function.update Q j q) i p ↔ P j = q ∧ P i = p ∧ ∀ k ∈ (univ.erase j).erase i, P k = Q k := by
      intro p q; simp only [funext_iff, Function.update_apply, mem_erase, mem_univ]; /-> p q : κ  ⊢ (∀ (x : Fin n), P x = if x = i then p else if x = j then q else Q x) ↔ P j = q ∧ P i = p ∧ ∀ (k : Fin n), k ≠ i ∧ k ≠ j ∧ True → P k = Q k -/ grind
    simp only [this, ite_and, sum_ite_eq, mem_univ, if_true]
    --> ⊢ (if ∀ k ∈ (univ.erase j).erase i, P k = Q k then uM K e (P i) (Q i) (P j) (Q j) else 0) = …
    split_ifs <;> simp [uM, ER]
  --> ⊢ (if P = Q then c else 0) = c * if ∀ i ∈ univ, P i = Q i then 1 else 0
  · simp [funext_iff]

lemma hiS {n} {e : κ → SS} (he : ON e) (C : (Fin n → κ) → ℝ) : HI (fun x => tens e C x ^ 2) (∑ Q, C Q * C Q) := by
  have he' : ∀ p q, ∫ x, e p x * e q x = if p = q then 1 else 0 := he
  refine (HI.sum univ fun Q _ => HI.sum univ fun P _ => (hi0 _ fun i => ((bi (e (P i))).mul (bi (e (Q i)))).i).smul (C Q * C P)).cg (fun x => ?_) ?_
  --> x : Fin n → Space
  --> ⊢ tens e C x ^ 2 = ∑ i, ∑ i_1, C i * C i_1 * ∏ i_2, (e (i_1 i_2)) (x i_2) * (e (i i_2)) (x i_2)
  · simp only [tens, sq, sum_mul_sum, pr, prod_mul_distrib]
    --> ⊢ ∑ i, ∑ j, (C i * ∏ x_1, (e (i x_1)) (x x_1)) * (C j * ∏ x_1, (e (j x_1)) (x x_1)) = ∑ x_1, ∑ x_2, C x_1 * C x_2 * ((∏ x_3, (e (x_2 x_3)) (x x_3)) * ∏ x_3, (e (x_1 x_3)) (x x_3))
    exact sum_congr rfl fun _ _ => sum_congr rfl fun _ _ => by ring
  --> ⊢ ∑ Q, C Q * C Q = ∑ i, ∑ i_1, C i * C i_1 * ∏ i_2, ∫ (x : Space), (e (i_1 i_2)) x * (e (i i_2)) x
  · simp [he', prod_boole, ← funext_iff]

lemma hiT {n} {e : κ → SS} (he : ON e) {U K} (hU : Pt U) (hK : Pt K) (c) (sp : Fin n → Fin 2) (Ψ : F (κ × Fin 2))
    (C : (Fin n → κ) → ℝ) (hC : ∀ Q, ⟪Ψ, kt sp Q⟫ = C Q) (N : ℝ) (hN : ∑ Q, C Q • kt sp Q = N • Ψ) :
    HI (ed (VV U K c) (tens e C) (tens e C)) (N * (FE (hM U e) (uM K e) Ψ Ψ + c * ⟪Ψ, Ψ⟫)) := by
  refine (HI.sum univ fun Q _ => (HI.sum univ fun P _ => (hiE he hU hK c P Q).smul (C P)).smul (C Q)).cg (fun x => ?_) ?_
  --> x : Fin n → Space
  --> ⊢ ed (VV U K c) (tens e C) (tens e C) x = ∑ i, C i * ∑ i_1, C i_1 * ed (VV U K c) (pr fun i => e (i_1 i)) (pr fun i_2 => e (i i_2)) x
  · have h : ∀ g, ed (VV U K c) (tens e C) g x = ∑ P, C P * ed (VV U K c) (pr fun i => e (P i)) g x := by
      intro g; unfold tens
      --> g : (Fin n → Space) → ℝ  ⊢ ed (VV U K c) (fun x => ∑ Q, C Q * pr (fun i => e (Q i)) x) g x = …
      simp only [ed, pd_sum _ _ fun _ => pr_cd _, mul_add, sum_add_distrib, sum_mul, mul_sum, sum_comm (α := Fin n → κ), mul_assoc, mul_left_comm (2⁻¹:ℝ)]
    have s : ∀ f g, ed (VV U K c) f g x = ed (VV U K c) g f x := fun f g => by simp only [ed, mul_comm]
    rw [h]; /-> ⊢ ∑ P, C P * ed (VV U K c) (pr fun i => e (P i)) (tens e C) x = … -/ exact sum_congr rfl fun Q _ => by rw [s, h]
  --> ⊢ N * … = ∑ i, C i * ∑ i_1, C i_1 * (((∑ i_2, ∑ p, if i_1 = Function.update i i_2 p then hM U e p (i i_2) else 0) + 2⁻¹ * ∑ j, ∑ i_2 ∈ univ.erase j, ∑ p, ∑ q, if i_1 = Function.update (Function.update i j q) i_2 p then uM K e p (i i_2) q (i j) else 0) + if i_1 = i then c else 0)
  · have L := FE_lin (hM U e) (uM K e) Ψ
    --> L : IsLinearMap ℝ (FE (hM U e) (uM K e) Ψ)
    have h1 := congrArg (L.mk' _) hN
    --> h1 : (IsLinearMap.mk' (FE (hM U e) (uM K e) Ψ) L) (∑ Q, C Q • kt sp Q) = (IsLinearMap.mk' (FE (hM U e) (uM K e) Ψ) L) (N • Ψ)
    have h2 := congrArg (inner ℝ Ψ) hN
    --> h2 : ⟪Ψ, ∑ Q, C Q • kt sp Q⟫ = ⟪Ψ, N • Ψ⟫
    simp only [map_sum, map_smul, IsLinearMap.mk'_apply, smul_eq_mul, inner_sum, inner_smul_right] at h1 h2
    --> h1 : ∑ x, C x * FE (hM U e) (uM K e) Ψ (kt sp x) = N * FE (hM U e) (uM K e) Ψ Ψ
    --> h2 : ∑ x, C x * ⟪Ψ, kt sp x⟫ = N * ⟪Ψ, Ψ⟫
    rw [mul_add, mul_left_comm, ← h1, ← h2, mul_sum, ← sum_add_distrib]
    --> ⊢ ∑ x, (C x * FE (hM U e) (uM K e) Ψ (kt sp x) + c * (C x * ⟪Ψ, kt sp x⟫)) = …
    refine sum_congr rfl fun Q _ => ?_
    --> Q : Fin n → κ;  x✝ : Q ∈ univ
    --> ⊢ C Q * FE (hM U e) (uM K e) Ψ (kt sp Q) + c * (C Q * ⟪Ψ, kt sp Q⟫) = C Q * ∑ i, C i * (((∑ i_1, ∑ p, if i = Function.update Q i_1 p then hM U e p (Q i_1) else 0) + 2⁻¹ * ∑ j, ∑ i_1 ∈ univ.erase j, ∑ p, ∑ q, if i = Function.update (Function.update Q j q) i_1 p then uM K e p (Q i_1) q (Q j) else 0) + if i = Q then c else 0)
    rw [mul_left_comm, ← mul_add]; congr 1
    --> ⊢ FE (hM U e) (uM K e) Ψ (kt sp Q) + c * ⟪Ψ, kt sp Q⟫ = …
    simp only [FE_kt, hC, mul_add, sum_add_distrib, div_eq_inv_mul, mul_sum, sum_comm (γ := Fin n → κ), mul_ite, mul_zero, sum_ite_eq', mem_univ, if_true]
    --> ⊢ ∑ x, ∑ x_1, hM U e x_1 (Q x) * C (Function.update Q x x_1) + ∑ x, ∑ x_1 ∈ univ.erase x, ∑ x_2, ∑ i, 2⁻¹ * (uM K e x_2 (Q x_1) i (Q x) * C (Function.update (Function.update Q x i) x_1 x_2)) + c * C Q = ∑ x, ∑ x_1, C (Function.update Q x x_1) * hM U e x_1 (Q x) + ∑ x, ∑ x_1 ∈ univ.erase x, ∑ x_2, ∑ x_3, C (Function.update (Function.update Q x x_3) x_1 x_2) * (2⁻¹ * uM K e x_2 (Q x_1) x_3 (Q x)) + C Q * c
    simp only [mul_comm (C _), mul_assoc]

lemma tens_asym {n} (e : κ → SS) (sp : Fin n → Fin 2) (C x) : asym sp (tens e C) x = tens e (asym sp C) x := by
  simp only [asym, tens, sum_mul, mul_sum]
  --> ⊢ ∑ π ∈ SP sp, ∑ i, sn π * (C i * pr (fun i_1 => e (i i_1)) (x ∘ ⇑π)) = ∑ Q, ∑ i ∈ SP sp, sn i * C (Q ∘ ⇑i) * pr (fun i => e (Q i)) x
  rw [sum_comm (s := univ)]
  --> ⊢ … = ∑ y ∈ SP sp, ∑ x_1, sn y * C (x_1 ∘ ⇑y) * pr (fun i => e (x_1 i)) x
  refine sum_congr rfl fun π _ => (Fintype.sum_bijective (· ∘ π) π.bijective.comp_right _ _ fun Q => ?_).symm
  --> π : Equiv.Perm (Fin n);  x✝ : π ∈ SP sp;  Q : Fin n → κ
  --> ⊢ sn π * C (Q ∘ ⇑π) * pr (fun i => e (Q i)) x = sn π * (C (Q ∘ ⇑π) * pr (fun i => e ((Q ∘ ⇑π) i)) (x ∘ ⇑π))
  rw [mul_assoc, pr, ← Equiv.prod_comp π]; /-> ⊢ sn π * (C (Q ∘ ⇑π) * ∏ i, (e (Q (π i))) (x (π i))) = … -/ rfl

end Fk
end

open MeasureTheory
noncomputable section
namespace Fk
open Finset Filter Topology
open scoped RealInnerProductSpace

lemma riemann {X E : Type} [NormedAddCommGroup X] [MeasureSpace X] [BorelSpace X]
    [IsFiniteMeasureOnCompacts (volume : Measure X)] [NormedAddCommGroup E] [NormedSpace ℝ E] [CompleteSpace E]
    {ψ : X → ℝ} (hc : Continuous ψ) (hs : HasCompactSupport ψ) {Φ : X → X → E} (hΦ : Continuous fun p : X × X => Φ p.1 p.2)
    {K : Set X} (hK : IsCompact K) {ε : ℝ} (hε : 0 < ε) :
    ∃ (s : Finset X) (c : X → ℝ), ∀ x ∈ K, dist (∫ y, ψ y • Φ y x) (∑ y ∈ s, c y • ψ y • Φ y x) ≤ ε := by
  have := isCompact_iff_compactSpace.1 hK
  --> this : CompactSpace ↑K
  let G : C(X, C(K, E)) := ContinuousMap.curry ⟨fun p => Φ p.1 p.2, hΦ.comp (continuous_id.prodMap continuous_subtype_val)⟩
  let M := (Submodule.span ℝ (Set.range fun y => ψ y • G y)).topologicalClosure
  have hi : Integrable fun y => ψ y • G y := (hc.smul G.continuous).integrable_of_hasCompactSupport hs.smul_right
  have hm : ∫ y, ψ y • G y ∈ M := by
    let f : X → M := fun y => ⟨ψ y • G y, subset_closure (Submodule.subset_span ⟨y, rfl⟩)⟩
    have : ∫ y, ψ y • G y = _ := M.subtypeₗᵢ.integral_comp_comm f
    --> this : ∫ (y : X), ψ y • G y = M.subtypeₗᵢ (∫ (x : X), f x)
    rw [this]; /-> ⊢ M.subtypeₗᵢ (∫ (x : X), f x) ∈ M -/ exact Subtype.mem _
  obtain ⟨g, hg, hd⟩ := Metric.mem_closure_iff.1 hm ε hε
  --> g : C(↑K, E);  hg : g ∈ ↑(Submodule.span ℝ (Set.range fun y => ψ y • G y)).toAddSubmonoid
  --> hd : dist (∫ (y : X), ψ y • G y) g < ε
  obtain ⟨c, rfl⟩ := Finsupp.mem_span_range_iff_exists_finsupp.1 hg
  --> c : X →₀ ℝ
  --> hg : (c.sum fun i a => a • ψ i • G i) ∈ ↑(Submodule.span ℝ (Set.range fun y => ψ y • G y)).toAddSubmonoid
  --> hd : dist (∫ (y : X), ψ y • G y) (c.sum fun i a => a • ψ i • G i) < ε
  refine ⟨c.support, c, fun x hx => ?_⟩
  --> x : X;  hx : x ∈ K  ⊢ dist (∫ (y : X), ψ y • Φ y x) (∑ y ∈ c.support, c y • ψ y • Φ y x) ≤ ε
  have := (ContinuousMap.dist_apply_le_dist ⟨x, hx⟩).trans hd.le
  --> this : dist ((∫ (y : X), ψ y • G y) ⟨x, hx⟩) ((c.sum fun i a => a • ψ i • G i) ⟨x, hx⟩) ≤ ε
  rw [ContinuousMap.integral_apply hi] at this
  --> this : dist (∫ (x_1 : X), (ψ x_1 • G x_1) ⟨x, hx⟩) ((c.sum fun i a => a • ψ i • G i) ⟨x, hx⟩) ≤ ε
  simpa [Finsupp.sum, G] using this

variable {n : ℕ}
def jet (f : (Fin n → Space) → ℝ) (x : Fin n → Space) : Option (Fin n × Fin 3) → ℝ
  | none => f x
  | some p => pd p.1 p.2 f x
lemma jet_c {f : (Fin n → Space) → ℝ} (h : ContDiff ℝ (⊤ : ℕ∞) f) (o) : Continuous fun x => jet f x o := by
  cases o
  --> ⊢ Continuous fun x => jet f x none
  · exact h.continuous
  --> val✝ : Fin n × Fin 3  ⊢ Continuous fun x => jet f x (some val✝)
  · exact (h.continuous_fderiv (by simp)).clm_apply continuous_const
lemma jet_z {f : (Fin n → Space) → ℝ} {x} (h : x ∉ tsupport f) : jet f x = 0 := by
  ext o; /-> o : Option (Fin n × Fin 3)  ⊢ jet f x o = 0 o -/ cases o <;> simp [jet, pd, image_eq_zero_of_notMem_tsupport h, fderiv_of_notMem_tsupport ℝ h]
lemma jet_cs {f : (Fin n → Space) → ℝ} (h : HasCompactSupport f) : HasCompactSupport (jet f) :=
  .intro h fun _ => jet_z
def ej (w : ℝ) (j : Option (Fin n × Fin 3) → ℝ) : ℝ := 2⁻¹ * ∑ i, ∑ k, j (some (i, k)) * j (some (i, k)) + j none * j none * w

lemma conv_jet {f g : (Fin n → Space) → ℝ} (hf : ContDiff ℝ (⊤ : ℕ∞) f) (hg : ContDiff ℝ (⊤ : ℕ∞) g)
    (cf : HasCompactSupport f) (cg : HasCompactSupport g) (x o) :
    jet (convolution f g (.mul ℝ ℝ)) x o = ∫ y, f y * jet g (x - y) o := by
  cases o
  --> ⊢ jet … x none = ∫ (y : Fin n → Space), f y * jet g (x - y) none
  · rfl
  --> val✝ : Fin n × Fin 3  ⊢ jet … x (some val✝) = ∫ (y : Fin n → Space), f y * jet g (x - y) (some val✝)
  simp only [jet, pd]
  --> ⊢ (fderiv ℝ … x) (Pi.single val✝.1 (EuclideanSpace.single val✝.2 1)) = ∫ (y : Fin n → Space), f y * (fderiv ℝ g (x - y)) (Pi.single val✝.1 (EuclideanSpace.single val✝.2 1))
  rw [(cg.hasFDerivAt_convolution_right _ hf.continuous.locallyIntegrable (hg.of_le (by simp)) x).fderiv,
    convolution_precompR_apply _ hf.continuous.locallyIntegrable (cg.fderiv ℝ) (hg.continuous_fderiv (by simp))]
  --> ⊢ MeasureTheory.convolution f (fun a => (fderiv ℝ g a) …) (ContinuousLinearMap.mul ℝ ℝ) volume x = …
  rfl

def bmp {δ : ℝ} (h : 0 < δ) : ContDiffBump (0 : Space) := ⟨δ / 2, δ, by positivity, by linarith⟩
def bS (θ : ContDiffBump (0 : Space)) (z : Space) : SS :=
  HasCompactSupport.toSchwartzMap (f := fun x => θ.normed volume (x - z))
    (θ.hasCompactSupport_normed.comp_homeomorph (Homeomorph.subRight z)) (θ.contDiff_normed.comp (by fun_prop))

lemma dense_pr (sp : Fin n → Fin 2) {ψ : (Fin n → Space) → ℝ} (hd : ContDiff ℝ (⊤ : ℕ∞) ψ) (hs : HasCompactSupport ψ)
    (ha : Anti sp ψ) {R : ℝ} (hR : tsupport ψ ⊆ Metric.closedBall 0 R) {ε : ℝ} (hε : 0 < ε) :
    ∃ g ∈ Submodule.span ℝ (Set.range (pr (n := n))), ContDiff ℝ (⊤ : ℕ∞) g ∧ Anti sp g ∧ tsupport g ⊆ Metric.closedBall 0 (R + 1) ∧
      ∀ x, dist (jet g x) (jet ψ x) ≤ ε + ε := by
  obtain ⟨δ, hδ, hu⟩ := Metric.uniformContinuous_iff.1 ((jet_cs hs).uniformContinuous_of_continuous (continuous_pi (jet_c hd))) ε hε
  --> δ : ℝ;  hδ : δ > 0;  hu : ∀ ⦃a b : Fin n → Space⦄, dist a b < δ → dist (jet ψ a) (jet ψ b) < ε
  let θ := bmp (lt_min hδ one_pos)
  let η : (Fin n → Space) → ℝ := fun x => ∏ i, θ.normed volume (x i)
  have ηd : ContDiff ℝ (⊤ : ℕ∞) η := contDiff_prod fun i _ => θ.contDiff_normed.comp (contDiff_apply ℝ Space i)
  have ηs : ∀ x, η x ≠ 0 → ‖x‖ < min δ 1 := fun x h => (pi_norm_lt_iff (lt_min hδ one_pos)).2 fun i => by
    --> x : Fin n → Space;  h : η x ≠ 0;  i : Fin n  ⊢ ‖x i‖ < min δ 1
    have : x i ∈ Function.support (θ.normed volume) := prod_ne_zero_iff.1 h i (mem_univ _)
    rwa [θ.support_normed_eq, mem_ball_zero_iff] at this
  have ηc : HasCompactSupport η := .of_support_subset_isCompact (isCompact_closedBall 0 (min δ 1)) fun x h => mem_closedBall_zero_iff.2 (ηs x h).le
  have ηp : ∀ x (π : Equiv.Perm (Fin n)), η (x ∘ π) = η x := fun x π => Equiv.prod_comp π fun i => θ.normed volume (x i)
  have ηj := continuous_pi (jet_c ηd)
  --> ηj : Continuous (jet η)
  have ψc := hd.continuous
  --> ψc : Continuous ψ
  let N : ℝ := ((SP sp).card : ℝ)⁻¹
  obtain ⟨s, c, hc⟩ := riemann (Φ := fun y x => ∑ π ∈ SP sp, (N * sn π) • jet η (x - fun i => y (π i))) ψc hs (by fun_prop) (isCompact_closedBall 0 (R + 1)) hε
  --> s : Finset (Fin n → Space);  c : (Fin n → Space) → ℝ
  --> hc : ∀ x ∈ Metric.closedBall 0 (R + 1), dist (∫ (y : Fin n → Space), ψ y • ∑ π ∈ SP sp, (N * sn π) • jet η (x - fun i => y (π i))) (∑ y ∈ s, c y • ψ y • ∑ π ∈ SP sp, (N * sn π) • jet η (x - fun i => y (π i))) ≤ ε
  let g : (Fin n → Space) → ℝ := fun x => ∑ p ∈ s ×ˢ SP sp, (c p.1 * (ψ p.1 * (N * sn p.2))) * η (x - p.1 ∘ p.2)
  have sd : ∀ z, ContDiff ℝ (⊤ : ℕ∞) fun x => η (x - z) := fun z => ηd.comp (by fun_prop)
  have gs : tsupport g ⊆ Metric.closedBall 0 (R + 1) := by
    refine closure_minimal (fun x hx => ?_) Metric.isClosed_closedBall
    --> x : Fin n → Space;  hx : x ∈ Function.support g  ⊢ x ∈ Metric.closedBall 0 (R + 1)
    obtain ⟨⟨y, π⟩, -, h⟩ := exists_ne_zero_of_sum_ne_zero hx
    --> y : Fin n → Space;  π : Equiv.Perm (Fin n)
    --> h : c (y, π).1 * (ψ (y, π).1 * (N * sn (y, π).2)) * η (x - (y, π).1 ∘ ⇑(y, π).2) ≠ 0
    have h1 := (ηs _ (right_ne_zero_of_mul h)).trans_le (min_le_right _ _)
    --> h1 : ‖x - (y, π).1 ∘ ⇑(y, π).2‖ < 1
    have h2 := mem_closedBall_zero_iff.1 (hR (subset_closure (left_ne_zero_of_mul (right_ne_zero_of_mul (left_ne_zero_of_mul h)))))
    --> h2 : ‖(y, π).1‖ ≤ R
    have h3 : ‖y ∘ π‖ ≤ ‖y‖ := (pi_norm_le_iff_of_nonneg (norm_nonneg _)).2 fun i => norm_le_pi_norm y _
    rw [mem_closedBall_zero_iff]; /-> ⊢ ‖x‖ ≤ R + 1 -/ linarith [norm_sub_norm_le x (y ∘ π)]
  refine ⟨g, ?_, ContDiff.sum fun _ _ => contDiff_const.mul (sd _), ?_, gs, fun x => ?_⟩
  --> ⊢ g ∈ Submodule.span ℝ (Set.range pr)
  · simp only [g, ← sum_fn]
    --> ⊢ (∑ c_1 ∈ s ×ˢ SP sp, fun a => c c_1.1 * (ψ c_1.1 * (N * sn c_1.2)) * η (a - c_1.1 ∘ ⇑c_1.2)) ∈ Submodule.span ℝ (Set.range pr)
    exact Submodule.sum_mem _ fun p _ => Submodule.smul_mem _ (c p.1 * (ψ p.1 * (N * sn p.2))) (Submodule.subset_span ⟨fun i => bS θ (p.1 (p.2 i)), rfl⟩)
  --> ⊢ Anti sp g
  · intro i j hij h x
    --> i j : Fin n;  hij : i ≠ j;  h : sp i = sp j;  x : Fin n → Space  ⊢ g (x ∘ ⇑(Equiv.swap i j)) = -g x
    simp only [g, sum_product, ← sum_neg_distrib]
    --> ⊢ ∑ x_1 ∈ s, ∑ x_2 ∈ SP sp, c x_1 * (ψ x_1 * (N * sn x_2)) * η (x ∘ ⇑(Equiv.swap i j) - x_1 ∘ ⇑x_2) = ∑ x_1 ∈ s, ∑ x_2 ∈ SP sp, -(c x_1 * (ψ x_1 * (N * sn x_2)) * η (x - x_1 ∘ ⇑x_2))
    refine sum_congr rfl fun y _ => sum_equiv (Equiv.mulRight (Equiv.swap i j)) (fun π => ?_) fun π _ => ?_
    --> y : Fin n → Space;  x✝ : y ∈ s;  π : Equiv.Perm (Fin n)
    --> ⊢ π ∈ SP sp ↔ (Equiv.mulRight (Equiv.swap i j)) π ∈ SP sp
    · simp only [mem_SP]
      --> ⊢ (∀ (i : Fin n), sp (π i) = sp i) ↔ ∀ (i_1 : Fin n), sp (((Equiv.mulRight (Equiv.swap i j)) π) i_1) = sp i_1
      rw [← (Equiv.swap i j).forall_congr_right]; /-> ⊢ (∀ (a : Fin n), sp (π ((Equiv.swap i j) a)) = sp ((Equiv.swap i j) a)) ↔ … -/ simp [sp_swap h]
    --> y : Fin n → Space;  x✝¹ : y ∈ s;  π : Equiv.Perm (Fin n);  x✝ : π ∈ SP sp
    --> ⊢ c y * (ψ y * (N * sn π)) * η (x ∘ ⇑(Equiv.swap i j) - y ∘ ⇑π) = -(c y * (ψ y * (N * sn ((Equiv.mulRight (Equiv.swap i j)) π))) * η (x - y ∘ ⇑((Equiv.mulRight (Equiv.swap i j)) π)))
    · rw [← ηp _ (Equiv.swap i j), ← neg_mul]
      --> ⊢ c y * (ψ y * (N * sn π)) * η ((x ∘ ⇑(Equiv.swap i j) - y ∘ ⇑π) ∘ ⇑(Equiv.swap i j)) = -(c y * …) * …
      congr 1
      --> ⊢ c y * (ψ y * (N * sn π)) = -(c y * (ψ y * (N * sn ((Equiv.mulRight (Equiv.swap i j)) π))))
      · simp [sn, hij]
      --> ⊢ η ((x ∘ ⇑(Equiv.swap i j) - y ∘ ⇑π) ∘ ⇑(Equiv.swap i j)) = η (x - y ∘ ⇑((Equiv.mulRight (Equiv.swap i j)) π))
      · congr 1; ext1 k; /-> k : Fin n  ⊢ ((x ∘ ⇑(Equiv.swap i j) - y ∘ ⇑π) ∘ ⇑(Equiv.swap i j)) k = (x - y ∘ ⇑((Equiv.mulRight (Equiv.swap i j)) π)) k -/ simp
  --> x : Fin n → Space
  by_cases hx : x ∈ Metric.closedBall 0 (R + 1)
  swap
  --> hx : x ∉ Metric.closedBall 0 (R + 1)
  · rw [jet_z fun h => hx (gs h), jet_z fun h => hx (Metric.closedBall_subset_closedBall (by linarith) (hR h)), dist_self]; /-> ⊢ 0 ≤ ε + ε -/ linarith
  --> hx : x ∈ Metric.closedBall 0 (R + 1)
  have e1 : jet g x = ∑ y ∈ s, c y • ψ y • ∑ π ∈ SP sp, (N * sn π) • jet η (x - fun i => y (π i)) := by
    ext o; cases o
    --> ⊢ jet g x none = (∑ y ∈ s, c y • ψ y • ∑ π ∈ SP sp, (N * sn π) • jet η (x - fun i => y (π i))) none
    · simp [jet, g, sum_product, mul_sum, mul_assoc, Function.comp_def]
    --> val✝ : Fin n × Fin 3  ⊢ jet g x (some val✝) = (∑ y ∈ s, …) (some val✝)
    · simp only [jet, g, pd_sum _ _ fun _ => sd _]
      --> ⊢ ∑ j ∈ s ×ˢ SP sp, c j.1 * (ψ j.1 * (N * sn j.2)) * pd val✝.1 val✝.2 (fun x => η (x - j.1 ∘ ⇑j.2)) x = …
      simp [jet, pd, sum_product, mul_sum, mul_assoc, Function.comp_def, fderiv_comp_sub]
  have I : ∀ {f : (Fin n → Space) → Option (Fin n × Fin 3) → ℝ}, Continuous f → Integrable fun y => ψ y • f y :=
    fun h => (ψc.smul h).integrable_of_hasCompactSupport hs.smul_right
  have e2 : ∫ y, ψ y • ∑ π ∈ SP sp, (N * sn π) • jet η (x - fun i => y (π i)) = ∫ y, ψ y • jet η (x - y) := by
    simp only [smul_sum]
    --> ⊢ ∫ (y : Fin n → Space), ∑ x_1 ∈ SP sp, ψ y • (N * sn x_1) • jet η (x - fun i => y (x_1 i)) = …
    rw [integral_finset_sum _ fun _ _ => I (by fun_prop), sum_congr rfl (g := fun _ => N • ∫ y, ψ y • jet η (x - y))]
    --> ⊢ ∑ x_1 ∈ SP sp, N • ∫ (y : Fin n → Space), ψ y • jet η (x - y) = ∫ (y : Fin n → Space), ψ y • jet η (x - y)
    · rw [sum_const, ← Nat.cast_smul_eq_nsmul ℝ, smul_inv_smul₀ (SP_pos sp).ne']
    --> ⊢ ∀ x_1 ∈ SP sp, ∫ (a : Fin n → Space), ψ a • (N * sn x_1) • jet η (x - fun i => a (x_1 i)) ∂volume = N • …
    intro π hπ
    --> π : Equiv.Perm (Fin n);  hπ : π ∈ SP sp
    --> ⊢ ∫ (a : Fin n → Space), ψ a • (N * sn π) • jet η (x - fun i => a (π i)) ∂volume = …
    have := (volume_preserving_arrowCongr' π.symm (MeasurableEquiv.refl Space) (.id _)).integral_comp' fun y => ψ y • jet η (x - y)
    --> this : ∫ (x_1 : Fin n → Space), ψ ((MeasurableEquiv.arrowCongr' (Equiv.symm π) (MeasurableEquiv.refl Space)) x_1) • jet η (x - (MeasurableEquiv.arrowCongr' (Equiv.symm π) (MeasurableEquiv.refl Space)) x_1) ∂volume = ∫ (y : Fin n → Space), ψ y • jet η (x - y) ∂volume
    rw [← this, ← integral_smul]; congr 1; ext1 y
    --> y : Fin n → Space
    --> ⊢ ψ y • (N * sn π) • jet η (x - fun i => y (π i)) = N • ψ ((MeasurableEquiv.arrowCongr' (Equiv.symm π) (MeasurableEquiv.refl Space)) y) • jet η (x - (MeasurableEquiv.arrowCongr' (Equiv.symm π) (MeasurableEquiv.refl Space)) y)
    change _ = N • ψ (y ∘ π) • jet η (x - fun i => y (π i))
    --> ⊢ ψ y • (N * sn π) • jet η (x - fun i => y (π i)) = N • ψ (y ∘ ⇑π) • jet η (x - fun i => y (π i))
    rw [ha.perm π hπ]; /-> ⊢ ψ y • (N * sn π) • jet η (x - fun i => y (π i)) = N • (sn π * ψ y) • jet η (x - fun i => y (π i)) -/ module
  have := hc x hx
  --> this : dist (∫ (y : Fin n → Space), ψ y • ∑ π ∈ SP sp, (N * sn π) • jet η (x - fun i => y (π i))) (∑ y ∈ s, c y • ψ y • ∑ π ∈ SP sp, (N * sn π) • jet η (x - fun i => y (π i))) ≤ ε
  rw [← e1, e2, dist_comm] at this
  --> this : dist (jet g x) (∫ (y : Fin n → Space), ψ y • jet η (x - y)) ≤ ε
  refine (dist_triangle _ _ _).trans (add_le_add this ((dist_pi_le_iff hε.le).2 fun o => ?_))
  --> o : Option (Fin n × Fin 3)  ⊢ dist ((∫ (y : Fin n → Space), ψ y • jet η (x - y)) o) (jet ψ x o) ≤ ε
  have : (volume : Measure (Fin n → Space)).IsNegInvariant := Measure.pi.isNegInvariant _
  rw [eval_integral (I (by fun_prop)).eval]
  --> ⊢ dist (∫ (x_1 : Fin n → Space), (ψ x_1 • jet η (x - x_1)) o ∂volume) (jet ψ x o) ≤ ε
  simp only [Pi.smul_apply, smul_eq_mul]
  --> ⊢ dist (∫ (x_1 : Fin n → Space), ψ x_1 * jet η (x - x_1) o ∂volume) (jet ψ x o) ≤ ε
  rw [← conv_jet hd ηd hs ηc, ← convolution_flip, ContinuousLinearMap.flip_mul, conv_jet ηd hd ηc hs]
  --> ⊢ dist (∫ (y : Fin n → Space), η y * jet ψ (x - y) o) (jet ψ x o) ≤ ε
  refine dist_convolution_le (f := η) (g := fun x => jet ψ x o) (R := δ) hε.le (fun x h => mem_ball_zero_iff.2 ((ηs x h).trans_le (min_le_left _ _)))
    (fun x => prod_nonneg fun _ _ => θ.nonneg_normed _) ?_ (jet_c hd o).aestronglyMeasurable fun y hy => (dist_le_pi_dist _ _ o).trans (hu hy).le
  --> ⊢ ∫ (x : Fin n → Space), η x ∂volume = 1
  simp only [η, integral_fintype_prod_volume_eq_prod fun _ : Fin n => θ.normed volume, θ.integral_normed, prod_const_one]

lemma VV_loc {U K} (hU : Pt U) (hK : Pt K) (c) {R : ℝ} (hR : 0 < R) : IntegrableOn (VV (n := n) U K c) (Metric.closedBall 0 R) := by
  have hb : BI ((Metric.closedBall (0 : Space) R).indicator fun _ => 1) :=
    ⟨measurable_const.indicator measurableSet_closedBall, ⟨1, fun x => by unfold Set.indicator; /-> x : Space  ⊢ |if x ∈ Metric.closedBall 0 R then (fun x => 1) x else 0| ≤ 1 -/ split_ifs <;> simp⟩,
      (integrableOn_const measure_closedBall_lt_top.ne).integrable_indicator measurableSet_closedBall⟩
  --> hb : BI ((Metric.closedBall 0 R).indicator fun x => 1)
  refine (hiV (n := n) _ (fun _ => hb) hU hK c).1.integrableOn.congr_fun (fun x hx => ?_) measurableSet_closedBall
  --> x : Fin n → Space;  hx : x ∈ Metric.closedBall 0 R
  --> ⊢ (fun x => (∏ k, (Metric.closedBall 0 R).indicator (fun x => 1) (x k)) * VV U K c x) x = VV U K c x
  have : ∀ i, ‖x i‖ ≤ R := (pi_norm_le_iff_of_nonneg hR.le).1 (mem_closedBall_zero_iff.1 hx)
  simp [this]

lemma ej_le (w : ℝ) {j : Option (Fin n × Fin 3) → ℝ} {B : ℝ} (h : ∀ o, j o * j o ≤ B) : |ej w j| ≤ B * (3 * n + |w|) := by
  have h0 : 0 ≤ ∑ i, ∑ k, j (some (i, k)) * j (some (i, k)) := sum_nonneg fun _ _ => sum_nonneg fun _ _ => mul_self_nonneg _
  have h1 : ∑ i, ∑ k, j (some (i, k)) * j (some (i, k)) ≤ ∑ _i : Fin n, ∑ _k : Fin 3, B := sum_le_sum fun _ _ => sum_le_sum fun _ _ => h _
  simp only [sum_const, card_univ, Fintype.card_fin, nsmul_eq_mul, Nat.cast_ofNat] at h1
  --> h1 : ∑ i, ∑ k, j (some (i, k)) * j (some (i, k)) ≤ ↑n * (3 * B)
  refine (abs_add_le _ _).trans ?_
  --> ⊢ |2⁻¹ * ∑ i, ∑ k, j (some (i, k)) * j (some (i, k))| + |j none * j none * w| ≤ B * (3 * ↑n + |w|)
  rw [abs_of_nonneg (by positivity), abs_mul, abs_mul_self]; /-> ⊢ 2⁻¹ * ∑ i, ∑ k, j (some (i, k)) * j (some (i, k)) + j none * j none * |w| ≤ B * (3 * ↑n + |w|) -/ nlinarith [h none, abs_nonneg w]

lemma ed_meas {W f : (Fin n → Space) → ℝ} (hW : Measurable W) (h : ContDiff ℝ (⊤ : ℕ∞) f) : AEStronglyMeasurable (ed W f f) := by
  have : ∀ i k, Measurable (pd i k f) := fun i k => (jet_c h (some (i, k))).measurable
  have := h.continuous.measurable
  --> this : Measurable f
  exact Measurable.aestronglyMeasurable (by unfold ed; /-> ⊢ Measurable fun x => 2⁻¹ * ∑ i, ∑ k, pd i k f x * pd i k f x + f x * f x * W x -/ fun_prop)
lemma VV_meas {U K} (hU : Pt U) (hK : Pt K) (c) : Measurable (VV (n := n) U K c) := by
  have := hU.m; have := hK.m; unfold VV; /-> this✝ : Measurable U;  this : Measurable K  ⊢ Measurable fun x => ∑ i, U (x i) + 2⁻¹ * ∑ j, ∑ i ∈ univ.erase j, K (x i - x j) + c -/ fun_prop

lemma ed_dom {U K} (hU : Pt U) (hK : Pt K) (c) {R : ℝ} (hR : 0 < R) (B : ℝ) : ∃ G : (Fin n → Space) → ℝ, Integrable G ∧
    ∀ g, tsupport g ⊆ Metric.closedBall 0 R → ∀ x, ‖jet g x‖ ≤ B → ‖ed (VV U K c) g g x‖ ≤ G x := by
  refine ⟨(Metric.closedBall 0 R).indicator fun x => B * B * (3 * n + |VV U K c x|), IntegrableOn.integrable_indicator
    (((integrableOn_const measure_closedBall_lt_top.ne).add (VV_loc hU hK c hR).abs).const_mul _) measurableSet_closedBall, fun g hg x hB => ?_⟩
  --> g : (Fin n → Space) → ℝ;  hg : tsupport g ⊆ Metric.closedBall 0 R;  x : Fin n → Space
  --> hB : ‖jet g x‖ ≤ B
  --> ⊢ ‖ed (VV U K c) g g x‖ ≤ (Metric.closedBall 0 R).indicator (fun x => B * B * (3 * ↑n + |VV U K c x|)) x
  change |ej _ (jet g x)| ≤ _
  --> ⊢ |ej (VV U K c x) (jet g x)| ≤ (Metric.closedBall 0 R).indicator (fun x => B * B * (3 * ↑n + |VV U K c x|)) x
  unfold Set.indicator; split_ifs with h
  --> h : x ∈ Metric.closedBall 0 R
  --> ⊢ |ej (VV U K c x) (jet g x)| ≤ (fun x => B * B * (3 * ↑n + |VV U K c x|)) x
  · refine ej_le _ fun o => ?_
    --> o : Option (Fin n × Fin 3)  ⊢ jet g x o * jet g x o ≤ B * B
    have := abs_le.1 ((norm_le_pi_norm _ o).trans hB); /-> this : -B ≤ jet g x o ∧ jet g x o ≤ B -/ nlinarith
  --> h : x ∉ Metric.closedBall 0 R  ⊢ |ej (VV U K c x) (jet g x)| ≤ 0
  · simp [jet_z fun k => h (hg k), ej]
lemma ed_int {U K} (hU : Pt U) (hK : Pt K) (c) {ψ : (Fin n → Space) → ℝ} (hd : ContDiff ℝ (⊤ : ℕ∞) ψ) (hs : HasCompactSupport ψ) :
    Integrable (ed (VV U K c) ψ ψ) := by
  obtain ⟨R, R0, hR⟩ := hs.isBounded.subset_closedBall_lt 0 0
  --> R : ℝ;  R0 : 0 < R;  hR : tsupport ψ ⊆ Metric.closedBall 0 R
  obtain ⟨B, hB⟩ := (jet_cs hs).exists_bound_of_continuous (continuous_pi (jet_c hd))
  --> B : ℝ;  hB : ∀ (x : Fin n → Space), ‖jet ψ x‖ ≤ B
  obtain ⟨G, hG, h⟩ := ed_dom (n := n) hU hK c R0 B
  --> G : (Fin n → Space) → ℝ;  hG : Integrable G volume
  --> h : ∀ (g : (Fin n → Space) → ℝ), tsupport g ⊆ Metric.closedBall 0 R → ∀ (x : Fin n → Space), ‖jet g x‖ ≤ B → ‖ed (VV U K c) g g x‖ ≤ G x
  exact hG.mono' (ed_meas (VV_meas hU hK c) hd) (.of_forall fun x => h _ hR x (hB x))

lemma exists_on {o : Type} [Fintype o] [DecidableEq o] {φ : o → SS} (hφ : ON φ) (s : Finset SS) :
    ∃ (m : ℕ) (v : Fin m → SS), ON (Sum.elim φ v) ∧ ∀ f ∈ s, f ∈ Submodule.span ℝ (Set.range (Sum.elim φ v)) := by
  induction' s using Finset.cons_induction with f s _ ih
  --> ⊢ ∃ m v, ON (Sum.elim φ v) ∧ ∀ f ∈ ∅, f ∈ Submodule.span ℝ (Set.range (Sum.elim φ v))
  · exact ⟨0, Fin.elim0, by simpa [ON] using hφ, by simp⟩
  --> f : SS;  h✝ : f ∉ s
  --> ih : ∃ m v, ON (Sum.elim φ v) ∧ ∀ f ∈ s, f ∈ Submodule.span ℝ (Set.range (Sum.elim φ v))
  --> ⊢ ∃ m v, ON (Sum.elim φ v) ∧ ∀ f_1 ∈ cons f s h✝, f_1 ∈ Submodule.span ℝ (Set.range (Sum.elim φ v))
  obtain ⟨m, v, hv, hs⟩ := ih
  --> m : ℕ;  v : Fin m → SS;  hv : ON (Sum.elim φ v)
  --> hs : ∀ f ∈ s, f ∈ Submodule.span ℝ (Set.range (Sum.elim φ v))
  let t := ∑ p, SB f (Sum.elim φ v p) • Sum.elim φ v p
  have ht : t ∈ Submodule.span ℝ (Set.range (Sum.elim φ v)) := (Submodule.mem_span_range_iff_exists_fun ℝ).2 ⟨_, rfl⟩
  by_cases h0 : SB (f - t) (f - t) = 0
  --> h0 : SB (f - t) (f - t) = 0
  · refine ⟨m, v, hv, (forall_mem_cons _ _).2 ⟨?_, hs⟩⟩
    --> ⊢ f ∈ Submodule.span ℝ (Set.range (Sum.elim φ v))
    have := (integral_eq_zero_iff_of_nonneg (fun _ => mul_self_nonneg _) ((bi (f - t)).mul (bi _)).i).1 h0
    --> this : (fun x => (f - t) x * (f - t) x) =ᵐ[volume] 0
    have := (Continuous.ae_eq_iff_eq volume ((f - t).continuous.mul (f - t).continuous) continuous_zero).1 this
    --> this : ⇑(f - t) * ⇑(f - t) = 0
    convert ht; ext x; /-> x : Space  ⊢ f x = t x -/ simpa [sub_eq_zero] using congrFun this x
  --> h0 : ¬SB (f - t) (f - t) = 0
  have hp := Real.sqrt_pos.2 ((SB_nn _).lt_of_ne' h0)
  --> hp : 0 < √(SB (f - t) (f - t))
  let g := (√(SB (f - t) (f - t)))⁻¹ • (f - t)
  have g1 : SB g g = 1 := by
    simp only [g, bSB.smull, bSB.smulr]; field_simp; /-> ⊢ SB (f - t) (f - t) = √(SB (f - t) (f - t)) ^ 2 -/ rw [Real.sq_sqrt (SB_nn _)]
  have g2 : ∀ p, SB g (Sum.elim φ v p) = 0 := fun p => by
    --> p : o ⊕ Fin m  ⊢ SB g (Sum.elim φ v p) = 0
    simp only [g, bSB.smull]; rw [bSB.subl _ _ (Sum.elim φ v p)]
    --> ⊢ (√(SB (f - t) (f - t)))⁻¹ * (SB f (Sum.elim φ v p) - SB t (Sum.elim φ v p)) = 0
    simp only [t, bSB.cl, hv _ _, mul_ite, mul_one, mul_zero, sum_ite_eq', mem_univ, if_true, sub_self]
  have g3 : f = t + √(SB (f - t) (f - t)) • g := by rw [smul_inv_smul₀ hp.ne']; /-> ⊢ f = t + (f - t) -/ abel
  clear_value g
  have le : Submodule.span ℝ (Set.range (Sum.elim φ v)) ≤ Submodule.span ℝ (Set.range (Sum.elim φ (Fin.cons g v : Fin (m+1) → SS))) :=
    Submodule.span_mono (by rintro _ ⟨p | p, rfl⟩; /-> p : o  ⊢ Sum.elim φ v (Sum.inl p) ∈ Set.range (Sum.elim φ (Fin.cons g v)) -/ exacts [⟨.inl p, rfl⟩, ⟨.inr p.succ, by simp⟩])
  refine ⟨m + 1, Fin.cons g v, ?_, (forall_mem_cons _ _).2 ⟨?_, fun f hf => le (hs f hf)⟩⟩
  --> ⊢ ON (Sum.elim φ (Fin.cons g v))
  · simp [ON, forall_and] at hv g2
    --> hv : ((∀ (a a_1 : o), SB (φ a) (φ a_1) = if a = a_1 then 1 else 0) ∧ ∀ (b : Fin m) (a : o), SB (v b) (φ a) = 0) ∧ (∀ (a : o) (b : Fin m), SB (φ a) (v b) = 0) ∧ ∀ (b b_1 : Fin m), SB (v b) (v b_1) = if b = b_1 then 1 else 0
    --> g2 : (∀ (a : o), SB g (φ a) = 0) ∧ ∀ (b : Fin m), SB g (v b) = 0
    simp [ON, Fin.forall_fin_succ, hv, g1, g2, SB_comm _ g, (Fin.succ_ne_zero _).symm]
  --> ⊢ f ∈ Submodule.span ℝ (Set.range (Sum.elim φ (Fin.cons g v)))
  · rw [g3]; /-> ⊢ t + √(SB (f - t) (f - t)) • g ∈ Submodule.span ℝ (Set.range (Sum.elim φ (Fin.cons g v))) -/ exact add_mem (le ht) (Submodule.smul_mem _ _ (Submodule.subset_span ⟨.inr 0, rfl⟩))

lemma Num_kt {κ : Type} [Fintype κ] [DecidableEq κ] (sp : Fin n → Fin 2) (Q : Fin n → κ) : ∑ i, b i (a i (kt sp Q)) = (n : ℝ) • kt sp Q := by
  simp only [Fintype.sum_prod_type, ← E_ap, E_kt]
  --> ⊢ (∑ x, ∑ i, if x = Q i then kt sp (Function.update Q i x) else 0) = ↑n • kt sp Q
  rw [sum_comm]; /-> ⊢ (∑ y, ∑ x, if x = Q y then kt sp (Function.update Q y x) else 0) = ↑n • kt sp Q -/ simp [Nat.cast_smul_eq_nsmul]

theorem lower_of_fock (sp : Fin n → Fin 2) {U K} (hU : Pt U) (hK : Pt K) (c) {φ : Fin 6 → SS} (hφ : ON φ)
    (H : ∀ m (v : Fin m → SS), ON (Sum.elim φ v) → ∀ Ψ, ∑ i, b i (a i Ψ) = (n : ℝ) • Ψ →
      0 ≤ FE (hM U (Sum.elim φ v)) (uM K (Sum.elim φ v)) Ψ Ψ + c * ⟪Ψ, Ψ⟫)
    {ψ : (Fin n → Space) → ℝ} (hd : ContDiff ℝ (⊤ : ℕ∞) ψ) (hs : HasCompactSupport ψ) (ha : Anti sp ψ) :
    0 ≤ ∫ x, ed (VV U K c) ψ ψ x := by
  have key : ∀ g ∈ Submodule.span ℝ (Set.range (pr (n := n))), Anti sp g → 0 ≤ ∫ x, ed (VV U K c) g g x := by
    intro g hg ga
    --> g : (Fin n → Space) → ℝ;  hg : g ∈ Submodule.span ℝ (Set.range pr);  ga : Anti sp g
    obtain ⟨w, hw⟩ := Finsupp.mem_span_range_iff_exists_finsupp.1 hg
    --> w : (Fin n → SS) →₀ ℝ;  hw : (w.sum fun i a => a • pr i) = g
    have := Classical.decEq SS
    --> this : DecidableEq SS
    obtain ⟨m, v, hv, h⟩ := exists_on hφ (w.support.biUnion fun f => univ.image f)
    --> m : ℕ;  v : Fin m → SS;  hv : ON (Sum.elim φ v)
    --> h : ∀ f ∈ w.support.biUnion fun f => image f univ, f ∈ Submodule.span ℝ (Set.range (Sum.elim φ v))
    have : g ∈ Submodule.span ℝ (Set.range fun Q : Fin n → _ => pr fun i => Sum.elim φ v (Q i)) := by
      rw [← hw]
      --> ⊢ (w.sum fun i a => a • pr i) ∈ Submodule.span ℝ (Set.range fun Q => pr fun i => Sum.elim φ v (Q i))
      refine Submodule.sum_mem _ fun f hf => Submodule.smul_mem _ _ ?_
      --> f : Fin n → SS;  hf : f ∈ w.support
      --> ⊢ pr f ∈ Submodule.span ℝ (Set.range fun Q => pr fun i => Sum.elim φ v (Q i))
      choose d hd using fun i => (Submodule.mem_span_range_iff_exists_fun ℝ).1 (h (f i) (mem_biUnion.2 ⟨f, hf, by simp⟩))
      --> d : Fin n → Fin 6 ⊕ Fin m → ℝ;  hd : ∀ (i : Fin n), ∑ i_1, d i i_1 • Sum.elim φ v i_1 = f i
      refine (Submodule.mem_span_range_iff_exists_fun ℝ).2 ⟨fun Q => ∏ i, d i (Q i), funext fun x => ?_⟩
      --> x : Fin n → Space
      --> ⊢ (∑ i, (fun Q => ∏ i, d i (Q i)) i • pr fun i_1 => Sum.elim φ v (i i_1)) x = pr f x
      simp only [pr, ← hd, SchwartzMap.sum_apply, Fintype.prod_sum, Finset.sum_apply, Pi.smul_apply, SchwartzMap.smul_apply, smul_eq_mul, prod_mul_distrib]
    --> this : g ∈ Submodule.span ℝ (Set.range fun Q => pr fun i => Sum.elim φ v (Q i))
    obtain ⟨C, hC⟩ := (Submodule.mem_span_range_iff_exists_fun ℝ).1 (Submodule.smul_mem _ ((SP sp).card : ℝ)⁻¹ this)
    --> C : (Fin n → Fin 6 ⊕ Fin m) → ℝ
    --> hC : (∑ i, C i • pr fun i_1 => Sum.elim φ v (i i_1)) = (↑(#(SP sp)))⁻¹ • g
    have e1 : tens (Sum.elim φ v) C = fun x => ((SP sp).card : ℝ)⁻¹ * g x := funext fun x => by simpa [tens] using congrFun hC x
    have N0 := (SP_pos sp).ne'
    --> N0 : ↑(#(SP sp)) ≠ 0
    have e : g = tens (Sum.elim φ v) (asym sp C) := funext fun x => by
      --> x : Fin n → Space  ⊢ g x = tens (Sum.elim φ v) (asym sp C) x
      rw [← tens_asym, e1, Anti.asym fun i j a b x => by simp [ga i j a b], mul_inv_cancel_left₀ N0]
    rw [e, (hiT hv hU hK c sp (((SP sp).card : ℝ)⁻¹ • ∑ Q, asym sp C Q • kt sp Q) (asym sp C)
      (fun Q => by rw [real_inner_smul_left, JJ, (asym_anti _ _).asym, inv_mul_cancel_left₀ N0]) _ (smul_inv_smul₀ N0 _).symm).2]
    --> ⊢ 0 ≤ ↑(#(SP sp)) * (FE (hM U (Sum.elim φ v)) (uM K (Sum.elim φ v)) ((↑(#(SP sp)))⁻¹ • ∑ Q, asym sp C Q • kt sp Q) ((↑(#(SP sp)))⁻¹ • ∑ Q, asym sp C Q • kt sp Q) + c * ⟪(↑(#(SP sp)))⁻¹ • ∑ Q, asym sp C Q • kt sp Q, (↑(#(SP sp)))⁻¹ • ∑ Q, asym sp C Q • kt sp Q⟫)
    refine mul_nonneg (SP_pos sp).le (H m v hv _ ?_)
    --> ⊢ ∑ i, (b i) ((a i) …) = ↑n • …
    simp only [map_smul, map_sum, ← smul_sum]
    --> ⊢ (↑(#(SP sp)))⁻¹ • ∑ x, ∑ x_1, asym sp C x_1 • (b x) ((a x) (kt sp x_1)) = …
    rw [sum_comm]; /-> ⊢ (↑(#(SP sp)))⁻¹ • ∑ y, ∑ x, asym sp C y • (b x) ((a x) (kt sp y)) = … -/ simp only [← smul_sum, Num_kt, smul_comm _ (n:ℝ)]
  obtain ⟨R, R0, hR⟩ := hs.isBounded.subset_closedBall_lt 0 0
  --> R : ℝ;  R0 : 0 < R;  hR : tsupport ψ ⊆ Metric.closedBall 0 R
  obtain ⟨B, hB⟩ := (jet_cs hs).exists_bound_of_continuous (continuous_pi (jet_c hd))
  --> B : ℝ;  hB : ∀ (x : Fin n → Space), ‖jet ψ x‖ ≤ B
  obtain ⟨G, hG, h⟩ := ed_dom (n := n) hU hK c (add_pos R0 one_pos) (B + 2)
  --> G : (Fin n → Space) → ℝ;  hG : Integrable G volume
  --> h : ∀ (g : (Fin n → Space) → ℝ), tsupport g ⊆ Metric.closedBall 0 (R + 1) → ∀ (x : Fin n → Space), ‖jet g x‖ ≤ B + 2 → ‖ed (VV U K c) g g x‖ ≤ G x
  choose g g1 g2 g3 g4 g5 using fun k : ℕ => dense_pr sp hd hs ha hR (Nat.one_div_pos_of_nat (n := k))
  --> g : ℕ → (Fin n → Space) → ℝ;  g1 : ∀ (k : ℕ), g k ∈ Submodule.span ℝ (Set.range pr)
  --> g2 : ∀ (k : ℕ), ContDiff ℝ (↑⊤) (g k);  g3 : ∀ (k : ℕ), Anti sp (g k)
  --> g4 : ∀ (k : ℕ), tsupport (g k) ⊆ Metric.closedBall 0 (R + 1)
  --> g5 : ∀ (k : ℕ) (x : Fin n → Space), dist (jet (g k) x) (jet ψ x) ≤ 1 / (↑k + 1) + 1 / (↑k + 1)
  refine ge_of_tendsto' (tendsto_integral_of_dominated_convergence (f := ed (VV U K c) ψ ψ) G (fun k => ed_meas (VV_meas hU hK c) (g2 k)) hG
    (fun k => .of_forall fun x => h _ (g4 k) x ?_) (.of_forall fun x => ?_)) fun k => key _ (g1 k) (g3 k)
  --> k : ℕ;  x : Fin n → Space  ⊢ ‖jet (g k) x‖ ≤ B + 2
  · have : 1 / ((k:ℝ) + 1) ≤ 1 := div_le_one_of_le₀ (by simp) (by positivity)
    linarith [g5 k x, hB x, norm_sub_norm_le (jet (g k) x) (jet ψ x), dist_eq_norm (jet (g k) x) (jet ψ x)]
  --> x : Fin n → Space
  --> ⊢ Tendsto (fun n_1 => ed (VV U K c) (g n_1) (g n_1) x) atTop (𝓝 (ed (VV U K c) ψ ψ x))
  · have t := tendsto_one_div_add_atTop_nhds_zero_nat (𝕜 := ℝ)
    --> t : Tendsto (fun n => 1 / (↑n + 1)) atTop (𝓝 0)
    have : Tendsto (fun k => jet (g k) x) atTop (𝓝 (jet ψ x)) :=
      tendsto_iff_dist_tendsto_zero.2 (squeeze_zero (fun _ => dist_nonneg) (fun k => g5 k x) (by simpa using t.add t))
    have k := tendsto_pi_nhds.1 this
    --> k : ∀ (x_1 : Option (Fin n × Fin 3)), Tendsto (fun i => jet (g i) x x_1) atTop (𝓝 (jet ψ x x_1))
    exact ((tendsto_finset_sum _ fun i _ => tendsto_finset_sum _ fun j _ => (k (some (i, j))).mul (k (some (i, j)))).const_mul 2⁻¹).add (((k none).mul (k none)).mul_const (VV U K c x))

lemma cutoff (sp : Fin n → Fin 2) {W ψ : (Fin n → Space) → ℝ} (hW : Measurable W) (hd : ContDiff ℝ (⊤ : ℕ∞) ψ) (ha : Anti sp ψ)
    (i0 : Integrable fun x => ψ x ^ 2) (i1 : Integrable (ed 0 ψ ψ)) (i2 : Integrable (ed W ψ ψ)) (h : ∫ x, ed W ψ ψ x < 0) :
    ∃ g, ContDiff ℝ (⊤ : ℕ∞) g ∧ HasCompactSupport g ∧ Anti sp g ∧ ∫ x, ed W g g x < 0 := by
  let θ := bmp one_pos
  let η : (Fin n → Space) → ℝ := fun x => ∏ i, θ (x i)
  have ηd : ContDiff ℝ (⊤ : ℕ∞) η := contDiff_prod fun i _ => θ.contDiff.comp (contDiff_apply ℝ Space i)
  have ηc : HasCompactSupport η := .of_support_subset_isCompact (isCompact_univ_pi fun _ => θ.hasCompactSupport)
    fun x h i _ => subset_closure (prod_ne_zero_iff.1 h i (mem_univ _))
  have η0 : η 0 = 1 := prod_eq_one fun _ _ => θ.one_of_mem_closedBall (by simp [θ.rIn_pos.le])
  obtain ⟨B, hB⟩ := (jet_cs ηc).exists_bound_of_continuous (continuous_pi (jet_c ηd))
  --> B : ℝ;  hB : ∀ (x : Fin n → Space), ‖jet η x‖ ≤ B
  have hB' : ∀ x o, jet η x o ^ 2 ≤ B ^ 2 := fun x o => by have := abs_le.1 ((norm_le_pi_norm _ o).trans (hB x)); /-> x : Fin n → Space;  o : Option (Fin n × Fin 3);  this : -B ≤ jet η x o ∧ jet η x o ≤ B  ⊢ jet η x o ^ 2 ≤ B ^ 2 -/ nlinarith
  let g : ℝ → (Fin n → Space) → ℝ := fun t x => η (t • x) * ψ x
  have gd : ∀ t, ContDiff ℝ (⊤ : ℕ∞) (g t) := fun t => (ηd.comp (by fun_prop)).mul hd
  have gp : ∀ t i k x, pd i k (g t) x = η (t • x) * pd i k ψ x + ψ x * (t * pd i k η (t • x)) := by
    intro t i k x
    --> t : ℝ;  i : Fin n;  k : Fin 3;  x : Fin n → Space
    have : HasFDerivAt (g t) _ x := ((ηd.differentiable (by simp) _).hasFDerivAt.comp x ((hasFDerivAt_id x).const_smul t)).mul (hd.differentiable (by simp) x).hasFDerivAt
    --> this : HasFDerivAt (g t) ((η ∘ (t • id)) x • fderiv ℝ ψ x + ψ x • fderiv ℝ η ((t • id) x) ∘SL (t • ContinuousLinearMap.id ℝ (Fin n → Space))) x
    simp [pd, this.fderiv]
  have : ContinuousAt (fun t => ∫ x, ed W (g t) (g t) x) 0 := by
    refine continuousAt_of_dominated (bound := fun x => B ^ 2 * (2 * ed 0 ψ ψ x + 3 * n * ψ x ^ 2 + |ed W ψ ψ x - ed 0 ψ ψ x|))
      (.of_forall fun t => ed_meas hW (gd t)) ?_ ((((i1.const_mul _).add (i0.const_mul _)).add (i2.sub i1).abs).const_mul _) (.of_forall fun x => ?_)
    --> ⊢ ∀ᶠ (x : ℝ) in 𝓝 0, ∀ᵐ (a : Fin n → Space), ‖ed W (g x) (g x) a‖ ≤ B ^ 2 * (2 * ed 0 ψ ψ a + 3 * ↑n * ψ a ^ 2 + |ed W ψ ψ a - ed 0 ψ ψ a|)
    · filter_upwards [Ioo_mem_nhds (show (-1:ℝ) < 0 by simp) one_pos] with t ht
      --> t : ℝ;  ht : t ∈ Set.Ioo (-1) 1  ⊢ ∀ᵐ (a : Fin n → Space), ‖ed W (g t) (g t) a‖ ≤ …
      have t2 : t ^ 2 ≤ 1 := by nlinarith [ht.1, ht.2]
      refine .of_forall fun x => (abs_add_le _ _).trans ?_
      --> x : Fin n → Space
      --> ⊢ |2⁻¹ * ∑ i, ∑ k, pd i k (g t) x * pd i k (g t) x| + |g t x * g t x * W x| ≤ B ^ 2 * (2 * ed 0 ψ ψ x + 3 * ↑n * ψ x ^ 2 + |ed W ψ ψ x - ed 0 ψ ψ x|)
      have b0 : η (t • x) ^ 2 ≤ B ^ 2 := hB' _ none
      rw [mul_add]; apply add_le_add
      --> ⊢ |2⁻¹ * ∑ i, ∑ k, pd i k (g t) x * pd i k (g t) x| ≤ B ^ 2 * (2 * ed 0 ψ ψ x + 3 * ↑n * ψ x ^ 2)
      · simp only [ed, ← sq]
        --> ⊢ |2⁻¹ * ∑ x_1, ∑ x_2, pd x_1 x_2 (g t) x ^ 2| ≤ B ^ 2 * (2 * (2⁻¹ * ∑ x_1, ∑ x_2, pd x_1 x_2 ψ x ^ 2 + ψ x ^ 2 * 0 x) + 3 * ↑n * ψ x ^ 2)
        rw [abs_of_nonneg (by positivity)]
        --> ⊢ 2⁻¹ * ∑ x_1, ∑ x_2, pd x_1 x_2 (g t) x ^ 2 ≤ B ^ 2 * (2 * (2⁻¹ * ∑ x_1, ∑ x_2, pd x_1 x_2 ψ x ^ 2 + ψ x ^ 2 * 0 x) + 3 * ↑n * ψ x ^ 2)
        have : ∑ i, ∑ k, pd i k (g t) x ^ 2 ≤ ∑ i, ∑ k, 2 * (B ^ 2 * pd i k ψ x ^ 2 + ψ x ^ 2 * (1 * B ^ 2)) := by
          refine sum_le_sum fun i _ => sum_le_sum fun k _ => ?_
          --> i : Fin n;  x✝¹ : i ∈ univ;  k : Fin 3;  x✝ : k ∈ univ
          --> ⊢ pd i k (g t) x ^ 2 ≤ 2 * (B ^ 2 * pd i k ψ x ^ 2 + ψ x ^ 2 * (1 * B ^ 2))
          rw [gp]; refine add_sq_le.trans ?_
          --> ⊢ 2 * ((η (t • x) * pd i k ψ x) ^ 2 + (ψ x * (t * pd i k η (t • x))) ^ 2) ≤ …
          have b1 : pd i k η (t • x) ^ 2 ≤ B ^ 2 := hB' _ (some (i, k))
          simp only [mul_pow]; /-> ⊢ 2 * (η (t • x) ^ 2 * pd i k ψ x ^ 2 + ψ x ^ 2 * (t ^ 2 * pd i k η (t • x) ^ 2)) ≤ … -/ gcongr 2 * (?_ * _ + _ * (?_ * ?_))
        simp [← mul_sum, sum_add_distrib] at this ⊢
        --> this : ∑ i, ∑ k, pd i k (g t) x ^ 2 ≤ 2 * (B ^ 2 * ∑ i, ∑ i_1, pd i i_1 ψ x ^ 2 + ↑n * (3 * (ψ x ^ 2 * B ^ 2)))
        --> ⊢ 2⁻¹ * ∑ x_1, ∑ x_2, pd x_1 x_2 (g t) x ^ 2 ≤ B ^ 2 * (∑ x_1, ∑ x_2, pd x_1 x_2 ψ x ^ 2 + 3 * ↑n * ψ x ^ 2)
        linarith
      --> ⊢ |g t x * g t x * W x| ≤ B ^ 2 * |ed W ψ ψ x - ed 0 ψ ψ x|
      · simp only [ed, g, ← sq, Pi.zero_apply, mul_zero, add_zero, add_sub_cancel_left, mul_pow, mul_assoc]
        --> ⊢ |η (t • x) ^ 2 * (ψ x ^ 2 * W x)| ≤ B ^ 2 * |ψ x ^ 2 * W x|
        rw [abs_mul, abs_sq]; /-> ⊢ η (t • x) ^ 2 * |ψ x ^ 2 * W x| ≤ B ^ 2 * |ψ x ^ 2 * W x| -/ gcongr ?_ * _
    --> x : Fin n → Space  ⊢ ContinuousAt (fun x_1 => ed W (g x_1) (g x_1) x) 0
    · have := ηd.continuous
      --> this : Continuous η
      have : ∀ i k, Continuous (pd i k η) := fun i k => jet_c ηd (some (i, k))
      simp only [ed, gp]; /-> ⊢ ContinuousAt (fun x_1 => 2⁻¹ * ∑ x_2, ∑ x_3, (η (x_1 • x) * pd x_2 x_3 ψ x + ψ x * (x_1 * pd x_2 x_3 η (x_1 • x))) * (η (x_1 • x) * pd x_2 x_3 ψ x + ψ x * (x_1 * pd x_2 x_3 η (x_1 • x))) + g x_1 x * g x_1 x * W x) 0 -/ exact Continuous.continuousAt (by fun_prop)
  obtain ⟨t, h1, h2⟩ := (((this.eventually (gt_mem_nhds (show _ < (0:ℝ) by simpa only [g, zero_smul, η0, one_mul] using h))).filter_mono
    (nhdsWithin_le_nhds (s := {0}ᶜ))).and self_mem_nhdsWithin).exists
  --> t : ℝ;  h1 : ∫ (x : Fin n → Space), ed W (g t) (g t) x < 0;  h2 : t ∉ {0}
  refine ⟨g t, gd t, (ηc.comp_smul h2).mul_right, fun i j a b x => ?_, h1⟩
  --> i j : Fin n;  a : i ≠ j;  b : sp i = sp j;  x : Fin n → Space  ⊢ g t (x ∘ ⇑(Equiv.swap i j)) = -g t x
  simp only [g, ha i j a b, mul_neg]; congr 2
  --> ⊢ η (t • x ∘ ⇑(Equiv.swap i j)) = η (t • x)
  exact Equiv.prod_comp (Equiv.swap i j) fun i => θ (t • x i)

theorem upper_of_fock {κ : Type} [Fintype κ] [DecidableEq κ] (sp : Fin n → Fin 2) {U K} (hU : Pt U) (hK : Pt K) (c) {e : κ → SS} (he : ON e)
    (Ψ) (hN : ∀ σ, Num σ Ψ (∑ i, if sp i = σ then 1 else 0)) (H : FE (hM U e) (uM K e) Ψ Ψ + c * ⟪Ψ, Ψ⟫ < 0) :
    ∃ g, ContDiff ℝ (⊤ : ℕ∞) g ∧ HasCompactSupport g ∧ Anti sp g ∧ ∫ x, ed (VV U K c) g g x < 0 := by
  obtain ⟨C, hC⟩ := span_kt sp Ψ hN
  --> C : (Fin n → κ) → ℝ;  hC : ∑ Q, C Q • kt sp Q = Ψ
  have h1 : ∀ Q, ⟪Ψ, kt sp Q⟫ = asym sp C Q := fun Q => by rw [← hC, JJ]
  have h2 : ∑ Q, asym sp C Q • kt sp Q = ((SP sp).card : ℝ) • Ψ := by
    rw [← sub_eq_zero]
    --> ⊢ ∑ Q, asym sp C Q • kt sp Q - ↑(#(SP sp)) • Ψ = 0
    generalize hz : ∑ Q, asym sp C Q • kt sp Q - ((SP sp).card : ℝ) • Ψ = z
    --> z : F (κ × Fin 2);  hz : ∑ Q, asym sp C Q • kt sp Q - ↑(#(SP sp)) • Ψ = z  ⊢ z = 0
    have : ∀ Q, ⟪z, kt sp Q⟫ = 0 := fun Q => by rw [← hz, inner_sub_left, JJ, real_inner_smul_left, h1, (asym_anti _ _).asym, sub_self]
    rw [← inner_self_eq_zero (𝕜 := ℝ)]
    --> ⊢ ⟪z, z⟫ = 0
    nth_rw 2 [← hz]
    --> ⊢ ⟪z, ∑ Q, asym sp C Q • kt sp Q - ↑(#(SP sp)) • Ψ⟫ = 0
    simp [← hC, inner_sub_right, inner_smul_right, inner_sum, this]
  have T := hiT he hU hK c sp Ψ _ h1 _ h2
  --> T : HI (ed (VV U K c) (tens e (asym sp C)) (tens e (asym sp C))) (↑(#(SP sp)) * (FE (hM U e) (uM K e) Ψ Ψ + c * ⟪Ψ, Ψ⟫))
  refine cutoff sp (VV_meas hU hK c) (tens_cd e (asym sp C)) ?_ (hiS he _).1 ?_ T.1 (T.2.trans_lt (mul_neg_of_pos_of_neg (SP_pos sp) H))
  --> ⊢ Anti sp (tens e (asym sp C))
  · rw [← funext (tens_asym e sp C)]; /-> ⊢ Anti sp (asym sp (tens e C)) -/ exact asym_anti _ _
  --> ⊢ Integrable (ed 0 (tens e (asym sp C)) (tens e (asym sp C))) volume
  · convert (hiT he (Pt.const 0) (Pt.const 0) 0 sp Ψ _ h1 _ h2).1; ext; /-> x✝ : Fin n → Space  ⊢ 0 x✝ = VV (fun x => 0) (fun x => 0) 0 x✝ -/ simp [VV]

def sp12 (i : Fin 12) : Fin 2 := if i.val < 6 then 0 else 1
def UN (x : Space) : ℝ := -(nuclei.map fun n => n.1 / ‖x - n.2‖).sum
lemma UN_pt : Pt UN := by
  unfold UN
  --> ⊢ Pt fun x => -(List.map (fun n => n.1 / ‖x - n.2‖) nuclei).sum
  induction' nuclei with p l ih
  --> ⊢ Pt fun x => -(List.map (fun n => n.1 / ‖x - n.2‖) []).sum
  · simpa using Pt.const 0
  --> p : ℝ × Space;  l : List (ℝ × Space);  ih : Pt fun x => -(List.map (fun n => n.1 / ‖x - n.2‖) l).sum
  --> ⊢ Pt fun x => -(List.map (fun n => n.1 / ‖x - n.2‖) (p :: l)).sum
  · convert ih.sub ((Pt.inv.shift p.2).smul p.1) using 2; simp; /-> x✝ : Space  ⊢ -(List.map (fun n => n.1 / ‖x✝ - n.2‖) l).sum + -(p.1 / ‖x✝ - p.2‖) = -(List.map (fun n => n.1 / ‖x✝ - n.2‖) l).sum - p.1 * ‖x✝ - p.2‖⁻¹ -/ ring
lemma pot_eq (x) : (molecule 12 6 nuclei).potential x = VV UN (fun x => 1 / ‖x‖) (nuclearRepulsion nuclei) x := by
  have h : ∑ j, ∑ i ∈ univ.erase j, 1 / ‖x i - x j‖ = ∑ i, ∑ j ∈ Iio i, 1 / ‖x i - x j‖ + ∑ i, ∑ j ∈ Iio i, 1 / ‖x i - x j‖ := by
    nth_rw 1 [sum_comm' (t := Iio) (t' := univ) (s' := Ioi) (by simp)]
    --> ⊢ ∑ j, ∑ i ∈ univ.erase j, 1 / ‖x i - x j‖ = ∑ y, ∑ x_1 > y, 1 / ‖x x_1 - x y‖ + ∑ i, ∑ j < i, 1 / ‖x i - x j‖
    rw [← sum_add_distrib]
    --> ⊢ … = ∑ x_1, (∑ x_2 > x_1, 1 / ‖x x_2 - x x_1‖ + ∑ j < x_1, 1 / ‖x x_1 - x j‖)
    refine sum_congr rfl fun j _ => ?_
    --> j : Fin 12;  x✝ : j ∈ univ
    --> ⊢ ∑ i ∈ univ.erase j, 1 / ‖x i - x j‖ = ∑ x_1 > j, 1 / ‖x x_1 - x j‖ + ∑ j_1 < j, 1 / ‖x j - x j_1‖
    simp only [norm_sub_rev (x j)]
    --> ⊢ ∑ i ∈ univ.erase j, 1 / ‖x i - x j‖ = ∑ i > j, 1 / ‖x i - x j‖ + ∑ x_1 < j, 1 / ‖x x_1 - x j‖
    rw [← sum_disjUnion (disjoint_Ioi_Iio j), Ioi_disjUnion_Iio, compl_singleton]
  simp only [molecule, coulomb, VV, h, UN, sum_sub_distrib, sum_neg_distrib]; /-> ⊢ ∑ x_1, ∑ j < x_1, 1 / ‖x x_1 - x j‖ - ∑ x_1, (List.map (fun n => n.1 / ‖x x_1 - n.2‖) nuclei).sum + nuclearRepulsion nuclei = -∑ x_1, (List.map (fun n => n.1 / ‖x x_1 - n.2‖) nuclei).sum + 2⁻¹ * (∑ x_1, ∑ j < x_1, 1 / ‖x x_1 - x j‖ + ∑ x_1, ∑ j < x_1, 1 / ‖x x_1 - x j‖) + nuclearRepulsion nuclei -/ ring
lemma pauli_iff (ψ) : Pauli 6 ψ ↔ Anti sp12 ψ := by
  have : ∀ i j : Fin 12, (i.val < 6 ↔ j.val < 6) ↔ sp12 i = sp12 j := by decide
  simp only [Pauli, Anti, this]

theorem final {lo hi : ℝ}
    (L : ∀ ψ, ContDiff ℝ (⊤ : ℕ∞) ψ → HasCompactSupport ψ → Anti sp12 ψ → 0 ≤ ∫ x, ed (VV UN (fun x => 1 / ‖x‖) (nuclearRepulsion nuclei - lo)) ψ ψ x)
    (H : ∃ ψ, ContDiff ℝ (⊤ : ℕ∞) ψ ∧ HasCompactSupport ψ ∧ Anti sp12 ψ ∧ ∫ x, ed (VV UN (fun x => 1 / ‖x‖) (nuclearRepulsion nuclei - hi)) ψ ψ x < 0) :
    Claim lo ∧ ¬ Claim hi := by
  have e : ∀ E ψ, (molecule 12 6 nuclei).IsState ψ → (molecule 12 6 nuclei).energy ψ = (∫ x, ed (VV UN (fun x => 1 / ‖x‖) (nuclearRepulsion nuclei - E)) ψ ψ x) + E := by
    intro E ψ ⟨a, b, _, d⟩
    --> E : ℝ;  ψ : (Fin 12 → Space) → ℝ;  a : ContDiff ℝ (↑⊤) ψ;  b : HasCompactSupport ψ
    --> left✝ : (molecule 12 6 nuclei).Allowed ψ;  d : ∫ (x : Fin 12 → Space), ψ x ^ 2 = 1
    refine ((HI.add ⟨ed_int UN_pt Pt.inv (nuclearRepulsion nuclei - E) a b, rfl⟩ (HI.smul ⟨integrable_of_integral_eq_one d, d⟩ E)).cg (fun x => ?_) (by ring)).2
    --> x : Fin 12 → Space
    --> ⊢ kinetic (molecule 12 6 nuclei).mass ψ x + (molecule 12 6 nuclei).potential x * ψ x ^ 2 = … + E * ψ x ^ 2
    rw [pot_eq]; simp only [kinetic, molecule, ed, pd, VV, ← sum_div, sq]; ring
  have lb : lo ∈ lowerBounds ((molecule 12 6 nuclei).energy '' {ψ | (molecule 12 6 nuclei).IsState ψ}) := by
    rintro _ ⟨ψ, h, rfl⟩
    --> ψ : (Fin 12 → Space) → ℝ;  h : ψ ∈ {ψ | (molecule 12 6 nuclei).IsState ψ}
    --> ⊢ lo ≤ (molecule 12 6 nuclei).energy ψ
    rw [e lo ψ h]; /-> ⊢ lo ≤ (∫ (x : Fin 12 → Space), ed (VV UN (fun x => 1 / ‖x‖) (nuclearRepulsion nuclei - lo)) ψ ψ x) + lo -/ linarith [L ψ h.1 h.2.1 ((pauli_iff _).1 h.2.2.1)]
  obtain ⟨ψ, a, b, c, d⟩ := H
  --> ψ : (Fin 12 → Space) → ℝ;  a : ContDiff ℝ (↑⊤) ψ;  b : HasCompactSupport ψ;  c : Anti sp12 ψ
  --> d : ∫ (x : Fin 12 → Space), ed (VV UN (fun x => 1 / ‖x‖) (nuclearRepulsion nuclei - hi)) ψ ψ x < 0
  have p : 0 < ∫ x, ψ x ^ 2 := by
    obtain ⟨x, hx⟩ : ∃ x, ψ x ≠ 0 := by
      by_contra! h
      --> h : ∀ (x : Fin 12 → Space), ψ x = 0  ⊢ False
      simp [funext h, ed, pd] at d
    exact (a.continuous.pow 2).integral_pos_of_hasCompactSupport_nonneg_nonzero (x := x) (b.comp_left (g := fun t : ℝ => t ^ 2) (by simp)) (fun _ => sq_nonneg _) (pow_ne_zero 2 hx)
  let t := (√(∫ x, ψ x ^ 2))⁻¹
  have t0 : 0 < t := by positivity
  have st : (molecule 12 6 nuclei).IsState fun x => t * ψ x :=
    ⟨contDiff_const.mul a, b.mul_left, (pauli_iff fun x => t * ψ x).2 fun i j h k x => by simp [c i j h k], by
      --> ⊢ ∫ (x : Fin 12 → Space), (fun x => t * ψ x) x ^ 2 = 1
      simp only [mul_pow, integral_const_mul, t, inv_pow, Real.sq_sqrt p.le, inv_mul_cancel₀ p.ne']⟩
  refine ⟨le_csInf ⟨_, _, st, rfl⟩ lb, not_le.2 ((csInf_le ⟨_, lb⟩ ⟨_, st, rfl⟩).trans_lt ?_)⟩
  --> ⊢ ((molecule 12 6 nuclei).energy fun x => t * ψ x) < hi
  have : ∀ W x, ed W (fun x => t * ψ x) (fun x => t * ψ x) x = t * t * ed W ψ ψ x := fun W x => by
    --> W : (Fin 12 → Space) → ℝ;  x : Fin 12 → Space
    --> ⊢ ed W (fun x => t * ψ x) (fun x => t * ψ x) x = t * t * ed W ψ ψ x
    simp only [ed, pd, fderiv_const_mul (a.differentiable (by simp) x), ContinuousLinearMap.smul_apply, smul_eq_mul, mul_mul_mul_comm t _ t, ← mul_sum]; /-> ⊢ 2⁻¹ * (t * t * ∑ i, ∑ i_1, (fderiv ℝ ψ x) (Pi.single i (EuclideanSpace.single i_1 1)) * (fderiv ℝ ψ x) (Pi.single i (EuclideanSpace.single i_1 1))) + t * t * (ψ x * ψ x) * W x = t * t * (2⁻¹ * ∑ i, ∑ k, (fderiv ℝ ψ x) (Pi.single i (EuclideanSpace.single k 1)) * (fderiv ℝ ψ x) (Pi.single i (EuclideanSpace.single k 1)) + ψ x * ψ x * W x) -/ ring
  rw [e hi _ st]; simp only [this, integral_const_mul]
  --> ⊢ (t * t * ∫ (a : Fin 12 → Space), ed (VV UN (fun x => 1 / ‖x‖) (nuclearRepulsion nuclei - hi)) ψ ψ a) + hi < hi
  linarith [mul_neg_of_pos_of_neg (mul_pos t0 t0) d]

end Fk
end

open MeasureTheory
noncomputable section
namespace Fk
open Finset Real
open scoped RealInnerProductSpace

def nn (s d : ℝ) : ℝ := exp (-d / s) / √(π * s) ^ 3
def NG (s : ℝ) (P x : Space) : ℝ := nn s (‖x - P‖ ^ 2)
lemma nn_pos {s} (h : 0 < s) (d) : 0 < nn s d := by unfold nn; positivity
lemma nn_nn (s d) : 0 ≤ nn s d := by unfold nn; positivity
lemma nsq (x : Space) : ‖x‖ ^ 2 = x 0 ^ 2 + x 1 ^ 2 + x 2 ^ 2 := by simp [EuclideanSpace.norm_sq_eq, Fin.sum_univ_three]
def n1 (s x : ℝ) : ℝ := exp (-x ^ 2 / s) / √(π * s)
lemma NG_eq (s P x) : NG s P x = n1 s (x 0 - P 0) * n1 s (x 1 - P 1) * n1 s (x 2 - P 2) := by
  simp only [NG, nn, n1, nsq, PiLp.sub_apply, neg_add, add_div, exp_add]; /-> ⊢ rexp (-(x.ofLp 0 - P.ofLp 0) ^ 2 / s) * rexp (-(x.ofLp 1 - P.ofLp 1) ^ 2 / s) * rexp (-(x.ofLp 2 - P.ofLp 2) ^ 2 / s) / √(π * s) ^ 3 = rexp (-(x.ofLp 0 - P.ofLp 0) ^ 2 / s) / √(π * s) * (rexp (-(x.ofLp 1 - P.ofLp 1) ^ 2 / s) / √(π * s)) * (rexp (-(x.ofLp 2 - P.ofLp 2) ^ 2 / s) / √(π * s)) -/ ring
lemma hi3 {f g h : ℝ → ℝ} {a b c} (hf : HI f a) (hg : HI g b) (hh : HI h c) :
    HI (fun x : Space => f (x 0) * g (x 1) * h (x 2)) (a * b * c) := …  -- left out, as it's proved elsewhere
lemma HI.shift {X : Type} [MeasureSpace X] [AddGroup X] [MeasurableAdd X] [(volume : Measure X).IsAddRightInvariant]
    {f : X → ℝ} {v} (h : HI f v) (c : X) : HI (fun x => f (x - c)) v :=
  ⟨h.1.comp_sub_right c, (integral_sub_right_eq_self f c).trans h.2⟩
lemma n1_hi {s} (h : 0 < s) : HI (n1 s) 1 := by
  refine (HI.smul ⟨integrable_exp_neg_mul_sq (inv_pos.2 h), integral_gaussian _⟩ (√(π * s))⁻¹).cg (fun x => ?_) ?_
  · unfold n1; ring_nf
  · rw [div_inv_eq_mul, inv_mul_cancel₀]; positivity
lemma NG_hi {s} (h : 0 < s) (P) : HI (NG s P) 1 :=
  (hi3 ((n1_hi h).shift _) ((n1_hi h).shift _) ((n1_hi h).shift _)).cg (NG_eq s P) (by simp)
@[fun_prop] lemma NG_c (s P) : Continuous (NG s P) := by unfold NG nn; fun_prop
lemma nn_le {s d} (h : 0 < s) (hd : 0 ≤ d) : nn s d ≤ nn s 0 := by unfold nn; /-> ⊢ rexp (-d / s) / √(π * s) ^ 3 ≤ rexp (-0 / s) / √(π * s) ^ 3 -/ gcongr
lemma NG_bi {s} (h : 0 < s) (P) : BI (NG s P) :=
  ⟨(NG_c s P).measurable, ⟨nn s 0, fun x => (abs_of_nonneg (nn_nn _ _)).trans_le (nn_le h (sq_nonneg _))⟩, (NG_hi h P).1⟩
def ps (s t : ℝ) : ℝ := s * t / (s + t)
def pc (s t : ℝ) (P Q : Space) : Space := (s + t)⁻¹ • (t • P + s • Q)
lemma ps_pos {s t} (hs : 0 < s) (ht : 0 < t) : 0 < ps s t := by unfold ps; positivity
lemma NG_mul {s t} (hs : 0 < s) (ht : 0 < t) (P Q x) :
    NG s P x * NG t Q x = nn (s + t) (‖P - Q‖ ^ 2) * NG (ps s t) (pc s t P Q) x := by
  simp only [NG, nn, div_mul_div_comm, ← exp_add, ← mul_pow]
  --> ⊢ rexp (-‖x - P‖ ^ 2 / s + -‖x - Q‖ ^ 2 / t) / (√(π * s) * √(π * t)) ^ 3 = rexp (-‖P - Q‖ ^ 2 / (s + t) + -‖x - pc s t P Q‖ ^ 2 / ps s t) / (√(π * (s + t)) * √(π * ps s t)) ^ 3
  congr 2
  --> ⊢ -‖x - P‖ ^ 2 / s + -‖x - Q‖ ^ 2 / t = -‖P - Q‖ ^ 2 / (s + t) + -‖x - pc s t P Q‖ ^ 2 / ps s t
  · simp only [nsq, ps, pc, PiLp.sub_apply, PiLp.add_apply, PiLp.smul_apply, smul_eq_mul]; field_simp; ring
  --> ⊢ √(π * s) * √(π * t) = √(π * (s + t)) * √(π * ps s t)
  · rw [← sqrt_mul (by positivity), ← sqrt_mul (by positivity), ps]; congr 1; /-> ⊢ π * s * (π * t) = π * (s + t) * (π * (s * t / (s + t))) -/ field_simp
lemma NG_NG {s t} (hs : 0 < s) (ht : 0 < t) (P Q) : HI (fun x => NG s P x * NG t Q x) (nn (s + t) (‖P - Q‖ ^ 2)) :=
  ((NG_hi (ps_pos hs ht) _).smul _).cg (NG_mul hs ht P Q) (by simp)
lemma NG_comm (s P x) : NG s P x = NG s x P := by rw [NG, NG, norm_sub_rev]

lemma NG_two {s t} (hs : 0 < s) (ht : 0 < t) (P Q) {k : Space → ℝ} (hk : Measurable k) {v}
    (h : HI (fun z => NG (s + t) (P - Q) z * k z) v) : HI (fun p : Space × Space => NG s P p.1 * NG t Q p.2 * k (p.1 - p.2)) v := by
  let G : Space × Space → ℝ := fun p => k p.1 * (NG s (P - p.1) p.2 * NG t Q p.2)
  have e : ∀ z, nn (s + t) (‖P - z - Q‖ ^ 2) = NG (s + t) (P - Q) z := fun z => by rw [NG_comm, NG, sub_right_comm]
  have h1 := fun z c => (NG_NG hs ht (P - z) Q).smul c
  --> h1 : ∀ (z : Space) (c : ℝ), HI (fun x => c * (NG s (P - z) x * NG t Q x)) (c * nn (s + t) (‖P - z - Q‖ ^ 2))
  have ab : ∀ s P x, |NG s P x| = NG s P x := fun _ _ _ => abs_of_nonneg (nn_nn _ _)
  have hG : Integrable G (volume.prod volume) := by
    refine (integrable_prod_iff (Measurable.aestronglyMeasurable (by simp only [G, NG, nn]; fun_prop))).2 ⟨.of_forall fun z => (h1 z (k z)).1, ?_⟩
    --> ⊢ Integrable (fun x => ∫ (y : Space), ‖G (x, y)‖) volume
    simp only [G, norm_mul, Real.norm_eq_abs, ab, fun z c => (h1 z c).2, e]
    --> ⊢ Integrable (fun x => |k x| * NG (s + t) (P - Q) x) volume
    simpa only [abs_mul, ab, mul_comm] using h.1.abs
  have mp := measurePreserving_sub_prod (volume : Measure Space) volume
  --> mp : MeasurePreserving (fun z => (z.1 - z.2, z.2)) (volume.prod volume) (volume.prod volume)
  refine HI.cg (f := fun p : Space × Space => G (p.1 - p.2, p.2)) ⟨mp.integrable_comp_of_integrable hG, ?_⟩ (fun p => ?_) rfl
  --> ⊢ ∫ (x : Space × Space), (fun p => G (p.1 - p.2, p.2)) x = v
  · rw [Measure.volume_eq_prod, ← integral_map mp.aemeasurable (by rw [mp.map_eq]; exact hG.1), mp.map_eq, integral_prod _ hG, ← h.2]
    --> ⊢ ∫ (x : Space) (y : Space), G (x, y) = ∫ (x : Space), (fun z => NG (s + t) (P - Q) z * k z) x
    simp only [G, fun z c => (h1 z c).2, e]; /-> ⊢ ∫ (x : Space), k x * NG (s + t) (P - Q) x = ∫ (x : Space), NG (s + t) (P - Q) x * k x -/ simp only [mul_comm]
  --> p : Space × Space  ⊢ NG s P p.1 * NG t Q p.2 * k (p.1 - p.2) = G (p.1 - p.2, p.2)
  · simp only [G, NG, show p.2 - (P - (p.1 - p.2)) = p.1 - P by abel]; /-> ⊢ nn s (‖p.1 - P‖ ^ 2) * nn t (‖p.2 - Q‖ ^ 2) * k (p.1 - p.2) = k (p.1 - p.2) * (nn s (‖p.1 - P‖ ^ 2) * nn t (‖p.2 - Q‖ ^ 2)) -/ ring

lemma n1_d (s x) : HasDerivAt (n1 s) (-2 * x / s * n1 s x) x := by
  refine ((((hasDerivAt_pow 2 x).neg.div_const s).exp).div_const √(π * s)).congr_deriv ?_
  simp [n1]; ring
def mo (s p : ℝ) : ℕ → ℝ
  | 0 => 1
  | 1 => p
  | k + 2 => p * mo s p (k + 1) + (k + 1) * s / 2 * mo s p k
lemma mo_hi {s} (h : 0 < s) (p k) : HI (fun x => n1 s (x - p) * x ^ k) (mo s p k) := by
  have I : ∀ k : ℕ, Integrable fun x => n1 s (x - p) * x ^ k := fun k => by
    --> ⊢ Integrable (fun x => n1 s (x - p) * x ^ k) volume
    have : Integrable fun x => n1 s x * (x + p) ^ k := by
      simp only [add_pow, mul_sum, ← mul_assoc]
      --> ⊢ Integrable (fun x => ∑ x_1 ∈ range (k + 1), n1 s x * x ^ x_1 * p ^ (k - x_1) * ↑(k.choose x_1)) volume
      refine integrable_finset_sum _ fun j _ => (Integrable.mul_const ?_ _).mul_const _
      --> j : ℕ;  x✝ : j ∈ range (k + 1)  ⊢ Integrable (fun x => n1 s x * x ^ j) volume
      refine ((integrable_rpow_mul_exp_neg_mul_sq (inv_pos.2 h) (s := j) (by linarith [j.cast_nonneg (α := ℝ)])).div_const √(π * s)).congr (.of_forall fun x => ?_)
      --> x : ℝ  ⊢ (fun x => x ^ ↑j * rexp (-s⁻¹ * x ^ 2) / √(π * s)) x = (fun x => n1 s x * x ^ j) x
      simp only [n1, rpow_natCast]; /-> ⊢ x ^ j * rexp (-s⁻¹ * x ^ 2) / √(π * s) = rexp (-x ^ 2 / s) / √(π * s) * x ^ j -/ ring_nf
    simpa using this.comp_sub_right p
  have R : ∀ k : ℕ, ∫ x, n1 s (x - p) * x ^ (k + 1) = p * (∫ x, n1 s (x - p) * x ^ k) + k * s / 2 * ∫ x, n1 s (x - p) * x ^ (k - 1) := fun k => by
    --> ⊢ ∫ (x : ℝ), n1 s (x - p) * x ^ (k + 1) = (p * ∫ (x : ℝ), n1 s (x - p) * x ^ k) + ↑k * s / 2 * ∫ (x : ℝ), n1 s (x - p) * x ^ (k - 1)
    have J := ((HI.smul ⟨I (k + 1), rfl⟩ (-2 / s)).add (HI.smul ⟨I k, rfl⟩ (2 * p / s))).add (HI.smul ⟨I (k - 1), rfl⟩ k)
    --> J : HI (fun x => -2 / s * (n1 s (x - p) * x ^ (k + 1)) + 2 * p / s * (n1 s (x - p) * x ^ k) + ↑k * (n1 s (x - p) * x ^ (k - 1))) (((-2 / s * ∫ (x : ℝ), n1 s (x - p) * x ^ (k + 1)) + 2 * p / s * ∫ (x : ℝ), n1 s (x - p) * x ^ k) + ↑k * ∫ (x : ℝ), n1 s (x - p) * x ^ (k - 1))
    have := integral_eq_zero_of_hasDerivAt_of_integrable (fun x => (((n1_d s _).comp_sub_const x p).fun_mul (hasDerivAt_pow k x)).congr_deriv (by ring)) J.1 (I k)
    --> this : ∫ (x : ℝ), -2 / s * (n1 s (x - p) * x ^ (k + 1)) + 2 * p / s * (n1 s (x - p) * x ^ k) + ↑k * (n1 s (x - p) * x ^ (k - 1)) = 0
    rw [J.2] at this
    --> this : ((-2 / s * ∫ (x : ℝ), n1 s (x - p) * x ^ (k + 1)) + 2 * p / s * ∫ (x : ℝ), n1 s (x - p) * x ^ k) + ↑k * ∫ (x : ℝ), n1 s (x - p) * x ^ (k - 1) = 0
    generalize ∫ x, n1 s (x - p) * x ^ (k + 1) = a at *; generalize ∫ x, n1 s (x - p) * x ^ (k - 1) = b at *; generalize ∫ x, n1 s (x - p) * x ^ k = c at *
    --> a b c : ℝ;  J : HI … (-2 / s * a + 2 * p / s * c + ↑k * b)
    --> this : -2 / s * a + 2 * p / s * c + ↑k * b = 0  ⊢ a = p * c + ↑k * s / 2 * b
    field_simp at this; /-> this : 2 * (-a + p * c) + s * ↑k * b = s * 0 -/ linarith
  refine ⟨I k, ?_⟩
  --> ⊢ ∫ (x : ℝ), (fun x => n1 s (x - p) * x ^ k) x = mo s p k
  have z := ((n1_hi h).shift p).2
  --> z : ∫ (x : ℝ), (fun x => n1 s (x - p)) x = 1
  induction k using Nat.twoStepInduction with
  --> ⊢ ∫ (x : ℝ), (fun x => n1 s (x - p) * x ^ 0) x = mo s p 0
  | zero => simpa [mo]
  --> ⊢ ∫ (x : ℝ), (fun x => n1 s (x - p) * x ^ 1) x = mo s p 1
  | one => rw [R 0]; /-> ⊢ (p * ∫ (x : ℝ), n1 s (x - p) * x ^ 0) + ↑0 * s / 2 * ∫ (x : ℝ), n1 s (x - p) * x ^ (0 - 1) = mo s p 1 -/ simp [mo, z]
  --> a : ∫ (x : ℝ), (fun x => n1 s (x - p) * x ^ k) x = mo s p k
  --> b : ∫ (x : ℝ), (fun x => n1 s (x - p) * x ^ (k + 1)) x = mo s p (k + 1)
  --> ⊢ ∫ (x : ℝ), (fun x => n1 s (x - p) * x ^ (k + 2)) x = mo s p (k + 2)
  | more k a b => rw [R, b, Nat.add_sub_cancel, a, mo]; /-> ⊢ p * mo s p (k + 1) + ↑(k + 1) * s / 2 * mo s p k = p * mo s p (k + 1) + (↑k + 1) * s / 2 * mo s p k -/ simp
def evp (c0 c2 c4 c6 s d : ℝ) : ℝ := c0 + c2 * (d + 3 / 2 * s) + c4 * (d ^ 2 + 5 * s * d + 15 / 4 * s ^ 2) +
  c6 * (d ^ 3 + 21 / 2 * s * d ^ 2 + 105 / 4 * s ^ 2 * d + 105 / 8 * s ^ 3)
lemma ev_hi {s} (h : 0 < s) (P) (c0 c2 c4 c6 : ℝ) :
    HI (fun x => NG s P x * (c0 + c2 * ‖x‖ ^ 2 + c4 * ‖x‖ ^ 4 + c6 * ‖x‖ ^ 6)) (evp c0 c2 c4 c6 s (‖P‖ ^ 2)) := by
  have M := fun n : ℕ => (HI.sum (range (n + 1)) fun i _ => HI.sum (range (i + 1)) fun j _ =>
    (hi3 (mo_hi h (P 0) (j * 2)) (mo_hi h (P 1) ((i - j) * 2)) (mo_hi h (P 2) ((n - i) * 2))).smul (n.choose i * i.choose j)).cg (g := fun x => NG s P x * (‖x‖ ^ 2) ^ n)
    (fun x => by simp only [nsq, NG_eq, add_pow, sum_mul, mul_sum]; exact sum_congr rfl fun _ _ => sum_congr rfl fun _ _ => by ring) rfl
  --> M : ∀ (n : ℕ), HI (fun x => NG s P x * (‖x‖ ^ 2) ^ n) (∑ i ∈ range (n + 1), ∑ i_1 ∈ range (i + 1), ↑(n.choose i) * ↑(i.choose i_1) * (mo s (P.ofLp 0) (i_1 * 2) * mo s (P.ofLp 1) ((i - i_1) * 2) * mo s (P.ofLp 2) ((n - i) * 2)))
  refine (((((M 0).smul c0).add ((M 1).smul c2)).add ((M 2).smul c4)).add ((M 3).smul c6)).cg (fun x => by ring) ?_
  simp [sum_range_succ, mo, evp, nsq, Nat.choose]; ring

def F0 (T : ℝ) : ℝ := ∫ t in (0:ℝ)..1, exp (-T * t ^ 2)
def cf (s d : ℝ) : ℝ := 2 / √(π * s) * F0 (d / s)
lemma inv_rep {s r : ℝ} (hs : 0 < s) (hr : 0 < r) :
    ∫ t in Set.Ioo (0:ℝ) 1, exp (-(t / √(1 - t ^ 2)) ^ 2 * r ^ 2 / s) / √(1 - t ^ 2) ^ 3 = √(π * s) / 2 / r := by
  have pos : ∀ t ∈ Set.Ioo (0:ℝ) 1, 0 < 1 - t ^ 2 := fun t h => by nlinarith [h.1, h.2]
  have := integral_image_eq_integral_abs_deriv_smul (s := Set.Ioo 0 1) (f := fun t => t / √(1 - t ^ 2)) (f' := fun t => (√(1 - t ^ 2) ^ 3)⁻¹) measurableSet_Ioo
    (fun t h => by
      --> t : ℝ;  h : t ∈ Set.Ioo 0 1
      --> ⊢ HasDerivWithinAt (fun t => t / √(1 - t ^ 2)) (√(1 - t ^ 2) ^ 3)⁻¹ (Set.Ioo 0 1) t
      have p := pos t h
      --> p : 0 < 1 - t ^ 2
      have q := sq_sqrt p.le
      --> q : √(1 - t ^ 2) ^ 2 = 1 - t ^ 2
      refine (((hasDerivAt_id' t).fun_div (((hasDerivAt_pow 2 t).const_sub 1).sqrt p.ne') (by positivity)).congr_deriv ?_).hasDerivWithinAt
      --> ⊢ (1 * √(1 - t ^ 2) - t * (-(↑2 * t ^ (2 - 1)) / (2 * √(1 - t ^ 2)))) / √(1 - t ^ 2) ^ 2 = (√(1 - t ^ 2) ^ 3)⁻¹
      have := sqrt_pos.2 p
      --> this : 0 < √(1 - t ^ 2)
      generalize √(1 - t ^ 2) = u at *
      --> u : ℝ;  q : u ^ 2 = 1 - t ^ 2;  this : 0 < u
      --> ⊢ (1 * u - t * (-(↑2 * t ^ (2 - 1)) / (2 * u))) / u ^ 2 = (u ^ 3)⁻¹
      simp; field_simp; /-> ⊢ u ^ 2 - -t ^ 2 = 1 -/ linarith)
    (StrictMonoOn.injOn fun a ha b hb h => div_lt_div₀ h (sqrt_le_sqrt (by nlinarith [ha.1])) hb.1.le (sqrt_pos.2 (pos b hb))) (fun u => exp (-(r ^ 2 / s) * u ^ 2))
  --> this : ∫ (x : ℝ) in (fun t => t / √(1 - t ^ 2)) '' Set.Ioo 0 1, rexp (-(r ^ 2 / s) * x ^ 2) = ∫ (x : ℝ) in Set.Ioo 0 1, |(√(1 - x ^ 2) ^ 3)⁻¹| • rexp (-(r ^ 2 / s) * (x / √(1 - x ^ 2)) ^ 2)
  have im : (fun t => t / √(1 - t ^ 2)) '' Set.Ioo 0 1 = Set.Ioi 0 := by
    ext u; constructor
    --> u : ℝ  ⊢ u ∈ (fun t => t / √(1 - t ^ 2)) '' Set.Ioo 0 1 → u ∈ Set.Ioi 0
    · rintro ⟨t, h, rfl⟩; /-> t : ℝ;  h : t ∈ Set.Ioo 0 1  ⊢ (fun t => t / √(1 - t ^ 2)) t ∈ Set.Ioi 0 -/ exact div_pos h.1 (sqrt_pos.2 (pos t h))
    --> u : ℝ  ⊢ u ∈ Set.Ioi 0 → u ∈ (fun t => t / √(1 - t ^ 2)) '' Set.Ioo 0 1
    · intro h
      --> h : u ∈ Set.Ioi 0
      refine ⟨sin (arctan u), ⟨sin_arctan_pos.2 h, by nlinarith [cos_arctan_pos u, sin_sq_add_cos_sq (arctan u)]⟩, ?_⟩
      --> ⊢ (fun t => t / √(1 - t ^ 2)) (sin (arctan u)) = u
      simp only [← cos_sq', sqrt_sq (cos_arctan_pos u).le, ← tan_eq_sin_div_cos, tan_arctan]
  rw [im, integral_gaussian_Ioi, div_div_eq_mul_div, sqrt_div (by positivity), sqrt_sq hr.le] at this
  --> this : √(π * s) / r / 2 = …
  rw [div_right_comm, this]; congr 1; ext t
  --> t : ℝ  ⊢ … = |(√(1 - t ^ 2) ^ 3)⁻¹| • rexp (-(r ^ 2 / s) * (t / √(1 - t ^ 2)) ^ 2)
  rw [abs_of_nonneg (by positivity), smul_eq_mul, inv_mul_eq_div]; congr 2; /-> ⊢ -(t / √(1 - t ^ 2)) ^ 2 * r ^ 2 / s = -(r ^ 2 / s) * (t / √(1 - t ^ 2)) ^ 2 -/ ring

lemma odd_hi {s} (hs : 0 < s) (P) {c0 c2 c4 : ℝ} (h0 : 0 ≤ c0) (h2 : 0 ≤ c2) (h4 : 0 ≤ c4) :
    HI (fun x => NG s P x * ((c0 + c2 * ‖x‖ ^ 2 + c4 * ‖x‖ ^ 4) / ‖x‖))
    (2 / √(π * s) * ∫ t in (0:ℝ)..1, exp (-(‖P‖ ^ 2 / s) * t ^ 2) * evp c0 c2 c4 0 (s * (1 - t ^ 2)) ((1 - t ^ 2) ^ 2 * ‖P‖ ^ 2)) := by
  have pos : ∀ t ∈ Set.Ioo (0:ℝ) 1, 0 < 1 - t ^ 2 := fun t h => by nlinarith [h.1, h.2]
  let G : ℝ → Space → ℝ := fun t x => exp (-(‖P‖ ^ 2 / s) * t ^ 2) * (NG (s * (1 - t ^ 2)) ((1 - t ^ 2) • P) x * (c0 + c2 * ‖x‖ ^ 2 + c4 * ‖x‖ ^ 4 + 0 * ‖x‖ ^ 6))
  set v := fun t => exp (-(‖P‖ ^ 2 / s) * t ^ 2) * evp c0 c2 c4 0 (s * (1 - t ^ 2)) ((1 - t ^ 2) ^ 2 * ‖P‖ ^ 2)
  --> ⊢ HI … (2 / √(π * s) * intervalIntegral v 0 1 volume)
  have h1 : ∀ t ∈ Set.Ioo (0:ℝ) 1, HI (G t) (v t) := fun t h =>
    ((ev_hi (mul_pos hs (pos t h)) _ _ _ _ _).smul _).cg (fun _ => rfl) (by simp [v, norm_smul, mul_pow])
  have hG : Integrable (Function.uncurry G) ((volume.restrict (Set.Ioo 0 1)).prod volume) := by
    refine (integrable_prod_iff (Measurable.aestronglyMeasurable (by simp only [G, NG, nn]; fun_prop))).2 ⟨ae_restrict_of_forall_mem measurableSet_Ioo fun t h => (h1 t h).1, ?_⟩
    --> ⊢ Integrable (fun x => ∫ (y : Space), ‖Function.uncurry G (x, y)‖) (volume.restrict (Set.Ioo 0 1))
    refine ((show Continuous v by simp only [v, evp]; fun_prop).integrableOn_Icc.mono_set Set.Ioo_subset_Icc_self).congr_fun (fun t h => ?_) measurableSet_Ioo
    --> t : ℝ;  h : t ∈ Set.Ioo 0 1  ⊢ v t = ∫ (y : Space), ‖Function.uncurry G (t, y)‖
    rw [← (h1 t h).2]; congr 1; ext x
    --> x : Space  ⊢ G t x = ‖Function.uncurry G (t, x)‖
    exact (abs_of_nonneg (by simp only [G, NG, nn]; positivity)).symm
  have e : (fun x => 2 / √(π * s) * ∫ t in Set.Ioo 0 1, G t x) =ᵐ[volume] fun x => NG s P x * ((c0 + c2 * ‖x‖ ^ 2 + c4 * ‖x‖ ^ 4) / ‖x‖) := by
    filter_upwards [Measure.ae_ne volume 0] with x hx
    --> x : Space;  hx : x ≠ 0
    --> ⊢ 2 / √(π * s) * ∫ (t : ℝ) in Set.Ioo 0 1, G t x = NG s P x * ((c0 + c2 * ‖x‖ ^ 2 + c4 * ‖x‖ ^ 4) / ‖x‖)
    have hx := norm_pos_iff.2 hx
    --> hx : 0 < ‖x‖
    rw [setIntegral_congr_fun measurableSet_Ioo (g := fun t => NG s P x * (exp (-(t / √(1 - t ^ 2)) ^ 2 * ‖x‖ ^ 2 / s) / √(1 - t ^ 2) ^ 3) * (c0 + c2 * ‖x‖ ^ 2 + c4 * ‖x‖ ^ 4))]
    --> ⊢ 2 / √(π * s) * ∫ (x_1 : ℝ) in Set.Ioo 0 1, NG s P x * (rexp (-(x_1 / √(1 - x_1 ^ 2)) ^ 2 * ‖x‖ ^ 2 / s) / √(1 - x_1 ^ 2) ^ 3) * (c0 + c2 * ‖x‖ ^ 2 + c4 * ‖x‖ ^ 4) ∂volume = …
    · rw [integral_mul_const, integral_const_mul, inv_rep hs hx]; /-> ⊢ 2 / √(π * s) * (NG s P x * (√(π * s) / 2 / ‖x‖) * (c0 + c2 * ‖x‖ ^ 2 + c4 * ‖x‖ ^ 4)) = … -/ field_simp
    --> ⊢ Set.EqOn (fun t => G t x) (fun t => NG s P x * (rexp (-(t / √(1 - t ^ 2)) ^ 2 * ‖x‖ ^ 2 / s) / √(1 - t ^ 2) ^ 3) * (c0 + c2 * ‖x‖ ^ 2 + c4 * ‖x‖ ^ 4)) (Set.Ioo 0 1)
    intro t h
    --> t : ℝ;  h : t ∈ Set.Ioo 0 1  ⊢ (fun t => G t x) t = … t
    have p := pos t h
    --> p : 0 < 1 - t ^ 2
    simp only [G, zero_mul, add_zero]; rw [← mul_assoc]; congr 1
    --> ⊢ rexp (-(‖P‖ ^ 2 / s) * t ^ 2) * NG (s * (1 - t ^ 2)) ((1 - t ^ 2) • P) x = …
    rw [NG, NG, nn, nn, ← mul_div_assoc, div_mul_div_comm, ← exp_add, ← exp_add, ← mul_pow, ← sqrt_mul (by positivity), mul_assoc π, div_pow, sq_sqrt p.le]
    --> ⊢ rexp (-(‖P‖ ^ 2 / s) * t ^ 2 + -‖x - (1 - t ^ 2) • P‖ ^ 2 / (s * (1 - t ^ 2))) / √(π * (s * (1 - t ^ 2))) ^ 3 = rexp (-‖x - P‖ ^ 2 / s + -(t ^ 2 / (1 - t ^ 2)) * ‖x‖ ^ 2 / s) / √(π * (s * (1 - t ^ 2))) ^ 3
    congr 2
    --> ⊢ -(‖P‖ ^ 2 / s) * t ^ 2 + … = -‖x - P‖ ^ 2 / s + …
    simp only [nsq, PiLp.sub_apply, PiLp.smul_apply, smul_eq_mul]; field_simp; /-> ⊢ -((P.ofLp 0 ^ 2 + P.ofLp 1 ^ 2 + P.ofLp 2 ^ 2) * t ^ 2 * (1 - t ^ 2)) + -((x.ofLp 0 - P.ofLp 0 * (1 - t ^ 2)) ^ 2 + (x.ofLp 1 - P.ofLp 1 * (1 - t ^ 2)) ^ 2 + (x.ofLp 2 - P.ofLp 2 * (1 - t ^ 2)) ^ 2) = -((1 - t ^ 2) * ((x.ofLp 0 - P.ofLp 0) ^ 2 + (x.ofLp 1 - P.ofLp 1) ^ 2 + (x.ofLp 2 - P.ofLp 2) ^ 2)) + -(t ^ 2 * (x.ofLp 0 ^ 2 + x.ofLp 1 ^ 2 + x.ofLp 2 ^ 2)) -/ ring
  refine ⟨(hG.integral_prod_right.const_mul _).congr e, ?_⟩
  --> ⊢ ∫ (x : Space), … x = 2 / √(π * s) * intervalIntegral v 0 1 volume
  rw [← integral_congr_ae e, integral_const_mul, ← integral_integral_swap hG, intervalIntegral.integral_of_le zero_le_one, integral_Ioc_eq_integral_Ioo,
    setIntegral_congr_fun measurableSet_Ioo fun t h => (h1 t h).2]

lemma cf_hi {s} (hs : 0 < s) (P) : HI (fun x => NG s P x * (1 / ‖x‖)) (cf s (‖P‖ ^ 2)) := by
  simpa [evp, cf, F0] using odd_hi hs P zero_le_one le_rfl le_rfl

def m1 (s d : ℝ) : ℝ := (d + s / 2) * cf s d + s / √(π * s) * exp (-(d / s))
def qf (s d : ℝ) : ℝ := m1 s d + 0.0663 * ((d + 5 / 2 * s) * m1 s d - s ^ 2 / 2 * cf s d) + evp 0 0.2583 0.01478 0.000972 s d
def qr (r : ℝ) : ℝ := r + 0.2583 * r ^ 2 + 0.0663 * r ^ 3 + 0.01478 * r ^ 4 + 0.000972 * r ^ 6
lemma qf_hi {s} (hs : 0 < s) (P) : HI (fun x => NG s P x * qr ‖x‖) (qf s (‖P‖ ^ 2)) := by
  refine ((odd_hi hs P le_rfl zero_le_one (c4 := 0.0663) (by norm_num)).add (ev_hi hs P 0 0.2583 0.01478 0.000972)).cg (fun x => ?_) ?_
  --> x : Space
  --> ⊢ NG s P x * qr ‖x‖ = NG s P x * ((0 + 1 * ‖x‖ ^ 2 + 663e-4 * ‖x‖ ^ 4) / ‖x‖) + NG s P x * (0 + 0.2583 * ‖x‖ ^ 2 + 1478e-5 * ‖x‖ ^ 4 + 972e-6 * ‖x‖ ^ 6)
  · by_cases h : ‖x‖ = 0
    --> h : ‖x‖ = 0
    · simp [h, qr]
    --> h : ¬‖x‖ = 0
    · unfold qr; field_simp; /-> ⊢ NG s P x * ‖x‖ ^ 2 * (1 + ‖x‖ * 0.2583 + ‖x‖ ^ 2 * 663e-4 + ‖x‖ ^ 3 * 1478e-5 + ‖x‖ ^ 5 * 972e-6) = NG s P x * (0 + ‖x‖ ^ 2 + ‖x‖ ^ 4 * 663e-4 + ‖x‖ * (0 + ‖x‖ ^ 2 * 0.2583 + ‖x‖ ^ 4 * 1478e-5 + ‖x‖ ^ 6 * 972e-6)) -/ ring
  --> ⊢ qf s (‖P‖ ^ 2) = (2 / √(π * s) * ∫ (t : ℝ) in 0..1, rexp (-(‖P‖ ^ 2 / s) * t ^ 2) * evp 0 1 663e-4 0 (s * (1 - t ^ 2)) ((1 - t ^ 2) ^ 2 * ‖P‖ ^ 2)) + evp 0 0.2583 1478e-5 972e-6 s (‖P‖ ^ 2)
  rw [qf]; congr 1
  --> ⊢ m1 s (‖P‖ ^ 2) + 663e-4 * ((‖P‖ ^ 2 + 5 / 2 * s) * m1 s (‖P‖ ^ 2) - s ^ 2 / 2 * cf s (‖P‖ ^ 2)) = 2 / √(π * s) * …
  generalize (0.0663 : ℝ) = c
  --> c : ℝ
  --> ⊢ m1 s (‖P‖ ^ 2) + c * … = 2 / √(π * s) * ∫ (t : ℝ) in 0..1, rexp (-(‖P‖ ^ 2 / s) * t ^ 2) * evp 0 1 c 0 (s * (1 - t ^ 2)) ((1 - t ^ 2) ^ 2 * ‖P‖ ^ 2)
  obtain ⟨T, h⟩ : ∃ T, ‖P‖ ^ 2 = T * s := ⟨_, (div_mul_cancel₀ _ hs.ne').symm⟩
  simp only [h, m1, cf, mul_div_cancel_right₀ _ hs.ne']
  --> ⊢ (T * s + s / 2) * (2 / √(π * s) * F0 T) + s / √(π * s) * rexp (-T) + c * ((T * s + 5 / 2 * s) * ((T * s + s / 2) * (2 / √(π * s) * F0 T) + s / √(π * s) * rexp (-T)) - s ^ 2 / 2 * (2 / √(π * s) * F0 T)) = 2 / √(π * s) * ∫ (t : ℝ) in 0..1, rexp (-T * t ^ 2) * evp 0 1 c 0 (s * (1 - t ^ 2)) ((1 - t ^ 2) ^ 2 * (T * s))
  let C := s * (T + 1 / 2) + c * s ^ 2 * (T ^ 2 + 3 * T + 3 / 4)
  have := intervalIntegral.integral_eq_sub_of_hasDerivAt (a := 0) (b := 1)
    (f := fun t => exp (-T * t ^ 2) * ∑ i : Fin 6, ![2*T*c*s^2 + 3*c*s^2 + s, -3*T*c*s^2 - 5*c*s^2/2 - s/2, 2*T*c*s^2 + 3*c*s^2/4, -T*c*s^2/2, 0, 0] i * t ^ (2 * i.val + 1))
    (f' := fun t => exp (-T * t ^ 2) * evp 0 1 c 0 (s * (1 - t ^ 2)) ((1 - t ^ 2) ^ 2 * (T * s)) - C * exp (-T * t ^ 2))
    (fun t _ => (((hasDerivAt_pow 2 t).const_mul _).exp.fun_mul (HasDerivAt.fun_sum fun i _ => (hasDerivAt_pow _ t).const_mul _)).congr_deriv (by
      --> t : ℝ;  x✝ : t ∈ Set.uIcc 0 1  ⊢ (long)
      simp [Fin.sum_univ_six, evp]; ring)) (Continuous.intervalIntegrable (by unfold evp; fun_prop) _ _)
  rw [intervalIntegral.integral_sub (Continuous.intervalIntegrable (by unfold evp; fun_prop) _ _) (Continuous.intervalIntegrable (by fun_prop) _ _),
    intervalIntegral.integral_const_mul, ← F0, sub_eq_iff_eq_add] at this
  rw [this]; generalize √(π * s) = u; simp [Fin.sum_univ_six, C]; /-> u : ℝ  ⊢ (T * s + s / 2) * (2 / u * F0 T) + s / u * rexp (-T) + c * ((T * s + 5 / 2 * s) * ((T * s + s / 2) * (2 / u * F0 T) + s / u * rexp (-T)) - s ^ 2 / 2 * (2 / u * F0 T)) = 2 / u * (rexp (-T) * (2 * T * c * s ^ 2 + 3 * c * s ^ 2 + s + (-(3 * T * c * s ^ 2) - 5 * c * s ^ 2 / 2 - s / 2) + (2 * T * c * s ^ 2 + 3 * c * s ^ 2 / 4) + -(T * c * s ^ 2) / 2) + (s * (T + 2⁻¹) + c * s ^ 2 * (T ^ 2 + 3 * T + 3 / 4)) * F0 T) -/ ring

lemma gs_ex {s} (hs : 0 < s) (P) : ∃ f : SS, ∀ x, f x = NG s P x := …  -- left out, as it's proved elsewhere
def GS (s : ℝ) (P : Space) : SS := if h : 0 < s then (gs_ex h P).choose else 0
lemma GS_ap {s} (hs : 0 < s) (P x) : GS s P x = NG s P x := by rw [GS, dif_pos hs, (gs_ex hs P).choose_spec]
lemma GS_d {s} (hs : 0 < s) (P k x) : DD k (GS s P) x = -2 / s * (x k - P k) * NG s P x := by
  have : HasFDerivAt (NG s P) _ x := ((((hasFDerivAt_id x).sub_const P).norm_sq.neg.mul_const s⁻¹).exp).mul_const (√(π * s) ^ 3)⁻¹
  --> this : HasFDerivAt (NG s P) ((√(π * s) ^ 3)⁻¹ • rexp ((-fun x => ‖id x - P‖ ^ 2) x * s⁻¹) • s⁻¹ • -(2 • (innerSL ℝ) (id x - P) ∘SL ContinuousLinearMap.id ℝ Space)) x
  rw [DD_ap, funext (GS_ap hs P), this.fderiv]
  --> ⊢ ((√(π * s) ^ 3)⁻¹ • rexp ((-fun x => ‖id x - P‖ ^ 2) x * s⁻¹) • s⁻¹ • -(2 • (innerSL ℝ) (id x - P) ∘SL ContinuousLinearMap.id ℝ Space)) (EuclideanSpace.single k 1) = …
  simp [NG, nn, EuclideanSpace.inner_single_right, div_eq_mul_inv]; /-> ⊢ (√(π * s) ^ 3)⁻¹ * (rexp (-(‖x - P‖ ^ 2 * s⁻¹)) * (s⁻¹ * (2 * (x.ofLp k - P.ofLp k)))) = 2 * s⁻¹ * (x.ofLp k - P.ofLp k) * (rexp (-(‖x - P‖ ^ 2 * s⁻¹)) * (√(π * s) ^ 3)⁻¹) -/ ring
lemma SB_GS {s t} (hs : 0 < s) (ht : 0 < t) (P Q) : SB (GS s P) (GS t Q) = nn (s + t) (‖P - Q‖ ^ 2) := by
  simp only [SB, GS_ap hs, GS_ap ht, (NG_NG hs ht P Q).2]
lemma TB_GS {s t} (hs : 0 < s) (ht : 0 < t) (P Q) :
    TB (GS s P) (GS t Q) = nn (s + t) (‖P - Q‖ ^ 2) * ((3 - 2 * ‖P - Q‖ ^ 2 / (s + t)) / (s + t)) := by
  have M : ∀ A, HI (fun x => NG (ps s t) (pc s t P Q) x * ‖x - A‖ ^ 2) (‖pc s t P Q - A‖ ^ 2 + 3 / 2 * ps s t) := fun A => by
    --> A : Space
    --> ⊢ HI (fun x => NG (ps s t) (pc s t P Q) x * ‖x - A‖ ^ 2) (‖pc s t P Q - A‖ ^ 2 + 3 / 2 * ps s t)
    simpa [evp, NG] using (ev_hi (ps_pos hs ht) (pc s t P Q - A) 0 1 0 0).shift A
  have := (((M P).add (M Q)).add ((NG_hi (ps_pos hs ht) (pc s t P Q)).smul (-‖P - Q‖ ^ 2))).smul (2 / s / t * nn (s + t) (‖P - Q‖ ^ 2))
  --> this : HI (fun x => 2 / s / t * nn (s + t) (‖P - Q‖ ^ 2) * (NG (ps s t) (pc s t P Q) x * ‖x - P‖ ^ 2 + NG (ps s t) (pc s t P Q) x * ‖x - Q‖ ^ 2 + -‖P - Q‖ ^ 2 * NG (ps s t) (pc s t P Q) x)) (2 / s / t * nn (s + t) (‖P - Q‖ ^ 2) * (‖pc s t P Q - P‖ ^ 2 + 3 / 2 * ps s t + (‖pc s t P Q - Q‖ ^ 2 + 3 / 2 * ps s t) + -‖P - Q‖ ^ 2 * 1))
  simp only [TB, SB]
  --> ⊢ (∑ k, ∫ (x : Space), ((DD k) (GS s P)) x * ((DD k) (GS t Q)) x) / 2 = …
  rw [← integral_finset_sum _ fun k _ => ((bi _).mul (bi _)).i, (this.cg (fun x => ?_) rfl).2]
  --> ⊢ 2 / s / t * nn (s + t) (‖P - Q‖ ^ 2) * (‖pc s t P Q - P‖ ^ 2 + 3 / 2 * ps s t + (‖pc s t P Q - Q‖ ^ 2 + 3 / 2 * ps s t) + -‖P - Q‖ ^ 2 * 1) / 2 = …
  · generalize nn _ _ = w
    --> w : ℝ  ⊢ 2 / s / t * w * … / 2 = w * …
    simp only [nsq, ps, pc, PiLp.sub_apply, PiLp.add_apply, PiLp.smul_apply, smul_eq_mul]; field_simp; ring
  --> x : Space
  --> ⊢ ∑ i, ((DD i) (GS s P)) x * ((DD i) (GS t Q)) x = 2 / s / t * nn (s + t) (‖P - Q‖ ^ 2) * (NG (ps s t) (pc s t P Q) x * ‖x - P‖ ^ 2 + NG (ps s t) (pc s t P Q) x * ‖x - Q‖ ^ 2 + -‖P - Q‖ ^ 2 * NG (ps s t) (pc s t P Q) x)
  · simp only [GS_d hs, GS_d ht, mul_mul_mul_comm _ (NG s P x), NG_mul hs ht]
    --> ⊢ ∑ x_1, -2 / s * (x.ofLp x_1 - P.ofLp x_1) * (-2 / t * (x.ofLp x_1 - Q.ofLp x_1)) * (nn (s + t) (‖P - Q‖ ^ 2) * NG (ps s t) (pc s t P Q) x) = …
    generalize nn _ _ = w
    --> w : ℝ  ⊢ ∑ x_1, … * (w * NG (ps s t) (pc s t P Q) x) = 2 / s / t * w * …
    simp only [nsq, PiLp.sub_apply, Fin.sum_univ_three]; ring

end Fk
end

open MeasureTheory
noncomputable section
namespace Fk
open Finset Real
open scoped RealInnerProductSpace FourierTransform

def cS (f : SS) : SchwartzMap Space ℂ := f.postcompCLM Complex.ofRealCLM
def PW (σ : Space → ℝ) (ξ : Space) : ℝ := ‖𝓕 (fun x => (σ x : ℂ)) ξ‖ ^ 2
lemma PW_c {σ} (h : BI σ) : Continuous (PW σ) :=
  (VectorFourier.fourierIntegral_continuous (L := innerₗ Space) continuous_fourierChar continuous_inner h.i.ofReal).norm.pow 2
lemma PW_S (f : SS) : HI (PW f) (SB f f) :=
  ⟨by have := ((𝓕 (cS f)).memLp 2 volume).norm.integrable_sq; exact this, (cS f).integral_norm_sq_fourier.trans (by simp [cS, SB, sq])⟩
lemma PW_T (f : SS) : HI (fun ξ => 2 * (π ^ 2 * ‖ξ‖ ^ 2) * PW f ξ) (TB f f) := by
  refine ((HI.sum univ fun k _ => PW_S (DD k f)).smul 2⁻¹).cg (fun ξ => ?_) (by rw [TB]; /-> ⊢ (∑ k, SB ((DD k) f) ((DD k) f)) / 2 = 2⁻¹ * ∑ i, SB ((DD i) f) ((DD i) f) -/ ring)
  --> ξ : Space  ⊢ 2 * (π ^ 2 * ‖ξ‖ ^ 2) * PW (⇑f) ξ = 2⁻¹ * ∑ i, PW (⇑((DD i) f)) ξ
  have : ∀ k, PW (DD k f) ξ = (2 * π * ξ k) ^ 2 * PW f ξ := fun k => by
    --> k : Fin 3  ⊢ PW (⇑((DD k) f)) ξ = (2 * π * ξ.ofLp k) ^ 2 * PW (⇑f) ξ
    have e : cS (DD k f) = LineDeriv.lineDerivOp (EuclideanSpace.single k (1:ℝ) : Space) (cS f) := by
      ext x
      --> x : Space  ⊢ (cS ((DD k) f)) x = (LineDeriv.lineDerivOp (EuclideanSpace.single k 1) (cS f)) x
      have : HasFDerivAt (cS f) _ x := Complex.ofRealCLM.hasFDerivAt.comp x (f.hasFDerivAt x)
      --> this : HasFDerivAt (⇑(cS f)) (Complex.ofRealCLM ∘SL fderiv ℝ (⇑f) x) x
      rw [SchwartzMap.lineDerivOp_apply_eq_fderiv, this.fderiv]; /-> ⊢ (cS ((DD k) f)) x = (Complex.ofRealCLM ∘SL fderiv ℝ (⇑f) x) (EuclideanSpace.single k 1) -/ rfl
    change ‖𝓕 (cS (DD k f)) ξ‖ ^ 2 = _ * ‖𝓕 (cS f) ξ‖ ^ 2
    --> ⊢ ‖(𝓕 (cS ((DD k) f))) ξ‖ ^ 2 = (2 * π * ξ.ofLp k) ^ 2 * ‖(𝓕 (cS f)) ξ‖ ^ 2
    have : (inner ℝ · (EuclideanSpace.single k (1:ℝ) : Space)).HasTemperateGrowth := ((innerSL ℝ).flip _).hasTemperateGrowth
    rw [e, SchwartzMap.fourier_lineDerivOp_eq, SchwartzMap.smul_apply, SchwartzMap.smulLeftCLM_apply_apply this]
    --> ⊢ ‖(2 * ↑π * Complex.I) • ⟪ξ, EuclideanSpace.single k 1⟫ • (𝓕 (cS f)) ξ‖ ^ 2 = …
    simp [EuclideanSpace.inner_single_right, mul_pow]; /-> ⊢ 2 ^ 2 * π ^ 2 * (ξ.ofLp k ^ 2 * ‖(𝓕 (cS f)) ξ‖ ^ 2) = 2 ^ 2 * π ^ 2 * ξ.ofLp k ^ 2 * ‖(𝓕 (cS f)) ξ‖ ^ 2 -/ ring
  simp only [this, Fin.sum_univ_three, nsq]; /-> ⊢ 2 * (π ^ 2 * (ξ.ofLp 0 ^ 2 + ξ.ofLp 1 ^ 2 + ξ.ofLp 2 ^ 2)) * PW (⇑f) ξ = 2⁻¹ * ((2 * π * ξ.ofLp 0) ^ 2 * PW (⇑f) ξ + (2 * π * ξ.ofLp 1) ^ 2 * PW (⇑f) ξ + (2 * π * ξ.ofLp 2) ^ 2 * PW (⇑f) ξ) -/ ring

lemma dual_gen {σ} (h : BI σ) (f : SS) {A G : Space → ℝ} {a g} (hA : HI (fun ξ => A ξ * PW f ξ) a) (hG : HI (fun ξ => G ξ * PW σ ξ) g)
    (H : ∀ ξ ≠ 0, 0 < A ξ ∧ 1 ≤ A ξ * G ξ) : 2 * ∫ x, σ x * f x ≤ a + g := by
  have e : ∫ ξ, 𝓕 (fun x => (σ x : ℂ)) ξ * 𝓕⁻ (cS f) ξ = ∫ x, (σ x : ℂ) * 𝓕 (𝓕⁻ (cS f)) x := by
    have := VectorFourier.integral_fourierIntegral_smul_eq_flip (L := innerₗ Space) (f := fun x => (σ x : ℂ)) (ν := volume) continuous_fourierChar continuous_inner h.i.ofReal (𝓕⁻ (cS f)).integrable
    --> this : ∫ (ξ : Space), VectorFourier.fourierIntegral 𝐞 volume (innerₗ Space) (fun x => ↑(σ x)) ξ • (𝓕⁻ (cS f)) ξ = ∫ (x : Space), ↑(σ x) • VectorFourier.fourierIntegral 𝐞 volume (innerₗ Space).flip (⇑(𝓕⁻ (cS f))) x ∂volume
    rw [flip_innerₗ] at this; /-> this : … = ∫ (x : Space), ↑(σ x) • VectorFourier.fourierIntegral 𝐞 volume (innerₗ Space) (⇑(𝓕⁻ (cS f))) x ∂volume -/ exact this
  rw [FourierTransform.fourier_fourierInv_eq] at e
  --> e : ∫ (ξ : Space), 𝓕 (fun x => ↑(σ x)) ξ * (𝓕⁻ (cS f)) ξ = ∫ (x : Space), ↑(σ x) * (cS f) x
  have := norm_integral_le_of_norm_le (f := fun ξ => 2 * (𝓕 (fun x => (σ x : ℂ)) ξ * 𝓕⁻ (cS f) ξ)) (hA.add hG).1 (by
    --> ⊢ ∀ᵐ (x : Space), ‖2 * (𝓕 (fun x => ↑(σ x)) x * (𝓕⁻ (cS f)) x)‖ ≤ A x * PW (⇑f) x + G x * PW σ x
    filter_upwards [Measure.ae_ne volume 0] with ξ hξ
    --> ξ : Space;  hξ : ξ ≠ 0
    --> ⊢ ‖2 * (𝓕 (fun x => ↑(σ x)) ξ * (𝓕⁻ (cS f)) ξ)‖ ≤ A ξ * PW (⇑f) ξ + G ξ * PW σ ξ
    have : 𝓕⁻ (cS f) ξ = starRingEnd ℂ (𝓕 (fun x => (f x : ℂ)) ξ) := by
      rw [SchwartzMap.fourierInv_coe, fourierInv_eq', fourier_eq', ← integral_conj]
      --> ⊢ ∫ (v : Space), Complex.exp (↑(2 * π * ⟪v, ξ⟫) * Complex.I) • (cS f) v = ∫ (x : Space), (starRingEnd ℂ) (Complex.exp (↑(-2 * π * ⟪x, ξ⟫) * Complex.I) • ↑(f x))
      simp [← Complex.exp_conj, cS, map_ofNat]
    simp only [norm_mul, this, RCLike.norm_conj, PW, Complex.norm_ofNat]
    --> ⊢ 2 * (‖𝓕 (fun x => ↑(σ x)) ξ‖ * ‖𝓕 (fun x => ↑(f x)) ξ‖) ≤ A ξ * ‖𝓕 (fun x => ↑(f x)) ξ‖ ^ 2 + G ξ * ‖𝓕 (fun x => ↑(σ x)) ξ‖ ^ 2
    generalize ‖𝓕 (fun x => (σ x : ℂ)) ξ‖ = u; generalize ‖𝓕 (fun x => (f x : ℂ)) ξ‖ = v
    --> u v : ℝ  ⊢ 2 * (u * v) ≤ A ξ * v ^ 2 + G ξ * u ^ 2
    obtain ⟨p, q⟩ := H ξ hξ
    --> p : 0 < A ξ;  q : 1 ≤ A ξ * G ξ
    refine le_of_mul_le_mul_left ?_ p
    --> ⊢ A ξ * (2 * (u * v)) ≤ A ξ * (A ξ * v ^ 2 + G ξ * u ^ 2)
    nlinarith [sq_nonneg (A ξ * v - u), mul_le_mul_of_nonneg_right q (sq_nonneg u)])
  --> this : ‖∫ (x : Space), 2 * (𝓕 (fun x => ↑(σ x)) x * (𝓕⁻ (cS f)) x)‖ ≤ ∫ (x : Space), A x * PW (⇑f) x + G x * PW σ x
  rw [(hA.add hG).2, integral_const_mul, e] at this
  --> this : ‖2 * ∫ (x : Space), ↑(σ x) * (cS f) x‖ ≤ a + g
  change ‖2 * ∫ x, (σ x : ℂ) * (f x : ℂ)‖ ≤ _ at this
  --> this : ‖2 * ∫ (x : Space), ↑(σ x) * ↑(f x)‖ ≤ a + g
  simp only [← Complex.ofReal_mul, integral_complex_ofReal, norm_mul, Complex.norm_ofNat, Complex.norm_real] at this
  --> this : 2 * ‖∫ (x : Space), σ x * f x‖ ≤ a + g
  linarith [Real.le_norm_self (∫ x, σ x * f x)]

lemma heat_hi {σ} (h : BI σ) {b : ℝ} (hb : 0 < b) : HI (fun ξ => exp (-b * (π ^ 2 * ‖ξ‖ ^ 2)) * PW σ ξ) (KB (NG b 0) σ σ) := by
  have hb' : 0 < ((b * π ^ 2 : ℝ) : ℂ).re := by rw [Complex.ofReal_re]; /-> ⊢ 0 < b * π ^ 2 -/ positivity
  let G : Space → Space × Space → ℂ := fun ξ p => (σ p.1 * σ p.2 : ℝ) * Complex.exp (-((b * π ^ 2 : ℝ) : ℂ) * ‖ξ‖ ^ 2 + (2 * π * Complex.I) * ⟪p.1 - p.2, ξ⟫)
  have := h.m
  --> this : Measurable σ
  have hG : Integrable (Function.uncurry G) (volume.prod (volume.prod volume)) := by
    refine ((GaussianFourier.integrable_cexp_neg_mul_sq_norm_add hb' 0 (0 : Space)).norm.mul_prod (h.i.mul_prod h.i).norm).mono' (Measurable.aestronglyMeasurable (by simp only [G]; fun_prop)) (.of_forall fun p => ?_)
    --> p : Space × Space × Space
    --> ⊢ ‖Function.uncurry G p‖ ≤ ‖Complex.exp (-↑(b * π ^ 2) * ↑‖p.1‖ ^ 2 + 0 * ↑⟪0, p.1⟫)‖ * ‖σ p.2.1 * σ p.2.2‖
    simp only [Function.uncurry, G, norm_mul, Complex.norm_real, Complex.norm_exp, Complex.add_re]
    --> ⊢ ‖σ p.2.1‖ * ‖σ p.2.2‖ * rexp ((-↑(b * π ^ 2) * ↑‖p.1‖ ^ 2).re + (2 * ↑π * Complex.I * ↑⟪p.2.1 - p.2.2, p.1⟫).re) ≤ rexp ((-↑(b * π ^ 2) * ↑‖p.1‖ ^ 2).re + (0 * ↑⟪0, p.1⟫).re) * (‖σ p.2.1‖ * ‖σ p.2.2‖)
    simp [mul_comm]
  have e1 : ∀ ξ, ∫ p, G ξ p ∂(volume.prod volume) = (exp (-b * (π ^ 2 * ‖ξ‖ ^ 2)) * PW σ ξ : ℝ) := fun ξ => by
    --> ξ : Space
    --> ⊢ ∫ (p : Space × Space), G ξ p ∂volume.prod volume = ↑(rexp (-b * (π ^ 2 * ‖ξ‖ ^ 2)) * PW σ ξ)
    rw [PW, Complex.ofReal_mul, Complex.ofReal_pow, ← Complex.conj_mul', fourier_eq', ← integral_conj, ← integral_prod_mul, ← integral_const_mul]
    --> ⊢ … = ∫ (a : Space × Space), ↑(rexp (-b * (π ^ 2 * ‖ξ‖ ^ 2))) * ((starRingEnd ℂ) (Complex.exp (↑(-2 * π * ⟪a.1, ξ⟫) * Complex.I) • ↑(σ a.1)) * Complex.exp (↑(-2 * π * ⟪a.2, ξ⟫) * Complex.I) • ↑(σ a.2)) ∂volume.prod volume
    congr 1; ext p
    --> p : Space × Space
    --> ⊢ G ξ p = ↑(rexp (-b * (π ^ 2 * ‖ξ‖ ^ 2))) * ((starRingEnd ℂ) (Complex.exp (↑(-2 * π * ⟪p.1, ξ⟫) * Complex.I) • ↑(σ p.1)) * Complex.exp (↑(-2 * π * ⟪p.2, ξ⟫) * Complex.I) • ↑(σ p.2))
    simp only [G, smul_eq_mul, map_mul, ← Complex.exp_conj, Complex.conj_ofReal, Complex.conj_I, Complex.ofReal_exp]
    --> ⊢ ↑(σ p.1 * σ p.2) * Complex.exp (-↑(b * π ^ 2) * ↑‖ξ‖ ^ 2 + 2 * ↑π * Complex.I * ↑⟪p.1 - p.2, ξ⟫) = Complex.exp ↑(-b * (π ^ 2 * ‖ξ‖ ^ 2)) * (Complex.exp (↑(-2 * π * ⟪p.1, ξ⟫) * -Complex.I) * ↑(σ p.1) * (… * ↑(σ p.2)))
    rw [mul_mul_mul_comm (Complex.exp _), ← mul_assoc (Complex.exp _), ← Complex.exp_add, ← Complex.exp_add, mul_comm, inner_sub_left]
    --> ⊢ Complex.exp (-↑(b * π ^ 2) * ↑‖ξ‖ ^ 2 + 2 * ↑π * Complex.I * ↑(⟪p.1, ξ⟫ - ⟪p.2, ξ⟫)) * ↑(σ p.1 * σ p.2) = Complex.exp (↑(-b * (π ^ 2 * ‖ξ‖ ^ 2)) + (↑(-2 * π * ⟪p.1, ξ⟫) * -Complex.I + ↑(-2 * π * ⟪p.2, ξ⟫) * Complex.I)) * (↑(σ p.1) * ↑(σ p.2))
    push_cast; congr 2; /-> ⊢ -(↑b * ↑π ^ 2) * ↑‖ξ‖ ^ 2 + 2 * ↑π * Complex.I * (↑⟪p.1, ξ⟫ - ↑⟪p.2, ξ⟫) = -↑b * (↑π ^ 2 * ↑‖ξ‖ ^ 2) + (-2 * ↑π * ↑⟪p.1, ξ⟫ * -Complex.I + -2 * ↑π * ↑⟪p.2, ξ⟫ * Complex.I) -/ ring
  have e2 : ∀ p, ∫ ξ, G ξ p = (σ p.1 * σ p.2 * NG b 0 (p.1 - p.2) : ℝ) := fun p => by
    --> p : Space × Space  ⊢ ∫ (ξ : Space), G ξ p = ↑(σ p.1 * σ p.2 * NG b 0 (p.1 - p.2))
    simp only [G]
    --> ⊢ ∫ (ξ : Space), ↑(σ p.1 * σ p.2) * Complex.exp (-↑(b * π ^ 2) * ↑‖ξ‖ ^ 2 + 2 * ↑π * Complex.I * ↑⟪p.1 - p.2, ξ⟫) = …
    rw [integral_const_mul, GaussianFourier.integral_cexp_neg_mul_sq_norm_add hb', Complex.ofReal_mul _ (NG _ _ _), NG, nn, div_eq_inv_mul (exp _), Complex.ofReal_mul _ (exp _), sub_zero]
    --> ⊢ ↑(σ p.1 * σ p.2) * ((↑π / ↑(b * π ^ 2)) ^ (↑(Module.finrank ℝ Space) / 2) * Complex.exp ((2 * ↑π * Complex.I) ^ 2 * ↑‖p.1 - p.2‖ ^ 2 / (4 * ↑(b * π ^ 2)))) = ↑(σ p.1 * σ p.2) * (↑(√(π * b) ^ 3)⁻¹ * ↑(rexp (-‖p.1 - p.2‖ ^ 2 / b)))
    congr 2
    --> ⊢ (↑π / ↑(b * π ^ 2)) ^ (↑(Module.finrank ℝ Space) / 2) = ↑(√(π * b) ^ 3)⁻¹
    · have : (√(π * b) ^ 3)⁻¹ = (π / (b * π ^ 2)) ^ (3 / 2 : ℝ) := by
        rw [rpow_div_two_eq_sqrt _ (by positivity), ← inv_pow, ← sqrt_inv]; norm_cast; congr 2; /-> ⊢ (π * b)⁻¹ = π / (b * π ^ 2) -/ field_simp
      rw [this, Complex.ofReal_cpow (by positivity)]; /-> ⊢ (↑π / ↑(b * π ^ 2)) ^ (↑(Module.finrank ℝ Space) / 2) = ↑(π / (b * π ^ 2)) ^ ↑(3 / 2) -/ simp
    --> ⊢ … = ↑(rexp (-‖p.1 - p.2‖ ^ 2 / b))
    · push_cast; congr 1
      --> ⊢ (2 * ↑π * Complex.I) ^ 2 * ↑‖p.1 - p.2‖ ^ 2 / (4 * (↑b * ↑π ^ 2)) = -↑‖p.1 - p.2‖ ^ 2 / ↑b
      have : (π : ℂ) ≠ 0 := mod_cast pi_ne_zero
      simp only [mul_pow, Complex.I_sq]; field_simp; /-> ⊢ -(2 ^ 2 * ↑‖p.1 - p.2‖ ^ 2 / ↑b) = -(↑‖p.1 - p.2‖ ^ 2 * 4 / ↑b) -/ ring
  have i1 := hG.integral_prod_left.re
  --> i1 : Integrable (fun x => RCLike.re (∫ (y : Space × Space), Function.uncurry G (x, y) ∂volume.prod volume)) volume
  have i2 := integral_integral_swap hG
  --> i2 : ∫ (x : Space), ∫ (y : Space × Space), G x y ∂volume.prod volume = ∫ (y : Space × Space), ∫ (x : Space), G x y ∂volume.prod volume
  simp only [Function.uncurry_apply_pair, e1, e2, integral_complex_ofReal] at i1 i2
  --> i1 : Integrable (fun x => RCLike.re ↑(rexp (-b * (π ^ 2 * ‖x‖ ^ 2)) * PW σ x)) volume
  --> i2 : ↑(∫ (x : Space), rexp (-b * (π ^ 2 * ‖x‖ ^ 2)) * PW σ x) = ↑(∫ (x : Space × Space), σ x.1 * σ x.2 * NG b 0 (x.1 - x.2) ∂volume.prod volume)
  exact ⟨i1, Complex.ofReal_injective i2⟩

lemma heat_le {σ} (h : BI σ) {b : ℝ} (hb : 0 < b) : KB (NG b 0) σ σ ≤ ∫ x, σ x * σ x := by
  have i1 : Integrable (fun p : Space × Space => σ p.2 * σ p.2 * NG b 0 (p.1 - p.2)) (volume.prod volume) :=
    (h.mul h).i.convolution_integrand (ContinuousLinearMap.mul ℝ ℝ) (NG_hi hb 0).1
  have e1 := integral_prod_symm _ i1
  --> e1 : ∫ (z : Space × Space), σ z.2 * σ z.2 * NG b 0 (z.1 - z.2) ∂volume.prod volume = ∫ (y : Space) (x : Space), σ (x, y).2 * σ (x, y).2 * NG b 0 ((x, y).1 - (x, y).2)
  simp only [integral_const_mul, fun y => ((NG_hi hb 0).shift y).2, mul_one] at e1
  --> e1 : ∫ (z : Space × Space), σ z.2 * σ z.2 * NG b 0 (z.1 - z.2) ∂volume.prod volume = ∫ (y : Space), σ y * σ y
  have H := (HI.add (X := Space × Space) ⟨i1, e1⟩ ⟨i1.swap, (integral_prod_swap _).trans e1⟩).smul 2⁻¹
  --> H : HI (fun x => 2⁻¹ * (σ x.2 * σ x.2 * NG b 0 (x.1 - x.2) + ((fun p => σ p.2 * σ p.2 * NG b 0 (p.1 - p.2)) ∘ Prod.swap) x)) (2⁻¹ * ((∫ (y : Space), σ y * σ y) + ∫ (y : Space), σ y * σ y))
  refine (integral_mono (h.int2 h (NG_bi hb 0).pt) H.1 fun p => ?_).trans (H.2.trans_le (by linarith))
  --> p : Space × Space
  --> ⊢ σ p.1 * σ p.2 * NG b 0 (p.1 - p.2) ≤ 2⁻¹ * (σ p.2 * σ p.2 * NG b 0 (p.1 - p.2) + ((fun p => σ p.2 * σ p.2 * NG b 0 (p.1 - p.2)) ∘ Prod.swap) p)
  simp only [Function.comp, Prod.fst_swap, Prod.snd_swap, NG, sub_zero, norm_sub_rev p.2]
  --> ⊢ σ p.1 * σ p.2 * nn b (‖p.1 - p.2‖ ^ 2) ≤ 2⁻¹ * (σ p.2 * σ p.2 * nn b (‖p.1 - p.2‖ ^ 2) + σ p.1 * σ p.1 * nn b (‖p.1 - p.2‖ ^ 2))
  nlinarith [mul_nonneg (sq_nonneg (σ p.1 - σ p.2)) (nn_nn b (‖p.1 - p.2‖ ^ 2))]

lemma PW_int {σ} (h : BI σ) : Integrable (PW σ) ∧ ∫ ξ, PW σ ξ ≤ ∫ x, σ x * σ x := by
  have p : ∀ ξ, 0 ≤ PW σ ξ := fun _ => sq_nonneg _
  have H := fun n : ℕ => heat_hi h (Nat.one_div_pos_of_nat (n := n))
  --> H : ∀ (n : ℕ), HI (fun ξ => rexp (-(1 / (↑n + 1)) * (π ^ 2 * ‖ξ‖ ^ 2)) * PW σ ξ) (KB (NG (1 / (↑n + 1)) 0) σ σ)
  have : ∫⁻ ξ, ENNReal.ofReal (PW σ ξ) ≤ .ofReal (∫ x, σ x * σ x) := by
    refine le_of_tendsto' (lintegral_tendsto_of_tendsto_of_monotone (fun n => (H n).1.1.aemeasurable.ennreal_ofReal) (.of_forall fun ξ a b hab => ?_) (.of_forall fun ξ => ENNReal.tendsto_ofReal ?_)) fun n => ?_
    --> ξ : Space;  a b : ℕ;  hab : a ≤ b
    --> ⊢ (fun n => ENNReal.ofReal (rexp (-(1 / (↑n + 1)) * (π ^ 2 * ‖ξ‖ ^ 2)) * PW σ ξ)) a ≤ (fun n => ENNReal.ofReal (rexp (-(1 / (↑n + 1)) * (π ^ 2 * ‖ξ‖ ^ 2)) * PW σ ξ)) b
    · have := p ξ; dsimp only; /-> this : 0 ≤ PW σ ξ  ⊢ ENNReal.ofReal (rexp (-(1 / (↑a + 1)) * (π ^ 2 * ‖ξ‖ ^ 2)) * PW σ ξ) ≤ ENNReal.ofReal (rexp (-(1 / (↑b + 1)) * (π ^ 2 * ‖ξ‖ ^ 2)) * PW σ ξ) -/ gcongr
    --> ξ : Space
    --> ⊢ Filter.Tendsto (fun n => rexp (-(1 / (↑n + 1)) * (π ^ 2 * ‖ξ‖ ^ 2)) * PW σ ξ) Filter.atTop (nhds (PW σ ξ))
    · simpa using ((tendsto_one_div_add_atTop_nhds_zero_nat (𝕜 := ℝ)).neg.mul_const (π ^ 2 * ‖ξ‖ ^ 2)).rexp.mul_const (PW σ ξ)
    --> n : ℕ  ⊢ ∫⁻ (x : Space), ENNReal.ofReal (rexp (-(1 / (↑n + 1)) * (π ^ 2 * ‖x‖ ^ 2)) * PW σ x) ≤ …
    · rw [← ofReal_integral_eq_lintegral_ofReal (H n).1 (.of_forall fun ξ => mul_nonneg (exp_pos _).le (p ξ)), (H n).2]
      --> ⊢ ENNReal.ofReal (KB (NG (1 / (↑n + 1)) 0) σ σ) ≤ ENNReal.ofReal (∫ (x : Space), σ x * σ x)
      exact ENNReal.ofReal_le_ofReal (heat_le h Nat.one_div_pos_of_nat)
  have i : Integrable (PW σ) := ⟨(PW_c h).aestronglyMeasurable, (hasFiniteIntegral_iff_ofReal (.of_forall p)).2 (this.trans_lt ENNReal.ofReal_lt_top)⟩
  rw [← ofReal_integral_eq_lintegral_ofReal i (.of_forall p), ENNReal.ofReal_le_ofReal_iff (integral_nonneg fun _ => mul_self_nonneg _)] at this
  --> this : ∫ (x : Space), PW σ x ≤ ∫ (x : Space), σ x * σ x
  exact ⟨i, this⟩

theorem dual_heat {σ} (h : BI σ) (f : SS) {n : ℕ} {b g : ℕ → ℝ} {k gi : ℝ} (hb : ∀ i < n, 0 < b i) (hk : 0 < k) (hg : 0 ≤ gi)
    (H : ∀ u, 0 ≤ u → 1 ≤ (2 * u + k) * (∑ i ∈ range n, g i * exp (-b i * u) + gi)) :
    2 * ∫ x, σ x * f x ≤ TB f f + k * SB f f + (∑ i ∈ range n, g i * KB (NG (b i) 0) σ σ + gi * ∫ x, σ x * σ x) := by
  refine (dual_gen h f (A := fun ξ => 2 * (π ^ 2 * ‖ξ‖ ^ 2) + k) (G := fun ξ => ∑ i ∈ range n, g i * exp (-b i * (π ^ 2 * ‖ξ‖ ^ 2)) + gi)
    (((PW_T f).add ((PW_S f).smul k)).cg (fun _ => by ring) rfl)
    (((HI.sum (range n) fun i hi => (heat_hi h (hb i (mem_range.1 hi))).smul (g i)).add (HI.smul ⟨(PW_int h).1, rfl⟩ gi)).cg (fun _ => by simp only [add_mul, sum_mul, mul_assoc]) rfl)
    fun ξ _ => ⟨by positivity, H _ (by positivity)⟩).trans ?_
  --> ⊢ TB f f + k * SB f f + (… + gi * ∫ (x : Space), PW σ x) ≤ TB f f + k * SB f f + (∑ i ∈ range n, g i * KB (NG (b i) 0) σ σ + gi * ∫ (x : Space), σ x * σ x)
  linarith [mul_le_mul_of_nonneg_left (PW_int h).2 hg]

def CK (x : Space) : ℝ := 1 / ‖x‖
lemma CK_pt : Pt CK := Pt.inv
lemma CK_ev (x) : CK (-x) = CK x := by simp [CK]
theorem dual_coul {σ} (h : BI σ) (f : SS) : 2 * ∫ x, σ x * f x ≤ TB f f + KB CK σ σ / (2 * π) := by
  have ex : ∀ u : ℝ, 0 < u → ∫ b in Set.Ioi 0, exp (-b * u) = u⁻¹ := fun u hu => by
    --> u : ℝ;  hu : 0 < u  ⊢ ∫ (b : ℝ) in Set.Ioi 0, rexp (-b * u) = u⁻¹
    simpa [mul_comm, neg_div_neg_eq] using integral_exp_mul_Ioi (neg_neg_of_pos hu) 0
  have nr : ∀ z : Space, z ≠ 0 → ∫ b in Set.Ioi 0, NG b 0 z = CK z / π := fun z hz => by
    --> z : Space;  hz : z ≠ 0  ⊢ ∫ (b : ℝ) in Set.Ioi 0, NG b 0 z = CK z / π
    have hz := norm_pos_iff.2 hz
    --> hz : 0 < ‖z‖
    rw [← integral_comp_rpow_Ioi _ (p := -2) (by simp), setIntegral_congr_fun measurableSet_Ioi (g := fun u => 2 / √π ^ 3 * exp (-‖z‖ ^ 2 * u ^ 2))]
    --> ⊢ ∫ (x : ℝ) in Set.Ioi 0, 2 / √π ^ 3 * rexp (-‖z‖ ^ 2 * x ^ 2) ∂volume = CK z / π
    · rw [integral_const_mul, integral_gaussian_Ioi, sqrt_div pi_pos.le, sqrt_sq hz.le, CK]; field_simp; /-> ⊢ π = √π ^ 2 -/ rw [sq_sqrt pi_pos.le]
    --> ⊢ Set.EqOn (fun x => (|(-2)| * x ^ (-2 - 1)) • NG (x ^ (-2)) 0 z) (fun u => 2 / √π ^ 3 * rexp (-‖z‖ ^ 2 * u ^ 2)) (Set.Ioi 0)
    intro u (hu : 0 < u)
    --> u : ℝ;  hu : 0 < u
    --> ⊢ (fun x => (|(-2)| * x ^ (-2 - 1)) • NG (x ^ (-2)) 0 z) u = (fun u => 2 / √π ^ 3 * rexp (-‖z‖ ^ 2 * u ^ 2)) u
    norm_num [NG, nn, rpow_neg hu.le, sqrt_sq hu.le, sqrt_mul pi_pos.le]; /-> ⊢ 2 * (u ^ 3)⁻¹ * (rexp (-(‖z‖ ^ 2 * u ^ 2)) / (√π * u⁻¹) ^ 3) = 2 / √π ^ 3 * rexp (-(‖z‖ ^ 2 * u ^ 2)) -/ field_simp
  have ne : ∀ᵐ p : Space × Space ∂(volume.prod volume), p.1 - p.2 ≠ 0 :=
    (quasiMeasurePreserving_sub volume volume).ae (Measure.ae_ne volume 0)
  let G : Space × Space → ℝ → ℝ := fun p b => σ p.1 * σ p.2 * NG b 0 (p.1 - p.2)
  have := h.m
  --> this : Measurable σ
  have ab : ∀ s P x, ‖NG s P x‖ = NG s P x := fun _ _ _ => abs_of_nonneg (nn_nn _ _)
  have hG : Integrable (Function.uncurry G) ((volume.prod volume).prod (volume.restrict (Set.Ioi 0))) := by
    refine (integrable_prod_iff (Measurable.aestronglyMeasurable (by simp only [G, NG, nn]; fun_prop))).2 ⟨ne.mono fun p hp => ?_, ?_⟩
    --> p : Space × Space;  hp : p.1 - p.2 ≠ 0
    --> ⊢ Integrable (fun y => Function.uncurry G (p, y)) (volume.restrict (Set.Ioi 0))
    · exact (Integrable.of_integral_ne_zero (by rw [nr _ hp]; simp [CK, hp]) : IntegrableOn (fun b => NG b 0 (p.1 - p.2)) (Set.Ioi 0)).const_mul (σ p.1 * σ p.2)
    --> ⊢ Integrable (fun x => ∫ (y : ℝ) in Set.Ioi 0, ‖Function.uncurry G (x, y)‖) (volume.prod volume)
    · refine ((h.abs.int2 h.abs CK_pt).div_const π).congr (ne.mono fun p hp => ?_)
      --> p : Space × Space;  hp : p.1 - p.2 ≠ 0  ⊢ (fun x => |σ x.1| * |σ x.2| * CK (x.1 - x.2) / π) p = … p
      simp only [Function.uncurry_apply_pair, G, norm_mul, ab, integral_const_mul, nr _ hp, mul_div_assoc]; /-> ⊢ |σ p.1| * |σ p.2| * (CK (p.1 - p.2) / π) = ‖σ p.1‖ * ‖σ p.2‖ * (CK (p.1 - p.2) / π) -/ rfl
  have i1 : IntegrableOn (fun b => KB (NG b 0) σ σ) (Set.Ioi 0) := hG.integral_prod_right
  have e1 : ∫ b in Set.Ioi 0, KB (NG b 0) σ σ = KB CK σ σ / π := by
    refine (integral_integral_swap hG).symm.trans ?_
    --> ⊢ ∫ (x : Space × Space), ∫ (y : ℝ) in Set.Ioi 0, G x y ∂volume.prod volume = KB CK σ σ / π
    rw [KB, ← integral_div]
    --> ⊢ … = ∫ (a : Space × Space), σ a.1 * σ a.2 * CK (a.1 - a.2) / π ∂volume.prod volume
    exact integral_congr_ae (ne.mono fun p hp => by simp only [G, integral_const_mul, nr _ hp, mul_div_assoc])
  let J : ℝ → Space → ℝ := fun b ξ => exp (-b * (π ^ 2 * ‖ξ‖ ^ 2)) * PW σ ξ
  have := PW_c h
  --> this : Continuous (PW σ)
  have hJ : Integrable (Function.uncurry J) ((volume.restrict (Set.Ioi 0)).prod volume) := by
    refine (integrable_prod_iff (Continuous.aestronglyMeasurable (by simp only [J]; fun_prop))).2 ⟨ae_restrict_of_forall_mem measurableSet_Ioi fun b hb => (heat_hi h hb).1,
      i1.congr_fun (fun b hb => (heat_hi h hb).2.symm.trans ?_) measurableSet_Ioi⟩
    --> b : ℝ;  hb : b ∈ Set.Ioi 0
    --> ⊢ ∫ (x : Space), (fun ξ => rexp (-b * (π ^ 2 * ‖ξ‖ ^ 2)) * PW σ ξ) x = ∫ (y : Space), ‖Function.uncurry J (b, y)‖
    congr 1; ext ξ; /-> ξ : Space  ⊢ (fun ξ => rexp (-b * (π ^ 2 * ‖ξ‖ ^ 2)) * PW σ ξ) ξ = ‖Function.uncurry J (b, ξ)‖ -/ exact (abs_of_nonneg (mul_nonneg (exp_pos _).le (sq_nonneg _))).symm
  have e : (fun ξ => (∫ b in Set.Ioi 0, J b ξ) / 2) =ᵐ[volume] fun ξ => (2 * (π ^ 2 * ‖ξ‖ ^ 2))⁻¹ * PW σ ξ := by
    filter_upwards [Measure.ae_ne volume 0] with x hx
    --> x : Space;  hx : x ≠ 0  ⊢ (∫ (b : ℝ) in Set.Ioi 0, J b x) / 2 = (2 * (π ^ 2 * ‖x‖ ^ 2))⁻¹ * PW σ x
    have hx := norm_pos_iff.2 hx
    --> hx : 0 < ‖x‖
    simp only [J]; rw [integral_mul_const, ex _ (by positivity)]; /-> ⊢ (π ^ 2 * ‖x‖ ^ 2)⁻¹ * PW σ x / 2 = (2 * (π ^ 2 * ‖x‖ ^ 2))⁻¹ * PW σ x -/ ring
  refine dual_gen h f (PW_T f) ⟨(hJ.integral_prod_right.div_const 2).congr e, ?_⟩ fun ξ hx => ?_
  --> ⊢ ∫ (x : Space), (fun ξ => (2 * (π ^ 2 * ‖ξ‖ ^ 2))⁻¹ * PW σ ξ) x = KB CK σ σ / (2 * π)
  · rw [← integral_congr_ae e, integral_div, ← integral_integral_swap hJ, setIntegral_congr_fun measurableSet_Ioi fun b hb => (heat_hi h hb).2, e1]; /-> ⊢ KB CK σ σ / π / 2 = KB CK σ σ / (2 * π) -/ ring
  --> ξ : Space;  hx : ξ ≠ 0
  --> ⊢ 0 < 2 * (π ^ 2 * ‖ξ‖ ^ 2) ∧ 1 ≤ 2 * (π ^ 2 * ‖ξ‖ ^ 2) * (2 * (π ^ 2 * ‖ξ‖ ^ 2))⁻¹
  · have hx := norm_pos_iff.2 hx
    --> hx : 0 < ‖ξ‖
    exact ⟨by positivity, (mul_inv_cancel₀ (by positivity)).ge⟩

end Fk
end

open MeasureTheory
noncomputable section
namespace Fk
open Finset Real

lemma poin1 {f g : ℝ → ℝ} (hd : ∀ x, HasDerivAt f (g x) x) (hg : Continuous g) {a b k : ℝ} (hab : a < b) (hk : 0 < k) (hl : k * (b - a) ≤ 3.14) :
    ∫ x in a..b, f x ^ 2 ≤ (b - a)⁻¹ * (∫ x in a..b, f x) ^ 2 + (k ^ 2)⁻¹ * ∫ x in a..b, g x ^ 2 := by
  have hf : Continuous f := continuous_iff_continuousAt.2 fun x => (hd x).continuousAt
  have L := sub_pos.2 hab
  --> L : 0 < b - a
  obtain ⟨m, hm⟩ : ∃ m, ∫ x in a..b, f x = m * (b - a) := ⟨_, (div_mul_cancel₀ _ L.ne').symm⟩
  have dI : ∀ x, HasDerivAt (fun x => ∫ t in a..x, f t) (f x) x := fun x => (hf.integral_hasStrictDerivAt a x).hasDerivAt
  have dF := fun x => (dI x).fun_sub (((hasDerivAt_id' x).sub_const a).const_mul m)
  --> dF : ∀ (x : ℝ), HasDerivAt (fun i => (∫ (t : ℝ) in a..i, f t) - m * (i - a)) (f x - m * 1) x
  have cp : ∀ x ∈ Set.Icc a b, cos (k * (x - (a + b) / 2)) ≠ 0 := fun x h =>
    (cos_pos_of_mem_Ioo ⟨by nlinarith [h.1, pi_gt_d2], by nlinarith [h.2, pi_gt_d2]⟩).ne'
  let F := fun x => (∫ t in a..x, f t) - m * (x - a)
  let T := fun x => tan (k * (x - (a + b) / 2))
  have D : ∀ x ∈ Set.Icc a b, HasDerivAt (fun x => 2 * F x * f x + k * T x * (F x * F x))
      ((k ^ 2)⁻¹ * (g x + k ^ 2 * F x) ^ 2 + (f x - m + k * T x * F x) ^ 2 + (f x ^ 2 - m ^ 2 - (k ^ 2)⁻¹ * g x ^ 2)) x := fun x h => by
    --> x : ℝ;  h : x ∈ Set.Icc a b
    --> ⊢ HasDerivAt (fun x => 2 * F x * f x + k * T x * (F x * F x)) ((k ^ 2)⁻¹ * (g x + k ^ 2 * F x) ^ 2 + (f x - m + k * T x * F x) ^ 2 + (f x ^ 2 - m ^ 2 - (k ^ 2)⁻¹ * g x ^ 2)) x
    have dT := HasDerivAt.comp (h := fun x => k * (x - (a + b) / 2)) x (hasDerivAt_tan (cp x h)) (((hasDerivAt_id' x).sub_const ((a + b) / 2)).const_mul k)
    --> dT : HasDerivAt (tan ∘ fun x => k * (x - (a + b) / 2)) (1 / cos (k * (x - (a + b) / 2)) ^ 2 * (k * 1)) x
    refine ((((dF x).const_mul 2).fun_mul (hd x)).fun_add ((dT.const_mul k).fun_mul ((dF x).fun_mul (dF x)))).congr_deriv ?_
    --> ⊢ 2 * (f x - m * 1) * f x + 2 * ((∫ (t : ℝ) in a..x, f t) - m * (x - a)) * g x + (k * (1 / cos (k * (x - (a + b) / 2)) ^ 2 * (k * 1)) * (((∫ (t : ℝ) in a..x, f t) - m * (x - a)) * ((∫ (t : ℝ) in a..x, f t) - m * (x - a))) + k * (tan ∘ fun x => k * (x - (a + b) / 2)) x * ((f x - m * 1) * ((∫ (t : ℝ) in a..x, f t) - m * (x - a)) + ((∫ (t : ℝ) in a..x, f t) - m * (x - a)) * (f x - m * 1))) = … + …
    rw [← inv_one_add_tan_sq (cp x h), one_div, inv_inv]
    --> ⊢ … + (k * ((1 + tan (k * (x - (a + b) / 2)) ^ 2) * (k * 1)) * … + …) = …
    simp only [F, T, Function.comp]; generalize tan _ = t; generalize ∫ t in a..x, f t = I; field_simp; /-> t I : ℝ  ⊢ k ^ 2 * (2 * (f x * (f x - m) + (I - m * (x - a)) * g x) + (I - m * (x - a)) * k * ((I - m * (x - a)) * k * (1 + t ^ 2) + (f x - m) * t * (1 + 1))) = (g x + (I - m * (x - a)) * k ^ 2) ^ 2 + k ^ 2 * (f x - m + (I - m * (x - a)) * k * t) ^ 2 + (k ^ 2 * (f x ^ 2 - m ^ 2) - g x ^ 2) -/ ring
  have := intervalIntegral.integral_le_sub_of_hasDeriv_right_of_le (φ := fun x => f x ^ 2 - m ^ 2 - (k ^ 2)⁻¹ * g x ^ 2) hab.le (fun x h => (D x h).continuousAt.continuousWithinAt)
    (fun x h => (D x (Set.Ioo_subset_Icc_self h)).hasDerivWithinAt) (Continuous.integrableOn_Icc (by fun_prop)) fun x _ => le_add_of_nonneg_left (by positivity)
  --> this : ∫ (y : ℝ) in a..b, f y ^ 2 - m ^ 2 - (k ^ 2)⁻¹ * g y ^ 2 ≤ 2 * F b * f b + k * T b * (F b * F b) - (2 * F a * f a + k * T a * (F a * F a))
  rw [intervalIntegral.integral_sub, intervalIntegral.integral_sub] at this
  --> this : ((∫ (x : ℝ) in a..b, f x ^ 2) - ∫ (x : ℝ) in a..b, m ^ 2) - ∫ (x : ℝ) in a..b, (k ^ 2)⁻¹ * g x ^ 2 ≤ …
  · simp [F, hm] at this
    --> this : ∫ (x : ℝ) in a..b, f x ^ 2 ≤ ((k ^ 2)⁻¹ * ∫ (x : ℝ) in a..b, g x ^ 2) + (b - a) * m ^ 2
    rw [hm, show (b - a)⁻¹ * (m * (b - a)) ^ 2 = (b - a) * m ^ 2 by field_simp]; /-> ⊢ ∫ (x : ℝ) in a..b, f x ^ 2 ≤ (b - a) * m ^ 2 + (k ^ 2)⁻¹ * ∫ (x : ℝ) in a..b, g x ^ 2 -/ linarith
  --> this : (∫ (x : ℝ) in a..b, f x ^ 2 - m ^ 2) - ∫ (x : ℝ) in a..b, (k ^ 2)⁻¹ * g x ^ 2 ≤ …
  --> ⊢ IntervalIntegrable (fun x => f x ^ 2) volume a b
  all_goals exact Continuous.intervalIntegrable (by fun_prop) _ _

lemma im3 {a b : ℝ} (h : a < b) {f g k : ℝ → ℝ} {c d : ℝ} (H : ∀ x, f x ≤ c * g x + d * k x) (hf : Continuous f) (hg : Continuous g) (hk : Continuous k) :
    ∫ x in a..b, f x ≤ c * (∫ x in a..b, g x) + d * ∫ x in a..b, k x := by
  rw [← intervalIntegral.integral_const_mul, ← intervalIntegral.integral_const_mul, ← intervalIntegral.integral_add]
  --> ⊢ ∫ (x : ℝ) in a..b, f x ≤ ∫ (x : ℝ) in a..b, c * g x + d * k x
  refine intervalIntegral.integral_mono h.le ?_ ?_ H
  --> ⊢ IntervalIntegrable f volume a b
  all_goals exact Continuous.intervalIntegrable (by fun_prop) _ _
lemma iswap {a b c d : ℝ} (h : a < b) (k : c < d) {f : ℝ → ℝ → ℝ} (hf : Continuous fun p : ℝ × ℝ => f p.1 p.2) :
    ∫ x in a..b, ∫ y in c..d, f x y = ∫ y in c..d, ∫ x in a..b, f x y := by
  simp only [intervalIntegral.integral_of_le h.le, intervalIntegral.integral_of_le k.le, ← integral_Icc_eq_integral_Ioc]
  --> ⊢ ∫ (x : ℝ) in Set.Icc a b, ∫ (y : ℝ) in Set.Icc c d, f x y ∂volume ∂volume = ∫ (y : ℝ) in Set.Icc c d, ∫ (x : ℝ) in Set.Icc a b, f x y ∂volume ∂volume
  refine integral_integral_swap ?_
  --> ⊢ Integrable (Function.uncurry f) ((volume.restrict (Set.Icc a b)).prod (volume.restrict (Set.Icc c d)))
  rw [Measure.prod_restrict]; /-> ⊢ Integrable (Function.uncurry f) ((volume.prod volume).restrict (Set.Icc a b ×ˢ Set.Icc c d)) -/ exact hf.continuousOn.integrableOn_compact (isCompact_Icc.prod isCompact_Icc)
lemma ijen {a b : ℝ} (h : a < b) {f : ℝ → ℝ} (hf : Continuous f) : (∫ x in a..b, f x) ^ 2 ≤ (b - a) * ∫ x in a..b, f x ^ 2 := by
  have L := sub_pos.2 h
  --> L : 0 < b - a
  obtain ⟨m, hm⟩ : ∃ m, ∫ x in a..b, f x = m * (b - a) := ⟨_, (div_mul_cancel₀ _ L.ne').symm⟩
  have := im3 h (f := fun x => 2 * m * f x) (g := fun x => f x ^ 2) (k := fun _ => 1) (c := 1) (d := m ^ 2) (fun x => by nlinarith [sq_nonneg (f x - m)]) (by fun_prop) (by fun_prop) (by fun_prop)
  --> this : ∫ (x : ℝ) in a..b, 2 * m * f x ≤ (1 * ∫ (x : ℝ) in a..b, f x ^ 2) + m ^ 2 * ∫ (x : ℝ) in a..b, 1
  simp [hm] at this ⊢; /-> this : 2 * m * (m * (b - a)) ≤ (∫ (x : ℝ) in a..b, f x ^ 2) + m ^ 2 * (b - a)  ⊢ (m * (b - a)) ^ 2 ≤ (b - a) * ∫ (x : ℝ) in a..b, f x ^ 2 -/ nlinarith
lemma ider (a b : ℝ) {f g : ℝ → ℝ → ℝ} (hf : Continuous fun p : ℝ × ℝ => f p.1 p.2) (hg : Continuous fun p : ℝ × ℝ => g p.1 p.2)
    (hd : ∀ x y, HasDerivAt (f · y) (g x y) x) (x) : HasDerivAt (fun x => ∫ y in a..b, f x y) (∫ y in a..b, g x y) x := …  -- left out, as it's proved elsewhere

lemma poin2 {f g h : ℝ → ℝ → ℝ} (hf : Continuous fun p : ℝ × ℝ => f p.1 p.2) (hg : Continuous fun p : ℝ × ℝ => g p.1 p.2) (hh : Continuous fun p : ℝ × ℝ => h p.1 p.2)
    (d1 : ∀ x y, HasDerivAt (f · y) (g x y) x) (d2 : ∀ x y, HasDerivAt (f x) (h x y) y) {a b c d k : ℝ} (hab : a < b) (hcd : c < d) (hk : 0 < k)
    (l1 : k * (b - a) ≤ 3.14) (l2 : k * (d - c) ≤ 3.14) :
    ∫ x in a..b, ∫ y in c..d, f x y ^ 2 ≤ ((b - a)⁻¹ * (d - c)⁻¹) * (∫ x in a..b, ∫ y in c..d, f x y) ^ 2 +
      (k ^ 2)⁻¹ * ((∫ x in a..b, ∫ y in c..d, g x y ^ 2) + ∫ x in a..b, ∫ y in c..d, h x y ^ 2) := by
  have A := im3 hab (fun x => poin1 (d2 x) (by fun_prop) hcd hk l2) (by fun_prop) (by fun_prop) (by fun_prop)
  --> A : ∫ (x : ℝ) in a..b, ∫ (x_1 : ℝ) in c..d, f x x_1 ^ 2 ≤ ((d - c)⁻¹ * ∫ (x : ℝ) in a..b, (∫ (x_1 : ℝ) in c..d, f x x_1) ^ 2) + (k ^ 2)⁻¹ * ∫ (x : ℝ) in a..b, ∫ (x_1 : ℝ) in c..d, h x x_1 ^ 2
  have B := poin1 (ider c d hf hg d1) (by fun_prop) hab hk l1
  --> B : ∫ (x : ℝ) in a..b, (∫ (y : ℝ) in c..d, f x y) ^ 2 ≤ (b - a)⁻¹ * (∫ (x : ℝ) in a..b, ∫ (y : ℝ) in c..d, f x y) ^ 2 + (k ^ 2)⁻¹ * ∫ (x : ℝ) in a..b, (∫ (y : ℝ) in c..d, g x y) ^ 2
  have C := intervalIntegral.integral_mono (μ := volume) hab.le (Continuous.intervalIntegrable (by fun_prop) _ _) (Continuous.intervalIntegrable (by fun_prop) _ _) fun x => ijen hcd (f := g x) (by fun_prop)
  --> C : ∫ (u : ℝ) in a..b, (∫ (x : ℝ) in c..d, g u x) ^ 2 ≤ ∫ (u : ℝ) in a..b, (d - c) * ∫ (x : ℝ) in c..d, g u x ^ 2
  have L := sub_pos.2 hcd
  --> L : 0 < d - c
  rw [intervalIntegral.integral_const_mul, ← inv_mul_le_iff₀ L] at C
  --> C : (d - c)⁻¹ * … ≤ ∫ (x : ℝ) in a..b, ∫ (x_1 : ℝ) in c..d, g x x_1 ^ 2
  linarith [mul_le_mul_of_nonneg_left B (inv_pos.2 L).le, mul_le_mul_of_nonneg_left C (inv_nonneg.2 (sq_nonneg k))]

def v3 (x y z : ℝ) : Space := x • EuclideanSpace.single 0 1 + y • EuclideanSpace.single 1 1 + z • EuclideanSpace.single 2 1
@[simp] lemma v3_0 (x y z) : v3 x y z 0 = x := by simp [v3]
@[simp] lemma v3_1 (x y z) : v3 x y z 1 = y := by simp [v3]
@[simp] lemma v3_2 (x y z) : v3 x y z 2 = z := by simp [v3]
lemma ext3 {x y : Space} (a : x 0 = y 0) (b : x 1 = y 1) (c : x 2 = y 2) : x = y := by ext i; fin_cases i <;> assumption
def i1 (a b x : ℝ) : ℝ := if a < x ∧ x ≤ b then 1 else 0
def bx (l h : ℕ → ℝ) (x : Space) : ℝ := i1 (l 0) (h 0) (x 0) * i1 (l 1) (h 1) (x 1) * i1 (l 2) (h 2) (x 2)
lemma i1_ind (a b) (f : ℝ → ℝ) : (fun x => i1 a b x * f x) = (Set.Ioc a b).indicator f := by ext x; simp [i1, Set.indicator]
lemma i1_int {a b} (h : a < b) (f : ℝ → ℝ) : ∫ x, i1 a b x * f x = ∫ x in a..b, f x := by
  rw [i1_ind, integral_indicator measurableSet_Ioc, intervalIntegral.integral_of_le h.le]
lemma i1_hi {a b} (h : a < b) {f : ℝ → ℝ} (hf : Continuous f) : HI (fun x => i1 a b x * f x) (∫ x in a..b, f x) :=
  ⟨by rw [i1_ind]; exact hf.integrableOn_Ioc.integrable_indicator measurableSet_Ioc, i1_int h f⟩
def OK (l h : ℕ → ℝ) : Prop := l 0 < h 0 ∧ l 1 < h 1 ∧ l 2 < h 2
lemma bx_eq (l h x) : bx l h x = if ∀ d : Fin 3, l d < x d ∧ x d ≤ h d then 1 else 0 := by
  simp only [bx, i1, ite_zero_mul_ite_zero]; simp [Fin.forall_fin_succ, and_assoc]
lemma bx_bi {l h} (o : OK l h) : BI (bx l h) := by
  have : ∀ a b, Measurable (i1 a b) := fun a b => Measurable.ite measurableSet_Ioc measurable_const measurable_const
  refine ⟨by unfold bx; fun_prop, ⟨1, fun x => by rw [bx_eq]; split_ifs <;> simp⟩, ?_⟩
  --> ⊢ Integrable (bx l h) volume
  have c : Continuous fun _ : ℝ => (1:ℝ) := continuous_const
  --> c : Continuous fun x => 1
  exact ((hi3 (i1_hi o.1 c) (i1_hi o.2.1 c) (i1_hi o.2.2 c)).cg (by simp [bx]) rfl).1
lemma bx_int {l h} (o : OK l h) {f} (hf : BI f) : ∫ x, f x * bx l h x = ∫ x in l 0..h 0, ∫ y in l 1..h 1, ∫ z in l 2..h 2, f (v3 x y z) := by
  have mp := ((EuclideanSpace.volume_preserving_symm_measurableEquiv_toLp (Fin 3)).trans ((volume_preserving_piFinSuccAbove (fun _ : Fin 3 => ℝ) 0).trans
    (e' := (MeasurableEquiv.refl ℝ).prodCongr MeasurableEquiv.finTwoArrow) ((MeasurePreserving.id volume).prod (volume_preserving_finTwoArrow ℝ)))).symm
  --> mp : MeasurePreserving (⇑((MeasurableEquiv.toLp 2 (Fin 3 → ℝ)).symm.trans ((MeasurableEquiv.piFinSuccAbove (fun x => ℝ) 0).trans ((MeasurableEquiv.refl ℝ).prodCongr MeasurableEquiv.finTwoArrow))).symm) (volume.prod volume) volume
  generalize he : MeasurableEquiv.symm (α := Space) (β := ℝ × ℝ × ℝ) _ = e at mp
  --> e : ℝ × ℝ × ℝ ≃ᵐ Space
  --> he : ((MeasurableEquiv.toLp 2 (Fin 3 → ℝ)).symm.trans ((MeasurableEquiv.piFinSuccAbove (fun x => ℝ) 0).trans ((MeasurableEquiv.refl ℝ).prodCongr MeasurableEquiv.finTwoArrow))).symm = e
  --> mp : MeasurePreserving (⇑e) (volume.prod volume) volume
  have ee : ⇑e = fun p => v3 p.1 p.2.1 p.2.2 := by subst he; ext1 p; apply ext3 <;> simp only [v3_0, v3_1, v3_2] <;> rfl
  have I := mp.integrable_comp_of_integrable (hf.mul (bx_bi o)).i
  --> I : Integrable ((fun x => f x * bx l h x) ∘ ⇑e) (volume.prod volume)
  rw [← mp.integral_comp']
  --> ⊢ ∫ (x : ℝ × ℝ × ℝ), f (e x) * bx l h (e x) ∂volume.prod volume = …
  refine (integral_prod _ I).trans ((integral_congr_ae (I.prod_right_ae.mono fun x hx => integral_prod _ hx)).trans ?_)
  --> ⊢ ∫ (a : ℝ), ∫ (x : ℝ), ∫ (y : ℝ), ((fun x => f x * bx l h x) ∘ ⇑e) (a, x, y) ∂volume ∂volume = …
  simp only [ee, Function.comp, bx, v3_0, v3_1, v3_2, mul_comm (f _), mul_assoc, integral_const_mul, i1_int o.1, i1_int o.2.1, i1_int o.2.2]

def vol (l h : ℕ → ℝ) : ℝ := (h 0 - l 0) * (h 1 - l 1) * (h 2 - l 2)
theorem poin3 {l h} (o : OK l h) (f : SS) {k : ℝ} (hk : 0 < k) (hl : ∀ d < 3, k * (h d - l d) ≤ 3.14) :
    PB (bx l h) f f ≤ (∫ x, f x * bx l h x) ^ 2 / vol l h + (k ^ 2)⁻¹ * ∑ d, PB (bx l h) (DD d f) (DD d f) := by
  simp only [PB, Fin.sum_univ_three, bx_int o ((bi _).mul (bi _)), bx_int o (bi _)]
  simp only [← sq]
  have := f.continuous; have := (DD 0 f).continuous; have := (DD 1 f).continuous; have := (DD 2 f).continuous
  --> this✝² : Continuous ⇑f;  this✝¹ : Continuous ⇑((DD 0) f);  this✝ : Continuous ⇑((DD 1) f)
  --> this : Continuous ⇑((DD 2) f)  ⊢ (long)
  have sm := fun (x : ℝ) (i : Fin 3) => ((hasDerivAt_id' x).smul_const (EuclideanSpace.single i (1:ℝ) : Space)).congr_deriv (one_smul _ _)
  --> sm : ∀ (x : ℝ) (i : Fin 3), HasDerivAt (fun y => y • EuclideanSpace.single i 1) (EuclideanSpace.single i 1) x
  --> ⊢ (long)
  have d0 : ∀ x y z, HasDerivAt (fun x => f (v3 x y z)) (DD 0 f (v3 x y z)) x := fun x y z => (f.hasFDerivAt _).comp_hasDerivAt x (((sm x 0).add_const _).add_const _)
  have d1 : ∀ x y z, HasDerivAt (fun y => f (v3 x y z)) (DD 1 f (v3 x y z)) y := fun x y z => (f.hasFDerivAt _).comp_hasDerivAt y (((sm y 1).const_add _).add_const _)
  have d2 : ∀ x y z, HasDerivAt (fun z => f (v3 x y z)) (DD 2 f (v3 x y z)) z := fun x y z => (f.hasFDerivAt _).comp_hasDerivAt z ((sm z 2).const_add _)
  generalize ⇑(DD 0 f) = g0 at *; generalize ⇑(DD 1 f) = g1 at *; generalize ⇑(DD 2 f) = g2 at *; generalize ⇑f = u at *
  --> g0 : Space → ℝ;  this✝² : Continuous g0;  g1 : Space → ℝ;  this✝¹ : Continuous g1;  g2 : Space → ℝ
  --> this✝ : Continuous g2;  u : Space → ℝ;  this : Continuous u
  --> d0 : ∀ (x y z : ℝ), HasDerivAt (fun x => u (v3 x y z)) (g0 (v3 x y z)) x
  --> d1 : ∀ (x y z : ℝ), HasDerivAt (fun y => u (v3 x y z)) (g1 (v3 x y z)) y
  --> d2 : ∀ (x y z : ℝ), HasDerivAt (fun z => u (v3 x y z)) (g2 (v3 x y z)) z  ⊢ (long)
  have A := im3 o.1 (fun x => poin2 (f := fun y z => u (v3 x y z)) (by unfold v3; fun_prop) (by unfold v3; fun_prop) (by unfold v3; fun_prop) (d1 x) (d2 x) o.2.1 o.2.2 hk (hl 1 (by simp)) (hl 2 (by simp)))
    (by unfold v3; fun_prop) (by unfold v3; fun_prop) (by unfold v3; /-> ⊢ Continuous fun x => (∫ (x_1 : ℝ) in l 1..h 1, ∫ (y : ℝ) in l 2..h 2, g1 (x • EuclideanSpace.single 0 1 + x_1 • EuclideanSpace.single 1 1 + y • EuclideanSpace.single 2 1) ^ 2) + ∫ (x_1 : ℝ) in l 1..h 1, ∫ (y : ℝ) in l 2..h 2, g2 (x • EuclideanSpace.single 0 1 + x_1 • EuclideanSpace.single 1 1 + y • EuclideanSpace.single 2 1) ^ 2 -/ fun_prop)
  --> A : ∫ (x : ℝ) in l 0..h 0, ∫ (x_1 : ℝ) in l 1..h 1, ∫ (y : ℝ) in l 2..h 2, u (v3 x x_1 y) ^ 2 ≤ ((h 1 - l 1)⁻¹ * (h 2 - l 2)⁻¹ * ∫ (x : ℝ) in l 0..h 0, (∫ (x_1 : ℝ) in l 1..h 1, ∫ (y : ℝ) in l 2..h 2, u (v3 x x_1 y)) ^ 2) + (k ^ 2)⁻¹ * ∫ (x : ℝ) in l 0..h 0, (∫ (x_1 : ℝ) in l 1..h 1, ∫ (y : ℝ) in l 2..h 2, g1 (v3 x x_1 y) ^ 2) + ∫ (x_1 : ℝ) in l 1..h 1, ∫ (y : ℝ) in l 2..h 2, g2 (v3 x x_1 y) ^ 2
  --> ⊢ (long)
  have B := poin1 (ider (l 1) (h 1) (by unfold v3; fun_prop) (by unfold v3; fun_prop) fun x y => ider (l 2) (h 2) (by unfold v3; fun_prop) (by unfold v3; fun_prop) (fun x z => d0 x y z) x) (by unfold v3; fun_prop) o.1 hk (hl 0 (by simp))
  --> B : ∫ (x : ℝ) in l 0..h 0, (∫ (y : ℝ) in l 1..h 1, ∫ (y_1 : ℝ) in l 2..h 2, u (v3 x y y_1)) ^ 2 ≤ (h 0 - l 0)⁻¹ * (∫ (x : ℝ) in l 0..h 0, ∫ (y : ℝ) in l 1..h 1, ∫ (y_1 : ℝ) in l 2..h 2, u (v3 x y y_1)) ^ 2 + (k ^ 2)⁻¹ * ∫ (x : ℝ) in l 0..h 0, (∫ (y : ℝ) in l 1..h 1, ∫ (y_1 : ℝ) in l 2..h 2, g0 (v3 x y y_1)) ^ 2
  --> ⊢ (long)
  have L1 := sub_pos.2 o.2.1; have L2 := sub_pos.2 o.2.2
  --> L1 : 0 < h 1 - l 1;  L2 : 0 < h 2 - l 2  ⊢ (long)
  have C : ∫ x in l 0..h 0, (∫ y in l 1..h 1, ∫ z in l 2..h 2, g0 (v3 x y z)) ^ 2 ≤ ∫ x in l 0..h 0, (h 1 - l 1) * ∫ y in l 1..h 1, (h 2 - l 2) * ∫ z in l 2..h 2, g0 (v3 x y z) ^ 2 := by
    refine intervalIntegral.integral_mono o.1.le (Continuous.intervalIntegrable ?_ _ _) (Continuous.intervalIntegrable ?_ _ _) fun x => (ijen o.2.1 ?_).trans
      (mul_le_mul_of_nonneg_left (intervalIntegral.integral_mono o.2.1.le (Continuous.intervalIntegrable ?_ _ _) (Continuous.intervalIntegrable ?_ _ _) fun y => ijen o.2.2 ?_) L1.le)
    --> ⊢ Continuous fun x => (∫ (y : ℝ) in l 1..h 1, ∫ (z : ℝ) in l 2..h 2, g0 (v3 x y z)) ^ 2
    all_goals unfold v3; fun_prop
  rw [intervalIntegral.integral_add (Continuous.intervalIntegrable (by unfold v3; fun_prop) _ _) (Continuous.intervalIntegrable (by unfold v3; fun_prop) _ _)] at A
  --> A : … ≤ … + (k ^ 2)⁻¹ * ((∫ (x : ℝ) in l 0..h 0, ∫ (x_1 : ℝ) in l 1..h 1, …) + ∫ (x : ℝ) in l 0..h 0, …)
  --> ⊢ (long)
  simp only [intervalIntegral.integral_const_mul] at C
  --> C : … ≤ (h 1 - l 1) * ((h 2 - l 2) * ∫ (x : ℝ) in l 0..h 0, ∫ (x_1 : ℝ) in l 1..h 1, ∫ (z : ℝ) in l 2..h 2, g0 (v3 x x_1 z) ^ 2)
  --> ⊢ (long)
  rw [← inv_mul_le_iff₀ L1, ← inv_mul_le_iff₀ L2] at C
  --> C : (h 2 - l 2)⁻¹ * ((h 1 - l 1)⁻¹ * …) ≤ …  ⊢ (long)
  simp only [vol, div_eq_mul_inv, mul_inv]
  linarith [mul_le_mul_of_nonneg_left B (mul_pos (inv_pos.2 L1) (inv_pos.2 L2)).le, mul_le_mul_of_nonneg_left C (inv_nonneg.2 (sq_nonneg k))]

def erf (x : ℝ) : ℝ := … (left out)
def e1 (s x : ℝ) : ℝ := erf (x / √s) / 2
def e2 (s x : ℝ) : ℝ := x * e1 s x + s / 2 * n1 s x
lemma e1_d (s x) : HasDerivAt (e1 s) (n1 s x) x := by
  refine (((((show Continuous fun t : ℝ => exp (-t ^ 2) by fun_prop).integral_hasStrictDerivAt 0 _).hasDerivAt.comp x ((hasDerivAt_id' x).div_const √s)).const_mul (2 / √π)).div_const 2).congr_deriv ?_
  --> ⊢ 2 / √π * (rexp (-(x / √s) ^ 2) * (1 / √s)) / 2 = n1 s x
  rw [n1, sqrt_mul pi_pos.le]
  --> ⊢ 2 / √π * (rexp (-(x / √s) ^ 2) * (1 / √s)) / 2 = rexp (-x ^ 2 / s) / (√π * √s)
  rcases le_total 0 s with h | h
  --> h : 0 ≤ s
  · rw [div_pow, sq_sqrt h]; /-> ⊢ 2 / √π * (rexp (-(x ^ 2 / s)) * (1 / √s)) / 2 = rexp (-x ^ 2 / s) / (√π * √s) -/ ring_nf
  --> h : s ≤ 0
  · simp [sqrt_eq_zero_of_nonpos h]
lemma e2_d {s} (h : 0 < s) (x) : HasDerivAt (e2 s) (e1 s x) x :=
  (((hasDerivAt_id' x).fun_mul (e1_d s x)).fun_add ((n1_d s x).const_mul (s / 2))).congr_deriv (by field_simp; ring)
@[fun_prop] lemma e1_c (s) : Continuous (e1 s) := continuous_iff_continuousAt.2 fun x => (e1_d s x).continuousAt
lemma bx_NG {l h} (o : OK l h) (s P) : HI (fun x => bx l h x * NG s P x)
    ((e1 s (h 0 - P 0) - e1 s (l 0 - P 0)) * (e1 s (h 1 - P 1) - e1 s (l 1 - P 1)) * (e1 s (h 2 - P 2) - e1 s (l 2 - P 2))) := by
  have : ∀ {a b}, a < b → ∀ p, HI (fun x => i1 a b x * n1 s (x - p)) (e1 s (b - p) - e1 s (a - p)) := fun h p =>
    have c : Continuous fun x => n1 s (x - p) := by unfold n1; /-> ⊢ Continuous fun x => rexp (-(x - p) ^ 2 / s) / √(π * s) -/ fun_prop
    (i1_hi h c).cg (fun _ => rfl) (intervalIntegral.integral_eq_sub_of_hasDerivAt (fun x _ => (e1_d s _).comp_sub_const x p) (c.intervalIntegrable _ _)).symm
  exact (hi3 (this o.1 _) (this o.2.1 _) (this o.2.2 _)).cg (fun x => by rw [bx, NG_eq]; ring) rfl
lemma KB_it {f g K} (hf : BI f) (hg : BI g) (hK : Pt K) : KB K f g = ∫ x, f x * ∫ y, g y * K (x - y) := by
  rw [KB, integral_prod _ (hf.int2 hg hK)]; /-> ⊢ ∫ (x : Space) (y : Space), f (x, y).1 * g (x, y).2 * K ((x, y).1 - (x, y).2) = … -/ simp only [mul_assoc, integral_const_mul]
lemma NG_sub (s x y) : NG s 0 (x - y) = NG s x y := by rw [NG, NG, sub_zero, norm_sub_rev]
lemma KB_NG {f} (hf : BI f) {s b} (hs : 0 < s) (hb : 0 < b) (P) : KB (NG b 0) f (NG s P) = ∫ x, f x * NG (s + b) P x := by
  simp only [KB_it hf (NG_bi hs P) (NG_bi hb 0).pt, NG_sub, fun x => (NG_NG hs hb P x).2, NG_comm (s + b) P]; /-> ⊢ ∫ (x : Space), f x * nn (s + b) (‖P - x‖ ^ 2) = ∫ (x : Space), f x * NG (s + b) x P -/ rfl
def b2 (s a b c d : ℝ) : ℝ := e2 s (d - a) - e2 s (d - b) + e2 s (c - b) - e2 s (c - a)
lemma KB_bx {l h l' h'} (o : OK l h) (o' : OK l' h') {s} (hs : 0 < s) : KB (NG s 0) (bx l h) (bx l' h') =
    b2 s (l 0) (h 0) (l' 0) (h' 0) * b2 s (l 1) (h 1) (l' 1) (h' 1) * b2 s (l 2) (h 2) (l' 2) (h' 2) := by
  simp only [KB_it (bx_bi o) (bx_bi o') (NG_bi hs 0).pt, NG_sub, fun x => (bx_NG o' s x).2]
  --> ⊢ ∫ (x : Space), bx l h x * ((e1 s (h' 0 - x.ofLp 0) - e1 s (l' 0 - x.ofLp 0)) * (e1 s (h' 1 - x.ofLp 1) - e1 s (l' 1 - x.ofLp 1)) * (e1 s (h' 2 - x.ofLp 2) - e1 s (l' 2 - x.ofLp 2))) = …
  have : ∀ {a b}, a < b → ∀ c d, HI (fun x => i1 a b x * (e1 s (d - x) - e1 s (c - x))) (b2 s a b c d) := fun h c d =>
    have k : Continuous fun x => e1 s (d - x) - e1 s (c - x) := by fun_prop
    (i1_hi h k).cg (fun _ => rfl) (by
      --> o : OK l h✝;  h : a✝ < b✝;  c d : ℝ;  k : Continuous fun x => e1 s (d - x) - e1 s (c - x)
      --> ⊢ b2 s a✝ b✝ c d = ∫ (x : ℝ) in a✝..b✝, e1 s (d - x) - e1 s (c - x)
      rw [intervalIntegral.integral_eq_sub_of_hasDerivAt (fun x _ => (((e2_d hs _).comp_const_sub c x).fun_sub ((e2_d hs _).comp_const_sub d x)).congr_deriv (by ring)) (k.intervalIntegrable _ _), b2]; /-> ⊢ e2 s (d - a✝) - e2 s (d - b✝) + e2 s (c - b✝) - e2 s (c - a✝) = e2 s (c - b✝) - e2 s (d - b✝) - (e2 s (c - a✝) - e2 s (d - a✝)) -/ ring)
  exact ((hi3 (this o.1 _ _) (this o.2.1 _ _) (this o.2.2 _ _)).cg (fun x => by rw [bx]; ring) rfl).2

lemma Pt.bdd {U : Space → ℝ} (m : Measurable U) (C) (h : ∀ x, |U x| ≤ C) : Pt U := (Pt.const C).mono m fun x => (h x).trans (le_abs_self _)
lemma ibp (f : SS) (k) {g : Space → ℝ} {g' : Space → Space →L[ℝ] ℝ} (hd : ∀ x, HasFDerivAt g (g' x) x) (hg : Pt g) {u} (hu : Pt u) (e : ∀ x, g' x (EuclideanSpace.single k 1) = u x) :
    HI (fun x => f x * f x * u x + 2 * (f x * DD k f x * g x)) 0 := by
  have a : ∀ x, fderiv ℝ (fun x => f x * f x) x (EuclideanSpace.single k 1) * g x = 2 * (f x * DD k f x * g x) := fun x => by
    --> x : Space
    --> ⊢ (fderiv ℝ (fun x => f x * f x) x) (EuclideanSpace.single k 1) * g x = 2 * (f x * ((DD k) f) x * g x)
    rw [((f.hasFDerivAt x).fun_mul (f.hasFDerivAt x)).fderiv]; simp [DD_ap]; /-> ⊢ (f x * (fderiv ℝ (⇑f) x) (EuclideanSpace.single k 1) + f x * (fderiv ℝ (⇑f) x) (EuclideanSpace.single k 1)) * g x = 2 * (f x * (fderiv ℝ (⇑f) x) (EuclideanSpace.single k 1) * g x) -/ ring
  have b : ∀ x, fderiv ℝ g x (EuclideanSpace.single k 1) = u x := fun x => by rw [(hd x).fderiv, e]
  have I1 := ((bi f).mul (bi f)).int hu
  --> I1 : Integrable (fun x => f x * f x * u x) volume
  have I2 := (((bi f).mul (bi (DD k f))).int hg).const_mul 2
  --> I2 : Integrable (fun x => 2 * (f x * ((DD k) f) x * g x)) volume
  have := integral_mul_fderiv_eq_neg_fderiv_mul_of_integrable (μ := volume) (f := fun x => f x * f x) (g := g) (v := EuclideanSpace.single k 1) (by simpa only [a]) (by simpa only [b])
    (((bi f).mul (bi f)).int hg) (fun x _ => f.differentiableAt.mul f.differentiableAt) fun x _ => (hd x).differentiableAt
  --> this : ∫ (x : Space), f x * f x * (fderiv ℝ g x) (EuclideanSpace.single k 1) = -∫ (x : Space), (fderiv ℝ (fun x => f x * f x) x) (EuclideanSpace.single k 1) * g x
  simp only [a, b] at this
  --> this : ∫ (x : Space), f x * f x * u x = -∫ (x : Space), 2 * (f x * ((DD k) f) x * g x)
  exact (HI.add ⟨I1, this⟩ ⟨I2, rfl⟩).cg (fun _ => rfl) (by ring)

theorem hardy (f : SS) (P : Space) {U} (hU : Pt U) {c : ℝ} (hc : 0 ≤ c) (H : ∀ x, U x * ‖x - P‖ ^ 2 ≤ c) : PB U f f ≤ 8 * c * TB f f := by
  have ff := (bi f).mul (bi f)
  --> ff : BI fun x => f x * f x
  have := hU.m
  --> this : Measurable U
  have le1 : ∀ (a : ℝ) (x : Space), |‖x - P‖ ^ 2 / (‖x - P‖ ^ 2 + a ^ 2)| ≤ 1 := fun a x => by
    --> a : ℝ;  x : Space  ⊢ |‖x - P‖ ^ 2 / (‖x - P‖ ^ 2 + a ^ 2)| ≤ 1
    rw [abs_of_nonneg (by positivity)]; /-> ⊢ ‖x - P‖ ^ 2 / (‖x - P‖ ^ 2 + a ^ 2) ≤ 1 -/ exact div_le_one_of_le₀ (by nlinarith) (by positivity)
  have pa : ∀ a : ℝ, Pt fun x => U x * (‖x - P‖ ^ 2 / (‖x - P‖ ^ 2 + a ^ 2)) := fun a =>
    hU.mono (by fun_prop) fun x => by rw [abs_mul]; /-> a : ℝ;  x : Space  ⊢ |U x| * |‖x - P‖ ^ 2 / (‖x - P‖ ^ 2 + a ^ 2)| ≤ |U x| -/ exact mul_le_of_le_one_right (abs_nonneg _) (le1 a x)
  have key : ∀ a : ℝ, 0 < a → PB (fun x => U x * (‖x - P‖ ^ 2 / (‖x - P‖ ^ 2 + a ^ 2))) f f ≤ 8 * c * TB f f := fun a ha => by
    --> a : ℝ;  ha : 0 < a  ⊢ PB (fun x => U x * (‖x - P‖ ^ 2 / (‖x - P‖ ^ 2 + a ^ 2))) f f ≤ 8 * c * TB f f
    have I : ∀ k : Fin 3, HI (fun x => f x * f x * ((1 - 2 * ((x k - P k) ^ 2 / (‖x - P‖ ^ 2 + a ^ 2))) / (‖x - P‖ ^ 2 + a ^ 2)) + 2 * (f x * DD k f x * ((x k - P k) * (‖x - P‖ ^ 2 + a ^ 2)⁻¹))) 0 := fun k => by
      --> k : Fin 3
      --> ⊢ HI (fun x => f x * f x * ((1 - 2 * ((x.ofLp k - P.ofLp k) ^ 2 / (‖x - P‖ ^ 2 + a ^ 2))) / (‖x - P‖ ^ 2 + a ^ 2)) + 2 * (f x * ((DD k) f) x * ((x.ofLp k - P.ofLp k) * (‖x - P‖ ^ 2 + a ^ 2)⁻¹))) 0
      have lk : ∀ x : Space, |x k - P k| ≤ ‖x - P‖ := fun x => PiLp.norm_apply_le (x - P) k
      refine ibp f k (fun x => (((EuclideanSpace.proj k : Space →L[ℝ] ℝ).hasFDerivAt (x := x)).sub_const (P k)).fun_mul
        ((hasDerivAt_inv (x := ‖x - P‖ ^ 2 + a ^ 2) (by positivity)).comp_hasFDerivAt x (((hasFDerivAt_id x).sub_const P).norm_sq.add_const (a ^ 2))))
        (Pt.bdd (by fun_prop) (1 / a) fun x => ?_) (Pt.bdd (by fun_prop) (1 / a ^ 2) fun x => ?_) fun x => ?_
      --> x : Space
      --> ⊢ |((EuclideanSpace.proj k) x - P.ofLp k) * ((fun y => y⁻¹) ∘ fun x => ‖x - P‖ ^ 2 + a ^ 2) x| ≤ 1 / a
      · change |(x k - P k) / (‖x - P‖ ^ 2 + a ^ 2)| ≤ _
        --> ⊢ |(x.ofLp k - P.ofLp k) / (‖x - P‖ ^ 2 + a ^ 2)| ≤ 1 / a
        rw [abs_div, abs_of_nonneg (a := _ + _) (by positivity), div_le_div_iff₀ (by positivity) ha]; /-> ⊢ |x.ofLp k - P.ofLp k| * a ≤ 1 * (‖x - P‖ ^ 2 + a ^ 2) -/ nlinarith [lk x, sq_nonneg (‖x - P‖ - a), norm_nonneg (x - P)]
      --> x : Space
      --> ⊢ |(1 - 2 * ((x.ofLp k - P.ofLp k) ^ 2 / (‖x - P‖ ^ 2 + a ^ 2))) / (‖x - P‖ ^ 2 + a ^ 2)| ≤ 1 / a ^ 2
      · rw [abs_div, abs_of_nonneg (a := _ + _) (by positivity)]
        --> ⊢ |1 - 2 * ((x.ofLp k - P.ofLp k) ^ 2 / (‖x - P‖ ^ 2 + a ^ 2))| / (‖x - P‖ ^ 2 + a ^ 2) ≤ 1 / a ^ 2
        have h0 : 0 ≤ (x k - P k) ^ 2 / (‖x - P‖ ^ 2 + a ^ 2) := by positivity
        have h1 : (x k - P k) ^ 2 / (‖x - P‖ ^ 2 + a ^ 2) ≤ 1 := div_le_one_of_le₀ (by have := abs_le.1 (lk x); nlinarith) (by positivity)
        exact div_le_div₀ zero_le_one (abs_le.2 ⟨by linarith, by linarith⟩) (by positivity) (by simp)
      --> x : Space
      --> ⊢ (((EuclideanSpace.proj k) x - P.ofLp k) • -((‖x - P‖ ^ 2 + a ^ 2) ^ 2)⁻¹ • 2 • (innerSL ℝ) (id x - P) ∘SL ContinuousLinearMap.id ℝ Space + ((fun y => y⁻¹) ∘ fun x => ‖x - P‖ ^ 2 + a ^ 2) x • EuclideanSpace.proj k) (EuclideanSpace.single k 1) = … / (‖x - P‖ ^ 2 + a ^ 2)
      · simp [EuclideanSpace.inner_single_right]; field_simp; /-> ⊢ -((x.ofLp k - P.ofLp k) ^ 2 * 2) + (‖x - P‖ ^ 2 + a ^ 2) = ‖x - P‖ ^ 2 + a ^ 2 - (x.ofLp k - P.ofLp k) ^ 2 * 2 -/ ring
    have J := (HI.sum univ fun k _ => (I k).add (HI.smul ⟨((bi (DD k f)).mul (bi (DD k f))).i, rfl⟩ 2)).smul (2 * c)
    --> J : HI (fun x => 2 * c * ∑ i, (f x * f x * ((1 - 2 * ((x.ofLp i - P.ofLp i) ^ 2 / (‖x - P‖ ^ 2 + a ^ 2))) / (‖x - P‖ ^ 2 + a ^ 2)) + 2 * (f x * ((DD i) f) x * ((x.ofLp i - P.ofLp i) * (‖x - P‖ ^ 2 + a ^ 2)⁻¹)) + 2 * (((DD i) f) x * ((DD i) f) x))) (2 * c * ∑ i, (0 + 2 * ∫ (x : Space), ((DD i) f) x * ((DD i) f) x))
    refine (integral_mono (ff.int (pa a)) J.1 fun x => ?_).trans (J.2.trans_le (by simp only [TB, SB, zero_add, ← mul_sum]; /-> ⊢ 2 * c * (2 * ∑ i, ∫ (x : Space), ((DD i) f) x * ((DD i) f) x) ≤ 8 * c * ((∑ k, ∫ (x : Space), ((DD k) f) x * ((DD k) f) x) / 2) -/ linarith))
    --> x : Space
    --> ⊢ f x * f x * (U x * …) ≤ 2 * c * ∑ i, (f x * f x * ((1 - 2 * ((x.ofLp i - P.ofLp i) ^ 2 / (‖x - P‖ ^ 2 + a ^ 2))) / (‖x - P‖ ^ 2 + a ^ 2)) + 2 * (f x * ((DD i) f) x * ((x.ofLp i - P.ofLp i) * (‖x - P‖ ^ 2 + a ^ 2)⁻¹)) + 2 * (((DD i) f) x * ((DD i) f) x))
    simp only [div_eq_mul_inv, Fin.sum_univ_three]
    have w0 : 0 ≤ (‖x - P‖ ^ 2 + a ^ 2)⁻¹ := by positivity
    have w1 := (le_abs_self _).trans (le1 a x)
    --> w1 : ‖x - P‖ ^ 2 / (‖x - P‖ ^ 2 + a ^ 2) ≤ 1  ⊢ (long)
    have h := H x
    --> h : U x * ‖x - P‖ ^ 2 ≤ c  ⊢ (long)
    rw [div_eq_mul_inv] at w1
    --> w1 : ‖x - P‖ ^ 2 * (‖x - P‖ ^ 2 + a ^ 2)⁻¹ ≤ 1  ⊢ (long)
    generalize (‖x - P‖ ^ 2 + a ^ 2)⁻¹ = w at *
    --> w : ℝ;  w0 : 0 ≤ w;  w1 : ‖x - P‖ ^ 2 * w ≤ 1  ⊢ (long)
    simp only [nsq, PiLp.sub_apply] at w1 h ⊢
    --> w1 : ((x.ofLp 0 - P.ofLp 0) ^ 2 + (x.ofLp 1 - P.ofLp 1) ^ 2 + (x.ofLp 2 - P.ofLp 2) ^ 2) * w ≤ 1
    --> h : U x * ((x.ofLp 0 - P.ofLp 0) ^ 2 + (x.ofLp 1 - P.ofLp 1) ^ 2 + (x.ofLp 2 - P.ofLp 2) ^ 2) ≤ c
    --> ⊢ (long)
    have q := fun k => mul_nonneg hc (sq_nonneg (2 * DD k f x + f x * (x k - P k) * w))
    --> q : ∀ (k : Fin 3), 0 ≤ c * (2 * ((DD k) f) x + f x * (x.ofLp k - P.ofLp k) * w) ^ 2  ⊢ (long)
    have p := mul_nonneg (sq_nonneg (f x)) w0
    --> p : 0 ≤ f x ^ 2 * w  ⊢ (long)
    linarith [q 0, q 1, q 2, mul_le_mul_of_nonneg_left h p, mul_le_mul_of_nonneg_left w1 (mul_nonneg hc p)]
  refine le_of_tendsto (x := nhdsWithin 0 (Set.Ioi 0)) (tendsto_integral_filter_of_dominated_convergence _ (.of_forall fun a => (ff.int (pa a)).1) (.of_forall fun a => .of_forall fun x => ?_) (ff.int hU).norm ?_) (eventually_nhdsWithin_of_forall key)
  --> a : ℝ;  x : Space  ⊢ ‖f x * f x * (U x * (‖x - P‖ ^ 2 / (‖x - P‖ ^ 2 + a ^ 2)))‖ ≤ ‖f x * f x * U x‖
  · rw [← mul_assoc, norm_mul]; /-> ⊢ ‖f x * f x * U x‖ * ‖‖x - P‖ ^ 2 / (‖x - P‖ ^ 2 + a ^ 2)‖ ≤ ‖f x * f x * U x‖ -/ exact mul_le_of_le_one_right (norm_nonneg _) (le1 a x)
  --> ⊢ ∀ᵐ (a : Space), Filter.Tendsto (fun n => f a * f a * (U a * (‖a - P‖ ^ 2 / (‖a - P‖ ^ 2 + n ^ 2)))) (nhdsWithin 0 (Set.Ioi 0)) (nhds (f a * f a * U a))
  · filter_upwards [Measure.ae_ne volume P] with x hx
    --> x : Space;  hx : x ≠ P
    --> ⊢ Filter.Tendsto (fun n => f x * f x * (U x * (‖x - P‖ ^ 2 / (‖x - P‖ ^ 2 + n ^ 2)))) (nhdsWithin 0 (Set.Ioi 0)) (nhds (f x * f x * U x))
    have hx := norm_pos_iff.2 (sub_ne_zero.2 hx)
    --> hx : 0 < ‖x - P‖
    have : ContinuousAt (fun a : ℝ => f x * f x * (U x * (‖x - P‖ ^ 2 / (‖x - P‖ ^ 2 + a ^ 2)))) 0 := by fun_prop (disch := positivity)
    simpa [hx.ne'] using this.tendsto.mono_left nhdsWithin_le_nhds

end Fk
end

open MeasureTheory
noncomputable section
namespace Fk
open Finset Real
open Numerics hiding nn cf erf

local notation "𝕌" => (288230376151711744 : ℝ)
lemma ndiv (n k : ℕ) (hk : 0 < k) : ((n / k : ℕ) : ℝ) ≤ n / k ∧ (n : ℝ) / k ≤ (n / k : ℕ) + 1 :=
  ⟨Nat.cast_div_le, by rw [div_le_iff₀' (by positivity)]; exact mod_cast (Nat.lt_mul_div_succ n hk).le⟩
lemma mh_b (a b : ℕ) : (mh a b : ℝ) / 𝕌 ≤ a / 𝕌 * (b / 𝕌) ∧ a / 𝕌 * (b / 𝕌) ≤ (mh a b : ℝ) / 𝕌 + 2 / 𝕌 := by
  have : mh a b * 288230376151711744 ≤ a * b ∧ a * b ≤ (mh a b + 2) * 288230376151711744 := by
    have h := congrArg₂ (· * ·) (Nat.div_add_mod a 536870912) (Nat.div_add_mod b 536870912)
    --> h : (536870912 * (a / 536870912) + a % 536870912) * (536870912 * (b / 536870912) + b % 536870912) = a * b
    have k := Nat.mul_le_mul (Nat.mod_lt a (y := 536870912) (by simp)).le (Nat.mod_lt b (y := 536870912) (by simp)).le
    --> k : a % 536870912 * (b % 536870912) ≤ 536870912 * 536870912
    unfold mh
    --> ⊢ (a / 536870912 * (b / 536870912) + (a / 536870912 * (b % 536870912) + a % 536870912 * (b / 536870912)) / 536870912) * 288230376151711744 ≤ a * b ∧ a * b ≤ (a / 536870912 * (b / 536870912) + (a / 536870912 * (b % 536870912) + a % 536870912 * (b / 536870912)) / 536870912 + 2) * 288230376151711744
    generalize a / 536870912 = x at *; generalize a % 536870912 = y at *; generalize b / 536870912 = z at *; generalize b % 536870912 = w at *
    --> x y z w : ℕ;  k : y * w ≤ 536870912 * 536870912
    --> h : (536870912 * x + y) * (536870912 * z + w) = a * b
    --> ⊢ (x * z + (x * w + y * z) / 536870912) * 288230376151711744 ≤ a * b ∧ a * b ≤ (x * z + (x * w + y * z) / 536870912 + 2) * 288230376151711744
    have : a * b = 288230376151711744 * (x * z) + 536870912 * (x * w + y * z) + y * w := by rw [← h]; /-> ⊢ (536870912 * x + y) * (536870912 * z + w) = 288230376151711744 * (x * z) + 536870912 * (x * w + y * z) + y * w -/ ring
    omega
  obtain ⟨h, k⟩ := this
  --> h : mh a b * 288230376151711744 ≤ a * b;  k : a * b ≤ (mh a b + 2) * 288230376151711744
  rify at h k; /-> h : ↑(mh a b) * 288230376151711744 ≤ ↑a * ↑b;  k : ↑a * ↑b ≤ (↑(mh a b) + 2) * 288230376151711744 -/ constructor <;> linarith
lemma mh_e {a b : ℕ} {x y e f B C : ℝ} (h : |a / 𝕌 - x| ≤ e) (k : |b / 𝕌 - y| ≤ f) (hx : |x| ≤ B) (hy : |y| ≤ C) :
    |mh a b / 𝕌 - x * y| ≤ B * f + e * C + e * f + 2 / 𝕌 := by
  have m := fun {u v s t : ℝ} (p : |u| ≤ s) (q : |v| ≤ t) => abs_le.1 ((abs_mul u v).trans_le (mul_le_mul p q (abs_nonneg _) ((abs_nonneg _).trans p)))
  --> m : ∀ {u v s t : ℝ}, |u| ≤ s → |v| ≤ t → -(s * t) ≤ u * v ∧ u * v ≤ s * t
  have a1 := m hx k; have a2 := m h hy; have a3 := m h k; have a4 := mh_b a b
  --> a1 : -(B * f) ≤ x * (↑b / 288230376151711744 - y) ∧ x * (↑b / 288230376151711744 - y) ≤ B * f
  --> a2 : -(e * C) ≤ (↑a / 288230376151711744 - x) * y ∧ (↑a / 288230376151711744 - x) * y ≤ e * C
  --> a3 : -(e * f) ≤ (↑a / 288230376151711744 - x) * (↑b / 288230376151711744 - y) ∧ (↑a / 288230376151711744 - x) * (↑b / 288230376151711744 - y) ≤ e * f
  --> a4 : ↑(mh a b) / 288230376151711744 ≤ ↑a / 288230376151711744 * (↑b / 288230376151711744) ∧ ↑a / 288230376151711744 * (↑b / 288230376151711744) ≤ ↑(mh a b) / 288230376151711744 + 2 / 288230376151711744
  rw [abs_le]; /-> ⊢ -(B * f + e * C + e * f + 2 / 288230376151711744) ≤ … ∧ ↑(mh a b) / 288230376151711744 - x * y ≤ … -/ constructor <;> linarith [a1.1, a1.2, a2.1, a2.2, a3.1, a3.2, a4.1, a4.2]
def Et (η : ℝ) : Prop := 1 / 𝕌 ≤ η ∧ η ≤ 1e-9
structure Ap (η : ℝ) (n : ℕ) (x e B : ℝ) : Prop where
  t : Et η
  e : |n / 𝕌 - x| ≤ e * η
  z : 0 ≤ x
  b : x ≤ B
section
variable {η x y e f B C : ℝ} {n m : ℕ}
lemma Et.p (h : Et η) : 0 < η := by linarith [h.1]
lemma Et0 : Et (1 / 𝕌) := by norm_num [Et]
lemma Ap.e0 (h : Ap η n x e B) : 0 ≤ e := nonneg_of_mul_nonneg_left ((abs_nonneg _).trans h.e) h.t.p
lemma Ap.ab (h : Ap η n x e B) : |x| ≤ B := (abs_of_nonneg h.z).trans_le h.b
lemma Ap.mul (h : Ap η n x e B) (k : Ap η m y f C) : Ap η (mh n m) (x * y) ((B + e * 1e-9) * f + e * C + 2) (B * C) :=
  ⟨h.t, (mh_e h.e k.e h.ab k.ab).trans (by linarith [h.t.1, mul_le_mul_of_nonneg_left h.t.2 (mul_nonneg (mul_nonneg h.e0 k.e0) h.t.p.le)]),
    mul_nonneg h.z k.z, mul_le_mul h.b k.b k.z (h.z.trans h.b)⟩
lemma Ap.add (h : Ap η n x e B) (k : Ap η m y f C) : Ap η (n + m) (x + y) (e + f) (B + C) :=
  ⟨h.t, by have a := abs_le.1 h.e; have b := abs_le.1 k.e; push_cast; rw [abs_le]; constructor <;> linarith [a.1, a.2, b.1, b.2], add_nonneg h.z k.z, add_le_add h.b k.b⟩
lemma Ap.sub (h : Ap η n x e B) (k : Ap η m y f C) (l : y ≤ x) {D} (d : x - y ≤ D) : Ap η (n - m) (x - y) (e + f) D := by
  refine ⟨h.t, ?_, by linarith, d⟩
  --> ⊢ |↑(n - m) / 288230376151711744 - (x - y)| ≤ (e + f) * η
  have a := abs_le.1 h.e; have b := abs_le.1 k.e
  --> a : -(e * η) ≤ ↑n / 288230376151711744 - x ∧ ↑n / 288230376151711744 - x ≤ e * η
  --> b : -(f * η) ≤ ↑m / 288230376151711744 - y ∧ ↑m / 288230376151711744 - y ≤ f * η
  rcases le_total m n with c | c
  --> c : m ≤ n
  · rw [Nat.cast_sub c, abs_le]; /-> ⊢ -((e + f) * η) ≤ (↑n - ↑m) / 288230376151711744 - (x - y) ∧ (↑n - ↑m) / 288230376151711744 - (x - y) ≤ (e + f) * η -/ constructor <;> linarith [a.1, a.2, b.1, b.2]
  --> c : n ≤ m
  · rw [Nat.sub_eq_zero_of_le c, abs_le]; rify at c; push_cast; /-> c : ↑n ≤ ↑m  ⊢ -((e + f) * η) ≤ 0 / 288230376151711744 - (x - y) ∧ 0 / 288230376151711744 - (x - y) ≤ (e + f) * η -/ constructor <;> linarith [a.1, a.2, b.1, b.2]
lemma div_e (h : |n / 𝕌 - x| ≤ e) (k : ℕ) (hk : 0 < k) : |(n / k : ℕ) / 𝕌 - x / k| ≤ e / k + 1 / 𝕌 := by
  have p : (0:ℝ) < k := by positivity
  have a := abs_le.1 ((abs_div _ (k:ℝ)).trans_le (div_le_div_of_nonneg_right h (abs_nonneg _)))
  --> a : -(e / |↑k|) ≤ (↑n / 288230376151711744 - x) / ↑k ∧ (↑n / 288230376151711744 - x) / ↑k ≤ e / |↑k|
  rw [abs_of_pos p, sub_div, div_right_comm] at a
  --> a : -(e / ↑k) ≤ ↑n / ↑k / 288230376151711744 - x / ↑k ∧ ↑n / ↑k / 288230376151711744 - x / ↑k ≤ e / ↑k
  rw [abs_le]; /-> ⊢ -(e / ↑k + 1 / 288230376151711744) ≤ … ∧ ↑(n / k) / 288230376151711744 - x / ↑k ≤ e / ↑k + 1 / 288230376151711744 -/ constructor <;> linarith [a.1, a.2, (ndiv n k hk).1, (ndiv n k hk).2]
lemma Ap.div (h : Ap η n x e B) (k : ℕ) (hk : 0 < k := by simp) : Ap η (n / k) (x / k) (e / k + 1) (B / k) :=
  ⟨h.t, (div_e h.e k hk).trans (by rw [mul_div_right_comm]; linarith [h.t.1]), div_nonneg h.z k.cast_nonneg, div_le_div_of_nonneg_right h.b k.cast_nonneg⟩
lemma Ap.sm (h : Ap η n x e B) (k : ℕ) : Ap η (k * n) (k * x) (k * e) (k * B) :=
  ⟨h.t, by push_cast; rw [mul_div_assoc, ← mul_sub, abs_mul, Nat.abs_cast, mul_assoc]; gcongr; exact h.e, mul_nonneg k.cast_nonneg h.z, mul_le_mul_of_nonneg_left h.b k.cast_nonneg⟩
lemma Et.c (h : Et η) (n : ℕ) (x : ℝ) (k : |n - x * 𝕌| ≤ 1 ∧ 0 ≤ x := by norm_num [abs_le]) : Ap η n x 1 x :=
  ⟨h, by have a := abs_le.1 k.1; rw [abs_le]; constructor <;> linarith [a.1, a.2, h.1], k.2, le_rfl⟩
lemma Ap.to (h : Ap η n x e B) {g} (k : |x - y| ≤ g * η) (z : 0 ≤ y) (b : y ≤ C) (l : e + g ≤ f) : Ap η n y f C :=
  ⟨h.t, (abs_sub_le _ x _).trans (by nlinarith [h.e, h.t.p]), z, b⟩
lemma Ap.w (h : Ap η n x e B) (k : x = y) (l : e ≤ f ∧ B ≤ C := by norm_num) : Ap η n y f C :=
  h.to (g := 0) (by simp [k]) (k ▸ h.z) (k ▸ h.b.trans l.2) (by simp [l.1])
lemma Ap.cl (h : Ap η n x e B) : x - e * 1e-9 ≤ n / 𝕌 ∧ n / 𝕌 ≤ x + e * 1e-9 := by
  have a := abs_le.1 (h.e.trans (mul_le_mul_of_nonneg_left h.t.2 h.e0)); /-> a : -(e * 1e-9) ≤ ↑n / 288230376151711744 - x ∧ ↑n / 288230376151711744 - x ≤ e * 1e-9 -/ constructor <;> linarith [a.1, a.2]
lemma spi : 1.7724538509055160272 ≤ √π ∧ √π ≤ 1.7724538509055160274 := …  -- left out, as it's much like another proof
lemma Et.two (h : Et η) : Ap η 325233151773694788 (2 / √π) 2 1.129 := by
  have a : 2 / √π ≤ 2 / 1.7724538509055160272 := by gcongr; /-> ⊢ 1.7724538509055160272 ≤ √π -/ exact spi.1
  have b : 2 / 1.7724538509055160274 ≤ 2 / √π := by gcongr; /-> ⊢ √π ≤ 1.7724538509055160274 -/ exact spi.2
  norm_num at a b
  --> a : 2 / √π ≤ 1250000000000000000 / 1107783656815947517
  --> b : 10000000000000000000 / 8862269254527580137 ≤ 2 / √π
  exact ⟨h, by push_cast; rw [abs_le]; constructor <;> linarith [h.1], by positivity, by linarith⟩

lemma boys0 (x) : boys 0 x = F0 x := by simp [boys, F0]
lemma boys_b (k) (h : 0 ≤ x) : 0 ≤ boys k x ∧ boys k x ≤ 1 / (2 * k + 1) := …  -- left out, as it's proved elsewhere
lemma F0_b (h : 0 ≤ x) : 0 ≤ F0 x ∧ F0 x ≤ 1 := by simpa [boys0] using boys_b 0 h
lemma F0_d (x) : HasDerivAt F0 (-boys 1 x) x := by
  rw [boys, ← intervalIntegral.integral_neg]
  --> ⊢ HasDerivAt F0 (∫ (x_1 : ℝ) in 0..1, -(x_1 ^ (2 * 1) * rexp (-x * x_1 ^ 2))) x
  exact ider 0 1 (f := fun x t => exp (-x * t ^ 2)) (g := fun x t => -(t ^ (2 * 1) * exp (-x * t ^ 2))) (by fun_prop) (by fun_prop) (fun x t => ((hasDerivAt_neg' x).mul_const _).exp.congr_deriv (by ring)) x
lemma lip0 {f g : ℝ → ℝ} (d : ∀ x, HasDerivAt f (g x) x) (b : ∀ x, 0 ≤ x → |g x| ≤ C) (hx : 0 ≤ x) (hy : 0 ≤ y) : |f x - f y| ≤ C * |x - y| :=
  (convex_Ici 0).norm_image_sub_le_of_norm_hasDerivWithin_le (fun x _ => (d x).hasDerivWithinAt) b hy hx
lemma F0_l (hx : 0 ≤ x) (hy : 0 ≤ y) : |F0 x - F0 y| ≤ 1 / 3 * |x - y| :=
  lip0 F0_d (fun x h => by have := boys_b 1 h; norm_num at this; rw [abs_neg, abs_of_nonneg this.1]; exact this.2) hx hy
def G0 (t : ℝ) : ℝ := (t + 1 / 2) * F0 t + exp (-t) / 2
lemma G0_l (hx : 0 ≤ x) (hy : 0 ≤ y) : |G0 x - G0 y| ≤ 1 / 2 * |x - y| := by
  refine lip0 (f := G0) (fun x => (((hasDerivAt_id' x).add_const _).fun_mul (F0_d x)).fun_add ((hasDerivAt_neg' x).exp.div_const 2)) (fun x h => ?_) hx hy
  --> hx : 0 ≤ x✝;  h : 0 ≤ x  ⊢ |1 * F0 x + (x + 1 / 2) * -boys 1 x + rexp (-x) * -1 / 2| ≤ 1 / 2
  have := intervalIntegral.integral_eq_sub_of_hasDerivAt (a := 0) (b := 1) (f := fun t => t * exp (-x * t ^ 2)) (f' := fun t => exp (-x * t ^ 2) - 2 * x * (t ^ (2 * 1) * exp (-x * t ^ 2)))
    (fun t _ => ((hasDerivAt_id' t).fun_mul ((hasDerivAt_pow 2 t).const_mul _).exp).congr_deriv (by simp; ring)) (Continuous.intervalIntegrable (by fun_prop) _ _)
  --> this : ∫ (y : ℝ) in 0..1, rexp (-x * y ^ 2) - 2 * x * (y ^ (2 * 1) * rexp (-x * y ^ 2)) = 1 * rexp (-x * 1 ^ 2) - 0 * rexp (-x * 0 ^ 2)
  rw [intervalIntegral.integral_sub (Continuous.intervalIntegrable (by fun_prop) _ _) (Continuous.intervalIntegrable (by fun_prop) _ _), intervalIntegral.integral_const_mul, ← F0, ← boys] at this
  --> this : F0 x - 2 * x * boys 1 x = 1 * rexp (-x * 1 ^ 2) - 0 * rexp (-x * 0 ^ 2)
  have b := boys_b 1 h; have c := F0_b h
  --> b : 0 ≤ boys 1 x ∧ boys 1 x ≤ 1 / (2 * ↑1 + 1);  c : 0 ≤ F0 x ∧ F0 x ≤ 1
  norm_num at this b; rw [abs_le]; /-> this : F0 x - 2 * x * boys 1 x = rexp (-x);  b : 0 ≤ boys 1 x ∧ boys 1 x ≤ 1 / 3  ⊢ -(1 / 2) ≤ … ∧ 1 * F0 x + (x + 1 / 2) * -boys 1 x + rexp (-x) * -1 / 2 ≤ 1 / 2 -/ constructor <;> linarith [b.1, b.2, c.1, c.2]
lemma far_b {s d : ℝ} (hs : 0 < s) (h : 31.9 * s ≤ d) : ∃ u v : ℝ, 0 ≤ u ∧ u ≤ 3e-15 ∧ 0 ≤ v ∧ v ≤ 1.5e-15 ∧ cf s d = (1 - u) / √d ∧ s / √(π * s) * exp (-(d / s)) = v * √d := by
  obtain ⟨T, rfl⟩ : ∃ T, d = T * s := ⟨_, (div_mul_cancel₀ _ hs.ne').symm⟩
  --> ⊢ ∃ u v, 0 ≤ u ∧ u ≤ 3e-15 ∧ 0 ≤ v ∧ v ≤ 15e-16 ∧ cf s (T * s) = (1 - u) / √(T * s) ∧ s / √(π * s) * rexp (-(T * s / s)) = v * √(T * s)
  have hT := le_of_mul_le_mul_right h hs
  --> hT : 31.9 ≤ T
  have T0 : 0 < T := by linarith
  have I := integrable_exp_neg_mul_sq T0
  --> I : Integrable (fun x => rexp (-T * x ^ 2)) volume
  have a := intervalIntegral.integral_interval_add_Ioi (a := 0) (b := 1) I.integrableOn I.integrableOn
  --> a : (∫ (x : ℝ) in 0..1, rexp (-T * x ^ 2)) + ∫ (x : ℝ) in Set.Ioi 1, rexp (-T * x ^ 2) ∂volume = ∫ (x : ℝ) in Set.Ioi 0, rexp (-T * x ^ 2) ∂volume
  rw [integral_gaussian_Ioi, ← F0, ← eq_sub_iff_add_eq, sqrt_div pi_pos.le] at a
  --> a : F0 T = √π / √T / 2 - ∫ (x : ℝ) in Set.Ioi 1, rexp (-T * x ^ 2) ∂volume
  have b := setIntegral_mono_on I.integrableOn (integrableOn_exp_mul_Ioi (neg_neg_of_pos T0) 1) measurableSet_Ioi fun t (ht : 1 < t) => exp_le_exp.2 (by nlinarith [mul_pos T0 (sub_pos.2 ht)])
  --> b : ∫ (x : ℝ) in Set.Ioi 1, rexp (-T * x ^ 2) ≤ ∫ (x : ℝ) in Set.Ioi 1, rexp (-T * x)
  rw [integral_exp_mul_Ioi (neg_neg_of_pos T0), neg_div_neg_eq, mul_one] at b
  --> b : ∫ (x : ℝ) in Set.Ioi 1, rexp (-T * x ^ 2) ≤ rexp (-T) / T
  have c : 0 ≤ ∫ t in Set.Ioi 1, exp (-T * t ^ 2) := integral_nonneg fun _ => (exp_pos _).le
  generalize ∫ t in Set.Ioi 1, exp (-T * t ^ 2) = w at *
  --> w : ℝ;  a : F0 T = √π / √T / 2 - w;  b : w ≤ rexp (-T) / T;  c : 0 ≤ w
  have e : exp (-T) ≤ 1.5e-14 := by
    have : 2.718 ^ 32 * 0.9 ≤ exp 1 ^ 32 * exp (T - 32) := by gcongr; linarith [exp_one_gt_d9]; /-> ⊢ 0.9 ≤ rexp (T - 32) -/ linarith [add_one_le_exp (T - 32)]
    rw [← exp_nat_mul, ← exp_add] at this; norm_num at this
    rw [exp_neg, inv_le_comm₀ (exp_pos _) (by norm_num)]; exact le_trans (by norm_num) this
  have r : 10 ≤ √(π * T) := le_sqrt_of_sq_le (by nlinarith [pi_gt_d2])
  rw [le_div_iff₀ T0] at b
  --> b : w * T ≤ rexp (-T)
  refine ⟨2 * (w * T) / √(π * T), exp (-T) / √(π * T), by positivity, by rw [div_le_iff₀ (by positivity)]; linarith, by positivity, by rw [div_le_iff₀ (by positivity)]; linarith, ?_, ?_⟩
  --> ⊢ cf s (T * s) = (1 - 2 * (w * T) / √(π * T)) / √(T * s)
  · simp only [cf, mul_div_cancel_right₀ _ hs.ne', a, sqrt_mul pi_pos.le, sqrt_mul T0.le]; field_simp; /-> ⊢ √T * (√π - 2 * √T * w) = √π * √T - 2 * w * T -/ linear_combination (-2 * w) * sq_sqrt T0.le
  --> ⊢ s / √(π * s) * rexp (-(T * s / s)) = rexp (-T) / √(π * T) * √(T * s)
  · simp only [mul_div_cancel_right₀ _ hs.ne', sqrt_mul pi_pos.le, sqrt_mul T0.le]; field_simp; /-> ⊢ s = √s ^ 2 -/ rw [sq_sqrt hs.le]

lemma pw_b {t : ℕ} (a : 1073741824 ≤ t) (b : t < 18446744073709551616) : 0 < pw t ∧ pw t ≤ 65536 ∧
    72057594037927936 ≤ t * (pw t * pw t) / 64 ∧ t * (pw t * pw t) / 64 < 288230376151711744 := by
  generalize h : pw t = p
  --> p : ℕ;  h : pw t = p
  --> ⊢ 0 < p ∧ p ≤ 65536 ∧ 72057594037927936 ≤ t * (p * p) / 64 ∧ t * (p * p) / 64 < 288230376151711744
  unfold pw at h
  iterate 16 (rcases ite_eq_iff.1 h with ⟨_, rfl⟩ | ⟨_, k⟩; (clear h; omega); clear h; have h := k; clear k)
  --> left✝¹⁵ : ¬t ≥ 4611686018427387904;  left✝¹⁴ : ¬t ≥ 1152921504606846976
  --> left✝¹³ : ¬t ≥ 288230376151711744;  left✝¹² : ¬t ≥ 72057594037927936
  --> left✝¹¹ : ¬t ≥ 18014398509481984;  left✝¹⁰ : ¬t ≥ 4503599627370496;  left✝⁹ : ¬t ≥ 1125899906842624
  --> left✝⁸ : ¬t ≥ 281474976710656;  left✝⁷ : ¬t ≥ 70368744177664;  left✝⁶ : ¬t ≥ 17592186044416
  --> left✝⁵ : ¬t ≥ 4398046511104;  left✝⁴ : ¬t ≥ 1099511627776;  left✝³ : ¬t ≥ 274877906944
  --> left✝² : ¬t ≥ 68719476736;  left✝¹ : ¬t ≥ 17179869184;  left✝ : ¬t ≥ 4294967296;  h : 65536 = p
  subst h; /-> ⊢ 0 < 65536 ∧ 65536 ≤ 65536 ∧ 72057594037927936 ≤ t * (65536 * 65536) / 64 ∧ t * (65536 * 65536) / 64 < 288230376151711744 -/ omega

variable [FA : FA_]
lemma Ap.rsq (h : Ap η n x e B) (a : 72057594037927936 ≤ n ∧ n < 288230376151711744) (he : e ≤ 400) :
    0.2499 ≤ x ∧ x ≤ 1.001 ∧ Ap η (rsq n) (1 / √x) (4.1 * e + 25) 2.001 := by
  obtain ⟨r1, r2⟩ := (FA.rs (n / 35184372088832) (by omega)).resolve_left (by omega)
  --> r1 : ↑(RS (n / 35184372088832) ^ 2) * (↑(n / 35184372088832) + 1.01) ≤ 9007199254740992
  --> r2 : 0.99945 * 9007199254740992 ≤ ↑(RS (n / 35184372088832) ^ 2) * (↑(n / 35184372088832) - 1e-2)
  have i1 : (2048:ℝ) ≤ (n / 35184372088832 : ℕ) := by norm_cast; /-> ⊢ 2048 ≤ n / 35184372088832 -/ omega
  have i2 := ndiv n 35184372088832 (by simp)
  --> i2 : ↑(n / 35184372088832) ≤ ↑n / ↑35184372088832 ∧ ↑n / ↑35184372088832 ≤ ↑(n / 35184372088832) + 1
  have c := h.cl
  --> c : x - e * 1e-9 ≤ ↑n / 288230376151711744 ∧ ↑n / 288230376151711744 ≤ x + e * 1e-9
  have x0 : 0.2499 ≤ x := by push_cast at i2; /-> i2 : ↑(n / 35184372088832) ≤ ↑n / 35184372088832 ∧ ↑n / 35184372088832 ≤ ↑(n / 35184372088832) + 1 -/ linarith [i2.1, c.2]
  refine ⟨x0, by have := a.2; rify at this; linarith [c.1], ?_⟩
  --> ⊢ Ap η (Numerics.rsq n) (1 / √x) (4.1 * e + 25) 2.001
  unfold Numerics.rsq; extract_lets Y r
  --> Y r : ℕ
  --> ⊢ Ap η (mh (Y * 274877906944) (288230376151711744 + mh r (144115188075855872 + mh r (108086391056891904 + mh r (90071992547409920 + mh r 78812993478983680))))) (1 / √x) (4.1 * e + 25) 2.001
  change ((Y ^ 2 : ℕ) : ℝ) * _ ≤ _ at r1; change _ ≤ ((Y ^ 2 : ℕ) : ℝ) * _ at r2
  --> r1 : ↑(Y ^ 2) * (↑(n / 35184372088832) + 1.01) ≤ 9007199254740992
  --> r2 : 0.99945 * 9007199254740992 ≤ ↑(Y ^ 2) * (↑(n / 35184372088832) - 1e-2)
  clear_value Y
  generalize ((n / 35184372088832 : ℕ) : ℝ) = i at *
  --> i : ℝ;  i1 : 2048 ≤ i;  i2 : i ≤ ↑n / ↑35184372088832 ∧ ↑n / ↑35184372088832 ≤ i + 1
  --> r1 : ↑(Y ^ 2) * (i + 1.01) ≤ 9007199254740992
  --> r2 : 0.99945 * 9007199254740992 ≤ ↑(Y ^ 2) * (i - 1e-2)
  obtain ⟨y, hy⟩ : ∃ y : ℝ, (Y:ℝ) = y * 1048576 := ⟨Y / 1048576, by simp⟩
  push_cast [hy] at r1 r2 i2
  --> i2 : i ≤ ↑n / 35184372088832 ∧ ↑n / 35184372088832 ≤ i + 1
  --> r1 : (y * 1048576) ^ 2 * (i + 1.01) ≤ 9007199254740992
  --> r2 : 0.99945 * 9007199254740992 ≤ (y * 1048576) ^ 2 * (i - 1e-2)
  have y0 : 0 ≤ y := by linarith [Y.cast_nonneg (α := ℝ)]
  have y4 : y ^ 2 ≤ 4 := by nlinarith [mul_le_mul_of_nonneg_left i1 (sq_nonneg y)]
  have y2 : y ≤ 2 := by nlinarith only [y4]
  have p1 : x * y ^ 2 ≤ 1 := by linarith [mul_le_mul_of_nonneg_left (show 8192 * x ≤ i + 1.01 by linarith [c.1, i2.2]) (sq_nonneg y)]
  have p2 : 1 - x * y ^ 2 ≤ 0.00055 := by linarith [mul_le_mul_of_nonneg_left (show i - 0.01 ≤ 8192 * x by linarith [c.2, i2.1]) (sq_nonneg y)]
  have t := h.t
  --> t : Et η
  have A1 : Ap η (Y * Y * 262144) (y ^ 2) 0 4 := ⟨t, by push_cast [hy]; ring_nf; simp, sq_nonneg _, y4⟩
  have A2 : Ap η (Y * 274877906944) y 0 2 := ⟨t, by push_cast [hy]; ring_nf; simp, y0, y2⟩
  have R : Ap η r (1 - x * y ^ 2) (4 * e + 3) 0.00055 := ((t.c 288230376151711744 1).sub (h.mul A1) p1 p2).w rfl ⟨by linarith, le_rfl⟩
  have R' : Ap η r (1 - x * y ^ 2) 1603 0.00055 := R.w rfl ⟨by linarith, le_rfl⟩
  have Q : Ap η _ _ 610 0.5003 := ((t.c 144115188075855872 (1 / 2)).add (R'.mul ((t.c 108086391056891904 (3 / 8)).add (R'.mul ((t.c 90071992547409920 (5 / 16)).add (R'.mul (t.c 78812993478983680 (35 / 128)))))))).w rfl
  --> Q : Ap η (144115188075855872 + mh r (108086391056891904 + mh r (90071992547409920 + mh r 78812993478983680))) (1 / 2 + (1 - x * y ^ 2) * (3 / 8 + (1 - x * y ^ 2) * (5 / 16 + (1 - x * y ^ 2) * (35 / 128)))) 610 0.5003
  have sx : 0.4998 ≤ √x := le_sqrt_of_sq_le (by linarith)
  have ib : 1 / √x ≤ 2.001 := by rw [div_le_iff₀ (by linarith)]; /-> ⊢ 1 ≤ 2.001 * √x -/ linarith
  refine (A2.mul ((t.c 288230376151711744 1).add (R.mul Q))).to (g := 12) ?_ (by positivity) ib (by linarith [h.e0])
  --> ⊢ |y * (1 + (1 - x * y ^ 2) * (1 / 2 + (1 - x * y ^ 2) * (3 / 8 + (1 - x * y ^ 2) * (5 / 16 + (1 - x * y ^ 2) * (35 / 128))))) - 1 / √x| ≤ 12 * η
  have uu : x * y ^ 2 = (√x * y) ^ 2 := by rw [mul_pow, sq_sqrt h.z]
  have u0 : 0 ≤ √x * y := by positivity
  have yy : y = 1 / √x * (√x * y) := by field_simp
  rw [uu] at p1 p2 ⊢
  --> p1 : (√x * y) ^ 2 ≤ 1;  p2 : 1 - (√x * y) ^ 2 ≤ 55e-5
  --> ⊢ |y * (1 + (1 - (√x * y) ^ 2) * (1 / 2 + (1 - (√x * y) ^ 2) * (3 / 8 + (1 - (√x * y) ^ 2) * (5 / 16 + (1 - (√x * y) ^ 2) * (35 / 128))))) - 1 / √x| ≤ 12 * η
  generalize √x * y = u at *
  --> u : ℝ;  p1 : u ^ 2 ≤ 1;  p2 : 1 - u ^ 2 ≤ 55e-5;  uu : x * y ^ 2 = u ^ 2;  u0 : 0 ≤ u
  --> yy : y = 1 / √x * u
  --> ⊢ |y * (1 + (1 - u ^ 2) * (1 / 2 + (1 - u ^ 2) * (3 / 8 + (1 - u ^ 2) * (5 / 16 + (1 - u ^ 2) * (35 / 128))))) - 1 / √x| ≤ 12 * η
  have u1 : u ≤ 1 := by nlinarith only [p1]
  have u2 : 1 - u ≤ 0.0003 := by nlinarith only [p2, u0, u1]
  have u3 := sub_nonneg.2 u1
  --> u3 : 0 ≤ 1 - u
  have w0 : 0 ≤ 1 / √x := by positivity
  generalize 1 / √x = w at *
  --> w : ℝ;  ib : w ≤ 2.001;  yy : y = w * u;  w0 : 0 ≤ w  ⊢ |… - w| ≤ 12 * η
  calc _ = |w * ((1 - u) ^ 5 * ((35 * u ^ 4 + 175 * u ^ 3 + 345 * u ^ 2 + 325 * u + 128) / 128))| := by rw [abs_sub_comm, yy]; congr 1; /-> ⊢ w - w * u * … = … -/ ring
    _ ≤ 2.001 * (0.0003 ^ 5 * ((35 * 1 ^ 4 + 175 * 1 ^ 3 + 345 * 1 ^ 2 + 325 * 1 + 128) / 128)) := by rw [abs_of_nonneg (by positivity)]; /-> ⊢ w * ((1 - u) ^ 5 * ((35 * u ^ 4 + 175 * u ^ 3 + 345 * u ^ 2 + 325 * u + 128) / 128)) ≤ 2.001 * (3e-4 ^ 5 * ((35 * 1 ^ 4 + 175 * 1 ^ 3 + 345 * 1 ^ 2 + 325 * 1 + 128) / 128)) -/ gcongr
    _ ≤ _ := by linarith only [t.1]

lemma Et.f0 (t : Et η) (h : n / 𝕌 ≤ 32.02) : Ap η (f0 n) (F0 (n / 𝕌)) 90 1 ∧ Ap η (ex n) (exp (-(n / 𝕌))) 90 1 := by
  have hi : n / 562949953421312 < 16400 := by
    have : n < 16400 * 562949953421312 := by rify; /-> ⊢ ↑n < 16400 * 562949953421312 -/ linarith
    omega
  have n0 : 0 ≤ n / 𝕌 := by positivity
  have e1 : (562949953421312 - n % 562949953421312) + n = (n / 562949953421312 + 1) * 562949953421312 := by omega
  have e2 : 562949953421312 - n % 562949953421312 ≤ 562949953421312 := by omega
  unfold Numerics.f0 Numerics.ex
  generalize n / 562949953421312 = i at *; generalize 562949953421312 - n % 562949953421312 = m at *
  --> i : ℕ;  hi : i < 16400;  m : ℕ;  e2 : m ≤ 562949953421312;  e1 : m + n = (i + 1) * 562949953421312
  --> ⊢ Ap η (have j := i * 6; have e := m; BT (j + 0) + mh e (BT (j + 1) + mh e (BT (j + 2) + mh e (BT (j + 3) + mh e (BT (j + 4)))))) (F0 (↑n / 288230376151711744)) 90 1 ∧ Ap η (have e := m; mh (BT (i * 6 + 5)) (288230376151711744 + mh e (288230376151711744 + mh e (144115188075855872 + mh e (48038396025285290 + mh e 12009599006321322))))) (rexp (-(↑n / 288230376151711744))) 90 1
  have T : ∀ k < 6, Ap η (BT (i * 6 + k)) (BR i k) 1 1 := fun k hk => (t.c _ _ ⟨(FA.bt i hi k hk).1, (FA.bt i hi k hk).2.1⟩).w rfl ⟨le_rfl, (FA.bt i hi k hk).2.2⟩
  rify at e1 e2
  --> e1 : ↑m + ↑n = (↑i + 1) * 562949953421312;  e2 : ↑m ≤ 562949953421312
  have E : Ap η m (m / 𝕌) 0 (1 / 512) := ⟨t, by simp, by positivity, by linarith⟩
  have e3 : n / 𝕌 = (i + 1) / 512 - m / 𝕌 := by linarith
  have tay : ∀ z : ℝ, 0 ≤ z → z ≤ 1 / 512 → ∀ a ≤ (0:ℝ), |exp a * (exp z - ∑ k ∈ range 5, z ^ k / k.factorial)| ≤ 82 * η := fun z a b c d => by
    --> z : ℝ;  a : 0 ≤ z;  b : z ≤ 1 / 512;  c : ℝ;  d : c ≤ 0
    --> ⊢ |rexp c * (rexp z - ∑ k ∈ range 5, z ^ k / ↑k.factorial)| ≤ 82 * η
    rw [abs_mul]; refine (mul_le_of_le_one_left (abs_nonneg _) (by simpa)).trans ((Real.exp_bound (by rw [abs_of_nonneg a]; linarith) (by simp)).trans ?_)
    --> ⊢ |z| ^ 5 * (↑(Nat.succ 5) / (↑(Nat.factorial 5) * ↑5)) ≤ 82 * η
    rw [abs_of_nonneg a]; norm_num [Nat.factorial]; /-> ⊢ z ^ 5 * (1 / 100) ≤ 82 * η -/ linarith [t.1, pow_le_pow_left₀ a b 5]
  constructor
  --> ⊢ Ap η (have j := i * 6; have e := m; BT (j + 0) + mh e (BT (j + 1) + mh e (BT (j + 2) + mh e (BT (j + 3) + mh e (BT (j + 4)))))) (F0 (↑n / 288230376151711744)) 90 1
  · refine ((T 0 (by simp)).add (E.mul ((T 1 (by simp)).add (E.mul ((T 2 (by simp)).add (E.mul ((T 3 (by simp)).add (E.mul (T 4 (by simp)))))))))).to (g := 82) ?_ (F0_b n0).1 (F0_b n0).2 (by norm_num)
    --> ⊢ |BR i 0 + ↑m / 288230376151711744 * (BR i 1 + ↑m / 288230376151711744 * (BR i 2 + ↑m / 288230376151711744 * (BR i 3 + ↑m / 288230376151711744 * BR i 4))) - F0 (↑n / 288230376151711744)| ≤ 82 * η
    have := intervalIntegral.norm_integral_le_of_norm_le_const (a := 0) (b := 1) (C := 82 * η)
      (f := fun u => ∑ k ∈ range 5, (m / 𝕌) ^ k / k.factorial * (u ^ (2 * k) * exp (-((i + 1) / 512) * u ^ 2)) - exp (-(n / 𝕌) * u ^ 2)) fun u hu => by
        --> u : ℝ;  hu : u ∈ Set.uIoc 0 1
        --> ⊢ ‖∑ k ∈ range 5, (↑m / 288230376151711744) ^ k / ↑k.factorial * (u ^ (2 * k) * rexp (-((↑i + 1) / 512) * u ^ 2)) - rexp (-(↑n / 288230376151711744) * u ^ 2)‖ ≤ 82 * η
        rw [Set.uIoc_of_le zero_le_one] at hu
        --> hu : u ∈ Set.Ioc 0 1
        refine le_of_eq_of_le ?_ (tay (m / 𝕌 * u ^ 2) (by positivity) ((mul_le_of_le_one_right E.z (pow_le_one₀ hu.1.le hu.2)).trans E.b) (-((i + 1) / 512 * u ^ 2)) (neg_nonpos.2 (by positivity)))
        --> ⊢ … = |rexp (-((↑i + 1) / 512 * u ^ 2)) * (rexp (↑m / 288230376151711744 * u ^ 2) - ∑ k ∈ range 5, (↑m / 288230376151711744 * u ^ 2) ^ k / ↑k.factorial)|
        rw [Real.norm_eq_abs, abs_sub_comm, mul_sub, ← exp_add, mul_sum, e3]; congr 2
        --> ⊢ rexp (-((↑i + 1) / 512 - ↑m / 288230376151711744) * u ^ 2) = rexp (-((↑i + 1) / 512 * u ^ 2) + ↑m / 288230376151711744 * u ^ 2)
        · congr 1; /-> ⊢ … * u ^ 2 = -((↑i + 1) / 512 * u ^ 2) + ↑m / 288230376151711744 * u ^ 2 -/ ring
        --> ⊢ … = ∑ i_1 ∈ range 5, rexp (-((↑i + 1) / 512 * u ^ 2)) * ((↑m / 288230376151711744 * u ^ 2) ^ i_1 / ↑i_1.factorial)
        · exact sum_congr rfl fun k _ => by rw [neg_mul, mul_pow, pow_mul]; /-> k : ℕ;  x✝ : k ∈ range 5  ⊢ … * ((u ^ 2) ^ k * rexp (-((↑i + 1) / 512 * u ^ 2))) = rexp (-((↑i + 1) / 512 * u ^ 2)) * ((↑m / 288230376151711744) ^ k * (u ^ 2) ^ k / ↑k.factorial) -/ ring
    --> this : ‖∫ (x : ℝ) in 0..1, ∑ k ∈ range 5, (↑m / 288230376151711744) ^ k / ↑k.factorial * (x ^ (2 * k) * rexp (-((↑i + 1) / 512) * x ^ 2)) - rexp (-(↑n / 288230376151711744) * x ^ 2)‖ ≤ 82 * η * |1 - 0|
    rw [intervalIntegral.integral_sub (Continuous.intervalIntegrable (by fun_prop) _ _) (Continuous.intervalIntegrable (by fun_prop) _ _), ← F0,
      intervalIntegral.integral_finset_sum fun _ _ => Continuous.intervalIntegrable (by fun_prop) _ _] at this
    --> this : ‖(∑ i_1 ∈ range 5, ∫ (x : ℝ) in 0..1, (↑m / 288230376151711744) ^ i_1 / ↑i_1.factorial * (x ^ (2 * i_1) * rexp (-((↑i + 1) / 512) * x ^ 2))) - F0 (↑n / 288230376151711744)‖ ≤ 82 * η * |1 - 0|
    simp only [intervalIntegral.integral_const_mul, ← boys.eq_1, sub_zero, abs_one, mul_one] at this
    --> this : ‖∑ x ∈ range 5, (↑m / 288230376151711744) ^ x / ↑x.factorial * boys x ((↑i + 1) / 512) - F0 (↑n / 288230376151711744)‖ ≤ 82 * η
    refine le_of_eq_of_le ?_ this
    --> ⊢ … = ‖∑ x ∈ range 5, (↑m / 288230376151711744) ^ x / ↑x.factorial * boys x ((↑i + 1) / 512) - F0 (↑n / 288230376151711744)‖
    rw [Real.norm_eq_abs]; congr 2; simp [sum_range_succ, BR]; ring
  --> ⊢ Ap η (have e := m; mh (BT (i * 6 + 5)) (288230376151711744 + mh e (288230376151711744 + mh e (144115188075855872 + mh e (48038396025285290 + mh e 12009599006321322))))) (rexp (-(↑n / 288230376151711744))) 90 1
  · refine ((T 5 (by simp)).mul ((t.c 288230376151711744 1).add (E.mul ((t.c 288230376151711744 1).add (E.mul ((t.c 144115188075855872 (1 / 2)).add (E.mul ((t.c 48038396025285290 (1 / 6)).add
      (E.mul (t.c 12009599006321322 (1 / 24))))))))))).to (g := 82) ?_ (exp_pos _).le (by simpa using n0) (by norm_num)
    --> ⊢ |BR i 5 * (1 + ↑m / 288230376151711744 * (1 + ↑m / 288230376151711744 * (1 / 2 + ↑m / 288230376151711744 * (1 / 6 + ↑m / 288230376151711744 * (1 / 24))))) - rexp (-(↑n / 288230376151711744))| ≤ 82 * η
    refine le_of_eq_of_le ?_ (tay _ E.z E.b (-((i + 1) / 512)) (neg_nonpos.2 (by positivity)))
    --> ⊢ … = |rexp (-((↑i + 1) / 512)) * (rexp (↑m / 288230376151711744) - ∑ k ∈ range 5, (↑m / 288230376151711744) ^ k / ↑k.factorial)|
    rw [abs_sub_comm, mul_sub, ← exp_add, e3]; congr 2
    --> ⊢ rexp (-((↑i + 1) / 512 - ↑m / 288230376151711744)) = rexp (-((↑i + 1) / 512) + ↑m / 288230376151711744)
    · congr 1; /-> ⊢ -((↑i + 1) / 512 - ↑m / 288230376151711744) = -((↑i + 1) / 512) + ↑m / 288230376151711744 -/ ring
    --> ⊢ … = rexp (-((↑i + 1) / 512)) * …
    · simp [sum_range_succ, BR, Nat.factorial]; /-> ⊢ 1 + ↑m / 288230376151711744 * (1 + ↑m / 288230376151711744 * (2⁻¹ + ↑m / 288230376151711744 * (6⁻¹ + ↑m / 288230376151711744 * 24⁻¹))) = 1 + ↑m / 288230376151711744 + (↑m / 288230376151711744) ^ 2 / 2 + (↑m / 288230376151711744) ^ 3 / 6 + (↑m / 288230376151711744) ^ 4 / 24 -/ ring

structure In (S D : ℕ) (s d : ℝ) : Prop where
  S : |S - s * 18014398509481984| ≤ 1.02
  D : |D - d * 18014398509481984| ≤ 60
  s0 : 2e-7 ≤ s
  s1 : s ≤ 58
  d0 : 0 ≤ d
  d1 : d ≤ 324
def eta (p : ℕ) : ℝ := (1 + p ^ 2 / 128) / 𝕌
variable {S D p : ℕ} {s d : ℝ}
lemma In.base (h : In S D s d) (t : Et η) : Ap η (S / 64) (s / 1024) 2 0.057 ∧ Ap η (D / 64) (d / 1024) 2 0.317 := by
  have a := abs_le.1 h.S; have b := abs_le.1 h.D; have c := ndiv S 64 (by simp); have e := ndiv D 64 (by simp)
  --> a : -1.02 ≤ ↑S - s * 18014398509481984 ∧ ↑S - s * 18014398509481984 ≤ 1.02
  --> b : -60 ≤ ↑D - d * 18014398509481984 ∧ ↑D - d * 18014398509481984 ≤ 60
  --> c : ↑(S / 64) ≤ ↑S / ↑64 ∧ ↑S / ↑64 ≤ ↑(S / 64) + 1
  --> e : ↑(D / 64) ≤ ↑D / ↑64 ∧ ↑D / ↑64 ≤ ↑(D / 64) + 1
  push_cast at c e
  --> c : ↑(S / 64) ≤ ↑S / 64 ∧ ↑S / 64 ≤ ↑(S / 64) + 1;  e : ↑(D / 64) ≤ ↑D / 64 ∧ ↑D / 64 ≤ ↑(D / 64) + 1
  exact ⟨⟨t, by rw [abs_le]; constructor <;> linarith [a.1, a.2, c.1, c.2, t.1], by linarith [h.s0], by linarith [h.s1]⟩,
    t, by rw [abs_le]; constructor <;> linarith [b.1, b.2, e.1, e.2, t.1], by linarith [h.d0], by linarith [h.d1]⟩
lemma eta_t (hp : p ≤ 65536) : Et (eta p) := by
  have : p ^ 2 ≤ 65536 ^ 2 := by gcongr
  rify at this; unfold Et eta; /-> this : ↑p ^ 2 ≤ 65536 ^ 2  ⊢ 1 / 288230376151711744 ≤ (1 + ↑p ^ 2 / 128) / 288230376151711744 ∧ (1 + ↑p ^ 2 / 128) / 288230376151711744 ≤ 1e-9 -/ constructor <;> linarith [sq_nonneg (p:ℝ)]
lemma nrm (hp : p ≤ 65536) (h : |n - x * 18014398509481984| ≤ e) (x0 : 0 ≤ x) (he : 1 ≤ e) :
    Ap (eta p) (n * (p * p) / 64) (x * (p / 32) ^ 2) (2 * e) (x * (p / 32) ^ 2) ∧ Ap (eta p) (n / 64 * (p * p)) (x * (p / 32) ^ 2) (2 * e + 128) (x * (p / 32) ^ 2) := by
  have a := abs_le.1 h; have c := ndiv (n * (p * p)) 64 (by simp); have b := ndiv n 64 (by simp)
  --> a : -e ≤ ↑n - x * 18014398509481984 ∧ ↑n - x * 18014398509481984 ≤ e
  --> c : ↑(n * (p * p) / 64) ≤ ↑(n * (p * p)) / ↑64 ∧ ↑(n * (p * p)) / ↑64 ≤ ↑(n * (p * p) / 64) + 1
  --> b : ↑(n / 64) ≤ ↑n / ↑64 ∧ ↑n / ↑64 ≤ ↑(n / 64) + 1
  have M := fun {u v : ℝ} (h : u ≤ v) => mul_le_mul_of_nonneg_right h (sq_nonneg (p:ℝ))
  --> M : ∀ {u v : ℝ}, u ≤ v → u * ↑p ^ 2 ≤ v * ↑p ^ 2
  push_cast at c b
  --> b : ↑(n / 64) ≤ ↑n / 64 ∧ ↑n / 64 ≤ ↑(n / 64) + 1
  --> c : ↑(n * (p * p) / 64) ≤ ↑n * (↑p * ↑p) / 64 ∧ ↑n * (↑p * ↑p) / 64 ≤ ↑(n * (p * p) / 64) + 1
  constructor <;> refine ⟨eta_t hp, ?_, by positivity, le_rfl⟩ <;> rw [eta, abs_le] <;> push_cast <;> constructor <;> linarith [M a.1, M a.2, c.1, c.2, M b.1, M b.2]
lemma Ap.bd (h : Ap η n x e B) (b : x ≤ C) : Ap η n x e C := ⟨h.t, h.e, h.z, b⟩

lemma In.qpol (h : In S D s d) (hp : 0 < p) (hm : Ap (eta p) n (m1 s d * (p / 32)) 9000 38) (hg : Ap (eta p) m (s * cf s d * (p / 32)) 9000 3) :
    |qpol (S / 64) (D / 64) n m p / 𝕌 * 262144 - qf s d| ≤ 3.2e-10 * (1 + p / 32) ∧ 0 ≤ qf s d ∧ qf s d ≤ 1.3 * 262144 := by
  have t := hm.t
  --> t : Et (eta p)
  obtain ⟨a, b⟩ := h.base t
  --> a : Ap (eta p) (S / 64) (s / 1024) 2 57e-3;  b : Ap (eta p) (D / 64) (d / 1024) 2 0.317
  have s0 : 0 < s := by linarith [h.s0]
  have d0 := h.d0
  --> d0 : 0 ≤ d
  have c0 : 0 ≤ cf s d := mul_nonneg (by positivity) (F0_b (by positivity)).1
  have X := hm.mul ((t.c 35184372088832 (1 / 8192)).add ((t.c 2388709242357311 (0.0663 / 8)).mul (b.add ((a.sm 5).div 2))))
  --> X : Ap (eta p) (mh n (35184372088832 + mh 2388709242357311 (D / 64 + 5 * (S / 64) / 2))) (m1 s d * (↑p / 32) * (1 / 8192 + 663e-4 / 8 * (d / 1024 + ↑5 * (s / 1024) / ↑2))) ((38 + 9000 * 1e-9) * (1 + ((663e-4 / 8 + 1 * 1e-9) * (2 + (↑5 * 2 / ↑2 + 1)) + 1 * (0.317 + ↑5 * 57e-3 / ↑2) + 2)) + 9000 * (1 / 8192 + 663e-4 / 8 * (0.317 + ↑5 * 57e-3 / ↑2)) + 2) (38 * (1 / 8192 + 663e-4 / 8 * (0.317 + ↑5 * 57e-3 / ↑2)))
  have Y := (a.mul (t.c 1194354621178655 (0.0663 / 16))).mul hg
  --> Y : Ap (eta p) (mh (mh (S / 64) 1194354621178655) m) (s / 1024 * (663e-4 / 16) * (s * cf s d * (↑p / 32))) ((57e-3 * (663e-4 / 16) + ((57e-3 + 2 * 1e-9) * 1 + 2 * (663e-4 / 16) + 2) * 1e-9) * 9000 + ((57e-3 + 2 * 1e-9) * 1 + 2 * (663e-4 / 16) + 2) * 3 + 2) (57e-3 * (663e-4 / 16) * 3)
  have O : Ap _ _ _ 260 0.55 := (X.sub Y (by
    --> ⊢ s / 1024 * (663e-4 / 16) * (s * cf s d * (↑p / 32)) ≤ m1 s d * (↑p / 32) * (1 / 8192 + 663e-4 / 8 * (d / 1024 + ↑5 * (s / 1024) / ↑2))
    rw [← sub_nonneg, m1]; have : 0 ≤ s / √(π * s) * exp (-(d / s)) := by positivity
    --> ⊢ 0 ≤ ((d + s / 2) * cf s d + s / √(π * s) * rexp (-(d / s))) * (↑p / 32) * … - s / 1024 * (663e-4 / 16) * (s * cf s d * (↑p / 32))
    generalize s / √(π * s) * exp (-(d / s)) = w at *; push_cast; ring_nf; positivity) ((sub_le_self _ Y.z).trans X.b)).w rfl
  --> O : Ap (eta p) (mh n (35184372088832 + mh 2388709242357311 (D / 64 + 5 * (S / 64) / 2)) - mh (mh (S / 64) 1194354621178655) m) (m1 s d * (↑p / 32) * (1 / 8192 + 663e-4 / 8 * (d / 1024 + ↑5 * (s / 1024) / ↑2)) - s / 1024 * (663e-4 / 16) * (s * cf s d * (↑p / 32))) 260 0.55
  obtain ⟨a, b⟩ := h.base Et0
  --> a : Ap (1 / 288230376151711744) (S / 64) (s / 1024) 2 57e-3
  --> b : Ap (1 / 288230376151711744) (D / 64) (d / 1024) 2 0.317
  have t := Et0
  --> t : Et (1 / 288230376151711744)
  have V : Ap _ _ (evp 0 0.2583 0.01478 0.000972 s d / 262144) 80 0.75 := ((b.mul ((t.c 290819945937449 (0.2583 / 256)).add (b.mul ((t.c 17040179838089198 (0.01478 * 4)).add ((t.c 1147535055337323786 (0.000972 * 4096)).mul (b.add ((a.sm 21).div 2))))))).add
    (a.mul (((t.c 436229918906174 (1.5 * 0.2583 / 256)).add ((t.c 85200899190445991 (0.01478 * 20)).mul (b.add ((a.sm 3).div 4)))).add (((a.sm 4).mul (t.c 7530698800651187351 (0.000972 * 1024 * 26.25))).mul (b.add (a.div 2)))))).w (by unfold evp; push_cast; ring)
  --> V : Ap (1 / 288230376151711744) (mh (D / 64) (290819945937449 + mh (D / 64) (17040179838089198 + mh 1147535055337323786 (D / 64 + 21 * (S / 64) / 2))) + mh (S / 64) (436229918906174 + mh 85200899190445991 (D / 64 + 3 * (S / 64) / 4) + mh (mh (4 * (S / 64)) 7530698800651187351) (D / 64 + S / 64 / 2))) (evp 0 0.2583 1478e-5 972e-6 s d / 262144) 80 0.75
  have p1 : (1:ℝ) ≤ p := mod_cast hp
  obtain ⟨o, O, ho⟩ : ∃ o, Ap (eta p) _ o 260 0.55 ∧ qf s d = o / p * 262144 + evp 0 0.2583 0.01478 0.000972 s d := ⟨_, O, by rw [qf]; congr 1; push_cast; field_simp; /-> ⊢ (m1 s d * 2 + 663e-4 * (m1 s d * (d * 2 + 5 * s) - s ^ 2 * cf s d)) * 32 * 8192 * 8 * 1024 * 16 = (m1 s d * (2 * 8 * 1024 + 663e-4 * (d * 2 + 5 * s) * 8192) * 16 - 663e-4 * 2 * s ^ 2 * cf s d * 8192 * 8) * 262144 -/ ring⟩
  --> o : ℝ;  O : Ap (eta p) … o 260 0.55;  ho : qf s d = o / ↑p * 262144 + evp 0 0.2583 1478e-5 972e-6 s d
  have e := abs_le.1 (div_e O.e p hp)
  --> e : -(260 * eta p / ↑p + 1 / 288230376151711744) ≤ ↑((mh n (35184372088832 + mh 2388709242357311 (D / 64 + 5 * (S / 64) / 2)) - mh (mh (S / 64) 1194354621178655) m) / p) / 288230376151711744 - o / ↑p ∧ ↑((mh n (35184372088832 + mh 2388709242357311 (D / 64 + 5 * (S / 64) / 2)) - mh (mh (S / 64) 1194354621178655) m) / p) / 288230376151711744 - o / ↑p ≤ 260 * eta p / ↑p + 1 / 288230376151711744
  have f := abs_le.1 V.e
  have g : 260 * eta p / p ≤ 260 * (1 + p / 128) / 𝕌 := by rw [div_le_iff₀ (by linarith), eta]; /-> ⊢ 260 * ((1 + ↑p ^ 2 / 128) / 288230376151711744) ≤ 260 * (1 + ↑p / 128) / 288230376151711744 * ↑p -/ linarith
  rw [ho, Numerics.qpol, Nat.cast_add, abs_le]
  refine ⟨⟨?_, ?_⟩, ?_, ?_⟩ <;> linarith only [e.1, e.2, f.1, f.2, g, p1, V.z, V.b, div_nonneg O.z p.cast_nonneg, div_le_self O.z p1, O.b]

lemma In.ker (h : In S D s d) : ∃ p n : ℕ, 0 < p ∧ s * (p / 32) ^ 2 ≤ 1.001 ∧ (∀ u, kc S D u = mh n (p * u)) ∧ Ap (eta p) n (cf s d / (p / 32)) 5000 2.3 ∧
    |kq S D / 𝕌 * 262144 - qf s d| ≤ 3.2e-10 * (1 + p / 32) ∧ 0 ≤ qf s d ∧ qf s d ≤ 1.3 * 262144 := by
  have a := abs_le.1 h.S; have b := abs_le.1 h.D
  --> a : -1.02 ≤ ↑S - s * 18014398509481984 ∧ ↑S - s * 18014398509481984 ≤ 1.02
  --> b : -60 ≤ ↑D - d * 18014398509481984 ∧ ↑D - d * 18014398509481984 ≤ 60
  have s0 : 0 < s := by linarith [h.s0]
  have d0 := h.d0
  --> d0 : 0 ≤ d
  have S0 : 1073741824 ≤ S := by rify; /-> ⊢ 1073741824 ≤ ↑S -/ linarith [a.1, h.s0]
  by_cases c : D / 32 < S
  --> c : D / 32 < S
  · obtain ⟨p0, p1, p2⟩ := pw_b S0 (by rify; /-> ⊢ ↑S < 18446744073709551616 -/ linarith [a.2, h.s1])
    --> p0 : 0 < pw S;  p1 : pw S ≤ 65536
    --> p2 : 72057594037927936 ≤ S * (pw S * pw S) / 64 ∧ S * (pw S * pw S) / 64 < 288230376151711744
    simp only [kc, kq, if_pos c]
    --> ⊢ ∃ p n, 0 < p ∧ s * (↑p / 32) ^ 2 ≤ 1.001 ∧ (∀ (u : ℕ), mh (cnear S D (pw S)) (pw S * u) = mh n (p * u)) ∧ … ∧ |↑(qnear S D (pw S)) / 288230376151711744 * 262144 - qf s d| ≤ 32e-11 * (1 + ↑p / 32) ∧ 0 ≤ qf s d ∧ qf s d ≤ 1.3 * 262144
    generalize pw S = p at *
    --> p : ℕ;  p0 : 0 < p;  p1 : p ≤ 65536
    --> p2 : 72057594037927936 ≤ S * (p * p) / 64 ∧ S * (p * p) / 64 < 288230376151711744
    --> ⊢ ∃ p_1 n, 0 < p_1 ∧ s * (↑p_1 / 32) ^ 2 ≤ 1.001 ∧ (∀ (u : ℕ), mh (cnear S D p) (p * u) = mh n (p_1 * u)) ∧ Ap (eta p_1) n (cf s d / (↑p_1 / 32)) 5000 2.3 ∧ |↑(qnear S D p) / 288230376151711744 * 262144 - qf s d| ≤ 32e-11 * (1 + ↑p_1 / 32) ∧ 0 ≤ qf s d ∧ qf s d ≤ 1.3 * 262144
    have ds : d ≤ 32.001 * s := by
      have : D ≤ 32 * S := by omega
      rify at this; /-> this : ↑D ≤ 32 * ↑S -/ linarith [a.2, b.1, h.s0]
    have X := (nrm p1 h.S s0.le (by norm_num)).1
    --> X : Ap (eta p) (S * (p * p) / 64) (s * (↑p / 32) ^ 2) (2 * 1.02) (s * (↑p / 32) ^ 2)
    obtain ⟨-, x1, Y⟩ := X.rsq p2 (by norm_num)
    --> x1 : s * (↑p / 32) ^ 2 ≤ 1.001
    --> Y : Ap (eta p) (rsq (S * (p * p) / 64)) (1 / √(s * (↑p / 32) ^ 2)) (4.1 * (2 * 1.02) + 25) 2.001
    have t := X.t
    --> t : Et (eta p)
    have P0 : (0:ℝ) < p / 32 := by positivity
    rw [sqrt_mul s0.le, sqrt_sq P0.le] at Y
    --> Y : Ap (eta p) (rsq (S * (p * p) / 64)) (1 / (√s * (↑p / 32))) (4.1 * (2 * 1.02) + 25) 2.001
    have Z := (nrm p1 h.D d0 (by norm_num)).2.bd (C := 32.04) (by linarith [mul_le_mul_of_nonneg_right ds (sq_nonneg ((p:ℝ) / 32))])
    --> Z : Ap (eta p) (D / 64 * (p * p)) (d * (↑p / 32) ^ 2) (2 * 60 + 128) 32.04
    have ss := sq_sqrt s0.le
    --> ss : √s ^ 2 = s
    have T : Ap _ _ (d / s) 5400 200 := (Z.mul (Y.mul Y)).w (by field_simp; /-> ⊢ d * s = d * √s ^ 2 -/ rw [ss])
    --> T : Ap (eta p) (mh (D / 64 * (p * p)) (mh (rsq (S * (p * p) / 64)) (rsq (S * (p * p) / 64)))) (d / s) 5400 200
    replace T := T.bd ((div_le_iff₀ s0).2 ds)
    --> T : Ap (eta p) (mh (D / 64 * (p * p)) (mh (rsq (S * (p * p) / 64)) (rsq (S * (p * p) / 64)))) (d / s) 5400 32.001
    obtain ⟨k, hk⟩ : ∃ k, mh (D / 64 * (p * p)) (mh (rsq (S * (p * p) / 64)) (rsq (S * (p * p) / 64))) = k := ⟨_, rfl⟩
    rw [hk] at T
    --> T : Ap (eta p) k (d / s) 5400 32.001
    have k1 : k / 𝕌 ≤ 32.02 := by linarith [T.cl.2, T.b]
    obtain ⟨F, E⟩ := t.f0 k1
    --> F : Ap (eta p) (f0 k) (F0 (↑k / 288230376151711744)) 90 1
    --> E : Ap (eta p) (ex k) (rexp (-(↑k / 288230376151711744))) 90 1
    have K : Ap (eta p) k (k / 𝕌) 0 32.02 := ⟨t, by simp, by positivity, k1⟩
    have fb := F0_b T.z
    --> fb : 0 ≤ F0 (d / s) ∧ F0 (d / s) ≤ 1
    have F' : Ap _ _ (F0 (d / s)) 1900 1 := F.to (g := 1800) (by linarith [F0_l K.z T.z, T.e]) fb.1 fb.2 (by norm_num)
    --> F' : Ap (eta p) (f0 k) (F0 (d / s)) 1900 1
    have G : Ap _ _ (G0 (k / 𝕌)) 3000 34 := (((K.add (t.c 144115188075855872 (1 / 2))).mul F).add (E.div 2)).w (by simp [G0])
    --> G : Ap (eta p) (mh (k + 144115188075855872) (f0 k) + ex k / 2) (G0 (↑k / 288230376151711744)) 3000 34
    have G' : Ap _ _ (G0 (d / s)) 5700 33.1 := G.to (g := 2700) (by linarith [G0_l K.z T.z, T.e]) (by have := fb.1; unfold G0; /-> this : 0 ≤ F0 (d / s)  ⊢ 0 ≤ (d / s + 1 / 2) * F0 (d / s) + rexp (-(d / s)) / 2 -/ positivity)
      (by unfold G0; nlinarith only [fb.1, fb.2, T.z, T.b, exp_le_one_iff.2 (neg_nonpos.2 T.z)]) (by norm_num)
    --> G' : Ap (eta p) (mh (k + 144115188075855872) (f0 k) + ex k / 2) (G0 (d / s)) 5700 33.1
    have R : Ap _ _ (2 / √π * (√s * (p / 32))) 55 3 := ((Y.mul t.two).mul (X.bd x1)).w (by field_simp; rw [ss])
    --> R : Ap (eta p) (mh (mh (rsq (S * (p * p) / 64)) 325233151773694788) (S * (p * p) / 64)) (2 / √π * (√s * (↑p / 32))) 55 3
    replace R := R.bd (mul_le_mul t.two.b (show _ ≤ (1.001:ℝ) from le_of_sq_le_sq (by rw [mul_pow, ss]; linarith) (by norm_num)) (by positivity) (by norm_num))
    --> R : Ap (eta p) … (2 / √π * (√s * (↑p / 32))) 55 (1.129 * 1.001)
    subst hk
    --> T : Ap (eta p) (mh (D / 64 * (p * p)) (mh (rsq (S * (p * p) / 64)) (rsq (S * (p * p) / 64)))) (d / s) 5400 32.001
    --> k1 : ↑(mh (D / 64 * (p * p)) (mh (rsq (S * (p * p) / 64)) (rsq (S * (p * p) / 64)))) / 288230376151711744 ≤ 32.02
    --> F : Ap (eta p) (f0 (mh (D / 64 * (p * p)) (mh (rsq (S * (p * p) / 64)) (rsq (S * (p * p) / 64))))) (F0 (↑(mh (D / 64 * (p * p)) (mh (rsq (S * (p * p) / 64)) (rsq (S * (p * p) / 64)))) / 288230376151711744)) 90 1
    --> E : Ap (eta p) (ex (mh (D / 64 * (p * p)) (mh (rsq (S * (p * p) / 64)) (rsq (S * (p * p) / 64))))) (rexp (-(↑(mh (D / 64 * (p * p)) (mh (rsq (S * (p * p) / 64)) (rsq (S * (p * p) / 64)))) / 288230376151711744))) 90 1
    --> K : Ap (eta p) (mh (D / 64 * (p * p)) (mh (rsq (S * (p * p) / 64)) (rsq (S * (p * p) / 64)))) (↑(mh (D / 64 * (p * p)) (mh (rsq (S * (p * p) / 64)) (rsq (S * (p * p) / 64)))) / 288230376151711744) 0 32.02
    --> F' : Ap (eta p) (f0 (mh (D / 64 * (p * p)) (mh (rsq (S * (p * p) / 64)) (rsq (S * (p * p) / 64))))) (F0 (d / s)) 1900 1
    --> G : Ap (eta p) (mh (mh (D / 64 * (p * p)) (mh (rsq (S * (p * p) / 64)) (rsq (S * (p * p) / 64))) + 144115188075855872) (f0 (mh (D / 64 * (p * p)) (mh (rsq (S * (p * p) / 64)) (rsq (S * (p * p) / 64))))) + ex (mh (D / 64 * (p * p)) (mh (rsq (S * (p * p) / 64)) (rsq (S * (p * p) / 64)))) / 2) (G0 (↑(mh (D / 64 * (p * p)) (mh (rsq (S * (p * p) / 64)) (rsq (S * (p * p) / 64)))) / 288230376151711744)) 3000 34
    --> G' : Ap (eta p) (mh (mh (D / 64 * (p * p)) (mh (rsq (S * (p * p) / 64)) (rsq (S * (p * p) / 64))) + 144115188075855872) (f0 (mh (D / 64 * (p * p)) (mh (rsq (S * (p * p) / 64)) (rsq (S * (p * p) / 64))))) + ex (mh (D / 64 * (p * p)) (mh (rsq (S * (p * p) / 64)) (rsq (S * (p * p) / 64)))) / 2) (G0 (d / s)) 5700 33.1
    refine ⟨p, cnear S D p, p0, x1, fun _ => rfl, ((Y.mul t.two).mul F').w ?_, h.qpol p0 ((R.mul G').w ?_) ((R.mul F').w ?_)⟩
    --> ⊢ 1 / (√s * (↑p / 32)) * (2 / √π) * F0 (d / s) = cf s d / (↑p / 32)
    all_goals simp only [m1, cf, G0, sqrt_mul pi_pos.le]; field_simp
    --> ⊢ √s ^ 2 * ((2 * d + s) * F0 (d / s) + s * rexp (-(d / s))) = s * ((2 * d + s) * F0 (d / s) + s * rexp (-(d / s)))
    all_goals rw [ss]; try ring
  --> c : ¬D / 32 < S
  · obtain ⟨p0, p1, p2⟩ := pw_b (t := D) (by omega) (by rify; /-> ⊢ ↑D < 18446744073709551616 -/ linarith [b.2, h.d1])
    --> p0 : 0 < pw D;  p1 : pw D ≤ 65536
    --> p2 : 72057594037927936 ≤ D * (pw D * pw D) / 64 ∧ D * (pw D * pw D) / 64 < 288230376151711744
    simp only [kc, kq, if_neg c]
    --> ⊢ ∃ p n, 0 < p ∧ s * (↑p / 32) ^ 2 ≤ 1.001 ∧ (∀ (u : ℕ), mh (rsq (D * (pw D * pw D) / 64)) (pw D * u) = mh n (p * u)) ∧ … ∧ |↑(qfar S D (pw D)) / 288230376151711744 * 262144 - qf s d| ≤ 32e-11 * (1 + ↑p / 32) ∧ 0 ≤ qf s d ∧ qf s d ≤ 1.3 * 262144
    generalize pw D = p at *
    --> p : ℕ;  p0 : 0 < p;  p1 : p ≤ 65536
    --> p2 : 72057594037927936 ≤ D * (p * p) / 64 ∧ D * (p * p) / 64 < 288230376151711744
    --> ⊢ ∃ p_1 n, 0 < p_1 ∧ s * (↑p_1 / 32) ^ 2 ≤ 1.001 ∧ (∀ (u : ℕ), mh (rsq (D * (p * p) / 64)) (p * u) = mh n (p_1 * u)) ∧ Ap (eta p_1) n (cf s d / (↑p_1 / 32)) 5000 2.3 ∧ |↑(qfar S D p) / 288230376151711744 * 262144 - qf s d| ≤ 32e-11 * (1 + ↑p_1 / 32) ∧ 0 ≤ qf s d ∧ qf s d ≤ 1.3 * 262144
    have ds : 31.9 * s ≤ d := by
      have : 32 * S ≤ D := by omega
      rify at this; /-> this : 32 * ↑S ≤ ↑D -/ linarith [a.1, b.2, h.s0]
    have d1 : 0 < d := by linarith
    have X := (nrm p1 h.D d0 (by norm_num)).1
    --> X : Ap (eta p) (D * (p * p) / 64) (d * (↑p / 32) ^ 2) (2 * 60) (d * (↑p / 32) ^ 2)
    obtain ⟨-, x1, Y⟩ := X.rsq p2 (by norm_num)
    --> x1 : d * (↑p / 32) ^ 2 ≤ 1.001
    --> Y : Ap (eta p) (rsq (D * (p * p) / 64)) (1 / √(d * (↑p / 32) ^ 2)) (4.1 * (2 * 60) + 25) 2.001
    have t := X.t
    --> t : Et (eta p)
    have P0 : (0:ℝ) < p / 32 := by positivity
    rw [sqrt_mul d0, sqrt_sq P0.le] at Y
    --> Y : Ap (eta p) (rsq (D * (p * p) / 64)) (1 / (√d * (↑p / 32))) (4.1 * (2 * 60) + 25) 2.001
    have Z := (nrm p1 h.S s0.le (by norm_num)).1.bd (C := 0.04) (by linarith [mul_le_mul_of_nonneg_right ds (sq_nonneg ((p:ℝ) / 32))])
    --> Z : Ap (eta p) (S * (p * p) / 64) (s * (↑p / 32) ^ 2) (2 * 1.02) 4e-2
    obtain ⟨u, v, u0, u1, v0, v1, hc, he⟩ := far_b s0 ds
    --> u v : ℝ;  u0 : 0 ≤ u;  u1 : u ≤ 3e-15;  v0 : 0 ≤ v;  v1 : v ≤ 15e-16;  hc : cf s d = (1 - u) / √d
    --> he : s / √(π * s) * rexp (-(d / s)) = v * √d
    have K : ∀ {n x w y}, Ap (eta p) n x 1000 2.1 → 0 ≤ w → w ≤ 2.1 → y = x * (1 - u) + v * w → Ap (eta p) n y 5000 2.3 := by
      rintro n x w y A w0 w1 rfl
      --> n : ℕ;  x w : ℝ;  A : Ap (eta p) n x 1000 2.1;  w0 : 0 ≤ w;  w1 : w ≤ 2.1
      --> ⊢ Ap (eta p) n (x * (1 - u) + v * w) 5000 2.3
      have a1 := mul_nonneg A.z u0; have a2 := mul_nonneg v0 w0
      --> a1 : 0 ≤ x * u;  a2 : 0 ≤ v * w
      have a3 := mul_le_mul_of_nonneg_left u1 A.z; have a4 := mul_le_mul_of_nonneg_right v1 w0
      --> a3 : x * u ≤ x * 3e-15;  a4 : v * w ≤ 15e-16 * w
      exact A.to (g := 2000) (by rw [abs_le]; constructor <;> linarith [t.1, A.b]) (by linarith [A.z]) (by linarith [A.b]) (by norm_num)
    have M := Y.mul (X.bd x1)
    --> M : Ap (eta p) (mh (rsq (D * (p * p) / 64)) (D * (p * p) / 64)) (1 / (√d * (↑p / 32)) * (d * (↑p / 32) ^ 2)) ((2.001 + (4.1 * (2 * 60) + 25) * 1e-9) * (2 * 60) + (4.1 * (2 * 60) + 25) * 1.001 + 2) (2.001 * 1.001)
    refine ⟨p, _, p0, by linarith [Z.b], fun _ => rfl, K (Y.w rfl) le_rfl (by norm_num) ?_, h.qpol p0
      ((K ((M.add ((Y.mul Z).div 2)).w rfl) M.z (M.b.trans (by norm_num)) ?_).w rfl) ((K ((Y.mul Z).w rfl) le_rfl (by norm_num) ?_).w rfl)⟩
    --> ⊢ cf s d / (↑p / 32) = 1 / (√d * (↑p / 32)) * (1 - u) + v * 0
    · rw [hc]; field_simp; /-> ⊢ (1 - u) * 32 = (1 - u) * 32 + √d * ↑p * v * 0 -/ ring
    --> ⊢ m1 s d * (↑p / 32) = (1 / (√d * (↑p / 32)) * (d * (↑p / 32) ^ 2) + 1 / (√d * (↑p / 32)) * (s * (↑p / 32) ^ 2) / ↑2) * (1 - u) + v * (1 / (√d * (↑p / 32)) * (d * (↑p / 32) ^ 2))
    · rw [m1, hc, he]; push_cast; field_simp; rw [sq_sqrt d0]; /-> ⊢ (d * 2 + s) * (1 - u) + 2 * d * v = (d * 2 + s) * (1 - u) + d * 2 * v -/ ring
    --> ⊢ s * cf s d * (↑p / 32) = 1 / (√d * (↑p / 32)) * (s * (↑p / 32) ^ 2) * (1 - u) + v * 0
    · rw [hc]; field_simp; /-> ⊢ s * (1 - u) * ↑p = s * (1 - u) * ↑p + √d * 32 * v * 0 -/ ring
end

end Fk
end

open MeasureTheory
noncomputable section
namespace Fk
open Finset Real
open Numerics hiding nn cf erf

local notation "𝕌" => (288230376151711744 : ℝ)
lemma sc {M : Type} [AddCommMonoid M] {n : ℕ} {f g : ℕ → M} (h : ∀ i < n, f i = g i) : ∑ i ∈ range n, f i = ∑ i ∈ range n, g i :=
  sum_congr rfl fun i hi => h i (mem_range.1 hi)
lemma sle {n : ℕ} {f g : ℕ → ℝ} (h : ∀ i < n, f i ≤ g i) : ∑ i ∈ range n, f i ≤ ∑ i ∈ range n, g i :=
  sum_le_sum fun i hi => h i (mem_range.1 hi)
lemma sab {n : ℕ} {f g e : ℕ → ℝ} (h : ∀ i < n, |f i - g i| ≤ e i) : |∑ i ∈ range n, f i - ∑ i ∈ range n, g i| ≤ ∑ i ∈ range n, e i := by
  rw [← sum_sub_distrib]; exact (abs_sum_le_sum_abs _ _).trans (sle h)
lemma mab {x y e : ℝ} (c : ℝ) (h : |x - y| ≤ e) : |c * x - c * y| ≤ |c| * e := by rw [← mul_sub, abs_mul]; gcongr
syntax "sring" : tactic
macro_rules | `(tactic| sring) => `(tactic| first | ring1 | (refine Finset.sum_congr rfl fun _ _ => ?_; sring))

lemma nn_eq : Numerics.nn = nn := rfl
lemma erf_eq : Numerics.erf = erf := rfl
lemma cf_eq {s} (hs : 0 < s) (d) : Numerics.cf s d = cf s d := by
  unfold Numerics.cf; split_ifs with h
  --> h : d < 1e-20  ⊢ 2 / √(π * s) * boys 0 (d / s) = cf s d
  · rw [boys0, cf]
  --> h : ¬d < 1e-20  ⊢ Numerics.erf √(d / s) / √d = cf s d
  have d0 : 0 < d := by linarith
  have := intervalIntegral.mul_integral_comp_mul_left (a := 0) (b := 1) (f := fun t => exp (-t ^ 2)) (c := √(d / s))
  --> this : √(d / s) * ∫ (x : ℝ) in 0..1, rexp (-(√(d / s) * x) ^ 2) = ∫ (x : ℝ) in √(d / s) * 0..√(d / s) * 1, rexp (-x ^ 2)
  simp only [mul_pow, sq_sqrt (div_pos d0 hs).le, mul_zero, mul_one, ← neg_mul, ← F0.eq_1] at this
  --> this : √(d / s) * F0 (d / s) = ∫ (x : ℝ) in 0..√(d / s), rexp (-x ^ 2)
  rw [Numerics.erf, ← this, cf, sqrt_div d0.le, sqrt_mul pi_pos.le]; /-> ⊢ 2 / √π * (√d / √s * F0 (d / s)) / √d = 2 / (√π * √s) * F0 (d / s) -/ field_simp
def pv (p : ℕ) : Space := v3 (po p 0) (po p 1) (po p 2)
def cv (p q : ℕ) : Space := v3 (cp p q 0) (cp p q 1) (cp p q 2)
def rv (A : ℕ) : Space := v3 (RR A 0) (RR A 1) (RR A 2)
def chi (p : ℕ) : SS := nu p • GS (Numerics.sg p) (pv p)
lemma v3_d (a b c x y z) : ‖v3 a b c - v3 x y z‖ ^ 2 = n3 (a - x) (b - y) (c - z) := by rw [nsq]; /-> ⊢ (v3 a b c - v3 x y z).ofLp 0 ^ 2 + (v3 a b c - v3 x y z).ofLp 1 ^ 2 + (v3 a b c - v3 x y z).ofLp 2 ^ 2 = n3 (a - x) (b - y) (c - z) -/ simp [n3, sq]
def Kf (m : ℕ) (s d : ℝ) : ℝ := if m = 0 then cf s d else qf s d
def ERI (m p q r t : ℕ) : ℝ := ov p q * ov r t * Kf m (cs p q + cs r t) (‖cv p q - cv r t‖ ^ 2)
def zz (m : ℕ) : ℝ := if m = 0 then 1 / 64 else 1 / 2
def ee (m : ℕ) : ℝ := if m = 0 then 2e-13 else 4e-10
def wm (m p q : ℕ) : ℝ := if m = 0 then wg p q else wg p q + 0.85 * ov p q
def LL (m : ℕ) : ℝ := if m = 0 then 1.01 else 262144
def WK (m p q r t : ℕ) : ℕ := wk m (CH (ix p q + 0)) (CH (ix p q + 1)) (CH (ix p q + 2)) (CH (ix p q + 3)) (CH (ix p q + 5)) (ix r t)
lemma nuc_eq : nuclei = (List.range 6).map fun A => (ZZ A, rv A) := by
  simp [nuclei, List.range_succ, ZZ]
  --> ⊢ !₂[-0.214, 31e-3, -7.156] = rv 0 ∧ !₂[0.408, 1.023, -0.999] = rv 1 ∧ !₂[-2e-2, -3.477, 3.231] = rv 2 ∧ !₂[-0.201, 2.384, 5.316] = rv 3 ∧ !₂[52e-3, -18e-3, 2.805] = rv 4 ∧ !₂[3e-2, 0.135, -3.982] = rv 5
  refine ⟨?_, ?_, ?_, ?_, ?_, ?_⟩ <;> apply ext3 <;> simp [rv, RR]
lemma UN_eq (x) : UN x = -∑ A ∈ range 6, ZZ A * (1 / ‖x - rv A‖) := by
  simp [UN, nuc_eq, List.range_succ, sum_range_succ]; /-> ⊢ -(ZZ 5 / ‖x - rv 5‖) + -(ZZ 4 / ‖x - rv 4‖) + -(ZZ 3 / ‖x - rv 3‖) + -(ZZ 2 / ‖x - rv 2‖) + -(ZZ 1 / ‖x - rv 1‖) + -(ZZ 0 / ‖x - rv 0‖) = -(ZZ 5 * ‖x - rv 5‖⁻¹) + (-(ZZ 4 * ‖x - rv 4‖⁻¹) + (-(ZZ 3 * ‖x - rv 3‖⁻¹) + (-(ZZ 2 * ‖x - rv 2‖⁻¹) + (-(ZZ 1 * ‖x - rv 1‖⁻¹) + -(ZZ 0 * ‖x - rv 0‖⁻¹))))) -/ ring
lemma enn_eq : nuclearRepulsion nuclei = enn := by
  simp only [enn, ← v3_d, ← rv.eq_1, sqrt_sq (norm_nonneg _)]
  --> ⊢ nuclearRepulsion nuclei = ∑ x ∈ range 6, ∑ x_1 ∈ range x, ZZ x * ZZ x_1 / ‖rv x_1 - rv x‖
  simp [nuclearRepulsion, nuc_eq, List.range_succ, sum_range_succ]; ring
lemma sqd_e {a b : ℕ} {x y : ℝ} (h : |a - (x + 16) * 72057594037927936| ≤ 0.51) (k : |b - (y + 16) * 72057594037927936| ≤ 0.51) (l : (x - y) ^ 2 ≤ 784) :
    |sqd a b - (x - y) ^ 2 * 18014398509481984| ≤ 20 := by
  have e : |((max a b - min a b : ℕ) : ℝ) / 𝕌 - abs ((x - y) / 4)| ≤ 1.02 / 𝕌 := by
    rw [Nat.cast_sub min_le_max, Nat.cast_max, Nat.cast_min, max_sub_min_eq_abs', show |(a:ℝ) - b| / 𝕌 = |(a - b) / 𝕌| by simp [abs_div]]
    --> ⊢ ||(↑a - ↑b) / 288230376151711744| - |(x - y) / 4|| ≤ 1.02 / 288230376151711744
    refine (abs_abs_sub_abs_le_abs_sub _ _).trans ?_
    --> ⊢ |(↑a - ↑b) / 288230376151711744 - (x - y) / 4| ≤ 1.02 / 288230376151711744
    rw [abs_le] at *; /-> h : -0.51 ≤ ↑a - (x + 16) * 72057594037927936 ∧ ↑a - (x + 16) * 72057594037927936 ≤ 0.51;  k : -0.51 ≤ ↑b - (y + 16) * 72057594037927936 ∧ ↑b - (y + 16) * 72057594037927936 ≤ 0.51  ⊢ -(1.02 / 288230376151711744) ≤ … ∧ (↑a - ↑b) / 288230376151711744 - (x - y) / 4 ≤ 1.02 / 288230376151711744 -/ constructor <;> linarith [h.1, h.2, k.1, k.2]
  have B : |abs ((x - y) / 4)| ≤ 7 := by rw [abs_abs]; /-> ⊢ |(x - y) / 4| ≤ 7 -/ exact abs_le_of_sq_le_sq (by linarith) (by simp)
  have := abs_le.1 (mh_e e e B B)
  rw [abs_mul_abs_self] at this
  simp only [sqd]; rw [abs_le]; /-> ⊢ -20 ≤ ↑(mh (max a b - min a b) (max a b - min a b)) - (x - y) ^ 2 * 18014398509481984 ∧ ↑(mh (max a b - min a b) (max a b - min a b)) - (x - y) ^ 2 * 18014398509481984 ≤ 20 -/ constructor <;> linarith [this.1, this.2]

variable [FA : FA_] {p q r t m : ℕ}
lemma bp (h : p < nb) : p < np := h.trans_le FA.prim.1
lemma bq (h : p < nb) : p < np + 1 := Nat.lt_succ_of_lt (bp h)
lemma sgp (h : p < np) : 0 < Numerics.sg p := (FA.prim.2 p h).1
lemma csp (h : p < np) (q) : 0 < cs p q := by unfold cs; split_ifs with k; /-> k : q < np  ⊢ 0 < Numerics.sg p * Numerics.sg q / (Numerics.sg p + Numerics.sg q) -/ exacts [ps_pos (sgp h) (sgp k), sgp h]
lemma ovp (h : p < np) (q) : 0 ≤ ov p q := by unfold ov; split_ifs with k; /-> k : q < np  ⊢ 0 ≤ nu p * nu q * Numerics.nn (Numerics.sg p + Numerics.sg q) (dq p q) -/ exacts [mul_nonneg (mul_pos (FA.prim.2 p h).2 (FA.prim.2 q k).2).le (nn_nn _ _), zero_le_one]
lemma wgp (h : p < np) (q) : 0 ≤ wg p q := mul_nonneg (ovp h q) (by positivity)
lemma up1 (p) : 1 ≤ up p := le_sqrt_of_sq_le (le_add_of_le_of_nonneg (by norm_num) (by positivity))
lemma up0 (p) : 0 ≤ up p := sqrt_nonneg _
lemma chi_ap (h : p < np) (x) : chi p x = nu p * NG (Numerics.sg p) (pv p) x := by simp [chi, GS_ap (sgp h)]
lemma chi_mul (h : p < np) (k : q < np) (x) : chi p x * chi q x = ov p q * NG (cs p q) (cv p q) x := by
  rw [chi_ap h, chi_ap k, mul_mul_mul_comm, NG_mul (sgp h) (sgp k), ← mul_assoc, pv, pv, v3_d, ov, cs, if_pos k, if_pos k]
  --> ⊢ nu p * nu q * nn (Numerics.sg p + Numerics.sg q) (n3 (po p 0 - po q 0) (po p 1 - po q 1) (po p 2 - po q 2)) * NG (ps (Numerics.sg p) (Numerics.sg q)) (pc (Numerics.sg p) (Numerics.sg q) (v3 (po p 0) (po p 1) (po p 2)) (v3 (po q 0) (po q 1) (po q 2))) x = nu p * nu q * Numerics.nn (Numerics.sg p + Numerics.sg q) (dq p q) * NG (Numerics.sg p * Numerics.sg q / (Numerics.sg p + Numerics.sg q)) (cv p q) x
  congr 2; /-> ⊢ pc (Numerics.sg p) (Numerics.sg q) (v3 (po p 0) (po p 1) (po p 2)) (v3 (po q 0) (po q 1) (po q 2)) = cv p q -/ apply ext3 <;> simp [pc, cv, cp, k] <;> ring
lemma chi_S (h : p < np) (k : q < np) : SB (chi p) (chi q) = ov p q := by
  simp only [SB, chi_mul h k, integral_const_mul, (NG_hi (csp h q) _).2, mul_one]
lemma chi_T (h : p < np) (k : q < np) : TB (chi p) (chi q) = kin p q := by
  simp only [chi, bTB.smull, bTB.smulr, TB_GS (sgp h) (sgp k), pv, v3_d, kin, ov, if_pos k, dq, nn_eq]; ring
lemma chi_V (h : p < np) (k : q < np) : PB UN (chi p) (chi q) = -vnuc p q := by
  refine (((HI.sum (range 6) fun A _ => (((cf_hi (csp h q) (cv p q - rv A)).shift (rv A)).smul (ov p q)).smul (ZZ A)).smul (-1)).cg (fun x => ?_) ?_).2
  --> x : Space
  --> ⊢ (chi p) x * (chi q) x * UN x = -1 * ∑ i ∈ range 6, ZZ i * (ov p q * (NG (cs p q) (cv p q - rv i) (x - rv i) * (1 / ‖x - rv i‖)))
  · simp only [chi_mul h k, UN_eq, NG, sub_sub_sub_cancel_right, mul_neg, mul_sum, ← sum_neg_distrib]; /-> ⊢ ∑ x_1 ∈ range 6, -(ov p q * nn (cs p q) (‖x - cv p q‖ ^ 2) * (ZZ x_1 * (1 / ‖x - rv x_1‖))) = ∑ i ∈ range 6, -1 * (ZZ i * (ov p q * (nn (cs p q) (‖x - cv p q‖ ^ 2) * (1 / ‖x - rv i‖)))) -/ sring
  --> ⊢ -vnuc p q = -1 * ∑ i ∈ range 6, ZZ i * (ov p q * cf (cs p q) (‖cv p q - rv i‖ ^ 2))
  · simp only [cv, rv, v3_d, neg_one_mul, vnuc, dn, cf_eq (csp h q)]
lemma chi_E (h : p < np) (k : q < np) (h' : r < np) (k' : t < np) : ER CK (chi p) (chi q) (chi r) (chi t) = ERI 0 p q r t :=
  (((NG_two (csp h q) (csp h' t) (cv p q) (cv r t) (k := CK) CK_pt.m (cf_hi (add_pos (csp h q) (csp h' t)) _)).smul (ov p q * ov r t)).cg
    (fun x => by simp only [chi_mul h k, chi_mul h' k']; ring) rfl).2

lemma kk_e (m) (h : p < nb) (k : q < np + 1) (h' : r < nb) (k' : t < np) : ∃ (n : ℕ) (l v δ : ℝ), WK m p q r t = mh (CH (ix r t + 4)) n ∧ lam m p q = l / 𝕌 ∧ 0 ≤ l ∧ l ≤ LL m * wm m p q ∧
    ERI m p q r t = l * (ov r t * v) ∧ 0 ≤ v ∧ v ≤ 2.4 ∧ |n / 𝕌 - v| ≤ δ ∧ δ ≤ 1 ∧ l * (ov r t * δ) ≤ ee m * wm m p q * wm m r t := by
  obtain ⟨-, a1, a2, a3, a⟩ := FA.ch p h q k
  --> a1 : 1e-7 ≤ cs p q;  a2 : cs p q ≤ 29;  a3 : n3 (cp p q 0) (cp p q 1) (cp p q 2) ≤ 81
  --> a : ∀ k < 7, |↑(CH (ix p q + k)) - chr p q k| ≤ 0.51
  obtain ⟨-, b1, b2, b3, b⟩ := FA.ch r h' t (by omega)
  --> b1 : 1e-7 ≤ cs r t;  b2 : cs r t ≤ 29;  b3 : n3 (cp r t 0) (cp r t 1) (cp r t 2) ≤ 81
  --> b : ∀ k < 7, |↑(CH (ix r t + k)) - chr r t k| ≤ 0.51
  have D : ‖cv p q - cv r t‖ ^ 2 ≤ 324 := by
    simp only [cv, v3_d, n3] at a3 b3 ⊢; /-> a3 : cp p q 0 * cp p q 0 + cp p q 1 * cp p q 1 + cp p q 2 * cp p q 2 ≤ 81;  b3 : cp r t 0 * cp r t 0 + cp r t 1 * cp r t 1 + cp r t 2 * cp r t 2 ≤ 81  ⊢ (cp p q 0 - cp r t 0) * (cp p q 0 - cp r t 0) + (cp p q 1 - cp r t 1) * (cp p q 1 - cp r t 1) + (cp p q 2 - cp r t 2) * (cp p q 2 - cp r t 2) ≤ 324 -/ linarith [sq_nonneg (cp p q 0 + cp r t 0), sq_nonneg (cp p q 1 + cp r t 1), sq_nonneg (cp p q 2 + cp r t 2)]
  have I : In (CH (ix p q + 3) + CH (ix r t + 3)) (sqd (CH (ix p q + 0)) (CH (ix r t + 0)) + sqd (CH (ix p q + 1)) (CH (ix r t + 1)) + sqd (CH (ix p q + 2)) (CH (ix r t + 2)))
      (cs p q + cs r t) (‖cv p q - cv r t‖ ^ 2) := by
    refine ⟨?_, ?_, by linarith, by linarith, sq_nonneg _, D⟩
    --> ⊢ |↑(CH (ix p q + 3) + CH (ix r t + 3)) - (cs p q + cs r t) * 18014398509481984| ≤ 1.02
    · have a := abs_le.1 (a 3 (by simp)); have b := abs_le.1 (b 3 (by simp))
      --> a : -0.51 ≤ ↑(CH (ix p q + 3)) - chr p q 3 ∧ ↑(CH (ix p q + 3)) - chr p q 3 ≤ 0.51
      --> b : -0.51 ≤ ↑(CH (ix r t + 3)) - chr r t 3 ∧ ↑(CH (ix r t + 3)) - chr r t 3 ≤ 0.51
      simp only [chr, lt_self_iff_false, if_false, if_true] at a b; push_cast; rw [abs_le]; /-> a : -0.51 ≤ ↑(CH (ix p q + 3)) - cs p q * 18014398509481984 ∧ ↑(CH (ix p q + 3)) - cs p q * 18014398509481984 ≤ 0.51;  b : -0.51 ≤ ↑(CH (ix r t + 3)) - cs r t * 18014398509481984 ∧ ↑(CH (ix r t + 3)) - cs r t * 18014398509481984 ≤ 0.51  ⊢ -1.02 ≤ ↑(CH (ix p q + 3)) + ↑(CH (ix r t + 3)) - … ∧ ↑(CH (ix p q + 3)) + ↑(CH (ix r t + 3)) - (cs p q + cs r t) * 18014398509481984 ≤ 1.02 -/ constructor <;> linarith [a.1, a.2, b.1, b.2]
    --> ⊢ |↑… - ‖cv p q - cv r t‖ ^ 2 * 18014398509481984| ≤ 60
    · simp only [cv, v3_d, n3] at D ⊢
      --> D : (cp p q 0 - cp r t 0) * (cp p q 0 - cp r t 0) + (cp p q 1 - cp r t 1) * (cp p q 1 - cp r t 1) + (cp p q 2 - cp r t 2) * (cp p q 2 - cp r t 2) ≤ 324
      --> ⊢ |… - ((cp p q 0 - cp r t 0) * (cp p q 0 - cp r t 0) + (cp p q 1 - cp r t 1) * (cp p q 1 - cp r t 1) + (cp p q 2 - cp r t 2) * (cp p q 2 - cp r t 2)) * 18014398509481984| ≤ 60
      have s := fun i => sq_nonneg (cp p q i - cp r t i)
      --> s : ∀ (i : ℕ), 0 ≤ (cp p q i - cp r t i) ^ 2
      have x := abs_le.1 (sqd_e (x := cp p q 0) (y := cp r t 0) (a 0 (by simp)) (b 0 (by simp)) (by linarith [s 1, s 2]))
      --> x : -20 ≤ ↑(sqd (CH (ix p q + 0)) (CH (ix r t + 0))) - (cp p q 0 - cp r t 0) ^ 2 * 18014398509481984 ∧ ↑(sqd (CH (ix p q + 0)) (CH (ix r t + 0))) - (cp p q 0 - cp r t 0) ^ 2 * 18014398509481984 ≤ 20
      have y := abs_le.1 (sqd_e (x := cp p q 1) (y := cp r t 1) (a 1 (by simp)) (b 1 (by simp)) (by linarith [s 0, s 2]))
      --> y : -20 ≤ ↑(sqd (CH (ix p q + 1)) (CH (ix r t + 1))) - (cp p q 1 - cp r t 1) ^ 2 * 18014398509481984 ∧ ↑(sqd (CH (ix p q + 1)) (CH (ix r t + 1))) - (cp p q 1 - cp r t 1) ^ 2 * 18014398509481984 ≤ 20
      have z := abs_le.1 (sqd_e (x := cp p q 2) (y := cp r t 2) (a 2 (by simp)) (b 2 (by simp)) (by linarith [s 1, s 0]))
      --> z : -20 ≤ ↑(sqd (CH (ix p q + 2)) (CH (ix r t + 2))) - (cp p q 2 - cp r t 2) ^ 2 * 18014398509481984 ∧ ↑(sqd (CH (ix p q + 2)) (CH (ix r t + 2))) - (cp p q 2 - cp r t 2) ^ 2 * 18014398509481984 ≤ 20
      rw [abs_le]; push_cast only [Nat.cast_add]; constructor <;> linarith [x.1, x.2, y.1, y.2, z.1, z.2]
  obtain ⟨P, n, P0, P1, hk, hn, q1, q2, q3⟩ := I.ker
  --> P n : ℕ;  P0 : 0 < P;  P1 : (cs p q + cs r t) * (↑P / 32) ^ 2 ≤ 1.001
  --> hk : ∀ (u : ℕ), kc (CH (ix p q + 3) + CH (ix r t + 3)) (sqd (CH (ix p q + 0)) (CH (ix r t + 0)) + sqd (CH (ix p q + 1)) (CH (ix r t + 1)) + sqd (CH (ix p q + 2)) (CH (ix r t + 2))) u = mh n (P * u)
  --> hn : Ap (eta P) n (cf (cs p q + cs r t) (‖cv p q - cv r t‖ ^ 2) / (↑P / 32)) 5000 2.3
  --> q1 : |↑(kq (CH (ix p q + 3) + CH (ix r t + 3)) (sqd (CH (ix p q + 0)) (CH (ix r t + 0)) + sqd (CH (ix p q + 1)) (CH (ix r t + 1)) + sqd (CH (ix p q + 2)) (CH (ix r t + 2)))) / 288230376151711744 * 262144 - qf (cs p q + cs r t) (‖cv p q - cv r t‖ ^ 2)| ≤ 32e-11 * (1 + ↑P / 32)
  --> q2 : 0 ≤ qf (cs p q + cs r t) (‖cv p q - cv r t‖ ^ 2)
  --> q3 : qf (cs p q + cs r t) (‖cv p q - cv r t‖ ^ 2) ≤ 1.3 * 262144
  have W : ∀ w x : ℕ, (if w = 0 then 0 else mh w x) = mh w x := fun w x => by split_ifs with h <;> simp [h, mh]
  have o1 := ovp (bp h) q; have o2 := ovp (bp h') t
  --> o1 : 0 ≤ ov p q;  o2 : 0 ≤ ov r t
  have c1 := csp (bp h) q; have c2 := csp (bp h') t
  --> c1 : 0 < cs p q;  c2 : 0 < cs r t
  obtain ⟨z, z0, hz⟩ : ∃ z : ℝ, 0 < z ∧ (P:ℝ) = 32 * z ^ 2 := ⟨√(P / 32), by positivity, by rw [sq_sqrt (by positivity)]; /-> ⊢ ↑P = 32 * (↑P / 32) -/ ring⟩
  have z4 : 0 < z ^ 4 := by positivity
  rw [hz] at P1 q1
  --> q1 : … ≤ 32e-11 * (1 + 32 * z ^ 2 / 32);  P1 : (cs p q + cs r t) * (32 * z ^ 2 / 32) ^ 2 ≤ 1.001
  have Z : ∀ s, 0 < s → s * z ^ 4 ≤ 1.001 → z ≤ 1.001 * (1 / √(√s)) := fun s a b => by
    --> s : ℝ;  a : 0 < s;  b : s * z ^ 4 ≤ 1.001  ⊢ z ≤ 1.001 * (1 / √√s)
    rw [mul_one_div, le_div_iff₀' (by positivity)]
    --> ⊢ √√s * z ≤ 1.001
    refine le_of_pow_le_pow_left₀ (n := 2 * 2) (by simp) (by norm_num) ?_
    --> ⊢ (√√s * z) ^ (2 * 2) ≤ 1.001 ^ (2 * 2)
    rw [mul_pow, pow_mul, sq_sqrt (sqrt_nonneg _), sq_sqrt a.le]; norm_num; /-> ⊢ s * z ^ 4 ≤ 1004006004001 / 1000000000000 -/ linarith
  have G : ∀ s, 0 < s → s * z ^ 4 ≤ 1.001 → 0.99 * z ^ 3 ≤ 1 / √(√s) ^ 3 := fun s a b => by
    --> s : ℝ;  a : 0 < s;  b : s * z ^ 4 ≤ 1.001  ⊢ 0.99 * z ^ 3 ≤ 1 / √√s ^ 3
    have := pow_le_pow_left₀ z0.le (Z s a b) 3
    --> this : z ^ 3 ≤ (1.001 * (1 / √√s)) ^ 3
    rw [mul_pow, one_div_pow] at this; /-> this : z ^ 3 ≤ 1.001 ^ 3 * (1 / √√s ^ 3) -/ linarith [pow_pos z0 3]
  have s1 : cs p q * z ^ 4 ≤ 1.001 := by linarith [mul_pos c2 z4]
  have ow : 0.15 * ov p q ≤ wg p q ∧ 0.15 * ov r t ≤ wg r t := by constructor <;> rw [wg, mul_comm, mul_add] <;> exact le_add_of_nonneg_right (by positivity)
  have GG : ∀ {x e} (c : ℝ), 0 ≤ c → 0 ≤ e → x ≤ e * (c + 0.99 * z ^ 3) ^ 2 → ov p q * ov r t * x ≤ e * (ov p q * (c + 1 / √(√(cs p q)) ^ 3)) * (ov r t * (c + 1 / √(√(cs r t)) ^ 3)) := fun {x e} c c0 e0 hx =>
    calc _ ≤ e * (ov p q * (c + 0.99 * z ^ 3)) * (ov r t * (c + 0.99 * z ^ 3)) := by linarith [mul_le_mul_of_nonneg_left hx (mul_nonneg o1 o2)]
      _ ≤ _ := by gcongr _ * (_ * (_ + ?_)) * (_ * (_ + ?_)); /-> ⊢ 0.99 * z ^ 3 ≤ 1 / √√(cs p q) ^ 3 -/ exacts [G _ c1 s1, G _ c2 (by linarith [mul_pos c1 z4])]
  have z2 : z ^ 2 ≤ z ^ 3 + 0.15 := by linarith [mul_nonneg (sq_nonneg (z - 2 / 3)) (show 0 ≤ z + 1 / 3 by positivity)]
  by_cases hm : m = 0 <;> simp only [WK, wk, W, kk, lam, LL, ee, wm, ERI, Kf, hm, if_true, if_false]
  --> hm : m = 0  ⊢ (long)
  · have u := abs_le.1 (show |(CH (ix p q + 5) : ℝ) - √(cs p q) * 9007199254740992| ≤ _ from a 5 (by simp))
    --> u : -0.51 ≤ ↑(CH (ix p q + 5)) - √(cs p q) * 9007199254740992 ∧ ↑(CH (ix p q + 5)) - √(cs p q) * 9007199254740992 ≤ 0.51
    --> ⊢ (long)
    rw [hk]; generalize CH (ix p q + 5) = U at *
    --> U : ℕ;  u : -0.51 ≤ ↑U - √(cs p q) * 9007199254740992 ∧ ↑U - √(cs p q) * 9007199254740992 ≤ 0.51
    --> ⊢ ∃ n_1 l v δ, mh (CH (ix r t + 4)) (mh n (P * U)) = mh (CH (ix r t + 4)) n_1 ∧ ov p q * (1 / (32 * ↑U)) = l / 288230376151711744 ∧ 0 ≤ l ∧ l ≤ 1.01 * wg p q ∧ ov p q * ov r t * cf (cs p q + cs r t) (‖cv p q - cv r t‖ ^ 2) = l * (ov r t * v) ∧ 0 ≤ v ∧ v ≤ 2.4 ∧ |↑n_1 / 288230376151711744 - v| ≤ δ ∧ δ ≤ 1 ∧ l * (ov r t * δ) ≤ 2e-13 * wg p q * wg r t
    obtain ⟨w, hw⟩ : ∃ w : ℝ, (U:ℝ) = w * 9007199254740992 := ⟨U / 9007199254740992, by simp⟩
    have s3 : 0.0003 ≤ √(cs p q) := le_sqrt_of_sq_le (by linarith)
    have w0 : 0 < w := by linarith [u.1]
    have wz : z ^ 2 * w ≤ 1.01 := by
      have : √(cs p q) * z ^ 2 ≤ 1.001 := le_of_sq_le_sq (by rw [mul_pow, sq_sqrt c1.le]; linarith) (by norm_num)
      linarith [mul_le_mul_of_nonneg_left (show w ≤ 1.001 * √(cs p q) by linarith [u.2]) (sq_nonneg z)]
    have L : ov p q / w ≤ 1.01 * wg p q := by
      have : 1 / w ≤ 1.01 * (1 / √(√(cs p q))) ^ 2 := by rw [one_div_pow, sq_sqrt (sqrt_nonneg _), mul_one_div, div_le_div_iff₀ w0 (by positivity)]; /-> ⊢ 1 * √(cs p q) ≤ 1.01 * w -/ linarith [u.1]
      rw [wg, ← one_div_pow, div_eq_mul_one_div, mul_left_comm]; gcongr _ * ?_
      --> ⊢ 1 / w ≤ 1.01 * (0.15 + (1 / √√(cs p q)) ^ 3)
      have y0 : 0 ≤ 1 / √(√(cs p q)) := by positivity
      generalize 1 / √(√(cs p q)) = y at *
      --> y : ℝ;  this : 1 / w ≤ 1.01 * y ^ 2;  y0 : 0 ≤ y  ⊢ 1 / w ≤ 1.01 * (0.15 + y ^ 3)
      linarith [mul_nonneg (sq_nonneg (y - 2 / 3)) (show 0 ≤ y + 1 / 3 by positivity)]
    have E := mh_e (b := P * U) (y := z ^ 2 * w) (f := 0) hn.e (by push_cast [hz, hw]; ring_nf; simp) hn.ab (abs_of_nonneg (by positivity)).le
    --> E : |↑(mh n (P * U)) / 288230376151711744 - cf (cs p q + cs r t) (‖cv p q - cv r t‖ ^ 2) / (↑P / 32) * (z ^ 2 * w)| ≤ 2.3 * 0 + 5000 * eta P * (z ^ 2 * w) + 5000 * eta P * 0 + 2 / 288230376151711744
    refine ⟨_, ov p q / w, _, _, rfl, by rw [hw]; ring, by positivity, L, by rw [hz]; field_simp, mul_nonneg hn.z (by positivity),
      (mul_le_mul hn.b wz (by positivity) (by norm_num)).trans (by norm_num), E, ?_, ?_⟩
    --> ⊢ 2.3 * 0 + 5000 * eta P * (z ^ 2 * w) + 5000 * eta P * 0 + 2 / 288230376151711744 ≤ 1
    · linarith [mul_le_mul hn.t.2 wz (by positivity) (by norm_num)]
    --> ⊢ ov p q / w * (ov r t * (2.3 * 0 + 5000 * eta P * (z ^ 2 * w) + 5000 * eta P * 0 + 2 / 288230376151711744)) ≤ 2e-13 * wg p q * wg r t
    · have g1 : _ ≤ _ * wg p q * wg r t := GG (x := 5000 * eta P * z ^ 2) (e := 1.9e-13) 0.15 (by norm_num) (by norm_num) (by rw [eta, hz]; /-> ⊢ 5000 * ((1 + (32 * z ^ 2) ^ 2 / 128) / 288230376151711744) * z ^ 2 ≤ 19e-14 * (0.15 + 0.99 * z ^ 3) ^ 2 -/ linarith [pow_pos z0 3, pow_pos z0 6])
      --> g1 : ov p q * ov r t * (5000 * eta P * z ^ 2) ≤ 19e-14 * wg p q * wg r t
      have g2 := mul_le_mul L ow.2 (by positivity) ((div_nonneg o1 w0.le).trans L)
      --> g2 : ov p q / w * (0.15 * ov r t) ≤ 1.01 * wg p q * wg r t
      have : ov p q * ov r t * (5000 * eta P * z ^ 2) = ov p q / w * ov r t * (5000 * eta P * z ^ 2 * w) := by field_simp
      linarith [mul_nonneg (wgp (bp h) q) (wgp (bp h') t)]
  --> hm : ¬m = 0  ⊢ (long)
  · have e := abs_le.1 q1
    refine ⟨_, ov p q * 262144, qf (cs p q + cs r t) (‖cv p q - cv r t‖ ^ 2) / 262144, 3.2e-10 * (1 + z ^ 2) / 262144, rfl, by ring, by positivity, ?_, by ring, by positivity, by linarith,
      by rw [abs_le]; constructor <;> linarith [e.1, e.2], ?_, ?_⟩
    --> ⊢ ov p q * 262144 ≤ 262144 * (wg p q + 0.85 * ov p q)
    · linarith [ow.1]
    --> ⊢ 32e-11 * (1 + z ^ 2) / 262144 ≤ 1
    · linarith [mul_le_mul_of_nonneg_right a1 z4.le, sq_nonneg (z ^ 2 - 1)]
    --> ⊢ ov p q * 262144 * (ov r t * (32e-11 * (1 + z ^ 2) / 262144)) ≤ 4e-10 * (wg p q + 0.85 * ov p q) * (wg r t + 0.85 * ov r t)
    · unfold wg; /-> ⊢ … ≤ 4e-10 * (ov p q * (0.15 + 1 / √√(cs p q) ^ 3) + 0.85 * ov p q) * (ov r t * (0.15 + 1 / √√(cs r t) ^ 3) + 0.85 * ov r t) -/ linarith [GG (x := 3.2e-10 * (1 + z ^ 2)) (e := 4e-10) 1 zero_le_one (by norm_num) (by linarith [pow_pos z0 3, pow_pos z0 6])]

lemma wk_e (m) (h : p < nb) (k : q < np + 1) (h' : r < nb) (k' : t < np) : 0 ≤ lam m p q ∧ lam m p q * 𝕌 ≤ LL m * wm m p q ∧ WK m p q r t / 𝕌 ≤ 3.5 ∧
    |ERI m p q r t| ≤ 2.5 * (lam m p q * 𝕌) ∧ |lam m p q * WK m p q r t - ERI m p q r t| ≤ ee m * wm m p q * wm m r t + 4 * lam m p q := by
  obtain ⟨n, l, v, δ, e1, e2, l0, l1, e3, v0, v1, hn, d1, d2⟩ := kk_e m h k h' k'
  --> n : ℕ;  l v δ : ℝ;  e1 : WK m p q r t = mh (CH (ix r t + 4)) n
  --> e2 : lam m p q = l / 288230376151711744;  l0 : 0 ≤ l;  l1 : l ≤ LL m * wm m p q
  --> e3 : ERI m p q r t = l * (ov r t * v);  v0 : 0 ≤ v;  v1 : v ≤ 2.4
  --> hn : |↑n / 288230376151711744 - v| ≤ δ;  d1 : δ ≤ 1
  --> d2 : l * (ov r t * δ) ≤ ee m * wm m p q * wm m r t
  obtain ⟨o1, -, -, -, b⟩ := FA.ch r h' t (by omega)
  --> o1 : ov r t ≤ 1.001;  b : ∀ k < 7, |↑(CH (ix r t + k)) - chr r t k| ≤ 0.51
  have o0 := ovp (bp h') t
  --> o0 : 0 ≤ ov r t
  have w := abs_le.1 (show |(CH (ix r t + 4) : ℝ) - ov r t * 𝕌| ≤ _ from b 4 (by simp))
  --> w : -0.51 ≤ ↑(CH (ix r t + 4)) - ov r t * 288230376151711744 ∧ ↑(CH (ix r t + 4)) - ov r t * 288230376151711744 ≤ 0.51
  have E := (mh_e (a := CH (ix r t + 4)) (e := 0.51 / 𝕌) (by rw [abs_le]; constructor <;> linarith [w.1, w.2]) hn (abs_of_nonneg o0).le ((abs_of_nonneg v0).trans_le v1)).trans (show _ ≤ ov r t * δ + 4 / 𝕌 by linarith)
  --> E : |↑(mh (CH (ix r t + 4)) n) / 288230376151711744 - ov r t * v| ≤ ov r t * δ + 4 / 288230376151711744
  have pr := mul_le_mul o1 v1 v0 (by norm_num)
  --> pr : ov r t * v ≤ 1.001 * 2.4
  have F := abs_le.1 (mab l E)
  --> F : -(|l| * (ov r t * δ + 4 / 288230376151711744)) ≤ l * (↑(mh (CH (ix r t + 4)) n) / 288230376151711744) - l * (ov r t * v) ∧ l * (↑(mh (CH (ix r t + 4)) n) / 288230376151711744) - l * (ov r t * v) ≤ |l| * (ov r t * δ + 4 / 288230376151711744)
  rw [abs_of_nonneg l0] at F
  --> F : -(l * …) ≤ … ∧ … ≤ l * …
  rw [e1, e2, e3, abs_of_nonneg (by positivity), abs_le]
  exact ⟨by positivity, by linarith, by linarith [(abs_le.1 E).2, mul_le_mul_of_nonneg_left d1 o0], by linarith [mul_le_mul_of_nonneg_left pr l0], by linarith [F.1], by linarith [F.2]⟩
lemma skip_e (h : p < nb) (k : q < np + 1) (z : CH (ix p q + 6) = 0) : wg p q ≤ 0.51 / 𝕌 := by
  have w := (abs_le.1 (show |(CH (ix p q + 6) : ℝ) - min (wg p q) 1 * 𝕌| ≤ _ from (FA.ch p h q k).2.2.2.2 6 (by simp))).1
  --> w : -0.51 ≤ ↑(CH (ix p q + 6)) - min (wg p q) 1 * 288230376151711744
  rw [z] at w; push_cast at w
  --> w : -0.51 ≤ 0 - min (wg p q) 1 * 288230376151711744
  rcases min_choice (wg p q) 1 with e | e <;> linarith

theorem pot_e (m) {l} (h : p < nb) (k : q < np + 1) (h' : r < nb) (hl : l < NL) :
    |pot m p q r l - ∑ i ∈ range (ll l), lc (ls l + i) * ERI m p q r (li (ls l + i))| ≤
      ee m * (wm m p q + zz m) * ∑ i ∈ range (ll l), |lc (ls l + i)| * (wm m r (li (ls l + i)) + zz m) := by
  obtain ⟨n1, w0, H⟩ := FA.lst l hl
  --> n1 : ll l ≤ 256;  w0 : 0 < lw l
  --> H : ∀ i < ll l, li (ls l + i) < np ∧ |↑(LC ((ls l + i) * 2 + 0)) - ↑(LC ((ls l + i) * 2 + 1)) - lc (ls l + i) / lw l * 288230376151711744| ≤ 0.51
  have W := fun i hi => wk_e m h k h' (H i hi).1
  --> W : ∀ i < ll l, 0 ≤ lam m p q ∧ lam m p q * 288230376151711744 ≤ LL m * wm m p q ∧ ↑(WK m p q r (li (ls l + i))) / 288230376151711744 ≤ 3.5 ∧ |ERI m p q r (li (ls l + i))| ≤ 2.5 * (lam m p q * 288230376151711744) ∧ |lam m p q * ↑(WK m p q r (li (ls l + i))) - ERI m p q r (li (ls l + i))| ≤ ee m * wm m p q * wm m r (li (ls l + i)) + 4 * lam m p q
  have wp : ∀ {p} (h : p < nb) q, 0 ≤ wm m p q := fun h q => by unfold wm; split_ifs <;> linarith [wgp (bp h) q, ovp (bp h) q]
  have g0 := wp h q
  --> g0 : 0 ≤ wm m p q
  have g1 := fun i (hi : i < ll l) => wp h' (li (ls l + i))
  --> g1 : ∀ i < ll l, 0 ≤ wm m r (li (ls l + i))
  have g2 : wm m p q ≤ 7 * wg p q := by
    have o := ovp (bp h) q
    --> o : 0 ≤ ov p q
    have : 0.15 * ov p q ≤ wg p q := by rw [wg, mul_comm, mul_add]; /-> ⊢ ov p q * 0.15 ≤ ov p q * 0.15 + ov p q * (1 / √√(cs p q) ^ 3) -/ exact le_add_of_nonneg_right (by positivity)
    unfold wm; /-> ⊢ (if m = 0 then wg p q else wg p q + 0.85 * ov p q) ≤ 7 * wg p q -/ split_ifs <;> linarith
  clear wp
  rw [pot, mul_sum]; simp only [mul_left_comm _ |lc _|]
  --> ⊢ |(if CH (ix p q + 6) = 0 then 0 else lam m p q * lw l * pot0 m (ix p q) r (ls l) (ll l)) - …| ≤ ∑ x ∈ range (ll l), |lc (ls l + x)| * (ee m * (wm m p q + zz m) * (wm m r (li (ls l + x)) + zz m))
  split_ifs with z
  --> z : CH (ix p q + 6) = 0
  --> ⊢ |0 - ∑ i ∈ range (ll l), lc (ls l + i) * ERI m p q r (li (ls l + i))| ≤ ∑ x ∈ range (ll l), |lc (ls l + x)| * (ee m * (wm m p q + zz m) * (wm m r (li (ls l + x)) + zz m))
  · rw [zero_sub, abs_neg]
    --> ⊢ |∑ i ∈ range (ll l), lc (ls l + i) * ERI m p q r (li (ls l + i))| ≤ ∑ x ∈ range (ll l), |lc (ls l + x)| * (ee m * (wm m p q + zz m) * (wm m r (li (ls l + x)) + zz m))
    refine (abs_sum_le_sum_abs _ _).trans (sle fun i hi => ?_)
    --> i : ℕ;  hi : i < ll l
    --> ⊢ |…| ≤ |lc (ls l + i)| * (ee m * (wm m p q + zz m) * (wm m r (li (ls l + i)) + zz m))
    obtain ⟨-, a, -, b, -⟩ := W i hi
    --> a : lam m p q * 288230376151711744 ≤ LL m * wm m p q
    --> b : |ERI m p q r (li (ls l + i))| ≤ 2.5 * (lam m p q * 288230376151711744)
    rw [abs_mul]; gcongr _ * ?_
    --> ⊢ |ERI m p q r (li (ls l + i))| ≤ ee m * (wm m p q + zz m) * (wm m r (li (ls l + i)) + zz m)
    unfold LL at a; unfold ee zz; /-> a : lam m p q * 288230376151711744 ≤ (if m = 0 then 1.01 else 262144) * wm m p q  ⊢ |ERI m p q r (li (ls l + i))| ≤ (if m = 0 then 2e-13 else 4e-10) * (wm m p q + if m = 0 then 1 / 64 else 1 / 2) * (wm m r (li (ls l + i)) + if m = 0 then 1 / 64 else 1 / 2) -/ split_ifs at a ⊢ <;> linarith [skip_e h k z, g1 i hi, mul_nonneg g0 (g1 i hi)]
  --> z : ¬CH (ix p q + 6) = 0
  --> ⊢ |lam m p q * lw l * pot0 m (ix p q) r (ls l) (ll l) - ∑ i ∈ range (ll l), lc (ls l + i) * ERI m p q r (li (ls l + i))| ≤ ∑ x ∈ range (ll l), |lc (ls l + x)| * (ee m * (wm m p q + zz m) * (wm m r (li (ls l + x)) + zz m))
  have n0 : 0 < ll l := Nat.pos_of_ne_zero fun e => by simp [lw, e] at w0
  obtain ⟨l0, l1, -⟩ := W 0 n0
  --> l0 : 0 ≤ lam m p q;  l1 : lam m p q * 288230376151711744 ≤ LL m * wm m p q
  have Z : ∀ w x : ℕ, (if w = 0 then 0 else mh w x) = mh w x := fun w x => by split_ifs with h <;> simp [h, mh]
  simp only [pot0, Z, ← WK.eq_1, Nat.cast_sum]
  --> ⊢ |lam m p q * lw l * (∑ x ∈ range (ll l), ↑(mh (LC ((ls l + x) * 2 + 0)) (WK m p q r (li (ls l + x)))) - ∑ x ∈ range (ll l), ↑(mh (LC ((ls l + x) * 2 + 1)) (WK m p q r (li (ls l + x))))) - …| ≤ …
  rw [← sum_sub_distrib, mul_sum]
  --> ⊢ |∑ i ∈ range (ll l), lam m p q * lw l * (↑(mh (LC ((ls l + i) * 2 + 0)) (WK m p q r (li (ls l + i)))) - ↑(mh (LC ((ls l + i) * 2 + 1)) (WK m p q r (li (ls l + i))))) - …| ≤ …
  refine (sab (e := fun i => |lc (ls l + i)| * (ee m * wm m p q * wm m r (li (ls l + i)) + 4 * lam m p q) + lam m p q * lw l * 4) fun i hi => ?_).trans ?_
  --> i : ℕ;  hi : i < ll l
  --> ⊢ |… - …| ≤ |lc (ls l + i)| * (ee m * wm m p q * wm m r (li (ls l + i)) + 4 * lam m p q) + lam m p q * lw l * 4
  · obtain ⟨-, -, a, -, b⟩ := W i hi
    --> a : ↑(WK m p q r (li (ls l + i))) / 288230376151711744 ≤ 3.5
    --> b : |lam m p q * ↑(WK m p q r (li (ls l + i))) - ERI m p q r (li (ls l + i))| ≤ ee m * wm m p q * wm m r (li (ls l + i)) + 4 * lam m p q
    rw [add_comm _ (_ * _ * _)]
    --> ⊢ … ≤ lam m p q * lw l * 4 + …
    refine (abs_sub_le _ _ _).trans (add_le_add ?_ (mab _ b))
    --> ⊢ |… - lc (ls l + i) * (lam m p q * ↑(WK m p q r (li (ls l + i))))| ≤ lam m p q * lw l * 4
    generalize WK m p q r _ = x at *
    --> x : ℕ;  a : ↑x / 288230376151711744 ≤ 3.5
    --> b : |lam m p q * ↑x - ERI m p q r (li (ls l + i))| ≤ ee m * wm m p q * wm m r (li (ls l + i)) + 4 * lam m p q
    --> ⊢ |lam m p q * lw l * (↑(mh (LC ((ls l + i) * 2 + 0)) x) - ↑(mh (LC ((ls l + i) * 2 + 1)) x)) - lc (ls l + i) * (lam m p q * ↑x)| ≤ lam m p q * lw l * 4
    have c := abs_le.1 (mab x (H i hi).2)
    --> c : -(|↑x| * 0.51) ≤ ↑x * (↑(LC ((ls l + i) * 2 + 0)) - ↑(LC ((ls l + i) * 2 + 1))) - ↑x * (lc (ls l + i) / lw l * 288230376151711744) ∧ ↑x * (↑(LC ((ls l + i) * 2 + 0)) - ↑(LC ((ls l + i) * 2 + 1))) - ↑x * (lc (ls l + i) / lw l * 288230376151711744) ≤ |↑x| * 0.51
    rw [Nat.abs_cast] at c
    --> c : -(↑x * 0.51) ≤ … ∧ … ≤ ↑x * 0.51
    rw [show lc (ls l + i) * (lam m p q * x) = lam m p q * lw l * (lc (ls l + i) / lw l * x) by field_simp, ← mul_sub, abs_mul, abs_of_nonneg (by positivity)]
    --> ⊢ lam m p q * lw l * |↑(mh (LC ((ls l + i) * 2 + 0)) x) - ↑(mh (LC ((ls l + i) * 2 + 1)) x) - lc (ls l + i) / lw l * ↑x| ≤ lam m p q * lw l * 4
    gcongr _ * ?_
    --> ⊢ |↑(mh (LC ((ls l + i) * 2 + 0)) x) - ↑(mh (LC ((ls l + i) * 2 + 1)) x) - lc (ls l + i) / lw l * ↑x| ≤ 4
    have u := mh_b (LC ((ls l + i) * 2 + 0)) x; have v := mh_b (LC ((ls l + i) * 2 + 1)) x
    --> u : ↑(mh (LC ((ls l + i) * 2 + 0)) x) / 288230376151711744 ≤ ↑(LC ((ls l + i) * 2 + 0)) / 288230376151711744 * (↑x / 288230376151711744) ∧ ↑(LC ((ls l + i) * 2 + 0)) / 288230376151711744 * (↑x / 288230376151711744) ≤ ↑(mh (LC ((ls l + i) * 2 + 0)) x) / 288230376151711744 + 2 / 288230376151711744
    --> v : ↑(mh (LC ((ls l + i) * 2 + 1)) x) / 288230376151711744 ≤ ↑(LC ((ls l + i) * 2 + 1)) / 288230376151711744 * (↑x / 288230376151711744) ∧ ↑(LC ((ls l + i) * 2 + 1)) / 288230376151711744 * (↑x / 288230376151711744) ≤ ↑(mh (LC ((ls l + i) * 2 + 1)) x) / 288230376151711744 + 2 / 288230376151711744
    rw [abs_le]; /-> ⊢ -4 ≤ … ∧ ↑(mh (LC ((ls l + i) * 2 + 0)) x) - ↑(mh (LC ((ls l + i) * 2 + 1)) x) - lc (ls l + i) / lw l * ↑x ≤ 4 -/ constructor <;> linarith [u.1, u.2, v.1, v.2, c.1, c.2]
  --> ⊢ ∑ i ∈ range (ll l), (|lc (ls l + i)| * (ee m * wm m p q * wm m r (li (ls l + i)) + 4 * lam m p q) + lam m p q * lw l * 4) ≤ …
  have : ∑ _i ∈ range (ll l), lam m p q * lw l * 4 ≤ ∑ i ∈ range (ll l), |lc (ls l + i)| * (32 * lam m p q) := by
    rw [sum_const, card_range, nsmul_eq_mul, ← sum_mul]
    --> ⊢ ↑(ll l) * (lam m p q * lw l * 4) ≤ (∑ i ∈ range (ll l), |lc (ls l + i)|) * (32 * lam m p q)
    refine (mul_le_mul_of_nonneg_right (Nat.cast_le.2 n1) (by positivity)).trans_eq ?_
    --> ⊢ ↑256 * (lam m p q * lw l * 4) = (∑ i ∈ range (ll l), |lc (ls l + i)|) * (32 * lam m p q)
    rw [lw]; push_cast; /-> ⊢ 256 * (lam m p q * (… / 32) * 4) = (∑ i ∈ range (ll l), |lc (ls l + i)|) * (32 * lam m p q) -/ ring
  rw [sum_add_distrib]; grw [this]; rw [← sum_add_distrib]
  --> ⊢ ∑ x ∈ range (ll l), (|lc (ls l + x)| * (ee m * wm m p q * wm m r (li (ls l + x)) + 4 * lam m p q) + |lc (ls l + x)| * (32 * lam m p q)) ≤ …
  refine sle fun i hi => ?_
  --> i : ℕ;  hi : i < ll l
  --> ⊢ |lc (ls l + i)| * (ee m * wm m p q * wm m r (li (ls l + i)) + 4 * lam m p q) + |lc (ls l + i)| * (32 * lam m p q) ≤ |lc (ls l + i)| * (ee m * (wm m p q + zz m) * (wm m r (li (ls l + i)) + zz m))
  rw [← mul_add]; gcongr _ * ?_
  --> ⊢ … + 4 * lam m p q + 32 * lam m p q ≤ ee m * (wm m p q + zz m) * (wm m r (li (ls l + i)) + zz m)
  unfold LL at l1; unfold ee zz; /-> l1 : lam m p q * 288230376151711744 ≤ (if m = 0 then 1.01 else 262144) * wm m p q  ⊢ (if m = 0 then 2e-13 else 4e-10) * wm m p q * wm m r (li (ls l + i)) + 4 * lam m p q + 32 * lam m p q ≤ (if m = 0 then 2e-13 else 4e-10) * (wm m p q + if m = 0 then 1 / 64 else 1 / 2) * (wm m r (li (ls l + i)) + if m = 0 then 1 / 64 else 1 / 2) -/ split_ifs at l1 ⊢ <;> linarith [g1 i hi]

def cmb (n : ℕ) (f : ℕ → SS) (c : ℕ → ℝ) : SS := ∑ p ∈ range n, c p • f p
lemma cmb_ap (n f c x) : cmb n f c x = ∑ p ∈ range n, c p * f p x := by simp [cmb]
lemma cmb_cmb (n k f) (c : ℕ → ℕ → ℝ) (d) : cmb k (fun l => cmb n f (c l)) d = cmb n f fun p => ∑ l ∈ range k, d l * c l p := by
  simp only [cmb, smul_sum, sum_smul, mul_smul]; /-> ⊢ ∑ p ∈ range k, ∑ x ∈ range n, d p • c p x • f x = ∑ x ∈ range n, ∑ x_1 ∈ range k, d x_1 • c x_1 x • f x -/ exact sum_comm
theorem gram {N : ℕ} (v : ℕ → SS) {G X : ℕ → ℕ → ℝ} (hG : ∀ n < N, ∀ l < N, SB (v n) (v l) = G n l)
    (hX : ∀ m j, X m j = if m % 2 = 0 then if j < m / 2 then ∑ l ∈ range N, X (2 * j + 1) l * G (m / 2) l else 0 else
      ((if j = m / 2 then 1 else 0) - ∑ k ∈ range (m / 2), X (m - 1) k * X (2 * k + 1) j) / √(G (m / 2) (m / 2) - ∑ k ∈ range (m / 2), X (m - 1) k ^ 2))
    (hp : ∀ n < N, 0 < G n n - ∑ k ∈ range n, X (2 * n) k ^ 2) :
    ∀ n < N, ∀ l < N, SB (cmb N v (X (2 * n + 1))) (cmb N v (X (2 * l + 1))) = if n = l then 1 else 0 := by
  obtain ⟨e, he⟩ : ∃ e : ℕ → SS, ∀ n, cmb N v (X (2 * n + 1)) = e n := ⟨_, fun _ => rfl⟩
  simp only [he]
  --> ⊢ ∀ n < N, ∀ l < N, SB (e n) (e l) = if n = l then 1 else 0
  suffices ∀ K ≤ N, ∀ n < K, ∀ l < K, SB (e n) (e l) = if n = l then 1 else 0 from this N le_rfl
  intro K; induction' K with K ih
  --> ⊢ 0 ≤ N → ∀ n < 0, ∀ l < 0, SB (e n) (e l) = if n = l then 1 else 0
  · simp
  --> K : ℕ;  ih : K ≤ N → ∀ n < K, ∀ l < K, SB (e n) (e l) = if n = l then 1 else 0
  --> ⊢ K + 1 ≤ N → ∀ n < K + 1, ∀ l < K + 1, SB (e n) (e l) = if n = l then 1 else 0
  intro hK
  --> hK : K + 1 ≤ N
  replace ih := ih (by omega)
  --> ih : ∀ n < K, ∀ l < K, SB (e n) (e l) = if n = l then 1 else 0
  have u : ∀ k < K, SB (v K) (e k) = X (2 * K) k := fun k hk => by
    --> k : ℕ;  hk : k < K  ⊢ SB (v K) (e k) = X (2 * K) k
    rw [hX, ← he, cmb, bSB.cr]; simp [hk]; /-> ⊢ ∑ i ∈ range N, X (2 * k + 1) i * SB (v K) (v i) = ∑ x ∈ range N, X (2 * k + 1) x * G K x -/ exact sc fun l hl => by rw [hG K hK l hl]
  have E : e K = (√(G K K - ∑ k ∈ range K, X (2 * K) k ^ 2))⁻¹ • (v K - cmb K e (X (2 * K))) := by
    rw [← he, ← funext he, cmb_cmb, funext (hX _)]
    simp [cmb, show (2 * K + 1) / 2 = K by omega, div_eq_inv_mul, mul_smul, ← smul_sum, sub_smul, Nat.lt_of_succ_le hK]
  have o : ∀ k < K, SB (v K - cmb K e (X (2 * K))) (e k) = 0 := fun k hk => by
    --> k : ℕ;  hk : k < K  ⊢ SB (v K - cmb K e (X (2 * K))) (e k) = 0
    rw [bSB.subl, cmb, bSB.cl, sc fun i hi => by rw [ih i hi k hk]]; /-> ⊢ (SB (v K) (e k) - ∑ i ∈ range K, X (2 * K) i * if i = k then 1 else 0) = 0 -/ simp [u, hk]
  have o' : ∀ k < K, SB (e K) (e k) = 0 := fun k hk => by rw [E, bSB.smull, o k hk, mul_zero]
  have n : SB (e K) (e K) = 1 := by
    have : SB (v K - cmb K e (X (2 * K))) (v K - cmb K e (X (2 * K))) = G K K - ∑ k ∈ range K, X (2 * K) k ^ 2 := by
      rw [bSB.subr]; nth_rw 3 [cmb]
      --> ⊢ SB (v K - cmb K e (X (2 * K))) (v K) - SB (v K - cmb K e (X (2 * K))) (∑ p ∈ range K, X (2 * K) p • e p) = …
      rw [bSB.cr, sc fun i hi => by rw [o i hi], SB_comm, bSB.subr, cmb, bSB.cr, sc fun i hi => by rw [u i hi], hG K hK K hK]; /-> ⊢ G K K - ∑ i ∈ range K, X (2 * K) i * X (2 * K) i - ∑ i ∈ range K, X (2 * K) i * 0 = … -/ simp [sq]
    have p := hp K hK
    --> p : 0 < G K K - ∑ k ∈ range K, X (2 * K) k ^ 2
    rw [E, bSB.smull, bSB.smulr, this]; field_simp; /-> ⊢ G K K - ∑ x ∈ range K, X (2 * K) x ^ 2 = √(G K K - ∑ x ∈ range K, X (2 * K) x ^ 2) ^ 2 -/ rw [sq_sqrt p.le]
  intro a ha b hb
  --> a : ℕ;  ha : a < K + 1;  b : ℕ;  hb : b < K + 1  ⊢ SB (e a) (e b) = if a = b then 1 else 0
  rcases Nat.lt_succ_iff_lt_or_eq.1 ha with ha | ha <;> rcases Nat.lt_succ_iff_lt_or_eq.1 hb with hb | hb
  --> ha : a < K;  hb : b < K
  · exact ih a ha b hb
  --> ha : a < K;  hb : b = K
  · rw [hb, SB_comm, o' a ha, if_neg ha.ne]
  --> ha : a = K;  hb : b < K
  · rw [ha, o' b hb, if_neg hb.ne']
  --> ha : a = K;  hb : b = K
  · simp [ha, hb, n]

end Fk
end

open MeasureTheory
noncomputable section
namespace Fk
open Finset
open scoped RealInnerProductSpace
variable {κ : Type} [Fintype κ] [DecidableEq κ]

def gm (c : κ → ℝ) : F (κ × Fin 2) →ₗ[ℝ] F (κ × Fin 2) := ∑ n, c n • (b (n, 0) ∘ₗ b (n, 1))
def fl (σ : Fin 2) : Fin 2 := 1 - σ
def gs (σ : Fin 2) : ℝ := if σ = 0 then 1 else -1
lemma gm_ap (c : κ → ℝ) (x) : gm c x = ∑ n, c n • b (n, 0) (b (n, 1) x) := by simp [gm]
lemma a_gm (c : κ → ℝ) (p σ x) : a (p, σ) (gm c x) = gm c (a (p, σ) x) + (gs σ * c p) • b (p, fl σ) x := by
  simp only [gm_ap, map_sum, map_smul, ab, map_sub]
  --> ⊢ ∑ x_1, c x_1 • ((if (p, σ) = (x_1, 0) then (b (x_1, 1)) x else 0) - ((b (x_1, 0)) (if (p, σ) = (x_1, 1) then x else 0) - (b (x_1, 0)) ((b (x_1, 1)) ((a (p, σ)) x)))) = ∑ n, c n • (b (n, 0)) ((b (n, 1)) ((a (p, σ)) x)) + (gs σ * c p) • (b (p, fl σ)) x
  fin_cases σ <;> simp [gs, fl, apply_ite (b _), smul_sub, sum_add_distrib] <;> abel
lemma b_gm (c : κ → ℝ) (i x) : b i (gm c x) = gm c (b i x) := by
  simp only [gm_ap, map_sum, map_smul]
  --> ⊢ ∑ x_1, c x_1 • (b i) ((b (x_1, 0)) ((b (x_1, 1)) x)) = ∑ n, c n • (b (n, 0)) ((b (n, 1)) ((b i) x))
  exact sum_congr rfl fun n _ => by rw [bb i, bb i, map_neg, neg_neg]
def Emp (c : κ → ℝ) (x : F (κ × Fin 2)) : Prop := ∀ p σ, c p = 0 ∨ a (p, σ) x = 0
lemma Emp.a {c : κ → ℝ} {x} (h : Emp c x) (i) : Emp c (a i x) := fun p σ => (h p σ).imp id fun k => by rw [aa, k]; /-> ⊢ -(Fk.a i) 0 = 0 -/ simp
def bc (c : κ → ℝ) (p : κ) (σ : Fin 2) : F (κ × Fin 2) →ₗ[ℝ] F (κ × Fin 2) := (gs σ * c p) • b (p, fl σ)
section
variable {c : κ → ℝ} {x : F (κ × Fin 2)} (h : Emp c x)
include h
lemma Emp.xb (p σ y) : ⟪x, bc c p σ y⟫ = 0 := by rcases h p (fl σ) with k | k <;> simp [bc, inner_smul_right, adj', k]
lemma Emp.xg (y) : ⟪x, gm c y⟫ = 0 := by
  rw [gm_ap, inner_sum]; /-> ⊢ ∑ i, ⟪x, c i • (b (i, 0)) ((b (i, 1)) y)⟫ = 0 -/ exact sum_eq_zero fun p _ => by rcases h p 0 with k | k <;> simp [inner_smul_right, adj', k]
lemma Emp.bb (p σ q τ y) : ⟪bc c q τ y, bc c p σ x⟫ = (if q = p ∧ τ = σ then c q ^ 2 else 0) * ⟪y, x⟫ := by
  by_cases z : c q = 0
  --> z : c q = 0
  · simp [bc, z]
  --> z : ¬c q = 0
  simp only [bc, LinearMap.smul_apply, inner_smul_right, real_inner_smul_left, adj, ab, (h q _).resolve_left z]
  --> ⊢ gs σ * c p * (gs τ * c q * ⟪y, (if (q, fl τ) = (p, fl σ) then x else 0) - (b (p, fl σ)) 0⟫) = …
  by_cases e : q = p <;> fin_cases σ <;> fin_cases τ <;> simp [e, fl, gs] <;> ring
lemma Emp.bg (p σ y) (k : Emp c y) : ⟪bc c p σ y, gm c x⟫ = 0 := by
  rcases h p (fl σ) with z | z
  --> z : c p = 0
  · simp [bc, z]
  --> z : (Fk.a (p, fl σ)) x = 0
  have := k.xb p (fl σ) x
  --> this : ⟪y, (bc c p (fl σ)) x⟫ = 0
  simp only [bc, LinearMap.smul_apply] at this ⊢
  --> this : ⟪y, (gs (fl σ) * c p) • (b (p, fl (fl σ))) x⟫ = 0
  --> ⊢ ⟪(gs σ * c p) • (b (p, fl σ)) y, (gm c) x⟫ = 0
  simp only [real_inner_smul_left, adj, a_gm, z, map_zero, zero_add, this, mul_zero]
lemma Emp.gg (n : ∑ p, c p ^ 2 = 1) (y) : ⟪gm c y, gm c x⟫ = ⟪y, x⟫ := by
  rw [gm_ap c y, sum_inner, ← one_mul ⟪y, x⟫, ← n, sum_mul]
  --> ⊢ ∑ i, ⟪c i • (b (i, 0)) ((b (i, 1)) y), (gm c) x⟫ = ∑ i, c i ^ 2 * ⟪y, x⟫
  refine sum_congr rfl fun p _ => ?_
  --> p : κ;  x✝ : p ∈ univ  ⊢ ⟪c p • (b (p, 0)) ((b (p, 1)) y), (gm c) x⟫ = c p ^ 2 * ⟪y, x⟫
  by_cases z : c p = 0
  --> z : c p = 0
  · simp [z]
  --> z : ¬c p = 0
  simp [real_inner_smul_left, inner_smul_right, adj, a_gm, (h p _).resolve_left z, ab, gs, fl]; /-> ⊢ c p * (c p * ⟪y, x⟫) = c p ^ 2 * ⟪y, x⟫ -/ ring
lemma Emp.rho (n : ∑ p, c p ^ 2 = 1) (x1 : ⟪x, x⟫ = 1) {d : κ → ℝ} (hd : ∀ p σ q τ, ⟪Fk.a (p, σ) x, Fk.a (q, τ) x⟫ = if p = q ∧ σ = τ then d p else 0) :
    (∀ p σ q τ, ⟪Fk.a (p, σ) (gm c x), Fk.a (q, τ) (gm c x)⟫ = if p = q ∧ σ = τ then d p + c p ^ 2 else 0) ∧
    ∀ p q r s, rho2 (gm c x) (gm c x) p q r s = rho2 x x p q r s + 2 * (if q = p then c p else 0) * (if s = r then c r else 0) +
      (c p ^ 2 * d q + d p * c q ^ 2) * (4 * (if p = r then 1 else 0) * (if q = s then 1 else 0) - 2 * (if p = s then 1 else 0) * (if q = r then 1 else 0)) := by
  have A : ∀ p σ x, Fk.a (p, σ) (gm c x) = gm c (Fk.a (p, σ) x) + bc c p σ x := a_gm c
  have B : ∀ p σ q τ x, Fk.a (q, τ) (bc c p σ x) = (gs σ * (if τ = fl σ then 1 else 0) * if q = p then c p else 0) • x - bc c p σ (Fk.a (q, τ) x) := fun p σ q τ x => by
    --> h : Emp c x✝;  x1 : ⟪x✝, x✝⟫ = 1
    --> hd : ∀ (p : κ) (σ : Fin 2) (q : κ) (τ : Fin 2), ⟪(Fk.a (p, σ)) x✝, (Fk.a (q, τ)) x✝⟫ = if p = q ∧ σ = τ then d p else 0
    --> p : κ;  σ : Fin 2;  q : κ;  τ : Fin 2
    --> ⊢ (Fk.a (q, τ)) ((bc c p σ) x) = ((gs σ * if τ = fl σ then 1 else 0) * if q = p then c p else 0) • x - (bc c p σ) ((Fk.a (q, τ)) x)
    by_cases e : q = p <;> by_cases f : τ = fl σ <;> simp [bc, ab, e, f, smul_sub]
  have h1 := h.a; have h2 := fun i => (h1 i).a
  --> h1 : ∀ (i : κ × Fin 2), Emp c ((Fk.a i) x)
  --> h2 : ∀ (i i_1 : κ × Fin 2), Emp c ((Fk.a i_1) ((Fk.a i) x))
  have gb : ∀ {x y}, Emp c x → Emp c y → ∀ p σ, ⟪gm c x, bc c p σ y⟫ = 0 := fun u v p σ => by rw [real_inner_comm, u.bg _ _ _ v]
  have bx : ∀ p σ y, ⟪bc c p σ y, x⟫ = 0 := fun _ _ _ => by rw [real_inner_comm, h.xb]
  have gx : ∀ y, ⟪gm c y, x⟫ = 0 := fun _ => by rw [real_inner_comm, h.xg]
  constructor
  --> ⊢ ∀ (p : κ) (σ : Fin 2) (q : κ) (τ : Fin 2), …
  · intro p σ q τ
    --> p : κ;  σ : Fin 2;  q : κ;  τ : Fin 2
    simp only [A, inner_add_left, inner_add_right, (h1 _).gg n, h.bb, (h1 _).bg _ _ _ h, gb (h1 _) h, hd, x1]; /-> ⊢ (if p = q ∧ σ = τ then d p else 0) + 0 + (0 + (if p = q ∧ σ = τ then c p ^ 2 else 0) * 1) = … -/ split_ifs <;> ring
  --> ⊢ ∀ (p q r s : κ), rho2 ((gm c) x) ((gm c) x) p q r s = (rho2 x x p q r s + (2 * if q = p then c p else 0) * if s = r then c r else 0) + (c p ^ 2 * d q + d p * c q ^ 2) * (((4 * if p = r then 1 else 0) * if q = s then 1 else 0) - (2 * if p = s then 1 else 0) * if q = r then 1 else 0)
  · intro p q r s
    --> p q r s : κ
    simp only [rho2, A, B, map_add, inner_add_left, inner_add_right, inner_sub_left, inner_sub_right, real_inner_smul_left, inner_smul_right,
      (h2 _ _).gg n, (h1 _).bb, (h2 _ _).bg _ _ _ (h1 _), gb (h2 _ _) (h1 _), hd, x1, bx, gx, h.xb, h.xg, Fin.sum_univ_two]
    generalize (if q = p then c p else 0) = u; generalize (if s = r then c r else 0) = v
    --> u v : ℝ  ⊢ (long)
    simp only [fl, gs, sub_zero, sub_self, zero_ne_one, one_ne_zero, if_true, if_false, and_true, and_false]
    split_ifs <;> ring
end

theorem apsg (g : κ → ℕ) (c : κ → ℝ) : ∀ K, (∀ A < K, ∑ p, (if g p = A then c p else 0) ^ 2 = 1) → ∃ x : F (κ × Fin 2), ⟪x, x⟫ = 1 ∧ (∀ σ, Num σ x K) ∧
    (∀ p σ q τ, ⟪a (p, σ) x, a (q, τ) x⟫ = if p = q ∧ σ = τ then (if g p < K then c p ^ 2 else 0) else 0) ∧
    ∀ p q r s, rho2 x x p q r s = 2 * (if q = p then 1 else 0) * (if s = r then 1 else 0) * (if g p = g r ∧ g p < K then c p * c r else 0) +
      (if g p ≠ g q ∧ g p < K ∧ g q < K then c p ^ 2 * c q ^ 2 else 0) * (4 * (if p = r then 1 else 0) * (if q = s then 1 else 0) - 2 * (if p = s then 1 else 0) * (if q = r then 1 else 0))
  | 0, _ => ⟨vac, vac_vac, by simp [Num, a_vac], by simp [a_vac], by simp [rho2, a_vac]⟩
  | K + 1, H => by
    obtain ⟨x, x1, xn, r1, r2⟩ := apsg g c K fun A h => H A (by omega)
    --> x : F (κ × Fin 2);  x1 : ⟪x, x⟫ = 1;  xn : ∀ (σ : Fin 2), Num σ x ↑K
    --> r1 : ∀ (p : κ) (σ : Fin 2) (q : κ) (τ : Fin 2), ⟪(a (p, σ)) x, (a (q, τ)) x⟫ = if p = q ∧ σ = τ then if g p < K then c p ^ 2 else 0 else 0
    --> r2 : ∀ (p q r s : κ), rho2 x x p q r s = (((2 * if q = p then 1 else 0) * if s = r then 1 else 0) * if g p = g r ∧ g p < K then c p * c r else 0) + (if g p ≠ g q ∧ g p < K ∧ g q < K then c p ^ 2 * c q ^ 2 else 0) * (((4 * if p = r then 1 else 0) * if q = s then 1 else 0) - (2 * if p = s then 1 else 0) * if q = r then 1 else 0)
    --> ⊢ (long)
    have n := H K (by omega)
    --> n : ∑ p, (if g p = K then c p else 0) ^ 2 = 1  ⊢ (long)
    have h : Emp (fun p => if g p = K then c p else 0) x := fun p σ => by
      --> p : κ;  σ : Fin 2  ⊢ (fun p => if g p = K then c p else 0) p = 0 ∨ (a (p, σ)) x = 0
      by_cases e : g p = K
      --> e : g p = K
      · exact .inr (by simpa [e] using r1 p σ p σ)
      --> e : ¬g p = K
      · simp [e]
    obtain ⟨s1, s2⟩ := h.rho n x1 r1
    --> s1 : ∀ (p : κ) (σ : Fin 2) (q : κ) (τ : Fin 2), ⟪(a (p, σ)) ((gm fun p => if g p = K then c p else 0) x), (a (q, τ)) ((gm fun p => if g p = K then c p else 0) x)⟫ = if p = q ∧ σ = τ then (if g p < K then c p ^ 2 else 0) + (if g p = K then c p else 0) ^ 2 else 0
    --> ⊢ (long)
    refine ⟨_, (h.gg n _).trans x1, fun σ => ?_, fun p σ q τ => ?_, fun p q r s => ?_⟩
    --> σ : Fin 2  ⊢ Num σ ((gm fun p => if g p = K then c p else 0) x) ↑(K + 1)
    · simp only [Num, a_gm, map_add, b_gm, sum_add_distrib]
      --> ⊢ ∑ x_1, … ((b (x_1, σ)) ((a (x_1, σ)) x)) + ∑ x_1, (b (x_1, σ)) ((gs σ * if g x_1 = K then c x_1 else 0) • (b (x_1, fl σ)) x) = ↑(K + 1) • (gm fun p => if g p = K then c p else 0) x
      rw [← map_sum, xn σ, map_smul, Nat.cast_succ, add_smul, one_smul]; congr 1
      --> ⊢ ∑ x_1, (b (x_1, σ)) ((gs σ * if g x_1 = K then c x_1 else 0) • (b (x_1, fl σ)) x) = (gm fun p => if g p = K then c p else 0) x
      rw [gm_ap]; refine sum_congr rfl fun p _ => ?_
      --> p : κ;  x✝ : p ∈ univ
      --> ⊢ (b (p, σ)) ((gs σ * if g p = K then c p else 0) • (b (p, fl σ)) x) = (if g p = K then c p else 0) • (b (p, 0)) ((b (p, 1)) x)
      generalize (if g p = K then c p else 0) = u
      --> u : ℝ  ⊢ (b (p, σ)) ((gs σ * u) • (b (p, fl σ)) x) = u • (b (p, 0)) ((b (p, 1)) x)
      fin_cases σ <;> simp [gs, fl, bb (p, (1 : Fin 2)) (p, 0)]
    --> p : κ;  σ : Fin 2;  q : κ;  τ : Fin 2
    --> ⊢ ⟪(a (p, σ)) ((gm fun p => if g p = K then c p else 0) x), (a (q, τ)) ((gm fun p => if g p = K then c p else 0) x)⟫ = if p = q ∧ σ = τ then if g p < K + 1 then c p ^ 2 else 0 else 0
    · rw [s1]; congr 1; /-> ⊢ (if g p < K then c p ^ 2 else 0) + (if g p = K then c p else 0) ^ 2 = if g p < K + 1 then c p ^ 2 else 0 -/ split_ifs <;> first | (exfalso; omega) | ring1
    --> p q r s : κ
    --> ⊢ rho2 ((gm fun p => if g p = K then c p else 0) x) ((gm fun p => if g p = K then c p else 0) x) p q r s = (((2 * if q = p then 1 else 0) * if s = r then 1 else 0) * if g p = g r ∧ g p < K + 1 then c p * c r else 0) + (if g p ≠ g q ∧ g p < K + 1 ∧ g q < K + 1 then c p ^ 2 * c q ^ 2 else 0) * (((4 * if p = r then 1 else 0) * if q = s then 1 else 0) - (2 * if p = s then 1 else 0) * if q = r then 1 else 0)
    · rw [s2, r2, add_right_comm (2 * _ * _ * _), add_assoc, ← add_mul]; congr 1
      --> ⊢ ((… * if g p = g r ∧ g p < K then c p * c r else 0) + (2 * if q = p then if g p = K then c p else 0 else 0) * if s = r then if g r = K then c r else 0 else 0) = ((2 * if q = p then 1 else 0) * if s = r then 1 else 0) * …
      · split_ifs <;> first | ring1 | (exfalso; omega)
      --> ⊢ ((if g p ≠ g q ∧ g p < K ∧ g q < K then c p ^ 2 * c q ^ 2 else 0) + (((if g p = K then c p else 0) ^ 2 * if g q < K then c q ^ 2 else 0) + (if g p < K then c p ^ 2 else 0) * (if g q = K then c q else 0) ^ 2)) * … = (if g p ≠ g q ∧ g p < K + 1 ∧ g q < K + 1 then c p ^ 2 * c q ^ 2 else 0) * (((4 * if p = r then 1 else 0) * if q = s then 1 else 0) - (2 * if p = s then 1 else 0) * if q = r then 1 else 0)
      · congr 1; /-> ⊢ … + … = if … then c p ^ 2 * c q ^ 2 else 0 -/ split_ifs <;> first | ring1 | (exfalso; omega)

theorem apsg_en (g : κ → ℕ) (c : κ → ℝ) (hg : ∀ p, g p < 6) (H : ∀ A < 6, ∑ p, (if g p = A then c p else 0) ^ 2 = 1) (h u) :
    ∃ x : F (κ × Fin 2), ⟪x, x⟫ = 1 ∧ (∀ σ, Num σ x 6) ∧ FE h u x x = 2 * ∑ p, c p ^ 2 * h p p +
      ∑ p, ∑ q, if g p = g q then c p * c q * u p q p q else c p ^ 2 * c q ^ 2 * (2 * u p p q q - u p q q p) := by
  obtain ⟨x, x1, xn, r1, r2⟩ := apsg g c 6 H
  --> x : F (κ × Fin 2);  x1 : ⟪x, x⟫ = 1;  xn : ∀ (σ : Fin 2), Num σ x ↑6
  --> r1 : ∀ (p : κ) (σ : Fin 2) (q : κ) (τ : Fin 2), ⟪(a (p, σ)) x, (a (q, τ)) x⟫ = if p = q ∧ σ = τ then if g p < 6 then c p ^ 2 else 0 else 0
  --> r2 : ∀ (p q r s : κ), rho2 x x p q r s = (((2 * if q = p then 1 else 0) * if s = r then 1 else 0) * if g p = g r ∧ g p < 6 then c p * c r else 0) + (if g p ≠ g q ∧ g p < 6 ∧ g q < 6 then c p ^ 2 * c q ^ 2 else 0) * (((4 * if p = r then 1 else 0) * if q = s then 1 else 0) - (2 * if p = s then 1 else 0) * if q = r then 1 else 0)
  refine ⟨x, x1, xn, ?_⟩
  --> ⊢ FE h u x x = 2 * ∑ p, c p ^ 2 * h p p + ∑ p, ∑ q, if g p = g q then c p * c q * u p q p q else c p ^ 2 * c q ^ 2 * (2 * u p p q q - u p q q p)
  rw [FE]; congr 1
  --> ⊢ ∑ p, ∑ r, h p r * rho1 x x p r = 2 * ∑ p, c p ^ 2 * h p p
  · simp [rho1, r1, hg, mul_sum]; /-> ⊢ ∑ x, h x x * (2 * c x ^ 2) = ∑ i, 2 * (c i ^ 2 * h i i) -/ exact sum_congr rfl fun _ _ => by ring
  --> ⊢ (∑ p, ∑ q, ∑ r, ∑ s, u p r q s * rho2 x x p q r s) / 2 = …
  · rw [sum_div]; refine sum_congr rfl fun p _ => ?_
    --> p : κ;  x✝ : p ∈ univ  ⊢ (∑ q, …) / 2 = …
    have : ∀ q r s, u p r q s * rho2 x x p q r s = (if q = p then if s = r then if g p = g r then 2 * c p * c r * u p r q s else 0 else 0 else 0) +
        (if p = r then if q = s then if g p = g q then 0 else 4 * c p ^ 2 * c q ^ 2 * u p r q s else 0 else 0) - (if q = r then if p = s then if g p = g q then 0 else 2 * c p ^ 2 * c q ^ 2 * u p r q s else 0 else 0) := fun q r s => by
      --> q r s : κ
      --> ⊢ u p r q s * rho2 x x p q r s = ((if q = p then if s = r then if g p = g r then 2 * c p * c r * u p r q s else 0 else 0 else 0) + if p = r then if q = s then if g p = g q then 0 else 4 * c p ^ 2 * c q ^ 2 * u p r q s else 0 else 0) - if q = r then if p = s then if g p = g q then 0 else 2 * c p ^ 2 * c q ^ 2 * u p r q s else 0 else 0
      simp only [r2, hg, and_true, ne_eq, ite_not]; /-> ⊢ u p r q s * ((((2 * if q = p then 1 else 0) * if s = r then 1 else 0) * if g p = g r then c p * c r else 0) + (if g p = g q then 0 else c p ^ 2 * c q ^ 2) * (((4 * if p = r then 1 else 0) * if q = s then 1 else 0) - (2 * if p = s then 1 else 0) * if q = r then 1 else 0)) = … -/ split_ifs <;> ring
    simp only [this, sum_add_distrib, sum_sub_distrib, sum_ite_irrel, sum_const_zero, sum_ite_eq, sum_ite_eq', mem_univ, if_true]
    --> ⊢ (((∑ x, if g p = g x then 2 * c p * c x * u p x p x else 0) + ∑ x, if g p = g x then 0 else 4 * c p ^ 2 * c x ^ 2 * u p p x x) - ∑ x, if g p = g x then 0 else 2 * c p ^ 2 * c x ^ 2 * u p x x p) / 2 = …
    rw [← sum_add_distrib, ← sum_sub_distrib, sum_div]
    --> ⊢ ∑ i, (((if g p = g i then 2 * c p * c i * u p i p i else 0) + if g p = g i then 0 else 4 * c p ^ 2 * c i ^ 2 * u p p i i) - if g p = g i then 0 else 2 * c p ^ 2 * c i ^ 2 * u p i i p) / 2 = …
    exact sum_congr rfl fun _ _ => by split_ifs <;> ring

end Fk
end

open MeasureTheory
noncomputable section
namespace Fk
open Finset Real
open Numerics hiding nn cf erf

local notation "𝕌" => (288230376151711744 : ℝ)
def tri (n : ℕ) (f : ℕ → ℕ → ℝ) : ℝ := ∑ p ∈ range n, ∑ r ∈ range (p + 1), (if r = p then 1 else 2) * f p r
lemma tri_eq (n) (f : ℕ → ℕ → ℝ) (h : ∀ p r, f p r = f r p) : tri n f = ∑ p ∈ range n, ∑ r ∈ range n, f p r := by
  induction' n with n ih
  --> ⊢ tri 0 f = ∑ p ∈ range 0, ∑ r ∈ range 0, f p r
  · rfl
  --> ih : tri n f = ∑ p ∈ range n, ∑ r ∈ range n, f p r
  --> ⊢ tri (n + 1) f = ∑ p ∈ range (n + 1), ∑ r ∈ range (n + 1), f p r
  rw [tri, sum_range_succ, ← tri, ih, sum_range_succ, sc (f := fun r => _ * f n r) fun r hr => by rw [if_neg hr.ne]]
  --> ⊢ ∑ p ∈ range n, ∑ r ∈ range n, f p r + (∑ i ∈ range n, 2 * f n i + (if n = n then 1 else 2) * f n n) = …
  simp only [sum_range_succ, sum_add_distrib, h n, ← mul_sum, if_true]; /-> ⊢ ∑ p ∈ range n, ∑ r ∈ range n, f p r + (2 * ∑ i ∈ range n, f i n + 1 * f n n) = ∑ p ∈ range n, ∑ r ∈ range n, f p r + ∑ i ∈ range n, f i n + (∑ i ∈ range n, f i n + f n n) -/ ring
lemma ER_12 (K f g h k) : ER K f g h k = ER K g f h k := by simp only [ER, mul_comm]
lemma ER_34 (K f g h k) : ER K f g h k = ER K f g k h := by simp only [ER, mul_comm]
lemma ER_sw (f g h k) : ER CK f g h k = ER CK h k f g := KB_comm CK_ev _ _
lemma ER_c1 (n : ℕ) (f : ℕ → SS) (c : ℕ → ℝ) (g h k : SS) : ER CK (cmb n f c) g h k = ∑ p ∈ range n, c p * ER CK (f p) g h k :=
  ((HI.sum (X := Space × Space) (range n) fun p _ => HI.smul ⟨((bi (f p)).mul (bi g)).int2 ((bi h).mul (bi k)) CK_pt, rfl⟩ (c p)).cg (g := fun x : Space × Space => cmb n f c x.1 * g x.1 * (h x.2 * k x.2) * CK (x.1 - x.2))
    (fun x => by simp only [cmb, SchwartzMap.sum_apply, SchwartzMap.smul_apply, smul_eq_mul, sum_mul]; sring) rfl).2
lemma ER_c (n f a b c d) : ER CK (cmb n f a) (cmb n f b) (cmb n f c) (cmb n f d) =
    ∑ p ∈ range n, ∑ r ∈ range n, ∑ q ∈ range n, ∑ s ∈ range n, a p * b r * c q * d s * ER CK (f p) (f r) (f q) (f s) := by
  rw [ER_c1]; refine sc fun p _ => ?_
  --> p : ℕ;  x✝ : p < n  ⊢ a p * ER CK (f p) (cmb n f b) (cmb n f c) (cmb n f d) = …
  rw [ER_12, ER_c1, mul_sum]; refine sc fun r _ => ?_
  --> r : ℕ;  x✝ : r < n  ⊢ a p * (b r * ER CK (f r) (f p) (cmb n f c) (cmb n f d)) = …
  rw [ER_sw, ER_c1, mul_sum, mul_sum]; refine sc fun q _ => ?_
  --> q : ℕ;  x✝ : q < n  ⊢ a p * (b r * (c q * ER CK (f q) (cmb n f d) (f r) (f p))) = …
  rw [ER_12, ER_c1, mul_sum, mul_sum, mul_sum]; refine sc fun s _ => ?_
  --> s : ℕ;  x✝ : s < n  ⊢ a p * (b r * (c q * (d s * ER CK (f s) (f q) (f r) (f p)))) = …
  rw [ER_12, ER_34, ER_sw]; /-> ⊢ a p * (b r * (c q * (d s * ER CK (f p) (f r) (f q) (f s)))) = … -/ ring
lemma s4 {α β : Type} (s : Finset α) (t : Finset β) (f : α → α → β → ℝ) : ∑ a ∈ s, ∑ b ∈ s, ∑ c ∈ t, f a b c = ∑ c ∈ t, ∑ a ∈ s, ∑ b ∈ s, f a b c :=
  (sum_congr rfl fun _ _ => sum_comm).trans sum_comm
lemma um_eq (m p q) : um m p q = ∑ n ∈ range no, uw m n * (uo n p * uo n q) := by
  rcases le_total p q with h | h <;> simp [um, um0, h, mul_comm]
lemma um_s (m p q) : um m p q = um m q p := by rw [um, um, max_comm, min_comm]
def II (p r q s : ℕ) : ℝ := ER CK (chi (uj p)) (chi (uj r)) (chi (uj q)) (chi (uj s))
def Gm (m p r q s : ℕ) : ℝ := if m < 9 then um m p q * um m r s else um m p r * um m q s
def dt (m p r q i : ℕ) : ℝ := ∑ s ∈ range (q + 1), um m i s * ((if s = q then 1 else 2) * II p r q s) / 2
def bk (m p r q : ℕ) : ℝ := if m < 9 then um m p q * dt m p r q r + um m r q * dt m p r q p else 2 * um m p r * dt m p r q q
lemma sym8 (m) : (tri mu fun p q => ∑ r ∈ range (p + 1), (if r = p then 1 else 2) * bk m p r q) =
    ∑ p ∈ range mu, ∑ r ∈ range mu, ∑ q ∈ range mu, ∑ s ∈ range mu, Gm m p r q s * II p r q s := by
  obtain ⟨W, hW⟩ : ∃ W : ℕ → ℕ → ℕ → ℕ → ℝ, ∀ p r q s, W p r q s = (Gm m p r q s + Gm m p r s q) * II p r q s / 2 := ⟨_, fun _ _ _ _ => rfl⟩
  have w1 : ∀ p r q s, W p r q s = W p r s q := fun p r q s => by rw [hW, hW, II, ER_34, add_comm]; /-> p r q s : ℕ  ⊢ (Gm m p r s q + Gm m p r q s) * ER CK (chi (uj p)) (chi (uj r)) (chi (uj s)) (chi (uj q)) / 2 = (Gm m p r s q + Gm m p r q s) * II p r s q / 2 -/ rfl
  have w2 : ∀ p r q s, W p r q s = W q s p r := fun p r q s => by
    --> p r q s : ℕ  ⊢ W p r q s = W q s p r
    rw [hW, hW, II, ER_sw]; congr 2; unfold Gm; rw [um_s m q p, um_s m s r, um_s m q r, um_s m s p, um_s m s q, um_s m r p]; /-> ⊢ ((if m < 9 then um m p q * um m r s else um m p r * um m q s) + if m < 9 then um m p s * um m r q else um m p r * um m q s) = (if m < 9 then um m p q * um m r s else um m q s * um m p r) + if m < 9 then um m r q * um m p s else um m q s * um m p r -/ split_ifs <;> ring
  have e : ∀ p r q, bk m p r q = ∑ s ∈ range (q + 1), (if s = q then 1 else 2) * W p r q s := fun p r q => by
    --> p r q : ℕ  ⊢ bk m p r q = ∑ s ∈ range (q + 1), (if s = q then 1 else 2) * W p r q s
    by_cases h : m < 9 <;> simp only [bk, hW, Gm, h, if_true, if_false, dt, mul_sum, ← sum_add_distrib, um_s m q] <;> sring
  simp only [e]
  --> ⊢ (tri mu fun p q => ∑ x ∈ range (p + 1), (if x = p then 1 else 2) * ∑ s ∈ range (q + 1), (if s = q then 1 else 2) * W p x q s) = …
  rw [tri_eq _ _ fun p q => by simp only [mul_sum]; rw [sum_comm]; /-> p q : ℕ  ⊢ ∑ y ∈ range (q + 1), ∑ x ∈ range (p + 1), (if x = p then 1 else 2) * ((if y = q then 1 else 2) * W p x q y) = ∑ x ∈ range (q + 1), ∑ i ∈ range (p + 1), (if x = q then 1 else 2) * ((if i = p then 1 else 2) * W q x p i) -/ exact sc fun _ _ => sc fun _ _ => by rw [w2]; /-> x✝² : x✝³ < q + 1;  x✝ : x✝¹ < p + 1  ⊢ (if x✝¹ = p then 1 else 2) * ((if x✝³ = q then 1 else 2) * W q x✝³ p x✝¹) = (if x✝³ = q then 1 else 2) * ((if x✝¹ = p then 1 else 2) * W q x✝³ p x✝¹) -/ ring]
  --> ⊢ ∑ p ∈ range mu, ∑ r ∈ range mu, ∑ x ∈ range (p + 1), (if x = p then 1 else 2) * ∑ s ∈ range (r + 1), (if s = r then 1 else 2) * W p x r s = …
  trans tri mu fun p r => tri mu (W p r)
  --> ⊢ … = tri mu fun p r => tri mu (W p r)
  · exact sc fun p _ => by rw [sum_comm]; /-> p : ℕ;  x✝ : p < mu  ⊢ ∑ y ∈ range (p + 1), ∑ x ∈ range mu, (if y = p then 1 else 2) * ∑ s ∈ range (x + 1), (if s = x then 1 else 2) * W p y x s = ∑ r ∈ range (p + 1), (if r = p then 1 else 2) * (fun p r => tri mu (W p r)) p r -/ exact sc fun r _ => (mul_sum _ _ _).symm
  --> ⊢ (tri mu fun p r => tri mu (W p r)) = …
  simp only [tri_eq _ _ (w1 _ _)]
  --> ⊢ (tri mu fun p r => ∑ p_1 ∈ range mu, ∑ r_1 ∈ range mu, W p r p_1 r_1) = …
  rw [tri_eq _ _ fun p r => sc fun _ _ => sc fun _ _ => by rw [w2, w1, w2]]
  --> ⊢ ∑ p ∈ range mu, ∑ r ∈ range mu, ∑ i ∈ range mu, ∑ i_1 ∈ range mu, W p r i i_1 = …
  refine sc fun p _ => sc fun r _ => ?_
  --> p : ℕ;  x✝¹ : p < mu;  r : ℕ;  x✝ : r < mu
  --> ⊢ ∑ i ∈ range mu, ∑ i_1 ∈ range mu, W p r i i_1 = ∑ q ∈ range mu, ∑ s ∈ range mu, Gm m p r q s * II p r q s
  have : ∑ q ∈ range mu, ∑ s ∈ range mu, Gm m p r s q * II p r q s = ∑ q ∈ range mu, ∑ s ∈ range mu, Gm m p r q s * II p r q s := by
    rw [sum_comm]; /-> ⊢ ∑ y ∈ range mu, ∑ x ∈ range mu, Gm m p r y x * II p r x y = … -/ exact sc fun _ _ => sc fun _ _ => by rw [II, ER_34]; /-> x✝² : x✝³ < mu;  x✝ : x✝¹ < mu  ⊢ Gm m p r x✝³ x✝¹ * ER CK (chi (uj p)) (chi (uj r)) (chi (uj x✝³)) (chi (uj x✝¹)) = Gm m p r x✝³ x✝¹ * II p r x✝³ x✝¹ -/ rfl
  simp only [hW, ← sum_div, add_mul, sum_add_distrib, this, add_self_div_two]

variable [FA : FA_] [FU : FU_]
lemma ub {p} (h : p < mu) : uj p < nb := FU.basic.1 p h
def eb (m p r q : ℕ) : ℝ := 3e-13 * (up (uj p) * up (uj r) * up (uj q)) * if m < 9 then |um m p q| * un m r + |um m r q| * un m p else 2 * |um m p r| * un m q
lemma un0 (m p) : 0 ≤ un m p := sum_nonneg fun _ _ => mul_nonneg (abs_nonneg _) (up0 _)
lemma blk_e {p r q} (hp : p < mu) (hr : r < mu) (hq : q < mu) :
    ∑ m ∈ range 15, ua m * bk m p r q ≤ (if CH (ix (uj p) (uj r) + 6) = 0 then 0 else 16 * lam 0 (uj p) (uj r) * ublk p r q) + ∑ m ∈ range 15, |ua m| * eb m p r q := by
  obtain ⟨L, hL⟩ : ∃ L, L = if CH (ix (uj p) (uj r) + 6) = 0 then 0 else lam 0 (uj p) (uj r) := ⟨_, rfl⟩
  let t := fun s => (if s = q then 1 else 2) * WK 0 (uj p) (uj r) (uj q) (uj s) / 16
  let dot := fun m i => (((∑ s ∈ range (q + 1), mh (UI ((m * mu + i) * mu + s)) (t s) : ℕ) : ℝ) - (∑ s ∈ range (q + 1), t s : ℕ) / 2) * un m i
  have e : (if CH (ix (uj p) (uj r) + 6) = 0 then 0 else 16 * lam 0 (uj p) (uj r) * ublk p r q) = 16 * L * ∑ m ∈ range 15, ua m * if m < 9 then um m p q * dot m r + um m r q * dot m p else 2 * um m p r * dot m q := by
    rw [hL]; split_ifs; simp; /-> h✝ : ¬CH (ix (uj p) (uj r) + 6) = 0  ⊢ … = 16 * lam 0 (uj p) (uj r) * … -/ rfl
  have D : ∀ m < 15, ∀ i < mu, |16 * L * dot m i - dt m p r q i| ≤ 3e-13 * (up (uj p) * up (uj r) * up (uj q)) * un m i := by
    intro m hm i hi
    --> m : ℕ;  hm : m < 15;  i : ℕ;  hi : i < mu
    obtain ⟨u0, U⟩ := FU.ui m hm i hi
    --> u0 : 0 < un m i
    --> U : ∀ q < mu, |↑(UI ((m * mu + i) * mu + q)) - (um m i q / un m i + 1) * 144115188075855872| ≤ 1
    obtain ⟨l0, l1, -⟩ := wk_e 0 (ub hp) (bq (ub hr)) (ub hp) (bp (ub hr))
    --> l0 : 0 ≤ lam 0 (uj p) (uj r)
    --> l1 : lam 0 (uj p) (uj r) * 288230376151711744 ≤ LL 0 * wm 0 (uj p) (uj r)
    have v1 := FA.up (uj p) (ub hp) _ (ub hr)
    --> v1 : wg (uj p) (uj r) + 0.5 ≤ up (uj p) * up (uj r)
    have g1 := wgp (bp (ub hp)) (uj r)
    --> g1 : 0 ≤ wg (uj p) (uj r)
    simp only [LL, wm, if_true] at l1
    --> l1 : lam 0 (uj p) (uj r) * 288230376151711744 ≤ 1.01 * wg (uj p) (uj r)
    have L0 : 0 ≤ L := by rw [hL]; /-> ⊢ 0 ≤ if CH (ix (uj p) (uj r) + 6) = 0 then 0 else lam 0 (uj p) (uj r) -/ split_ifs <;> linarith
    have L1 : L ≤ 1.01 / 𝕌 * (up (uj p) * up (uj r) * up (uj q)) := by rw [hL]; /-> ⊢ (if CH (ix (uj p) (uj r) + 6) = 0 then 0 else lam 0 (uj p) (uj r)) ≤ … -/ split_ifs <;> nlinarith [up1 (uj q)]
    simp only [dot, Nat.cast_sum]
    --> ⊢ |16 * L * ((∑ x ∈ range (q + 1), ↑(mh (UI ((m * mu + i) * mu + x)) (t x)) - (∑ x ∈ range (q + 1), ↑(t x)) / 2) * un m i) - dt m p r q i| ≤ …
    rw [sum_div, ← sum_sub_distrib, sum_mul, mul_sum, dt]
    --> ⊢ |∑ i_1 ∈ range (q + 1), 16 * L * ((↑(mh (UI ((m * mu + i) * mu + i_1)) (t i_1)) - ↑(t i_1) / 2) * un m i) - ∑ s ∈ range (q + 1), um m i s * ((if s = q then 1 else 2) * II p r q s) / 2| ≤ …
    refine (sab (e := fun s => 16 * L * un m i * 3 + |um m i s| * (2e-13 * (up (uj p) * up (uj r) * (up (uj q) * up (uj s))))) fun s hs => ?_).trans ?_
    --> s : ℕ;  hs : s < q + 1
    --> ⊢ |16 * L * ((↑(mh (UI ((m * mu + i) * mu + s)) (t s)) - ↑(t s) / 2) * un m i) - …| ≤ 16 * L * un m i * 3 + |um m i s| * (2e-13 * (up (uj p) * up (uj r) * (up (uj q) * up (uj s))))
    · have hs : s < mu := by omega
      obtain ⟨-, -, a, b, c⟩ := wk_e 0 (ub hp) (bq (ub hr)) (ub hq) (bp (ub hs))
      --> a : ↑(WK 0 (uj p) (uj r) (uj q) (uj s)) / 288230376151711744 ≤ 3.5
      --> b : |ERI 0 (uj p) (uj r) (uj q) (uj s)| ≤ 2.5 * (lam 0 (uj p) (uj r) * 288230376151711744)
      --> c : |lam 0 (uj p) (uj r) * ↑(WK 0 (uj p) (uj r) (uj q) (uj s)) - ERI 0 (uj p) (uj r) (uj q) (uj s)| ≤ ee 0 * wm 0 (uj p) (uj r) * wm 0 (uj q) (uj s) + 4 * lam 0 (uj p) (uj r)
      rw [← chi_E (bp (ub hp)) (bp (ub hr)) (bp (ub hq)) (bp (ub hs)), ← II] at b c
      --> b : |II p r q s| ≤ 2.5 * (lam 0 (uj p) (uj r) * 288230376151711744);  c : |… - II p r q s| ≤ …
      have v2 := FA.up (uj q) (ub hq) _ (ub hs)
      --> v2 : wg (uj q) (uj s) + 0.5 ≤ up (uj q) * up (uj s)
      have g2 := wgp (bp (ub hq)) (uj s)
      --> g2 : 0 ≤ wg (uj q) (uj s)
      have vv := mul_le_mul v1 v2 (by linarith) (by linarith)
      --> vv : (wg (uj p) (uj r) + 0.5) * (wg (uj q) (uj s) + 0.5) ≤ up (uj p) * up (uj r) * (up (uj q) * up (uj s))
      have n : (t s : ℝ) ≤ _ ∧ _ ≤ (t s : ℝ) + 1 := ndiv _ 16 (by simp)
      --> n : ↑(t s) ≤ ↑((if s = q then 1 else 2) * WK 0 (uj p) (uj r) (uj q) (uj s)) / ↑16 ∧ ↑((if s = q then 1 else 2) * WK 0 (uj p) (uj r) (uj q) (uj s)) / ↑16 ≤ ↑(t s) + 1
      push_cast at n
      --> n : ↑(t s) ≤ (if s = q then 1 else 2) * ↑(WK 0 (uj p) (uj r) (uj q) (uj s)) / 16 ∧ (if s = q then 1 else 2) * ↑(WK 0 (uj p) (uj r) (uj q) (uj s)) / 16 ≤ ↑(t s) + 1
      generalize t s = x at *
      --> x : ℕ;  n : ↑x ≤ … ∧ … ≤ ↑x + 1
      --> ⊢ |16 * L * ((↑(mh (UI ((m * mu + i) * mu + s)) x) - ↑x / 2) * un m i) - …| ≤ …
      refine (abs_sub_le _ (um m i s * (8 * L * x)) _).trans (add_le_add ?_ ?_)
      --> ⊢ |… - um m i s * (8 * L * ↑x)| ≤ 16 * L * un m i * 3
      · have x1 : (x:ℝ) ≤ 𝕌 := by split_ifs at n <;> linarith [n.1]
        have c := abs_le.1 (mab x (U s hs))
        --> c : -(|↑x| * 1) ≤ ↑x * ↑(UI ((m * mu + i) * mu + s)) - ↑x * ((um m i s / un m i + 1) * 144115188075855872) ∧ ↑x * ↑(UI ((m * mu + i) * mu + s)) - ↑x * ((um m i s / un m i + 1) * 144115188075855872) ≤ |↑x| * 1
        rw [Nat.abs_cast] at c
        --> c : -(↑x * 1) ≤ … ∧ … ≤ ↑x * 1
        rw [show um m i s * (8 * L * x) = 16 * L * un m i * (um m i s / un m i * x / 2) by field_simp; ring, mul_comm (_ - _) (un m i), ← mul_assoc _ (un m i), ← mul_sub, abs_mul, abs_of_nonneg (by positivity)]
        --> ⊢ 16 * L * un m i * |… - ↑x / 2 - um m i s / un m i * ↑x / 2| ≤ 16 * L * un m i * 3
        gcongr _ * ?_
        --> ⊢ |↑(mh (UI ((m * mu + i) * mu + s)) x) - ↑x / 2 - um m i s / un m i * ↑x / 2| ≤ 3
        have u := mh_b (UI ((m * mu + i) * mu + s)) x
        --> u : ↑(mh (UI ((m * mu + i) * mu + s)) x) / 288230376151711744 ≤ ↑(UI ((m * mu + i) * mu + s)) / 288230376151711744 * (↑x / 288230376151711744) ∧ ↑(UI ((m * mu + i) * mu + s)) / 288230376151711744 * (↑x / 288230376151711744) ≤ ↑(mh (UI ((m * mu + i) * mu + s)) x) / 288230376151711744 + 2 / 288230376151711744
        rw [abs_le]; /-> ⊢ -3 ≤ … ∧ ↑(mh (UI ((m * mu + i) * mu + s)) x) - ↑x / 2 - um m i s / un m i * ↑x / 2 ≤ 3 -/ constructor <;> linarith only [u.1, u.2, c.1, c.2, x1]
      --> ⊢ |um m i s * (8 * L * ↑x) - …| ≤ …
      · rw [mul_div_assoc]; apply mab
        --> ⊢ |8 * L * ↑x - (if s = q then 1 else 2) * II p r q s / 2| ≤ 2e-13 * …
        simp only [ee, wm, if_true] at c
        --> c : … ≤ 2e-13 * wg (uj p) (uj r) * wg (uj q) (uj s) + 4 * lam 0 (uj p) (uj r)
        rw [abs_le] at b c ⊢
        --> b : -(2.5 * …) ≤ II p r q s ∧ II p r q s ≤ 2.5 * (lam 0 (uj p) (uj r) * 288230376151711744)
        --> c : -(… + 4 * lam 0 (uj p) (uj r)) ≤ lam 0 (uj p) (uj r) * ↑(WK 0 (uj p) (uj r) (uj q) (uj s)) - II p r q s ∧ lam 0 (uj p) (uj r) * ↑(WK 0 (uj p) (uj r) (uj q) (uj s)) - II p r q s ≤ 2e-13 * wg (uj p) (uj r) * wg (uj q) (uj s) + 4 * lam 0 (uj p) (uj r)
        --> ⊢ -(2e-13 * …) ≤ 8 * L * ↑x - (if s = q then 1 else 2) * II p r q s / 2 ∧ 8 * L * ↑x - (if s = q then 1 else 2) * II p r q s / 2 ≤ 2e-13 * (up (uj p) * up (uj r) * (up (uj q) * up (uj s)))
        have n1 := mul_le_mul_of_nonneg_left n.1 l0; have n2 := mul_le_mul_of_nonneg_left n.2 l0
        --> n1 : lam 0 (uj p) (uj r) * ↑x ≤ lam 0 (uj p) (uj r) * ((if s = q then 1 else 2) * ↑(WK 0 (uj p) (uj r) (uj q) (uj s)) / 16)
        --> n2 : lam 0 (uj p) (uj r) * ((if s = q then 1 else 2) * ↑(WK 0 (uj p) (uj r) (uj q) (uj s)) / 16) ≤ lam 0 (uj p) (uj r) * (↑x + 1)
        by_cases z : CH (ix (uj p) (uj r) + 6) = 0
        --> z : CH (ix (uj p) (uj r) + 6) = 0
        · rw [hL, if_pos z]; /-> ⊢ … ≤ 8 * 0 * ↑x - … ∧ 8 * 0 * ↑x - … ≤ … -/ split_ifs <;> constructor <;> linarith only [b.1, b.2, skip_e (ub hp) (bq (ub hr)) z, l1, vv, g1, g2, mul_nonneg g1 g2]
        --> z : ¬CH (ix (uj p) (uj r) + 6) = 0
        · rw [hL, if_neg z]; /-> ⊢ … ≤ 8 * lam 0 (uj p) (uj r) * ↑x - … ∧ 8 * lam 0 (uj p) (uj r) * ↑x - … ≤ … -/ split_ifs at n1 n2 ⊢ <;> constructor <;> linarith only [c.1, c.2, n1, n2, l0, l1, vv, g1, g2, mul_nonneg g1 g2]
    --> ⊢ ∑ i_1 ∈ range (q + 1), (16 * L * un m i * 3 + |um m i i_1| * (2e-13 * (up (uj p) * up (uj r) * (up (uj q) * up (uj i_1))))) ≤ …
    · have : ∑ s ∈ range (q + 1), |um m i s| * (2e-13 * (up (uj p) * up (uj r) * (up (uj q) * up (uj s)))) ≤ 2e-13 * (up (uj p) * up (uj r) * up (uj q)) * un m i := by
        rw [un, mul_sum]
        --> ⊢ … ≤ ∑ i_1 ∈ range mu, … * (|um m i i_1| * up (uj i_1))
        exact (sum_le_sum_of_subset_of_nonneg (range_subset_range.2 hq) fun _ _ _ => by unfold up; positivity).trans_eq (by sring)
      rw [sum_add_distrib, sum_const, card_range, nsmul_eq_mul]
      --> ⊢ ↑(q + 1) * (16 * L * un m i * 3) + ∑ x ∈ range (q + 1), |um m i x| * (2e-13 * (up (uj p) * up (uj r) * (up (uj q) * up (uj x)))) ≤ …
      have c : ((q + 1 : ℕ) : ℝ) ≤ 512 := by have := FU.basic.2.1; norm_cast; /-> this : mu ≤ 512  ⊢ q + 1 ≤ 512 -/ omega
      linarith only [this, mul_le_mul_of_nonneg_right c (mul_nonneg L0 u0.le), mul_le_mul_of_nonneg_right L1 u0.le, mul_nonneg L0 u0.le]
  rw [e, mul_sum, ← sum_add_distrib]; clear_value dot
  --> ⊢ ∑ m ∈ range 15, ua m * bk m p r q ≤ ∑ x ∈ range 15, (16 * L * (ua x * if x < 9 then um x p q * dot x r + um x r q * dot x p else 2 * um x p r * dot x q) + |ua x| * eb x p r q)
  refine sle fun m hm => ?_
  --> m : ℕ;  hm : m < 15
  --> ⊢ ua m * bk m p r q ≤ 16 * L * (ua m * if m < 9 then um m p q * dot m r + um m r q * dot m p else 2 * um m p r * dot m q) + |ua m| * eb m p r q
  rw [mul_left_comm, ← sub_le_iff_le_add']
  --> ⊢ ua m * bk m p r q - ua m * (16 * L * …) ≤ |ua m| * eb m p r q
  refine (le_abs_self _).trans (mab _ ?_)
  --> ⊢ |bk m p r q - 16 * L * …| ≤ eb m p r q
  have a := abs_le.1 (mab (um m p q) (D m hm r hr)); have b := abs_le.1 (mab (um m r q) (D m hm p hp)); have c := abs_le.1 (mab (um m p r) (D m hm q hq))
  --> a : -(|um m p q| * (3e-13 * (up (uj p) * up (uj r) * up (uj q)) * un m r)) ≤ um m p q * (16 * L * dot m r) - um m p q * dt m p r q r ∧ um m p q * (16 * L * dot m r) - um m p q * dt m p r q r ≤ |um m p q| * (3e-13 * (up (uj p) * up (uj r) * up (uj q)) * un m r)
  --> b : -(|um m r q| * (3e-13 * (up (uj p) * up (uj r) * up (uj q)) * un m p)) ≤ um m r q * (16 * L * dot m p) - um m r q * dt m p r q p ∧ um m r q * (16 * L * dot m p) - um m r q * dt m p r q p ≤ |um m r q| * (3e-13 * (up (uj p) * up (uj r) * up (uj q)) * un m p)
  --> c : -(|um m p r| * (3e-13 * (up (uj p) * up (uj r) * up (uj q)) * un m q)) ≤ um m p r * (16 * L * dot m q) - um m p r * dt m p r q q ∧ um m p r * (16 * L * dot m q) - um m p r * dt m p r q q ≤ |um m p r| * (3e-13 * (up (uj p) * up (uj r) * up (uj q)) * un m q)
  rw [bk, eb, abs_le]; split_ifs <;> constructor <;> linarith only [a.1, a.2, b.1, b.2, c.1, c.2]

lemma two_e : ∑ m ∈ range 15, ua m * (tri mu fun p q => ∑ r ∈ range (p + 1), (if r = p then 1 else 2) * bk m p r q) ≤
    tri mu upq + 0.0000000000024 * ∑ m ∈ range 15, |ua m| * (∑ p ∈ range mu, un m p * up (uj p)) ^ 2 := by
  have e0 : ∀ p r q, 0 ≤ ∑ m ∈ range 15, |ua m| * eb m p r q := fun p r q => sum_nonneg fun m _ => by
    --> p r q m : ℕ;  x✝ : m ∈ range 15  ⊢ 0 ≤ |ua m| * eb m p r q
    have := un0 m p; have := un0 m q; have := un0 m r; unfold eb up; /-> this✝¹ : 0 ≤ un m p;  this✝ : 0 ≤ un m q;  this : 0 ≤ un m r  ⊢ 0 ≤ |ua m| * (3e-13 * (√(1.501 + 1.001 * √√(2 / Numerics.sg (uj p)) ^ 3) * √(1.501 + 1.001 * √√(2 / Numerics.sg (uj r)) ^ 3) * √(1.501 + 1.001 * √√(2 / Numerics.sg (uj q)) ^ 3)) * if m < 9 then |um m p q| * un m r + |um m r q| * un m p else 2 * |um m p r| * un m q) -/ positivity
  have A : 0.0000000000024 * ∑ m ∈ range 15, |ua m| * (∑ p ∈ range mu, un m p * up (uj p)) ^ 2 = ∑ p ∈ range mu, ∑ q ∈ range mu, 2 * ∑ r ∈ range mu, 2 * ∑ m ∈ range 15, |ua m| * eb m p r q := by
    simp only [mul_sum, sum_comm (t := range 15)]
    --> ⊢ ∑ i ∈ range 15, 24e-13 * (|ua i| * (∑ p ∈ range mu, un i p * up (uj p)) ^ 2) = ∑ y ∈ range 15, ∑ x ∈ range mu, ∑ x_1 ∈ range mu, ∑ i ∈ range mu, 2 * (2 * (|ua y| * eb y x i x_1))
    refine sc fun m _ => ?_
    --> m : ℕ;  x✝ : m < 15
    --> ⊢ 24e-13 * (|ua m| * (∑ p ∈ range mu, un m p * up (uj p)) ^ 2) = ∑ x ∈ range mu, ∑ x_1 ∈ range mu, ∑ i ∈ range mu, 2 * (2 * (|ua m| * eb m x i x_1))
    have k : (∑ p ∈ range mu, un m p * up (uj p)) ^ 2 = ∑ p ∈ range mu, ∑ q ∈ range mu, ∑ r ∈ range mu, up (uj p) * up (uj r) * up (uj q) * |um m p r| * un m q := by
      rw [sq, sum_mul_sum]; refine sc fun p _ => sc fun q _ => ?_
      --> p : ℕ;  x✝¹ : p < mu;  q : ℕ;  x✝ : q < mu  ⊢ un m p * up (uj p) * (un m q * up (uj q)) = …
      rw [un, sum_mul, sum_mul]; /-> ⊢ ∑ i ∈ range mu, |um m p i| * up (uj i) * up (uj p) * (un m q * up (uj q)) = … -/ sring
    have k2 := k.trans (sc fun _ _ => sum_comm)
    --> k2 : (∑ p ∈ range mu, un m p * up (uj p)) ^ 2 = ∑ i ∈ range mu, ∑ y ∈ range mu, ∑ x ∈ range mu, up (uj i) * up (uj y) * up (uj x) * |um m i y| * un m x
    have k3 := (k.trans sum_comm).trans (sc fun _ _ => sum_comm)
    --> k3 : (∑ p ∈ range mu, un m p * up (uj p)) ^ 2 = ∑ i ∈ range mu, ∑ y ∈ range mu, ∑ x ∈ range mu, up (uj x) * up (uj y) * up (uj i) * |um m x y| * un m i
    by_cases h : m < 9 <;> simp only [eb, h, if_true, if_false]
    --> h : m < 9
    --> ⊢ … = ∑ x ∈ range mu, ∑ x_1 ∈ range mu, ∑ x_2 ∈ range mu, 2 * (2 * (|ua m| * (3e-13 * (up (uj x) * up (uj x_2) * up (uj x_1)) * (|um m x x_1| * un m x_2 + |um m x_2 x_1| * un m x))))
    · rw [← add_self_div_two (_ ^ 2), congrArg₂ (· + ·) k2 k3]; simp only [← sum_add_distrib, sum_div, mul_sum]; /-> ⊢ ∑ x ∈ range mu, ∑ x_1 ∈ range mu, ∑ i ∈ range mu, 24e-13 * (|ua m| * ((up (uj x) * up (uj x_1) * up (uj i) * |um m x x_1| * un m i + up (uj i) * up (uj x_1) * up (uj x) * |um m i x_1| * un m x) / 2)) = … -/ sring
    --> h : ¬m < 9
    --> ⊢ … = ∑ x ∈ range mu, ∑ x_1 ∈ range mu, ∑ x_2 ∈ range mu, 2 * (2 * (|ua m| * (3e-13 * (up (uj x) * up (uj x_2) * up (uj x_1)) * (2 * |um m x x_2| * un m x_1))))
    · simp only [k, mul_sum]; /-> ⊢ ∑ x ∈ range mu, ∑ x_1 ∈ range mu, ∑ i ∈ range mu, 24e-13 * (|ua m| * (up (uj x) * up (uj i) * up (uj x_1) * |um m x i| * un m x_1)) = … -/ sring
  have B : ∑ m ∈ range 15, ua m * (tri mu fun p q => ∑ r ∈ range (p + 1), (if r = p then 1 else 2) * bk m p r q) =
      tri mu fun p q => ∑ r ∈ range (p + 1), (if r = p then 1 else 2) * ∑ m ∈ range 15, ua m * bk m p r q := by
    simp only [tri, mul_sum, sum_comm (s := range 15)]; /-> ⊢ ∑ x ∈ range mu, ∑ x_1 ∈ range (x + 1), ∑ y ∈ range (x + 1), ∑ x_2 ∈ range 15, ua x_2 * ((if x_1 = x then 1 else 2) * ((if y = x then 1 else 2) * bk x_2 x y x_1)) = ∑ x ∈ range mu, ∑ x_1 ∈ range (x + 1), ∑ x_2 ∈ range (x + 1), ∑ i ∈ range 15, (if x_1 = x then 1 else 2) * ((if x_2 = x then 1 else 2) * (ua i * bk i x x_2 x_1)) -/ sring
  have C : ∀ {p} {f g e : ℕ → ℝ}, p < mu → (∀ r, 0 ≤ e r) → (∀ r ≤ p, f r ≤ g r + e r) → ∑ r ∈ range (p + 1), (if r = p then 1 else 2) * f r ≤
      ∑ r ∈ range (p + 1), (if r = p then 1 else 2) * g r + ∑ r ∈ range mu, 2 * e r := fun {p f g e} hp a b => by
    --> p : ℕ;  f g e : ℕ → ℝ;  hp : p < mu;  a : ∀ (r : ℕ), 0 ≤ e r;  b : ∀ r ≤ p, f r ≤ g r + e r
    --> ⊢ ∑ r ∈ range (p + 1), (if r = p then 1 else 2) * f r ≤ ∑ r ∈ range (p + 1), (if r = p then 1 else 2) * g r + ∑ r ∈ range mu, 2 * e r
    grw [← sum_le_sum_of_subset_of_nonneg (f := fun r => 2 * e r) (range_subset_range.2 (show p + 1 ≤ mu from hp)) fun r _ _ => by linarith [a r]]
    --> ⊢ … ≤ … + ∑ i ∈ range (p + 1), 2 * e i
    rw [← sum_add_distrib]; /-> ⊢ … ≤ ∑ x ∈ range (p + 1), ((if x = p then 1 else 2) * g x + 2 * e x) -/ exact sle fun r hr => by split_ifs <;> linarith [a r, b r (by omega)]
  rw [A, B, tri, tri, ← sum_add_distrib]
  --> ⊢ ∑ p ∈ range mu, ∑ r ∈ range (p + 1), (if r = p then 1 else 2) * ∑ r_1 ∈ range (p + 1), (if r_1 = p then 1 else 2) * ∑ m ∈ range 15, ua m * bk m p r_1 r ≤ ∑ x ∈ range mu, (∑ r ∈ range (x + 1), (if r = x then 1 else 2) * upq x r + ∑ q ∈ range mu, 2 * ∑ r ∈ range mu, 2 * ∑ m ∈ range 15, |ua m| * eb m x r q)
  refine sle fun p hp => C hp (fun q => sum_nonneg fun r _ => by linarith [e0 p r q]) fun q hq => ?_
  --> p : ℕ;  hp : p < mu;  q : ℕ;  hq : q ≤ p
  --> ⊢ ∑ r ∈ range (p + 1), (if r = p then 1 else 2) * ∑ m ∈ range 15, ua m * bk m p r q ≤ upq p q + ∑ r ∈ range mu, 2 * ∑ m ∈ range 15, |ua m| * eb m p r q
  rw [upq, if_pos hq]
  --> ⊢ … ≤ (∑ r ∈ range (p + 1), (if r = p then 1 else 2) * if CH (ix (uj p) (uj r) + 6) = 0 then 0 else 16 * lam 0 (uj p) (uj r) * ublk p r q) + …
  exact C hp (fun r => e0 p r q) fun r hr => blk_e hp (by omega) (by omega)

theorem upper : ∃ ψ, ContDiff ℝ (⊤ : ℕ∞) ψ ∧ HasCompactSupport ψ ∧ Anti sp12 ψ ∧ ∫ x, ed (VV UN CK (nuclearRepulsion nuclei - (-30.7769))) ψ ψ x < 0 := by
  obtain ⟨-, -, n0, hg⟩ := FU.basic
  --> n0 : ∀ A < 6, 0 < unr A;  hg : ∀ n < no, ug n < 6 ∧ 0 < ugr n n - ∑ k ∈ range n, ugs (2 * n) k ^ 2
  have P := fun {p} (h : p < mu) => bp (ub h)
  --> P : ∀ {p : ℕ}, p < mu → uj p < np
  have on := gram (N := no) (fun n => cmb mu (fun p => chi (uj p)) (uv n)) (G := ugr) (X := ugs) (fun n _ l _ => by
    --> n : ℕ;  x✝¹ : n < no;  l : ℕ;  x✝ : l < no
    --> ⊢ SB (cmb mu (fun p => chi (uj p)) (uv n)) (cmb mu (fun p => chi (uj p)) (uv l)) = ugr n l
    rw [cmb, bSB.cl]; refine sc fun p hp => ?_
    --> p : ℕ;  hp : p < mu
    --> ⊢ uv n p * SB (chi (uj p)) (cmb mu (fun p => chi (uj p)) (uv l)) = uv n p * uvs l p
    rw [cmb, bSB.cr, sc fun q hq => by rw [chi_S (P hp) (P hq)]]; rfl) (fun m j => by rw [ugs]) fun n hn => (hg n hn).2
  --> on : ∀ n < no, ∀ l < no, SB (cmb no (fun n => cmb mu (fun p => chi (uj p)) (uv n)) (ugs (2 * n + 1))) (cmb no (fun n => cmb mu (fun p => chi (uj p)) (uv n)) (ugs (2 * l + 1))) = if n = l then 1 else 0
  simp only [cmb_cmb, ← uo.eq_1] at on
  --> on : ∀ n < no, ∀ l < no, SB (cmb mu (fun p => chi (uj p)) fun p => uo n p) (cmb mu (fun p => chi (uj p)) fun p => uo l p) = if n = l then 1 else 0
  have on' : ON fun n : Fin no => cmb mu (fun p => chi (uj p)) (uo n) := fun n l => (on n n.2 l l.2).trans (by simp [Fin.ext_iff])
  obtain ⟨x, x1, xn, E⟩ := apsg_en (fun n : Fin no => ug n) (fun n => uc n) (fun n => (hg n n.2).1) (fun A hA => by
    --> A : ℕ;  hA : A < 6  ⊢ ∑ p, (if ug ↑p = A then uc ↑p else 0) ^ 2 = 1
    rw [← div_self (n0 A hA).ne']; nth_rw 1 [unr]; rw [sum_div, Finset.sum_range]
    --> ⊢ ∑ p, (if ug ↑p = A then uc ↑p else 0) ^ 2 = ∑ i, (if ug ↑i = A then uc0 ↑i ^ 2 else 0) / unr A
    refine sum_congr rfl fun n _ => ?_
    --> n : Fin no;  x✝ : n ∈ univ
    --> ⊢ (if ug ↑n = A then uc ↑n else 0) ^ 2 = (if ug ↑n = A then uc0 ↑n ^ 2 else 0) / unr A
    split_ifs with h
    --> h : ug ↑n = A  ⊢ uc ↑n ^ 2 = uc0 ↑n ^ 2 / unr A
    · rw [uc, h, div_pow, sq_sqrt (n0 A hA).le]
    --> h : ¬ug ↑n = A  ⊢ 0 ^ 2 = 0 / unr A
    · simp) (hM UN fun n : Fin no => cmb mu (fun p => chi (uj p)) (uo n)) (uM CK fun n : Fin no => cmb mu (fun p => chi (uj p)) (uo n))
  --> x : F (Fin no × Fin 2);  x1 : inner ℝ x x = 1;  xn : ∀ (σ : Fin 2), Num σ x 6
  refine upper_of_fock sp12 UN_pt CK_pt _ on' x (fun σ => by convert xn σ; rw [sum_boole]; norm_cast; revert σ; decide) ?_
  --> ⊢ FE (hM UN fun n => cmb mu (fun p => chi (uj p)) (uo ↑n)) (uM CK fun n => cmb mu (fun p => chi (uj p)) (uo ↑n)) x x + … * inner ℝ x x < 0
  have h1 : ∑ n : Fin no, uc n ^ 2 * hM UN (fun n : Fin no => cmb mu (fun p => chi (uj p)) (uo n)) n n = ∑ p ∈ range mu, ∑ q ∈ range mu, um 6 p q * (kin (uj p) (uj q) - vnuc (uj p) (uj q)) := by
    simp only [hM, cmb, bTB.cl, (bPB UN_pt).cl]
    --> ⊢ ∑ x, uc ↑x ^ 2 * (∑ i ∈ range mu, uo (↑x) i * TB (chi (uj i)) (∑ x_1 ∈ range mu, uo (↑x) x_1 • chi (uj x_1)) + ∑ i ∈ range mu, uo (↑x) i * PB UN (chi (uj i)) (∑ x_1 ∈ range mu, uo (↑x) x_1 • chi (uj x_1))) = …
    simp only [bTB.cr, (bPB UN_pt).cr, mul_sum, ← sum_add_distrib]
    --> ⊢ ∑ x, ∑ x_1 ∈ range mu, ∑ i ∈ range mu, uc ↑x ^ 2 * (uo (↑x) x_1 * (uo (↑x) i * TB (chi (uj x_1)) (chi (uj i))) + uo (↑x) x_1 * (uo (↑x) i * PB UN (chi (uj x_1)) (chi (uj i)))) = …
    rw [← s4]; refine sc fun p hp => sc fun q hq => ?_
    --> p : ℕ;  hp : p < mu;  q : ℕ;  hq : q < mu
    --> ⊢ ∑ c, uc ↑c ^ 2 * (uo (↑c) p * (uo (↑c) q * TB (chi (uj p)) (chi (uj q))) + uo (↑c) p * (uo (↑c) q * PB UN (chi (uj p)) (chi (uj q)))) = …
    simp only [chi_T (P hp) (P hq), chi_V (P hp) (P hq), um_eq, Finset.sum_range, sum_mul, uw, uh, lt_self_iff_false, true_or, if_true, if_false]; /-> ⊢ ∑ x, uc ↑x ^ 2 * (uo (↑x) p * (uo (↑x) q * kin (uj p) (uj q)) + uo (↑x) p * (uo (↑x) q * -vnuc (uj p) (uj q))) = ∑ i, 1 * uc ↑i ^ 2 * (uo (↑i) p * uo (↑i) q) * … -/ sring
  have h2 : ∀ n l : Fin no, ∀ X J : ℝ, 0 ≤ X → (if ug n = ug l then uc n * uc l * X else uc n ^ 2 * uc l ^ 2 * (2 * J - X)) ≤ ∑ m ∈ range 15, ua m * (uw m n * uw m l * if m < 9 then X else J) := by
    intro n l X J X0
    --> n l : Fin no;  X J : ℝ;  X0 : 0 ≤ X
    have a := (hg n n.2).1; have b := (hg l l.2).1
    --> a : ug ↑n < 6;  b : ug ↑l < 6
    simp only [uw]; generalize ug n = A at *; generalize ug l = B at *
    --> A : ℕ;  a : A < 6;  B : ℕ;  b : B < 6
    --> ⊢ (if A = B then uc ↑n * uc ↑l * X else uc ↑n ^ 2 * uc ↑l ^ 2 * (2 * J - X)) ≤ ∑ m ∈ range 15, ua m * (((if m < 6 then if A = m then uc ↑n else 0 else uh m A * uc ↑n ^ 2) * if m < 6 then if B = m then uc ↑l else 0 else uh m B * uc ↑l ^ 2) * if m < 9 then X else J)
    have : ∀ A < 6, ∀ B < 6, ∑ m ∈ range 3, ua (6 + m) * uh (6 + m) A * uh (6 + m) B ≥ (if A = B then 0 else -1) ∧ ∑ m ∈ range 6, ua (9 + m) * uh (9 + m) A * uh (9 + m) B = if A = B then 0 else 2 := by
      simp only [Nat.forall_lt_succ_right, sum_range_succ]; norm_num [ua, uh]
    obtain ⟨u, v⟩ := this A a B b
    --> u : ∑ m ∈ range 3, ua (6 + m) * uh (6 + m) A * uh (6 + m) B ≥ if A = B then 0 else -1
    --> v : ∑ m ∈ range 6, ua (9 + m) * uh (9 + m) A * uh (9 + m) B = if A = B then 0 else 2
    rw [sum_range_add _ 6 9, sc (n := 6) (g := fun m => if A = m then if A = B then uc n * uc l * X else 0 else 0) fun m hm => by
      --> m : ℕ;  hm : m < 6  ⊢ … = if A = m then if A = B then uc ↑n * uc ↑l * X else 0 else 0
      simp only [ua, hm, show m < 9 by omega, if_true]; /-> ⊢ 1 * (((if A = m then uc ↑n else 0) * if B = m then uc ↑l else 0) * X) = … -/ split_ifs <;> first | ring1 | omega]
    --> ⊢ … ≤ (∑ i ∈ range 6, if A = i then if A = B then uc ↑n * uc ↑l * X else 0 else 0) + ∑ x ∈ range 9, ua (6 + x) * (((if 6 + x < 6 then if A = 6 + x then uc ↑n else 0 else uh (6 + x) A * uc ↑n ^ 2) * if 6 + x < 6 then if B = 6 + x then uc ↑l else 0 else uh (6 + x) B * uc ↑l ^ 2) * if 6 + x < 9 then X else J)
    rw [sum_ite_eq, if_pos (mem_range.2 a)]
    --> ⊢ … ≤ (if A = B then uc ↑n * uc ↑l * X else 0) + …
    simp only [sum_range_succ, sum_range_zero, Nat.reduceAdd, Nat.reduceLT, if_true, if_false] at u v ⊢
    --> u : 0 + ua 6 * uh 6 A * uh 6 B + ua 7 * uh 7 A * uh 7 B + ua 8 * uh 8 A * uh 8 B ≥ if A = B then 0 else -1
    --> v : 0 + ua 9 * uh 9 A * uh 9 B + ua 10 * uh 10 A * uh 10 B + ua 11 * uh 11 A * uh 11 B + ua 12 * uh 12 A * uh 12 B + ua 13 * uh 13 A * uh 13 B + ua 14 * uh 14 A * uh 14 B = if A = B then 0 else 2
    --> ⊢ (long)
    split_ifs at u v ⊢ <;> linarith only [mul_le_mul_of_nonneg_left u (mul_nonneg (sq_nonneg (uc n * uc l)) X0), congrArg (uc n ^ 2 * uc l ^ 2 * J * ·) v]
  have h3 : ∀ m, ∑ n : Fin no, ∑ l : Fin no, (uw m n * uw m l * if m < 9 then uM CK (fun n : Fin no => cmb mu (fun p => chi (uj p)) (uo n)) n l n l else uM CK (fun n : Fin no => cmb mu (fun p => chi (uj p)) (uo n)) n n l l) =
      ∑ p ∈ range mu, ∑ r ∈ range mu, ∑ q ∈ range mu, ∑ s ∈ range mu, Gm m p r q s * II p r q s := fun m => by
    --> m : ℕ
    --> ⊢ (∑ n, ∑ l, uw m ↑n * uw m ↑l * if m < 9 then uM CK (fun n => …) n l n l else uM CK (fun n => …) n n l l) = ∑ p ∈ range mu, ∑ r ∈ range mu, ∑ q ∈ range mu, ∑ s ∈ range mu, Gm m p r q s * II p r q s
    by_cases h : m < 9 <;> simp only [Gm, h, if_true, if_false, uM, ER_c, mul_sum, sum_comm (γ := Fin no) (α := ℕ)] <;>
    · refine sc fun _ _ => sc fun _ _ => sc fun _ _ => sc fun _ _ => ?_
      rw [um_eq, um_eq, sum_mul_sum]; simp only [sum_mul, II, Finset.sum_range]; sring
  have h4 : ∀ (e : Fin no → SS) n l, uM CK e n l l n = uM CK e n l n l := fun _ _ _ => ER_34 _ _ _ _ _
  have h5 := fun e : Fin no → SS => sum_le_sum fun n (_ : n ∈ univ) => sum_le_sum fun l (_ : l ∈ univ) => h2 n l (uM CK e n l n l) (uM CK e n n l l) (by
    --> e : Fin no → SS;  n : Fin no;  x✝¹ : n ∈ univ;  l : Fin no;  x✝ : l ∈ univ  ⊢ 0 ≤ uM CK e n l n l
    have := dual_coul ((bi (e n)).mul (bi (e l))) 0
    --> this : 2 * ∫ (x : Space), (e n) x * (e l) x * 0 x ≤ TB 0 0 + (KB CK (fun x => (e n) x * (e l) x) fun x => (e n) x * (e l) x) / (2 * π)
    simpa [TB, SB, le_div_iff₀ two_pi_pos, uM, ER] using this)
  --> h5 : ∀ (e : Fin no → SS), (∑ i, ∑ i_1, if ug ↑i = ug ↑i_1 then uc ↑i * uc ↑i_1 * uM CK e i i_1 i i_1 else uc ↑i ^ 2 * uc ↑i_1 ^ 2 * (2 * uM CK e i i i_1 i_1 - uM CK e i i_1 i i_1)) ≤ ∑ i, ∑ i_1, ∑ m ∈ range 15, ua m * (uw m ↑i * uw m ↑i_1 * if m < 9 then uM CK e i i_1 i i_1 else uM CK e i i i_1 i_1)
  specialize h5 fun n : Fin no => cmb mu (fun p => chi (uj p)) (uo n)
  rw [s4] at h5
  simp only [← mul_sum, h3, ← sym8] at h5
  --> h5 : (∑ i, ∑ i_1, if ug ↑i = ug ↑i_1 then uc ↑i * uc ↑i_1 * uM CK (fun n => cmb mu (fun p => chi (uj p)) (uo ↑n)) i i_1 i i_1 else uc ↑i ^ 2 * uc ↑i_1 ^ 2 * (2 * uM CK (fun n => cmb mu (fun p => chi (uj p)) (uo ↑n)) i i i_1 i_1 - uM CK (fun n => cmb mu (fun p => chi (uj p)) (uo ↑n)) i i_1 i i_1)) ≤ ∑ x ∈ range 15, ua x * tri mu fun p q => ∑ r ∈ range (p + 1), (if r = p then 1 else 2) * bk x p r q
  rw [E, x1, h1, enn_eq, sum_congr (s₁ := univ) rfl fun n _ => sum_congr rfl fun l _ => by rw [h4 _ n l]]
  --> ⊢ (2 * ∑ p ∈ range mu, ∑ q ∈ range mu, um 6 p q * (kin (uj p) (uj q) - vnuc (uj p) (uj q)) + ∑ n, ∑ l, if ug ↑n = ug ↑l then uc ↑n * uc ↑l * uM CK (fun n => …) n l n l else uc ↑n ^ 2 * uc ↑l ^ 2 * (2 * uM CK (fun n => …) n n l l - uM CK (fun n => cmb mu (fun p => chi (uj p)) (uo ↑n)) n l n l)) + (enn - -30.7769) * 1 < 0
  have := two_e; nth_rw 1 [tri] at this
  --> this : (∑ m ∈ range 15, ua m * tri mu fun p q => ∑ r ∈ range (p + 1), (if r = p then 1 else 2) * bk m p r q) ≤ ∑ p ∈ range mu, ∑ r ∈ range (p + 1), (if r = p then 1 else 2) * upq p r + 24e-13 * ∑ m ∈ range 15, |ua m| * (∑ p ∈ range mu, un m p * up (uj p)) ^ 2
  linarith [FU.en]

end Fk
end

open MeasureTheory
noncomputable section
namespace Fk
open Finset Real

def QF (n : ℕ) (A : ℕ → ℕ → ℝ) (x y : ℕ → ℝ) : ℝ := ∑ i ∈ range n, ∑ j ∈ range n, x i * A i j * y j
def dot (n : ℕ) (x y : ℕ → ℝ) : ℝ := ∑ i ∈ range n, x i * y i
section
variable {n : ℕ} {A B : ℕ → ℕ → ℝ} {x y : ℕ → ℝ}
lemma dot_comm (n x y) : dot n x y = dot n y x := by simp only [dot, mul_comm]
lemma QF_cg (h : ∀ i < n, ∀ j < n, A i j = B i j) : QF n A x y = QF n B x y := sc fun i hi => sc fun j hj => by rw [h i hi j hj]
lemma QF_cv {u v} (h : ∀ i < n, x i = u i) (k : ∀ i < n, y i = v i) : QF n A x y = QF n A u v := sc fun i hi => sc fun j hj => by rw [h i hi, k j hj]
lemma QF_add : QF n (fun i j => A i j + B i j) x y = QF n A x y + QF n B x y := by simp only [QF, ← sum_add_distrib]; sring
lemma QF_sub : QF n (fun i j => A i j - B i j) x y = QF n A x y - QF n B x y := by simp only [QF, ← sum_sub_distrib]; sring
lemma QF_mul (c : ℝ) : QF n (fun i j => c * A i j) x y = c * QF n A x y := by simp only [QF, mul_sum]; sring
lemma QF_div (c : ℝ) : QF n (fun i j => A i j / c) x y = QF n A x y / c := by simp only [QF, sum_div]; sring
lemma QF_sum (m) (A : ℕ → ℕ → ℕ → ℝ) : QF n (fun i j => ∑ k ∈ range m, A k i j) x y = ∑ k ∈ range m, QF n (A k) x y := by
  simp only [QF, mul_sum, sum_mul]; /-> ⊢ ∑ x_1 ∈ range n, ∑ x_2 ∈ range n, ∑ i ∈ range m, x x_1 * A i x_1 x_2 * y x_2 = ∑ k ∈ range m, ∑ i ∈ range n, ∑ j ∈ range n, x i * A k i j * y j -/ exact (sc fun _ _ => sum_comm).trans sum_comm
lemma QF_one (u v : ℕ → ℝ) : QF n (fun i j => u i * v j) x y = dot n x u * dot n y v := by rw [dot, dot, sum_mul_sum, QF]; /-> ⊢ ∑ i ∈ range n, ∑ j ∈ range n, x i * (u i * v j) * y j = ∑ i ∈ range n, ∑ j ∈ range n, x i * u i * (y j * v j) -/ sring
lemma QF_out (m) (u v : ℕ → ℕ → ℝ) : QF n (fun i j => ∑ k ∈ range m, u k i * v k j) x y = ∑ k ∈ range m, dot n x (u k) * dot n y (v k) := by
  rw [QF_sum m fun k i j => u k i * v k j]; /-> ⊢ ∑ k ∈ range m, QF n (fun i j => u k i * v k j) x y = ∑ k ∈ range m, dot n x (u k) * dot n y (v k) -/ exact sc fun _ _ => QF_one _ _
lemma QF_kd (d : ℕ → ℝ) : QF n (fun i j => d i * if i = j then 1 else 0) x y = ∑ i ∈ range n, x i * d i * y i := sc fun i hi => by simp [hi]
lemma QF_id : QF n (fun i j => if i = j then 1 else 0) x y = dot n x y := sc fun i hi => by simp [hi]
lemma QF_tr (A x y) : QF n A x y = QF n (fun i j => A j i) y x := by rw [QF, sum_comm, QF]; sring
lemma QF_comm (h : ∀ i < n, ∀ j < n, A i j = A j i) (x y) : QF n A x y = QF n A y x := by rw [QF_tr, QF_cg h]
lemma QF_sym (h : ∀ i < n, ∀ j ≤ i, A i j + A j i = B i j + B j i) : QF n A x x = QF n B x x := by
  have : QF n (fun i j => A i j + A j i) x x = QF n (fun i j => B i j + B j i) x x := QF_cg fun i hi j hj => by
    --> i : ℕ;  hi : i < n;  j : ℕ;  hj : j < n  ⊢ A i j + A j i = B i j + B j i
    rcases le_total i j with k | k; linarith [h j hj i k]; /-> k : j ≤ i -/ exact h i hi j k
  rw [QF_add, QF_add, ← QF_tr A, ← QF_tr B] at this; /-> this : QF n A x x + QF n A x x = QF n B x x + QF n B x x -/ linarith
lemma QF_tri (h : ∀ i < n, ∀ j ≤ i, A i j = B i j ∧ B j i = B i j) : QF n (fun i j => if j ≤ i then (if j = i then 1 else 2) * A i j else 0) x x = QF n B x x :=
  QF_sym fun i hi j hj => by
    --> ⊢ ((if j ≤ i then (if j = i then 1 else 2) * A i j else 0) + if i ≤ j then (if i = j then 1 else 2) * A j i else 0) = B i j + B j i
    obtain ⟨a, b⟩ := h i hi j hj
    --> a : A i j = B i j;  b : B j i = B i j
    rcases hj.eq_or_lt with rfl | k
    --> hi : j < n;  hj : j ≤ j;  a : A j j = B j j;  b : B j j = B j j
    --> ⊢ ((if j ≤ j then (if j = j then 1 else 2) * A j j else 0) + if j ≤ j then (if j = j then 1 else 2) * A j j else 0) = B j j + B j j
    · simp [a]
    --> k : j < i
    · simp [k.le, k.ne, k.not_ge, a, b, two_mul]
lemma QF_d (A x y) : QF n A x y = dot n x fun i => dot n y (A i) := by simp only [QF, dot, mul_sum]; /-> ⊢ ∑ i ∈ range n, ∑ j ∈ range n, x i * A i j * y j = ∑ i ∈ range n, ∑ i_1 ∈ range n, x i * (y i_1 * A i i_1) -/ sring
lemma QF_d' (A x y) : QF n A x y = dot n y fun j => dot n x fun i => A i j := by rw [QF_tr, QF_d]
lemma QF_l (u) (c : ℝ) : QF n A (fun i => x i + c * u i) y = QF n A x y + c * QF n A u y := by simp only [QF, mul_sum, ← sum_add_distrib]; /-> ⊢ ∑ x_1 ∈ range n, ∑ x_2 ∈ range n, (x x_1 + c * u x_1) * A x_1 x_2 * y x_2 = ∑ x_1 ∈ range n, ∑ x_2 ∈ range n, (x x_1 * A x_1 x_2 * y x_2 + c * (u x_1 * A x_1 x_2 * y x_2)) -/ sring
lemma QF_r (u) (c : ℝ) : QF n A x (fun i => y i + c * u i) = QF n A x y + c * QF n A x u := by simp only [QF, mul_sum, ← sum_add_distrib]; /-> ⊢ ∑ x_1 ∈ range n, ∑ x_2 ∈ range n, x x_1 * A x_1 x_2 * (y x_2 + c * u x_2) = ∑ x_1 ∈ range n, ∑ x_2 ∈ range n, (x x_1 * A x_1 x_2 * y x_2 + c * (x x_1 * A x_1 x_2 * u x_2)) -/ sring
lemma QF_sl (m) (c : ℕ → ℝ) (u : ℕ → ℕ → ℝ) : QF n A (fun i => ∑ k ∈ range m, c k * u k i) y = ∑ k ∈ range m, c k * QF n A (u k) y := by
  simp only [QF_d]; simp only [dot.eq_1 n _ fun i => dot n y (A i), mul_sum, sum_mul]; rw [sum_comm]; /-> ⊢ ∑ y_1 ∈ range m, ∑ x ∈ range n, c y_1 * u y_1 x * dot n y (A x) = ∑ x ∈ range m, ∑ i ∈ range n, c x * (u x i * dot n y (A i)) -/ sring
lemma QF_sr (m) (c : ℕ → ℝ) (u : ℕ → ℕ → ℝ) : QF n A x (fun i => ∑ k ∈ range m, c k * u k i) = ∑ k ∈ range m, c k * QF n A x (u k) := by
  simp only [QF_tr A, QF_sl]
lemma QF_ss (m) (c d : ℕ → ℝ) (u : ℕ → ℕ → ℝ) : QF n A (fun i => ∑ k ∈ range m, c k * u k i) (fun i => ∑ k ∈ range m, d k * u k i) = QF m (fun k l => QF n A (u k) (u l)) c d := by
  rw [QF_sl]; simp only [QF_sr, QF.eq_1 m, mul_sum]; /-> ⊢ ∑ x ∈ range m, ∑ i ∈ range m, c x * (d i * QF n A (u x) (u i)) = ∑ i ∈ range m, ∑ j ∈ range m, c i * QF n A (u i) (u j) * d j -/ sring
lemma QF_err {e f : ℕ → ℝ} {c : ℝ} (hc : 0 ≤ c) (h : ∀ i < n, ∀ j < n, |A i j - B i j| ≤ c * e i * f j) (x y) :
    |QF n A x y - QF n B x y| ≤ (∑ i ∈ range n, x i * (c * n * e i ^ 2) * x i + ∑ i ∈ range n, y i * (c * n * f i ^ 2) * y i) / 2 := by
  refine (sab fun i hi => sab (e := fun j => (c * (x i * e i) ^ 2 + c * (y j * f j) ^ 2) / 2) fun j hj => ?_).trans_eq ?_
  --> i : ℕ;  hi : i < n;  j : ℕ;  hj : j < n
  --> ⊢ |x i * A i j * y j - x i * B i j * y j| ≤ (c * (x i * e i) ^ 2 + c * (y j * f j) ^ 2) / 2
  · rw [mul_right_comm, mul_right_comm (x i) (B i j)]
    --> ⊢ |x i * y j * A i j - x i * y j * B i j| ≤ (c * (x i * e i) ^ 2 + c * (y j * f j) ^ 2) / 2
    refine (mab _ (h i hi j hj)).trans ?_
    --> ⊢ |x i * y j| * (c * e i * f j) ≤ (c * (x i * e i) ^ 2 + c * (y j * f j) ^ 2) / 2
    rw [abs_mul, mul_pow, mul_pow, ← sq_abs (x i), ← sq_abs (y j)]; /-> ⊢ |x i| * |y j| * (c * e i * f j) ≤ (c * (|x i| ^ 2 * e i ^ 2) + c * (|y j| ^ 2 * f j ^ 2)) / 2 -/ linarith [mul_nonneg hc (sq_nonneg (|x i| * e i - |y j| * f j))]
  --> ⊢ ∑ i ∈ range n, ∑ i_1 ∈ range n, (c * (x i * e i) ^ 2 + c * (y i_1 * f i_1) ^ 2) / 2 = …
  · simp only [← sum_div, sum_add_distrib, sum_const, card_range, nsmul_eq_mul]; rw [mul_sum]; /-> ⊢ (∑ x_1 ∈ range n, ↑n * (c * (x x_1 * e x_1) ^ 2) + ∑ i ∈ range n, ↑n * (c * (y i * f i) ^ 2)) / 2 = … -/ congr 2 <;> sring
lemma psd_blk {m} {C : ℕ → ℕ → ℝ} (h : Numerics.psd (n + m) C) (x y : ℕ → ℝ) : 0 ≤ QF n C x x + ∑ i ∈ range n, ∑ j ∈ range m, x i * (C i (n + j) + C (n + j) i) * y j + QF m (fun i j => C (n + i) (n + j)) y y := by
  obtain ⟨z, a, b⟩ : ∃ z : ℕ → ℝ, (∀ i < n, z i = x i) ∧ ∀ i, z (n + i) = y i := ⟨fun i => if i < n then x i else y (i - n), fun i h => if_pos h, by simp⟩
  refine (h z).trans_eq ?_
  --> ⊢ ∑ i ∈ range (n + m), ∑ j ∈ range (n + m), z i * C i j * z j = …
  simp +contextual (disch := simp_all) only [sum_range_add, sum_add_distrib, b, a, QF, mul_add, add_mul, add_assoc]
  rw [sum_comm (s := range m) (t := range n)]; rw [add_right_inj, add_left_comm]; simp only [add_right_inj, add_left_inj]; /-> ⊢ ∑ y_1 ∈ range n, ∑ x_1 ∈ range m, y x_1 * C (n + x_1) y_1 * x y_1 = ∑ x_1 ∈ range n, ∑ x_2 ∈ range m, x x_1 * C (n + x_2) x_1 * y x_2 -/ sring
lemma sum_le_ite {k} (h : k < n) (L f : ℕ → ℝ) : ∑ p ∈ range (k + 1), L p * f p = dot n (fun p => if p ≤ k then L p else 0) f := by
  simp only [dot, ite_mul, zero_mul, ← sum_filter]; congr 1; ext; simp; /-> ⊢ a✝ ≤ k → a✝ < n -/ omega
lemma lchk {N L : ℕ → ℕ → ℝ} (s : ∀ i < n, ∀ j < n, N i j = N j i)
    (h : Numerics.psd n fun i j => if j ≤ i then (if j = i then 1 else 2) * ((if i = j then 1 else 0) - ∑ q ∈ range (j + 1), L j q * if q ≤ i then ∑ p ∈ range (i + 1), L i p * N q p else 0) else 0)
    (b : ℕ → ℝ) : ∃ v, ∑ k ∈ range n, (∑ p ∈ range (k + 1), L k p * b p) ^ 2 ≤ 2 * dot n v b - QF n N v v := by
  let u := fun k p => if p ≤ k then L k p else 0
  have : 0 ≤ QF n _ _ _ := h fun k => dot n (u k) b
  --> this : 0 ≤ QF n (fun i j => if j ≤ i then (if j = i then 1 else 2) * ((if i = j then 1 else 0) - ∑ q ∈ range (j + 1), L j q * if q ≤ i then ∑ p ∈ range (i + 1), L i p * N q p else 0) else 0) (fun i => dot n (u i) b) fun j => dot n (u j) b
  rw [QF_tri (B := fun i j => (if i = j then 1 else 0) - QF n N (u i) (u j)) fun i hi j hj => ⟨by
    --> i : ℕ;  hi : i < n;  j : ℕ;  hj : j ≤ i
    --> ⊢ ((if i = j then 1 else 0) - ∑ q ∈ range (j + 1), L j q * if q ≤ i then ∑ p ∈ range (i + 1), L i p * N q p else 0) = (if i = j then 1 else 0) - QF n N (u i) (u j)
    rw [QF_comm s, QF_d, ← sum_le_ite (by omega)]; congr 1
    --> ⊢ (∑ q ∈ range (j + 1), …) = ∑ p ∈ range (j + 1), L j p * dot n (u i) (N p)
    exact sc fun q hq => by rw [if_pos (by omega), sum_le_ite hi], by simp only [eq_comm (a := j), QF_comm s (u j)]⟩, QF_sub, QF_id, ← QF_ss] at this
  --> this : 0 ≤ (dot n (fun i => dot n (u i) b) fun i => dot n (u i) b) - QF n N (fun i => ∑ k ∈ range n, dot n (u k) b * u k i) fun i => ∑ k ∈ range n, dot n (u k) b * u k i
  refine ⟨fun i => ∑ k ∈ range n, dot n (u k) b * u k i, ?_⟩
  --> ⊢ … ≤ 2 * dot n (fun i => ∑ k ∈ range n, dot n (u k) b * u k i) b - QF n N (fun i => ∑ k ∈ range n, dot n (u k) b * u k i) fun i => ∑ k ∈ range n, dot n (u k) b * u k i
  have e : ∀ c : ℕ → ℝ, dot n (fun i => ∑ k ∈ range n, c k * u k i) b = dot n c fun k => dot n (u k) b := fun c => by
    --> c : ℕ → ℝ  ⊢ dot n (fun i => ∑ k ∈ range n, c k * u k i) b = dot n c fun k => dot n (u k) b
    simp only [dot, mul_sum, sum_mul]; rw [sum_comm]; /-> ⊢ ∑ y ∈ range n, ∑ x ∈ range n, c y * u y x * b x = ∑ i ∈ range n, ∑ i_1 ∈ range n, c i * (u i i_1 * b i_1) -/ sring
  rw [e, sc fun k hk => by rw [sum_le_ite hk, sq]]
  --> ⊢ ∑ i ∈ range n, dot n (fun p => if p ≤ i then L i p else 0) b * dot n (fun p => if p ≤ i then L i p else 0) b ≤ (2 * dot n (fun k => dot n (u k) b) fun k => dot n (u k) b) - …
  change dot n (fun k => dot n (u k) b) (fun k => dot n (u k) b) ≤ _; /-> ⊢ (dot n (fun k => dot n (u k) b) fun k => dot n (u k) b) ≤ … -/ linarith
lemma sum_dot (m) (L : ℕ → ℝ) (B : ℕ → ℕ → ℝ) : ∑ q ∈ range m, L q * dot n x (fun p => B p q) = dot n x fun p => ∑ q ∈ range m, L q * B p q := by
  simp only [dot, mul_sum]; rw [sum_comm]; /-> ⊢ ∑ y ∈ range n, ∑ x_1 ∈ range m, L x_1 * (x y * B y x_1) = ∑ x_1 ∈ range n, ∑ i ∈ range m, x x_1 * (L i * B x_1 i) -/ sring
lemma sum_blk {M : Type} [AddCommMonoid M] (m k : ℕ) (f : ℕ → M) : ∑ i ∈ range (m * k), f i = ∑ a ∈ range k, ∑ p ∈ range m, f (m * a + p) := by
  induction' k with k ih; simp; rw [Nat.mul_succ, sum_range_add, ih, sum_range_succ]
lemma cover (g : ℕ → ℝ) {r : ℝ} (h : g 0 < r) : ∀ n, r ≤ g n → ∃ i < n, g i < r ∧ r ≤ g (i + 1)
  | 0, k => absurd h k.not_gt
  | n + 1, k => (lt_or_ge (g n) r).elim (fun l => ⟨n, by simp, l, k⟩) fun l => (cover g h n l).imp fun i a => ⟨by omega, a.2⟩
lemma Bil.qf {B : SS → SS → ℝ} (H : Bil B) {f g} (h : ∀ i < n, ∀ j < n, B (f i) (g j) = A i j) (x y) : B (cmb n f x) (cmb n g y) = QF n A x y := by
  rw [← QF_cg h, cmb, H.cl]; simp only [cmb, H.cr, QF, mul_sum]; /-> ⊢ ∑ x_1 ∈ range n, ∑ i ∈ range n, x x_1 * (y i * B (f x_1) (g i)) = ∑ x_1 ∈ range n, ∑ x_2 ∈ range n, x x_1 * B (f x_1) (g x_2) * y x_2 -/ sring
lemma Bil.ritz {B : SS → SS → ℝ} (H : Bil B) (p : ∀ f, 0 ≤ B f f) (e : ℕ → SS) (n) : ∀ f, ∃ c, ∀ i < n, B (e i) (f - cmb n e c) = 0 := by
  induction' n with n ih
  --> ⊢ ∀ (f : SS), ∃ c, ∀ i < 0, B (e i) (f - cmb 0 e c) = 0
  · simp
  --> ih : ∀ (f : SS), ∃ c, ∀ i < n, B (e i) (f - cmb n e c) = 0
  --> ⊢ ∀ (f : SS), ∃ c, ∀ i < n + 1, B (e i) (f - cmb (n + 1) e c) = 0
  intro f
  --> f : SS
  obtain ⟨c, hc⟩ := ih f; obtain ⟨d, hd⟩ := ih (e n)
  --> c : ℕ → ℝ;  hc : ∀ i < n, B (e i) (f - cmb n e c) = 0;  d : ℕ → ℝ
  --> hd : ∀ i < n, B (e i) (e n - cmb n e d) = 0
  obtain ⟨t, ht⟩ : ∃ t : ℝ, B (e n - cmb n e d) (f - cmb n e c - t • (e n - cmb n e d)) = 0 := by
    generalize e n - cmb n e d = u; generalize f - cmb n e c = g
    --> u g : SS  ⊢ ∃ t, B u (g - t • u) = 0
    simp only [H.subr, H.smulr]
    --> ⊢ ∃ t, B u g - t * B u u = 0
    by_cases z : B u u = 0
    --> z : B u u = 0
    · have := discrim_le_zero (a := 0) (b := 2 * B u g) (c := B g g) fun t => by
        --> t : ℝ  ⊢ 0 ≤ 0 * (t * t) + 2 * B u g * t + B g g
        have := p (t • u + g); simp only [H.addl, H.addr, H.smull, H.smulr, z, H.comm g u] at this; /-> this : 0 ≤ t * (t * 0) + t * B u g + (t * B u g + B g g) -/ linarith
      --> this : discrim 0 (2 * B u g) (B g g) ≤ 0
      exact ⟨0, by simpa [discrim] using this⟩
    --> z : ¬B u u = 0
    · exact ⟨B u g / B u u, by simp [z]⟩
  have o : ∀ i < n, B (e i) (f - cmb n e c - t • (e n - cmb n e d)) = 0 := fun i hi => by rw [H.subr, H.smulr, hc i hi, hd i hi]; /-> i : ℕ;  hi : i < n  ⊢ 0 - t * 0 = 0 -/ simp
  rw [H.subl] at ht; nth_rw 3 [cmb] at ht
  --> ht : B (e n) … - B (∑ p ∈ range n, d p • e p) (f - cmb n e c - t • (e n - cmb n e d)) = 0
  rw [H.cl, sc fun i hi => by rw [o i hi]] at ht
  --> ht : B (e n) (f - cmb n e c - t • (e n - cmb n e d)) - ∑ i ∈ range n, d i * 0 = 0
  refine ⟨fun i => if i < n then c i - t * d i else t, ?_⟩
  --> ⊢ ∀ i < n + 1, B (e i) (f - cmb (n + 1) e fun i => if i < n then c i - t * d i else t) = 0
  have : f - cmb (n + 1) e (fun i => if i < n then c i - t * d i else t) = f - cmb n e c - t • (e n - cmb n e d) := by
    rw [cmb, sum_range_succ, sc fun i hi => by rw [if_pos hi]]; simp only [lt_self_iff_false, if_false, sub_smul, mul_smul, sum_sub_distrib, ← smul_sum, cmb]; /-> ⊢ f - (∑ x ∈ range n, c x • e x - t • ∑ x ∈ range n, d x • e x + t • e n) = f - ∑ p ∈ range n, c p • e p - t • (e n - ∑ p ∈ range n, d p • e p) -/ module
  rw [this, Nat.forall_lt_succ_right]; /-> ⊢ (∀ m < n, B (e m) (f - cmb n e c - t • (e n - cmb n e d)) = 0) ∧ B (e n) (f - cmb n e c - t • (e n - cmb n e d)) = 0 -/ exact ⟨o, by simpa using ht⟩
end

structure BF (G : (Space → ℝ) → (Space → ℝ) → ℝ) : Prop where
  comm : ∀ f g, G f g = G g f
  lin : ∀ {f g h} (c : ℝ), BI f → BI g → BI h → G (fun x => f x + c * g x) h = G f h + c * G g h
def IP (f g : Space → ℝ) : ℝ := ∫ x, f x * g x
lemma BI.cmb {n} {f : ℕ → Space → ℝ} (h : ∀ i < n, BI (f i)) (c : ℕ → ℝ) : BI fun x => ∑ i ∈ range n, c i * f i x :=
  BI.sum _ fun i hi => (h i (mem_range.1 hi)).smul _
lemma bIP : BF IP := ⟨fun f g => by simp only [IP, mul_comm], fun c a b d => ((HI.add ⟨(a.mul d).i, rfl⟩ (HI.smul ⟨(b.mul d).i, rfl⟩ c)).cg (fun x => by ring) rfl).2⟩
lemma bKB {K} (p : Pt K) (e : ∀ x, K (-x) = K x) : BF (KB K) :=
  ⟨KB_comm e, fun c a b d => ((HI.add (X := Space × Space) ⟨a.int2 d p, rfl⟩ (HI.smul ⟨b.int2 d p, rfl⟩ c)).cg (fun x => by ring) rfl).2⟩
lemma BF.sum {G} (H : BF G) {n} {f : ℕ → Space → ℝ} (h : ∀ i < n, BI (f i)) {g} (k : BI g) (c : ℕ → ℝ) :
    G (fun x => ∑ i ∈ range n, c i * f i x) g = ∑ i ∈ range n, c i * G (f i) g := by
  induction' n with n ih
  --> h : ∀ i < 0, BI (f i)  ⊢ G (fun x => ∑ i ∈ range 0, c i * f i x) g = ∑ i ∈ range 0, c i * G (f i) g
  · simpa using H.lin (-1) k k k
  --> ih : (∀ i < n, BI (f i)) → G (fun x => ∑ i ∈ range n, c i * f i x) g = ∑ i ∈ range n, c i * G (f i) g
  --> h : ∀ i < n + 1, BI (f i)
  --> ⊢ G (fun x => ∑ i ∈ range (n + 1), c i * f i x) g = ∑ i ∈ range (n + 1), c i * G (f i) g
  rw [Nat.forall_lt_succ_right] at h
  --> h : (∀ m < n, BI (f m)) ∧ BI (f n)
  simp only [sum_range_succ]; /-> ⊢ G (fun x => ∑ i ∈ range n, c i * f i x + c n * f n x) g = ∑ i ∈ range n, c i * G (f i) g + c n * G (f n) g -/ rw [H.lin _ (BI.cmb h.1 c) h.2 k, ih h.1]
lemma BF.sumr {G} (H : BF G) {n} {f : ℕ → Space → ℝ} (h : ∀ i < n, BI (f i)) {g} (k : BI g) (c : ℕ → ℝ) :
    G g (fun x => ∑ i ∈ range n, c i * f i x) = ∑ i ∈ range n, c i * G g (f i) := by simp only [H.comm g, H.sum h k]
lemma BF.qf {G} (H : BF G) {n} {f g : ℕ → Space → ℝ} (h : ∀ i < n, BI (f i)) (k : ∀ i < n, BI (g i)) (c d : ℕ → ℝ) :
    G (fun x => ∑ i ∈ range n, c i * f i x) (fun x => ∑ i ∈ range n, d i * g i x) = QF n (fun i j => G (f i) (g j)) c d := by
  rw [H.sum h (BI.cmb k d), QF_d]; /-> ⊢ (∑ i ∈ range n, c i * G (f i) fun x => ∑ i ∈ range n, d i * g i x) = dot n c fun i => dot n d fun j => G (f i) (g j) -/ exact sc fun i hi => by rw [H.sumr k (h i hi)]; /-> i : ℕ;  hi : i < n  ⊢ c i * ∑ i_1 ∈ range n, d i_1 * G (f i) (g i_1) = c i * (fun i => dot n d fun j => G (f i) (g j)) i -/ rfl
lemma BF.sq {G} (H : BF G) {f g} (a : BI f) (b : BI g) (c : ℝ) : G (fun x => f x + c * g x) (fun x => f x + c * g x) = G f f + 2 * c * G f g + c ^ 2 * G g g := by
  rw [H.lin c a b (a.add (b.smul c)), H.comm f, H.comm g, H.lin c a b a, H.lin c a b b, H.comm g f]; /-> ⊢ G f f + c * G f g + c * (G f g + c * G g g) = G f f + 2 * c * G f g + c ^ 2 * G g g -/ ring
lemma cmb_fn (n f c) : ⇑(cmb n f c) = fun x => ∑ p ∈ range n, c p * f p x := by ext; /-> x✝ : Space  ⊢ (cmb n f c) x✝ = ∑ p ∈ range n, c p * (f p) x✝ -/ simp [cmb]
lemma proj {σ} (h : BI σ) (f v : SS) {k κ g : ℝ} (a : ℝ) (o : TB v f + (κ + k) * SB v f = 0)
    (d : ∀ u : SS, 2 * IP (fun x => σ x + -κ * v x) u ≤ TB u u + k * SB u u + g) :
    2 * a * IP σ f ≤ a ^ 2 * (TB f f + k * SB f f) + g - 2 * IP σ v + TB v v + (k + 2 * κ) * SB v v := by
  have := d (v + a • f)
  --> this : 2 * IP (fun x => σ x + -κ * v x) ⇑(v + a • f) ≤ TB (v + a • f) (v + a • f) + k * SB (v + a • f) (v + a • f) + g
  have e : IP σ ⇑(v + a • f) = IP σ v + a * IP σ f := by simp only [bIP.comm σ]; /-> ⊢ IP (⇑(v + a • f)) σ = IP (⇑v) σ + a * IP (⇑f) σ -/ exact bIP.lin a (bi v) (bi f) h
  rw [bIP.lin _ h (bi v) (bi _), e, show IP v ⇑(v + a • f) = SB v (v + a • f) from rfl] at this
  --> this : 2 * (IP σ ⇑v + a * IP σ ⇑f + -κ * SB v (v + a • f)) ≤ …
  simp only [bTB.addl, bTB.addr, bTB.smull, bTB.smulr, bSB.addl, bSB.addr, bSB.smull, bSB.smulr, bTB.comm f v, SB_comm f v] at this
  --> this : 2 * (IP σ ⇑v + a * IP σ ⇑f + -κ * (SB v v + a * SB v f)) ≤ TB v v + a * TB v f + (a * TB v f + a * (a * TB f f)) + k * (SB v v + a * SB v f + (a * SB v f + a * (a * SB f f))) + g
  linear_combination this + 2 * a * o
lemma Pt.inv2 : Pt fun x => 1 / ‖x‖ ^ 2 := …  -- left out, as it's much like another proof
lemma Pt.hi {U} (h : Pt U) (f g : SS) : HI (fun x => f x * g x * U x) (PB U f g) := ⟨((bi f).mul (bi g)).int h, rfl⟩
lemma SB_hi (f g : SS) : HI (fun x => f x * g x) (SB f g) := ⟨((bi f).mul (bi g)).i, rfl⟩
lemma HI.le {X : Type} [MeasureSpace X] {f g : X → ℝ} {u v} (h : HI f u) (k : HI g v) (l : ∀ᵐ x, f x ≤ g x) : u ≤ v := h.2 ▸ k.2 ▸ integral_mono_ae h.1 k.1 l

end Fk
end

open MeasureTheory
noncomputable section
namespace Fk
open Finset Real
open Numerics hiding nn cf erf

variable [FA : FA_] [FB : FB_]
lemma wp {k} (h : k < 144) : nb + k < np := by rw [FB.wl.1]; /-> ⊢ nb + k < nb + 144 -/ omega
lemma wsp {k} (h : k < 24) : 0 < Numerics.sg (nb + k) := sgp (wp (by omega))
lemma gcp {k} (h : k < 24) : 0 ≤ gc k := div_nonneg (FB.vc k h).le (by positivity)
lemma gsum_0 {a n} (h : a + n ≤ 24) (d) : 0 ≤ gsum a n d := sum_nonneg fun k hk => mul_nonneg (gcp (by simp at hk; omega)) (exp_pos _).le
lemma gsum_m {a n} (h : a + n ≤ 24) {c d} (l : c ≤ d) : gsum a n d ≤ gsum a n c := sle fun k hk => by
  --> ⊢ gc (a + k) * rexp (-d / Numerics.sg (nb + (a + k))) ≤ gc (a + k) * rexp (-c / Numerics.sg (nb + (a + k)))
  have := gcp (k := a + k) (by omega); have := wsp (k := a + k) (by omega); /-> this✝ : 0 ≤ gc (a + k);  this : 0 < Numerics.sg (nb + (a + k)) -/ gcongr
lemma gsum_t {a n} (h : a + n ≤ 24) (d) : gsum a n d * d ≤ ∑ k ∈ range n, gc (a + k) * Numerics.sg (nb + (a + k)) := by
  rw [gsum, sum_mul]; refine sle fun k hk => ?_
  --> k : ℕ;  hk : k < n
  --> ⊢ gc (a + k) * rexp (-d / Numerics.sg (nb + (a + k))) * d ≤ gc (a + k) * Numerics.sg (nb + (a + k))
  rw [mul_assoc]; refine mul_le_mul_of_nonneg_left ?_ (gcp (by omega))
  --> ⊢ rexp (-d / Numerics.sg (nb + (a + k))) * d ≤ Numerics.sg (nb + (a + k))
  rw [neg_div, exp_neg, inv_mul_le_iff₀ (exp_pos _), ← div_le_iff₀ (wsp (by omega))]; /-> ⊢ d / Numerics.sg (nb + (a + k)) ≤ rexp (d / Numerics.sg (nb + (a + k))) -/ exact le_trans (by simp) (add_one_le_exp _)
lemma gsum_N (a n P x) : gsum a n (‖x - P‖ ^ 2) = ∑ k ∈ range n, vc (a + k) * NG (Numerics.sg (nb + (a + k))) P x := by
  simp only [gsum, gc, NG, nn]; /-> ⊢ ∑ k ∈ range n, vc (a + k) / √(π * Numerics.sg (nb + (a + k))) ^ 3 * rexp (-‖x - P‖ ^ 2 / Numerics.sg (nb + (a + k))) = ∑ k ∈ range n, vc (a + k) * (rexp (-‖x - P‖ ^ 2 / Numerics.sg (nb + (a + k))) / √(π * Numerics.sg (nb + (a + k))) ^ 3) -/ sring
lemma gsum_bi {a n} (h : a + n ≤ 24) (P : Space) : BI fun x => gsum a n (‖x - P‖ ^ 2) := by
  simp only [gsum_N]; /-> ⊢ BI fun x => ∑ k ∈ range n, vc (a + k) * NG (Numerics.sg (nb + (a + k))) P x -/ exact BI.cmb (fun k hk => NG_bi (wsp (by omega)) P) _
lemma grid_0 (a h) : grid a h 0 = 0 := by simp [grid]
lemma grid_p {a h} (i) (p : 0 ≤ a := by norm_num) (q : 0 ≤ h := by norm_num) : 0 ≤ grid a h i := mul_nonneg p (sub_nonneg.2 (one_le_exp (by positivity)))
lemma wq_le {r} (h : 0 < r) : 1 ≤ qr r * (1 / r - gsum 22 2 (r ^ 2)) := by
  suffices gsum 22 2 (r ^ 2) * (1 + r * qp r) ≤ qp r by
    --> this : gsum 22 2 (r ^ 2) * (1 + r * qp r) ≤ qp r
    rw [show qr r = r * (1 + r * qp r) by unfold qr qp; ring, mul_right_comm, mul_sub, mul_one_div_cancel h.ne']; /-> ⊢ 1 ≤ (1 - r * gsum 22 2 (r ^ 2)) * (1 + r * qp r) -/ linarith [mul_le_mul_of_nonneg_left this h.le]
  have w0 := gsum_0 (a := 22) (n := 2) le_rfl (r ^ 2)
  --> w0 : 0 ≤ gsum 22 2 (r ^ 2)
  rcases le_or_gt r 200 with l | l
  --> l : r ≤ 200
  · obtain ⟨i, hi, a, b⟩ := cover gr1 ((grid_0 _ _).trans_lt h) _ (l.trans FB.wq.2.1)
    --> i : ℕ;  hi : i < 800000;  a : gr1 i < r;  b : r ≤ gr1 (i + 1)
    have z : 0 ≤ gr1 i := grid_p i
    have p0 : 0 < qp (gr1 i) := by unfold qp; /-> ⊢ 0 < 0.2583 + 663e-4 * gr1 i + 1478e-5 * gr1 i ^ 2 + 972e-6 * gr1 i ^ 4 -/ positivity
    have p1 : qp (gr1 i) ≤ qp r := by unfold qp; /-> ⊢ 0.2583 + 663e-4 * gr1 i + 1478e-5 * gr1 i ^ 2 + 972e-6 * gr1 i ^ 4 ≤ 0.2583 + 663e-4 * r + 1478e-5 * r ^ 2 + 972e-6 * r ^ 4 -/ gcongr
    have m := gsum_m (a := 22) (n := 2) le_rfl (pow_le_pow_left₀ z a.le 2)
    --> m : gsum 22 2 (r ^ 2) ≤ gsum 22 2 (gr1 i ^ 2)
    have := (mul_le_mul m (show 1 + r * qp (gr1 i) ≤ _ by gcongr) (by positivity) (w0.trans m)).trans (FB.wq.1 i hi)
    --> this : gsum 22 2 (r ^ 2) * (1 + r * qp (gr1 i)) ≤ qp (gr1 i)
    have k : 0 ≤ 1 - gsum 22 2 (r ^ 2) * r := nonneg_of_mul_nonneg_left (by linarith) p0
    linarith [mul_le_mul_of_nonneg_left p1 k]
  --> l : 200 < r
  · have t := (gsum_t (a := 22) (n := 2) le_rfl (r ^ 2)).trans FB.wq.2.2
    --> t : gsum 22 2 (r ^ 2) * r ^ 2 ≤ 100
    have p : 0.1 ≤ qp r := by unfold qp; /-> ⊢ 0.1 ≤ 0.2583 + 663e-4 * r + 1478e-5 * r ^ 2 + 972e-6 * r ^ 4 -/ linarith [pow_pos h 2, pow_pos h 4]
    generalize gsum 22 2 (r ^ 2) = w at *
    --> w : ℝ;  w0 : 0 ≤ w;  t : w * r ^ 2 ≤ 100  ⊢ w * (1 + r * qp r) ≤ qp r
    have : w * r ≤ 1 / 2 := by linarith [mul_le_mul_of_nonneg_left l.le (mul_nonneg w0 h.le)]
    linarith [mul_le_mul_of_nonneg_left l.le w0, mul_le_mul_of_nonneg_left this (show 0 ≤ qp r by linarith)]
lemma mfun_b {a b d} (a0 : 0 ≤ a) (h : a ≤ d) (k : d ≤ b) : mfun a b ≤ mfun d d ∧ mc 3 * (1 - exp (-a / ms 3)) ^ 3 ≤ mfun a b := by
  obtain ⟨_, _⟩ := FB.mc 0 (by simp); obtain ⟨_, _⟩ := FB.mc 1 (by simp); obtain ⟨_, _⟩ := FB.mc 2 (by simp); obtain ⟨_, s⟩ := FB.mc 3 (by simp)
  --> left✝³ : 0 < mc 0;  right✝² : 0 < ms 0;  left✝² : 0 < mc 1;  right✝¹ : 0 < ms 1;  left✝¹ : 0 < mc 2
  --> right✝ : 0 < ms 2;  left✝ : 0 < mc 3;  s : 0 < ms 3
  have : 0 ≤ 1 - exp (-a / ms 3) := sub_nonneg.2 (exp_le_one_iff.2 (div_nonpos_of_nonpos_of_nonneg (by linarith) s.le))
  exact ⟨by unfold mfun; gcongr, le_add_of_nonneg_left (by positivity)⟩
lemma vg_le {r} (h : 0 < r) : (1 / r - gsum 0 22 (r ^ 2)) ^ 2 ≤ mfun (r ^ 2) (r ^ 2) * (0.00028 * (1 / r ^ 2) + 0.002) := by
  suffices (1 - r * gsum 0 22 (r ^ 2)) ^ 2 ≤ mfun (r ^ 2) (r ^ 2) * (0.00028 + 0.002 * r ^ 2) by field_simp; /-> this : (1 - r * gsum 0 22 (r ^ 2)) ^ 2 ≤ mfun (r ^ 2) (r ^ 2) * (28e-5 + 2e-3 * r ^ 2)  ⊢ (1 - r * gsum 0 22 (r ^ 2)) ^ 2 ≤ mfun (r ^ 2) (r ^ 2) * (28e-5 + r ^ 2 * 2e-3) -/ linarith
  have w0 := gsum_0 (a := 0) (n := 22) (by simp) (r ^ 2)
  --> w0 : 0 ≤ gsum 0 22 (r ^ 2)
  obtain ⟨F, F1, F2, F3⟩ := FB.vg
  --> F : ∀ i < 650000, max (1 - gr2 i * vgt (i + 1)) (gr2 (i + 1) * vgt i - 1) ^ 2 ≤ mfun (gr2 i ^ 2) (gr2 (i + 1) ^ 2) * (28e-5 + 2e-3 * gr2 i ^ 2)
  --> F1 : 400 ≤ gr2 650000;  F2 : ∑ k ∈ range 22, gc (0 + k) * Numerics.sg (nb + (0 + k)) ≤ 400
  --> F3 : 1 ≤ mc 3 * (1 - rexp (-400 ^ 2 / ms 3)) ^ 3 * 320
  have m0 : 0 ≤ mfun (r ^ 2) (r ^ 2) := by have := mfun_b le_rfl (sq_nonneg r) le_rfl; /-> this : mfun 0 (r ^ 2) ≤ mfun (r ^ 2) (r ^ 2) ∧ mc 3 * (1 - rexp (-0 / ms 3)) ^ 3 ≤ mfun 0 (r ^ 2) -/ simpa using this.2.trans this.1
  rcases le_or_gt r 400 with l | l
  --> l : r ≤ 400
  · obtain ⟨i, hi, a, b⟩ := cover gr2 ((grid_0 _ _).trans_lt h) _ (l.trans F1)
    --> i : ℕ;  hi : i < 650000;  a : gr2 i < r;  b : r ≤ gr2 (i + 1)
    have z : 0 ≤ gr2 i := grid_p i
    have a2 := pow_le_pow_left₀ z a.le 2; have b2 := pow_le_pow_left₀ h.le b 2
    --> a2 : gr2 i ^ 2 ≤ r ^ 2;  b2 : r ^ 2 ≤ gr2 (i + 1) ^ 2
    refine le_trans ?_ ((F i hi).trans (mul_le_mul (mfun_b (sq_nonneg _) a2 b2).1 (by linarith) (by positivity) m0))
    --> ⊢ (1 - r * gsum 0 22 (r ^ 2)) ^ 2 ≤ max (1 - gr2 i * vgt (i + 1)) (gr2 (i + 1) * vgt i - 1) ^ 2
    have u : gr2 i * vgt (i + 1) ≤ _ := mul_le_mul a.le (gsum_m (by simp) b2) (gsum_0 (by simp) _) h.le
    --> u : gr2 i * vgt (i + 1) ≤ r * gsum 0 22 (r ^ 2)
    have v : _ ≤ gr2 (i + 1) * vgt i := mul_le_mul b (gsum_m (by simp) a2) w0 (by linarith)
    --> v : r * gsum 0 22 (r ^ 2) ≤ gr2 (i + 1) * vgt i
    exact sq_le_sq' (neg_le.1 (le_max_of_le_right (by linarith))) (le_max_of_le_left (by linarith))
  --> l : 400 < r
  · have t := (gsum_t (a := 0) (n := 22) (by simp) (r ^ 2)).trans F2
    --> t : gsum 0 22 (r ^ 2) * r ^ 2 ≤ 400
    have l2 := pow_le_pow_left₀ (by simp) l.le 2
    --> l2 : 400 ^ 2 ≤ r ^ 2
    obtain ⟨m1, m2⟩ := mfun_b (by simp) l2 le_rfl
    --> m1 : mfun (400 ^ 2) (r ^ 2) ≤ mfun (r ^ 2) (r ^ 2)
    --> m2 : mc 3 * (1 - rexp (-400 ^ 2 / ms 3)) ^ 3 ≤ mfun (400 ^ 2) (r ^ 2)
    generalize gsum 0 22 (r ^ 2) = w at *
    --> w : ℝ;  w0 : 0 ≤ w;  t : w * r ^ 2 ≤ 400
    --> ⊢ (1 - r * w) ^ 2 ≤ mfun (r ^ 2) (r ^ 2) * (28e-5 + 2e-3 * r ^ 2)
    have p := mul_nonneg w0 h.le
    --> p : 0 ≤ w * r
    have : w * r ≤ 1 := by linarith [mul_le_mul_of_nonneg_left l.le p]
    generalize mc 3 * _ = u at F3 m2
    --> u : ℝ;  F3 : 1 ≤ u * 320;  m2 : u ≤ mfun (400 ^ 2) (r ^ 2)
    linarith [mul_le_mul_of_nonneg_left this p, mul_le_mul_of_nonneg_left l2 m0, m0]

lemma ZZ_p (A) : 0 < ZZ A := by unfold ZZ; /-> ⊢ 0 < if A < 4 then 3 else 1 -/ split_ifs <;> simp
def Wc (e : ℕ) (x : Space) : ℝ := rho e + 0.012 + 0.02 * tau e + ∑ A ∈ range 6, (ZZ A / max ‖x - rv A‖ (0.00048 / ZZ A) - 2 * gsum 22 2 (‖x - rv A‖ ^ 2))
lemma Wc_pt (e) : Pt (Wc e) := (Pt.const _).add <| Pt.sum _ fun A _ => Pt.sub (Pt.bdd (by fun_prop) (ZZ A / (0.00048 / ZZ A)) fun x => by
  --> ⊢ |ZZ A / max ‖x - rv A‖ (48e-5 / ZZ A)| ≤ ZZ A / (48e-5 / ZZ A)
  have := ZZ_p A
  --> this : 0 < ZZ A
  rw [abs_of_nonneg (by positivity)]; gcongr; exact le_max_right _ _) ((gsum_bi le_rfl _).pt.smul 2)
def BX (e n : ℕ) : Space → ℝ := bx (fun d => ept (nlo e n d)) fun d => ept (nhi e n d)
variable {e n : ℕ}
lemma bok (he : e < 2) (hn : n < NN e) : OK (fun d => ept (nlo e n d)) fun d => ept (nhi e n d) :=
  have h := fun d hd => sub_pos.1 (FB.side e he n hn d hd)
  ⟨h 0 (by simp), h 1 (by simp), h 2 (by simp)⟩
lemma wexc_le {w} (h : wexc e n w = 0) (x) : Wc e x * BX e n x ≤ w * BX e n x := by
  rw [BX, bx_eq]; split_ifs with k
  swap; /-> k : ¬∀ (d : Fin 3), ept (nlo e n ↑d) < x.ofLp d ∧ x.ofLp d ≤ ept (nhi e n ↑d)  ⊢ Wc e x * 0 ≤ w * 0 -/ simp
  --> k : ∀ (d : Fin 3), ept (nlo e n ↑d) < x.ofLp d ∧ x.ofLp d ≤ ept (nhi e n ↑d)  ⊢ Wc e x * 1 ≤ w * 1
  simp only [wexc, sum_eq_zero_iff, mem_range, ite_eq_left_iff, one_ne_zero, imp_false, not_not] at h
  choose i i6 a b using fun d : Fin 3 => cover (cut e n d) (r := x d) (by simpa [cut] using (k d).1) 6 (by simpa [cut] using (k d).2)
  --> i : Fin 3 → ℕ;  i6 : ∀ (d : Fin 3), i d < 6;  a : ∀ (d : Fin 3), cut e n (↑d) (i d) < x.ofLp d
  --> b : ∀ (d : Fin 3), x.ofLp d ≤ cut e n (↑d) (i d + 1)
  rw [mul_one, mul_one]
  --> ⊢ Wc e x ≤ w
  refine le_trans (add_le_add le_rfl (sle fun A _ => ?_)) (h _ (i6 0) _ (i6 1) _ (i6 2))
  --> A : ℕ;  x✝ : A < 6  ⊢ (long)
  have := ZZ_p A
  --> this : 0 < ZZ A  ⊢ (long)
  have N : ‖x - rv A‖ ^ 2 = (x 0 - RR A 0) ^ 2 + (x 1 - RR A 1) ^ 2 + (x 2 - RR A 2) ^ 2 := by rw [nsq]; /-> ⊢ (x - rv A).ofLp 0 ^ 2 + (x - rv A).ofLp 1 ^ 2 + (x - rv A).ofLp 2 ^ 2 = … -/ simp [rv]
  have u : ∀ d : Fin 3, max 0 (max (cut e n d (i d) - RR A d) (RR A d - cut e n d (i d + 1))) ^ 2 ≤ (x d - RR A d) ^ 2 := fun d => by
    --> d : Fin 3
    --> ⊢ max 0 (max (cut e n (↑d) (i d) - RR A ↑d) (RR A ↑d - cut e n (↑d) (i d + 1))) ^ 2 ≤ (x.ofLp d - RR A ↑d) ^ 2
    rw [← sq_abs (_ - _)]; gcongr
    --> ⊢ max 0 (max (cut e n (↑d) (i d) - RR A ↑d) (RR A ↑d - cut e n (↑d) (i d + 1))) ≤ |x.ofLp d - RR A ↑d|
    exact max_le (abs_nonneg _) (max_le (by linarith [a d, le_abs_self (x d - RR A d)]) (by linarith [b d, neg_le_abs (x d - RR A d)]))
  have v : ∀ d : Fin 3, (x d - RR A d) ^ 2 ≤ max (RR A d - cut e n d (i d)) (cut e n d (i d + 1) - RR A d) ^ 2 := fun d =>
    sq_le_sq' (neg_le.1 (le_max_of_le_left (by linarith [a d]))) (le_max_of_le_right (by linarith [b d]))
  refine sub_le_sub (div_le_div_of_nonneg_left this.le (by positivity) (max_le_max (sqrt_le_iff.2 ⟨norm_nonneg _, ?_⟩) le_rfl)) (mul_le_mul_of_nonneg_left (gsum_m le_rfl ?_) (by simp))
  --> ⊢ max 0 (max (cut e n 0 (i 0) - RR A 0) (RR A 0 - cut e n 0 (i 0 + 1))) ^ 2 + max 0 (max (cut e n 1 (i 1) - RR A 1) (RR A 1 - cut e n 1 (i 1 + 1))) ^ 2 + max 0 (max (cut e n 2 (i 2) - RR A 2) (RR A 2 - cut e n 2 (i 2 + 1))) ^ 2 ≤ ‖x - rv A‖ ^ 2
  · rw [N]; /-> ⊢ … ≤ (x.ofLp 0 - RR A 0) ^ 2 + (x.ofLp 1 - RR A 1) ^ 2 + (x.ofLp 2 - RR A 2) ^ 2 -/ exact add_le_add_three (u 0) (u 1) (u 2)
  --> ⊢ ‖x - rv A‖ ^ 2 ≤ max (RR A 0 - cut e n 0 (i 0)) (cut e n 0 (i 0 + 1) - RR A 0) ^ 2 + max (RR A 1 - cut e n 1 (i 1)) (cut e n 1 (i 1 + 1) - RR A 1) ^ 2 + max (RR A 2 - cut e n 2 (i 2)) (cut e n 2 (i 2 + 1) - RR A 2) ^ 2
  · rw [N]; /-> ⊢ (x.ofLp 0 - RR A 0) ^ 2 + (x.ofLp 1 - RR A 1) ^ 2 + (x.ofLp 2 - RR A 2) ^ 2 ≤ … -/ exact add_le_add_three (v 0) (v 1) (v 2)
lemma i1_sp {a b c : ℝ} (h : a < b) (k : b < c) (x) : i1 a c x = i1 a b x + i1 b c x := by unfold i1; /-> ⊢ (if a < x ∧ x ≤ c then 1 else 0) = (if a < x ∧ x ≤ b then 1 else 0) + if b < x ∧ x ≤ c then 1 else 0 -/ grind
lemma tree_le (he : e < 2) (f : SS) : PB (Wc e) f f ≤ eps e * TB f f + ∑ j ∈ range (nz e 0), (lsc e j * IP (BX e (lf e j)) f) ^ 2 := by
  obtain ⟨e0, -, -, -, sh, n0, a0, rt⟩ := FB.par e he
  --> e0 : 0 < eps e;  sh : rho e + 12e-3 + 2e-2 * tau e ≤ -0.3;  n0 : 0 < NN e;  a0 : na e 0 = 0
  --> rt : ∀ d < 3, ept (nlo e 0 d) = -64 ∧ ept (nhi e 0 d) = 64
  let D := fun x => f x * f x * Wc e x + -(eps e / 2) * ∑ d, DD d f x * DD d f x
  let Y := fun k => ∑ j ∈ range k, (lsc e j * IP (BX e (lf e j)) f) ^ 2
  have D0 : ∀ x, -(eps e / 2) * ∑ d, DD d f x * DD d f x ≤ 0 := fun x => mul_nonpos_of_nonpos_of_nonneg (by linarith) (sum_nonneg fun _ _ => mul_self_nonneg _)
  have DI : HI D _ := ((Wc_pt e).hi f f).add ((HI.sum univ fun d _ => SB_hi _ _).smul _)
  --> DI : HI D (PB (Wc e) f f + -(eps e / 2) * ∑ i, SB ((DD i) f) ((DD i) f))
  have B0 : ∀ n x, 0 ≤ BX e n x := fun n x => by rw [BX, bx_eq]; /-> n : ℕ;  x : Space  ⊢ 0 ≤ if ∀ (d : Fin 3), ept (nlo e n ↑d) < x.ofLp d ∧ x.ofLp d ≤ ept (nhi e n ↑d) then 1 else 0 -/ positivity
  have I : ∀ n < NN e, HI (fun x => D x * BX e n x) (∫ x, D x * BX e n x) := fun n hn =>
    let ⟨C, h⟩ := (bx_bi (bok he hn)).b
    ⟨DI.1.mul_bdd (bx_bi (bok he hn)).i.1 (.of_forall h), rfl⟩
  have key : ∀ n < NN e, ∫ x, D x * BX e n x ≤ Y (nz e n) - Y (na e n) := by
    intro n hn
    --> n : ℕ;  hn : n < NN e
    induction' hk : NN e - n using Nat.strong_induction_on with k ih generalizing n
    --> k : ℕ
    --> ih : ∀ m < k, ∀ n < NN e, NN e - n = m → ∫ (x : Space), D x * BX e n x ≤ Y (nz e n) - Y (na e n)
    --> hk : NN e - n = k
    rcases FB.tree e he n hn with ⟨k3, r1, r2, a1, a2, a3, H⟩ | ⟨a1, H⟩ | ⟨a1, a2, w0, H, S⟩
    --> k3 : nk e n < 3;  r1 : n + 1 < nr e n;  r2 : nr e n < NN e;  a1 : na e (n + 1) = na e n
    --> a2 : na e (nr e n) = nz e (n + 1);  a3 : nz e (nr e n) = nz e n
    --> H : ∀ d < 3, nlo e (n + 1) d = nlo e n d ∧ nhi e (nr e n) d = nhi e n d ∧ if d = nk e n then nlo e (nr e n) d = nhi e (n + 1) d else nlo e (nr e n) d = nlo e n d ∧ nhi e (n + 1) d = nhi e n d
    · have p := ih _ (by omega) (n + 1) (by omega) rfl; have q := ih _ (by omega) (nr e n) r2 rfl
      --> p : ∫ (x : Space), D x * BX e (n + 1) x ≤ Y (nz e (n + 1)) - Y (na e (n + 1))
      --> q : ∫ (x : Space), D x * BX e (nr e n) x ≤ Y (nz e (nr e n)) - Y (na e (nr e n))
      rw [a1] at p; rw [a2, a3] at q
      --> p : ∫ (x : Space), D x * BX e (n + 1) x ≤ Y (nz e (n + 1)) - Y (na e n)
      --> q : ∫ (x : Space), D x * BX e (nr e n) x ≤ Y (nz e n) - Y (nz e (n + 1))
      rw [(((I (n + 1) (by omega)).add (I _ r2)).cg (g := fun x => D x * BX e n x) (fun x => ?_) rfl).2]; /-> ⊢ (∫ (x : Space), D x * BX e (n + 1) x) + ∫ (x : Space), D x * BX e (nr e n) x ≤ Y (nz e n) - Y (na e n) -/ linarith
      --> x : Space  ⊢ D x * BX e n x = D x * BX e (n + 1) x + D x * BX e (nr e n) x
      obtain ⟨u0, u1, u2⟩ := bok (n := n + 1) he (by omega); obtain ⟨v0, v1, v2⟩ := bok he r2
      --> u0 : (fun d => ept (nlo e (n + 1) d)) 0 < (fun d => ept (nhi e (n + 1) d)) 0
      --> u1 : (fun d => ept (nlo e (n + 1) d)) 1 < (fun d => ept (nhi e (n + 1) d)) 1
      --> u2 : (fun d => ept (nlo e (n + 1) d)) 2 < (fun d => ept (nhi e (n + 1) d)) 2
      --> v0 : (fun d => ept (nlo e (nr e n) d)) 0 < (fun d => ept (nhi e (nr e n) d)) 0
      --> v1 : (fun d => ept (nlo e (nr e n) d)) 1 < (fun d => ept (nhi e (nr e n) d)) 1
      --> v2 : (fun d => ept (nlo e (nr e n) d)) 2 < (fun d => ept (nhi e (nr e n) d)) 2
      simp only [Nat.forall_lt_succ_right] at H
      generalize nk e n = d at *
      --> d : ℕ;  k3 : d < 3
      interval_cases d <;> simp at H <;> simp only [BX, bx, H] at u0 u1 u2 v0 v1 v2 ⊢
      --> k3 : 0 < 3
      --> H : ((nlo e (n + 1) 0 = nlo e n 0 ∧ nhi e (nr e n) 0 = nhi e n 0 ∧ nlo e (nr e n) 0 = nhi e (n + 1) 0) ∧ nlo e (n + 1) 1 = nlo e n 1 ∧ nhi e (nr e n) 1 = nhi e n 1 ∧ nlo e (nr e n) 1 = nlo e n 1 ∧ nhi e (n + 1) 1 = nhi e n 1) ∧ nlo e (n + 1) 2 = nlo e n 2 ∧ nhi e (nr e n) 2 = nhi e n 2 ∧ nlo e (nr e n) 2 = nlo e n 2 ∧ nhi e (n + 1) 2 = nhi e n 2
      --> u0 : ept (nlo e n 0) < ept (nhi e (n + 1) 0);  u1 : ept (nlo e n 1) < ept (nhi e n 1)
      --> u2 : ept (nlo e n 2) < ept (nhi e n 2);  v0 : ept (nhi e (n + 1) 0) < ept (nhi e n 0)
      --> v1 : ept (nlo e n 1) < ept (nhi e n 1);  v2 : ept (nlo e n 2) < ept (nhi e n 2)  ⊢ (long)
      · rw [i1_sp u0 v0]; ring
      --> k3 : 1 < 3
      --> H : ((nlo e (n + 1) 0 = nlo e n 0 ∧ nhi e (nr e n) 0 = nhi e n 0 ∧ nlo e (nr e n) 0 = nlo e n 0 ∧ nhi e (n + 1) 0 = nhi e n 0) ∧ nlo e (n + 1) 1 = nlo e n 1 ∧ nhi e (nr e n) 1 = nhi e n 1 ∧ nlo e (nr e n) 1 = nhi e (n + 1) 1) ∧ nlo e (n + 1) 2 = nlo e n 2 ∧ nhi e (nr e n) 2 = nhi e n 2 ∧ nlo e (nr e n) 2 = nlo e n 2 ∧ nhi e (n + 1) 2 = nhi e n 2
      --> u0 : ept (nlo e n 0) < ept (nhi e n 0);  u1 : ept (nlo e n 1) < ept (nhi e (n + 1) 1)
      --> u2 : ept (nlo e n 2) < ept (nhi e n 2);  v0 : ept (nlo e n 0) < ept (nhi e n 0)
      --> v1 : ept (nhi e (n + 1) 1) < ept (nhi e n 1);  v2 : ept (nlo e n 2) < ept (nhi e n 2)  ⊢ (long)
      · rw [i1_sp u1 v1]; ring
      --> k3 : 2 < 3
      --> H : ((nlo e (n + 1) 0 = nlo e n 0 ∧ nhi e (nr e n) 0 = nhi e n 0 ∧ nlo e (nr e n) 0 = nlo e n 0 ∧ nhi e (n + 1) 0 = nhi e n 0) ∧ nlo e (n + 1) 1 = nlo e n 1 ∧ nhi e (nr e n) 1 = nhi e n 1 ∧ nlo e (nr e n) 1 = nlo e n 1 ∧ nhi e (n + 1) 1 = nhi e n 1) ∧ nlo e (n + 1) 2 = nlo e n 2 ∧ nhi e (nr e n) 2 = nhi e n 2 ∧ nlo e (nr e n) 2 = nhi e (n + 1) 2
      --> u0 : ept (nlo e n 0) < ept (nhi e n 0);  u1 : ept (nlo e n 1) < ept (nhi e n 1)
      --> u2 : ept (nlo e n 2) < ept (nhi e (n + 1) 2);  v0 : ept (nlo e n 0) < ept (nhi e n 0)
      --> v1 : ept (nlo e n 1) < ept (nhi e n 1);  v2 : ept (nhi e (n + 1) 2) < ept (nhi e n 2)  ⊢ (long)
      · rw [i1_sp u2 v2]; ring
    --> a1 : nz e n = na e n;  H : wexc e n 0 = 0
    · rw [a1, sub_self]
      --> ⊢ ∫ (x : Space), D x * BX e n x ≤ 0
      exact integral_nonpos fun x => show D x * _ ≤ 0 by
        simp only [D]; /-> ⊢ (f x * f x * Wc e x + -(eps e / 2) * ∑ d, ((DD d) f) x * ((DD d) f) x) * BX e n x ≤ 0 -/ linarith [mul_le_mul_of_nonneg_left (wexc_le H x) (mul_self_nonneg (f x)), mul_le_mul_of_nonneg_left (D0 x) (B0 n x)]
    --> a1 : nz e n = na e n + 1;  a2 : lf e (na e n) = n;  w0 : 0 < bw e n;  H : wexc e n (bw e n) = 0
    --> S : ∀ d < 3, √(2 * bw e n / eps e) * side e n d ≤ 3.14
    · have o := bok he hn
      --> o : OK (fun d => ept (nlo e n d)) fun d => ept (nhi e n d)
      have P := mul_le_mul_of_nonneg_left (poin3 o f (by positivity) S) w0.le
      --> P : bw e n * PB (bx (fun d => ept (nlo e n d)) fun d => ept (nhi e n d)) f f ≤ bw e n * (((∫ (x : Space), f x * bx (fun d => ept (nlo e n d)) (fun d => ept (nhi e n d)) x) ^ 2 / vol (fun d => ept (nlo e n d)) fun d => ept (nhi e n d)) + (√(2 * bw e n / eps e) ^ 2)⁻¹ * ∑ d, PB (bx (fun d => ept (nlo e n d)) fun d => ept (nhi e n d)) ((DD d) f) ((DD d) f))
      have bp : Pt (BX e n) := (bx_bi o).pt
      refine ((I n hn).le (((bp.hi f f).smul (bw e n)).add ((HI.sum univ fun d _ => bp.hi (DD d f) (DD d f)).smul (-(eps e / 2)))) (.of_forall fun x => ?_)).trans ?_
      --> x : Space
      --> ⊢ D x * BX e n x ≤ bw e n * (f x * f x * BX e n x) + -(eps e / 2) * ∑ i, ((DD i) f) x * ((DD i) f) x * BX e n x
      · simp only [D, ← sum_mul]; /-> ⊢ (f x * f x * Wc e x + -(eps e / 2) * ∑ d, ((DD d) f) x * ((DD d) f) x) * BX e n x ≤ bw e n * (f x * f x * BX e n x) + -(eps e / 2) * ((∑ i, ((DD i) f) x * ((DD i) f) x) * BX e n x) -/ linarith [mul_le_mul_of_nonneg_left (wexc_le H x) (mul_self_nonneg (f x))]
      --> ⊢ bw e n * PB (BX e n) f f + -(eps e / 2) * ∑ i, PB (BX e n) ((DD i) f) ((DD i) f) ≤ Y (nz e n) - Y (na e n)
      rw [← BX, ← IP, bIP.comm, sq_sqrt (by positivity)] at P
      --> P : bw e n * PB (BX e n) f f ≤ bw e n * ((IP (BX e n) ⇑f ^ 2 / …) + (2 * bw e n / eps e)⁻¹ * ∑ d, PB (BX e n) ((DD d) f) ((DD d) f))
      have b : bw e n = lsc e (na e n) ^ 2 * vol (fun d => ept (nlo e n d)) fun d => ept (nhi e n d) := rfl
      generalize vol _ _ = v at *
      --> v : ℝ;  P : bw e n * PB (BX e n) f f ≤ bw e n * (IP (BX e n) ⇑f ^ 2 / v + …)
      --> b : bw e n = lsc e (na e n) ^ 2 * v
      have v0 := right_ne_zero_of_mul (b ▸ w0.ne')
      --> v0 : v ≠ 0
      simp only [a1, Y, sum_range_succ, a2, add_sub_cancel_left]
      --> ⊢ … ≤ (lsc e (na e n) * IP (BX e n) ⇑f) ^ 2
      refine (add_le_add P le_rfl).trans_eq ?_
      --> ⊢ bw e n * (IP (BX e n) ⇑f ^ 2 / v + (2 * bw e n / eps e)⁻¹ * ∑ d, PB (BX e n) ((DD d) f) ((DD d) f)) + … = …
      generalize ∑ d, PB (BX e n) (DD d f) (DD d f) = T
      --> T : ℝ  ⊢ bw e n * (IP (BX e n) ⇑f ^ 2 / v + (2 * bw e n / eps e)⁻¹ * T) + -(eps e / 2) * T = …
      field_simp; rw [b]; /-> ⊢ lsc e (na e n) ^ 2 * v * IP (BX e n) ⇑f ^ 2 * 2 + v * eps e * T + -(v * eps e * T) = IP (BX e n) ⇑f ^ 2 * v * 2 * lsc e (na e n) ^ 2 -/ ring
  have k := (DI.le (I 0 n0) (.of_forall fun x => ?_)).trans (key 0 n0)
  --> k : PB (Wc e) f f + -(eps e / 2) * ∑ i, SB ((DD i) f) ((DD i) f) ≤ Y (nz e 0) - Y (na e 0)
  · simp only [Y, a0, sum_range_zero] at k; rw [TB]; /-> k : … ≤ ∑ j ∈ range (nz e 0), (lsc e j * IP (BX e (lf e j)) ⇑f) ^ 2 - 0  ⊢ PB (Wc e) f f ≤ eps e * ((∑ k, SB ((DD k) f) ((DD k) f)) / 2) + … -/ linarith
  --> x : Space  ⊢ D x ≤ D x * BX e 0 x
  rw [BX, bx_eq]; split_ifs with h
  --> h : ∀ (d : Fin 3), ept (nlo e 0 ↑d) < x.ofLp d ∧ x.ofLp d ≤ ept (nhi e 0 ↑d)  ⊢ D x ≤ D x * 1
  · simp
  --> h : ¬∀ (d : Fin 3), ept (nlo e 0 ↑d) < x.ofLp d ∧ x.ofLp d ≤ ept (nhi e 0 ↑d)  ⊢ D x ≤ D x * 0
  obtain ⟨d, hd⟩ := not_forall.1 h
  --> d : Fin 3;  hd : ¬(ept (nlo e 0 ↑d) < x.ofLp d ∧ x.ofLp d ≤ ept (nhi e 0 ↑d))
  simp only [rt d d.2] at hd
  --> hd : ¬(-64 < x.ofLp d ∧ x.ofLp d ≤ 64)
  have x64 : 64 ≤ ‖x‖ := le_trans (by rw [Real.norm_eq_abs]; contrapose! hd; exact ⟨(abs_lt.1 hd).1, (abs_lt.1 hd).2.le⟩) (PiLp.norm_apply_le x d)
  have : Wc e x ≤ 0 := by
    refine (add_le_add sh (sle (g := fun A => ZZ A / 56) fun A hA => (sub_le_self _ (by linarith [gsum_0 (a := 22) (n := 2) le_rfl (‖x - rv A‖ ^ 2)])).trans ?_)).trans (by norm_num [sum_range_succ, ZZ])
    --> A : ℕ;  hA : A < 6  ⊢ ZZ A / max ‖x - rv A‖ (48e-5 / ZZ A) ≤ ZZ A / 56
    have : ‖rv A‖ ≤ 8 := le_of_sq_le_sq (by rw [nsq]; interval_cases A <;> norm_num [rv, RR]) (by simp)
    exact div_le_div_of_nonneg_left (ZZ_p A).le (by simp) (le_max_of_le_left (by linarith [norm_sub_norm_le x (rv A)]))
  simp only [D]; /-> ⊢ f x * f x * Wc e x + -(eps e / 2) * ∑ d, ((DD d) f) x * ((DD d) f) x ≤ (f x * f x * Wc e x + -(eps e / 2) * ∑ d, ((DD d) f) x * ((DD d) f) x) * 0 -/ linarith [D0 x, mul_le_mul_of_nonneg_left this (mul_self_nonneg (f x))]

lemma ov_s : ∀ p < nb, ∀ q < nb, ov p q = ov q p := fun p h q k => by rw [← chi_S (bp h) (bp k), SB_comm, chi_S (bp k) (bp h)]
lemma qS (x y) : SB (cmb nb chi x) (cmb nb chi y) = QF nb ov x y := bSB.qf (fun _ h _ k => chi_S (bp h) (bp k)) x y
lemma qT (x y) : TB (cmb nb chi x) (cmb nb chi y) = QF nb kin x y := bTB.qf (fun _ h _ k => chi_T (bp h) (bp k)) x y
lemma KB_sm (K f g) (c d : ℝ) : KB K (fun x => c * f x) (fun x => d * g x) = c * d * KB K f g := by
  rw [KB, KB, ← integral_const_mul]; congr 1; ext; /-> x✝ : Space × Space  ⊢ c * f x✝.1 * (d * g x✝.2) * K (x✝.1 - x✝.2) = c * d * (f x✝.1 * g x✝.2 * K (x✝.1 - x✝.2)) -/ ring
def GH (f g : Space → ℝ) : ℝ := ∑ k ∈ range 13, hg k * KB (NG (hb k) 0) f g + hg 13 * IP f g
lemma hbp {k} (h : k < 13) : 0 < hb k := (FB.hb k (by omega)).1
lemma bGH : BF GH := by
  have H := fun k (h : k < 13) => bKB (NG_bi (hbp h) 0).pt (by simp [NG])
  --> H : ∀ k < 13, BF (KB (NG (hb k) 0))
  refine ⟨fun f g => ?_, fun c a b d => ?_⟩
  --> f g : Space → ℝ  ⊢ GH f g = GH g f
  · rw [GH, bIP.comm, sc fun k h => by rw [(H k h).comm]]; /-> ⊢ ∑ i ∈ range 13, hg i * KB (NG (hb i) 0) g f + hg 13 * IP g f = GH g f -/ rfl
  --> f✝ g✝ h✝ : Space → ℝ;  c : ℝ;  a : BI f✝;  b : BI g✝;  d : BI h✝
  --> ⊢ GH (fun x => f✝ x + c * g✝ x) h✝ = GH f✝ h✝ + c * GH g✝ h✝
  · rw [GH, bIP.lin c a b d, sc fun k h => by rw [(H k h).lin c a b d]]; simp only [GH, mul_add, sum_add_distrib, mul_left_comm _ c, ← mul_sum]; /-> ⊢ ∑ x ∈ range 13, hg x * KB (NG (hb x) 0) f✝ h✝ + c * ∑ i ∈ range 13, hg i * KB (NG (hb i) 0) g✝ h✝ + (hg 13 * IP f✝ h✝ + c * (hg 13 * IP g✝ h✝)) = ∑ x ∈ range 13, hg x * KB (NG (hb x) 0) f✝ h✝ + hg 13 * IP f✝ h✝ + (c * ∑ k ∈ range 13, hg k * KB (NG (hb k) 0) g✝ h✝ + c * (hg 13 * IP g✝ h✝)) -/ ring
def Orth (f : SS) : Prop := ∀ v, TB (cmb nb chi v) f + 2.2 * SB (cmb nb chi v) f = 0

theorem stage1 (he : e < 2) {f : SS} (o : Orth f) : PB (Wc e) f f ≤ eps e * TB f f + tau e * (TB f f + 0.02 * SB f f) := by
  refine (tree_le he f).trans (add_le_add le_rfl ?_)
  --> ⊢ ∑ j ∈ range (nz e 0), (lsc e j * IP (BX e (lf e j)) ⇑f) ^ 2 ≤ tau e * (TB f f + 2e-2 * SB f f)
  have t0 := (FB.par e he).2.1
  --> t0 : 0 < tau e
  have ok := fun j hj => bok he (FB.lf e he j hj)
  --> ok : ∀ j < nz e 0, OK (fun d => ept (nlo e (lf e j) d)) fun d => ept (nhi e (lf e j) d)
  have bB : ∀ j < nz e 0, BI (BX e (lf e j)) := fun j hj => bx_bi (ok j hj)
  obtain ⟨y, hy⟩ : ∃ y : ℕ → ℝ, ∀ j, lsc e j * IP (BX e (lf e j)) f = y j := ⟨_, fun _ => rfl⟩
  have bσ := BI.cmb bB fun j => y j * lsc e j
  --> bσ : BI fun x => ∑ i ∈ range (nz e 0), y i * lsc e i * BX e (lf e i) x
  have bc : ∀ p < nb, BI (chi p) := fun p _ => bi _
  have eN : ∀ p < nb, ∀ q < nb, N1 p q = TB (chi p) (chi q) + 4.38 * SB (chi p) (chi q) + 2.18 ^ 2 * GH (chi p) (chi q) := fun p h q k => by
    --> p : ℕ;  h : p < nb;  q : ℕ;  k : q < nb
    --> ⊢ N1 p q = TB (chi p) (chi q) + 4.38 * SB (chi p) (chi q) + 2.18 ^ 2 * GH ⇑(chi p) ⇑(chi q)
    rw [N1, GH, ← chi_S (bp h) (bp k), chi_T (bp h) (bp k)]; congr 3
    --> ⊢ ∑ k ∈ range 13, hg k * (nu p * nu q * Numerics.nn (Numerics.sg p + (Numerics.sg q + hb k)) (dq p q)) = ∑ k ∈ range 13, hg k * KB (NG (hb k) 0) ⇑(chi p) ⇑(chi q)
    refine sc fun i hi => ?_
    --> i : ℕ;  hi : i < 13
    --> ⊢ hg i * (nu p * nu q * Numerics.nn (Numerics.sg p + (Numerics.sg q + hb i)) (dq p q)) = hg i * KB (NG (hb i) 0) ⇑(chi p) ⇑(chi q)
    rw [funext (chi_ap (bp h)), funext (chi_ap (bp k)), KB_sm, KB_NG (NG_bi (sgp (bp h)) _) (sgp (bp k)) (hbp hi), (NG_NG (sgp (bp h)) (add_pos (sgp (bp k)) (hbp hi)) _ _).2, pv, pv, v3_d]; /-> ⊢ … = hg i * (nu p * nu q * nn (Numerics.sg p + (Numerics.sg q + hb i)) (n3 (po p 0 - po q 0) (po p 1 - po q 1) (po p 2 - po q 2))) -/ rfl
  obtain ⟨v, hv⟩ := lchk (N := N1) (L := L1) (fun p h q k => by rw [eN p h q k, eN q k p h, bTB.comm, SB_comm, bGH.comm]) FB.l1 fun p => dot (nz e 0) y fun j => gbg e j p
  --> v : ℕ → ℝ
  --> hv : ∑ k ∈ range nb, (∑ p ∈ range (k + 1), L1 k p * dot (nz e 0) y fun j => gbg e j p) ^ 2 ≤ (2 * dot nb v fun p => dot (nz e 0) y fun j => gbg e j p) - QF nb N1 v v
  have P := proj bσ f (cmb nb chi v) (k := 0.02) (κ := 2.18) (g := GH _ _) (tau e) (by linarith [o v]) fun u =>
    dual_heat (bσ.add ((bi _).smul _)) u (fun _ => hbp) (by norm_num) (FB.hb 13 (by simp)).2.le fun u u0 => by
      --> u : ℝ;  u0 : 0 ≤ u  ⊢ 1 ≤ (2 * u + 2e-2) * (∑ i ∈ range 13, hg i * rexp (-hb i * u) + hg 13)
      have g0 := (FB.hb 13 (by simp)).2.le
      --> g0 : 0 ≤ hg 13
      have m : ∀ {a b}, a ≤ b → ∑ k ∈ range 13, hg k * exp (-hb k * b) ≤ ∑ k ∈ range 13, hg k * exp (-hb k * a) := fun h => sle fun k hk => by
        --> h : a✝ ≤ b✝;  k : ℕ;  hk : k < 13  ⊢ hg k * rexp (-hb k * b✝) ≤ hg k * rexp (-hb k * a✝)
        obtain ⟨_, _⟩ := FB.hb k (by omega); simp only [neg_mul]; /-> left✝ : 0 < hb k;  right✝ : 0 < hg k  ⊢ hg k * rexp (-(hb k * b✝)) ≤ hg k * rexp (-(hb k * a✝)) -/ gcongr
      have s0 : ∀ a, 0 ≤ ∑ k ∈ range 13, hg k * exp (-hb k * a) := fun a => sum_nonneg fun k hk => mul_nonneg (FB.hb k (by simp at hk; omega)).2.le (exp_pos _).le
      rcases le_or_gt u (gr3 70000) with l | l
      --> l : u ≤ gr3 70000
      · obtain ⟨i, hi, a, b⟩ : ∃ i < 70000, gr3 i ≤ u ∧ u ≤ gr3 (i + 1) := by
          rcases u0.eq_or_lt with rfl | h
          --> u : SS;  u0 : 0 ≤ 0;  l : 0 ≤ gr3 70000  ⊢ ∃ i < 70000, gr3 i ≤ 0 ∧ 0 ≤ gr3 (i + 1)
          · exact ⟨0, by simp, (grid_0 _ _).le, grid_p _⟩
          --> h : 0 < u
          · exact (cover gr3 ((grid_0 _ _).trans_lt h) _ l).imp fun i h => ⟨h.1, h.2.1.le, h.2.2⟩
        exact (FB.hk.1 i hi).trans (mul_le_mul (by linarith) (add_le_add (m b) le_rfl) (add_nonneg (s0 _) g0) (by linarith))
      --> l : gr3 70000 < u
      · exact FB.hk.2.trans (mul_le_mul (by linarith) (le_add_of_nonneg_left (s0 _)) g0 (by linarith))
  have eG : ∀ j < nz e 0, ∀ p < nb, gbg e j p = lsc e j * (IP (BX e (lf e j)) (chi p) + 2.18 * GH (BX e (lf e j)) (chi p)) := fun j hj p hp => by
    --> j : ℕ;  hj : j < nz e 0;  p : ℕ;  hp : p < nb
    --> ⊢ gbg e j p = lsc e j * (IP (BX e (lf e j)) ⇑(chi p) + 2.18 * GH (BX e (lf e j)) ⇑(chi p))
    have a : IP (BX e (lf e j)) (chi p) = bg1 e (lf e j) p 13 :=
      (((bx_NG (ok j hj) (Numerics.sg p) (pv p)).smul (nu p)).cg (fun x => by rw [chi_ap (bp hp), BX]; ring) (by simp only [pv, v3_0, v3_1, v3_2]; rfl)).2
    rw [gbg, if_pos hj, GH, a, sum_range_succ]; congr 4
    --> ⊢ ∑ x ∈ range 13, hg x * bg1 e (lf e j) p x = ∑ k ∈ range 13, hg k * KB (NG (hb k) 0) (BX e (lf e j)) ⇑(chi p)
    refine sc fun k hk => ?_
    --> k : ℕ;  hk : k < 13  ⊢ hg k * bg1 e (lf e j) p k = hg k * KB (NG (hb k) 0) (BX e (lf e j)) ⇑(chi p)
    have := KB_sm (NG (hb k) 0) (BX e (lf e j)) (NG (Numerics.sg p) (pv p)) 1 (nu p)
    --> this : (KB (NG (hb k) 0) (fun x => 1 * BX e (lf e j) x) fun x => nu p * NG (Numerics.sg p) (pv p) x) = 1 * nu p * KB (NG (hb k) 0) (BX e (lf e j)) (NG (Numerics.sg p) (pv p))
    simp only [one_mul, ← chi_ap (bp hp)] at this
    --> this : (KB (NG (hb k) 0) (fun x => BX e (lf e j) x) fun x => (chi p) x) = nu p * …
    rw [this, KB_NG (bB j hj) (sgp (bp hp)) (hbp hk), BX, (bx_NG (ok j hj) _ _).2]; simp only [pv, v3_0, v3_1, v3_2, bg1, et1, if_pos hk]; rfl
  have eB : ∀ i < nz e 0, ∀ j < nz e 0, gbb e (lf e i) (lf e j) = GH (BX e (lf e i)) (BX e (lf e j)) := fun i hi j hj => by
    --> i : ℕ;  hi : i < nz e 0;  j : ℕ;  hj : j < nz e 0
    --> ⊢ gbb e (lf e i) (lf e j) = GH (BX e (lf e i)) (BX e (lf e j))
    rw [gbb, sum_range_succ, GH]; congr 1
    --> ⊢ ∑ x ∈ range 13, hg x * (bb1 (nlo e (lf e i) 0) (nhi e (lf e i) 0) (nlo e (lf e j) 0) (nhi e (lf e j) 0) x * bb1 (nlo e (lf e i) 1) (nhi e (lf e i) 1) (nlo e (lf e j) 1) (nhi e (lf e j) 1) x * bb1 (nlo e (lf e i) 2) (nhi e (lf e i) 2) (nlo e (lf e j) 2) (nhi e (lf e j) 2) x) = ∑ k ∈ range 13, hg k * KB (NG (hb k) 0) (BX e (lf e i)) (BX e (lf e j))
    · exact sc fun k hk => by rw [BX, BX, KB_bx (ok i hi) (ok j hj) (hbp hk)]; simp only [bb1, et2, if_pos hk]; /-> k : ℕ;  hk : k < 13  ⊢ (long) -/ rfl
    --> ⊢ hg 13 * (bb1 (nlo e (lf e i) 0) (nhi e (lf e i) 0) (nlo e (lf e j) 0) (nhi e (lf e j) 0) 13 * bb1 (nlo e (lf e i) 1) (nhi e (lf e i) 1) (nlo e (lf e j) 1) (nhi e (lf e j) 1) 13 * bb1 (nlo e (lf e i) 2) (nhi e (lf e i) 2) (nlo e (lf e j) 2) (nhi e (lf e j) 2) 13) = hg 13 * IP (BX e (lf e i)) (BX e (lf e j))
    have : ∀ {a b c d : ℝ}, a < b → c < d → HI (fun x => i1 a b x * i1 c d x) (max (d - a) 0 - max (d - b) 0 + max (c - b) 0 - max (c - a) 0) := fun {a b c d} h k =>
      HI.cg (f := (Set.Ioc (max a c) (min b d)).indicator 1) ⟨continuous_one.integrableOn_Ioc.integrable_indicator measurableSet_Ioc, integral_indicator_one measurableSet_Ioc⟩
        (fun x => by simp only [i1, Set.indicator, Set.mem_Ioc, Pi.one_apply, ite_zero_mul_ite_zero, mul_one, max_lt_iff, le_min_iff, and_and_and_comm]) (by
          --> a b c d : ℝ;  h : a < b;  k : c < d
          --> ⊢ max (d - a) 0 - max (d - b) 0 + max (c - b) 0 - max (c - a) 0 = volume.real (Set.Ioc (max a c) (min b d))
          rw [Real.volume_real_Ioc]; clear * - h k; /-> ⊢ max (d - a) 0 - max (d - b) 0 + max (c - b) 0 - max (c - a) 0 = max (min b d - max a c) 0 -/ grind)
    congr 1
    --> ⊢ … * … = IP (BX e (lf e i)) (BX e (lf e j))
    exact ((hi3 (this (ok i hi).1 (ok j hj).1) (this (ok i hi).2.1 (ok j hj).2.1) (this (ok i hi).2.2 (ok j hj).2.2)).cg (fun x => by simp only [BX, bx]; ring) rfl).2.symm
  have eZ : ∀ i < nz e 0, ∀ j < nz e 0, |zz1 e i j - ∑ k ∈ range nb, Z1 e i k * Z1 e j k| ≤ 1e-9 * 1 * 1 := fun i hi j hj => by
    --> i : ℕ;  hi : i < nz e 0;  j : ℕ;  hj : j < nz e 0
    --> ⊢ |zz1 e i j - ∑ k ∈ range nb, Z1 e i k * Z1 e j k| ≤ 1e-9 * 1 * 1
    rw [zz1, zdot, Z1s, Z1s, show (nb : ℝ) = ∑ _k ∈ range nb, (1:ℝ) by simp]
    --> ⊢ |↑(∑ k ∈ range nb, mh (ZI ((e * nbx + i) * nb + k)) (ZI ((e * nbx + j) * nb + k))) / 70368744177664 - 8 * ∑ k ∈ range nb, Z1 e i k - 8 * ∑ k ∈ range nb, Z1 e j k - 64 * ∑ _k ∈ range nb, 1 - ∑ k ∈ range nb, Z1 e i k * Z1 e j k| ≤ 1e-9 * 1 * 1
    simp only [Nat.cast_sum, sum_div, mul_sum, ← sum_sub_distrib]
    --> ⊢ |∑ x ∈ range nb, (↑(mh (ZI ((e * nbx + i) * nb + x)) (ZI ((e * nbx + j) * nb + x))) / 70368744177664 - 8 * Z1 e i x - 8 * Z1 e j x - 64 * 1 - Z1 e i x * Z1 e j x)| ≤ 1e-9 * 1 * 1
    refine ((abs_sum_le_sum_abs _ _).trans (sle (g := fun _ => 1e-12) fun k hk => ?_)).trans (by
      have : (nb : ℝ) ≤ 1000 := mod_cast FB.box.2
      rw [sum_const, card_range, nsmul_eq_mul]; linarith only [this] : ∑ _k ∈ range nb, (1e-12 : ℝ) ≤ 1e-9 * 1 * 1)
    --> k : ℕ;  hk : k < nb
    --> ⊢ |↑(mh (ZI ((e * nbx + i) * nb + k)) (ZI ((e * nbx + j) * nb + k))) / 70368744177664 - 8 * Z1 e i k - 8 * Z1 e j k - 64 * 1 - Z1 e i k * Z1 e j k| ≤ 1e-12
    have A : ∀ i < nz e 0, |(ZI ((e * nbx + i) * nb + k) : ℝ) / 288230376151711744 - (Z1 e i k + 8) / 64| ≤ 1e-17 ∧ |(Z1 e i k + 8) / 64| ≤ 1 := fun i hi => by
      --> hi✝ : i✝ < nz e 0
      --> ⊢ |↑(ZI ((e * nbx + i) * nb + k)) / 288230376151711744 - (Z1 e i k + 8) / 64| ≤ 1e-17 ∧ |(Z1 e i k + 8) / 64| ≤ 1
      obtain ⟨a, b⟩ := FB.zi e he i hi k hk
      --> a : |Z1 e i k| ≤ 8;  b : |↑(ZI ((e * nbx + i) * nb + k)) - (Z1 e i k + 8) * 4503599627370496| ≤ 1
      simp only [abs_le] at a b ⊢; /-> a : -8 ≤ Z1 e i k ∧ Z1 e i k ≤ 8;  b : -1 ≤ … ∧ ↑(ZI ((e * nbx + i) * nb + k)) - (Z1 e i k + 8) * 4503599627370496 ≤ 1  ⊢ (-1e-17 ≤ … ∧ ↑(ZI ((e * nbx + i) * nb + k)) / 288230376151711744 - (Z1 e i k + 8) / 64 ≤ 1e-17) ∧ -1 ≤ (Z1 e i k + 8) / 64 ∧ (Z1 e i k + 8) / 64 ≤ 1 -/ refine ⟨⟨?_, ?_⟩, ?_, ?_⟩ <;> linarith only [a.1, a.2, b.1, b.2]
    have := abs_le.1 (mh_e (A i hi).1 (A j hj).1 (A i hi).2 (A j hj).2)
    --> this : -(1 * 1e-17 + 1e-17 * 1 + 1e-17 * 1e-17 + 2 / 288230376151711744) ≤ ↑(mh (ZI ((e * nbx + i) * nb + k)) (ZI ((e * nbx + j) * nb + k))) / 288230376151711744 - (Z1 e i k + 8) / 64 * ((Z1 e j k + 8) / 64) ∧ ↑(mh (ZI ((e * nbx + i) * nb + k)) (ZI ((e * nbx + j) * nb + k))) / 288230376151711744 - (Z1 e i k + 8) / 64 * ((Z1 e j k + 8) / 64) ≤ 1 * 1e-17 + 1e-17 * 1 + 1e-17 * 1e-17 + 2 / 288230376151711744
    rw [abs_le]; /-> ⊢ -1e-12 ≤ … ∧ ↑(mh (ZI ((e * nbx + i) * nb + k)) (ZI ((e * nbx + j) * nb + k))) / 70368744177664 - 8 * Z1 e i k - 8 * Z1 e j k - 64 * 1 - Z1 e i k * Z1 e j k ≤ 1e-12 -/ constructor <;> linarith only [this.1, this.2]
  have E := (abs_le.1 (QF_err (n := nz e 0) (A := fun i j => zz1 e (max i j) (min i j)) (B := fun i j => ∑ k ∈ range nb, Z1 e i k * Z1 e j k) (e := fun _ => 1) (f := fun _ => 1) (c := 1e-9) (by norm_num)
    (fun i hi j hj => by
      --> i : ℕ;  hi : i < nz e 0;  j : ℕ;  hj : j < nz e 0
      --> ⊢ |zz1 e (max i j) (min i j) - ∑ k ∈ range nb, Z1 e i k * Z1 e j k| ≤ 1e-9 * 1 * 1
      rcases le_total i j with h | h
      --> h : i ≤ j
      · simpa only [max_eq_right h, min_eq_left h, mul_comm (Z1 e j _)] using eZ j hj i hi
      --> h : j ≤ i
      · simpa only [max_eq_left h, min_eq_right h] using eZ i hi j hj) y y)).2
  --> E : QF (nz e 0) (fun i j => zz1 e (max i j) (min i j)) y y - QF (nz e 0) (fun i j => ∑ k ∈ range nb, Z1 e i k * Z1 e j k) y y ≤ (∑ i ∈ range (nz e 0), y i * (1e-9 * ↑(nz e 0) * 1 ^ 2) * y i + ∑ i ∈ range (nz e 0), y i * (1e-9 * ↑(nz e 0) * 1 ^ 2) * y i) / 2
  have Q : 0 ≤ QF _ _ y y := FB.box.1 e he y
  --> Q : 0 ≤ QF (nz e 0) (fun i j => if j ≤ i then tw i j * (tau e * kd i j + zz1 e i j - lsc e i * lsc e j * gbb e (lf e i) (lf e j) - 1e-9 * ↑(nz e 0) * kd i j) else 0) y y
  simp only [tw] at Q
  --> Q : 0 ≤ QF (nz e 0) (fun i j => if j ≤ i then (if j = i then 1 else 2) * … else 0) y y
  rw [QF_tri (B := fun i j => (tau e - 1e-9 * nz e 0) * (if i = j then 1 else 0) + zz1 e (max i j) (min i j) - lsc e i * lsc e j * GH (BX e (lf e i)) (BX e (lf e j)))
    fun i hi j hj => ⟨by rw [max_eq_left hj, min_eq_right hj, eB i hi j (by omega), kd]; ring, by rw [max_comm, min_comm, bGH.comm, mul_comm (lsc e j)]; simp only [eq_comm (a := j)]⟩, QF_sub, QF_add, QF_mul, QF_id] at Q
  --> Q : 0 ≤ (tau e - 1e-9 * ↑(nz e 0)) * dot (nz e 0) y y + QF (nz e 0) (fun i j => zz1 e (max i j) (min i j)) y y - QF (nz e 0) (fun i j => lsc e i * lsc e j * GH (BX e (lf e i)) (BX e (lf e j))) y y
  rw [QF_out] at E
  --> E : (… - ∑ k ∈ range nb, (dot (nz e 0) y fun i => Z1 e i k) * dot (nz e 0) y fun j => Z1 e j k) ≤ …
  simp only [sum_dot] at hv
  --> hv : ∑ x ∈ range nb, (dot (nz e 0) y fun p => ∑ q ∈ range (x + 1), L1 x q * gbg e p q) ^ 2 ≤ …
  have z : ∀ k, (dot (nz e 0) y fun j => ∑ q ∈ range (k + 1), L1 k q * gbg e j q) = dot (nz e 0) y fun j => Z1 e j k := fun k => sc fun j hj => by simp only [Z1, if_pos hj]
  simp only [z, sq] at hv
  --> hv : (∑ x ∈ range nb, (dot (nz e 0) y fun j => Z1 e j x) * dot (nz e 0) y fun j => Z1 e j x) ≤ …
  rw [QF_cg eN, QF_add, QF_add, QF_mul, QF_mul, ← bTB.qf (fun _ _ _ _ => rfl), ← bSB.qf (fun _ _ _ _ => rfl), ← bGH.qf bc bc, ← cmb_fn] at hv
  --> hv : … ≤ … - (TB (cmb nb chi v) (cmb nb chi v) + 4.38 * SB (cmb nb chi v) (cmb nb chi v) + 2.18 ^ 2 * GH ⇑(cmb nb chi v) ⇑(cmb nb chi v))
  rw [bGH.sq bσ (bi _), bGH.qf bB bB, bIP.sum bB (bi f)] at P
  have a1 : (dot nb v fun p => dot (nz e 0) y fun j => gbg e j p) = IP (fun x => ∑ j ∈ range (nz e 0), y j * lsc e j * BX e (lf e j) x) (cmb nb chi v) + 2.18 * GH (fun x => ∑ j ∈ range (nz e 0), y j * lsc e j * BX e (lf e j) x) (cmb nb chi v) := by
    rw [cmb_fn, bIP.sumr bc bσ, bGH.sumr bc bσ, mul_sum, ← sum_add_distrib]
    --> ⊢ … = ∑ x ∈ range nb, (v x * IP (fun x => ∑ i ∈ range (nz e 0), y i * lsc e i * BX e (lf e i) x) ⇑(chi x) + 2.18 * (v x * GH (fun x => ∑ i ∈ range (nz e 0), y i * lsc e i * BX e (lf e i) x) ⇑(chi x)))
    refine sc fun p hp => ?_
    --> p : ℕ;  hp : p < nb
    --> ⊢ v p * (fun p => dot (nz e 0) y fun j => gbg e j p) p = v p * IP … ⇑(chi p) + 2.18 * (v p * GH … ⇑(chi p))
    simp only [bIP.sum bB (bi _), bGH.sum bB (bi _), dot, mul_sum, ← sum_add_distrib]
    --> ⊢ ∑ i ∈ range (nz e 0), v p * (y i * gbg e i p) = ∑ x ∈ range (nz e 0), (v p * (y x * lsc e x * IP (BX e (lf e x)) ⇑(chi p)) + 2.18 * (v p * (y x * lsc e x * GH (BX e (lf e x)) ⇑(chi p))))
    exact sc fun j hj => by rw [eG j hj p hp]; /-> j : ℕ;  hj : j < nz e 0  ⊢ v p * (y j * (lsc e j * (IP (BX e (lf e j)) ⇑(chi p) + 2.18 * GH (BX e (lf e j)) ⇑(chi p)))) = v p * (y j * lsc e j * IP (BX e (lf e j)) ⇑(chi p)) + 2.18 * (v p * (y j * lsc e j * GH (BX e (lf e j)) ⇑(chi p))) -/ ring
  have a2 : QF (nz e 0) (fun i j => lsc e i * lsc e j * GH (BX e (lf e i)) (BX e (lf e j))) y y = QF (nz e 0) (fun i j => GH (BX e (lf e i)) (BX e (lf e j))) (fun j => y j * lsc e j) fun j => y j * lsc e j := by unfold QF; /-> ⊢ ∑ i ∈ range (nz e 0), ∑ j ∈ range (nz e 0), y i * … i j * y j = ∑ i ∈ range (nz e 0), ∑ j ∈ range (nz e 0), (fun j => y j * lsc e j) i * … i j * (fun j => y j * lsc e j) j -/ sring
  have a3 : ∑ i ∈ range (nz e 0), y i * (1e-9 * (nz e 0 : ℝ) * 1 ^ 2) * y i = 1e-9 * nz e 0 * dot (nz e 0) y y := by rw [dot, mul_sum]; /-> ⊢ … = ∑ i ∈ range (nz e 0), 1e-9 * ↑(nz e 0) * (y i * y i) -/ sring
  rw [sc (f := fun i => y i * lsc e i * IP _ f) fun i _ => by rw [mul_assoc, hy], ← dot] at P
  simp only [hy, sq]; rw [← dot]
  --> ⊢ dot (nz e 0) y y ≤ tau e * (TB f f + 2e-2 * SB f f)
  exact le_of_mul_le_mul_left (by linarith only [P, Q, E, hv, a1, a2, a3]) t0

end Fk
end

open MeasureTheory
noncomputable section
namespace Fk
open Finset Real
open Numerics hiding nn cf erf

lemma sym_tab {P : ℕ → ℕ → ℝ → Prop} (f : ℕ → ℕ → ℝ) (s : ∀ p q v, P p q v → P q p v) (h : ∀ p < nb, ∀ q < nb, P p q (f p q)) :
    ∀ p < nb, ∀ q < nb, P p q (if min p q ≤ max p q then f (max p q) (min p q) else 0) := fun p hp q hq => by
  --> ⊢ P p q (if min p q ≤ max p q then f (max p q) (min p q) else 0)
  rw [if_pos min_le_max]; rcases le_total p q with k | k
  --> k : p ≤ q  ⊢ P p q (f (max p q) (min p q))
  · rw [max_eq_right k, min_eq_left k]; /-> ⊢ P p q (f q p) -/ exact s _ _ _ (h q hq p hp)
  --> k : q ≤ p  ⊢ P p q (f (max p q) (min p q))
  · rw [max_eq_left k, min_eq_right k]; /-> ⊢ P p q (f p q) -/ exact h p hp q hq
lemma QF_tab (f : ℕ → ℕ → ℝ) (s : ∀ p < nb, ∀ q < nb, f p q = f q p) (x y) :
    QF nb (fun p q => if min p q ≤ max p q then f (max p q) (min p q) else 0) x y = QF nb f x y := QF_cg fun p hp q hq => by
  --> ⊢ (if min p q ≤ max p q then f (max p q) (min p q) else 0) = f p q
  rcases le_total p q with k | k <;> simp [k, s p hp q hq]
lemma hiQ [FA_] {U : Space → ℝ} (A : ℕ → ℕ → ℝ) (h : ∀ p < nb, ∀ q < nb, HI (fun x => chi p x * chi q x * U x) (A p q)) (c d) :
    HI (fun x => cmb nb chi c x * cmb nb chi d x * U x) (QF nb (fun p q => if min p q ≤ max p q then A (max p q) (min p q) else 0) c d) :=
  (HI.sum (range nb) fun p hp => HI.sum (range nb) fun q hq => (sym_tab (P := fun p q => HI fun x => chi p x * chi q x * U x) A (fun _ _ _ h => h.cg (fun _ => by ring) rfl) h p (mem_range.1 hp) q (mem_range.1 hq)).smul (c p * d q)).cg
    (fun x => by rw [cmb_ap, cmb_ap, sum_mul_sum]; simp only [sum_mul]; sring) (by unfold QF; /-> ⊢ ∑ i ∈ range nb, ∑ j ∈ range nb, c i * (fun p q => if min p q ≤ max p q then A (max p q) (min p q) else 0) i j * d j = ∑ i ∈ range nb, ∑ i_1 ∈ range nb, c i * d i_1 * if min i i_1 ≤ max i i_1 then A (max i i_1) (min i i_1) else 0 -/ sring)
lemma dot_lin {n} (x u v : ℕ → ℝ) (c : ℝ) : dot n x (fun i => u i + c * v i) = dot n x u + c * dot n x v := by simp only [dot, mul_sum, ← sum_add_distrib]; sring
def lv (l : ℕ) : SS := cmb (ll l) (fun i => chi (li (ls l + i))) fun i => lc (ls l + i)
def phi (A : ℕ) : SS := cmb nb chi (oc A)
def U0 (x : Space) : ℝ := UN x + ∑ A ∈ range 6, 2 * gsum 22 2 (‖x - rv A‖ ^ 2)
def zf (f : SS) (p : ℕ) : ℝ := SB f (chi p)
lemma zf_c (f c) : SB f (cmb nb chi c) = dot nb (zf f) c := by rw [cmb, bSB.cr, dot_comm]; /-> ⊢ ∑ i ∈ range nb, c i * SB f (chi i) = dot nb c (zf f) -/ rfl

variable [FA : FA_] [FB : FB_]
lemma U0_pt : Pt U0 := UN_pt.add (Pt.sum _ fun _ _ => (gsum_bi le_rfl _).pt.smul 2)
lemma lv_raw {a} (h : a < 6) : cmb nb chi (oraw a) = lv (a + 1) := by
  simp only [cmb, oraw, lv, sum_smul]; rw [sum_comm]; /-> ⊢ ∑ y ∈ range (ll (a + 1)), ∑ x ∈ range nb, (if li (ls (a + 1) + y) = x then lc (ls (a + 1) + y) else 0) • chi x = ∑ x ∈ range (ll (a + 1)), lc (ls (a + 1) + x) • chi (li (ls (a + 1) + x)) -/ exact sc fun i hi => by simp [FB.ol a h i hi]
lemma phi_on : ∀ A < 6, ∀ B < 6, SB (phi A) (phi B) = if A = B then 1 else 0 := by
  have := gram (N := 6) (fun n => cmb nb chi (ov0 n)) (G := ogr) (X := ogs) (fun _ _ _ _ => qS _ _) (fun m j => by rw [ogs]) FB.og
  --> this : ∀ n < 6, ∀ l < 6, SB (cmb 6 (fun n => cmb nb chi (ov0 n)) (ogs (2 * n + 1))) (cmb 6 (fun n => cmb nb chi (ov0 n)) (ogs (2 * l + 1))) = if n = l then 1 else 0
  have e : ∀ A, cmb 6 (fun n => cmb nb chi (ov0 n)) (ogs (2 * A + 1)) = phi A := fun A => by
    --> A : ℕ  ⊢ cmb 6 (fun n => cmb nb chi (ov0 n)) (ogs (2 * A + 1)) = phi A
    rw [cmb_cmb, phi]; congr 1; ext p; simp only [ov0, oc, ox, mul_sum, sum_mul]; rw [sum_comm]; /-> p : ℕ  ⊢ ∑ y ∈ range 6, ∑ x ∈ range 6, ogs (2 * A + 1) x * (ox0 x y * oraw y p) = ∑ a ∈ range 6, ∑ i ∈ range 6, ogs (2 * A + 1) i * ox0 i a * oraw a p -/ sring
  simpa only [e] using this
lemma lv0 (x) : lv 0 x = ∑ A ∈ range 6, ZZ A * gsum 0 22 (‖x - rv A‖ ^ 2) - ∑ A ∈ range 6, 2 * gsum 22 2 (‖x - rv A‖ ^ 2) := by
  obtain ⟨-, -, a, b, H⟩ := FB.wl
  --> a : ll 0 = 144;  b : ls 0 = 0
  --> H : ∀ A < 6, ∀ k < 24, li (24 * A + k) = nb + (24 * A + k) ∧ Numerics.sg (nb + (24 * A + k)) = Numerics.sg (nb + k) ∧ lc (24 * A + k) * nu (nb + (24 * A + k)) = (if k < 22 then ZZ A else -2) * vc k
  rw [lv, cmb_ap, a, b, sum_blk 24 6, ← sum_sub_distrib]
  --> ⊢ ∑ a ∈ range 6, ∑ p ∈ range 24, lc (0 + (24 * a + p)) * (chi (li (0 + (24 * a + p)))) x = ∑ x_1 ∈ range 6, (ZZ x_1 * gsum 0 22 (‖x - rv x_1‖ ^ 2) - 2 * gsum 22 2 (‖x - rv x_1‖ ^ 2))
  refine sc fun A hA => ?_
  --> A : ℕ;  hA : A < 6
  --> ⊢ ∑ p ∈ range 24, lc (0 + (24 * A + p)) * (chi (li (0 + (24 * A + p)))) x = ZZ A * gsum 0 22 (‖x - rv A‖ ^ 2) - 2 * gsum 22 2 (‖x - rv A‖ ^ 2)
  rw [sc (g := fun k => (if k < 22 then ZZ A else -2) * (vc k * NG (Numerics.sg (nb + k)) (rv A) x)) fun k hk => by
    --> k : ℕ;  hk : k < 24
    --> ⊢ lc (0 + (24 * A + k)) * (chi (li (0 + (24 * A + k)))) x = (if k < 22 then ZZ A else -2) * (vc k * NG (Numerics.sg (nb + k)) (rv A) x)
    obtain ⟨u, v, w⟩ := H A hA k hk
    --> u : li (24 * A + k) = nb + (24 * A + k);  v : Numerics.sg (nb + (24 * A + k)) = Numerics.sg (nb + k)
    --> w : lc (24 * A + k) * nu (nb + (24 * A + k)) = (if k < 22 then ZZ A else -2) * vc k
    rw [zero_add, u, chi_ap (wp (by omega)), ← mul_assoc, w, v, mul_assoc]; congr 3
    --> ⊢ pv (nb + (24 * A + k)) = rv A
    simp [pv, po, rv, show (24 * A + k) / 24 = A by omega], sum_range_add _ 22 2, gsum_N, gsum_N, sub_eq_add_neg, ← neg_mul, mul_sum, mul_sum]
  --> ⊢ ∑ x_1 ∈ range 22, (if x_1 < 22 then ZZ A else -2) * (vc x_1 * NG (Numerics.sg (nb + x_1)) (rv A) x) + ∑ x_1 ∈ range 2, (if 22 + x_1 < 22 then ZZ A else -2) * (vc (22 + x_1) * NG (Numerics.sg (nb + (22 + x_1))) (rv A) x) = ∑ i ∈ range 22, ZZ A * (vc (0 + i) * NG (Numerics.sg (nb + (0 + i))) (rv A) x) + ∑ i ∈ range 2, -2 * (vc (22 + i) * NG (Numerics.sg (nb + (22 + i))) (rv A) x)
  exact congrArg₂ _ (sc fun k hk => by rw [if_pos hk, zero_add]) (sc fun k _ => by rw [if_neg (by omega)])
lemma gpot_hi {p q} (h : p < nb) (k : q < nb) (A) {s} (hs : 0 < s) : HI (fun x => chi p x * chi q x * NG s (rv A) x) (gpot p q A s) :=
  ((NG_NG (csp (bp h) q) hs (cv p q) (rv A)).smul (ov p q)).cg (fun x => by rw [chi_mul (bp h) (bp k), mul_assoc]) (by rw [cv, rv, v3_d]; /-> ⊢ gpot p q A s = ov p q * nn (cs p q + s) (n3 (cp p q 0 - RR A 0) (cp p q 1 - RR A 1) (cp p q 2 - RR A 2)) -/ rfl)
lemma W_hi {a n} (h : a + n ≤ 24) (z : ℕ → ℝ) : ∀ p < nb, ∀ q < nb, HI (fun x => chi p x * chi q x * ∑ A ∈ range 6, z A * gsum a n (‖x - rv A‖ ^ 2))
    (∑ A ∈ range 6, z A * ∑ k ∈ range n, vc (a + k) * gpot p q A (Numerics.sg (nb + (a + k)))) := fun p hp q hq =>
  (HI.sum (range 6) fun A _ => (HI.sum (range n) fun k hk => (gpot_hi hp hq A (wsp (k := a + k) (by simp at hk; omega))).smul (vc (a + k))).smul (z A)).cg (fun x => by simp only [gsum_N, mul_sum]; sring) rfl
lemma Wm_hi (c) : HI (fun x => cmb nb chi c x * cmb nb chi c x * ∑ A ∈ range 6, ZZ A ^ 2 * mfun (‖x - rv A‖ ^ 2) (‖x - rv A‖ ^ 2)) (QF nb Wm c c) := by
  refine hiQ (fun p q => ∑ A ∈ range 6, ZZ A ^ 2 * ((mc 0 + mc 3) * ov p q + mc 1 * gexp p q A (ms 1) + mc 2 * gexp p q A (ms 2) + mc 3 * (3 * gexp p q A (ms 3 / 2) - 3 * gexp p q A (ms 3) - gexp p q A (ms 3 / 3)))) (fun p hp q hq => ?_) c c
  --> p : ℕ;  hp : p < nb;  q : ℕ;  hq : q < nb
  --> ⊢ HI (fun x => (chi p) x * (chi q) x * …) (∑ A ∈ range 6, ZZ A ^ 2 * ((mc 0 + mc 3) * ov p q + mc 1 * gexp p q A (ms 1) + mc 2 * gexp p q A (ms 2) + mc 3 * (3 * gexp p q A (ms 3 / 2) - 3 * gexp p q A (ms 3) - gexp p q A (ms 3 / 3))))
  simp only [mul_sum]; refine HI.sum _ fun A _ => ?_
  --> A : ℕ;  x✝ : A ∈ range 6  ⊢ HI (fun x => (chi p) x * (chi q) x * (ZZ A ^ 2 * …)) (ZZ A ^ 2 * …)
  have G : ∀ {s}, 0 < s → HI (fun x => chi p x * chi q x * exp (-‖x - rv A‖ ^ 2 / s)) (gexp p q A s) := fun {s} hs =>
    ((gpot_hi hp hq A hs).smul (√(π * s) ^ 3)).cg (fun x => by rw [NG, nn]; field_simp) rfl
  have s3 := (FB.mc 3 (by simp)).2
  --> s3 : 0 < ms 3
  refine ((((((((SB_hi (chi p) (chi q)).smul (mc 0 + mc 3)).add ((G (FB.mc 1 (by simp)).2).smul (mc 1))).add ((G (FB.mc 2 (by simp)).2).smul (mc 2))).add ((G (div_pos s3 two_pos)).smul (3 * mc 3))).add
    ((G s3).smul (-3 * mc 3))).add ((G (div_pos s3 three_pos)).smul (-mc 3))).smul (ZZ A ^ 2)).cg (fun x => ?_) (by rw [chi_S (bp hp) (bp hq)]; /-> ⊢ ZZ A ^ 2 * … = ZZ A ^ 2 * ((mc 0 + mc 3) * ov p q + mc 1 * gexp p q A (ms 1) + mc 2 * gexp p q A (ms 2) + 3 * mc 3 * gexp p q A (ms 3 / 2) + -3 * mc 3 * gexp p q A (ms 3) + -mc 3 * gexp p q A (ms 3 / 3)) -/ ring)
  --> x : Space
  --> ⊢ … = ZZ A ^ 2 * ((mc 0 + mc 3) * ((chi p) x * (chi q) x) + mc 1 * ((chi p) x * (chi q) x * rexp (-‖x - rv A‖ ^ 2 / ms 1)) + mc 2 * ((chi p) x * (chi q) x * rexp (-‖x - rv A‖ ^ 2 / ms 2)) + 3 * mc 3 * ((chi p) x * (chi q) x * rexp (-‖x - rv A‖ ^ 2 / (ms 3 / 2))) + -3 * mc 3 * ((chi p) x * (chi q) x * rexp (-‖x - rv A‖ ^ 2 / ms 3)) + -mc 3 * ((chi p) x * (chi q) x * rexp (-‖x - rv A‖ ^ 2 / (ms 3 / 3))))
  have e : ∀ (n : ℕ) (d : ℝ), exp (d / (ms 3 / n)) = exp (d / ms 3) ^ n := fun n d => by rw [← exp_nat_mul, div_div_eq_mul_div]; /-> n : ℕ;  d : ℝ  ⊢ rexp (d * ↑n / ms 3) = rexp (↑n * (d / ms 3)) -/ ring_nf
  have e2 := e 2; have e3 := e 3; push_cast at e2 e3
  --> e2 : ∀ (d : ℝ), rexp (d / (ms 3 / 2)) = rexp (d / ms 3) ^ 2
  --> e3 : ∀ (d : ℝ), rexp (d / (ms 3 / 3)) = rexp (d / ms 3) ^ 3
  rw [e2, e3, mfun]; /-> ⊢ (chi p) x * (chi q) x * (ZZ A ^ 2 * (mc 0 + mc 1 * rexp (-‖x - rv A‖ ^ 2 / ms 1) + mc 2 * rexp (-‖x - rv A‖ ^ 2 / ms 2) + mc 3 * (1 - rexp (-‖x - rv A‖ ^ 2 / ms 3)) ^ 3)) = ZZ A ^ 2 * (… + 3 * mc 3 * ((chi p) x * (chi q) x * rexp (-‖x - rv A‖ ^ 2 / ms 3) ^ 2) + … + -mc 3 * ((chi p) x * (chi q) x * rexp (-‖x - rv A‖ ^ 2 / ms 3) ^ 3)) -/ ring
lemma Dxx_eq {p q} (h : p < nb) (k : q < nb) : KB CK (chi p) (chi q) = Dxx p q := by
  have s := add_pos (sgp (bp h)) (sgp (bp k))
  --> s : 0 < Numerics.sg p + Numerics.sg q
  rw [funext (chi_ap (bp h)), funext (chi_ap (bp k)), KB_sm, Dxx, cf_eq s, dq, ← v3_d]; congr 1
  --> ⊢ KB CK (NG (Numerics.sg p) (pv p)) (NG (Numerics.sg q) (pv q)) = cf (Numerics.sg p + Numerics.sg q) (‖v3 (po p 0) (po p 1) (po p 2) - v3 (po q 0) (po q 1) (po q 2)‖ ^ 2)
  exact (NG_two (sgp (bp h)) (sgp (bp k)) _ _ (k := CK) CK_pt.m (cf_hi s _)).2
lemma bCK : BF (KB CK) := bKB CK_pt CK_ev
lemma D_le (c u : ℕ → ℝ) : KB CK (fun x => cmb nb chi c x * lv 0 x + 1 * cmb nb chi u x) (fun x => cmb nb chi c x * lv 0 x + 1 * cmb nb chi u x) / (2 * π) ≤
    QF nb Dw c c + 2 * QF nb Dwx c u + QF nb Dx u u := by
  have l0 : 0 < NL := by have := FB.wl.2.1; /-> this : 7 ≤ NL -/ omega
  have L := fun i hi => ((FA.lst 0 l0).2.2 i hi).1
  --> L : ∀ i < ll 0, li (ls 0 + i) < np
  have b1 : ∀ p < nb, BI fun x => chi p x * lv 0 x := fun _ _ => (bi _).mul (bi _)
  have b2 : ∀ p < nb, BI (chi p) := fun _ _ => bi _
  have b3 : ∀ p, ∀ i < ll 0, BI fun x => chi p x * chi (li (ls 0 + i)) x := fun _ _ _ => (bi _).mul (bi _)
  have ex : ∀ p, (fun x => chi p x * lv 0 x) = fun x => ∑ i ∈ range (ll 0), lc (ls 0 + i) * (chi p x * chi (li (ls 0 + i)) x) := fun p => by ext x; rw [lv, cmb_ap, mul_sum]; /-> p : ℕ;  x : Space  ⊢ ∑ i ∈ range (ll 0), (chi p) x * (lc (ls 0 + i) * (chi (li (ls 0 + i))) x) = ∑ i ∈ range (ll 0), lc (ls 0 + i) * ((chi p) x * (chi (li (ls 0 + i))) x) -/ sring
  have A := (abs_le.1 (QF_err (n := nb) (A := Dww) (B := fun p q => KB CK (fun x => chi p x * lv 0 x) fun x => chi q x * lv 0 x) (e := Vw) (f := Vw) (c := 2e-13) (by norm_num)
    (sym_tab (P := fun p q v => |v - KB CK (fun x => chi p x * lv 0 x) fun x => chi q x * lv 0 x| ≤ 2e-13 * Vw p * Vw q) (fun p q => ∑ i ∈ range (ll 0), lc (ls 0 + i) * pot 0 p (li (ls 0 + i)) q 0)
      (fun p q v h => by rwa [bCK.comm, mul_right_comm]) fun p hp q hq => by
        --> p : ℕ;  hp : p < nb;  q : ℕ;  hq : q < nb
        --> ⊢ |∑ i ∈ range (ll 0), lc (ls 0 + i) * pot 0 p (li (ls 0 + i)) q 0 - KB CK (fun x => (chi p) x * (lv 0) x) fun x => (chi q) x * (lv 0) x| ≤ 2e-13 * Vw p * Vw q
        rw [ex p, bCK.sum (b3 p) (b1 q hq), Vw, mul_sum, sum_mul]
        --> ⊢ |… - ∑ i ∈ range (ll 0), lc (ls 0 + i) * KB CK (fun x => (chi p) x * (chi (li (ls 0 + i))) x) fun x => (chi q) x * (lv 0) x| ≤ ∑ i ∈ range (ll 0), 2e-13 * (|lc (ls 0 + i)| * (wg p (li (ls 0 + i)) + 1 / 64)) * Vw q
        refine sab fun i hi => ?_
        --> i : ℕ;  hi : i < ll 0
        --> ⊢ |lc (ls 0 + i) * pot 0 p (li (ls 0 + i)) q 0 - lc (ls 0 + i) * KB CK (fun x => (chi p) x * (chi (li (ls 0 + i))) x) fun x => (chi q) x * (lv 0) x| ≤ 2e-13 * (|lc (ls 0 + i)| * (wg p (li (ls 0 + i)) + 1 / 64)) * Vw q
        rw [ex q, bCK.sumr (b3 q) (b3 p i hi), sc fun j hj => by rw [← ER, chi_E (bp hp) (L i hi) (bp hq) (L j hj)]]
        --> ⊢ |… - lc (ls 0 + i) * ∑ i_1 ∈ range (ll 0), lc (ls 0 + i_1) * ERI 0 p (li (ls 0 + i)) q (li (ls 0 + i_1))| ≤ …
        refine (mab _ (pot_e 0 hp (Nat.lt_succ_of_lt (L i hi)) hq l0)).trans_eq ?_
        --> ⊢ |lc (ls 0 + i)| * (ee 0 * (wm 0 p (li (ls 0 + i)) + zz 0) * ∑ i ∈ range (ll 0), |lc (ls 0 + i)| * (wm 0 q (li (ls 0 + i)) + zz 0)) = …
        simp only [ee, zz, wm, if_true, Vw]; ring) c c)).1
  --> A : -((∑ i ∈ range nb, c i * (2e-13 * ↑nb * Vw i ^ 2) * c i + ∑ i ∈ range nb, c i * (2e-13 * ↑nb * Vw i ^ 2) * c i) / 2) ≤ QF nb Dww c c - QF nb (fun p q => KB CK (fun x => (chi p) x * (lv 0) x) fun x => (chi q) x * (lv 0) x) c c
  have B := (abs_le.1 (QF_err (n := nb) (A := fun p q => nu q * pot 0 q np p 0) (B := fun p q => KB CK (fun x => chi p x * lv 0 x) (chi q)) (e := Vw) (f := fun q => nu q * (wg q np + 1 / 64)) (c := 2e-13) (by norm_num)
    (fun p hp q hq => by
      --> p : ℕ;  hp : p < nb;  q : ℕ;  hq : q < nb
      --> ⊢ |nu q * pot 0 q np p 0 - KB CK (fun x => (chi p) x * (lv 0) x) ⇑(chi q)| ≤ 2e-13 * Vw p * (nu q * (wg q np + 1 / 64))
      have := mab (nu q) (pot_e 0 hq (Nat.lt_succ_self _) hp l0)
      --> this : |nu q * pot 0 q np p 0 - nu q * ∑ i ∈ range (ll 0), lc (ls 0 + i) * ERI 0 q np p (li (ls 0 + i))| ≤ |nu q| * (ee 0 * (wm 0 q np + zz 0) * ∑ i ∈ range (ll 0), |lc (ls 0 + i)| * (wm 0 p (li (ls 0 + i)) + zz 0))
      rw [abs_of_pos (FA.prim.2 q (bp hq)).2] at this
      --> this : |nu q * pot 0 q np p 0 - nu q * ∑ i ∈ range (ll 0), lc (ls 0 + i) * ERI 0 q np p (li (ls 0 + i))| ≤ nu q * (ee 0 * (wm 0 q np + zz 0) * ∑ i ∈ range (ll 0), |lc (ls 0 + i)| * (wm 0 p (li (ls 0 + i)) + zz 0))
      refine le_of_eq_of_le ?_ (this.trans_eq (by simp only [ee, zz, wm, if_true, Vw]; /-> ⊢ nu q * (2e-13 * (wg q np + 1 / 64) * ∑ x ∈ range (ll 0), |lc (ls 0 + x)| * (wg p (li (ls 0 + x)) + 1 / 64)) = (2e-13 * ∑ x ∈ range (ll 0), |lc (ls 0 + x)| * (wg p (li (ls 0 + x)) + 1 / 64)) * (nu q * (wg q np + 1 / 64)) -/ ring))
      --> ⊢ … = |nu q * pot 0 q np p 0 - nu q * ∑ i ∈ range (ll 0), lc (ls 0 + i) * ERI 0 q np p (li (ls 0 + i))|
      rw [bCK.comm, ex p, bCK.sumr (b3 p) (bi _), mul_sum]; congr 2; refine sc fun i hi => ?_
      --> i : ℕ;  hi : i < ll 0
      --> ⊢ (lc (ls 0 + i) * KB CK ⇑(chi q) fun x => (chi p) x * (chi (li (ls 0 + i))) x) = nu q * (lc (ls 0 + i) * ERI 0 q np p (li (ls 0 + i)))
      simp only [chi_mul (bp hp) (L i hi)]
      --> ⊢ (lc (ls 0 + i) * KB CK ⇑(chi q) fun x => ov p (li (ls 0 + i)) * NG (cs p (li (ls 0 + i))) (cv p (li (ls 0 + i))) x) = …
      rw [funext (chi_ap (bp hq)), KB_sm, show KB CK _ _ = _ from (NG_two (sgp (bp hq)) (csp (bp hp) (li (ls 0 + i))) _ _ (k := CK) CK_pt.m (cf_hi (add_pos (sgp (bp hq)) (csp (bp hp) _)) _)).2]
      --> ⊢ lc (ls 0 + i) * (nu q * ov p (li (ls 0 + i)) * cf (Numerics.sg q + cs p (li (ls 0 + i))) (‖pv q - cv p (li (ls 0 + i))‖ ^ 2)) = …
      simp only [ERI, Kf, ov.eq_1 q np, cs.eq_1 q np, cv.eq_1 q np, cp.eq_1 q np, lt_self_iff_false, if_true, if_false, pv]; ring) c u)).1
  --> B : -((∑ i ∈ range nb, c i * (2e-13 * ↑nb * Vw i ^ 2) * c i + ∑ i ∈ range nb, u i * (2e-13 * ↑nb * (nu i * (wg i np + 1 / 64)) ^ 2) * u i) / 2) ≤ QF nb (fun p q => nu q * pot 0 q np p 0) c u - QF nb (fun p q => KB CK (fun x => (chi p) x * (lv 0) x) ⇑(chi q)) c u
  rw [bCK.sq ((bi _).mul (bi _)) (bi _)]
  --> ⊢ ((KB CK (fun x => (cmb nb chi c) x * (lv 0) x) fun x => (cmb nb chi c) x * (lv 0) x) + 2 * 1 * KB CK (fun x => (cmb nb chi c) x * (lv 0) x) ⇑(cmb nb chi u) + 1 ^ 2 * KB CK ⇑(cmb nb chi u) ⇑(cmb nb chi u)) / (2 * π) ≤ …
  simp only [cmb_ap, sum_mul, mul_assoc (c _)]; rw [cmb_fn, bCK.qf b1 b1, bCK.qf b1 b2, bCK.qf b2 b2, QF_cg fun p h q k => Dxx_eq h k]
  --> ⊢ (QF nb (fun i j => KB CK (fun x => (chi i) x * (lv 0) x) fun x => (chi j) x * (lv 0) x) c c + 2 * 1 * QF nb (fun i j => KB CK (fun x => (chi i) x * (lv 0) x) ⇑(chi j)) c u + 1 ^ 2 * QF nb (fun p q => Dxx p q) u u) / (2 * π) ≤ …
  unfold Dw Dwx Dx kd
  --> ⊢ … ≤ QF nb (fun p q => (Dww p q + 4e-13 * ↑nb * Vw p ^ 2 * if p = q then 1 else 0) / (2 * π)) c c + 2 * QF nb (fun p q => nu q * pot 0 q np p 0 / (2 * π)) c u + QF nb (fun p q => (Dxx p q + 4e-13 * ↑nb * (nu p * (wg p np + 0.92)) ^ 2 * if p = q then 1 else 0) / (2 * π)) u u
  rw [QF_div, QF_div, QF_div, QF_add, QF_add, QF_kd, QF_kd, ← mul_div_assoc, ← add_div, ← add_div]
  --> ⊢ … ≤ (QF nb Dww c c + ∑ i ∈ range nb, c i * (4e-13 * ↑nb * Vw i ^ 2) * c i + 2 * QF nb (fun p q => nu q * pot 0 q np p 0) c u + (QF nb Dxx u u + ∑ i ∈ range nb, u i * (4e-13 * ↑nb * (nu i * (wg i np + 0.92)) ^ 2) * u i)) / (2 * π)
  refine div_le_div_of_nonneg_right ?_ (by positivity)
  have k : ∀ x v : ℕ → ℝ, ∑ i ∈ range nb, x i * (0.0000000000004 * nb * v i ^ 2) * x i = 2 * ∑ i ∈ range nb, x i * (2e-13 * nb * v i ^ 2) * x i := fun x v => by rw [mul_sum]; /-> x v : ℕ → ℝ  ⊢ ∑ i ∈ range nb, x i * (4e-13 * ↑nb * v i ^ 2) * x i = ∑ i ∈ range nb, 2 * (x i * (2e-13 * ↑nb * v i ^ 2) * x i) -/ sring
  have mo : ∑ i ∈ range nb, u i * (2e-13 * nb * (nu i * (wg i np + 1 / 64)) ^ 2) * u i ≤ ∑ i ∈ range nb, u i * (2e-13 * nb * (nu i * (wg i np + 0.92)) ^ 2) * u i := sle fun i hi => by
    --> i : ℕ;  hi : i < nb
    --> ⊢ u i * (2e-13 * ↑nb * (nu i * (wg i np + 1 / 64)) ^ 2) * u i ≤ u i * (2e-13 * ↑nb * (nu i * (wg i np + 0.92)) ^ 2) * u i
    have w := wgp (bp hi) np
    --> w : 0 ≤ wg i np
    have p : 0 ≤ (nb : ℝ) * (u i * nu i) ^ 2 := by positivity
    generalize wg i np = x at w
    --> x : ℝ;  w : 0 ≤ x
    --> ⊢ u i * (2e-13 * ↑nb * (nu i * (x + 1 / 64)) ^ 2) * u i ≤ u i * (2e-13 * ↑nb * (nu i * (x + 0.92)) ^ 2) * u i
    linarith only [p, mul_nonneg p w]
  rw [k, k]; /-> ⊢ … + … ≤ QF nb Dww c c + 2 * ∑ i ∈ range nb, c i * (2e-13 * ↑nb * Vw i ^ 2) * c i + … + (QF nb Dxx u u + 2 * ∑ i ∈ range nb, u i * (2e-13 * ↑nb * (nu i * (wg i np + 0.92)) ^ 2) * u i) -/ linarith only [A, B, mo, show 0 ≤ ∑ i ∈ range nb, u i * (2e-13 * nb * (nu i * (wg i np + 1 / 64)) ^ 2) * u i from sum_nonneg fun i _ => by rw [mul_right_comm, ← sq]; /-> i : ℕ;  x✝ : i ∈ range nb  ⊢ 0 ≤ u i ^ 2 * (2e-13 * ↑nb * (nu i * (wg i np + 1 / 64)) ^ 2) -/ positivity]
lemma kd_s (d : ℕ → ℝ) (p q) : d p * kd p q = d q * kd q p := by by_cases h : p = q <;> simp [kd, h, eq_comm (a := q)]
lemma Dx_s : ∀ p < nb, ∀ q < nb, Dx p q = Dx q p := fun p h q k => by
  --> ⊢ Dx p q = Dx q p
  rw [Dx, Dx, ← Dxx_eq h k, bCK.comm, Dxx_eq k h, kd_s fun p => 0.0000000000004 * nb * (nu p * (wg p np + 0.92)) ^ 2]

lemma resid {h : SS} (o : Orth h) (c : ℕ → ℝ) (a : ℝ) : 2 * a * IP (fun x => cmb nb chi c x * lv 0 x) h +
    ∑ k ∈ range nb, (∑ p ∈ range (k + 1), L3 k p * ((dot nb c fun q => Gwx q p) + -a * zf h p)) ^ 2 ≤ a ^ 2 * TB h h + QF nb Gw c c := by
  obtain ⟨y, hy⟩ := lchk (N := Gx) (L := L3) (fun p _ q _ => by rw [Gx, Gx, max_comm, min_comm]) FB.l3 fun p => (dot nb c fun q => Gwx q p) + -a * zf h p
  --> y : ℕ → ℝ
  --> hy : ∑ k ∈ range nb, (∑ p ∈ range (k + 1), L3 k p * ((dot nb c fun q => Gwx q p) + -a * zf h p)) ^ 2 ≤ (2 * dot nb y fun p => (dot nb c fun q => Gwx q p) + -a * zf h p) - QF nb Gx y y
  obtain ⟨v, hv⟩ := lchk (N := N2) (L := L2) (fun p h q k => by rw [N2, N2, Dx_s p h q k, ov_s p h q k, ← chi_T (bp h) (bp k), bTB.comm, chi_T (bp k) (bp h)]) FB.l2
    fun p => (dot nb c fun q => Bw q p) + -1 * dot nb y fun q => Bx q p
  --> v : ℕ → ℝ
  --> hv : ∑ k ∈ range nb, (∑ p ∈ range (k + 1), L2 k p * ((dot nb c fun q => Bw q p) + -1 * dot nb y fun q => Bx q p)) ^ 2 ≤ (2 * dot nb v fun p => (dot nb c fun q => Bw q p) + -1 * dot nb y fun q => Bx q p) - QF nb N2 v v
  have b1 := (bi (cmb nb chi c)).mul (bi (lv 0))
  --> b1 : BI fun x => (cmb nb chi c) x * (lv 0) x
  have b2 := b1.add ((bi (cmb nb chi y)).smul (-1))
  --> b2 : BI fun x => (cmb nb chi c) x * (lv 0) x + -1 * (cmb nb chi y) x
  have P := proj b2 h (cmb nb chi v) (k := 0) (κ := 2.2) a (by linarith [o v]) fun u => (dual_coul (b2.add ((bi _).smul _)) u).trans (add_le_add (by simp)
    (le_of_eq_of_le (by congr 2 <;> (ext x; rw [add_assoc]; congr 1; simp only [cmb_ap, mul_sum, ← sum_add_distrib]; sring)) (D_le c fun p => (y p + -2 * y p) + -2.2 * v p)))
  have W : IP (fun x => cmb nb chi c x * lv 0 x) (cmb nb chi v) = QF nb Wv c v + -1 * QF nb Ww c v :=
    (((hiQ _ (W_hi (a := 0) (n := 22) (by simp) ZZ) c v).add ((hiQ _ (W_hi (a := 22) (n := 2) le_rfl fun _ => 2) c v).smul (-1))).cg (fun x => by simp only [lv0]; ring) rfl).2
  rw [bIP.lin _ b1 (bi _) (bi _), bIP.lin _ b1 (bi _) (bi _), W] at P
  simp only [QF_l, QF_r, show ∀ f g : SS, IP f g = SB f g from fun _ _ => rfl, qS, qT, QF_comm Dx_s v y, SB_comm (cmb _ _ _) h, zf_c h] at P
  rw [dot_lin, ← QF_d'] at hy
  --> hy : … ≤ 2 * (QF nb Gwx c y + -a * dot nb y (zf h)) - QF nb Gx y y
  rw [dot_lin, ← QF_d', ← QF_d'] at hv
  --> hv : … ≤ 2 * (QF nb Bw c v + -1 * QF nb Bx y v) - QF nb N2 v v
  simp only [mul_add, sum_add_distrib, mul_left_comm _ (-1 : ℝ), ← mul_sum, sum_dot, ← Zw.eq_1, ← Zx.eq_1] at hv
  --> hv : ∑ x ∈ range nb, ((dot nb c fun p => Zw p x) + -1 * dot nb y fun p => Zx p x) ^ 2 ≤ 2 * QF nb Bw c v + -1 * (2 * QF nb Bx y v) - QF nb N2 v v
  have e1 : QF nb Gw c c = _ := QF_tab (fun p q => Dw p q - ∑ k ∈ range nb, Zw p k * Zw q k) (fun p _ q _ => by
    --> p : ℕ;  x✝¹ : p < nb;  q : ℕ;  x✝ : q < nb
    --> ⊢ Dw p q - ∑ k ∈ range nb, Zw p k * Zw q k = Dw q p - ∑ k ∈ range nb, Zw q k * Zw p k
    simp only [mul_comm (Zw p _)]; rw [Dw, Dw, Dww, Dww, max_comm, min_comm, kd_s fun p => 0.0000000000004 * nb * Vw p ^ 2]) c c
  --> e1 : QF nb Gw c c = QF nb (fun p q => Dw p q - ∑ k ∈ range nb, Zw p k * Zw q k) c c
  have e2 : QF nb Gx y y = _ := QF_tab (fun p q => Dx p q - ∑ k ∈ range nb, Zx p k * Zx q k) (fun p h q k => by simp only [mul_comm (Zx p _), Dx_s p h q k]) y y
  --> e2 : QF nb Gx y y = QF nb (fun p q => Dx p q - ∑ k ∈ range nb, Zx p k * Zx q k) y y
  have e3 : QF nb Gwx c y = _ := QF_sub (A := Dwx)
  --> e3 : QF nb Gwx c y = QF nb Dwx c y - QF nb (fun i j => ∑ k ∈ range nb, Zw i k * Zx j k) c y
  rw [QF_sub] at e1 e2; rw [QF_out] at e1 e2 e3
  --> e1 : QF nb Gw c c = QF nb Dw c c - ∑ k ∈ range nb, (dot nb c fun p => Zw p k) * dot nb c fun q => Zw q k
  --> e2 : QF nb Gx y y = QF nb Dx y y - ∑ k ∈ range nb, (dot nb y fun p => Zx p k) * dot nb y fun q => Zx q k
  --> e3 : QF nb Gwx c y = QF nb Dwx c y - ∑ k ∈ range nb, (dot nb c fun i => Zw i k) * dot nb y fun j => Zx j k
  unfold Bw Bx N2 at hv; simp only [QF_add, QF_sub, QF_mul] at hv
  --> hv : … ≤ 2 * (QF nb Wv c v - QF nb Ww c v + 2.2 * QF nb Dwx c v) + -1 * (2 * (QF nb ov y v + 2.2 * QF nb Dx y v)) - (QF nb kin v v + 4.4 * QF nb ov v v + 4.84 * QF nb Dx v v)
  have k : ∀ u w : ℕ → ℝ, ∑ k ∈ range nb, (u k + -1 * w k) ^ 2 = ∑ k ∈ range nb, u k * u k - 2 * ∑ k ∈ range nb, u k * w k + ∑ k ∈ range nb, w k * w k := fun u w => by
    --> u w : ℕ → ℝ
    --> ⊢ ∑ k ∈ range nb, (u k + -1 * w k) ^ 2 = ∑ k ∈ range nb, u k * u k - 2 * ∑ k ∈ range nb, u k * w k + ∑ k ∈ range nb, w k * w k
    rw [mul_sum, ← sum_sub_distrib, ← sum_add_distrib]; /-> ⊢ ∑ k ∈ range nb, (u k + -1 * w k) ^ 2 = ∑ x ∈ range nb, (u x * u x - 2 * (u x * w x) + w x * w x) -/ sring
  rw [k] at hv; rw [dot_comm] at P
  --> hv : (((∑ k ∈ range nb, (dot nb c fun p => Zw p k) * dot nb c fun p => Zw p k) - 2 * ∑ k ∈ range nb, (dot nb c fun p => Zw p k) * dot nb y fun p => Zx p k) + ∑ k ∈ range nb, (dot nb y fun p => Zx p k) * dot nb y fun p => Zx p k) ≤ …
  linarith only [P, hy, hv, e1, e2, e3]

theorem one_body {e} (he : e < 2) (f : SS) : QF nb (Hd e) (zf f) (zf f) + rho e * SB f f +
    bet e * TB (f - cmb 6 phi fun A => SB f (phi A)) (f - cmb 6 phi fun A => SB f (phi A)) ≤ TB f f + PB U0 f f := by
  obtain ⟨-, -, a0, bud, -⟩ := FB.par e he
  --> a0 : 0 < alp e;  bud : eps e + tau e + alp e + bet e + 192e-4 ≤ 1
  have bA : Bil fun f g => TB f g + 2.2 * SB f g := ⟨fun f g => by rw [bTB.comm, SB_comm], fun _ _ _ => by rw [bTB.addl, bSB.addl]; ring, fun _ _ _ => by rw [bTB.smull, bSB.smull]; /-> x✝² : ℝ  ⊢ x✝² * TB x✝¹ x✝ + 2.2 * (x✝² * SB x✝¹ x✝) = x✝² * (TB x✝¹ x✝ + 2.2 * SB x✝¹ x✝) -/ ring⟩
  obtain ⟨c, hc⟩ := bA.ritz (fun f => by linarith [TB_nn f, SB_nn f]) chi nb f
  --> c : ℕ → ℝ;  hc : ∀ i < nb, TB (chi i) (f - cmb nb chi c) + 2.2 * SB (chi i) (f - cmb nb chi c) = 0
  obtain ⟨h, hf⟩ : ∃ h, f = cmb nb chi c + h := ⟨_, (add_sub_cancel _ _).symm⟩
  rw [hf, add_sub_cancel_left] at hc
  --> hc : ∀ i < nb, TB (chi i) h + 2.2 * SB (chi i) h = 0
  have o : Orth h := fun v => (bA.cl _ _ _ _).trans (sum_eq_zero fun p hp => by rw [hc p (mem_range.1 hp), mul_zero])
  have hw : HI _ (QF nb Ww c c) := hiQ _ (W_hi (a := 22) (n := 2) le_rfl fun _ => 2) c c
  --> hw : HI (fun x => (cmb nb chi c) x * (cmb nb chi c) x * ∑ A ∈ range 6, 2 * gsum 22 2 (‖x - rv A‖ ^ 2)) (QF nb Ww c c)
  have hi : HI _ (IP (fun x => cmb nb chi c x * lv 0 x) h) := ⟨(((bi (cmb nb chi c)).mul (bi (lv 0))).mul (bi h)).i, rfl⟩
  --> hi : HI (fun x => (cmb nb chi c) x * (lv 0) x * h x) (IP (fun x => (cmb nb chi c) x * (lv 0) x) ⇑h)
  have P := ((((UN_pt.hi (cmb nb chi c) (cmb nb chi c)).add hw).add (hi.smul (-2))).add ((SB_hi h h).smul (rho e + 0.02 * tau e))).le
    ((((U0_pt.hi f f).add (Wm_hi c)).add ((Wc_pt e).hi h h)).add ((HI.sum (range 6) fun A _ => (Pt.inv2.shift (rv A)).hi h h).smul 0.0004)) (by
    filter_upwards [ae_all_iff.2 fun A : ℕ => Measure.ae_ne volume (rv A)] with x hx
    --> x : Space;  hx : ∀ (i : ℕ), x ≠ rv i
    --> ⊢ (cmb nb chi c) x * (cmb nb chi c) x * UN x + (cmb nb chi c) x * (cmb nb chi c) x * ∑ A ∈ range 6, 2 * gsum 22 2 (‖x - rv A‖ ^ 2) + -2 * ((cmb nb chi c) x * (lv 0) x * h x) + (rho e + 2e-2 * tau e) * (h x * h x) ≤ f x * f x * U0 x + (cmb nb chi c) x * (cmb nb chi c) x * ∑ A ∈ range 6, ZZ A ^ 2 * mfun (‖x - rv A‖ ^ 2) (‖x - rv A‖ ^ 2) + h x * h x * Wc e x + 4e-4 * ∑ i ∈ range 6, h x * h x * (1 / ‖x - rv i‖ ^ 2)
    simp only [hf, SchwartzMap.add_apply, U0, UN_eq, lv0, Wc]
    generalize cmb nb chi c x = t; generalize h x = u
    --> t u : ℝ  ⊢ (long)
    have := sum_nonneg (s := range 6) (f := fun A => t * t * (ZZ A ^ 2 * mfun (‖x - rv A‖ ^ 2) (‖x - rv A‖ ^ 2)) - 2 * t * u * (ZZ A * (1 / ‖x - rv A‖) - ZZ A * gsum 0 22 (‖x - rv A‖ ^ 2)) +
      u * u * (0.002 + 0.0004 * (1 / ‖x - rv A‖ ^ 2) + ZZ A / max ‖x - rv A‖ (0.00048 / ZZ A) - ZZ A * (1 / ‖x - rv A‖))) fun A _ => by
      --> A : ℕ;  x✝ : A ∈ range 6
      --> ⊢ 0 ≤ t * t * (ZZ A ^ 2 * …) - 2 * t * u * (ZZ A * (1 / ‖x - rv A‖) - ZZ A * gsum 0 22 (‖x - rv A‖ ^ 2)) + u * u * (2e-3 + 4e-4 * (1 / ‖x - rv A‖ ^ 2) + ZZ A / max ‖x - rv A‖ (48e-5 / ZZ A) - ZZ A * (1 / ‖x - rv A‖))
      have r0 := norm_pos_iff.2 (sub_ne_zero.2 (hx A))
      --> r0 : 0 < ‖x - rv A‖
      generalize ‖x - rv A‖ = r at *
      --> r : ℝ;  r0 : 0 < r
      --> ⊢ 0 ≤ t * t * (ZZ A ^ 2 * mfun (r ^ 2) (r ^ 2)) - 2 * t * u * (ZZ A * (1 / r) - ZZ A * gsum 0 22 (r ^ 2)) + u * u * (2e-3 + 4e-4 * (1 / r ^ 2) + ZZ A / max r (48e-5 / ZZ A) - ZZ A * (1 / r))
      have w : 0 < 1 / r ^ 2 := by positivity
      have a : ZZ A * (1 / r) ≤ ZZ A / max r (0.00048 / ZZ A) + 0.00012 * (1 / r ^ 2) := by
        rcases max_choice r (0.00048 / ZZ A) with k | k <;> rw [k]
        --> k : max r (48e-5 / ZZ A) = r  ⊢ ZZ A * (1 / r) ≤ ZZ A / r + 12e-5 * (1 / r ^ 2)
        · rw [mul_one_div]; /-> ⊢ ZZ A / r ≤ ZZ A / r + 12e-5 * (1 / r ^ 2) -/ linarith only [w]
        --> k : max r (48e-5 / ZZ A) = 48e-5 / ZZ A
        --> ⊢ ZZ A * (1 / r) ≤ ZZ A / (48e-5 / ZZ A) + 12e-5 * (1 / r ^ 2)
        · rw [div_div_eq_mul_div, ← one_div_pow]; rw [show (0.00048 : ℝ) = 48 / 100000 by norm_num]; /-> ⊢ ZZ A * (1 / r) ≤ ZZ A * ZZ A / (48 / 100000) + 12e-5 * (1 / r) ^ 2 -/ linarith only [sq_nonneg (ZZ A - 0.00024 * (1 / r))]
      have v := mul_le_mul_of_nonneg_left (vg_le r0) (sq_nonneg (ZZ A * t))
      --> v : (ZZ A * t) ^ 2 * (1 / r - gsum 0 22 (r ^ 2)) ^ 2 ≤ (ZZ A * t) ^ 2 * (mfun (r ^ 2) (r ^ 2) * (28e-5 * (1 / r ^ 2) + 2e-3))
      have b : 2 * t * u * ZZ A * (1 / r - gsum 0 22 (r ^ 2)) ≤ (ZZ A * t) ^ 2 * mfun (r ^ 2) (r ^ 2) + u * u * (0.00028 * (1 / r ^ 2) + 0.002) :=
        le_of_mul_le_mul_left (by linarith only [v, sq_nonneg (ZZ A * t * (1 / r - gsum 0 22 (r ^ 2)) - u * (0.00028 * (1 / r ^ 2) + 0.002))]) (show 0 < 0.00028 * (1 / r ^ 2) + 0.002 by positivity)
      linarith only [b, mul_le_mul_of_nonneg_left a (mul_self_nonneg u)]
    --> this : 0 ≤ ∑ i ∈ range 6, (t * t * (ZZ i ^ 2 * mfun (‖x - rv i‖ ^ 2) (‖x - rv i‖ ^ 2)) - 2 * t * u * (ZZ i * (1 / ‖x - rv i‖) - ZZ i * gsum 0 22 (‖x - rv i‖ ^ 2)) + u * u * (2e-3 + 4e-4 * (1 / ‖x - rv i‖ ^ 2) + ZZ i / max ‖x - rv i‖ (48e-5 / ZZ i) - ZZ i * (1 / ‖x - rv i‖)))
    --> ⊢ (long)
    simp only [sum_add_distrib, sum_sub_distrib, ← mul_sum, sum_const, card_range, nsmul_eq_mul, Nat.cast_ofNat] at this ⊢
    --> this : 0 ≤ t * t * ∑ i ∈ range 6, ZZ i ^ 2 * … - 2 * t * u * (∑ x_1 ∈ range 6, ZZ x_1 * (1 / ‖x - rv x_1‖) - ∑ x_1 ∈ range 6, ZZ x_1 * gsum 0 22 (‖x - rv x_1‖ ^ 2)) + u * u * (6 * 2e-3 + 4e-4 * ∑ i ∈ range 6, 1 / ‖x - rv i‖ ^ 2 + ∑ x_1 ∈ range 6, ZZ x_1 / max ‖x - rv x_1‖ (48e-5 / ZZ x_1) - ∑ x_1 ∈ range 6, ZZ x_1 * (1 / ‖x - rv x_1‖))
    --> ⊢ (long)
    linarith only [this])
  --> P : PB UN (cmb nb chi c) (cmb nb chi c) + QF nb Ww c c + -2 * IP (fun x => (cmb nb chi c) x * (lv 0) x) ⇑h + (rho e + 2e-2 * tau e) * SB h h ≤ PB U0 f f + QF nb Wm c c + PB (Wc e) h h + 4e-4 * ∑ i ∈ range 6, PB (fun x => 1 / ‖x - rv i‖ ^ 2) h h
  have H := sle (n := 6) fun A _ => hardy h (rv A) (Pt.inv2.shift (rv A)) zero_le_one fun x => by rw [one_div]; /-> A : ℕ;  x✝ : A < 6;  x : Space  ⊢ (‖x - rv A‖ ^ 2)⁻¹ * ‖x - rv A‖ ^ 2 ≤ 1 -/ exact inv_mul_le_one
  --> H : ∑ i ∈ range 6, PB (fun x => 1 / ‖x - rv i‖ ^ 2) h h ≤ ∑ i ∈ range 6, 8 * 1 * TB h h
  rw [sum_const, card_range, nsmul_eq_mul, Nat.cast_ofNat] at H
  --> H : ∑ i ∈ range 6, PB (fun x => 1 / ‖x - rv i‖ ^ 2) h h ≤ 6 * (8 * 1 * TB h h)
  rw [(bPB UN_pt).qf (A := fun p q => -1 * vnuc p q) (fun p h q k => by rw [chi_V (bp h) (bp k)]; ring), QF_mul] at P
  --> P : -1 * QF nb vnuc c c + QF nb Ww c c + … + (rho e + 2e-2 * tau e) * SB h h ≤ …
  have S := stage1 he o
  --> S : PB (Wc e) h h ≤ eps e * TB h h + tau e * (TB h h + 2e-2 * SB h h)
  have R := resid o c (alp e)
  --> R : 2 * alp e * IP (fun x => (cmb nb chi c) x * (lv 0) x) ⇑h + ∑ k ∈ range nb, (∑ p ∈ range (k + 1), L3 k p * ((dot nb c fun q => Gwx q p) + -alp e * zf h p)) ^ 2 ≤ alp e ^ 2 * TB h h + QF nb Gw c c
  have zh : ∀ p < nb, zf h p = zf f p - dot nb c fun q => ov q p := fun p hp => by
    --> p : ℕ;  hp : p < nb  ⊢ zf h p = zf f p - dot nb c fun q => ov q p
    rw [zf, zf, hf, bSB.addl, cmb, bSB.cl, sc fun q hq => by rw [chi_S (bp hq) (bp hp)], dot]; /-> ⊢ SB h (chi p) = ∑ i ∈ range nb, c i * ov i p + SB h (chi p) - ∑ i ∈ range nb, c i * ov i p -/ ring
  rw [sc (n := nb) (g := fun k => (dot nb c fun p => Xc e p k) * (dot nb c fun p => Xc e p k) - 2 * alp e * ((dot nb c fun p => Xc e p k) * dot nb (zf f) fun p => Xz p k) + alp e ^ 2 * ((dot nb (zf f) fun p => Xz p k) * dot nb (zf f) fun p => Xz p k)) fun k hk => by
    --> k : ℕ;  hk : k < nb
    --> ⊢ (∑ p ∈ range (k + 1), L3 k p * ((dot nb c fun q => Gwx q p) + -alp e * zf h p)) ^ 2 = ((dot nb c fun p => Xc e p k) * dot nb c fun p => Xc e p k) - 2 * alp e * ((dot nb c fun p => Xc e p k) * dot nb (zf f) fun p => Xz p k) + alp e ^ 2 * ((dot nb (zf f) fun p => Xz p k) * dot nb (zf f) fun p => Xz p k)
    have : ∑ p ∈ range (k + 1), L3 k p * ((dot nb c fun q => Gwx q p) + -alp e * zf h p) = (dot nb c fun p => Xc e p k) - alp e * dot nb (zf f) fun p => Xz p k := by
      simp only [Xc, Xz]; rw [← sum_dot, dot_comm _ (zf f), ← sum_le_ite hk, mul_sum, ← sum_sub_distrib]
      --> ⊢ … = ∑ x ∈ range (k + 1), ((L3 k x * dot nb c fun p => Bc e p x) - alp e * (L3 k x * zf f x))
      exact sc fun p hp => by simp only [Bc, add_comm _ (Gwx _ _)]; rw [zh p (by omega), dot_lin]; /-> p : ℕ;  hp : p < k + 1  ⊢ L3 k p * ((dot nb c fun q => Gwx q p) + -alp e * (zf f p - dot nb c fun q => ov q p)) = L3 k p * ((dot nb c fun p_1 => Gwx p_1 p) + alp e * dot nb c fun p_1 => ov p_1 p) - alp e * (L3 k p * zf f p) -/ ring
    rw [this]; ring] at R
  --> R : … + ∑ i ∈ range nb, (((dot nb c fun p => Xc e p i) * dot nb c fun p => Xc e p i) - 2 * alp e * ((dot nb c fun p => Xc e p i) * dot nb (zf f) fun p => Xz p i) + alp e ^ 2 * ((dot nb (zf f) fun p => Xz p i) * dot nb (zf f) fun p => Xz p i)) ≤ alp e ^ 2 * TB h h + QF nb Gw c c
  rw [sum_add_distrib, sum_sub_distrib, ← mul_sum, ← mul_sum] at R
  --> R : … + (((∑ x ∈ range nb, (dot nb c fun p => Xc e p x) * dot nb c fun p => Xc e p x) - 2 * alp e * ∑ i ∈ range nb, (dot nb c fun p => Xc e p i) * dot nb (zf f) fun p => Xz p i) + alp e ^ 2 * ∑ i ∈ range nb, (dot nb (zf f) fun p => Xz p i) * dot nb (zf f) fun p => Xz p i) ≤ alp e ^ 2 * TB h h + QF nb Gw c c
  have Q := psd_blk (FB.one e he) c (zf f)
  rw [QF_cg (B := Ecc e) fun p h q k => by rw [if_pos h, if_pos k], ← QF, QF_cg (x := c) (y := zf f) (B := Ecz e) fun p h q k => by simp [h], QF_cg (x := zf f) (B := Ezz e) fun p h q k => by simp] at Q
  --> Q : 0 ≤ QF nb (Ecc e) c c + QF nb (Ecz e) c (zf f) + QF nb (Ezz e) (zf f) (zf f)
  have x1 : QF nb (fun p q => if q ≤ p then tw p q * ∑ k ∈ range nb, Xc e p k * Xc e q k else 0) c c = _ :=
    (QF_tri (B := fun p q => ∑ k ∈ range nb, Xc e p k * Xc e q k) fun _ _ _ _ => ⟨rfl, by sring⟩).trans (QF_out _ _ _)
  --> x1 : QF nb (fun p q => if q ≤ p then tw p q * ∑ k ∈ range nb, Xc e p k * Xc e q k else 0) c c = ∑ k ∈ range nb, (dot nb c fun p => Xc e p k) * dot nb c fun q => Xc e q k
  have x2 : QF nb Xzz (zf f) (zf f) = _ := (QF_tab (fun p q => ∑ k ∈ range nb, Xz p k * Xz q k) (fun _ _ _ _ => by sring) _ _).trans (QF_out _ _ _)
  --> x2 : QF nb Xzz (zf f) (zf f) = ∑ k ∈ range nb, (dot nb (zf f) fun p => Xz p k) * dot nb (zf f) fun q => Xz q k
  unfold Ecc Ecz Ezz kd at Q
  simp only [QF_add, QF_sub, QF_mul, QF_div, x1, x2, QF_out, QF_id] at Q
  have T1 : ∀ v, TB f (cmb nb chi v) = QF nb kin c v + 2.2 * QF nb ov c v - 2.2 * dot nb (zf f) v := fun v => by
    --> v : ℕ → ℝ  ⊢ TB f (cmb nb chi v) = QF nb kin c v + 2.2 * QF nb ov c v - 2.2 * dot nb (zf f) v
    rw [← zf_c, hf, bTB.addl, bSB.addl, qS, qT, bTB.comm h, SB_comm h]; /-> ⊢ QF nb kin c v + TB (cmb nb chi v) h = QF nb kin c v + 2.2 * QF nb ov c v - 2.2 * (QF nb ov c v + SB (cmb nb chi v) h) -/ linarith only [o v]
  have T2 : TB f f - TB (f - cmb 6 phi fun A => SB f (phi A)) (f - cmb 6 phi fun A => SB f (phi A)) =
      2 * ∑ A ∈ range 6, (dot nb c fun p => tO A p + 2.2 * so A p) * dot nb (zf f) (oc A) - ∑ A ∈ range 6, dot nb (zf f) (oc A) * dot nb (zf f) (tob A) := by
    rw [bTB.subl, bTB.subr, bTB.subr, bTB.comm (cmb _ _ _) f, bTB.qf (A := too) (f := phi) (g := phi) fun A _ B _ => (qT _ _).trans (QF_d _ _ _), QF_d, cmb, bTB.cr, show ∀ a b c : ℝ, a - (a - b - (b - c)) = 2 * b - c from fun _ _ _ => by ring, dot]
    --> ⊢ 2 * ∑ i ∈ range 6, SB f (phi i) * TB f (phi i) - ∑ i ∈ range 6, SB f (phi i) * dot 6 (fun A => SB f (phi A)) (too i) = …
    simp only [mul_sum, ← sum_sub_distrib]; refine sc fun A _ => ?_
    --> A : ℕ;  x✝ : A < 6
    --> ⊢ 2 * (SB f (phi A) * TB f (phi A)) - SB f (phi A) * dot 6 (fun A => SB f (phi A)) (too A) = 2 * (… * dot nb (zf f) (oc A)) - …
    have : dot nb (zf f) (tob A) = 4.4 * dot nb (zf f) (oc A) + dot 6 (too A) fun B => dot nb (zf f) (oc B) := by
      rw [dot.eq_1 6, sum_dot 6 (too A) fun p B => oc B p]; simp only [dot, tob]; rw [mul_sum, ← sum_add_distrib]; /-> ⊢ ∑ i ∈ range nb, zf f i * (4.4 * oc A i + ∑ B ∈ range 6, too A B * oc B i) = ∑ x ∈ range nb, (4.4 * (zf f x * oc A x) + zf f x * ∑ q ∈ range 6, too A q * oc q x) -/ sring
    simp only [phi, zf_c, T1]; rw [this, dot_lin, dot_comm 6, show QF nb kin c (oc A) = dot nb c (tO A) from QF_d _ _ _, show QF nb ov c (oc A) = dot nb c (so A) from QF_d _ _ _]; /-> ⊢ (2 * (dot nb (zf f) (oc A) * (dot nb c (tO A) + 2.2 * dot nb c (so A) - 2.2 * dot nb (zf f) (oc A))) - dot nb (zf f) (oc A) * dot 6 (too A) fun A => dot nb (zf f) (oc A)) = 2 * ((dot nb c (tO A) + 2.2 * dot nb c (so A)) * dot nb (zf f) (oc A)) - dot nb (zf f) (oc A) * (4.4 * dot nb (zf f) (oc A) + dot 6 (too A) fun B => dot nb (zf f) (oc B)) -/ ring
  have T3 : TB f f = QF nb kin c c - 4.4 * SB (cmb nb chi c) h + TB h h := by rw [hf, bTB.addl, bTB.addr, bTB.addr, bTB.comm h (cmb _ _ _), qT]; /-> ⊢ QF nb kin c c + TB (cmb nb chi c) h + (TB (cmb nb chi c) h + TB h h) = … -/ linarith only [o c]
  have S3 : SB f f = QF nb ov c c + 2 * SB (cmb nb chi c) h + SB h h := by rw [hf, bSB.addl, bSB.addr, bSB.addr, bSB.comm h (cmb _ _ _), qS]; /-> ⊢ QF nb ov c c + SB (cmb nb chi c) h + (SB (cmb nb chi c) h + SB h h) = … -/ ring
  rw [show dot nb c (zf f) = QF nb ov c c + SB (cmb nb chi c) h by rw [dot_comm, ← zf_c, hf, bSB.addl, qS, SB_comm]] at Q
  have R' : (∑ k ∈ range nb, (dot nb c fun p => Xc e p k) * (dot nb c fun p => Xc e p k) - QF nb Gw c c) / alp e ≤ alp e * TB h h - 2 * IP (fun x => cmb nb chi c x * lv 0 x) h +
      2 * ∑ k ∈ range nb, (dot nb c fun p => Xc e p k) * (dot nb (zf f) fun p => Xz p k) - alp e * ∑ k ∈ range nb, (dot nb (zf f) fun p => Xz p k) * dot nb (zf f) fun p => Xz p k := by
    rw [div_le_iff₀ a0]; /-> ⊢ … - QF nb Gw c c ≤ (… - …) * alp e -/ linarith only [R]
  rw [eq_sub_of_add_eq' (sub_eq_iff_eq_add.1 T2).symm, T3, S3]
  --> ⊢ QF nb (Hd e) (zf f) (zf f) + rho e * (QF nb ov c c + 2 * SB (cmb nb chi c) h + SB h h) + bet e * (QF nb kin c c - 4.4 * SB (cmb nb chi c) h + TB h h - (2 * ∑ A ∈ range 6, (dot nb c fun p => tO A p + 2.2 * so A p) * dot nb (zf f) (oc A) - ∑ A ∈ range 6, dot nb (zf f) (oc A) * dot nb (zf f) (tob A))) ≤ QF nb kin c c - 4.4 * SB (cmb nb chi c) h + TB h h + PB U0 f f
  linarith only [P, H, S, R', Q, mul_le_mul_of_nonneg_right bud (TB_nn h)]

end Fk
end

open MeasureTheory
noncomputable section
namespace Fk
open Finset
open scoped RealInnerProductSpace


def bit (T A s : ℕ) : ℕ := T / 2 ^ (2 * A + s) % 2
def flp (T A s : ℕ) : ℕ := if bit T A s = 1 then T - 2 ^ (2 * A + s) else T + 2 ^ (2 * A + s)
lemma bit_flp (T : ℕ) (A B : Fin 6) (s t : Fin 2) : bit (flp T A s) B t = 1 ↔ (bit T B t = 1 ↔ ¬(B = A ∧ t = s)) := by
  rw [show (B = A ∧ t = s) ↔ 2 * B.1 + t.1 = 2 * A.1 + s.1 by omega]
  --> ⊢ bit (flp T ↑A ↑s) ↑B ↑t = 1 ↔ (bit T ↑B ↑t = 1 ↔ ¬2 * ↑B + ↑t = 2 * ↑A + ↑s)
  unfold flp bit
  --> ⊢ (if T / 2 ^ (2 * ↑A + ↑s) % 2 = 1 then T - 2 ^ (2 * ↑A + ↑s) else T + 2 ^ (2 * ↑A + ↑s)) / 2 ^ (2 * ↑B + ↑t) % 2 = 1 ↔ (T / 2 ^ (2 * ↑B + ↑t) % 2 = 1 ↔ ¬2 * ↑B + ↑t = 2 * ↑A + ↑s)
  have a : 2 * A.1 + s.1 < 12 := by omega
  have b : 2 * B.1 + t.1 < 12 := by omega
  generalize 2 * A.1 + s.1 = i at *; generalize 2 * B.1 + t.1 = j at *
  --> i : ℕ;  a : i < 12;  j : ℕ;  b : j < 12
  --> ⊢ (if T / 2 ^ i % 2 = 1 then T - 2 ^ i else T + 2 ^ i) / 2 ^ j % 2 = 1 ↔ (T / 2 ^ j % 2 = 1 ↔ ¬j = i)
  have key : ∀ i j T : ℕ, T / 2 ^ i % 2 = 0 → ((T + 2 ^ i) / 2 ^ j % 2 = 1 ↔ (T / 2 ^ j % 2 = 1 ↔ ¬j = i)) := by
    intro i; induction' i with i ih <;> rintro (_ | j) T h <;> simp only [pow_succ', ← Nat.div_div_eq_div_mul, pow_zero] at h ⊢
    --> h : T / 1 % 2 = 0  ⊢ (T + 1) / 1 % 2 = 1 ↔ (T / 1 % 2 = 1 ↔ ¬True)
    · simp; /-> ⊢ (T + 1) % 2 = 1 ↔ T % 2 = 0 -/ omega
    --> b : j✝ < 12;  h : T / 1 % 2 = 0  ⊢ (T + 1) / 2 / 2 ^ j % 2 = 1 ↔ (T / 2 / 2 ^ j % 2 = 1 ↔ ¬j + 1 = 0)
    · rw [show (T + 1) / 2 = T / 2 by omega]; /-> ⊢ T / 2 / 2 ^ j % 2 = 1 ↔ (T / 2 / 2 ^ j % 2 = 1 ↔ ¬j + 1 = 0) -/ simp
    --> a : i✝ < 12
    --> ih : ∀ (j T : ℕ), T / 2 ^ i % 2 = 0 → ((T + 2 ^ i) / 2 ^ j % 2 = 1 ↔ (T / 2 ^ j % 2 = 1 ↔ ¬j = i))
    --> h : T / 2 / 2 ^ i % 2 = 0  ⊢ (T + 2 * 2 ^ i) / 1 % 2 = 1 ↔ (T / 1 % 2 = 1 ↔ ¬0 = i + 1)
    · simp
    --> a : i✝ < 12;  b : j✝ < 12
    --> ih : ∀ (j T : ℕ), T / 2 ^ i % 2 = 0 → ((T + 2 ^ i) / 2 ^ j % 2 = 1 ↔ (T / 2 ^ j % 2 = 1 ↔ ¬j = i))
    --> h : T / 2 / 2 ^ i % 2 = 0
    --> ⊢ (T + 2 * 2 ^ i) / 2 / 2 ^ j % 2 = 1 ↔ (T / 2 / 2 ^ j % 2 = 1 ↔ ¬j + 1 = i + 1)
    · rw [Nat.add_mul_div_left _ _ two_pos, ih j _ h]; /-> ⊢ (T / 2 / 2 ^ j % 2 = 1 ↔ ¬j = i) ↔ (T / 2 / 2 ^ j % 2 = 1 ↔ ¬j + 1 = i + 1) -/ simp
  split_ifs with h
  --> h : T / 2 ^ i % 2 = 1  ⊢ (T - 2 ^ i) / 2 ^ j % 2 = 1 ↔ (T / 2 ^ j % 2 = 1 ↔ ¬j = i)
  · obtain ⟨U, rfl⟩ := Nat.exists_eq_add_of_le' (show 2 ^ i ≤ T from not_lt.1 fun k => by simp [Nat.div_eq_of_lt k] at h)
    --> U : ℕ;  h : (U + 2 ^ i) / 2 ^ i % 2 = 1
    --> ⊢ (U + 2 ^ i - 2 ^ i) / 2 ^ j % 2 = 1 ↔ ((U + 2 ^ i) / 2 ^ j % 2 = 1 ↔ ¬j = i)
    rw [Nat.add_div_right _ (by positivity)] at h
    --> h : (U / 2 ^ i + 1) % 2 = 1
    rw [key i j U (by omega), Nat.add_sub_cancel]; /-> ⊢ U / 2 ^ j % 2 = 1 ↔ ((U / 2 ^ j % 2 = 1 ↔ ¬j = i) ↔ ¬j = i) -/ by_cases k : j = i <;> simp [k]
  --> h : ¬T / 2 ^ i % 2 = 1  ⊢ (T + 2 ^ i) / 2 ^ j % 2 = 1 ↔ (T / 2 ^ j % 2 = 1 ↔ ¬j = i)
  · exact key i j T (by omega)
lemma flp_flp (T : ℕ) (A : Fin 6) (s : Fin 2) : flp (flp T A s) A s = T ∧ (T < 4096 → flp T A s < 4096) := by
  unfold flp bit
  have a : 2 * A.1 + s.1 < 12 := by omega
  generalize 2 * A.1 + s.1 = i at *
  --> i : ℕ;  a : i < 12
  --> ⊢ (if (if T / 2 ^ i % 2 = 1 then T - 2 ^ i else T + 2 ^ i) / 2 ^ i % 2 = 1 then (if T / 2 ^ i % 2 = 1 then T - 2 ^ i else T + 2 ^ i) - 2 ^ i else (if T / 2 ^ i % 2 = 1 then T - 2 ^ i else T + 2 ^ i) + 2 ^ i) = T ∧ (T < 4096 → (if T / 2 ^ i % 2 = 1 then T - 2 ^ i else T + 2 ^ i) < 4096)
  split_ifs <;> interval_cases i <;> omega
def UP (A s : ℕ) (w : ℕ → ℝ) (T : ℕ) : ℝ := if bit T A s = 1 then w (flp T A s) else 0
def DN (A s : ℕ) (w : ℕ → ℝ) (T : ℕ) : ℝ := if bit T A s = 1 then 0 else w (flp T A s)
lemma UP_adj (A : Fin 6) (s : Fin 2) (u w : ℕ → ℝ) : ∑ T ∈ range 4096, u T * UP A s w T = ∑ T ∈ range 4096, DN A s u T * w T := by
  refine sum_nbij' (flp · A s) (flp · A s) ?_ ?_ (fun T _ => (flp_flp T A s).1) (fun T _ => (flp_flp T A s).1) fun T _ => ?_
  --> ⊢ ∀ a ∈ range 4096, flp a ↑A ↑s ∈ range 4096
  iterate 2 exact fun T h => mem_range.2 ((flp_flp T A s).2 (mem_range.1 h))
  --> T : ℕ;  x✝ : T ∈ range 4096
  --> ⊢ u T * UP (↑A) (↑s) w T = DN (↑A) (↑s) u (flp T ↑A ↑s) * w (flp T ↑A ↑s)
  by_cases h : bit T A s = 1 <;> simp only [UP, DN, bit_flp, (flp_flp T A s).1] <;> simp [h]
lemma DN_adj (A : Fin 6) (s : Fin 2) (u w : ℕ → ℝ) : ∑ T ∈ range 4096, u T * DN A s w T = ∑ T ∈ range 4096, UP A s u T * w T := by
  simpa only [mul_comm] using (UP_adj A s w u).symm

variable {m : ℕ}
abbrev Md (m : ℕ) := (Fin 6 ⊕ Fin m) × Fin 2
def InS (T : ℕ) (S : Finset (Md m)) : Prop := ∀ (A : Fin 6) (s : Fin 2), bit T A s = 1 ↔ (.inl A, s) ∉ S
instance (T) (S : Finset (Md m)) : Decidable (InS T S) := Classical.dec _
def Pj (T : ℕ) : F (Md m) →ₗ[ℝ] F (Md m) where
  toFun x := WithLp.toLp 2 fun S => if InS T S then x S else 0
  map_add' x y := by ext S; simp; /-> S : Finset (Md m)  ⊢ (if InS T S then x.ofLp S + y.ofLp S else 0) = (if InS T S then x.ofLp S else 0) + if InS T S then y.ofLp S else 0 -/ split_ifs <;> ring
  map_smul' c x := by ext S; /-> S : Finset (Md m)  ⊢ (WithLp.toLp 2 fun S => if InS T S then (c • x).ofLp S else 0).ofLp S = ((RingHom.id ℝ) c • WithLp.toLp 2 fun S => if InS T S then x.ofLp S else 0).ofLp S -/ simp
lemma Pj_ap (T) (x : F (Md m)) (S) : Pj T x S = if InS T S then x S else 0 := rfl
lemma Pj_sum (x y : F (Md m)) : ⟪x, y⟫ = ∑ T ∈ range 4096, ⟪Pj T x, Pj T y⟫ := by
  have B : Function.Bijective fun (T : Fin 4096) (A : Fin 6) (s : Fin 2) => decide (bit T A s = 1) := by
    refine (Fintype.bijective_iff_injective_and_card _).2 ⟨fun T U h => Fin.ext (Nat.eq_of_testBit_eq fun i => ?_), by simp⟩
    --> T U : Fin 4096
    --> h : (fun T A s => decide (bit ↑T ↑A ↑s = 1)) T = (fun T A s => decide (bit ↑T ↑A ↑s = 1)) U;  i : ℕ
    --> ⊢ (↑T).testBit i = (↑U).testBit i
    rcases lt_or_ge i 12 with k | k
    --> k : i < 12
    · simpa only [bit, Nat.div_add_mod, Nat.testBit_eq_decide_div_mod_eq] using congrFun₂ h ⟨i / 2, by omega⟩ ⟨i % 2, by omega⟩
    --> k : 12 ≤ i
    · have : 2 ^ 12 ≤ 2 ^ i := Nat.pow_le_pow_right two_pos k
      rw [Nat.testBit_lt_two_pow (by omega), Nat.testBit_lt_two_pow (by omega)]
  simp only [inn]; rw [sum_comm]; refine sum_congr rfl fun S _ => ?_
  --> S : Finset (Md m);  x✝ : S ∈ univ
  --> ⊢ x.ofLp S * y.ofLp S = ∑ x_1 ∈ range 4096, ((Pj x_1) x).ofLp S * ((Pj x_1) y).ofLp S
  obtain ⟨T, a, b⟩ := B.existsUnique fun A s => decide ((.inl A, s) ∉ S)
  --> T : Fin 4096;  a : (fun A s => decide (bit ↑T ↑A ↑s = 1)) = fun A s => decide ((Sum.inl A, s) ∉ S)
  --> b : ∀ (y : Fin 4096), (fun a => (fun A s => decide (bit ↑a ↑A ↑s = 1)) = fun A s => decide ((Sum.inl A, s) ∉ S)) y → y = T
  simp only [funext_iff, decide_eq_decide] at a b
  --> a : ∀ (x : Fin 6) (x_1 : Fin 2), bit ↑T ↑x ↑x_1 = 1 ↔ (Sum.inl x, x_1) ∉ S
  --> b : ∀ (y : Fin 4096), (∀ (x : Fin 6) (x_1 : Fin 2), bit ↑y ↑x ↑x_1 = 1 ↔ (Sum.inl x, x_1) ∉ S) → y = T
  rw [sum_eq_single_of_mem T.1 (mem_range.2 T.2), Pj_ap, Pj_ap, if_pos (show InS T S from a), if_pos (show InS T S from a)]
  --> ⊢ ∀ b ∈ range 4096, b ≠ ↑T → ((Pj b) x).ofLp S * ((Pj b) y).ofLp S = 0
  intro U h k; /-> U : ℕ;  h : U ∈ range 4096;  k : U ≠ ↑T  ⊢ ((Pj U) x).ofLp S * ((Pj U) y).ofLp S = 0 -/ rw [Pj_ap, if_neg fun i : InS U S => k (congrArg Fin.val (b ⟨U, mem_range.1 h⟩ i)), zero_mul]
lemma InS_ins (T) (A : Fin 6) (s : Fin 2) {S : Finset (Md m)} (h : (.inl A, s) ∉ S) : InS (flp T A s) (insert (.inl A, s) S) ↔ InS T S :=
  forall₂_congr fun B t => by
    --> ⊢ (bit (flp T ↑A ↑s) ↑B ↑t = 1 ↔ (Sum.inl B, t) ∉ insert (Sum.inl A, s) S) ↔ (bit T ↑B ↑t = 1 ↔ (Sum.inl B, t) ∉ S)
    rw [bit_flp]; by_cases k : B = A ∧ t = s
    --> k : B = A ∧ t = s  ⊢ ((bit T ↑B ↑t = 1 ↔ ¬(B = A ∧ t = s)) ↔ …) ↔ …
    · simp [k, h]
    --> k : ¬(B = A ∧ t = s)  ⊢ ((bit T ↑B ↑t = 1 ↔ ¬(B = A ∧ t = s)) ↔ …) ↔ …
    · simp only [k, mem_insert, Prod.mk.injEq, Sum.inl.injEq]; /-> ⊢ ((bit T ↑B ↑t = 1 ↔ ¬False) ↔ ¬(False ∨ (Sum.inl B, t) ∈ S)) ↔ (bit T ↑B ↑t = 1 ↔ (Sum.inl B, t) ∉ S) -/ simp
lemma Pj_a (T) (A : Fin 6) (s : Fin 2) (x : F (Md m)) : Pj T (a (.inl A, s) x) = a (.inl A, s) (Pj (flp T A s) x) := by
  ext S; /-> S : Finset (Md m)  ⊢ ((Pj T) ((a (Sum.inl A, s)) x)).ofLp S = ((a (Sum.inl A, s)) ((Pj (flp T ↑A ↑s)) x)).ofLp S -/ by_cases h : (.inl A, s) ∈ S <;> simp [Pj_ap, a_ap, h, InS_ins]
lemma Pj_v (T) (p : Fin m) (s : Fin 2) (x : F (Md m)) : Pj T (a (.inr p, s) x) = a (.inr p, s) (Pj T x) := by
  ext S; /-> S : Finset (Md m)  ⊢ ((Pj T) ((a (Sum.inr p, s)) x)).ofLp S = ((a (Sum.inr p, s)) ((Pj T) x)).ofLp S -/ by_cases h : (.inr p, s) ∈ S <;> simp [Pj_ap, a_ap, h, InS]
lemma Pj_sa (T) (x y : F (Md m)) : ⟪Pj T x, y⟫ = ⟪x, Pj T y⟫ := by simp [inn, Pj_ap]
lemma Pj_b (T) (A : Fin 6) (s : Fin 2) (x : F (Md m)) : Pj T (b (.inl A, s) x) = b (.inl A, s) (Pj (flp T A s) x) :=
  ext_inner_right ℝ fun y => by simp only [Pj_sa, adj, Pj_a, (flp_flp T A s).1]
lemma Pj_w (T) (p : Fin m) (s : Fin 2) (x : F (Md m)) : Pj T (b (.inr p, s) x) = b (.inr p, s) (Pj T x) :=
  ext_inner_right ℝ fun y => by simp only [Pj_sa, adj, Pj_v]
lemma Pj_n (T) (A : Fin 6) (s : Fin 2) (x : F (Md m)) : b (.inl A, s) (a (.inl A, s) (Pj T x)) = if bit T A s = 1 then 0 else Pj T x := by
  ext S; by_cases k : InS T S
  --> S : Finset ((Fin 6 ⊕ Fin m) × Fin 2);  k : InS T S
  --> ⊢ ((b (Sum.inl A, s)) ((a (Sum.inl A, s)) ((Pj T) x))).ofLp S = (if bit T ↑A ↑s = 1 then 0 else (Pj T) x).ofLp S
  · by_cases h : (.inl A, s) ∈ S <;> simp [Pj_ap, a_ap, b_ap, h, k, k A s, sg_er, ← mul_assoc, sg_sq]
  --> S : Finset ((Fin 6 ⊕ Fin m) × Fin 2);  k : ¬InS T S
  --> ⊢ ((b (Sum.inl A, s)) ((a (Sum.inl A, s)) ((Pj T) x))).ofLp S = (if bit T ↑A ↑s = 1 then 0 else (Pj T) x).ofLp S
  · by_cases h : (.inl A, s) ∈ S <;> split_ifs <;> simp [Pj_ap, a_ap, b_ap, h, k]
lemma in_bb (i j : Md m) (x y) : ⟪b i x, b j y⟫ = (if i = j then 1 else 0) * ⟪x, y⟫ - ⟪a j x, a i y⟫ := by
  rw [adj, ab, inner_sub_right, adj']; /-> ⊢ ⟪x, if i = j then y else 0⟫ - ⟪(a j) x, (a i) y⟫ = (if i = j then 1 else 0) * ⟪x, y⟫ - ⟪(a j) x, (a i) y⟫ -/ split_ifs <;> simp
def nm (x : F (Md m)) (T : ℕ) : ℝ := ‖Pj T x‖
lemma nm_a (A : Fin 6) (s : Fin 2) (x : F (Md m)) : nm (a (.inl A, s) x) = UP A s (nm x) := by
  ext T; simp only [nm, UP, norm_eq_sqrt_real_inner, Pj_a]; rw [← adj', Pj_n]; simp only [bit_flp]; /-> T : ℕ  ⊢ √⟪(Pj (flp T ↑A ↑s)) x, if bit T ↑A ↑s = 1 ↔ ¬(True ∧ True) then 0 else (Pj (flp T ↑A ↑s)) x⟫ = if bit T ↑A ↑s = 1 then √⟪(Pj (flp T ↑A ↑s)) x, (Pj (flp T ↑A ↑s)) x⟫ else 0 -/ by_cases h : bit T A s = 1 <;> simp [h]
lemma nm_b (A : Fin 6) (s : Fin 2) (x : F (Md m)) : nm (b (.inl A, s) x) = DN A s (nm x) := by
  ext T; simp only [nm, DN, norm_eq_sqrt_real_inner, Pj_b]; rw [in_bb, ← adj', Pj_n]; simp only [bit_flp]; /-> T : ℕ  ⊢ √((if True then 1 else 0) * ⟪(Pj (flp T ↑A ↑s)) x, (Pj (flp T ↑A ↑s)) x⟫ - ⟪(Pj (flp T ↑A ↑s)) x, if bit T ↑A ↑s = 1 ↔ ¬(True ∧ True) then 0 else (Pj (flp T ↑A ↑s)) x⟫) = if bit T ↑A ↑s = 1 then 0 else √⟪(Pj (flp T ↑A ↑s)) x, (Pj (flp T ↑A ↑s)) x⟫ -/ by_cases h : bit T A s = 1 <;> simp [h]
lemma in_occ (A : Fin 6) (s : Fin 2) (x y : F (Md m)) : ⟪a (.inl A, s) x, a (.inl A, s) y⟫ = ∑ T ∈ range 4096, (if bit T A s = 1 then 0 else 1) * ⟪Pj T x, Pj T y⟫ := by
  rw [← adj', Pj_sum]; refine sum_congr rfl fun T _ => ?_
  --> T : ℕ;  x✝ : T ∈ range 4096  ⊢ ⟪(Pj T) x, (Pj T) ((b (Sum.inl A, s)) ((a (Sum.inl A, s)) y))⟫ = …
  rw [Pj_b, Pj_a, (flp_flp T A s).1, Pj_n]; /-> ⊢ ⟪(Pj T) x, if bit T ↑A ↑s = 1 then 0 else (Pj T) y⟫ = … -/ split_ifs <;> simp
def Cr (s : Fin 2) (v : Fin m → ℝ) (x : F (Md m)) : F (Md m) := ∑ p, v p • b (.inr p, s) x
def An (s : Fin 2) (v : Fin m → ℝ) (x : F (Md m)) : F (Md m) := ∑ p, v p • a (.inr p, s) x
def VQ {κ : Type} [Fintype κ] (h : κ → κ → ℝ) (y : κ → F (Md m)) : ℝ := ∑ p, ∑ q, h p q * ⟪y p, y q⟫
def RQ {κ : Type} [Fintype κ] (h : κ → κ → ℝ) (y : κ → ℝ) : ℝ := ∑ p, ∑ q, h p q * (y p * y q)
lemma VQ_eq {κ : Type} [Fintype κ] (h : κ → κ → ℝ) (y : κ → F (Md m)) : VQ h y = ∑ S, RQ h fun p => y p S := by
  simp only [VQ, RQ, inn, mul_sum, sum_comm (γ := κ) (α := Finset (Md m))]
lemma VQ_one (v : Fin m → ℝ) (y : Fin m → F (Md m)) : ‖∑ p, v p • y p‖ ^ 2 = VQ (fun p q => v p * v q) y := by
  rw [← real_inner_self_eq_norm_sq, sum_inner]; simp only [inner_sum, real_inner_smul_left, inner_smul_right, VQ]; /-> ⊢ ∑ x, ∑ x_1, v x_1 * (v x * ⟪y x, y x_1⟫) = ∑ x, ∑ x_1, v x * v x_1 * ⟪y x, y x_1⟫ -/ sring
lemma Cr_An (s) (v : Fin m → ℝ) (x) : ‖Cr s v x‖ ≤ √(∑ p, v p ^ 2) * ‖x‖ ∧ ‖An s v x‖ ≤ √(∑ p, v p ^ 2) * ‖x‖ := by
  have : ‖Cr s v x‖ ^ 2 = (√(∑ p, v p ^ 2) * ‖x‖) ^ 2 - ‖An s v x‖ ^ 2 := by
    rw [mul_pow, Real.sq_sqrt (by positivity)]
    --> ⊢ ‖Cr s v x‖ ^ 2 = (∑ p, v p ^ 2) * ‖x‖ ^ 2 - ‖An s v x‖ ^ 2
    simp only [Cr, An, VQ_one, VQ, in_bb, mul_sub, sum_sub_distrib]; refine congrArg₂ (· - ·) ?_ ?_
    --> ⊢ ∑ x_1, ∑ x_2, v x_1 * v x_2 * ((if (Sum.inr x_1, s) = (Sum.inr x_2, s) then 1 else 0) * ⟪x, x⟫) = (∑ p, v p ^ 2) * ‖x‖ ^ 2
    · simp [sum_mul, sq]
    --> ⊢ ∑ x_1, ∑ x_2, v x_1 * v x_2 * ⟪(a (Sum.inr x_2, s)) x, (a (Sum.inr x_1, s)) x⟫ = ∑ x_1, ∑ x_2, v x_1 * v x_2 * ⟪(a (Sum.inr x_1, s)) x, (a (Sum.inr x_2, s)) x⟫
    · rw [sum_comm]; /-> ⊢ ∑ y, ∑ x_1, v x_1 * v y * ⟪(a (Sum.inr y, s)) x, (a (Sum.inr x_1, s)) x⟫ = … -/ sring
  exact ⟨le_of_sq_le_sq (by nlinarith) (by positivity), le_of_sq_le_sq (by nlinarith) (by positivity)⟩
lemma Pj_Cr (T s) (v : Fin m → ℝ) (x) : Pj T (Cr s v x) = Cr s v (Pj T x) := by simp only [Cr, map_sum, map_smul, Pj_w]
lemma Pj_An (T s) (v : Fin m → ℝ) (x) : Pj T (An s v x) = An s v (Pj T x) := by simp only [An, map_sum, map_smul, Pj_v]
lemma tchan {t D : Fin m → Fin m → ℝ} {W : ℝ} (t0 : ∀ y, 0 ≤ RQ t y) (H : ∀ ξ : Fin m → Fin m → ℝ, 2 * ∑ p, ∑ q, D p q * ξ p q ≤ ∑ q, (RQ t fun p => ξ p q) + W)
    (y : Fin m → F (Md m)) (s V) : |∑ p, ⟪y p, Cr s (D p) V⟫| ≤ √(VQ t y) * (√W * ‖V‖) := by
  simp only [Cr, inner_sum, inner_smul_right]
  --> ⊢ |∑ p, ∑ x, D p x * ⟪y p, (b (Sum.inr x, s)) V⟫| ≤ √(VQ t y) * (√W * ‖V‖)
  obtain ⟨ξ, hξ⟩ : ∃ ξ : Fin m → Fin m → ℝ, ∀ p q, ⟪y p, b (.inr q, s) V⟫ = ξ p q := ⟨_, fun _ _ => rfl⟩
  simp only [hξ]
  --> ⊢ |∑ x, ∑ x_1, D x x_1 * ξ x x_1| ≤ √(VQ t y) * (√W * ‖V‖)
  have V0 : ∀ y : Fin m → F (Md m), 0 ≤ VQ t y := fun y => by rw [VQ_eq]; /-> hξ : ∀ (p q : Fin m), ⟪y✝ p, (b (Sum.inr q, s)) V⟫ = ξ p q  ⊢ 0 ≤ ∑ S, RQ t fun p => (y p).ofLp S -/ exact sum_nonneg fun _ _ => t0 _
  obtain ⟨Q, hQ⟩ : ∃ Q, ∑ q, (RQ t fun p => ξ p q) = Q := ⟨_, rfl⟩
  have Q0 : 0 ≤ Q := hQ ▸ sum_nonneg fun _ _ => t0 _
  have hQ' : Q = ∑ p, ∑ r, t p r * ∑ q, ξ p q * ξ r q := by simp only [← hQ, RQ, mul_sum]; /-> ⊢ ∑ q, ∑ x, ∑ x_1, t x x_1 * (ξ x q * ξ x_1 q) = ∑ x, ∑ x_1, ∑ i, t x x_1 * (ξ x i * ξ x_1 i) -/ exact sum_comm.trans (sum_congr rfl fun _ _ => sum_comm)
  have d1 := discrim_le_zero (a := Q) (b := -2 * ∑ p, ∑ q, D p q * ξ p q) (c := W) fun c => by
    --> c : ℝ  ⊢ 0 ≤ Q * (c * c) + (-2 * ∑ p, ∑ q, D p q * ξ p q) * c + W
    have := H fun p q => c * ξ p q
    --> this : 2 * ∑ p, ∑ q, D p q * (c * ξ p q) ≤ (∑ q, RQ t fun p => c * ξ p q) + W
    simp only [RQ, mul_mul_mul_comm c _ c, mul_left_comm (D _ _), mul_left_comm (t _ _) (c * c), ← mul_sum] at this hQ
    --> this : 2 * (c * ∑ i, ∑ i_1, D i i_1 * ξ i i_1) ≤ c * c * ∑ i, ∑ i_1, ∑ i_2, t i_1 i_2 * (ξ i_1 i * ξ i_2 i) + W
    --> hQ : ∑ q, ∑ x, ∑ x_1, t x x_1 * (ξ x q * ξ x_1 q) = Q
    rw [hQ] at this; /-> this : 2 * (c * ∑ i, ∑ i_1, D i i_1 * ξ i i_1) ≤ c * c * Q + W -/ linarith
  --> d1 : discrim Q (-2 * ∑ p, ∑ q, D p q * ξ p q) W ≤ 0
  have d2 := discrim_le_zero (a := ‖V‖ ^ 2 * Q) (b := 2 * Q) (c := VQ t y) fun c => by
    --> c : ℝ  ⊢ 0 ≤ ‖V‖ ^ 2 * Q * (c * c) + 2 * Q * c + VQ t y
    refine (add_nonneg (V0 fun p => y p + c • Cr s (ξ p) V) (mul_nonneg (mul_self_nonneg c) (show 0 ≤ ∑ p, ∑ r, t p r * ⟪An s (ξ r) V, An s (ξ p) V⟫ by
      simpa only [VQ, real_inner_comm] using V0 fun p => An s (ξ p) V))).trans_eq ?_
    --> ⊢ (VQ t fun p => y p + c • Cr s (ξ p) V) + c * c * ∑ p, ∑ r, t p r * ⟪An s (ξ r) V, An s (ξ p) V⟫ = …
    have e1 : ∀ p r, ⟪y p, Cr s (ξ r) V⟫ = ∑ q, ξ p q * ξ r q := fun p r => by simp only [Cr, inner_sum, inner_smul_right, hξ]; /-> p r : Fin m  ⊢ ∑ x, ξ r x * ξ p x = ∑ q, ξ p q * ξ r q -/ sring
    have e2 : ∀ p r, ⟪Cr s (ξ p) V, y r⟫ = ∑ q, ξ p q * ξ r q := fun p r => by rw [real_inner_comm, e1]; /-> p r : Fin m  ⊢ ∑ q, ξ r q * ξ p q = ∑ q, ξ p q * ξ r q -/ sring
    have e3 : ∀ p r, ⟪Cr s (ξ p) V, Cr s (ξ r) V⟫ = (∑ q, ξ p q * ξ r q) * ‖V‖ ^ 2 - ⟪An s (ξ r) V, An s (ξ p) V⟫ := fun p r => by
      --> p r : Fin m
      --> ⊢ ⟪Cr s (ξ p) V, Cr s (ξ r) V⟫ = (∑ q, ξ p q * ξ r q) * ‖V‖ ^ 2 - ⟪An s (ξ r) V, An s (ξ p) V⟫
      simp only [Cr, An, inner_sum, sum_inner, inner_smul_right, real_inner_smul_left, in_bb, mul_sub, sum_sub_distrib, mul_sum]; refine congrArg₂ (· - ·) ?_ ?_
      --> ⊢ ∑ x, ∑ i, ξ r x * (ξ p i * ((if (Sum.inr i, s) = (Sum.inr x, s) then 1 else 0) * ⟪V, V⟫)) = (∑ q, ξ p q * ξ r q) * ‖V‖ ^ 2
      · simp [sum_mul]; /-> ⊢ ∑ x, ξ r x * (ξ p x * ‖V‖ ^ 2) = ∑ i, ξ p i * ξ r i * ‖V‖ ^ 2 -/ sring
      --> ⊢ ∑ x, ∑ i, ξ r x * (ξ p i * ⟪(a (Sum.inr x, s)) V, (a (Sum.inr i, s)) V⟫) = ∑ x, ∑ i, ξ p x * (ξ r i * ⟪(a (Sum.inr i, s)) V, (a (Sum.inr x, s)) V⟫)
      · rw [sum_comm]; /-> ⊢ ∑ y, ∑ x, ξ r x * (ξ p y * ⟪(a (Sum.inr x, s)) V, (a (Sum.inr y, s)) V⟫) = … -/ sring
    simp only [VQ, inner_add_left, inner_add_right, inner_smul_right, real_inner_smul_left, e1, e2, e3, hQ']
    --> ⊢ ∑ x, ∑ x_1, t x x_1 * (⟪y x, y x_1⟫ + c * ∑ q, ξ x q * ξ x_1 q + c * (∑ q, ξ x q * ξ x_1 q + c * ((∑ q, ξ x q * ξ x_1 q) * ‖V‖ ^ 2 - ⟪An s (ξ x_1) V, An s (ξ x) V⟫))) + … = (‖V‖ ^ 2 * ∑ p, ∑ r, t p r * ∑ q, ξ p q * ξ r q) * (c * c) + (2 * ∑ p, ∑ r, t p r * ∑ q, ξ p q * ξ r q) * c + ∑ p, ∑ q, t p q * ⟪y p, y q⟫
    obtain ⟨G, hG⟩ : ∃ G : Fin m → Fin m → ℝ, ∀ p r, ∑ q, ξ p q * ξ r q = G p r := ⟨_, fun _ _ => rfl⟩
    simp only [hG]; simp only [mul_sum, sum_mul, ← sum_add_distrib]; /-> ⊢ ∑ x, ∑ x_1, (t x x_1 * (⟪y x, y x_1⟫ + c * G x x_1 + c * (G x x_1 + c * (G x x_1 * ‖V‖ ^ 2 - ⟪An s (ξ x_1) V, An s (ξ x) V⟫))) + c * c * (t x x_1 * ⟪An s (ξ x_1) V, An s (ξ x) V⟫)) = ∑ x, ∑ x_1, (‖V‖ ^ 2 * (t x x_1 * G x x_1) * (c * c) + 2 * (t x x_1 * G x x_1) * c + t x x_1 * ⟪y x, y x_1⟫) -/ sring
  --> d2 : discrim (‖V‖ ^ 2 * Q) (2 * Q) (VQ t y) ≤ 0
  unfold discrim at d1 d2
  --> d1 : (-2 * ∑ p, ∑ q, D p q * ξ p q) ^ 2 - 4 * Q * W ≤ 0
  --> d2 : (2 * Q) ^ 2 - 4 * (‖V‖ ^ 2 * Q) * VQ t y ≤ 0
  have q : Q ≤ VQ t y * ‖V‖ ^ 2 := by
    rcases Q0.eq_or_lt with rfl | h
    --> hQ : (∑ q, RQ t fun p => ξ p q) = 0;  Q0 : 0 ≤ 0;  hQ' : 0 = ∑ p, ∑ r, t p r * ∑ q, ξ p q * ξ r q
    --> d1 : (-2 * ∑ p, ∑ q, D p q * ξ p q) ^ 2 - 4 * 0 * W ≤ 0
    --> d2 : (2 * 0) ^ 2 - 4 * (‖V‖ ^ 2 * 0) * VQ t y ≤ 0  ⊢ 0 ≤ VQ t y * ‖V‖ ^ 2
    · exact mul_nonneg (V0 y) (sq_nonneg _)
    --> h : 0 < Q
    · exact le_of_mul_le_mul_left (by linarith) h
  calc _ ≤ √(Q * W) := Real.abs_le_sqrt (by linarith)
    _ ≤ √(VQ t y * ‖V‖ ^ 2) * √W := by rw [Real.sqrt_mul Q0]; /-> ⊢ √Q * √W ≤ √(VQ t y * ‖V‖ ^ 2) * √W -/ gcongr
    _ = _ := by rw [Real.sqrt_mul (V0 y), Real.sqrt_sq (norm_nonneg _)]; /-> ⊢ √(VQ t y) * ‖V‖ * √W = √(VQ t y) * (√W * ‖V‖) -/ ring

end Fk
end

open MeasureTheory
noncomputable section
namespace Fk
open Finset
open scoped RealInnerProductSpace
variable {m : ℕ}

def X7 (A : Fin 6) (σ : Fin 2) (x : F (Md m)) : F (Md m) := a (.inl A, σ) x + (2:ℝ) • a (.inl A, 1 - σ) (a (.inl A, σ) (b (.inl A, 1 - σ) x))
lemma nm_X7 (A σ) (x : F (Md m)) (T) : ‖Pj T (X7 A σ x)‖ = UP A σ (nm x) T := by
  have n : σ ≠ 1 - σ := by revert σ; /-> ⊢ ∀ (σ : Fin 2), σ ≠ 1 - σ -/ decide
  rw [← nm_a, nm, X7, ab, if_neg (by simpa using n), zero_sub, map_neg, ab, if_pos rfl]
  --> ⊢ ‖(Pj T) ((a (Sum.inl A, σ)) x + 2 • -((a (Sum.inl A, σ)) x - (b (Sum.inl A, 1 - σ)) ((a (Sum.inl A, 1 - σ)) ((a (Sum.inl A, σ)) x))))‖ = ‖(Pj T) ((a (Sum.inl A, σ)) x)‖
  simp only [map_add, map_smul, map_neg, map_sub]
  --> ⊢ ‖(Pj T) ((a (Sum.inl A, σ)) x) + 2 • -((Pj T) ((a (Sum.inl A, σ)) x) - (Pj T) ((b (Sum.inl A, 1 - σ)) …))‖ = ‖(Pj T) ((a (Sum.inl A, σ)) x)‖
  rw [Pj_b, Pj_a (flp _ _ _), (flp_flp T _ _).1, Pj_n]; split_ifs
  --> h✝ : bit T ↑A ↑(1 - σ) = 1
  --> ⊢ ‖(Pj T) ((a (Sum.inl A, σ)) x) + 2 • -((Pj T) ((a (Sum.inl A, σ)) x) - 0)‖ = ‖(Pj T) ((a (Sum.inl A, σ)) x)‖
  · rw [← norm_neg]; congr 1; /-> ⊢ -((Pj T) ((a (Sum.inl A, σ)) x) + 2 • -((Pj T) ((a (Sum.inl A, σ)) x) - 0)) = (Pj T) ((a (Sum.inl A, σ)) x) -/ module
  --> h✝ : ¬bit T ↑A ↑(1 - σ) = 1
  --> ⊢ ‖(Pj T) ((a (Sum.inl A, σ)) x) + 2 • -((Pj T) ((a (Sum.inl A, σ)) x) - (Pj T) ((a (Sum.inl A, σ)) x))‖ = ‖(Pj T) ((a (Sum.inl A, σ)) x)‖
  · simp
section
variable (hA : ℕ → Fin 2 → Fin 6)
def Lg (c : Fin 2 → Bool → ℕ → ℝ) (w : ℕ → ℝ) (g : ℕ) (σ : Fin 2) (T : ℕ) : ℝ :=
  ∑ d, ∑ τ : Fin 2, (∑ C : Fin 6, c d (τ = σ) C * UP (hA g (1 - d)) τ (UP (hA g d) σ (DN C τ w)) T +
    c d (τ = σ) 6 * UP (hA g (1 - d)) τ (UP (hA g d) σ w) T + c d (τ = σ) 7 * UP (hA g d) σ w T)
def CC (g : ℕ) (d σ τ : Fin 2) (x : F (Md m)) : F (Md m) := a (.inl (hA g (1 - d)), τ) (a (.inl (hA g d), σ) x)
def Op (ρ : Fin 2 → Bool → ℕ → ℝ) (v : Fin 2 → Bool → Fin m → ℝ) (g : ℕ) (σ : Fin 2) (x : F (Md m)) : F (Md m) :=
  ∑ d, ∑ τ : Fin 2, (∑ C : Fin 6, ρ d (τ = σ) C • CC hA g d σ τ (b (.inl C, τ) x) + Cr τ (v d (τ = σ)) (CC hA g d σ τ x) + ρ d (τ = σ) 7 • X7 (hA g d) σ x)
lemma nm_CC (g d σ τ) (x : F (Md m)) (T) : ‖Pj T (CC hA g d σ τ x)‖ = UP (hA g (1 - d)) τ (UP (hA g d) σ (nm x)) T := by rw [← nm, CC, nm_a, nm_a]
lemma Op_le {ρ c : Fin 2 → Bool → ℕ → ℝ} {v : Fin 2 → Bool → Fin m → ℝ} (h : ∀ d s C, C ≠ 6 → |ρ d s C| ≤ c d s C) (k : ∀ d s, √(∑ p, v d s p ^ 2) ≤ c d s 6) (g σ x T) :
    ‖Pj T (Op hA ρ v g σ x)‖ ≤ Lg hA c (nm x) g σ T := by
  simp only [Op, map_sum, map_add, map_smul, Lg, ← nm_b, ← nm_CC]
  simp only [← nm_X7]
  refine norm_sum_le_of_le _ fun d _ => norm_sum_le_of_le _ fun τ _ => norm_add_le_of_le (norm_add_le_of_le (norm_sum_le_of_le _ fun C _ => ?_) ?_) ?_
  --> d : Fin 2;  x✝² : d ∈ univ;  τ : Fin 2;  x✝¹ : τ ∈ univ;  C : Fin 6;  x✝ : C ∈ univ
  --> ⊢ ‖ρ d (decide (τ = σ)) ↑C • (Pj T) (CC hA g d σ τ ((b (Sum.inl C, τ)) x))‖ ≤ c d (decide (τ = σ)) ↑C * ‖(Pj T) (CC hA g d σ τ ((b (Sum.inl C, τ)) x))‖
  · rw [norm_smul]; /-> ⊢ ‖ρ d (decide (τ = σ)) ↑C‖ * … ≤ c d (decide (τ = σ)) ↑C * ‖(Pj T) (CC hA g d σ τ ((b (Sum.inl C, τ)) x))‖ -/ exact mul_le_mul_of_nonneg_right (h _ _ _ C.2.ne) (norm_nonneg _)
  --> d : Fin 2;  x✝¹ : d ∈ univ;  τ : Fin 2;  x✝ : τ ∈ univ
  --> ⊢ ‖(Pj T) (Cr τ (v d (decide (τ = σ))) (CC hA g d σ τ x))‖ ≤ c d (decide (τ = σ)) 6 * ‖(Pj T) (CC hA g d σ τ x)‖
  · rw [Pj_Cr]; /-> ⊢ ‖Cr τ (v d (decide (τ = σ))) ((Pj T) (CC hA g d σ τ x))‖ ≤ c d (decide (τ = σ)) 6 * ‖(Pj T) (CC hA g d σ τ x)‖ -/ exact (Cr_An _ _ _).1.trans (mul_le_mul_of_nonneg_right (k _ _) (norm_nonneg _))
  --> d : Fin 2;  x✝¹ : d ∈ univ;  τ : Fin 2;  x✝ : τ ∈ univ
  --> ⊢ ‖ρ d (decide (τ = σ)) 7 • (Pj T) (X7 (hA g d) σ x)‖ ≤ c d (decide (τ = σ)) 7 * ‖(Pj T) (X7 (hA g d) σ x)‖
  · rw [norm_smul]; /-> ⊢ ‖ρ d (decide (τ = σ)) 7‖ * ‖(Pj T) (X7 (hA g d) σ x)‖ ≤ c d (decide (τ = σ)) 7 * ‖(Pj T) (X7 (hA g d) σ x)‖ -/ exact mul_le_mul_of_nonneg_right (h _ _ _ (by simp)) (norm_nonneg _)
def mk3 (g : ℕ) (s : Bool) (C : ℕ) : ℕ := if s then 2 else if C = 6 then 0 else if C = hA g 0 then 1 else 2
def Lk (k : ℕ) (c : Fin 2 → Bool → ℕ → ℝ) (w : ℕ → ℝ) (g : ℕ) (σ : Fin 2) (T : ℕ) : ℝ := Lg hA (fun d s C => if mk3 hA g s C = k then c d s C else 0) w g σ T
def Ok (k : ℕ) (ρ : Fin 2 → Bool → ℕ → ℝ) (v : Fin 2 → Bool → Fin m → ℝ) (g : ℕ) (σ : Fin 2) (x : F (Md m)) : F (Md m) :=
  Op hA (fun d s C => if mk3 hA g s C = k then ρ d s C else 0) (fun d s p => if mk3 hA g s 6 = k then v d s p else 0) g σ x
lemma mk3_sum (g s C) (x : ℝ) : (if mk3 hA g s C = 0 then x else 0) + (if mk3 hA g s C = 1 then x else 0) + (if mk3 hA g s C = 2 then x else 0) = x := by
  have : mk3 hA g s C < 3 := by unfold mk3; /-> ⊢ (if s = true then 2 else if C = 6 then 0 else if C = ↑(hA g 0) then 1 else 2) < 3 -/ split_ifs <;> simp
  interval_cases mk3 hA g s C <;> simp
lemma Lk_sum (c w g σ T) : Lg hA c w g σ T = Lk hA 0 c w g σ T + Lk hA 1 c w g σ T + Lk hA 2 c w g σ T := by
  have : ∀ c e, Lg hA c w g σ T + Lg hA e w g σ T = Lg hA (fun d s C => c d s C + e d s C) w g σ T := fun c e => by simp only [Lg, add_mul, sum_add_distrib]; /-> e : Fin 2 → Bool → ℕ → ℝ  ⊢ (long) -/ ring
  simp only [Lk, this, mk3_sum]
lemma Op_sq {ρ c : Fin 2 → Bool → ℕ → ℝ} {v : Fin 2 → Bool → Fin m → ℝ} (h : ∀ d s C, C ≠ 6 → |ρ d s C| ≤ c d s C) (k : ∀ d s, √(∑ p, v d s p ^ 2) ≤ c d s 6) (g σ x T) {θ κ : ℝ} (t : 0 < θ) (l : 0 ≤ κ ∧ κ * θ ≤ 1) (y) :
    -2 * ⟪y, Pj T (Op hA ρ v g σ x)⟫ ≤ θ * ‖y‖ ^ 2 + 2 * (κ * ⟪Pj T (Ok hA 0 ρ v g σ x), Pj T (Ok hA 1 ρ v g σ x)⟫) + (Lg hA c (nm x) g σ T ^ 2 / θ - 2 * κ * (Lk hA 0 c (nm x) g σ T * Lk hA 1 c (nm x) g σ T)) := by
  have B : ∀ j, ‖Pj T (Ok hA j ρ v g σ x)‖ ≤ Lk hA j c (nm x) g σ T := fun j => Op_le hA (fun d s C e => by split_ifs; exacts [h d s C e, by simp]) (fun d s => by split_ifs; exacts [k d s, by simp]) g σ x T
  have : ∀ c e u v, Op hA c u g σ x + Op hA e v g σ x = Op hA (fun d s C => c d s C + e d s C) (fun d s p => u d s p + v d s p) g σ x := fun c e u v => by simp only [Op, Cr, add_smul, sum_add_distrib]; /-> h : ∀ (d : Fin 2) (s : Bool) (C : ℕ), C ≠ 6 → |ρ d s C| ≤ c✝ d s C;  k : ∀ (d : Fin 2) (s : Bool), √(∑ p, v✝ d s p ^ 2) ≤ c✝ d s 6;  B : ∀ (j : ℕ), ‖(Pj T) (Ok hA j ρ v✝ g σ x)‖ ≤ Lk hA j c✝ (nm x) g σ T;  e : Fin 2 → Bool → ℕ → ℝ;  u : Fin 2 → Bool → Fin m → ℝ  ⊢ (long) -/ abel
  rw [Lk_sum, show Op hA ρ v g σ x = Ok hA 0 ρ v g σ x + Ok hA 1 ρ v g σ x + Ok hA 2 ρ v g σ x by simp only [Ok, this, mk3_sum], map_add, map_add]
  --> ⊢ -2 * ⟪y, (Pj T) (Ok hA 0 ρ v g σ x) + (Pj T) (Ok hA 1 ρ v g σ x) + (Pj T) (Ok hA 2 ρ v g σ x)⟫ ≤ … + ((Lk hA 0 c (nm x) g σ T + Lk hA 1 c (nm x) g σ T + Lk hA 2 c (nm x) g σ T) ^ 2 / θ - …)
  obtain ⟨V, hV⟩ : ∃ V : ℕ → _, ∀ j, Pj T (Ok hA j ρ v g σ x) = V j := ⟨_, fun _ => rfl⟩
  --> V : ℕ → F (Md m);  hV : ∀ (j : ℕ), (Pj T) (Ok hA j ρ v g σ x) = V j
  obtain ⟨L, hL⟩ : ∃ L : ℕ → ℝ, ∀ j, Lk hA j c (nm x) g σ T = L j := ⟨_, fun _ => rfl⟩
  simp only [hV, hL] at B ⊢
  --> B : ∀ (j : ℕ), ‖V j‖ ≤ L j
  --> ⊢ -2 * ⟪y, V 0 + V 1 + V 2⟫ ≤ θ * ‖y‖ ^ 2 + 2 * (κ * ⟪V 0, V 1⟫) + ((L 0 + L 1 + L 2) ^ 2 / θ - 2 * κ * (L 0 * L 1))
  have I := fun i j => (real_inner_le_norm _ _).trans (mul_le_mul (B i) (B j) (norm_nonneg _) ((norm_nonneg _).trans (B i)))
  --> I : ∀ (i j : ℕ), ⟪V i, V j⟫ ≤ L i * L j
  have P := real_inner_self_nonneg (x := θ • y + (V 0 + V 1 + V 2))
  --> P : 0 ≤ ⟪θ • y + (V 0 + V 1 + V 2), θ • y + (V 0 + V 1 + V 2)⟫
  refine le_of_mul_le_mul_right ?_ t
  --> ⊢ -2 * ⟪y, V 0 + V 1 + V 2⟫ * θ ≤ (θ * ‖y‖ ^ 2 + 2 * (κ * ⟪V 0, V 1⟫) + …) * θ
  rw [add_mul, sub_mul, div_mul_cancel₀ _ t.ne', ← real_inner_self_eq_norm_sq]
  --> ⊢ -2 * ⟪y, V 0 + V 1 + V 2⟫ * θ ≤ (θ * ⟪y, y⟫ + 2 * (κ * ⟪V 0, V 1⟫)) * θ + ((L 0 + L 1 + L 2) ^ 2 - 2 * κ * (L 0 * L 1) * θ)
  simp only [inner_add_left, inner_add_right, inner_smul_right, real_inner_smul_left, real_inner_comm y (V _), real_inner_comm (V 0) (V 1)] at P ⊢
  --> P : 0 ≤ θ * (θ * ⟪y, y⟫ + (⟪y, V 0⟫ + ⟪y, V 1⟫ + ⟪y, V 2⟫)) + (θ * ⟪y, V 0⟫ + (⟪V 0, V 0⟫ + ⟪V 0, V 1⟫ + ⟪V 2, V 0⟫) + (θ * ⟪y, V 1⟫ + (⟪V 0, V 1⟫ + ⟪V 1, V 1⟫ + ⟪V 2, V 1⟫)) + (θ * ⟪y, V 2⟫ + (⟪V 0, V 2⟫ + ⟪V 1, V 2⟫ + ⟪V 2, V 2⟫)))
  --> ⊢ -2 * (⟪y, V 0⟫ + ⟪y, V 1⟫ + ⟪y, V 2⟫) * θ ≤ …
  linarith only [P, I 0 0, I 1 1, I 2 2, I 0 2, I 2 0, I 1 2, I 2 1, mul_le_mul_of_nonneg_left (I 0 1) (sub_nonneg.2 l.2)]
lemma Ok_in {g} (e : hA g 1 = hA g 0) (ρ v) (x : F (Md m)) : ∑ σ, ⟪Ok hA 0 ρ v g σ x, Ok hA 1 ρ v g σ x⟫ =
    -∑ p, (ρ 0 false (hA g 0) + ρ 1 false (hA g 0)) * (v 0 false p + v 1 false p) * rho2 x x (.inr p) (.inl (hA g 0)) (.inl (hA g 0)) (.inl (hA g 0)) := by
  have e0 : ∀ s C, mk3 hA g s C = 0 ↔ s = false ∧ C = 6 := fun s C => by unfold mk3; /-> s : Bool;  C : ℕ  ⊢ (if s = true then 2 else if C = 6 then 0 else if C = ↑(hA g 0) then 1 else 2) = 0 ↔ s = false ∧ C = 6 -/ split_ifs <;> simp [*] <;> omega
  have e1 : ∀ s C, mk3 hA g s C = 1 ↔ s = false ∧ C = hA g 0 := fun s C => by unfold mk3; /-> s : Bool;  C : ℕ  ⊢ (if s = true then 2 else if C = 6 then 0 else if C = ↑(hA g 0) then 1 else 2) = 1 ↔ s = false ∧ C = ↑(hA g 0) -/ split_ifs <;> simp [*] <;> omega <;> omega
  have n : ∀ C : Fin 6, C.1 ≠ 6 ∧ 6 ≠ C.1 ∧ 7 ≠ C.1 := by decide
  have a0 : ∀ σ, Ok hA 0 ρ v g σ x = Cr (1 - σ) (fun p => v 0 false p + v 1 false p) (CC hA g 0 σ (1 - σ) x) := fun σ => by
    --> σ : Fin 2
    --> ⊢ Ok hA 0 ρ v g σ x = Cr (1 - σ) (fun p => v 0 false p + v 1 false p) (CC hA g 0 σ (1 - σ) x)
    fin_cases σ <;> simp [Ok, Op, e0, n, Cr, CC, e, add_smul, sum_add_distrib]
  have a1 : ∀ σ, Ok hA 1 ρ v g σ x = (ρ 0 false (hA g 0) + ρ 1 false (hA g 0)) • CC hA g 0 σ (1 - σ) (b (.inl (hA g 0), 1 - σ) x) := fun σ => by
    --> σ : Fin 2  ⊢ Ok hA 1 ρ v g σ x = … • CC hA g 0 σ (1 - σ) ((b (Sum.inl (hA g 0), 1 - σ)) x)
    fin_cases σ <;> simp [Ok, Op, e1, n, Cr, CC, e, add_smul, Fin.val_inj]
  simp only [a0, a1, CC, sub_zero, e, Cr, sum_inner, real_inner_smul_left, inner_smul_right, rho2]
  generalize hA g 0 = A
  --> A : Fin 6
  --> ⊢ ∑ x_1, (ρ 0 false ↑A + ρ 1 false ↑A) * ∑ x_2, (v 0 false x_2 + v 1 false x_2) * ⟪(b (Sum.inr x_2, 1 - x_1)) ((a (Sum.inl A, 1 - x_1)) ((a (Sum.inl A, x_1)) x)), (a (Sum.inl A, 1 - x_1)) ((a (Sum.inl A, x_1)) ((b (Sum.inl A, 1 - x_1)) x))⟫ = -∑ p, (ρ 0 false ↑A + ρ 1 false ↑A) * (v 0 false p + v 1 false p) * ∑ σ, ∑ τ, ⟪(a (Sum.inl A, τ)) ((a (Sum.inr p, σ)) x), (a (Sum.inl A, τ)) ((a (Sum.inl A, σ)) x)⟫
  have z : ∀ (i : Md m) x, a i (a i x) = 0 := fun i x => by ext; /-> a0 : ∀ (σ : Fin 2), Ok hA 0 ρ v g σ x✝ = Cr (1 - σ) (fun p => v 0 false p + v 1 false p) (CC hA g 0 σ (1 - σ) x✝);  a1 : ∀ (σ : Fin 2), Ok hA 1 ρ v g σ x✝ = … • CC hA g 0 σ (1 - σ) ((b (Sum.inl (hA g 0), 1 - σ)) x✝);  i : Md m;  i✝ : Finset (Md m)  ⊢ ((a i) ((a i) x)).ofLp i✝ = WithLp.ofLp 0 i✝ -/ simp [a_ap]
  have k : ∀ (p : Fin m) (σ τ : Fin 2), σ ≠ τ → ⟪b (.inr p, τ) (a (.inl A, τ) (a (.inl A, σ) x)), a (.inl A, τ) (a (.inl A, σ) (b (.inl A, τ) x))⟫ = -⟪a (.inl A, σ) (a (.inr p, τ) x), a (.inl A, σ) (a (.inl A, τ) x)⟫ := fun p σ τ h => by
    --> p : Fin m;  σ τ : Fin 2;  h : σ ≠ τ
    --> ⊢ ⟪(b (Sum.inr p, τ)) ((a (Sum.inl A, τ)) ((a (Sum.inl A, σ)) x)), (a (Sum.inl A, τ)) ((a (Sum.inl A, σ)) ((b (Sum.inl A, τ)) x))⟫ = -⟪(a (Sum.inl A, σ)) ((a (Sum.inr p, τ)) x), (a (Sum.inl A, σ)) ((a (Sum.inl A, τ)) x)⟫
    rw [adj]; simp [ab, h, inner_sub_right, inner_add_right, adj', z]
    --> ⊢ ⟪(a (Sum.inl A, τ)) ((a (Sum.inl A, σ)) x), (a (Sum.inr p, τ)) ((a (Sum.inl A, σ)) x)⟫ = …
    rw [aa ((.inl A, τ) : Md m), aa ((.inr p, τ) : Md m), inner_neg_neg, real_inner_comm]
  simp only [Fin.sum_univ_two, sub_zero, sub_self, k _ 0 1 zero_ne_one, k _ 1 0 one_ne_zero, z, inner_zero_right, mul_sum, ← sum_add_distrib, ← sum_neg_distrib]; sring
def mg (x : Fin 2 → ℝ) (d : Fin 2) (s : Bool) : ℝ := if s then if d = 0 then x 0 - x 1 else 0 else x d
lemma Op_mg (ρ : Fin 2 → ℕ → ℝ) (v : Fin 2 → Fin m → ℝ) (g σ x) : Op hA (fun d _ => ρ d) (fun d _ => v d) g σ x =
    Op hA (fun d s C => if C = 7 then ρ d C else mg (ρ · C) d s) (fun d s p => mg (v · p) d s) g σ x := by
  rw [Op, Op, sum_comm, eq_comm, sum_comm]; refine sum_congr rfl fun τ _ => ?_
  --> τ : Fin 2;  x✝ : τ ∈ univ  ⊢ (long)
  by_cases h : τ = σ
  --> h : τ = σ  ⊢ (long)
  · have e : ∀ x : F (Md m), CC hA g 1 σ σ x = -CC hA g 0 σ σ x := fun x => aa _ _ _
    have n : ∀ C : Fin 6, C.1 ≠ 7 := by decide
    simp only [h, Fin.sum_univ_two, e, n, mg, decide_true, if_true, if_false, one_ne_zero, Cr, map_neg, smul_neg, sub_smul, zero_smul, sum_neg_distrib, sum_sub_distrib, sum_const_zero]; abel
  --> h : ¬τ = σ  ⊢ (long)
  · simp only [h, mg, decide_false, Bool.false_eq_true, if_false, ite_self]
def Src (r : Fin 2 → ℕ → Fin m → ℝ) (Φ : Fin 2 → Fin m → Fin m → ℝ) (g : ℕ) (σ : Fin 2) (x : F (Md m)) (T : ℕ) : ℝ :=
  ∑ p, ⟪a (.inr p, σ) (Pj T x), Pj T (Op hA (fun d _ C => r d C p) (fun d _ => Φ d p) g σ x)⟫
lemma Src_split (N : ℕ) (f : ℕ → Fin m → ℝ) (ρ : ℕ → Fin 2 → ℕ → ℝ) (v : ℕ → Fin 2 → Fin m → ℝ) (r Φ g σ x T) :
    Src hA (fun d C p => ∑ n ∈ range N, f n p * ρ n d C + r d C p) (fun d p q => ∑ n ∈ range N, f n p * v n d q + Φ d p q) g σ x T =
    ∑ n ∈ range N, ⟪An σ (f n) (Pj T x), Pj T (Op hA (fun d _ => ρ n d) (fun d _ => v n d) g σ x)⟫ + Src hA r Φ g σ x T := by
  simp only [Src, An, sum_inner, real_inner_smul_left]; rw [sum_comm, ← sum_add_distrib]
  refine sum_congr rfl fun p _ => ?_
  --> p : Fin m;  x✝ : p ∈ univ
  --> ⊢ ⟪(a (Sum.inr p, σ)) ((Pj T) x), (Pj T) (Op hA (fun d x C => …) (fun d x q => …) g σ x)⟫ = ∑ x_1 ∈ range N, f x_1 p * ⟪(a (Sum.inr p, σ)) ((Pj T) x), (Pj T) (Op hA (fun d x => ρ x_1 d) (fun d x => v x_1 d) g σ x)⟫ + ⟪(a (Sum.inr p, σ)) ((Pj T) x), (Pj T) (Op hA (fun d x C => r d C p) (fun d x => Φ d p) g σ x)⟫
  rw [show Op hA _ _ g σ x = ∑ n ∈ range N, f n p • Op hA (fun d _ => ρ n d) (fun d _ => v n d) g σ x + Op hA (fun d _ C => r d C p) (fun d _ => Φ d p) g σ x by
    simp only [Op, Cr, add_smul, sum_smul, mul_smul, smul_sum, smul_add, sum_add_distrib, sum_comm (s := range N)]; abel]
  --> ⊢ ⟪(a (Sum.inr p, σ)) ((Pj T) x), (Pj T) (∑ n ∈ range N, f n p • Op hA (fun d x => ρ n d) (fun d x => v n d) g σ x + Op hA (fun d x C => r d C p) (fun d x => Φ d p) g σ x)⟫ = …
  simp only [map_add, map_sum, map_smul, inner_add_right, inner_sum, inner_smul_right]
lemma Src_le {r : Fin 2 → ℕ → Fin m → ℝ} {Φ : Fin 2 → Fin m → Fin m → ℝ} {δ : Fin 2 → ℕ → ℝ} {W : Fin 2 → ℝ} {t : Fin m → Fin m → ℝ} (t0 : ∀ y, 0 ≤ RQ t y)
    (H : ∀ d, ∀ ξ : Fin m → Fin m → ℝ, 2 * ∑ p, ∑ q, Φ d p q * ξ p q ≤ ∑ q, (RQ t fun p => ξ p q) + W d) (h : ∀ d C, C < 6 ∨ C = 7 → √(∑ p, r d C p ^ 2) ≤ δ d C) (g σ x T) :
    -(nm x T * Lg hA (fun d _ C => if C = 6 then 0 else δ d C) (nm x) g σ T + √(VQ t fun p => a (.inr p, σ) (Pj T x)) * Lg hA (fun d _ C => if C = 6 then √(W d) else 0) (nm x) g σ T) ≤ Src hA r Φ g σ x T := by
  have K : ∀ d C, C < 6 ∨ C = 7 → ∀ V, -(nm x T * (δ d C * ‖V‖)) ≤ ∑ p, r d C p * ⟪a (.inr p, σ) (Pj T x), V⟫ := fun d C hC V => by
    --> d : Fin 2;  C : ℕ;  hC : C < 6 ∨ C = 7;  V : F ((Fin 6 ⊕ Fin m) × Fin 2)
    --> ⊢ -(nm x T * (δ d C * ‖V‖)) ≤ ∑ p, r d C p * ⟪(a (Sum.inr p, σ)) ((Pj T) x), V⟫
    simp only [← real_inner_smul_left, ← sum_inner]
    --> ⊢ -(nm x T * (δ d C * ‖V‖)) ≤ ⟪∑ i, r d C i • (a (Sum.inr i, σ)) ((Pj T) x), V⟫
    refine (abs_le.1 ((abs_real_inner_le_norm _ _).trans ?_)).1
    --> ⊢ ‖∑ i, r d C i • (a (Sum.inr i, σ)) ((Pj T) x)‖ * ‖V‖ ≤ nm x T * (δ d C * ‖V‖)
    rw [← mul_assoc, mul_comm (nm x T)]
    --> ⊢ ‖∑ i, r d C i • (a (Sum.inr i, σ)) ((Pj T) x)‖ * ‖V‖ ≤ δ d C * nm x T * ‖V‖
    exact mul_le_mul_of_nonneg_right ((Cr_An σ _ _).2.trans (mul_le_mul_of_nonneg_right (h d C hC) (norm_nonneg _))) (norm_nonneg _)
  simp only [Src, Op, map_sum, inner_sum, Lg, mul_sum, ← sum_add_distrib, ← sum_neg_distrib]
  rw [sum_comm (γ := Fin m)]; refine sum_le_sum fun d _ => ?_
  --> d : Fin 2;  x✝ : d ∈ univ  ⊢ (long)
  rw [sum_comm (γ := Fin m)]; refine sum_le_sum fun τ _ => ?_
  --> τ : Fin 2;  x✝ : τ ∈ univ  ⊢ (long)
  have n : ∀ C : Fin 6, C.1 ≠ 6 := by decide
  simp only [n, if_true, if_false, Nat.reduceEqDiff, zero_mul, sum_const_zero, ← nm_b, ← nm_CC, map_add, map_sum, map_smul, inner_add_right, inner_sum, inner_smul_right, sum_add_distrib, Pj_Cr]
  rw [sum_comm (γ := Fin m), ← nm_X7]
  have A := sum_le_sum fun (C : Fin 6) (_ : C ∈ univ) => K d C (.inl C.2) (Pj T (CC hA g d σ τ (b (.inl C, τ) x)))
  --> A : ∑ i, -(nm x T * (δ d ↑i * ‖(Pj T) (CC hA g d σ τ ((b (Sum.inl i, τ)) x))‖)) ≤ ∑ i, ∑ p, r d (↑i) p * ⟪(a (Sum.inr p, σ)) ((Pj T) x), (Pj T) (CC hA g d σ τ ((b (Sum.inl i, τ)) x))⟫
  --> ⊢ (long)
  rw [sum_neg_distrib, ← mul_sum] at A
  --> A : -(nm x T * ∑ i, δ d ↑i * …) ≤ …  ⊢ (long)
  linarith only [A, K d 7 (.inr rfl) (Pj T (X7 (hA g d) σ x)), (abs_le.1 (tchan t0 (H d) (fun p => a (.inr p, σ) (Pj T x)) τ (Pj T (CC hA g d σ τ x)))).1]

def L2b (Z : Fin 6 → Fin 6 → Fin 6 → Fin 6 → ℝ) (M : Fin 6 → Fin m → Fin m → ℝ) (r : ℕ → Fin 2 → ℕ → Fin m → ℝ) (Φ : ℕ → Fin 2 → Fin m → Fin m → ℝ)
    (G : Fin 6 ⊕ Fin m → Fin 6 ⊕ Fin m → Fin 6 ⊕ Fin m → Fin 6 ⊕ Fin m → ℝ) : ℝ :=
  ∑ A, ∑ B, ∑ C, ∑ D, Z A B C D * G (.inl A) (.inl B) (.inl C) (.inl D) + ∑ A, ∑ p, ∑ q, M A p q * G (.inr p) (.inl A) (.inr q) (.inl A) +
  2 * ∑ g ∈ range 21, ∑ d, ∑ p, (∑ C : Fin 6, r g d C p * G (.inr p) (.inl C) (.inl (hA g d)) (.inl (hA g (1 - d))) + ∑ q, Φ g d p q * G (.inr p) (.inr q) (.inl (hA g d)) (.inl (hA g (1 - d))))
lemma L2b_sum {ι : Type} (s : Finset ι) (Z) (M : Fin 6 → Fin m → Fin m → ℝ) (r Φ) (G : ι → _ → _ → _ → _ → ℝ) :
    L2b hA Z M r Φ (fun p q u v => ∑ i ∈ s, G i p q u v) = ∑ i ∈ s, L2b hA Z M r Φ (G i) := by
  induction' s using Finset.cons_induction with i s _ ih
  --> ⊢ (L2b hA Z M r Φ fun p q u v => ∑ i ∈ ∅, G i p q u v) = ∑ i ∈ ∅, L2b hA Z M r Φ (G i)
  · simp [L2b]
  --> i : ι;  h✝ : i ∉ s
  --> ih : (L2b hA Z M r Φ fun p q u v => ∑ i ∈ s, G i p q u v) = ∑ i ∈ s, L2b hA Z M r Φ (G i)
  --> ⊢ (L2b hA Z M r Φ fun p q u v => ∑ i ∈ cons i s h✝, G i p q u v) = ∑ i ∈ cons i s h✝, L2b hA Z M r Φ (G i)
  · simp only [sum_cons]; rw [← ih]; simp only [L2b, mul_add, sum_add_distrib]; ring
lemma two_lift {Z} {M : Fin 6 → Fin m → Fin m → ℝ} {r Φ} {u : _ → _ → _ → _ → ℝ}
    (H : ∀ ξ : _ → _ → ℝ, L2b hA Z M r Φ (fun p q u v => ξ p q * ξ u v) + L2b hA Z M r Φ (fun p q u v => ξ q p * ξ v u) ≤ ∑ p, ∑ q, ∑ r, ∑ s, u p r q s * (ξ p q * ξ r s)) (x : F (Md m)) :
    L2b hA Z M r Φ (rho2 x x) ≤ (∑ p, ∑ q, ∑ r, ∑ s, u p r q s * rho2 x x p q r s) / 2 := by
  let ξ := fun (i : Fin 2 × Fin 2 × Finset (Md m)) p q => a (q, i.2.1) (a (p, i.1) x) i.2.2
  have e : ∀ p q r s, ∑ i, ξ i p q * ξ i r s = rho2 x x p q r s := fun p q r s => by simp only [rho2, inn, Fintype.sum_prod_type, ξ]
  have k : ∀ p q r s, rho2 x x q p s r = rho2 x x p q r s := fun p q r s => by rw [rho2, sum_comm]; /-> H : ∀ (ξ : Fin 6 ⊕ Fin m → Fin 6 ⊕ Fin m → ℝ), ((L2b hA Z M r✝ Φ fun p q u v => ξ p q * ξ u v) + L2b hA Z M r✝ Φ fun p q u v => ξ q p * ξ v u) ≤ …;  p q r s : Fin 6 ⊕ Fin m  ⊢ ∑ y, ∑ x_1, ⟪(a (p, y)) ((a (q, x_1)) x), (a (r, y)) ((a (s, x_1)) x)⟫ = rho2 x x p q r s -/ exact sum_congr rfl fun σ _ => sum_congr rfl fun τ _ => by rw [aa (p, σ), aa (r, σ), inner_neg_neg]
  clear_value ξ
  have := sum_le_sum fun i (_ : i ∈ univ) => H (ξ i)
  --> this : ∑ i, ((L2b hA Z M r Φ fun p q u v => ξ i p q * ξ i u v) + L2b hA Z M r Φ fun p q u v => ξ i q p * ξ i v u) ≤ ∑ i, ∑ p, ∑ q, ∑ r, ∑ s, u p r q s * (ξ i p q * ξ i r s)
  rw [sum_add_distrib, ← L2b_sum, ← L2b_sum] at this
  --> this : ((L2b hA Z M r Φ fun p q u v => ∑ i, ξ i p q * ξ i u v) + L2b hA Z M r Φ fun p q u v => ∑ i, ξ i q p * ξ i v u) ≤ …
  simp only [sum_comm (γ := Fin 2 × Fin 2 × Finset (Md m)), ← mul_sum, e] at this
  --> this : ((L2b hA Z M r Φ fun p q u v => rho2 x x p q u v) + L2b hA Z M r Φ fun p q u v => rho2 x x q p v u) ≤ ∑ x_1, ∑ x_2, ∑ x_3, ∑ x_4, u x_1 x_3 x_2 x_4 * rho2 x x x_1 x_2 x_3 x_4
  rw [show (fun p q u v => rho2 x x q p v u) = rho2 x x by ext; apply k] at this; /-> this : … + L2b hA Z M r Φ (rho2 x x) ≤ … -/ linarith
end

def eta1 (x : F (Md m)) (A B : Fin 6) : ℝ := ∑ σ, ⟪b (.inl A, σ) x, b (.inl B, σ) x⟫
def eta2 (x : F (Md m)) (A B C D : Fin 6) : ℝ := ∑ σ, ∑ τ, ⟪b (.inl B, τ) (b (.inl A, σ) x), b (.inl D, τ) (b (.inl C, σ) x)⟫
lemma in_aa (i j : Md m) (x y) : ⟪a i x, a j y⟫ = (if i = j then 1 else 0) * ⟪x, y⟫ - ⟪b j x, b i y⟫ := by rw [in_bb]; simp only [eq_comm (a := j)]; /-> ⊢ ⟪(a i) x, (a j) y⟫ = (if i = j then 1 else 0) * ⟪x, y⟫ - ((if i = j then 1 else 0) * ⟪x, y⟫ - ⟪(a i) x, (a j) y⟫) -/ ring
lemma in_aaaa (i j k l : Md m) (x) : ⟪a j (a i x), a l (a k x)⟫ = (if j = l then 1 else 0) * ⟪a i x, a k x⟫ - (if i = l then 1 else 0) * ⟪a j x, a k x⟫ +
    (if j = k then 1 else 0) * ⟪b i x, b l x⟫ - (if i = k then 1 else 0) * ⟪b j x, b l x⟫ + ⟪b j (b i x), b l (b k x)⟫ := by
  have ba : ∀ (i j : Md m) x, b j (a i x) = (if i = j then (1:ℝ) else 0) • x - a i (b j x) := fun i j x => by rw [ab]; /-> ⊢ (b j) ((a i) x) = (if i = j then 1 else 0) • x - ((if i = j then x else 0) - (b j) ((a i) x)) -/ simp
  rw [← adj]; simp only [ba _ l, map_sub, map_smul, inner_sub_left, real_inner_smul_left]
  --> ⊢ … - (… - ⟪(a j) ((a i) ((b l) x)), (a k) x⟫) = (if j = l then 1 else 0) * ⟪(a i) x, (a k) x⟫ - (if i = l then 1 else 0) * ⟪(a j) x, (a k) x⟫ + … - … + ⟪(b j) ((b i) x), (b l) ((b k) x)⟫
  rw [← adj k (a j (a i _))]; simp only [ba _ k, map_sub, map_smul, inner_sub_left, real_inner_smul_left]
  --> ⊢ … - (… - ((if j = k then 1 else 0) * ⟪(a i) ((b l) x), x⟫ - ((if i = k then 1 else 0) * ⟪(a j) ((b l) x), x⟫ - ⟪(a j) ((a i) ((b k) ((b l) x))), x⟫))) = …
  rw [← adj' j _ x, ← adj' i _ x, ← adj' j _ x, ← adj' i (b k _), bb i j, inner_neg_right, real_inner_comm (b i x), real_inner_comm (b j x), bb k l, inner_neg_left, real_inner_comm (b j (b i x))]; /-> ⊢ … - (… - (… - (… - - -⟪(b j) ((b i) x), (b l) ((b k) x)⟫))) = (if j = l then 1 else 0) * ⟪(a i) x, (a k) x⟫ - (if i = l then 1 else 0) * ⟪(a j) x, (a k) x⟫ + (if j = k then 1 else 0) * ⟪(b i) x, (b l) x⟫ - (if i = k then 1 else 0) * ⟪(b j) x, (b l) x⟫ + ⟪(b j) ((b i) x), (b l) ((b k) x)⟫ -/ ring
def Fo (h : Fin 6 → Fin 6 → ℝ) (Z : Fin 6 → Fin 6 → Fin 6 → Fin 6 → ℝ) (X Y : Fin 6) : ℝ := h X Y + ∑ A, (2 * Z A X A Y + 2 * Z X A Y A - Z A X Y A - Z X A A Y)
lemma holes (h Z) (x : F (Md m)) : ∑ A, ∑ B, h A B * rho1 x x (.inl A) (.inl B) + ∑ A, ∑ B, ∑ C, ∑ D, Z A B C D * rho2 x x (.inl A) (.inl B) (.inl C) (.inl D) =
    (∑ A, (2 * h A A + ∑ B, (4 * Z A B A B - 2 * Z A B B A))) * ⟪x, x⟫ - ∑ A, ∑ B, Fo h Z A B * eta1 x A B + ∑ A, ∑ B, ∑ C, ∑ D, Z A B C D * eta2 x A B C D := by
  have e1 : ∀ A B, rho1 x x (.inl A) (.inl B) = (if A = B then 2 * ⟪x, x⟫ else 0) - eta1 x A B := fun A B => by
    --> A B : Fin 6  ⊢ rho1 x x (Sum.inl A) (Sum.inl B) = (if A = B then 2 * ⟪x, x⟫ else 0) - eta1 x A B
    simp only [rho1, in_aa, eta1, Fin.sum_univ_two, real_inner_comm (b (.inl A, _) x), Prod.mk.injEq, Sum.inl.injEq, and_true]; /-> ⊢ (if A = B then 1 else 0) * ⟪x, x⟫ - ⟪(b (Sum.inl A, 0)) x, (b (Sum.inl B, 0)) x⟫ + ((if A = B then 1 else 0) * ⟪x, x⟫ - ⟪(b (Sum.inl A, 1)) x, (b (Sum.inl B, 1)) x⟫) = (if A = B then 2 * ⟪x, x⟫ else 0) - (⟪(b (Sum.inl A, 0)) x, (b (Sum.inl B, 0)) x⟫ + ⟪(b (Sum.inl A, 1)) x, (b (Sum.inl B, 1)) x⟫) -/ split_ifs <;> ring
  have e2 : ∀ A B C D, rho2 x x (.inl A) (.inl B) (.inl C) (.inl D) = (if B = D then 2 * rho1 x x (.inl A) (.inl C) else 0) - (if A = D then rho1 x x (.inl B) (.inl C) else 0) +
      (if B = C then eta1 x A D else 0) - (if A = C then 2 * eta1 x B D else 0) + eta2 x A B C D := fun A B C D => by
    --> A B C D : Fin 6
    --> ⊢ … = ((((if B = D then 2 * rho1 x x (Sum.inl A) (Sum.inl C) else 0) - if A = D then rho1 x x (Sum.inl B) (Sum.inl C) else 0) + if B = C then eta1 x A D else 0) - if A = C then 2 * eta1 x B D else 0) + eta2 x A B C D
    simp only [rho2, in_aaaa, rho1, eta1, eta2, Fin.sum_univ_two, Prod.mk.injEq, Sum.inl.injEq, and_true, zero_ne_one, one_ne_zero, and_false, if_false]; split_ifs <;> ring
  simp only [e2, mul_add, mul_sub, sum_add_distrib, sum_sub_distrib, mul_ite, mul_zero, sum_ite_irrel, sum_const_zero, sum_ite_eq, mem_univ, if_true]
  simp only [e1, mul_sub, sum_sub_distrib, mul_ite, mul_zero, sum_ite_eq, mem_univ, if_true]
  have s : ∀ f : Fin 6 → Fin 6 → Fin 6 → ℝ, ∑ X, ∑ Y, ∑ A, f A X Y = ∑ A, ∑ X, ∑ Y, f A X Y := fun f => (sum_congr rfl fun _ _ => sum_comm).trans sum_comm
  simp only [Fo, add_mul, sub_mul, sum_mul, sum_add_distrib, sum_sub_distrib, mul_assoc, mul_left_comm _ (2:ℝ)]
  rw [s fun A X Y => 2 * (Z A X A Y * eta1 x X Y), s fun A X Y => Z A X Y A * eta1 x X Y]
  simp only [← mul_sum _ _ (2:ℝ), ← mul_sum _ _ (4:ℝ)]
  have s : ∀ f : Fin 6 → Fin 6 → Fin 6 → ℝ, ∑ X, ∑ Y, ∑ A, f A X Y = ∑ X, ∑ A, ∑ Y, f A X Y := fun f => sum_congr rfl fun _ _ => sum_comm
  linarith only [s fun A X Y => Z X A Y A * eta1 x X Y, s fun A X Y => Z X A A Y * eta1 x X Y]

def r7 (A : ℕ) (r : Fin 2 → ℕ → Fin m → ℝ) (d : Fin 2) (C : ℕ) (p : Fin m) : ℝ := r d C p - if C = A then 4 * r d 7 p else 0
lemma src_eq (hA : ℕ → Fin 2 → Fin 6) (r : ℕ → Fin 2 → ℕ → Fin m → ℝ) (Φ : ℕ → Fin 2 → Fin m → Fin m → ℝ) (s : Fin 6 → Fin m → ℝ)
    (h : ∀ p (y : Fin 6 → ℝ), ∑ A, s A p * y A = ∑ g ∈ range 21, ∑ d, (2 * (r g d 7 p - r g d (hA g (1 - d)) p) * y (hA g d) + r g d (hA g d) p * y (hA g (1 - d))))
    (K : ∀ g < 21, hA g 1 = hA g 0 ∨ ∀ d p, r g d 7 p = 0) (x : F (Md m)) :
    ∑ p, ∑ A, s A p * rho1 x x (.inr p) (.inl A) + ∑ g ∈ range 21, ∑ d, ∑ p, (∑ C : Fin 6, r g d C p * rho2 x x (.inr p) (.inl C) (.inl (hA g d)) (.inl (hA g (1 - d))) +
      ∑ q, Φ g d p q * rho2 x x (.inr p) (.inr q) (.inl (hA g d)) (.inl (hA g (1 - d)))) = ∑ T ∈ range 4096, ∑ σ, ∑ g ∈ range 21, Src hA (r7 (hA g 0) (r g)) (Φ g) g σ x T := by
  simp only [h, Src, sum_comm (s := range 4096), ← Pj_v, ← Pj_sum]
  --> ⊢ ∑ x_1, ∑ g ∈ range 21, ∑ d, (2 * (r g d 7 x_1 - r g d (↑(hA g (1 - d))) x_1) * rho1 x x (Sum.inr x_1) (Sum.inl (hA g d)) + r g d (↑(hA g d)) x_1 * rho1 x x (Sum.inr x_1) (Sum.inl (hA g (1 - d)))) + … = ∑ x_1, ∑ x_2 ∈ range 21, ∑ x_3, ⟪(a (Sum.inr x_3, x_1)) x, Op hA (fun d x C => r7 (↑(hA x_2 0)) (r x_2) d C x_3) (fun d x => Φ x_2 d x_3) x_2 x_1 x⟫
  simp only [sum_comm (t := range 21)]; rw [← sum_add_distrib]; refine sc fun g hg => ?_
  --> g : ℕ;  hg : g < 21
  --> ⊢ ∑ x_1, … + … = ∑ x_1, ∑ x_2, ⟪(a (Sum.inr x_2, x_1)) x, Op hA (fun d x C => r7 (↑(hA g 0)) (r g) d C x_2) (fun d x => Φ g d x_2) g x_1 x⟫
  rw [sum_comm (γ := Fin 2) (α := Fin m), sum_comm (γ := Fin 2) (α := Fin m), ← sum_add_distrib]; refine sum_congr rfl fun p _ => ?_
  --> p : Fin m;  x✝ : p ∈ univ  ⊢ (long)
  rw [sum_congr (s₁ := univ) (f := fun σ => ⟪a (.inr p, σ) x, _⟫) rfl fun σ _ => congrArg _ (show Op hA _ _ g σ x =
      ∑ d, ∑ τ : Fin 2, (∑ C : Fin 6, r g d C p • CC hA g d σ τ (b (.inl C, τ) x) + Cr τ (Φ g d p) (CC hA g d σ τ x) + r g d 7 p • a (.inl (hA g d), σ) x) by
    have n : ∀ C : Fin 6, 7 ≠ C.1 := by decide
    have z : ∀ (i : Md m) x, a i (a i x) = 0 := fun i x => by ext; /-> i : Md m;  i✝ : Finset (Md m)  ⊢ ((a i) ((a i) x)).ofLp i✝ = WithLp.ofLp 0 i✝ -/ simp [a_ap]
    refine sum_congr rfl fun d _ => ?_
    --> d : Fin 2;  x✝ : d ∈ univ
    --> ⊢ ∑ τ, (∑ C, … d (decide (τ = σ)) ↑C • … + Cr τ ((fun d x => Φ g d p) d (decide (τ = σ))) (CC hA g d σ τ x) + (fun d x C => r7 (↑(hA g 0)) (r g) d C p) d (decide (τ = σ)) 7 • X7 (hA g d) σ x) = ∑ τ, (∑ C, r g d (↑C) p • CC hA g d σ τ ((b (Sum.inl C, τ)) x) + Cr τ (Φ g d p) (CC hA g d σ τ x) + …)
    rcases K g hg with e | e
    --> e : hA g 1 = hA g 0
    · replace e : ∀ d, hA g d = hA g 0 := Fin.forall_fin_two.2 ⟨rfl, e⟩
      simp only [r7, n, if_false, sub_zero, Fin.val_inj, sub_smul, ite_smul, zero_smul, sum_sub_distrib, sum_ite_eq', mem_univ, if_true, X7, CC, e d, e (1 - d), Fin.sum_univ_two]
      obtain rfl | rfl : σ = 0 ∨ σ = 1 := by omega
      all_goals simp only [z, sub_zero, sub_self]; module
    --> e : ∀ (d : Fin 2) (p : Fin m), r g d 7 p = 0
    · simp only [r7, e, mul_zero, ite_self, sub_zero, zero_smul])]
  simp only [inner_sum]; rw [sum_comm, ← sum_add_distrib]; refine sum_congr rfl fun d _ => ?_
  --> d : Fin 2;  x✝ : d ∈ univ
  --> ⊢ 2 * (r g d 7 p - r g d (↑(hA g (1 - d))) p) * rho1 x x (Sum.inr p) (Sum.inl (hA g d)) + r g d (↑(hA g d)) p * rho1 x x (Sum.inr p) (Sum.inl (hA g (1 - d))) + … = ∑ x_1, ∑ i, ⟪(a (Sum.inr p, x_1)) x, ∑ C, r g d (↑C) p • CC hA g d x_1 i ((b (Sum.inl C, i)) x) + Cr i (Φ g d p) (CC hA g d x_1 i x) + r g d 7 p • (a (Sum.inl (hA g d), x_1)) x⟫
  simp only [CC]; generalize hA g d = A; generalize hA g (1 - d) = B
  --> A B : Fin 6  ⊢ (long)
  simp only [rho1, rho2, Fin.sum_univ_two, inner_add_right, inner_sum, inner_smul_right, Cr, ab, map_sub, inner_sub_right, adj', Prod.mk.injEq, Sum.inl.injEq, and_true, zero_ne_one, one_ne_zero, and_false, if_false,
    apply_ite (a _), apply_ite (inner ℝ (a (.inr p, _) x)), map_zero, inner_zero_right, mul_sub, mul_add, mul_ite, mul_zero, sum_sub_distrib, sum_add_distrib, sum_ite_eq, mem_univ, if_true, sum_const_zero]
  ring

def occ (T : ℕ) (A : Fin 6) : ℝ := ∑ s : Fin 2, if bit T A s = 1 then 0 else 1
theorem many (hA : ℕ → Fin 2 → Fin 6) {h : _ → _ → ℝ} {u : _ → _ → _ → _ → ℝ} (ho : Fin 6 → Fin 6 → ℝ) (s : Fin 6 → Fin m → ℝ) (hv t : Fin m → Fin m → ℝ) (Z) (M : Fin 6 → Fin m → Fin m → ℝ) (r : ℕ → Fin 2 → ℕ → Fin m → ℝ) (Φ)
    (N : ℕ → ℕ) (f : ℕ → ℕ → Fin m → ℝ) (ρ : ℕ → ℕ → Fin 2 → ℕ → ℝ) (v : ℕ → ℕ → Fin 2 → Fin m → ℝ) (c : ℕ → ℕ → Fin 2 → Bool → ℕ → ℝ)
    (δ : ℕ → Fin 2 → ℕ → ℝ) (W : ℕ → Fin 2 → ℝ) (μ β : ℕ → ℝ) (θ : ℕ → ℕ → ℕ → ℝ) (κ : ℕ → ℕ → ℝ) (r' : ℕ → Fin 2 → ℕ → Fin m → ℝ)
    (K0 : ∀ T < 4096, ∀ g < 21, ∀ n < N g, 0 ≤ κ g n ∧ κ g n * θ T g n ≤ 1) (K1 : ∀ g < 21, hA g 1 = hA g 0 ∨ ∀ n, κ g n = 0)
    (K3 : ∀ g < 21, hA g 1 = hA g 0 ∨ ∀ d p, r g d 7 p = 0) (K2 : ∀ g < 21, ∀ d (C : Fin 6) p, r g d C.1 p = r' g d C p + if C = hA g 0 then (∑ n ∈ range (N g), κ g n * (ρ g n 0 (hA g 0) + ρ g n 1 (hA g 0)) * (v g n 0 p + v g n 1 p)) / 2 else 0)
    (H0 : ∀ p (y : Fin 6 → ℝ), ∑ A, s A p * y A = ∑ g ∈ range 21, ∑ d, (2 * (r g d 7 p - r g d (hA g (1 - d)).1 p) * y (hA g d) + r g d (hA g d).1 p * y (hA g (1 - d))))
    (H1 : ∀ y : Fin 6 ⊕ Fin m → ℝ, (RQ ho fun A => y (.inl A)) + 2 * ∑ p, ∑ A, s A p * (y (.inr p) * y (.inl A)) + (RQ hv fun p => y (.inr p)) ≤ RQ h y)
    (H2 : ∀ ξ : _ → _ → ℝ, L2b hA Z M r' Φ (fun p q u v => ξ p q * ξ u v) + L2b hA Z M r' Φ (fun p q u v => ξ q p * ξ v u) ≤ ∑ p, ∑ q, ∑ r, ∑ s, u p r q s * (ξ p q * ξ r s))
    (H3 : ∀ T < 4096, 0 < β T ∧ (∀ g < 21, ∀ n < N g, 0 < θ T g n) ∧ ∀ y, μ T * ∑ p, y p * y p + ∑ g ∈ range 21, ∑ n ∈ range (N g), θ T g n * (∑ p, f g n p * y p) ^ 2 + β T * RQ t y ≤ RQ hv y + ∑ A, occ T A * RQ (M A) y)
    (t0 : ∀ y, 0 ≤ RQ t y)
    (H4 : ∀ g < 21, ∀ d, ∀ ξ : Fin m → Fin m → ℝ, 2 * ∑ p, ∑ q, (Φ g d p q - ∑ n ∈ range (N g), f g n p * v g n d q) * ξ p q ≤ ∑ q, (RQ t fun p => ξ p q) + W g d)
    (H5 : ∀ g < 21, ∀ d C, C < 6 ∨ C = 7 → √(∑ p, (r7 (hA g 0) (r g) d C p - ∑ n ∈ range (N g), f g n p * ρ g n d C) ^ 2) ≤ δ g d C)
    (H6 : ∀ g < 21, ∀ n d s, (∀ C, C ≠ 6 → |if C = 7 then ρ g n d C else mg (ρ g n · C) d s| ≤ c g n d s C) ∧ √(∑ p, mg (v g n · p) d s ^ 2) ≤ c g n d s 6)
    (x : F (Md m)) (hx : ∑ i, b i (a i x) = (12:ℝ) • x) :
    (∑ A, (2 * ho A A + ∑ B, (4 * Z A B A B - 2 * Z A B B A))) * ⟪x, x⟫ - ∑ A, ∑ B, Fo ho Z A B * eta1 x A B + ∑ A, ∑ B, ∑ C, ∑ D, Z A B C D * eta2 x A B C D +
    ∑ T ∈ range 4096, (μ T * (12 - ∑ A, occ T A) * nm x T ^ 2 - ∑ σ, (∑ g ∈ range 21, ∑ n ∈ range (N g), (Lg hA (c g n) (nm x) g σ T ^ 2 / θ T g n - 2 * κ g n * (Lk hA 0 (c g n) (nm x) g σ T * Lk hA 1 (c g n) (nm x) g σ T)) +
      (∑ g ∈ range 21, Lg hA (fun d _ C => if C = 6 then √(W g d) else 0) (nm x) g σ T) ^ 2 / β T + 2 * nm x T * ∑ g ∈ range 21, Lg hA (fun d _ C => if C = 6 then 0 else δ g d C) (nm x) g σ T)) ≤ FE h u x x := by
  have A2 := two_lift hA H2 x
  --> A2 : L2b hA Z M r' Φ (rho2 x x) ≤ (∑ p, ∑ q, ∑ r, ∑ s, u p r q s * rho2 x x p q r s) / 2
  obtain ⟨O, hO⟩ : ∃ O : ℕ → ℕ → ℕ → Fin 2 → F (Md m), ∀ k g n σ, Ok hA k (fun d s C => if C = 7 then ρ g n d C else mg (ρ g n · C) d s) (fun d s p => mg (v g n · p) d s) g σ x = O k g n σ := ⟨_, fun _ _ _ _ => rfl⟩
  rw [show L2b hA Z M r' Φ (rho2 x x) = L2b hA Z M r Φ (rho2 x x) + 2 * ∑ T ∈ range 4096, ∑ σ, ∑ g ∈ range 21, ∑ n ∈ range (N g), κ g n * ⟪Pj T (O 0 g n σ), Pj T (O 1 g n σ)⟫ by
    simp only [sum_comm (s := range 4096), ← mul_sum, ← Pj_sum]
    --> ⊢ L2b hA Z M r' Φ (rho2 x x) = L2b hA Z M r Φ (rho2 x x) + 2 * ∑ x, ∑ x_1 ∈ range 21, ∑ x_2 ∈ range (N x_1), κ x_1 x_2 * ⟪O 0 x_1 x_2 x, O 1 x_1 x_2 x⟫
    rw [L2b, L2b, add_assoc _ (2 * _), add_right_inj, ← mul_add, sum_comm (s := univ), ← sum_add_distrib]
    refine congrArg _ (sc fun g k => ?_)
    --> g : ℕ;  k : g < 21  ⊢ (long)
    rw [sum_comm (t := range (N g))]; simp only [← mul_sum, K2 g k]
    rcases K1 g k with e | e
    swap
    --> e : ∀ (n : ℕ), κ g n = 0  ⊢ (long)
    · simp only [e, zero_mul, sum_const_zero, zero_div, ite_self, add_zero]
    --> e : hA g 1 = hA g 0  ⊢ (long)
    simp only [← hO, Ok_in hA e, mg, Bool.false_eq_true, if_false, ite_self, add_mul (r' _ _ _ _), ite_mul, zero_mul, sum_add_distrib, sum_ite_eq', mem_univ, if_true, Fin.sum_univ_two, sub_zero, sub_self, e,
      mul_neg, sum_neg_distrib, div_mul_eq_mul_div, ← sum_div, sum_mul, mul_sum, sum_comm (s := range (N g)), mul_assoc]; ring] at A2
  --> A2 : L2b hA Z M r Φ (rho2 x x) + 2 * ∑ T ∈ range 4096, ∑ σ, ∑ g ∈ range 21, ∑ n ∈ range (N g), κ g n * ⟪(Pj T) (O 0 g n σ), (Pj T) (O 1 g n σ)⟫ ≤ …
  have e : ∀ p q, ∑ i : Fin 2 × Finset (Md m), a (p, i.1) x i.2 * a (q, i.1) x i.2 = rho1 x x p q := fun p q => by simp only [rho1, inn, Fintype.sum_prod_type]
  have A1 := sum_le_sum fun (i : Fin 2 × Finset (Md m)) (_ : i ∈ univ) => H1 fun p => a (p, i.1) x i.2
  --> A1 : ∑ i, ((RQ ho fun A => ((a (Sum.inl A, i.1)) x).ofLp i.2) + 2 * ∑ p, ∑ A, s A p * (((a (Sum.inr p, i.1)) x).ofLp i.2 * ((a (Sum.inl A, i.1)) x).ofLp i.2) + RQ hv fun p => ((a (Sum.inr p, i.1)) x).ofLp i.2) ≤ ∑ i, RQ h fun p => ((a (p, i.1)) x).ofLp i.2
  simp only [RQ, sum_add_distrib, sum_comm (γ := Fin 2 × Finset (Md m)), ← mul_sum, e] at A1
  --> A1 : ∑ x_1, ∑ x_2, ho x_1 x_2 * rho1 x x (Sum.inl x_1) (Sum.inl x_2) + 2 * ∑ x_1, ∑ x_2, s x_2 x_1 * rho1 x x (Sum.inr x_1) (Sum.inl x_2) + ∑ x_1, ∑ x_2, hv x_1 x_2 * rho1 x x (Sum.inr x_1) (Sum.inr x_2) ≤ ∑ x_1, ∑ x_2, h x_1 x_2 * rho1 x x x_1 x_2
  have e1 : ∑ p, ∑ q, hv p q * rho1 x x (.inr p) (.inr q) = ∑ T ∈ range 4096, ∑ σ, VQ hv fun p => a (.inr p, σ) (Pj T x) := by
    simp only [VQ, sum_comm (s := range 4096), ← mul_sum, ← Pj_v, ← Pj_sum]; /-> ⊢ … = ∑ x_1, ∑ x_2, ∑ x_3, hv x_2 x_3 * ⟪(a (Sum.inr x_2, x_1)) x, (a (Sum.inr x_3, x_1)) x⟫ -/ simp only [sum_comm (γ := Fin 2) (α := Fin m), rho1, mul_sum]
  have e2 : ∑ A, ∑ p, ∑ q, M A p q * rho2 x x (.inr p) (.inl A) (.inr q) (.inl A) = ∑ T ∈ range 4096, ∑ σ, ∑ A, occ T A * VQ (M A) fun p => a (.inr p, σ) (Pj T x) := by
    have : ∀ A p q, rho2 x x (.inr p) (.inl A) (.inr q) (.inl A) = ∑ σ, ∑ T ∈ range 4096, occ T A * ⟪a (.inr p, σ) (Pj T x), a (.inr q, σ) (Pj T x)⟫ := fun A p q =>
      sum_congr rfl fun σ _ => by simp only [in_occ, Pj_v, occ, sum_mul]; /-> A : Fin 6;  p q : Fin m;  σ : Fin 2;  x✝ : σ ∈ univ  ⊢ ∑ x_1, ∑ x_2 ∈ range 4096, (if bit x_2 ↑A ↑x_1 = 1 then 0 else 1) * ⟪(a (Sum.inr p, σ)) ((Pj x_2) x), (a (Sum.inr q, σ)) ((Pj x_2) x)⟫ = ∑ T ∈ range 4096, ∑ i, (if bit T ↑A ↑i = 1 then 0 else 1) * ⟪(a (Sum.inr p, σ)) ((Pj T) x), (a (Sum.inr q, σ)) ((Pj T) x)⟫ -/ rw [sum_comm]
    simp only [this, VQ, mul_sum, sum_comm (s := range 4096), sum_comm (γ := Fin 2) (α := Fin m), sum_comm (γ := Fin 2) (α := Fin 6), mul_left_comm (occ _ _)]
  refine (add_le_add le_rfl (sle (g := fun T => ∑ σ, ((VQ hv fun p => a (.inr p, σ) (Pj T x)) + ∑ A, (occ T A * VQ (M A) fun p => a (.inr p, σ) (Pj T x)) + 2 * ∑ g ∈ range 21, Src hA (r7 (hA g 0) (r g)) (Φ g) g σ x T +
    2 * ∑ g ∈ range 21, ∑ n ∈ range (N g), κ g n * ⟪Pj T (O 0 g n σ), Pj T (O 1 g n σ)⟫)) fun T hT => ?_)).trans ?_
  swap
  --> ⊢ … + ∑ i ∈ range 4096, ∑ σ, (((VQ hv fun p => (a (Sum.inr p, σ)) ((Pj i) x)) + ∑ A, occ i A * VQ (M A) fun p => (a (Sum.inr p, σ)) ((Pj i) x)) + 2 * ∑ g ∈ range 21, Src hA (r7 (↑(hA g 0)) (r g)) (Φ g) g σ x i + 2 * ∑ g ∈ range 21, ∑ n ∈ range (N g), κ g n * ⟪(Pj i) (O 0 g n σ), (Pj i) (O 1 g n σ)⟫) ≤ FE h u x x
  · rw [← holes, FE]; simp only [sum_add_distrib, ← mul_sum _ _ (2:ℝ)]
    rw [← e1, ← e2, ← src_eq hA r Φ s H0 K3]; rw [L2b] at A2; linarith only [A1, A2]
  --> T : ℕ;  hT : T < 4096
  --> ⊢ … - … ≤ ∑ σ, (((VQ hv fun p => (a (Sum.inr p, σ)) ((Pj T) x)) + ∑ A, occ T A * VQ (M A) fun p => (a (Sum.inr p, σ)) ((Pj T) x)) + 2 * ∑ g ∈ range 21, Src hA (r7 (↑(hA g 0)) (r g)) (Φ g) g σ x T + 2 * ∑ g ∈ range 21, ∑ n ∈ range (N g), κ g n * ⟪(Pj T) (O 0 g n σ), (Pj T) (O 1 g n σ)⟫)
  obtain ⟨b0, th0, H⟩ := H3 T hT
  --> b0 : 0 < β T;  th0 : ∀ g < 21, ∀ n < N g, 0 < θ T g n
  --> H : ∀ (y : Fin m → ℝ), μ T * ∑ p, y p * y p + ∑ g ∈ range 21, ∑ n ∈ range (N g), θ T g n * (∑ p, f g n p * y p) ^ 2 + β T * RQ t y ≤ RQ hv y + ∑ A, occ T A * RQ (M A) y
  have k : (12 - ∑ A, occ T A) * nm x T ^ 2 = ∑ σ, ∑ p, ⟪a (.inr p, σ) (Pj T x), a (.inr p, σ) (Pj T x)⟫ := by
    have := congrArg (fun y => ⟪Pj T x, Pj T y⟫) hx
    --> this : ⟪(Pj T) x, (Pj T) (∑ i, (b i) ((a i) x))⟫ = ⟪(Pj T) x, (Pj T) (12 • x)⟫
    simp only [Fintype.sum_prod_type, Fintype.sum_sum_type, map_add, map_sum, map_smul, Pj_b, Pj_a, Pj_w, Pj_v, (flp_flp T _ _).1, Pj_n, inner_add_right, inner_sum, inner_smul_right] at this
    --> this : ∑ x_1, ∑ i, ⟪(Pj T) x, if bit T ↑x_1 ↑i = 1 then 0 else (Pj T) x⟫ + ∑ x_1, ∑ i, ⟪(Pj T) x, (b (Sum.inr x_1, i)) ((a (Sum.inr x_1, i)) ((Pj T) x))⟫ = 12 * ⟪(Pj T) x, (Pj T) x⟫
    simp only [adj', apply_ite (inner ℝ (Pj T x)), inner_zero_right] at this
    --> this : (∑ x_1, ∑ x_2, if bit T ↑x_1 ↑x_2 = 1 then 0 else ⟪(Pj T) x, (Pj T) x⟫) + ∑ x_1, ∑ x_2, ⟪(a (Sum.inr x_1, x_2)) ((Pj T) x), (a (Sum.inr x_1, x_2)) ((Pj T) x)⟫ = 12 * ⟪(Pj T) x, (Pj T) x⟫
    rw [sum_comm, nm, ← real_inner_self_eq_norm_sq, sub_mul, ← this]; simp only [occ, sum_mul, ite_mul, zero_mul, one_mul]; /-> ⊢ ((∑ x_1, ∑ x_2, if bit T ↑x_1 ↑x_2 = 1 then 0 else ⟪(Pj T) x, (Pj T) x⟫) + ∑ x_1, ∑ x_2, ⟪(a (Sum.inr x_1, x_2)) ((Pj T) x), (a (Sum.inr x_1, x_2)) ((Pj T) x)⟫ - ∑ x_1, ∑ x_2, if bit T ↑x_1 ↑x_2 = 1 then 0 else ⟪(Pj T) x, (Pj T) x⟫) = ∑ y, ∑ x_1, ⟪(a (Sum.inr y, x_1)) ((Pj T) x), (a (Sum.inr y, x_1)) ((Pj T) x)⟫ -/ ring
  rw [mul_assoc, k, mul_sum, ← sum_sub_distrib]; refine sum_le_sum fun σ _ => ?_
  --> σ : Fin 2;  x✝ : σ ∈ univ
  --> ⊢ μ T * ∑ p, ⟪(a (Sum.inr p, σ)) ((Pj T) x), (a (Sum.inr p, σ)) ((Pj T) x)⟫ - … ≤ … + …
  have B := sum_le_sum fun (S : Finset (Md m)) (_ : S ∈ univ) => H fun p => a (.inr p, σ) (Pj T x) S
  --> B : ∑ i, (μ T * ∑ p, ((a (Sum.inr p, σ)) ((Pj T) x)).ofLp i * ((a (Sum.inr p, σ)) ((Pj T) x)).ofLp i + ∑ g ∈ range 21, ∑ n ∈ range (N g), θ T g n * (∑ p, f g n p * ((a (Sum.inr p, σ)) ((Pj T) x)).ofLp i) ^ 2 + β T * RQ t fun p => ((a (Sum.inr p, σ)) ((Pj T) x)).ofLp i) ≤ ∑ i, ((RQ hv fun p => ((a (Sum.inr p, σ)) ((Pj T) x)).ofLp i) + ∑ A, occ T A * RQ (M A) fun p => ((a (Sum.inr p, σ)) ((Pj T) x)).ofLp i)
  have an : ∀ f : Fin m → ℝ, ∑ S, (∑ p, f p * a (.inr p, σ) (Pj T x) S) ^ 2 = ‖An σ f (Pj T x)‖ ^ 2 := fun f => by rw [EuclideanSpace.real_norm_sq_eq]; simp [An]
  simp only [sum_add_distrib, sum_comm (γ := Finset (Md m)), ← mul_sum, an, ← inn] at B
  --> B : (μ T * ∑ x_1, ⟪(a (Sum.inr x_1, σ)) ((Pj T) x), (a (Sum.inr x_1, σ)) ((Pj T) x)⟫ + ∑ x_1 ∈ range 21, ∑ x_2 ∈ range (N x_1), θ T x_1 x_2 * ‖An σ (f x_1 x_2) ((Pj T) x)‖ ^ 2 + β T * ∑ i, …) ≤ (∑ x_1, RQ hv fun p => … x_1) + ∑ x_1, occ T x_1 * ∑ i, RQ (M x_1) …
  simp only [← VQ_eq _ fun p => a (.inr p, σ) (Pj T x)] at B
  --> B : (… + β T * VQ t fun p => (a (Sum.inr p, σ)) ((Pj T) x)) ≤ (VQ hv fun p => (a (Sum.inr p, σ)) ((Pj T) x)) + ∑ x_1, occ T x_1 * VQ (M x_1) fun p => (a (Sum.inr p, σ)) ((Pj T) x)
  have V0 : 0 ≤ VQ t fun p => a (.inr p, σ) (Pj T x) := by rw [VQ_eq]; /-> ⊢ 0 ≤ ∑ S, RQ t fun p => ((a (Sum.inr p, σ)) ((Pj T) x)).ofLp S -/ exact sum_nonneg fun _ _ => t0 _
  have am : ∀ {θ : ℝ} (a l : ℝ), 0 < θ → 2 * (a * l) ≤ θ * a ^ 2 + l ^ 2 / θ := fun {θ} a l h => by rw [add_div' _ _ _ h.ne', le_div_iff₀ h]; linarith [sq_nonneg (θ * a - l)]
  have C := sle (n := 21) fun g hg => Src_le hA t0 (H4 g hg) (H5 g hg) g σ x T
  --> C : ∑ i ∈ range 21, -(nm x T * Lg hA (fun d x C => if C = 6 then 0 else δ i d C) (nm x) i σ T + √(VQ t fun p => (a (Sum.inr p, σ)) ((Pj T) x)) * Lg hA (fun d x C => if C = 6 then √(W i d) else 0) (nm x) i σ T) ≤ ∑ i ∈ range 21, Src hA (fun d C p => r7 (↑(hA i 0)) (r i) d C p - ∑ n ∈ range (N i), f i n p * ρ i n d C) (fun d p q => Φ i d p q - ∑ n ∈ range (N i), f i n p * v i n d q) i σ x T
  have D := sc (n := 21) fun g _ => Src_split hA (N g) (f g) (ρ g) (v g) (fun d C p => r7 (hA g 0) (r g) d C p - ∑ n ∈ range (N g), f g n p * ρ g n d C) (fun d p q => Φ g d p q - ∑ n ∈ range (N g), f g n p * v g n d q) g σ x T
  simp only [add_sub_cancel, sum_add_distrib] at D
  simp only [sum_neg_distrib, sum_add_distrib, ← mul_sum] at C
  --> C : -(nm x T * ∑ i ∈ range 21, … + … * ∑ i ∈ range 21, …) ≤ …
  have E := sle (n := 21) fun g hg => sle (n := N g) fun n hn => Op_sq hA (fun d s => (H6 g hg n d s).1) (fun d s => (H6 g hg n d s).2) g σ x T (th0 g hg n hn) (K0 T hT g hg n hn) (An σ (f g n) (Pj T x))
  simp only [hO, ← Op_mg] at E
  simp only [sum_add_distrib, ← mul_sum] at E
  have G := am (√(VQ t fun p => a (.inr p, σ) (Pj T x))) (∑ g ∈ range 21, Lg hA (fun d _ C => if C = 6 then √(W g d) else 0) (nm x) g σ T) b0
  --> G : 2 * (√(VQ t fun p => (a (Sum.inr p, σ)) ((Pj T) x)) * ∑ g ∈ range 21, Lg hA (fun d x C => if C = 6 then √(W g d) else 0) (nm x) g σ T) ≤ β T * √(VQ t fun p => (a (Sum.inr p, σ)) ((Pj T) x)) ^ 2 + (∑ g ∈ range 21, Lg hA (fun d x C => if C = 6 then √(W g d) else 0) (nm x) g σ T) ^ 2 / β T
  rw [Real.sq_sqrt V0] at G
  --> G : … ≤ (β T * VQ t …) + …
  linarith only [B, C, D, E, G]

end Fk
end

open MeasureTheory
noncomputable section
namespace Fk
open Finset
open scoped RealInnerProductSpace

def MV (A B s t C : ℕ) (w : ℕ → ℝ) (T : ℕ) : ℝ :=
  if C = 7 then UP A s (fun T => if C < 6 then DN C t w T else w T) T else UP B t (UP A s fun T => if C < 6 then DN C t w T else w T) T
def MA (A B s t C : ℕ) (u : ℕ → ℝ) (T : ℕ) : ℝ :=
  if C < 6 then UP C t (DN A s fun T => if C = 7 then u T else DN B t u T) T else DN A s (fun T => if C = 7 then u T else DN B t u T) T
lemma MV_adj (A B : Fin 6) (s t : Fin 2) (C u w) : ∑ T ∈ range 4096, u T * MV A B s t C w T = ∑ T ∈ range 4096, MA A B s t C u T * w T := by
  by_cases a : C < 6 <;> by_cases b : C = 7
  --> a : C < 6;  b : C = 7
  · omega
  --> a : C < 6;  b : ¬C = 7
  · simp only [MV, MA, if_pos a, if_neg b]; rw [UP_adj, UP_adj]; /-> ⊢ ∑ T ∈ range 4096, DN (↑A) (↑s) (DN (↑B) (↑t) u) T * DN C (↑t) w T = ∑ x ∈ range 4096, UP C (↑t) (DN ↑A ↑s fun T => DN (↑B) (↑t) u T) x * w x -/ exact DN_adj ⟨C, a⟩ t _ w
  --> a : ¬C < 6;  b : C = 7
  · simp only [MV, MA, if_neg a, if_pos b]; /-> ⊢ ∑ x ∈ range 4096, u x * UP (↑A) (↑s) (fun T => w T) x = ∑ x ∈ range 4096, DN (↑A) (↑s) (fun T => u T) x * w x -/ rw [UP_adj]
  --> a : ¬C < 6;  b : ¬C = 7
  · simp only [MV, MA, if_neg a, if_neg b]; /-> ⊢ ∑ x ∈ range 4096, u x * UP (↑B) (↑t) (UP ↑A ↑s fun T => w T) x = ∑ x ∈ range 4096, DN (↑A) (↑s) (fun T => DN (↑B) (↑t) u T) x * w x -/ rw [UP_adj, UP_adj]
lemma Lg_eq (hA c w g σ T) : Lg hA c w g σ T = ∑ d, ∑ τ : Fin 2, ∑ C ∈ range 8, c d (τ = σ) C * MV (hA g d) (hA g (1 - d)) σ τ C w T := by
  refine sum_congr rfl fun d _ => sum_congr rfl fun τ _ => ?_
  --> d : Fin 2;  x✝¹ : d ∈ univ;  τ : Fin 2;  x✝ : τ ∈ univ
  --> ⊢ ∑ C, c d (decide (τ = σ)) ↑C * UP (↑(hA g (1 - d))) (↑τ) (UP (↑(hA g d)) (↑σ) (DN (↑C) (↑τ) w)) T + c d (decide (τ = σ)) 6 * UP (↑(hA g (1 - d))) (↑τ) (UP (↑(hA g d)) (↑σ) w) T + c d (decide (τ = σ)) 7 * UP (↑(hA g d)) (↑σ) w T = …
  have n : ∀ C : Fin 6, C.1 ≠ 7 := by decide
  rw [sum_range_succ, sum_range_succ, Finset.sum_range]; /-> ⊢ … = ∑ i, c d (decide (τ = σ)) ↑i * MV (↑(hA g d)) (↑(hA g (1 - d))) (↑σ) (↑τ) (↑i) w T + c d (decide (τ = σ)) 6 * MV (↑(hA g d)) (↑(hA g (1 - d))) (↑σ) (↑τ) 6 w T + c d (decide (τ = σ)) 7 * MV (↑(hA g d)) (↑(hA g (1 - d))) (↑σ) (↑τ) 7 w T -/ simp only [MV, n, Fin.is_lt, if_true, if_false, Nat.reduceLT, Nat.reduceEqDiff]
def R3 (x a b : ℝ) : Prop := x ^ 2 ≤ a * b ∧ 0 ≤ a ∧ 0 ≤ b
lemma R3.smul {x a b c} (h : R3 x a b) (k : 0 ≤ c) : R3 (c * x) (c * a) (c * b) :=
  ⟨by linarith [mul_le_mul_of_nonneg_left h.1 (sq_nonneg c)], mul_nonneg k h.2.1, mul_nonneg k h.2.2⟩
lemma R3.sum {ι} (s : Finset ι) {x a b : ι → ℝ} (h : ∀ i, R3 (x i) (a i) (b i)) : R3 (∑ i ∈ s, x i) (∑ i ∈ s, a i) (∑ i ∈ s, b i) :=
  ⟨sum_sq_le_sum_mul_sum_of_sq_le_mul s (fun i _ => (h i).2.1) (fun i _ => (h i).2.2) fun i _ => (h i).1, sum_nonneg fun i _ => (h i).2.1, sum_nonneg fun i _ => (h i).2.2⟩
lemma R3.mul {x a b y c d} (h : R3 x a b) (k : R3 y c d) : 2 * x * y ≤ a * d + c * b :=
  le_of_sq_le_sq (by linarith [mul_le_mul h.1 k.1 (sq_nonneg _) (mul_nonneg h.2.1 h.2.2), sq_nonneg (a * d - c * b)]) (add_nonneg (mul_nonneg h.2.1 k.2.2) (mul_nonneg k.2.1 h.2.2))
def E3 (x a b : ℕ → ℝ) : Prop := ∀ T < 4096, x T ^ 2 = a T * b T ∧ 0 ≤ a T ∧ 0 ≤ b T
variable {x w y : ℕ → ℝ} {m T : ℕ}
lemma E3.r (h : E3 x w y) (k : T < 4096) : R3 (x T) (w T) (y T) := ⟨(h T k).1.le, (h T k).2⟩
lemma E3.up (h : E3 x w y) (A : Fin 6) (s : Fin 2) : E3 (UP A s x) (UP A s w) (UP A s y) := fun T k => by
  --> ⊢ UP (↑A) (↑s) x T ^ 2 = UP (↑A) (↑s) w T * UP (↑A) (↑s) y T ∧ 0 ≤ UP (↑A) (↑s) w T ∧ 0 ≤ UP (↑A) (↑s) y T
  unfold UP; split_ifs; exact h _ ((flp_flp T A s).2 k); /-> h✝ : ¬bit T ↑A ↑s = 1  ⊢ 0 ^ 2 = 0 * 0 ∧ 0 ≤ 0 ∧ 0 ≤ 0 -/ simp
lemma E3.dn (h : E3 x w y) (A : Fin 6) (s : Fin 2) : E3 (DN A s x) (DN A s w) (DN A s y) := fun T k => by
  --> ⊢ DN (↑A) (↑s) x T ^ 2 = DN (↑A) (↑s) w T * DN (↑A) (↑s) y T ∧ 0 ≤ DN (↑A) (↑s) w T ∧ 0 ≤ DN (↑A) (↑s) y T
  unfold DN; split_ifs; simp; /-> h✝ : ¬bit T ↑A ↑s = 1  ⊢ x (flp T ↑A ↑s) ^ 2 = w (flp T ↑A ↑s) * y (flp T ↑A ↑s) ∧ 0 ≤ w (flp T ↑A ↑s) ∧ 0 ≤ y (flp T ↑A ↑s) -/ exact h _ ((flp_flp T A s).2 k)
lemma E3.lg (h : E3 x w y) (k : T < 4096) (hA) {c : Fin 2 → Bool → ℕ → ℝ} (p : ∀ d s C, 0 ≤ c d s C) (g σ) : R3 (Lg hA c x g σ T) (Lg hA c w g σ T) (Lg hA c y g σ T) := by
  simp only [Lg_eq]; refine R3.sum _ fun d => R3.sum _ fun τ => R3.sum _ fun C => R3.smul ?_ (p _ _ _)
  --> d τ : Fin 2;  C : ℕ
  --> ⊢ R3 (MV (↑(hA g d)) (↑(hA g (1 - d))) (↑σ) (↑τ) C x T) (MV (↑(hA g d)) (↑(hA g (1 - d))) (↑σ) (↑τ) C w T) (MV (↑(hA g d)) (↑(hA g (1 - d))) (↑σ) (↑τ) C y T)
  have : E3 (fun T => if C < 6 then DN C τ x T else x T) (fun T => if C < 6 then DN C τ w T else w T) (fun T => if C < 6 then DN C τ y T else y T) := by
    split_ifs with a; /-> a : C < 6  ⊢ E3 (fun T => DN C (↑τ) x T) (fun T => DN C (↑τ) w T) fun T => DN C (↑τ) y T -/ exacts [h.dn ⟨C, a⟩ τ, h]
  by_cases b : C = 7
  --> b : C = 7
  · simp only [MV, if_pos b]; /-> ⊢ R3 (UP (↑(hA g d)) (↑σ) (fun T => if C < 6 then DN C (↑τ) x T else x T) T) (UP (↑(hA g d)) (↑σ) (fun T => if C < 6 then DN C (↑τ) w T else w T) T) (UP (↑(hA g d)) (↑σ) (fun T => if C < 6 then DN C (↑τ) y T else y T) T) -/ exact (this.up _ _).r k
  --> b : ¬C = 7
  · simp only [MV, if_neg b]; /-> ⊢ R3 (UP (↑(hA g (1 - d))) (↑τ) (UP ↑(hA g d) ↑σ fun T => if C < 6 then DN C (↑τ) x T else x T) T) (UP (↑(hA g (1 - d))) (↑τ) (UP ↑(hA g d) ↑σ fun T => if C < 6 then DN C (↑τ) w T else w T) T) (UP (↑(hA g (1 - d))) (↑τ) (UP ↑(hA g d) ↑σ fun T => if C < 6 then DN C (↑τ) y T else y T) T) -/ exact ((this.up _ _).up _ _).r k
lemma E3.lk (h : E3 x w y) (k : T < 4096) (hA) {c : Fin 2 → Bool → ℕ → ℝ} (p : ∀ d s C, 0 ≤ c d s C) (g σ) {θ κ : ℝ} (t : 0 < θ) (l : 0 ≤ κ ∧ κ * θ ≤ 1) :
    Lg hA c x g σ T ^ 2 / θ - 2 * κ * (Lk hA 0 c x g σ T * Lk hA 1 c x g σ T) ≤
    Lg hA c w g σ T / θ * Lg hA c y g σ T - κ * Lk hA 0 c w g σ T * Lk hA 1 c y g σ T - κ * Lk hA 1 c w g σ T * Lk hA 0 c y g σ T := by
  have R : ∀ j, R3 (Lk hA j c x g σ T) (Lk hA j c w g σ T) (Lk hA j c y g σ T) := fun j => h.lg k hA (fun d s C => by split_ifs; exacts [p d s C, le_rfl]) g σ
  have I := fun i j => (R i).mul (R j)
  --> I : ∀ (i j : ℕ), 2 * Lk hA i c x g σ T * Lk hA j c x g σ T ≤ Lk hA i c w g σ T * Lk hA j c y g σ T + Lk hA j c w g σ T * Lk hA i c y g σ T
  simp only [Lk_sum hA c]; field_simp
  --> ⊢ (Lk hA 0 c x g σ T + Lk hA 1 c x g σ T + Lk hA 2 c x g σ T) ^ 2 - Lk hA 0 c x g σ T * Lk hA 1 c x g σ T * θ * 2 * κ ≤ (Lk hA 0 c w g σ T + Lk hA 1 c w g σ T + Lk hA 2 c w g σ T) * (Lk hA 0 c y g σ T + Lk hA 1 c y g σ T + Lk hA 2 c y g σ T) - θ * κ * Lk hA 0 c w g σ T * Lk hA 1 c y g σ T - θ * κ * Lk hA 1 c w g σ T * Lk hA 0 c y g σ T
  linarith only [I 0 0, I 1 1, I 2 2, I 0 2, I 1 2, mul_le_mul_of_nonneg_left (I 0 1) (sub_nonneg.2 l.2)]
lemma hop {ι : Type} [Fintype ι] [DecidableEq ι] (V : ι → F (Md m)) (w y : ι → ℕ → ℝ) (h : ∀ i, E3 (nm (V i)) (w i) (y i)) (z c : ι → ι → ℝ) (hc : ∀ i j, c i j = if i = j then z i j else -|z i j|) :
    ∑ i, ∑ j, (c i j + c j i) / 2 * ∑ T ∈ range 4096, w i T * y j T ≤ ∑ i, ∑ j, z i j * ⟪V i, V j⟫ := by
  obtain ⟨G, hG⟩ : ∃ G : ι → ι → ℝ, ∀ i j, ∑ T ∈ range 4096, w i T * y j T = G i j := ⟨_, fun _ _ => rfl⟩
  simp only [hG, add_div, add_mul, sum_add_distrib]; rw [sum_comm (f := fun i j => c j i / 2 * G i j)]; simp only [← sum_add_distrib]
  --> ⊢ ∑ x, ∑ x_1, (c x x_1 / 2 * G x x_1 + c x x_1 / 2 * G x_1 x) ≤ ∑ i, ∑ j, z i j * ⟪V i, V j⟫
  refine sum_le_sum fun i _ => sum_le_sum fun j _ => ?_
  --> i : ι;  x✝¹ : i ∈ univ;  j : ι;  x✝ : j ∈ univ
  --> ⊢ c i j / 2 * G i j + c i j / 2 * G j i ≤ z i j * ⟪V i, V j⟫
  rw [← hG, ← hG, Pj_sum, mul_sum, mul_sum, mul_sum, ← sum_add_distrib]; refine sle fun T k => ?_
  --> T : ℕ;  k : T < 4096
  --> ⊢ c i j / 2 * (w i T * y j T) + c i j / 2 * (w j T * y i T) ≤ z i j * ⟪(Pj T) (V i), (Pj T) (V j)⟫
  rw [hc]; split_ifs with e
  --> e : i = j
  --> ⊢ z i j / 2 * (w i T * y j T) + z i j / 2 * (w j T * y i T) ≤ z i j * ⟪(Pj T) (V i), (Pj T) (V j)⟫
  · rw [e, real_inner_self_eq_norm_sq, ← nm, (h j T k).1]; /-> ⊢ z j j / 2 * (w j T * y j T) + z j j / 2 * (w j T * y j T) ≤ z j j * (w j T * y j T) -/ linarith
  --> e : ¬i = j
  --> ⊢ -|z i j| / 2 * (w i T * y j T) + -|z i j| / 2 * (w j T * y i T) ≤ z i j * ⟪(Pj T) (V i), (Pj T) (V j)⟫
  have a := mul_le_mul_of_nonneg_left (((h i).r k).mul ((h j).r k)) (abs_nonneg (z i j))
  --> a : |z i j| * (2 * nm (V i) T * nm (V j) T) ≤ |z i j| * (w i T * y j T + w j T * y i T)
  have b := (abs_le.1 ((abs_mul _ _).trans_le (mul_le_mul_of_nonneg_left (abs_real_inner_le_norm (Pj T (V i)) (Pj T (V j))) (abs_nonneg (z i j))))).1
  --> b : -(|z i j| * (‖(Pj T) (V i)‖ * ‖(Pj T) (V j)‖)) ≤ z i j * ⟪(Pj T) (V i), (Pj T) (V j)⟫
  unfold nm at a; /-> a : |z i j| * (2 * ‖(Pj T) (V i)‖ * ‖(Pj T) (V j)‖) ≤ |z i j| * (w i T * y j T + w j T * y i T) -/ linarith only [a, b]

end Fk
end

open MeasureTheory
noncomputable section
namespace Fk
open Finset Real

abbrev S2 := Space × Space
def qq (z : S2) : ℝ := qr ‖z.1 - z.2‖
lemma qq0 (z) : 0 ≤ qq z := by unfold qq qr; /-> ⊢ 0 ≤ ‖z.1 - z.2‖ + 0.2583 * ‖z.1 - z.2‖ ^ 2 + 663e-4 * ‖z.1 - z.2‖ ^ 3 + 1478e-5 * ‖z.1 - z.2‖ ^ 4 + 972e-6 * ‖z.1 - z.2‖ ^ 6 -/ positivity
def GG : Submodule ℝ (S2 → ℝ) where
  carrier := {f | MemLp f 2 volume ∧ MemLp (fun z => f z * √(qq z)) 2 volume}
  add_mem' a b := ⟨a.1.add b.1, by convert a.2.add b.2 using 1; ext; /-> x✝ : S2  ⊢ (a✝ + b✝) x✝ * √(qq x✝) = ((fun z => a✝ z * √(qq z)) + fun z => b✝ z * √(qq z)) x✝ -/ simp [add_mul]⟩
  zero_mem' := ⟨by simp, by simp⟩
  smul_mem' c f a := ⟨a.1.const_smul c, by simpa [mul_assoc] using a.2.const_mul c⟩
lemma qq_mul (a b : ℝ) (z) : a * √(qq z) * (b * √(qq z)) = a * b * qq z := by rw [mul_mul_mul_comm, mul_self_sqrt (qq0 z)]
open Classical in
def mkG (f : S2 → ℝ) : GG := if h : f ∈ GG then ⟨f, h⟩ else 0
lemma mkG_ap {f : S2 → ℝ} (c : Continuous f) {u v} (a : HI (fun z => f z * f z) u) (b : HI (fun z => f z * f z * qq z) v) (z) : (mkG f).1 z = f z := by
  have : f ∈ GG := ⟨(memLp_two_iff_integrable_sq c.aestronglyMeasurable).2 (by simpa only [sq] using a.1),
    (memLp_two_iff_integrable_sq (Continuous.aestronglyMeasurable (by unfold qq qr; fun_prop))).2 (by simpa only [sq, qq_mul] using b.1)⟩
  rw [mkG, dif_pos this]
def QB (X Y : GG) : ℝ := ∫ z, X.1 z * Y.1 z * qq z
lemma QB_hi (X Y : GG) : HI (fun z => X.1 z * Y.1 z * qq z) (QB X Y) := ⟨(X.2.2.integrable_mul Y.2.2).congr (.of_forall fun z => qq_mul _ _ z), rfl⟩
lemma bQB : Bil QB where
  comm X Y := by simp only [QB, mul_comm (X.1 _)]
  addl X Y Z := (((QB_hi X Z).add (QB_hi Y Z)).cg (fun z => by simp [add_mul]) rfl).2
  smull c X Y := (((QB_hi X Y).smul c).cg (fun z => by simp [mul_assoc]) rfl).2
lemma qq_sw (z : S2) : qq z.swap = qq z := congrArg qr (norm_sub_rev _ _)
def sw : GG →ₗ[ℝ] GG where
  toFun X := ⟨fun z => X.1 z.swap, X.2.1.comp_measurePreserving Measure.measurePreserving_swap, by
    --> ⊢ MemLp (fun z => (fun z => ↑X (Prod.swap z)) z * √(qq z)) 2 volume
    have : MemLp (fun z : S2 => X.1 z.swap * √(qq z.swap)) 2 := X.2.2.comp_measurePreserving Measure.measurePreserving_swap
    simpa only [qq_sw] using this⟩
  map_add' _ _ := rfl
  map_smul' _ _ := rfl
lemma sw_ap (X z) : (sw X).1 z = X.1 z.swap := rfl
lemma sw_sw (X) : sw (sw X) = X := rfl
lemma QB_sw (X Y) : QB (sw X) Y = QB X (sw Y) := by
  rw [QB, Measure.volume_eq_prod, ← integral_prod_swap]; simp only [qq_sw]; /-> ⊢ ∫ (z : Space × Space), ↑(sw X) z.swap * ↑Y z.swap * qq z ∂volume.prod volume = QB X (sw Y) -/ rfl
lemma ff_hi (f g h k : SS) : HI (fun z : S2 => f z.1 * g z.2 * (h z.1 * k z.2)) (SB f h * SB g k) :=
  HI.cg (f := fun z : S2 => f z.1 * h z.1 * (g z.2 * k z.2)) ⟨(SB_hi f h).1.mul_prod (SB_hi g k).1, integral_prod_mul (fun x => f x * h x) fun x => g x * k x⟩ (fun _ => by ring) rfl
lemma fn_hi (f g : SS) (X : GG) : HI (fun z => X.1 z * (f z.1 * g z.2)) (∫ z, X.1 z * (f z.1 * g z.2)) :=
  ⟨X.2.1.integrable_mul ((memLp_two_iff_integrable_sq (f := fun z : S2 => f z.1 * g z.2) (f.continuous.fst'.mul g.continuous.snd').aestronglyMeasurable).2 (by simpa only [sq] using (ff_hi f g f g).1)), rfl⟩
def fn (f g : SS) : GG →ₗ[ℝ] ℝ where
  toFun X := ∫ z, X.1 z * (f z.1 * g z.2)
  map_add' X Y := (((fn_hi f g X).add (fn_hi f g Y)).cg (fun z => by simp [add_mul]) rfl).2
  map_smul' c X := (((fn_hi f g X).smul c).cg (fun z => by simp [mul_assoc]) rfl).2
lemma fn_ap (f g X) : fn f g X = ∫ z, X.1 z * (f z.1 * g z.2) := rfl
lemma fn_sw (f g X) : fn f g (sw X) = fn g f X := by
  rw [fn_ap, Measure.volume_eq_prod, ← integral_prod_swap]; simp only [mul_comm (f _)]; /-> ⊢ ∫ (z : Space × Space), ↑(sw X) z.swap * (g z.swap.2 * f z.swap.1) ∂volume.prod volume = (fn g f) X -/ rfl
lemma bazley {K} (hK : Pt K) (H : ∀ x ≠ 0, 1 ≤ qr ‖x‖ * K x) {κ : Type} [Fintype κ] (e : κ → SS) (ξ : κ → κ → ℝ) (Y : GG) :
    2 * (∑ p, ∑ q, ξ p q • fn (e p) (e q)) Y ≤ ∑ p, ∑ q, ∑ r, ∑ s, uM K e p r q s * (ξ p q * ξ r s) + QB Y Y := by
  have A := HI.sum univ fun p _ => HI.sum univ fun q _ => (fn_hi (e p) (e q) Y).smul (ξ p q)
  --> A : HI (fun x => ∑ i, ∑ i_1, ξ i i_1 * (↑Y x * ((e i) x.1 * (e i_1) x.2))) (∑ i, ∑ i_1, ξ i i_1 * ∫ (z : S2), ↑Y z * ((e i) z.1 * (e i_1) z.2))
  have B : HI (fun z : S2 => (∑ p, ∑ q, ξ p q * (e p z.1 * e q z.2)) * ((∑ p, ∑ q, ξ p q * (e p z.1 * e q z.2)) * K (z.1 - z.2))) (∑ p, ∑ q, ∑ r, ∑ s, uM K e p r q s * (ξ p q * ξ r s)) :=
    (HI.sum univ fun p _ => HI.sum univ fun q _ => HI.sum univ fun r _ => HI.sum univ fun s _ => HI.smul (X := S2) (u := uM K e p r q s) ⟨((bi (e p)).mul (bi (e r))).int2 ((bi (e q)).mul (bi (e s))) hK, rfl⟩ (ξ p q * ξ r s)).cg
      (fun z => by simp only [sum_mul]; simp only [mul_sum]; sring) (by sring)
  simp only [LinearMap.sum_apply, LinearMap.smul_apply, smul_eq_mul, fn_ap]
  --> ⊢ 2 * ∑ d, ∑ d_1, ξ d d_1 * ∫ (z : S2), ↑Y z * ((e d) z.1 * (e d_1) z.2) ≤ …
  refine (A.smul 2).le (B.add (QB_hi Y Y)) ?_
  --> ⊢ ∀ᵐ (x : S2), 2 * ∑ i, ∑ i_1, ξ i i_1 * (↑Y x * ((e i) x.1 * (e i_1) x.2)) ≤ (∑ p, ∑ q, ξ p q * ((e p) x.1 * (e q) x.2)) * ((∑ p, ∑ q, ξ p q * ((e p) x.1 * (e q) x.2)) * K (x.1 - x.2)) + ↑Y x * ↑Y x * qq x
  filter_upwards [show ∀ᵐ z : S2, z.1 - z.2 ≠ 0 from (quasiMeasurePreserving_sub volume volume).ae (Measure.ae_ne volume 0)] with z hz
  --> z : S2;  hz : z.1 - z.2 ≠ 0
  --> ⊢ 2 * ∑ i, ∑ i_1, ξ i i_1 * (↑Y z * ((e i) z.1 * (e i_1) z.2)) ≤ (∑ p, ∑ q, ξ p q * ((e p) z.1 * (e q) z.2)) * ((∑ p, ∑ q, ξ p q * ((e p) z.1 * (e q) z.2)) * K (z.1 - z.2)) + ↑Y z * ↑Y z * qq z
  simp only [mul_left_comm _ (Y.1 z), ← mul_sum]
  --> ⊢ ↑Y z * (2 * ∑ i, ∑ i_1, ξ i i_1 * ((e i) z.1 * (e i_1) z.2)) ≤ …
  generalize ∑ p, ∑ q, ξ p q * (e p z.1 * e q z.2) = x
  --> x : ℝ  ⊢ ↑Y z * (2 * x) ≤ x * (x * K (z.1 - z.2)) + ↑Y z * ↑Y z * qq z
  have h : 1 ≤ qq z * _ := H _ hz
  --> h : 1 ≤ qq z * K (z.1 - z.2)
  exact le_of_mul_le_mul_left (by linarith [sq_nonneg (x - qq z * Y.1 z), mul_le_mul_of_nonneg_left h (sq_nonneg x)]) (show 0 < qq z by have := norm_pos_iff.2 hz; unfold qq qr; /-> this : 0 < ‖z.1 - z.2‖  ⊢ 0 < ‖z.1 - z.2‖ + 0.2583 * ‖z.1 - z.2‖ ^ 2 + 663e-4 * ‖z.1 - z.2‖ ^ 3 + 1478e-5 * ‖z.1 - z.2‖ ^ 4 + 972e-6 * ‖z.1 - z.2‖ ^ 6 -/ positivity)

lemma two_q {s t} (hs : 0 < s) (ht : 0 < t) (P Q) : HI (fun z : S2 => NG s P z.1 * NG t Q z.2 * qq z) (qf (s + t) (‖P - Q‖ ^ 2)) :=
  NG_two hs ht P Q (k := fun x => qr ‖x‖) (by unfold qr; fun_prop) (qf_hi (add_pos hs ht) _)
lemma two_g {s t g} (hs : 0 < s) (ht : 0 < t) (hg : 0 < g) (P Q) : HI (fun z : S2 => NG s P z.1 * NG t Q z.2 * NG g 0 (z.1 - z.2)) (nn (s + t + g) (‖P - Q‖ ^ 2)) :=
  NG_two hs ht P Q (NG_c _ _).measurable (by simpa using NG_NG (add_pos hs ht) hg (P - Q) 0)
lemma two_gq {s t g} (hs : 0 < s) (ht : 0 < t) (hg : 0 < g) (P Q) : HI (fun z : S2 => NG s P z.1 * NG t Q z.2 * (NG g 0 (z.1 - z.2) * qq z))
    (nn (s + t + g) (‖P - Q‖ ^ 2) * qf (ps (s + t) g) ((g / (s + t + g)) ^ 2 * ‖P - Q‖ ^ 2)) :=
  NG_two hs ht P Q (k := fun x => NG g 0 x * qr ‖x‖) (by unfold qr; fun_prop) (((qf_hi (ps_pos (add_pos hs ht) hg) (pc (s + t) g (P - Q) 0)).smul (nn (s + t + g) (‖P - Q‖ ^ 2))).cg
    (fun x => by rw [← mul_assoc, NG_mul (add_pos hs ht) hg, sub_zero, mul_assoc]) (by congr 2; /-> ⊢ (g / (s + t + g)) ^ 2 * ‖P - Q‖ ^ 2 = ‖pc (s + t) g (P - Q) 0‖ ^ 2 -/ simp [pc, norm_smul, mul_pow, div_eq_inv_mul, mul_assoc]))

lemma KB_NN {s t} (hs : 0 < s) (ht : 0 < t) (P Q) : KB CK (NG s P) (NG t Q) = cf (s + t) (‖P - Q‖ ^ 2) :=
  (NG_two hs ht P Q (k := CK) CK_pt.m (cf_hi (add_pos hs ht) _)).2
lemma cf_avg {s t} (hs : 0 < s) (ht : 0 < t) (Q b : Space) (μ : ℝ) : HI (fun y => NG t Q y * cf s (‖b + μ • y‖ ^ 2)) (cf (s + μ ^ 2 * t) (‖b + μ • Q‖ ^ 2)) := by
  by_cases h : μ = 0
  --> h : μ = 0
  · exact ((NG_hi ht Q).smul (cf s (‖b‖ ^ 2))).cg (by simp [h, mul_comm]) (by simp [h])
  --> h : ¬μ = 0
  have t0 : 0 < μ ^ 2 * t := by positivity
  have T := NG_two hs t0 (-b) (μ • Q) (k := CK) CK_pt.m (cf_hi (add_pos hs t0) _)
  --> T : HI (fun p => NG s (-b) p.1 * NG (μ ^ 2 * t) (μ • Q) p.2 * CK (p.1 - p.2)) (cf (s + μ ^ 2 * t) (‖-b - μ • Q‖ ^ 2))
  have n : ∀ z, ‖-b - z‖ = ‖b + z‖ := fun z => by rw [← neg_add', norm_neg]
  have e : ∀ z, ∫ x, NG s (-b) x * NG (μ ^ 2 * t) (μ • Q) z * CK (x - z) = NG (μ ^ 2 * t) (μ • Q) z * cf s (‖b + z‖ ^ 2) := fun z =>
    ((((cf_hi hs (-b - z)).shift z).smul (NG (μ ^ 2 * t) (μ • Q) z)).cg (fun x => by simp only [NG, sub_sub_sub_cancel_right, CK]; ring) (by rw [n])).2
  have I := Integrable.integral_prod_right T.1
  --> I : Integrable (fun y => ∫ (x : Space), NG s (-b) (x, y).1 * NG (μ ^ 2 * t) (μ • Q) (x, y).2 * CK ((x, y).1 - (x, y).2)) volume
  have J := (integral_prod_symm _ T.1).symm.trans T.2
  --> J : ∫ (y : Space) (x : Space), NG s (-b) (x, y).1 * NG (μ ^ 2 * t) (μ • Q) (x, y).2 * CK ((x, y).1 - (x, y).2) = cf (s + μ ^ 2 * t) (‖-b - μ • Q‖ ^ 2)
  simp only [e, n] at I J
  --> I : Integrable (fun y => NG (μ ^ 2 * t) (μ • Q) y * cf s (‖b + y‖ ^ 2)) volume
  --> J : ∫ (y : Space), NG (μ ^ 2 * t) (μ • Q) y * cf s (‖b + y‖ ^ 2) = cf (s + μ ^ 2 * t) (‖b + μ • Q‖ ^ 2)
  refine (HI.smul ⟨I.comp_smul h, Measure.integral_comp_smul volume (fun z => NG (μ ^ 2 * t) (μ • Q) z * cf s (‖b + z‖ ^ 2)) μ⟩ (|μ| ^ 3)).cg (fun y => ?_) (by simp [J, h])
  --> y : Space
  --> ⊢ NG t Q y * cf s (‖b + μ • y‖ ^ 2) = |μ| ^ 3 * (NG (μ ^ 2 * t) (μ • Q) (μ • y) * cf s (‖b + μ • y‖ ^ 2))
  rw [← mul_assoc]; congr 1
  --> ⊢ NG t Q y = |μ| ^ 3 * NG (μ ^ 2 * t) (μ • Q) (μ • y)
  simp only [NG, nn, ← smul_sub, norm_smul, mul_pow, Real.norm_eq_abs, sq_abs, mul_left_comm π, sqrt_mul (sq_nonneg μ), sqrt_sq_eq_abs]; /-> ⊢ rexp (-‖y - Q‖ ^ 2 / t) / √(π * t) ^ 3 = |μ| ^ 3 * (rexp (-(μ ^ 2 * ‖y - Q‖ ^ 2) / (μ ^ 2 * t)) / (|μ| ^ 3 * √(π * t) ^ 3)) -/ field_simp
def CG (t s μ : ℝ) (Q P y x : Space) : ℝ := NG t Q y * NG s (P + μ • (y - P)) x
lemma KB_sm' (K f g) (c d : ℝ) : KB K (fun x => c * f x) (fun x => d * g x) = c * d * KB K f g := by
  rw [KB, KB, ← integral_const_mul]; congr 1; ext; ring
lemma CG_hi {t s t' s'} (ht : 0 < t) (hs : 0 < s) (ht' : 0 < t') (hs' : 0 < s') (μ μ' Q P Q' P') (c c' : ℝ) :
    HI (fun y => KB CK (fun x => c * CG t s μ Q P y x) fun x => c' * CG t' s' μ' Q' P' y x)
      (c * c' * (nn (t + t') (‖Q - Q'‖ ^ 2) * cf (s + s' + (μ - μ') ^ 2 * ps t t') (‖((1 - μ) • P - (1 - μ') • P') + (μ - μ') • pc t t' Q Q'‖ ^ 2))) :=
  (((cf_avg (add_pos hs hs') (ps_pos ht ht') _ _ _).smul _).smul _).cg (fun y => by
    --> ⊢ (KB CK (fun x => c * CG t s μ Q P y x) fun x => c' * CG t' s' μ' Q' P' y x) = c * c' * (nn (t + t') (‖Q - Q'‖ ^ 2) * (NG (ps t t') (pc t t' Q Q') y * cf (s + s') (‖(1 - μ) • P - (1 - μ') • P' + (μ - μ') • y‖ ^ 2)))
    simp only [CG, KB_sm', KB_NN hs hs', NG_mul ht ht', mul_assoc]; congr 7; module) rfl

lemma one_sided (X : GG) (hb : ∀ y, BI fun x => X.1 (x, y)) {W} (hW : HI (fun y => KB CK (fun x => X.1 (x, y)) fun x => X.1 (x, y)) W)
    {m} {v : Fin m → SS} (on : ON v) (u : Fin m → SS) : 2 * ∑ q, fn (u q) (v q) X ≤ ∑ q, TB (u q) (u q) + W / (2 * π) := by
  have A : ∀ q, HI (fun y => ∫ x, X.1 (x, y) * (u q x * v q y)) (fn (u q) (v q) X) := fun q => ⟨Integrable.integral_prod_right (fn_hi (u q) (v q) X).1, (integral_prod_symm _ (fn_hi (u q) (v q) X).1).symm⟩
  have B : HI (fun y => TB (∑ q, v q y • u q) (∑ q, v q y • u q)) (∑ q, TB (u q) (u q)) :=
    (HI.sum univ fun p _ => HI.sum univ fun q _ => (SB_hi (v p) (v q)).smul (TB (u p) (u q))).cg (fun y => by rw [bTB.cl]; simp only [bTB.cr, mul_sum]; sring) (by simp [on _ _])
  rw [div_eq_inv_mul]
  --> ⊢ 2 * ∑ q, (fn (u q) (v q)) X ≤ ∑ q, TB (u q) (u q) + (2 * π)⁻¹ * W
  refine ((HI.sum univ fun q _ => A q).smul 2).le (B.add (hW.smul _)) (.of_forall fun y => ?_)
  --> y : Space
  --> ⊢ 2 * ∑ i, ∫ (x : Space), ↑X (x, y) * ((u i) x * (v i) y) ≤ TB (∑ q, (v q) y • u q) (∑ q, (v q) y • u q) + (2 * π)⁻¹ * KB CK (fun x => ↑X (x, y)) fun x => ↑X (x, y)
  rw [← div_eq_inv_mul]
  --> ⊢ … ≤ … + (KB CK (fun x => ↑X (x, y)) fun x => ↑X (x, y)) / (2 * π)
  refine le_of_eq_of_le ?_ (dual_coul (hb y) _)
  --> ⊢ … = 2 * ∫ (x : Space), ↑X (x, y) * (∑ q, (v q) y • u q) x
  rw [← integral_finset_sum _ fun q _ => by simpa only [mul_assoc] using ((hb y).mul (bi (u q))).i.mul_const (v q y)]
  --> ⊢ 2 * ∫ (a : Space), ∑ i, ↑X (a, y) * ((u i) a * (v i) y) = …
  simp [mul_sum, mul_comm (v _ y)]

end Fk
end

open MeasureTheory
noncomputable section
namespace Fk
open Finset Real
open Numerics hiding nn cf erf

def tp (p q : ℕ) : GG := mkG fun z => chi p z.1 * chi q z.2
def row (p l : ℕ) : GG := ∑ i ∈ range (ll l), lc (ls l + i) • tp p (li (ls l + i))
def xf (g n : ℕ) (z : S2) : ℝ := NG (ea n) (rv (ha g 0)) z.1 * NG (ea n) (rv (ha g 0)) z.2 * NG (eg n) 0 (z.1 - z.2)
def XE (g : ℕ) : GG := ∑ n ∈ range (ne g), ec g n • mkG (xf g n)
def YL (g : ℕ) : GG := ∑ i ∈ range (ny g), row (dom g i) (yl g i)
def PO (A p : ℕ) : GG := ∑ a ∈ range 6, ox A a • row p (a + 1)
def ev (g n p : ℕ) : Space := v3 (epo g n p 0) (epo g n p 1) (epo g n p 2)
def Gs (s : ℕ) (X Y : GG) : ℝ := QB X Y + sgn s * QB X (sw Y)
lemma bGs (s) : Bil (Gs s) := ⟨fun X Y => by rw [Gs, Gs, ← QB_sw, bQB.comm X, bQB.comm (sw X)], fun _ _ _ => by simp only [Gs, bQB.addl]; ring, fun _ _ _ => by simp only [Gs, bQB.smull]; /-> ⊢ x✝² * QB x✝¹ x✝ + sgn s * (x✝² * QB x✝¹ (sw x✝)) = x✝² * (QB x✝¹ x✝ + sgn s * QB x✝¹ (sw x✝)) -/ ring⟩
def Gl (l : ℕ) : Prop := l < NL ∧ ∀ i < ll l, li (ls l + i) < nb
def Er (s : ℕ) (X Y : GG) (v a b : ℝ) : Prop := |v - Gs s X Y| ≤ a * (8e-10 * b)
lemma Er.symm {s X Y v a b} (h : Er s X Y v a b) : Er s Y X v b a := by unfold Er at *; rw [(bGs s).comm]; /-> h : |v - Gs s X Y| ≤ a * (8e-10 * b)  ⊢ |v - Gs s X Y| ≤ b * (8e-10 * a) -/ linarith
lemma Er.sum {s n Y b} {X : ℕ → GG} {v a : ℕ → ℝ} (h : ∀ i < n, Er s (X i) Y (v i) (a i) b) (c : ℕ → ℝ) :
    Er s (∑ i ∈ range n, c i • X i) Y (∑ i ∈ range n, c i * v i) (∑ i ∈ range n, |c i| * a i) b := by
  rw [Er, (bGs s).cl, sum_mul]; /-> ⊢ |∑ i ∈ range n, c i * v i - ∑ i ∈ range n, c i * Gs s (X i) Y| ≤ ∑ i ∈ range n, |c i| * a i * (8e-10 * b) -/ exact sab fun i hi => (mab _ (h i hi)).trans_eq (mul_assoc _ _ _).symm
lemma Er.sum1 {s n Y b} {X : ℕ → GG} {v a : ℕ → ℝ} (h : ∀ i < n, Er s (X i) Y (v i) (a i) b) :
    Er s (∑ i ∈ range n, X i) Y (∑ i ∈ range n, v i) (∑ i ∈ range n, a i) b := by simpa using Er.sum h fun _ => 1
lemma flat {M : Type} [AddCommMonoid M] (f : ℕ → ℕ → M) : ∑ i ∈ range (nb * 6), f (i / nb) (i % nb) = ∑ A ∈ range 6, ∑ p ∈ range nb, f A p := by
  rw [sum_blk]; /-> ⊢ ∑ a ∈ range 6, ∑ p ∈ range nb, f ((nb * a + p) / nb) ((nb * a + p) % nb) = … -/ exact sc fun A _ => sc fun p h => by rw [Nat.mul_add_div (by omega), Nat.mul_add_mod, Nat.div_eq_of_lt h, Nat.mod_eq_of_lt h, add_zero]
lemma qg_eq {s g} (hs : 0 < s) (h : 0 < g) (d) : qg s g d = nn (s + g) d * qf (ps s g) ((g / (s + g)) ^ 2 * d) := by
  rw [qg, ← ps]; congr 1; simp only [qfn, cf_eq (ps_pos hs h), qf, m1, evp]; ring

variable [FA : FA_] [FB : FB_] [FC : FC_] {p q r t g n l m : ℕ}
lemma tp_q (a : p < nb) (b : q < nb) (c : r < nb) (d : t < nb) : HI (fun z : S2 => chi p z.1 * chi r z.2 * (chi q z.1 * chi t z.2) * qq z) (ERI 1 p q r t) :=
  ((two_q (csp (bp a) q) (csp (bp c) t) (cv p q) (cv r t)).smul (ov p q * ov r t)).cg (fun z => by rw [mul_mul_mul_comm (chi p z.1), chi_mul (bp a) (bp b), chi_mul (bp c) (bp d)]; ring) rfl
lemma tp_ap (a : p < nb) (b : q < nb) (z) : (tp p q).1 z = chi p z.1 * chi q z.2 :=
  mkG_ap (f := fun z => chi p z.1 * chi q z.2) ((chi p).continuous.fst'.mul (chi q).continuous.snd') (ff_hi _ _ _ _) (tp_q a a b b) z
lemma tp_sw (a : p < nb) (b : q < nb) : sw (tp p q) = tp q p := Subtype.ext <| funext fun z => by rw [sw_ap, tp_ap a b, tp_ap b a, mul_comm]; /-> ⊢ (chi q) (Prod.swap z).2 * (chi p) (Prod.swap z).1 = (chi q) z.1 * (chi p) z.2 -/ rfl
lemma tp_fn (a : p < nb) (b : q < nb) (f h) : fn f h (tp p q) = zf f p * zf h q := ((ff_hi f h (chi p) (chi q)).cg (fun z => by rw [tp_ap a b, mul_comm]) rfl).2
lemma row_fn (a : p < nb) (b : Gl l) (f h) : fn f h (row p l) = zf f p * SB h (lv l) := by
  rw [row, map_sum, lv, cmb, bSB.cr, mul_sum]; /-> ⊢ ∑ x ∈ range (ll l), (fn f h) (lc (ls l + x) • tp p (li (ls l + x))) = ∑ i ∈ range (ll l), zf f p * (lc (ls l + i) * SB h (chi (li (ls l + i)))) -/ exact sc fun i hi => by rw [map_smul, tp_fn a (b.2 i hi), smul_eq_mul, zf.eq_1 h]; /-> i : ℕ;  hi : i < ll l  ⊢ lc (ls l + i) * (zf f p * SB h (chi (li (ls l + i)))) = zf f p * (lc (ls l + i) * SB h (chi (li (ls l + i)))) -/ ring
lemma GL_o {a} (h : a < 6) : Gl (a + 1) := ⟨by have := FB.wl.2.1; omega, FB.ol a h⟩
lemma domb (h : g < 21) {i} (k : i < nd g) : dom g i < nb := (FC.dom g h).2.1 i k
lemma GL_y (h : g < 21) {i} (k : i < ny g) : dom g i < nb ∧ Gl (yl g i) :=
  let ⟨a, _, _, b⟩ := FC.dom g h
  ⟨domb h (by omega), (b i k).1, fun j hj => ((b i k).2 j hj).2 ▸ domb h ((b i k).2 j hj).1⟩
lemma eap (h : g < 21) (k : n < ne g) : 0 < ea n ∧ 0 < eg n := (FC.dom g h).2.2.1 n k
lemma esp (h : g < 21) (k : n < ne g) (a : p < nb) : 0 < es n p := ps_pos (eap h k).1 (sgp (bp a))
lemma e_mul (h : g < 21) (k : n < ne g) (a : p < nb) (x) : NG (ea n) (rv (ha g 0)) x * chi p x = ew g n p * NG (es n p) (ev g n p) x := by
  rw [chi_ap (bp a), mul_left_comm, NG_mul (eap h k).1 (sgp (bp a)), ← mul_assoc, rv, pv, v3_d]
  --> ⊢ nu p * nn (ea n + Numerics.sg p) (n3 (RR (ha g 0) 0 - po p 0) (RR (ha g 0) 1 - po p 1) (RR (ha g 0) 2 - po p 2)) * NG (ps (ea n) (Numerics.sg p)) (pc (ea n) (Numerics.sg p) (v3 (RR (ha g 0) 0) (RR (ha g 0) 1) (RR (ha g 0) 2)) (v3 (po p 0) (po p 1) (po p 2))) x = ew g n p * NG (es n p) (ev g n p) x
  congr 2; /-> ⊢ pc (ea n) (Numerics.sg p) … (v3 (po p 0) (po p 1) (po p 2)) = ev g n p -/ apply ext3 <;> simp [pc, ev, epo] <;> ring
lemma xf_mul (h : g < 21) (k : n < ne g) (a : p < nb) (b : q < nb) (z) : xf g n z * (chi p z.1 * chi q z.2) =
    ew g n p * ew g n q * (NG (es n p) (ev g n p) z.1 * NG (es n q) (ev g n q) z.2 * NG (eg n) 0 (z.1 - z.2)) := by
  rw [xf, mul_right_comm, mul_mul_mul_comm, e_mul h k a, e_mul h k b]; /-> ⊢ ew g n p * NG (es n p) (ev g n p) z.1 * (ew g n q * NG (es n q) (ev g n q) z.2) * NG (eg n) 0 (z.1 - z.2) = … -/ ring
lemma xf_xf {j} (h : g < 21) (k : n < ne g) (h' : j < 21) (k' : m < ne j) : (∃ u, HI (fun z => xf g n z * xf j m z) u) ∧ HI (fun z => xf g n z * xf j m z * qq z)
    (nn (ea n + ea m) (‖rv (ha g 0) - rv (ha j 0)‖ ^ 2) ^ 2 * nn (eg n + eg m) 0 * qg (2 * ps (ea n) (ea m)) (ps (eg n) (eg m)) 0) := by
  obtain ⟨a, b⟩ := eap h k; obtain ⟨c, d⟩ := eap h' k'
  --> a : 0 < ea n;  b : 0 < eg n;  c : 0 < ea m;  d : 0 < eg m
  have s := ps_pos a c
  --> s : 0 < ps (ea n) (ea m)
  obtain ⟨P, e⟩ : ∃ P, ∀ z, xf g n z * xf j m z = nn (ea n + ea m) (‖rv (ha g 0) - rv (ha j 0)‖ ^ 2) ^ 2 * nn (eg n + eg m) 0 * (NG (ps (ea n) (ea m)) P z.1 * NG (ps (ea n) (ea m)) P z.2 * NG (ps (eg n) (eg m)) 0 (z.1 - z.2)) :=
    ⟨pc (ea n) (ea m) (rv (ha g 0)) (rv (ha j 0)), fun z => by rw [xf, xf, mul_mul_mul_comm, mul_mul_mul_comm (NG _ _ z.1), NG_mul a c, NG_mul a c, NG_mul b d, show pc (eg n) (eg m) 0 0 = 0 by simp [pc], show ‖(0 - 0 : Space)‖ ^ 2 = 0 by simp]; /-> z : S2  ⊢ (long) -/ ring⟩
  exact ⟨⟨_, ((two_g s s (ps_pos b d) P P).smul _).cg e rfl⟩, ((two_gq s s (ps_pos b d) P P).smul (nn (ea n + ea m) (‖rv (ha g 0) - rv (ha j 0)‖ ^ 2) ^ 2 * nn (eg n + eg m) 0)).cg (fun z => by rw [e]; /-> z : S2  ⊢ … * (NG (ps (ea n) (ea m)) P z.1 * NG (ps (ea n) (ea m)) P z.2 * NG (ps (eg n) (eg m)) 0 (z.1 - z.2)) * qq z = nn (ea n + ea m) (‖rv (ha g 0) - rv (ha j 0)‖ ^ 2) ^ 2 * nn (eg n + eg m) 0 * (NG (ps (ea n) (ea m)) P z.1 * NG (ps (ea n) (ea m)) P z.2 * (NG (ps (eg n) (eg m)) 0 (z.1 - z.2) * qq z)) -/ ring)
    (by rw [two_mul, qg_eq (add_pos s s) (ps_pos b d)]; simp)⟩
lemma xf_ap (h : g < 21) (k : n < ne g) (z) : (mkG (xf g n)).1 z = xf g n z :=
  mkG_ap (by unfold xf; fun_prop) (xf_xf h k h k).1.choose_spec (xf_xf h k h k).2 z
lemma XE_sw (h : g < 21) : sw (XE g) = XE g := by
  rw [XE, map_sum]; refine sc fun n k => ?_
  --> n : ℕ;  k : n < ne g  ⊢ sw (ec g n • mkG (xf g n)) = ec g n • mkG (xf g n)
  rw [map_smul]; congr 1; refine Subtype.ext (funext fun z => ?_)
  --> z : S2  ⊢ ↑(sw (mkG (xf g n))) z = ↑(mkG (xf g n)) z
  simp only [sw_ap, xf_ap h k, xf, Prod.fst_swap, Prod.snd_swap, NG_sub, NG_comm _ z.2]; /-> ⊢ NG (ea n) (rv (ha g 0)) z.2 * NG (ea n) (rv (ha g 0)) z.1 * NG (eg n) z.1 z.2 = NG (ea n) (rv (ha g 0)) z.1 * NG (ea n) (rv (ha g 0)) z.2 * NG (eg n) z.1 z.2 -/ ring
lemma XE_row (h : g < 21) (a : p < nb) (b : Gl l) : QB (row p l) (XE g) = eqr g p l := by
  rw [XE, bQB.cr]; refine sc fun n k => congrArg _ ?_
  --> n : ℕ;  k : n < ne g
  --> ⊢ QB (row p l) (mkG (xf g n)) = ∑ i ∈ range (ll l), lc (ls l + i) * (ew g n p * ew g n (li (ls l + i)) * qg (es n p + es n (li (ls l + i))) (eg n) (edd g n p (li (ls l + i))))
  rw [row, bQB.cl]; refine sc fun i hi => congrArg _ ?_
  --> i : ℕ;  hi : i < ll l
  --> ⊢ QB (tp p (li (ls l + i))) (mkG (xf g n)) = ew g n p * ew g n (li (ls l + i)) * …
  have c := b.2 i hi
  --> c : li (ls l + i) < nb
  generalize li (ls l + i) = q at *
  --> q : ℕ;  c : q < nb
  --> ⊢ QB (tp p q) (mkG (xf g n)) = ew g n p * ew g n q * qg (es n p + es n q) (eg n) (edd g n p q)
  exact (((two_gq (esp h k a) (esp h k c) (eap h k).2 (ev g n p) (ev g n q)).smul (ew g n p * ew g n q)).cg (fun z => by rw [tp_ap a c, xf_ap h k, mul_comm _ (xf _ _ _), xf_mul h k a c]; /-> z : S2  ⊢ ew g n p * ew g n q * (NG (es n p) (ev g n p) z.1 * NG (es n q) (ev g n q) z.2 * NG (eg n) 0 (z.1 - z.2)) * qq z = ew g n p * ew g n q * (NG (es n p) (ev g n p) z.1 * NG (es n q) (ev g n q) z.2 * (NG (eg n) 0 (z.1 - z.2) * qq z)) -/ ring)
    (by rw [qg_eq (add_pos (esp h k a) (esp h k c)) (eap h k).2, ev, ev, v3_d]; rfl)).2
lemma XE_XE {j} (h : g < 21) (h' : j < 21) : QB (XE g) (XE j) = eqq g j := by
  rw [XE, bQB.cl]; refine sc fun n k => congrArg _ ?_
  --> n : ℕ;  k : n < ne g
  --> ⊢ QB (mkG (xf g n)) (XE j) = ∑ m ∈ range (ne j), ec j m * (Numerics.nn (ea n + ea m) (n3 (RR (ha g 0) 0 - RR (ha j 0) 0) (RR (ha g 0) 1 - RR (ha j 0) 1) (RR (ha g 0) 2 - RR (ha j 0) 2)) ^ 2 * Numerics.nn (eg n + eg m) 0 * qg (2 * (ea n * ea m / (ea n + ea m))) (eg n * eg m / (eg n + eg m)) 0)
  rw [XE, bQB.cr]; refine sc fun m k' => congrArg _ ?_
  --> m : ℕ;  k' : m < ne j  ⊢ QB (mkG (xf g n)) (mkG (xf j m)) = … * …
  exact ((xf_xf h k h' k').2.cg (fun z => by rw [xf_ap h k, xf_ap h' k']) (by rw [rv, rv, v3_d]; rfl)).2
lemma lu_eq (h : Gl l) : lu l = ∑ i ∈ range (ll l), |lc (ls l + i)| * up (li (ls l + i)) := sc fun i hi => by rw [min_eq_left (by have := h.2 i hi; /-> this : li (ls l + i) < nb  ⊢ li (ls l + i) ≤ nb - 1 -/ omega)]
lemma pot_u (a : p < nb) (b : q < nb) (c : r < nb) (h : Gl l) : |pot 1 p q r l - ∑ i ∈ range (ll l), lc (ls l + i) * ERI 1 p q r (li (ls l + i))| ≤ 4e-10 * (up p * up q) * (up r * lu l) := by
  refine (pot_e 1 a (bq b) c h.1).trans ?_
  --> ⊢ ee 1 * (wm 1 p q + zz 1) * ∑ i ∈ range (ll l), |lc (ls l + i)| * (wm 1 r (li (ls l + i)) + zz 1) ≤ …
  simp only [ee, zz, wm, one_ne_zero, if_false, lu_eq h]
  --> ⊢ 4e-10 * (wg p q + 0.85 * ov p q + 1 / 2) * ∑ x ∈ range (ll l), |lc (ls l + x)| * (wg r (li (ls l + x)) + 0.85 * ov r (li (ls l + x)) + 1 / 2) ≤ 4e-10 * (up p * up q) * (up r * ∑ i ∈ range (ll l), |lc (ls l + i)| * up (li (ls l + i)))
  refine mul_le_mul (by linarith [FA.uq p a q b]) ?_ (sum_nonneg fun i _ => by have := wgp (bp c) (li (ls l + i)); have := ovp (bp c) (li (ls l + i)); positivity) (by unfold up; /-> ⊢ 0 ≤ 4e-10 * (√(1.501 + 1.001 * √√(2 / Numerics.sg p) ^ 3) * √(1.501 + 1.001 * √√(2 / Numerics.sg q) ^ 3)) -/ positivity)
  --> ⊢ ∑ x ∈ range (ll l), |lc (ls l + x)| * (wg r (li (ls l + x)) + 0.85 * ov r (li (ls l + x)) + 1 / 2) ≤ up r * ∑ i ∈ range (ll l), |lc (ls l + i)| * up (li (ls l + i))
  rw [mul_sum]; /-> ⊢ … ≤ ∑ i ∈ range (ll l), up r * (|lc (ls l + i)| * up (li (ls l + i))) -/ exact sle fun i hi => by linarith [mul_le_mul_of_nonneg_left (FA.uq r c _ (h.2 i hi)) (abs_nonneg (lc (ls l + i)))]
lemma er_two (a : p < nb) (b : Gl l) (c : q < nb) (d : Gl m) : |qd p l q m - QB (row p l) (row q m)| ≤ lu l * (4e-10 * up p * up q * lu m) ∧
    |qx p l q m - QB (row p l) (sw (row q m))| ≤ lu l * (4e-10 * up p * up q * lu m) := by
  rw [row.eq_1 p, bQB.cl, bQB.cl, lu_eq b, sum_mul]; simp only [mul_assoc |lc _|]
  --> ⊢ |qd p l q m - ∑ i ∈ range (ll l), lc (ls l + i) * QB (tp p (li (ls l + i))) (row q m)| ≤ ∑ x ∈ range (ll l), |lc (ls l + x)| * (up (li (ls l + x)) * (4e-10 * up p * up q * lu m)) ∧ |qx p l q m - ∑ i ∈ range (ll l), lc (ls l + i) * QB (tp p (li (ls l + i))) (sw (row q m))| ≤ ∑ x ∈ range (ll l), |lc (ls l + x)| * (up (li (ls l + x)) * (4e-10 * up p * up q * lu m))
  constructor <;> refine sab fun i hi => mab _ ?_ <;> have e := b.2 i hi <;> generalize li (ls l + i) = r at *
  --> i : ℕ;  hi : i < ll l;  r : ℕ;  e : r < nb
  --> ⊢ |pot 1 p q r m - QB (tp p r) (row q m)| ≤ up r * (4e-10 * up p * up q * lu m)
  · rw [row, bQB.cr, sc fun j hj => congrArg _ (show QB _ _ = _ from ((tp_q a c e (d.2 j hj)).cg (fun z => by rw [tp_ap a e, tp_ap c (d.2 j hj)]) rfl).2)]
    --> ⊢ |pot 1 p q r m - ∑ i ∈ range (ll m), lc (ls m + i) * ERI 1 p q r (li (ls m + i))| ≤ up r * (4e-10 * up p * up q * lu m)
    exact (pot_u a c e d).trans_eq (by ring)
  --> i : ℕ;  hi : i < ll l;  r : ℕ;  e : r < nb
  --> ⊢ |pot 1 q r p m - QB (tp p r) (sw (row q m))| ≤ up r * (4e-10 * up p * up q * lu m)
  · rw [← QB_sw, tp_sw a e, row, bQB.cr, sc fun j hj => congrArg _ (show QB _ _ = _ from ((tp_q c e a (d.2 j hj)).cg (fun z => by rw [tp_ap e a, tp_ap c (d.2 j hj)]; ring) rfl).2)]
    --> ⊢ |pot 1 q r p m - ∑ i ∈ range (ll m), lc (ls m + i) * ERI 1 q r p (li (ls m + i))| ≤ up r * (4e-10 * up p * up q * lu m)
    exact (pot_u c e a d).trans_eq (by ring)
lemma er_row (s) (a : p < nb) (b : Gl l) (c : q < nb) (d : Gl m) : Er s (row p l) (row q m) (qd p l q m + sgn s * qx p l q m) (up p * lu l) (up q * lu m) ∧
    Er s (row p l) (row q m) (qd p m q l + sgn s * qx p l q m) (up p * lu l) (up q * lu m) := by
  obtain ⟨A, B⟩ := er_two a b c d; have C := (er_two a d c b).1
  --> A : |qd p l q m - QB (row p l) (row q m)| ≤ lu l * (4e-10 * up p * up q * lu m)
  --> B : |qx p l q m - QB (row p l) (sw (row q m))| ≤ lu l * (4e-10 * up p * up q * lu m)
  --> C : |qd p m q l - QB (row p m) (row q l)| ≤ lu m * (4e-10 * up p * up q * lu l)
  rw [show QB (row p m) (row q l) = QB (row p l) (row q m) by
    simp only [row, bQB.cl]; simp only [bQB.cr, mul_sum]; rw [sum_comm]; refine sc fun i hi => sc fun j hj => ?_
    --> i : ℕ;  hi : i < ll l;  j : ℕ;  hj : j < ll m
    --> ⊢ lc (ls m + j) * (lc (ls l + i) * QB (tp p (li (ls m + j))) (tp q (li (ls l + i)))) = lc (ls l + i) * (lc (ls m + j) * QB (tp p (li (ls l + i))) (tp q (li (ls m + j))))
    rw [mul_left_comm]; simp only [QB, tp_ap a (b.2 i hi), tp_ap a (d.2 j hj), tp_ap c (b.2 i hi), tp_ap c (d.2 j hj)]; congr 3; ext; ring] at C
  --> C : |qd p m q l - QB (row p l) (row q m)| ≤ lu m * (4e-10 * up p * up q * lu l)
  simp only [Er, Gs, abs_le, sgn] at A B C ⊢; split_ifs <;> refine ⟨⟨?_, ?_⟩, ?_, ?_⟩ <;> linarith only [A.1, A.2, B.1, B.2, C.1, C.2]
lemma er_yl (s) (a : p < nb) (b : Gl l) (h : g < 21) : Er s (row p l) (YL g + XE g)
    (∑ i ∈ range (ny g), qd p l (dom g i) (yl g i) + sgn s * ∑ i ∈ range (ny g), qx p l (dom g i) (yl g i) + (1 + sgn s) * eqr g p l) (up p * lu l) (Vy g) := by
  refine le_of_eq_of_le ?_ (Er.sum1 fun i hi => (er_row s a b (GL_y h hi).1 (GL_y h hi).2).1.symm).symm
  --> ⊢ |… + (1 + sgn s) * eqr g p l - Gs s (row p l) (YL g + XE g)| = |∑ i ∈ range (ny g), (qd p l (dom g i) (yl g i) + sgn s * qx p l (dom g i) (yl g i)) - Gs s (row p l) (∑ i ∈ range (ny g), row (dom g i) (yl g i))|
  rw [(bGs s).addr, Gs.eq_1 _ _ (XE g), XE_sw h, XE_row h a b, sum_add_distrib, mul_sum, YL]; congr 1; /-> ⊢ … + ∑ i ∈ range (ny g), sgn s * qx p l (dom g i) (yl g i) + (1 + sgn s) * eqr g p l - (… + (eqr g p l + sgn s * eqr g p l)) = ∑ x ∈ range (ny g), qd p l (dom g x) (yl g x) + ∑ x ∈ range (ny g), sgn s * qx p l (dom g x) (yl g x) - Gs s (row p l) (∑ i ∈ range (ny g), row (dom g i) (yl g i)) -/ ring
lemma er_yy (s) {j} (k : j < 21) (h : g < 21) (l : g ≤ j) : Er s (YL j + XE j) (YL g + XE g) (YY s j g) (Vy j) (Vy g) := by
  refine le_of_eq_of_le ?_ (Er.sum1 fun i hi => er_yl s (GL_y k hi).1 (GL_y k hi).2 h)
  --> ⊢ |YY s j g - Gs s (YL j + XE j) (YL g + XE g)| = |∑ i ∈ range (ny j), (∑ i_1 ∈ range (ny g), qd (dom j i) (yl j i) (dom g i_1) (yl g i_1) + sgn s * ∑ i_1 ∈ range (ny g), qx (dom j i) (yl j i) (dom g i_1) (yl g i_1) + (1 + sgn s) * eqr g (dom j i) (yl j i)) - Gs s (∑ i ∈ range (ny j), row (dom j i) (yl j i)) (YL g + XE g)|
  have e : QB (YL g) (XE j) = Ye g j := by rw [YL, bQB.suml]; /-> ⊢ ∑ i ∈ range (ny g), QB (row (dom g i) (yl g i)) (XE j) = Ye g j -/ exact sc fun i hi => XE_row k (GL_y h hi).1 (GL_y h hi).2
  rw [(bGs s).addl, Gs.eq_1 _ (XE j), ← QB_sw, XE_sw k, bQB.addr, XE_XE k h, bQB.comm, e, sum_add_distrib, ← mul_sum, ← YL, ← Ye, YY, sc fun i hi => by rw [Yd, Yx, if_pos ⟨hi, l⟩, if_pos ⟨hi, l⟩]]; congr 1; ring
lemma er_oo (s A B) (a : p < nb) (l : q ≤ p) : Er s (PO A p) (PO B q) (Gq2 s p q A B) (Vo A p) (Vo B q) := by
  refine (Er.sum (fun b hb => Er.symm ?_) _).symm
  --> b : ℕ;  hb : b < 6  ⊢ Er s (PO A p) (row q (b + 1)) (Gq1 s p q A b) (Vo A p) (up q * lu (b + 1))
  rw [Gq1, if_pos l]
  --> ⊢ Er s (PO A p) (row q (b + 1)) (∑ a ∈ range 6, ox A a * (Jq p q (min a b) (max a b) + sgn s * Kq p q a b)) (Vo A p) (up q * lu (b + 1))
  refine Er.sum (fun c hc => ?_) _
  --> c : ℕ;  hc : c < 6
  --> ⊢ Er s (row p (c + 1)) (row q (b + 1)) (Jq p q (min c b) (max c b) + sgn s * Kq p q c b) (up p * lu (c + 1)) (up q * lu (b + 1))
  rw [Jq, Kq, if_pos l, if_pos ⟨l, min_le_max⟩]
  --> ⊢ Er s (row p (c + 1)) (row q (b + 1)) (qd p (min c b + 1) q (max c b + 1) + sgn s * qx p (c + 1) q (b + 1)) (up p * lu (c + 1)) (up q * lu (b + 1))
  have := er_row s a (GL_o hc) (l.trans_lt a) (GL_o hb)
  --> this : Er s (row p (c + 1)) (row q (b + 1)) (qd p (c + 1) q (b + 1) + sgn s * qx p (c + 1) q (b + 1)) (up p * lu (c + 1)) (up q * lu (b + 1)) ∧ Er s (row p (c + 1)) (row q (b + 1)) (qd p (b + 1) q (c + 1) + sgn s * qx p (c + 1) q (b + 1)) (up p * lu (c + 1)) (up q * lu (b + 1))
  rcases le_total c b with h | h
  --> h : c ≤ b
  · rw [max_eq_right h, min_eq_left h]; /-> ⊢ Er s (row p (c + 1)) (row q (b + 1)) (qd p (c + 1) q (b + 1) + sgn s * qx p (c + 1) q (b + 1)) (up p * lu (c + 1)) (up q * lu (b + 1)) -/ exact this.1
  --> h : b ≤ c
  · rw [max_eq_left h, min_eq_right h]; /-> ⊢ Er s (row p (c + 1)) (row q (b + 1)) (qd p (b + 1) q (c + 1) + sgn s * qx p (c + 1) q (b + 1)) (up p * lu (c + 1)) (up q * lu (b + 1)) -/ exact this.2

def WV (α : ℕ → ℝ) (ζ : ℕ → ℕ → ℝ) : GG := ∑ g ∈ range 21, α g • (YL g + XE g) + ∑ A ∈ range 6, ∑ p ∈ range nb, ζ A p • PO A p
theorem two_blk {s} (hs : s < 2) (α : ℕ → ℝ) (w ζ : ℕ → ℕ → ℝ) (hζ : ∀ A, ζ A = fun p => w A p + 1 * ∑ g ∈ range 21, α g * ys s g A p) : Gs s (WV α ζ) (WV α ζ) ≤
    QF 21 (Zd 0) α α + sgn s * QF 21 (Zd 1) α α + ∑ A ∈ range 6, (2 * (dot nb (w A) fun p => ∑ g ∈ range 21, α g * us s g A p) + QF nb (Nm A) (w A) (w A)) := by
  have md : ∀ {i}, i < nb * 6 → i % nb < nb := fun h => Nat.mod_lt _ (by omega)
  have E1 := (abs_le.1 (Er.sum (s := s) (n := nb * 6) (fun i hi => (Er.sum (n := nb * 6) (X := fun j => PO (j / nb) (j % nb)) (Y := PO (i / nb) (i % nb)) (a := fun j => Vo (j / nb) (j % nb)) (b := Vo (i / nb) (i % nb))
    (v := fun j => if j % nb ≤ i % nb then Gq2 s (i % nb) (j % nb) (i / nb) (j / nb) else Gq2 s (j % nb) (i % nb) (j / nb) (i / nb))
    (fun j hj => by split_ifs with h; exacts [(er_oo s _ _ (md hi) h).symm, er_oo s _ _ (md hj) (by omega)]) fun i => ζ (i / nb) (i % nb)).symm) fun i => ζ (i / nb) (i % nb))).1
  have E2 := (abs_le.1 (Er.sum (n := nb * 6) (fun i hi => (Er.sum (n := 21) (fun g hg => Er.symm (show Er s (PO (i / nb) (i % nb)) _ (∑ a ∈ range 6, ox (i / nb) a * (Xd (i % nb) a g + sgn s * Xx (i % nb) a g + (1 + sgn s) * Xe (i % nb) a g)) (Vo (i / nb) (i % nb)) _ from
    Er.sum (fun a h => er_yl s (md hi) (GL_o h) hg) _)) α).symm) fun i => ζ (i / nb) (i % nb))).1
  --> E2 : -((∑ i ∈ range (nb * 6), |ζ (i / nb) (i % nb)| * Vo (i / nb) (i % nb)) * (8e-10 * ∑ i ∈ range 21, |α i| * Vy i)) ≤ ∑ i ∈ range (nb * 6), ζ (i / nb) (i % nb) * ∑ i_1 ∈ range 21, α i_1 * ∑ a ∈ range 6, ox (i / nb) a * (Xd (i % nb) a i_1 + sgn s * Xx (i % nb) a i_1 + (1 + sgn s) * Xe (i % nb) a i_1) - Gs s (∑ i ∈ range (nb * 6), ζ (i / nb) (i % nb) • PO (i / nb) (i % nb)) (∑ i ∈ range 21, α i • (YL i + XE i))
  have E3 := (abs_le.1 (Er.sum (s := s) (n := 21) (fun g hg => (Er.sum (n := 21) (X := fun j => YL j + XE j) (Y := YL g + XE g) (a := Vy) (b := Vy g) (v := fun j => YY s (max g j) (min g j)) (fun j hj => by
    --> g : ℕ;  hg : g < 21;  j : ℕ;  hj : j < 21
    --> ⊢ Er s (YL j + XE j) (YL g + XE g) (YY s (max g j) (min g j)) (Vy j) (Vy g)
    rcases le_total g j with h | h
    --> h : g ≤ j
    · rw [max_eq_right h, min_eq_left h]; /-> ⊢ Er s (YL j + XE j) (YL g + XE g) (YY s j g) (Vy j) (Vy g) -/ exact er_yy s hj hg h
    --> h : j ≤ g
    · rw [max_eq_left h, min_eq_right h]; exact (er_yy s hg hj h).symm) α).symm) α)).1
  --> E3 : -((∑ i ∈ range 21, |α i| * Vy i) * (8e-10 * ∑ i ∈ range 21, |α i| * Vy i)) ≤ ∑ i ∈ range 21, α i * ∑ i_1 ∈ range 21, α i_1 * YY s (max i i_1) (min i i_1) - Gs s (∑ i ∈ range 21, α i • (YL i + XE i)) (∑ i ∈ range 21, α i • (YL i + XE i))
  rw [flat fun A p => ζ A p • PO A p] at E1 E2
  --> E2 : … ≤ … - Gs s (∑ A ∈ range 6, ∑ p ∈ range nb, ζ A p • PO A p) …
  have C1 := sq_sum_le_card_mul_sum_sq (s := range (nb * 6)) (f := fun i => |ζ (i / nb) (i % nb)| * Vo (i / nb) (i % nb))
  --> C1 : (∑ i ∈ range (nb * 6), |ζ (i / nb) (i % nb)| * Vo (i / nb) (i % nb)) ^ 2 ≤ ↑(#(range (nb * 6))) * ∑ i ∈ range (nb * 6), (|ζ (i / nb) (i % nb)| * Vo (i / nb) (i % nb)) ^ 2
  have V0 : ∀ g, 0 ≤ Vy g := fun g => by unfold Vy lu up; /-> g : ℕ  ⊢ 0 ≤ ∑ i ∈ range (ny g), √(1.501 + 1.001 * √√(2 / Numerics.sg (dom g i)) ^ 3) * ∑ i_1 ∈ range (ll (yl g i)), |lc (ls (yl g i) + i_1)| * √(1.501 + 1.001 * √√(2 / Numerics.sg (min (li (ls (yl g i) + i_1)) (nb - 1))) ^ 3) -/ positivity
  have C2 := sum_sq_le_sum_mul_sum_of_sq_le_mul (range 21) (r := fun g => |α g| * Vy g) (f := Vy) (g := fun g => α g ^ 2 * Vy g) (fun g _ => V0 g) (fun g _ => mul_nonneg (sq_nonneg _) (V0 g)) fun g _ => by rw [mul_pow, sq_abs]; /-> g : ℕ;  x✝ : g ∈ range 21  ⊢ α g ^ 2 * Vy g ^ 2 ≤ Vy g * (α g ^ 2 * Vy g) -/ linarith
  --> C2 : (∑ i ∈ range 21, |α i| * Vy i) ^ 2 ≤ (∑ i ∈ range 21, Vy i) * ∑ i ∈ range 21, α i ^ 2 * Vy i
  simp only [mul_pow, sq_abs, card_range, Nat.cast_mul, Nat.cast_ofNat] at C1
  --> C1 : … ≤ ↑nb * 6 * ∑ x ∈ range (nb * 6), ζ (x / nb) (x % nb) ^ 2 * Vo (x / nb) (x % nb) ^ 2
  rw [flat fun A p => ζ A p ^ 2 * Vo A p ^ 2] at C1; rw [← Vys] at C2
  --> C2 : (∑ i ∈ range 21, |α i| * Vy i) ^ 2 ≤ Vys * ∑ i ∈ range 21, α i ^ 2 * Vy i
  --> C1 : … ≤ ↑nb * 6 * ∑ A ∈ range 6, ∑ p ∈ range nb, ζ A p ^ 2 * Vo A p ^ 2
  have Q := psd_blk (FC.two s hs) (fun i => ζ (i / nb) (i % nb)) α
  rw [QF_cg (B := fun i j => Qoo s (i / nb) (i % nb) (j / nb) (j % nb)) fun p h q k => by rw [if_pos h, if_pos k], QF_cg (n := 21) (B := Qyy s) fun p h q k => by simp,
    sc (n := nb * 6) fun i hi => sc (g := fun g => ζ (i / nb) (i % nb) * (α g * Qoy s (i / nb) (i % nb) g)) fun g _ => by simp [hi]; ring] at Q
  --> Q : 0 ≤ (QF (nb * 6) (fun i j => Qoo s (i / nb) (i % nb) (j / nb) (j % nb)) (fun i => ζ (i / nb) (i % nb)) fun i => ζ (i / nb) (i % nb)) + ∑ i ∈ range (nb * 6), ∑ i_1 ∈ range 21, ζ (i / nb) (i % nb) * (α i_1 * Qoy s (i / nb) (i % nb) i_1) + QF 21 (Qyy s) α α
  unfold Qyy at Q
  --> Q : 0 ≤ … + QF 21 (fun g h => Zd 0 g h + sgn s * Zd 1 g h + ∑ A ∈ range 6, ∑ p ∈ range nb, ys s g A p * (nys s h A p - 2 * us s h A p) - YY s (max g h) (min g h) - 32e-10 / 3 * Vys * Vy g * kd g h) α α
  simp only [Qoo, Qoy, QF_sub, QF_add, QF_mul (sgn s), mul_left_comm _ (2:ℝ), ← mul_sum] at Q
  simp only [mul_sub (α _), mul_sub (ζ _ _), sum_sub_distrib] at Q
  have a1 : QF (nb * 6) (fun i j => if i / nb = j / nb then Nm (i / nb) (i % nb) (j % nb) - 0.0000000192 * nb * Vo (i / nb) (i % nb) ^ 2 * kd (i % nb) (j % nb) else 0) (fun i => ζ (i / nb) (i % nb)) (fun i => ζ (i / nb) (i % nb)) =
      ∑ A ∈ range 6, QF nb (Nm A) (ζ A) (ζ A) - 0.0000000192 * nb * ∑ A ∈ range 6, ∑ p ∈ range nb, ζ A p ^ 2 * Vo A p ^ 2 := by
    rw [QF, flat fun A p => ∑ j ∈ range (nb * 6), ζ A p * (if A = j / nb then Nm A p (j % nb) - 0.0000000192 * nb * Vo A p ^ 2 * kd p (j % nb) else 0) * ζ (j / nb) (j % nb)]
    --> ⊢ ∑ A ∈ range 6, ∑ p ∈ range nb, ∑ j ∈ range (nb * 6), (ζ A p * if A = j / nb then Nm A p (j % nb) - 192e-10 * ↑nb * Vo A p ^ 2 * kd p (j % nb) else 0) * ζ (j / nb) (j % nb) = …
    simp only [QF, mul_sum, ← sum_sub_distrib]; refine sc fun A hA => sc fun p hp => ?_
    --> A : ℕ;  hA : A < 6;  p : ℕ;  hp : p < nb
    --> ⊢ … = ∑ j ∈ range nb, ζ A p * Nm A p j * ζ A j - 192e-10 * ↑nb * (ζ A p ^ 2 * Vo A p ^ 2)
    rw [flat fun B q => ζ A p * (if A = B then Nm A p q - 0.0000000192 * nb * Vo A p ^ 2 * kd p q else 0) * ζ B q]
    --> ⊢ ∑ A_1 ∈ range 6, ∑ p_1 ∈ range nb, (ζ A p * if A = A_1 then Nm A p p_1 - 192e-10 * ↑nb * Vo A p ^ 2 * kd p p_1 else 0) * ζ A_1 p_1 = …
    simp [hA, hp, kd, mul_sub, sub_mul]; /-> ⊢ ζ A p * (192e-10 * ↑nb * Vo A p ^ 2) * ζ A p = 192e-10 * ↑nb * (ζ A p ^ 2 * Vo A p ^ 2) -/ ring
  have a2 : QF 21 (fun g h => 0.0000000032 / 3 * Vys * Vy g * kd g h) α α = 0.0000000032 / 3 * Vys * ∑ g ∈ range 21, α g ^ 2 * Vy g := by unfold kd; rw [QF_kd, mul_sum]; /-> ⊢ ∑ i ∈ range 21, α i * (32e-10 / 3 * Vys * Vy i) * α i = ∑ i ∈ range 21, 32e-10 / 3 * Vys * (α i ^ 2 * Vy i) -/ sring
  rw [a1, a2, flat fun A p => ζ A p * ∑ g ∈ range 21, α g * us s g A p, flat fun A p => ζ A p * ∑ g ∈ range 21, α g * nys s g A p, QF_sum 6 fun A g h => ∑ p ∈ range nb, ys s g A p * (nys s h A p - 2 * us s h A p)] at Q
  have a3 : ∑ A ∈ range 6, (2 * (dot nb (w A) fun p => ∑ g ∈ range 21, α g * us s g A p) + QF nb (Nm A) (w A) (w A)) = ∑ A ∈ range 6, (QF nb (Nm A) (ζ A) (ζ A) + 2 * ∑ p ∈ range nb, ζ A p * ∑ g ∈ range 21, α g * us s g A p -
      2 * ∑ p ∈ range nb, ζ A p * ∑ g ∈ range 21, α g * nys s g A p + QF 21 (fun g h => ∑ p ∈ range nb, ys s g A p * (nys s h A p - 2 * us s h A p)) α α) := sc fun A _ => by
    --> A : ℕ;  x✝ : A < 6
    --> ⊢ … + QF nb (Nm A) (w A) (w A) = QF nb (Nm A) (ζ A) (ζ A) + 2 * ∑ p ∈ range nb, ζ A p * ∑ g ∈ range 21, α g * us s g A p - 2 * ∑ p ∈ range nb, ζ A p * ∑ g ∈ range 21, α g * nys s g A p + QF 21 (fun g h => ∑ p ∈ range nb, ys s g A p * (nys s h A p - 2 * us s h A p)) α α
    have e : ∀ x : ℕ → ℝ, ∑ p ∈ range nb, x p * ∑ g ∈ range 21, α g * nys s g A p = QF nb (Nm A) x fun p => ∑ g ∈ range 21, α g * ys s g A p := fun x =>
      sc fun p _ => by simp only [nys, mul_sum]; rw [sum_comm]; /-> x : ℕ → ℝ;  p : ℕ;  x✝ : p < nb  ⊢ ∑ y ∈ range nb, ∑ x_1 ∈ range 21, x p * (α x_1 * (ys s x_1 A y * Nm A p y)) = ∑ x_1 ∈ range nb, ∑ i ∈ range 21, x p * Nm A p x_1 * (α i * ys s i A x_1) -/ sring
    rw [QF_out]; simp only [dot, mul_sub, sum_sub_distrib, e, mul_left_comm _ (2:ℝ), ← mul_sum]
    --> ⊢ 2 * ∑ x ∈ range nb, w A x * ∑ g ∈ range 21, α g * us s g A x + QF nb (Nm A) (w A) (w A) = (… - 2 * QF nb (Nm A) (ζ A) fun p => ∑ g ∈ range 21, α g * ys s g A p) + ((QF nb (Nm A) (fun p => ∑ g ∈ range 21, α g * ys s g A p) fun p => ∑ g ∈ range 21, α g * ys s g A p) - 2 * ∑ i ∈ range nb, (∑ x ∈ range 21, α x * ys s x A i) * ∑ i_1 ∈ range 21, α i_1 * us s i_1 A i)
    simp only [hζ, QF_l, QF_r]; simp only [one_mul, add_mul, sum_add_distrib]
    rw [QF_comm (fun p _ q _ => by rw [Nm, Nm, max_comm, min_comm]) (fun p => ∑ g ∈ range 21, α g * ys s g A p) (w A)]; ring
  rw [a3, WV, (bGs s).addl, (bGs s).addr, (bGs s).addr, (bGs s).comm (∑ g ∈ range 21, _) (∑ A ∈ range 6, _), sum_add_distrib, sum_sub_distrib, sum_add_distrib, ← mul_sum, ← mul_sum]
  rw [QF_d (n := nb * 6), QF_d fun g j => YY s (max g j) (min g j)] at Q; simp only [dot] at Q
  linarith only [Q, E1, E2, E3, C1, C2, sq_nonneg (3 * ∑ i ∈ range (nb * 6), |ζ (i / nb) (i % nb)| * Vo (i / nb) (i % nb) - ∑ g ∈ range 21, |α g| * Vy g)]

def Mq (A : ℕ) (z : ℕ → ℝ) : ℝ := ∑ k ∈ range nb, (∑ p ∈ range (k + 1), Lm A k p * z p) ^ 2
lemma Mq_le {A} (h : A < 7) (z) : ∃ v, Mq A z ≤ 2 * dot nb v z - QF nb (Nm A) v v := lchk (N := Nm A) (L := Lm A) (fun p _ q _ => by rw [Nm, Nm, max_comm, min_comm]) (FC.lm A h) z
def YO (g d : ℕ) : GG := ∑ A ∈ range 6, ∑ p ∈ range nb, yo g d A p • PO A p
def Half (Λ : GG →ₗ[ℝ] ℝ) (a b : ℕ → ℝ) : ℝ := 2 * ∑ g ∈ range 21, (a g * Λ (YL g + XE g + YO g 0) + b g * Λ (YO g 1)) - QF 21 (Zd 0) a a - QF 21 (Zd 1) a b +
  ∑ A ∈ range 6, Mq A fun p => Λ (PO A p) - ∑ g ∈ range 21, (a g * uu g 0 A p + b g * uu g 1 A p)
theorem two_abs (Λ : GG →ₗ[ℝ] ℝ) {u : ℝ} (H : ∀ Y, 2 * Λ Y ≤ u + QB Y Y) (a b : ℕ → ℝ) : Half Λ a b + Half (Λ ∘ₗ sw) b a ≤ u := by
  have K : ∀ Λ a b, ∃ w : ℕ → ℕ → ℝ, Half Λ a b ≤ 2 * Λ (WV a fun A p => w A p + ∑ g ∈ range 21, (a g * yo g 0 A p + b g * yo g 1 A p)) - QF 21 (Zd 0) a a - QF 21 (Zd 1) a b -
      ∑ A ∈ range 6, (2 * (dot nb (w A) fun p => ∑ g ∈ range 21, (a g * uu g 0 A p + b g * uu g 1 A p)) + QF nb (Nm A) (w A) (w A)) := fun Λ a b => by
    --> H : ∀ (Y : ↥GG), 2 * Λ✝ Y ≤ u + QB Y Y
    --> ⊢ ∃ w, Half Λ a b ≤ 2 * Λ (WV a fun A p => w A p + ∑ g ∈ range 21, (a g * yo g 0 A p + b g * yo g 1 A p)) - QF 21 (Zd 0) a a - QF 21 (Zd 1) a b - ∑ A ∈ range 6, ((2 * dot nb (w A) fun p => ∑ g ∈ range 21, (a g * uu g 0 A p + b g * uu g 1 A p)) + QF nb (Nm A) (w A) (w A))
    choose! w hw using fun A (h : A < 6) => Mq_le (A := A) (by omega) fun p => Λ (PO A p) - ∑ g ∈ range 21, (a g * uu g 0 A p + b g * uu g 1 A p)
    --> w : ℕ → ℕ → ℝ
    --> hw : ∀ A < 6, (Mq A fun p => Λ (PO A p) - ∑ g ∈ range 21, (a g * uu g 0 A p + b g * uu g 1 A p)) ≤ (2 * dot nb (w A) fun p => Λ (PO A p) - ∑ g ∈ range 21, (a g * uu g 0 A p + b g * uu g 1 A p)) - QF nb (Nm A) (w A) (w A)
    refine ⟨w, ?_⟩
    --> ⊢ Half Λ a b ≤ 2 * Λ (WV a fun A p => w A p + ∑ g ∈ range 21, (a g * yo g 0 A p + b g * yo g 1 A p)) - QF 21 (Zd 0) a a - QF 21 (Zd 1) a b - ∑ A ∈ range 6, ((2 * dot nb (w A) fun p => ∑ g ∈ range 21, (a g * uu g 0 A p + b g * uu g 1 A p)) + QF nb (Nm A) (w A) (w A))
    have := sle hw
    --> this : (∑ i ∈ range 6, Mq i fun p => Λ (PO i p) - ∑ g ∈ range 21, (a g * uu g 0 i p + b g * uu g 1 i p)) ≤ ∑ i ∈ range 6, ((2 * dot nb (w i) fun p => Λ (PO i p) - ∑ g ∈ range 21, (a g * uu g 0 i p + b g * uu g 1 i p)) - QF nb (Nm i) (w i) (w i))
    rw [show WV a _ = ∑ g ∈ range 21, (a g • (YL g + XE g + YO g 0) + b g • YO g 1) + ∑ A ∈ range 6, ∑ p ∈ range nb, w A p • PO A p by
      simp only [WV, YO, add_smul, smul_add, sum_smul, smul_sum, mul_smul, sum_add_distrib, sum_comm (t := range 21)]; abel, map_add, Half]
    simp only [map_sum, map_add Λ (_ • _), map_smul, smul_eq_mul]
    simp only [dot, mul_sub, sum_sub_distrib, sum_add_distrib, ← mul_sum] at this ⊢; /-> this : (∑ x ∈ range 6, Mq x fun p => Λ (PO x p) - (∑ x_1 ∈ range 21, a x_1 * uu x_1 0 x p + ∑ x_1 ∈ range 21, b x_1 * uu x_1 1 x p)) ≤ 2 * ∑ i ∈ range 6, ∑ x ∈ range nb, w i x * Λ (PO i x) - 2 * ∑ i ∈ range 6, ∑ x ∈ range nb, w i x * (∑ x_1 ∈ range 21, a x_1 * uu x_1 0 i x + ∑ x_1 ∈ range 21, b x_1 * uu x_1 1 i x) - ∑ x ∈ range 6, QF nb (Nm x) (w x) (w x)  ⊢ (long) -/ linarith only [this]
  obtain ⟨v, hv⟩ := K Λ a b; obtain ⟨w, hw⟩ := K (Λ ∘ₗ sw) b a
  --> v : ℕ → ℕ → ℝ
  --> hv : Half Λ a b ≤ 2 * Λ (WV a fun A p => v A p + ∑ g ∈ range 21, (a g * yo g 0 A p + b g * yo g 1 A p)) - QF 21 (Zd 0) a a - QF 21 (Zd 1) a b - ∑ A ∈ range 6, ((2 * dot nb (v A) fun p => ∑ g ∈ range 21, (a g * uu g 0 A p + b g * uu g 1 A p)) + QF nb (Nm A) (v A) (v A))
  --> w : ℕ → ℕ → ℝ
  --> hw : Half (Λ ∘ₗ sw) b a ≤ 2 * (Λ ∘ₗ sw) (WV b fun A p => w A p + ∑ g ∈ range 21, (b g * yo g 0 A p + a g * yo g 1 A p)) - QF 21 (Zd 0) b b - QF 21 (Zd 1) b a - ∑ A ∈ range 6, ((2 * dot nb (w A) fun p => ∑ g ∈ range 21, (b g * uu g 0 A p + a g * uu g 1 A p)) + QF nb (Nm A) (w A) (w A))
  obtain ⟨X, hX⟩ : ∃ X, (WV a fun A p => v A p + ∑ g ∈ range 21, (a g * yo g 0 A p + b g * yo g 1 A p)) = X := ⟨_, rfl⟩
  obtain ⟨Y, hY⟩ : ∃ Y, (WV b fun A p => w A p + ∑ g ∈ range 21, (b g * yo g 0 A p + a g * yo g 1 A p)) = Y := ⟨_, rfl⟩
  have B := fun s (hs : s < 2) => two_blk hs (fun g => a g + sgn s * b g) (fun A p => v A p + sgn s * w A p) _ fun _ => rfl
  have e : ∀ s (y z : ℕ → ℝ), ∑ g ∈ range 21, (a g + sgn s * b g) * (y g + sgn s * z g) = ∑ g ∈ range 21, (a g * y g + b g * z g) + sgn s * ∑ g ∈ range 21, (b g * y g + a g * z g) := fun s y z => by
    --> s : ℕ;  y z : ℕ → ℝ
    --> ⊢ ∑ g ∈ range 21, (a g + sgn s * b g) * (y g + sgn s * z g) = ∑ g ∈ range 21, (a g * y g + b g * z g) + sgn s * ∑ g ∈ range 21, (b g * y g + a g * z g)
    rw [mul_sum, ← sum_add_distrib, sgn]; /-> ⊢ ∑ g ∈ range 21, (a g + (if s = 0 then 1 else -1) * b g) * (y g + (if s = 0 then 1 else -1) * z g) = ∑ x ∈ range 21, (a x * y x + b x * z x + (if s = 0 then 1 else -1) * (b x * y x + a x * z x)) -/ split_ifs <;> sring
  have f : ∀ s, (WV (fun g => a g + sgn s * b g) fun A p => v A p + sgn s * w A p + 1 * ∑ g ∈ range 21, (a g + sgn s * b g) * ys s g A p) = X + sgn s • Y := fun s => by
    --> s : ℕ
    --> ⊢ (WV (fun g => a g + sgn s * b g) fun A p => v A p + sgn s * w A p + 1 * ∑ g ∈ range 21, (a g + sgn s * b g) * ys s g A p) = X + sgn s • Y
    simp only [ys, e, ← hX, ← hY, WV, one_mul, add_smul, mul_smul, sum_add_distrib (M := GG), ← smul_sum]; module
  simp only [f, us, e, dot_lin, QF_l, QF_r] at B
  simp only [dot_comm nb (fun p => v _ p + _), dot_lin, Gs, map_add, map_smul, bQB.addl, bQB.addr, bQB.smull, bQB.smulr, mul_add, sum_add_distrib (s := range 6), ← mul_sum] at B
  have B0 := B 0 (by simp); have B1 := B 1 (by simp); have h := H (X + sw Y)
  --> h : 2 * Λ (X + sw Y) ≤ u + QB (X + sw Y) (X + sw Y)
  simp only [sgn, if_true, one_ne_zero, if_false] at B0 B1
  simp only [map_add, bQB.addl, bQB.addr, QB_sw, sw_sw] at h
  --> h : 2 * (Λ X + Λ (sw Y)) ≤ u + (QB X X + QB X (sw Y) + (QB Y (sw X) + QB Y Y))
  simp only [hX, hY, LinearMap.comp_apply, sum_add_distrib (s := range 6), ← mul_sum, dot_comm nb (v _), dot_comm nb (w _)] at hv hw
  --> hv : Half Λ a b ≤ 2 * Λ X - QF 21 (Zd 0) a a - QF 21 (Zd 1) a b - (2 * ∑ i ∈ range 6, dot nb (fun p => ∑ g ∈ range 21, (a g * uu g 0 i p + b g * uu g 1 i p)) (v i) + ∑ x ∈ range 6, QF nb (Nm x) (v x) (v x))
  --> hw : Half (Λ ∘ₗ sw) b a ≤ 2 * Λ (sw Y) - QF 21 (Zd 0) b b - QF 21 (Zd 1) b a - (2 * ∑ i ∈ range 6, dot nb (fun p => ∑ g ∈ range 21, (b g * uu g 0 i p + a g * uu g 1 i p)) (w i) + ∑ x ∈ range 6, QF nb (Nm x) (w x) (w x))
  linarith only [B0, B1, h, hv, hw]

end Fk
end

open MeasureTheory
noncomputable section
namespace Fk
open Finset Real
open Numerics hiding nn cf erf

lemma fn_sum {ι : Type} (s : Finset ι) (c : ι → ℝ) (F : ι → SS) (f : SS) (X : GG) : fn (∑ i ∈ s, c i • F i) f X = ∑ i ∈ s, c i * fn (F i) f X :=
  ((HI.sum s fun i _ => (fn_hi (F i) f X).smul (c i)).cg (g := fun z : S2 => X.1 z * ((∑ i ∈ s, c i • F i) z.1 * f z.2))
    (fun z => by simp only [SchwartzMap.sum_apply, SchwartzMap.smul_apply, smul_eq_mul, sum_mul, mul_sum]; sring) rfl).2
def rq (g p : ℕ) : SS := cmb (ne g) (fun n => GS (rs n p) (v3 (rp g n p 0) (rp g n p 1) (rp g n p 2))) fun n => rw g n p
def rhoF (g D : ℕ) : SS := cmb nop (rq g) (oc D)
def MT (g : ℕ) (M : ℕ → ℕ → ℝ) : GG := ∑ i ∈ range (nd g), ∑ j ∈ range (nd g), M i j • tp (dom g i) (dom g j)
def YS (g d : ℕ) : GG := lmd g d • YL g + lmd g (1 - d) • sw (YL g) + XE g + YO g d + sw (YO g (1 - d))
def DE (g d : ℕ) : GG := MT g (Dm g d) + (2⁻¹ : ℝ) • XE g
def dcm (g : ℕ) (c : ℕ → ℝ) : SS := cmb (nd g) (fun i => chi (dom g i)) c

variable [FA : FA_] [FB : FB_] [FC : FC_] [FD : FD_] {p q g d C : ℕ}
lemma zf_phi (A) (h : p < nb) : zf (phi A) p = so A p := by
  rw [zf, SB_comm, phi, cmb, bSB.cr]; /-> ⊢ ∑ i ∈ range nb, oc A i * SB (chi p) (chi i) = so A p -/ exact sc fun q k => by rw [chi_S (bp h) (bp k)]
lemma phi_cmb (A c) : SB (phi A) (cmb nb chi c) = ∑ p ∈ range nb, so A p * c p := by rw [zf_c]; /-> ⊢ dot nb (zf (phi A)) c = ∑ p ∈ range nb, so A p * c p -/ exact sc fun p h => by rw [zf_phi A h]
lemma PO_fn (A) (h : p < nb) (f k) : fn f k (PO A p) = zf f p * SB k (phi A) := by
  rw [show phi A = cmb 6 (fun a => cmb nb chi (oraw a)) (ox A) from (cmb_cmb _ _ _ _ _).symm, cmb, bSB.cr, PO, map_sum, mul_sum]
  --> ⊢ ∑ x ∈ range 6, (fn f k) (ox A x • row p (x + 1)) = ∑ i ∈ range 6, zf f p * (ox A i * SB k (cmb nb chi (oraw i)))
  exact sc fun a k => by rw [map_smul, row_fn h (GL_o k), lv_raw k, smul_eq_mul]; /-> a : ℕ;  k : a < 6  ⊢ ox A a * (zf f p * SB k✝ (lv (a + 1))) = zf f p * (ox A a * SB k✝ (lv (a + 1))) -/ ring
lemma MT_fn (h : g < 21) (M f k) : fn f k (MT g M) = QF (nd g) M (fun i => zf f (dom g i)) fun i => zf k (dom g i) := by
  simp only [MT, map_sum, map_smul]; /-> ⊢ ∑ x ∈ range (nd g), ∑ x_1 ∈ range (nd g), M x x_1 • (fn f k) (tp (dom g x) (dom g x_1)) = … -/ exact sc fun i a => sc fun j b => by rw [tp_fn (domb h a) (domb h b), smul_eq_mul]; /-> i : ℕ;  a : i < nd g;  j : ℕ;  b : j < nd g  ⊢ M i j * (zf f (dom g i) * zf k (dom g j)) = (fun i => zf f (dom g i)) i * M i j * (fun i => zf k (dom g i)) j -/ ring
lemma YL_eq (h : g < 21) : YL g = MT g (Ym0 g) := by
  obtain ⟨a, -, -, b⟩ := FC.dom g h
  --> a : ny g ≤ nd g
  --> b : ∀ i < ny g, yl g i < NL ∧ ∀ k < ll (yl g i), lj (ls (yl g i) + k) < nd g ∧ li (ls (yl g i) + k) = dom g (lj (ls (yl g i) + k))
  rw [MT, ← sum_subset (range_subset_range.2 a) fun i _ k => by simp [Ym0, mt mem_range.2 k]]
  --> ⊢ YL g = ∑ x ∈ range (ny g), ∑ j ∈ range (nd g), Ym0 g x j • tp (dom g x) (dom g j)
  refine sc fun i k => ?_
  --> i : ℕ;  k : i < ny g
  --> ⊢ row (dom g i) (yl g i) = ∑ j ∈ range (nd g), Ym0 g i j • tp (dom g i) (dom g j)
  simp only [Ym0, if_pos k, sum_smul]; rw [sum_comm]; /-> ⊢ row (dom g i) (yl g i) = ∑ y ∈ range (ll (yl g i)), ∑ x ∈ range (nd g), (if lj (ls (yl g i) + y) = x then lc (ls (yl g i) + y) else 0) • tp (dom g i) (dom g x) -/ exact sc fun j l => by simp [(b i k).2 j l]
lemma YS_fn (h : g < 21) (d f k) : fn f k (YS g d) = QF (nd g) (Ym g d) (fun i => zf f (dom g i)) (fun i => zf k (dom g i)) + fn f k (XE g) +
    ∑ A ∈ range 6, SB k (phi A) * SB f (cmb nb chi (yo g d A)) + ∑ A ∈ range 6, SB f (phi A) * SB k (cmb nb chi (yo g (1 - d) A)) := by
  have : ∀ d f k, fn f k (YO g d) = ∑ A ∈ range 6, SB k (phi A) * SB f (cmb nb chi (yo g d A)) := fun d f k => by
    --> ⊢ (fn f k) (YO g d) = ∑ A ∈ range 6, SB k (phi A) * SB f (cmb nb chi (yo g d A))
    simp only [YO, map_sum, map_smul, zf_c, dot, mul_sum]; /-> ⊢ ∑ x ∈ range 6, ∑ x_1 ∈ range nb, yo g d x x_1 • (fn f k) (PO x x_1) = ∑ x ∈ range 6, ∑ i ∈ range nb, SB k (phi x) * (zf f i * yo g d x i) -/ exact sc fun A _ => sc fun p a => by rw [PO_fn A a, smul_eq_mul]; /-> A : ℕ;  x✝ : A < 6;  p : ℕ;  a : p < nb  ⊢ yo g d A p * (zf f p * SB k (phi A)) = SB k (phi A) * (zf f p * yo g d A p) -/ ring
  unfold Ym; simp only [YS, map_add, map_smul, fn_sw, this, YL_eq h, MT_fn h, QF_add, QF_mul, smul_eq_mul]; rw [QF_tr (Ym0 g) fun i => zf k (dom g i)]
lemma dcm_eq (h : g < 21) (c : ℕ → ℝ) : (cmb nb chi fun p => ∑ i ∈ range (nd g), if dom g i = p then c i else 0) = dcm g c := by
  simp only [cmb, dcm, sum_smul]; rw [sum_comm]; /-> ⊢ ∑ y ∈ range (nd g), ∑ x ∈ range nb, (if dom g y = x then c y else 0) • chi x = ∑ x ∈ range (nd g), c x • chi (dom g x) -/ exact sc fun i k => by simp [domb h k]
lemma rsp {n} (h : g < 21) (k : n < ne g) (a : p < nb) : 0 < rs n p := ps_pos (eap h k).1 (add_pos (esp h k a) (eap h k).2)
lemma XE_fn (h : g < 21) (a : q < nb) (f) : fn f (chi q) (XE g) = SB f (rq g q) := by
  rw [XE, map_sum, rq, cmb, bSB.cr]; refine sc fun n k => ?_
  --> n : ℕ;  k : n < ne g
  --> ⊢ (fn f (chi q)) (ec g n • mkG (xf g n)) = rw g n q * SB f (GS (rs n q) (v3 (rp g n q 0) (rp g n q 1) (rp g n q 2)))
  rw [map_smul, Numerics.rw, mul_assoc, mul_assoc, smul_eq_mul]; congr 1
  --> ⊢ (fn f (chi q)) (mkG (xf g n)) = ew g n q * (Numerics.nn (ea n + (es n q + eg n)) (n3 (RR (ha g 0) 0 - epo g n q 0) (RR (ha g 0) 1 - epo g n q 1) (RR (ha g 0) 2 - epo g n q 2)) * …)
  refine (integral_prod _ (fn_hi _ _ _).1).trans ?_
  --> ⊢ ∫ (x : Space) (y : Space), ↑(mkG (xf g n)) (x, y) * (f (x, y).1 * (chi q) (x, y).2) = …
  simp only [SB, ← integral_const_mul]; congr 1; ext x
  --> x : Space  ⊢ ∫ (y : Space), ↑(mkG (xf g n)) (x, y) * (f x * (chi q) y) = ew g n q * (… * (f x * … x))
  rw [(((NG_NG (esp h k a) (eap h k).2 (ev g n q) x).smul (f x * ew g n q * NG (ea n) (rv (ha g 0)) x)).cg (fun y => by
    --> y : Space
    --> ⊢ … = f x * ew g n q * NG (ea n) (rv (ha g 0)) x * (NG (es n q) (ev g n q) y * NG (eg n) x y)
    simp only [xf_ap h k, xf, NG_sub]; linear_combination (f x * NG (ea n) (rv (ha g 0)) x * NG (eg n) x y) * e_mul h k a y) rfl).2,
    norm_sub_rev, ← NG, mul_assoc, NG_mul (eap h k).1 (add_pos (esp h k a) (eap h k).2), GS_ap (rsp h k a), rv, ev, v3_d,
    show pc _ _ _ _ = v3 (rp g n q 0) (rp g n q 1) (rp g n q 2) by apply ext3 <;> simp [pc, rp] <;> ring, ps, ← rs, nn_eq]; /-> ⊢ f x * ew g n q * (nn (ea n + (es n q + eg n)) … * NG (rs n q) … x) = ew g n q * (nn (ea n + (es n q + eg n)) (n3 (RR (ha g 0) 0 - epo g n q 0) (RR (ha g 0) 1 - epo g n q 1) (RR (ha g 0) 2 - epo g n q 2)) * (f x * NG (rs n q) (v3 (rp g n q 0) (rp g n q 1) (rp g n q 2)) x)) -/ ring
lemma XE_phi (h : g < 21) (a : C < 6) (f) : fn f (phi C) (XE g) = SB f (rhoF g C) := by
  rw [← fn_sw, phi, cmb, fn_sum, rhoF, cmb, bSB.cr, ← sum_subset (range_subset_range.2 FD.nop.1) fun i l k => by
    --> i : ℕ;  l : i ∈ range nb;  k : i ∉ range nop  ⊢ oc C i * (fn (chi i) f) (sw (XE g)) = 0
    rw [(FD.nop.2 C a i (mem_range.1 l)).resolve_left (mt mem_range.2 k), zero_mul]]
  --> ⊢ ∑ x ∈ range nop, oc C x * (fn (chi x) f) (sw (XE g)) = ∑ i ∈ range nop, oc C i * SB f (rq g i)
  exact sc fun q k => by rw [fn_sw, XE_fn h (k.trans_le FD.nop.1)]
lemma rho_cmb (h : g < 21) (C c) : SB (cmb nb chi c) (rhoF g C) = ∑ p ∈ range nb, c p * esc g C p := by
  rw [cmb, bSB.cl]; refine sc fun p a => congrArg _ ?_
  --> p : ℕ;  a : p < nb  ⊢ SB (chi p) (rhoF g C) = esc g C p
  rw [rhoF, cmb, bSB.cr]; refine sc fun q b => congrArg _ ?_
  --> q : ℕ;  b : q < nop  ⊢ SB (chi p) (rq g q) = eso p g q
  replace b := b.trans_le FD.nop.1
  --> b : q < nb
  rw [← XE_fn h b, XE, map_sum]; refine sc fun n k => ?_
  --> n : ℕ;  k : n < ne g
  --> ⊢ (fn (chi p) (chi q)) (ec g n • mkG (xf g n)) = ec g n * (ew g n p * ew g n q * Numerics.nn (es n p + es n q + eg n) (edd g n p q))
  rw [map_smul, smul_eq_mul, fn_ap]; congr 1
  --> ⊢ ∫ (z : S2), ↑(mkG (xf g n)) z * ((chi p) z.1 * (chi q) z.2) = ew g n p * ew g n q * …
  exact (((two_g (esp h k a) (esp h k b) (eap h k).2 (ev g n p) (ev g n q)).smul _).cg (fun z => by rw [xf_ap h k, xf_mul h k a b]) (by rw [ev, ev, v3_d]; rfl)).2
lemma rho_rho (h : g < 21) (C) : SB (rhoF g C) (rhoF g C) = QF nop (rrq g) (oc C) (oc C) :=
  bSB.qf (fun p a q b => bSB.qf (fun n k m l => by rw [SB_GS (rsp h k (a.trans_le FD.nop.1)) (rsp h l (b.trans_le FD.nop.1)), v3_d]; rfl) _ _) _ _
lemma cmb_add (n f) (a b : ℕ → ℝ) : (cmb n f fun p => a p + b p) = cmb n f a + cmb n f b := by simp only [cmb, add_smul, sum_add_distrib]
lemma YS_phi (h : g < 21) (a : C < 6) (d f) : fn f (phi C) (YS g d) = SB f (cmb nb chi (rc g d C) + rhoF g C) := by
  unfold rc
  --> ⊢ (fn f (phi C)) (YS g d) = SB f ((cmb nb chi fun p => (∑ i ∈ range (nd g), if dom g i = p then ∑ j ∈ range (nd g), so C (dom g j) * Ym g d i j else 0) + yo g d C p + ∑ A ∈ range 6, yoo g (1 - d) A C * oc A p) + rhoF g C)
  rw [YS_fn h, XE_phi h a, cmb_add, cmb_add, dcm_eq h, ← cmb_cmb, bSB.addr, bSB.addr, bSB.addr, sc fun A b => by rw [phi_on C a A b], dcm, cmb.eq_1 (nd g), cmb.eq_1 6, bSB.cr, bSB.cr, QF_d, dot_comm, dot]
  simp only [ite_mul, one_mul, zero_mul, sum_ite_eq, mem_range, a, if_true]
  --> ⊢ ∑ i ∈ range (nd g), dot (nd g) (fun i => zf (phi C) (dom g i)) (Ym g d i) * zf f (dom g i) + SB f (rhoF g C) + SB f (cmb nb chi (yo g d C)) + ∑ A ∈ range 6, SB f (phi A) * SB (phi C) (cmb nb chi (yo g (1 - d) A)) = ∑ i ∈ range (nd g), (∑ j ∈ range (nd g), so C (dom g j) * Ym g d i j) * SB f (chi (dom g i)) + SB f (cmb nb chi (yo g d C)) + ∑ i ∈ range 6, yoo g (1 - d) i C * SB f (cmb nb chi (oc i)) + SB f (rhoF g C)
  rw [add_right_comm _ (SB f (rhoF g C)), add_right_comm _ (SB f (rhoF g C)), add_left_inj]
  --> ⊢ … + SB f (cmb nb chi (yo g d C)) + … = …
  refine congrArg₂ _ (congrArg₂ _ (sc fun i _ => congrArg₂ _ (sc fun j b => congrArg₂ _ (zf_phi C (domb h b)) rfl) rfl) rfl) (sc fun A _ => ?_)
  --> A : ℕ;  x✝ : A < 6
  --> ⊢ SB f (phi A) * SB (phi C) (cmb nb chi (yo g (1 - d) A)) = yoo g (1 - d) A C * SB f (cmb nb chi (oc A))
  rw [mul_comm, phi_cmb, ← dot, dot_comm]; /-> ⊢ dot nb (yo g (1 - d) A) (so C) * SB f (phi A) = yoo g (1 - d) A C * SB f (cmb nb chi (oc A)) -/ rfl
lemma YS_oo (h : g < 21) (a : C < 6) (d B) : fn (phi B) (phi C) (YS g d) = Koo g d B C := by rw [YS_phi h a, bSB.addr, phi_cmb, phi, rho_cmb h]; /-> ⊢ ∑ p ∈ range nb, so B p * rc g d C p + ∑ p ∈ range nb, oc B p * esc g C p = Koo g d B C -/ rfl
lemma DE_le (h : g < 21) (d) {m} {v : Fin m → SS} (on : ON v) (u : Fin m → SS) : 2 * ∑ q, fn (u q) (v q) (DE g d) ≤ ∑ q, TB (u q) (u q) + WT g d := by
  let P := fun (i j : ℕ) (y x : Space) => (Dm g d i j * nu (dom g i) * nu (dom g j)) * CG (Numerics.sg (dom g j)) (Numerics.sg (dom g i)) 0 (pv (dom g j)) (pv (dom g i)) y x
  let E := fun (n : ℕ) (y x : Space) => (ewt g n / 2) * CG (ety n) (eg n * emu n) (emu n) (rv (ha g 0)) (rv (ha g 0)) y x
  have S := fun {i} (k : i ∈ range (nd g)) => sgp (bp (domb h (mem_range.1 k)))
  --> S : ∀ {i : ℕ}, i ∈ range (nd g) → 0 < Numerics.sg (dom g i)
  have T : ∀ {n}, n ∈ range (ne g) → 0 < ety n ∧ 0 < eg n * emu n := fun k => by obtain ⟨a, b⟩ := eap h (mem_range.1 k); unfold ety emu; /-> k : n✝ ∈ range (ne g);  a : 0 < ea n✝;  b : 0 < eg n✝  ⊢ 0 < ea n✝ * (ea n✝ + eg n✝) / (ea n✝ + (ea n✝ + eg n✝)) ∧ 0 < eg n✝ * (ea n✝ / (ea n✝ + eg n✝)) -/ constructor <;> positivity
  let I := (range (nd g) ×ˢ range (nd g)).disjSum (range (ne g))
  let F : (ℕ × ℕ) ⊕ ℕ → Space → Space → ℝ := Sum.elim (fun a => P a.1 a.2) E
  have e : ∀ x y, (DE g d).1 (x, y) = ∑ a ∈ I, F a y x := fun x y => by
    --> x y : Space  ⊢ ↑(DE g d) (x, y) = ∑ a ∈ I, F a y x
    simp only [DE, MT, XE, Submodule.coe_add, Submodule.coe_sum, Submodule.coe_smul, Pi.add_apply, Finset.sum_apply, Pi.smul_apply, smul_eq_mul, mul_sum, I, F, sum_disjSum, sum_product, Sum.elim_inl, Sum.elim_inr]
    --> ⊢ ∑ x_1 ∈ range (nd g), ∑ x_2 ∈ range (nd g), Dm g d x_1 x_2 * ↑(tp (dom g x_1) (dom g x_2)) (x, y) + ∑ i ∈ range (ne g), 2⁻¹ * (ec g i * ↑(mkG (xf g i)) (x, y)) = ∑ x_1 ∈ range (nd g), ∑ x_2 ∈ range (nd g), P x_1 x_2 y x + ∑ x_1 ∈ range (ne g), E x_1 y x
    refine congrArg₂ _ (sc fun i a => sc fun j b => ?_) (sc fun n k => ?_)
    --> i : ℕ;  a : i < nd g;  j : ℕ;  b : j < nd g
    --> ⊢ Dm g d i j * ↑(tp (dom g i) (dom g j)) (x, y) = P i j y x
    · simp only [tp_ap (domb h a) (domb h b), chi_ap (bp (domb h a)), chi_ap (bp (domb h b)), P, CG, zero_smul, add_zero]; /-> ⊢ Dm g d i j * (nu (dom g i) * NG (Numerics.sg (dom g i)) (pv (dom g i)) x * (nu (dom g j) * NG (Numerics.sg (dom g j)) (pv (dom g j)) y)) = Dm g d i j * nu (dom g i) * nu (dom g j) * (NG (Numerics.sg (dom g j)) (pv (dom g j)) y * NG (Numerics.sg (dom g i)) (pv (dom g i)) x) -/ ring
    --> n : ℕ;  k : n < ne g  ⊢ 2⁻¹ * (ec g n * ↑(mkG (xf g n)) (x, y)) = E n y x
    obtain ⟨a, b⟩ := eap h k
    --> a : 0 < ea n;  b : 0 < eg n
    simp only [xf_ap h k, xf, NG_sub, E, CG, ewt]; generalize rv (ha g 0) = R
    --> R : Space
    --> ⊢ 2⁻¹ * (ec g n * (NG (ea n) R x * NG (ea n) R y * NG (eg n) x y)) = ec g n * Numerics.nn (ea n + (ea n + eg n)) 0 / 2 * (NG (ety n) R y * NG (eg n * emu n) (R + emu n • (y - R)) x)
    rw [nn_eq, mul_right_comm, NG_comm _ x y, NG_mul a b, norm_sub_rev, ← NG, mul_comm _ (NG (ea n) R y), ← mul_assoc (NG _ _ _), NG_mul a (add_pos a b),
      show pc (ea n) (ea n + eg n) R R = R by unfold pc; match_scalars; field_simp; ring, show pc (ea n) (eg n) R y = R + emu n • (y - R) by unfold pc emu; match_scalars <;> field_simp; /-> ⊢ eg n = ea n + eg n + -ea n -/ ring,
      show ps (ea n) (eg n) = eg n * emu n by unfold ps emu; ring, show ‖R - R‖ ^ 2 = 0 by simp, ps, ← ety]; /-> ⊢ 2⁻¹ * (ec g n * (nn (ea n + (ea n + eg n)) 0 * NG (ety n) R y * …)) = ec g n * nn (ea n + (ea n + eg n)) 0 / 2 * (NG (ety n) R y * NG (eg n * emu n) (R + emu n • (y - R)) x) -/ ring
  have B : ∀ y, ∀ a ∈ I, BI (F a y) := by
    rintro y (a | a) k
    --> y : Space;  a : ℕ × ℕ;  k : Sum.inl a ∈ I  ⊢ BI (F (Sum.inl a) y)
    · exact ((NG_bi (S (mem_product.1 (inl_mem_disjSum.1 k)).1) _).smul _).smul _
    --> y : Space;  a : ℕ;  k : Sum.inr a ∈ I  ⊢ BI (F (Sum.inr a) y)
    · exact ((NG_bi (T (inr_mem_disjSum.1 k)).2 _).smul _).smul _
  refine one_sided _ (fun y => by simp only [e]; exact BI.sum _ (B y)) ?_ on u
  --> ⊢ HI (fun y => KB CK (fun x => ↑(DE g d) (x, y)) fun x => ↑(DE g d) (x, y)) (∑ j ∈ range (nd g), ∑ k ∈ range (nd g), (∑ i ∈ range (nd g), Dm g d i j * Dxx (dom g i) (dom g k)) * ∑ l ∈ range (nd g), Dm g d k l * ov (dom g j) (dom g l) + ∑ i ∈ range (nd g), ∑ j ∈ range (nd g), Dm g d i j * epe g (dom g i) (dom g j) + eee g / 4)
  have K : ∀ y, KB CK (fun x => ∑ a ∈ I, F a y x) (fun x => ∑ a ∈ I, F a y x) = ∑ a ∈ I, ∑ b ∈ I, KB CK (F a y) (F b y) := fun y =>
    ((HI.sum I fun a k => HI.sum (X := S2) (v := fun b => KB CK (F a y) (F b y)) I fun b l => ⟨(B y a k).int2 (B y b l) CK_pt, rfl⟩).cg
      (g := fun z : S2 => (∑ a ∈ I, F a y z.1) * (∑ a ∈ I, F a y z.2) * CK (z.1 - z.2)) (fun z => by rw [sum_mul_sum]; simp only [sum_mul]) rfl).2
  have PP := HI.sum (range (nd g)) fun i a => HI.sum (range (nd g)) fun j b => HI.sum (range (nd g)) fun k c => HI.sum (range (nd g)) fun l e =>
    show HI (fun y => KB CK (P i j y) (P k l y)) (Dm g d i j * Dxx (dom g i) (dom g k) * (Dm g d k l * ov (dom g j) (dom g l))) from (CG_hi (S b) (S a) (S e) (S c) _ _ _ _ _ _ _ _).cg (fun _ => rfl) (by
      --> i : ℕ;  a : i ∈ range (nd g);  j : ℕ;  b : j ∈ range (nd g);  k : ℕ;  c : k ∈ range (nd g);  l : ℕ
      --> e : l ∈ range (nd g)  ⊢ (long)
      simp only [sub_zero, one_smul, zero_smul, add_zero, pv, v3_d, Dxx, ov, if_pos (bp (domb h (mem_range.1 e))), cf_eq (add_pos (S a) (S c)), nn_eq, dq, zero_pow two_ne_zero, zero_mul]; ring)
  --> PP : HI (fun x => ∑ i ∈ range (nd g), ∑ i_1 ∈ range (nd g), ∑ i_2 ∈ range (nd g), ∑ i_3 ∈ range (nd g), KB CK (P i i_1 x) (P i_2 i_3 x)) (∑ i ∈ range (nd g), ∑ i_1 ∈ range (nd g), ∑ i_2 ∈ range (nd g), ∑ i_3 ∈ range (nd g), Dm g d i i_1 * Dxx (dom g i) (dom g i_2) * (Dm g d i_2 i_3 * ov (dom g i_1) (dom g i_3)))
  have PE := HI.sum (range (nd g)) fun i a => HI.sum (range (nd g)) fun j b => show HI (fun y => ∑ n ∈ range (ne g), KB CK (P i j y) (E n y)) (2⁻¹ * (Dm g d i j * epe g (dom g i) (dom g j))) by
    rw [epe, mul_sum, mul_sum]; refine HI.sum _ fun n k => (CG_hi (S b) (S a) (T k).1 (T k).2 _ _ _ _ _ _ _ _).cg (fun _ => rfl) ?_
    --> n : ℕ;  k : n ∈ range (ne g)  ⊢ (long)
    have := S a; have := S b; obtain ⟨_, t⟩ := T k
    --> this✝ : 0 < Numerics.sg (dom g i);  this : 0 < Numerics.sg (dom g j);  left✝ : 0 < ety n
    --> t : 0 < eg n * emu n  ⊢ (long)
    rw [show ‖(1 - 0 : ℝ) • pv (dom g i) - (1 - emu n) • rv (ha g 0) + (0 - emu n) • pc (Numerics.sg (dom g j)) (ety n) (pv (dom g j)) (rv (ha g 0))‖ ^ 2 = n3 (epd g n (dom g i) (dom g j) 0) (epd g n (dom g i) (dom g j) 1) (epd g n (dom g i) (dom g j) 2) by
      simp only [nsq, pc, PiLp.sub_apply, PiLp.add_apply, PiLp.smul_apply, smul_eq_mul, pv, rv, v3_0, v3_1, v3_2, n3, epd, ← sq]
      refine congrArg₂ _ (congrArg₂ _ ?_ ?_) ?_ <;> (congr 1; field_simp; ring), norm_sub_rev, rv, pv, v3_d, ← da, cf_eq (add_pos_of_pos_of_nonneg (add_pos (S a) t) (by positivity)), zero_sub, neg_sq, nn_eq, ps]; ring
  --> PE : HI (fun x => ∑ i ∈ range (nd g), ∑ i_1 ∈ range (nd g), ∑ n ∈ range (ne g), KB CK (P i i_1 x) (E n x)) (∑ i ∈ range (nd g), ∑ i_1 ∈ range (nd g), 2⁻¹ * (Dm g d i i_1 * epe g (dom g i) (dom g i_1)))
  have EE : HI (fun y => ∑ n ∈ range (ne g), ∑ m ∈ range (ne g), KB CK (E n y) (E m y)) (eee g / 4) := by
    simp only [eee, sum_div]; refine HI.sum _ fun n k => HI.sum _ fun m l => (CG_hi (T k).1 (T k).2 (T l).1 (T l).2 _ _ _ _ _ _ _ _).cg (fun _ => rfl) ?_
    --> v u : Fin m✝ → SS;  n : ℕ;  k : n ∈ range (ne g);  l : m ∈ range (ne g)  ⊢ (long)
    obtain ⟨_, s⟩ := T k; obtain ⟨_, t⟩ := T l
    --> left✝¹ : 0 < ety n;  s : 0 < eg n * emu n;  left✝ : 0 < ety m;  t : 0 < eg m * emu m  ⊢ (long)
    generalize rv (ha g 0) = R
    --> R : Space
    --> ⊢ ewt g n * ewt g m * (Numerics.nn (ety n + ety m) 0 * Numerics.cf (eg n * emu n + eg m * emu m + (emu n - emu m) ^ 2 * (ety n * ety m / (ety n + ety m))) 0) / 4 = ewt g n / 2 * (ewt g m / 2) * (nn (ety n + ety m) (‖R - R‖ ^ 2) * cf (eg n * emu n + eg m * emu m + (emu n - emu m) ^ 2 * ps (ety n) (ety m)) (‖(1 - emu n) • R - (1 - emu m) • R + (emu n - emu m) • pc (ety n) (ety m) R R‖ ^ 2))
    rw [show (1 - emu n) • R - (1 - emu m) • R + (emu n - emu m) • pc (ety n) (ety m) R R = R - R by unfold pc; match_scalars; field_simp; ring, show ‖R - R‖ ^ 2 = 0 by simp,
      cf_eq (add_pos_of_pos_of_nonneg (add_pos s t) (by positivity)), nn_eq, ps]; /-> ⊢ ewt g n * ewt g m * (nn (ety n + ety m) 0 * cf … 0) / 4 = ewt g n / 2 * (ewt g m / 2) * (nn (ety n + ety m) 0 * cf (eg n * emu n + eg m * emu m + (emu n - emu m) ^ 2 * (ety n * ety m / (ety n + ety m))) 0) -/ ring
  refine (((PP.add PE).add PE).add EE).cg (fun y => ?_) ?_
  --> y : Space  ⊢ (long)
  · simp only [e, K]; simp only [I, F, sum_disjSum, sum_product, Sum.elim_inl, Sum.elim_inr, sum_add_distrib, bCK.comm (E _ y) (P _ _ y), sum_comm (s := range (ne g)) (t := range (nd g))]; ring
  --> ⊢ … + eee g / 4 = ∑ i ∈ range (nd g), ∑ i_1 ∈ range (nd g), ∑ i_2 ∈ range (nd g), ∑ i_3 ∈ range (nd g), Dm g d i i_1 * Dxx (dom g i) (dom g i_2) * (Dm g d i_2 i_3 * ov (dom g i_1) (dom g i_3)) + ∑ i ∈ range (nd g), ∑ i_1 ∈ range (nd g), 2⁻¹ * (Dm g d i i_1 * epe g (dom g i) (dom g i_1)) + ∑ i ∈ range (nd g), ∑ i_1 ∈ range (nd g), 2⁻¹ * (Dm g d i i_1 * epe g (dom g i) (dom g i_1)) + eee g / 4
  · simp only [← mul_sum _ _ (2⁻¹ : ℝ)]
    --> ⊢ … = … + 2⁻¹ * ∑ i ∈ range (nd g), ∑ i_1 ∈ range (nd g), Dm g d i i_1 * epe g (dom g i) (dom g i_1) + 2⁻¹ * ∑ i ∈ range (nd g), ∑ i_1 ∈ range (nd g), Dm g d i i_1 * epe g (dom g i) (dom g i_1) + eee g / 4
    rw [add_left_inj, add_assoc, ← add_mul, show (2⁻¹ + 2⁻¹ : ℝ) = 1 by norm_num, one_mul, add_left_inj, eq_comm, sum_comm]
    --> ⊢ ∑ y ∈ range (nd g), ∑ x ∈ range (nd g), ∑ i ∈ range (nd g), ∑ i_1 ∈ range (nd g), Dm g d x y * Dxx (dom g x) (dom g i) * (Dm g d i i_1 * ov (dom g y) (dom g i_1)) = …
    refine sc fun j _ => sum_comm.trans (sc fun k _ => (sum_mul_sum _ _ _ _).symm)

def IsQ (φ : SS → ℝ) : Prop := ∃ B, Bil B ∧ ∀ f, φ f = B f f
lemma IsQ.lin {φ ψ} (a : IsQ φ) (b : IsQ ψ) (c d : ℝ) : IsQ fun f => c * φ f + d * ψ f := by
  obtain ⟨A, a, h⟩ := a; obtain ⟨B, b, k⟩ := b
  --> A : SS → SS → ℝ;  a : Bil A;  h : ∀ (f : SS), φ f = A f f;  B : SS → SS → ℝ;  b : Bil B
  --> k : ∀ (f : SS), ψ f = B f f
  exact ⟨fun f g => c * A f g + d * B f g, ⟨fun f g => by rw [a.comm, b.comm], fun _ _ _ => by rw [a.addl, b.addl]; ring, fun _ _ _ => by rw [a.smull, b.smull]; ring⟩, by simp [h, k]⟩
lemma IsQ.add {φ ψ} (a : IsQ φ) (b : IsQ ψ) : IsQ fun f => φ f + ψ f := by simpa using a.lin b 1 1
lemma IsQ.sub {φ ψ} (a : IsQ φ) (b : IsQ ψ) : IsQ fun f => φ f - ψ f := by simpa [sub_eq_add_neg] using a.lin b 1 (-1)
lemma IsQ.smul {φ} (a : IsQ φ) (c : ℝ) : IsQ fun f => c * φ f := by simpa using a.lin a c 0
lemma Bil.isQ {B : SS → SS → ℝ} (b : Bil B) (l : SS →ₗ[ℝ] SS) : IsQ fun f => B (l f) (l f) :=
  ⟨fun f g => B (l f) (l g), ⟨fun _ _ => b.comm _ _, by simp [b.addl], by simp [b.smull]⟩, fun _ => rfl⟩
lemma IsQ.mul (k l : SS →ₗ[ℝ] ℝ) : IsQ fun f => k f * l f :=
  ⟨fun f g => (k f * l g + k g * l f) / 2, ⟨fun _ _ => by ring, fun _ _ _ => by simp; ring, fun _ _ _ => by simp; ring⟩, by simp⟩
lemma IsQ.sum (n) {φ : ℕ → SS → ℝ} (h : ∀ i, IsQ (φ i)) : IsQ fun f => ∑ i ∈ range n, φ i f := by
  induction' n with n ih; simpa using (h 0).smul 0; /-> ih : IsQ fun f => ∑ i ∈ range n, φ i f  ⊢ IsQ fun f => ∑ i ∈ range (n + 1), φ i f -/ simpa only [sum_range_succ] using ih.add (h n)
lemma IsQ.qf (n A) (l : ℕ → SS →ₗ[ℝ] ℝ) : IsQ fun f => QF n A (fun i => l i f) fun i => l i f :=
  IsQ.sum n fun i => IsQ.sum n fun j => by convert (IsQ.mul (l i) (l j)).smul (A i j) using 2; /-> x✝ : SS  ⊢ (fun i => (l i) x✝) i * A i j * (fun i => (l i) x✝) j = A i j * ((l i) x✝ * (l j) x✝) -/ ring
def QP : SS →ₗ[ℝ] SS := .id - ∑ A ∈ range 6, (bSB.lin (phi A)).smulRight (phi A)
lemma QP_ap (f) : QP f = f - cmb 6 phi fun A => SB f (phi A) := by simp only [QP, LinearMap.sub_apply, LinearMap.sum_apply]; /-> ⊢ LinearMap.id f - ∑ d ∈ range 6, ((bSB.lin (phi d)).smulRight (phi d)) f = f - cmb 6 phi fun A => SB f (phi A) -/ rfl
lemma cmb_phi (o) {A} (h : A < 6) : SB (cmb 6 phi o) (phi A) = o A := by rw [cmb, bSB.cl, sc fun B k => by rw [phi_on B k A h]]; /-> ⊢ (∑ i ∈ range 6, o i * if i = A then 1 else 0) = o A -/ simp [h]
def PH (f : SS) : ℝ := TB f f + PB U0 f f - (QF 6 ho (fun A => SB f (phi A)) fun A => SB f (phi A)) - 2 * ∑ A ∈ range 6, SB f (phi A) * SB (QP f) (cmb nb chi (Hs 0 A))
def PS (e : ℕ) (f : SS) : ℝ := QF nb (Hv e) (zf f) (zf f) + rho e * SB f f + bet e * TB f f
lemma PH_q : IsQ PH := (((bTB.isQ .id).add ((bPB U0_pt).isQ .id)).sub (IsQ.qf 6 ho fun A => bSB.lin (phi A))).sub ((IsQ.sum 6 fun A => IsQ.mul (bSB.lin (phi A)) (bSB.lin (cmb nb chi (Hs 0 A)) ∘ₗ QP)).smul 2)
lemma PS_q (e) : IsQ fun f => PS e (QP f) := ((IsQ.qf nb (Hv e) fun p => bSB.lin (chi p) ∘ₗ QP).add ((bSB.isQ QP).smul _)).add ((bTB.isQ QP).smul _)
lemma PS_le {e} (he : e < 2) (f) : PS e (QP f) ≤ PH f := by
  have O := one_body he f
  --> O : QF nb (Hd e) (zf f) (zf f) + rho e * SB f f + bet e * TB (f - cmb 6 phi fun A => SB f (phi A)) (f - cmb 6 phi fun A => SB f (phi A)) ≤ TB f f + PB U0 f f
  have E := (eq_sub_iff_add_eq.1 (QP_ap f)).symm
  --> E : f = QP f + cmb 6 phi fun A => SB f (phi A)
  have Z : ∀ A < 6, SB (QP f) (phi A) = 0 := fun A h => by rw [QP_ap, bSB.subl, cmb_phi _ h, sub_self]
  rw [← QP_ap] at O
  --> O : QF nb (Hd e) (zf f) (zf f) + rho e * SB f f + bet e * TB (QP f) (QP f) ≤ TB f f + PB U0 f f
  obtain ⟨o, ho⟩ : ∃ o : ℕ → ℝ, ∀ A, SB f (phi A) = o A := ⟨_, fun _ => rfl⟩
  simp only [PS, PH, ho] at E ⊢
  --> E : f = QP f + cmb 6 phi fun A => o A
  --> ⊢ QF nb (Hv e) (zf (QP f)) (zf (QP f)) + rho e * SB (QP f) (QP f) + bet e * TB (QP f) (QP f) ≤ (TB f f + PB U0 f f - QF 6 Numerics.ho (fun A => o A) fun A => o A) - 2 * ∑ x ∈ range 6, o x * SB (QP f) (cmb nb chi (Hs 0 x))
  generalize QP f = k at *
  --> k : SS;  O : QF nb (Hd e) (zf f) (zf f) + rho e * SB f f + bet e * TB k k ≤ TB f f + PB U0 f f
  --> Z : ∀ A < 6, SB k (phi A) = 0;  E : f = k + cmb 6 phi fun A => o A
  --> ⊢ QF nb (Hv e) (zf k) (zf k) + rho e * SB k k + bet e * TB k k ≤ … - 2 * ∑ x ∈ range 6, o x * SB k (cmb nb chi (Hs 0 x))
  have S : SB f f = SB k k + dot 6 o o := by
    nth_rw 2 [E]; rw [bSB.addr, cmb, bSB.cr, SB_comm f k]; simp only [ho]; rw [E, bSB.addr, cmb, bSB.cr, sc fun A h => by rw [Z A h]]; /-> ⊢ SB k k + ∑ i ∈ range 6, o i * 0 + ∑ x ∈ range 6, o x * o x = SB k k + dot 6 o o -/ simp [dot]
  have z : ∀ p < nb, zf f p = zf k p + 1 * ∑ A ∈ range 6, o A * so A p := fun p h => by rw [E, zf, bSB.addl, cmb, bSB.cl, one_mul]; simp only [← zf_phi _ h]; /-> p : ℕ;  h : p < nb  ⊢ SB k (chi p) + ∑ i ∈ range 6, o i * SB (phi i) (chi p) = zf k p + ∑ x ∈ range 6, o x * zf (phi x) p -/ rfl
  rw [QF_cv z z, QF_l, QF_r, QF_r, QF_ss, QF_comm (fun p _ q _ => by rw [Hd, Hd, max_comm, min_comm]) (fun p => ∑ A ∈ range 6, o A * so A p), QF_sr, S] at O
  --> O : QF nb (Hd e) (zf k) (zf k) + 1 * ∑ k_1 ∈ range 6, o k_1 * QF nb (Hd e) (zf k) (so k_1) + 1 * (∑ k_1 ∈ range 6, o k_1 * QF nb (Hd e) (zf k) (so k_1) + 1 * QF 6 (fun k l => QF nb (Hd e) (so k) (so l)) o o) + rho e * (SB k k + dot 6 o o) + bet e * TB k k ≤ TB f f + PB U0 f f
  simp only [show ∀ x A, QF nb (Hd e) x (so A) = dot nb x (Hs e A) from fun _ _ => QF_d _ _ _] at O
  --> O : QF nb (Hd e) (zf k) (zf k) + 1 * ∑ x ∈ range 6, o x * dot nb (zf k) (Hs e x) + 1 * (∑ x ∈ range 6, o x * dot nb (zf k) (Hs e x) + 1 * QF 6 (fun k l => dot nb (so k) (Hs e l)) o o) + rho e * (SB k k + dot 6 o o) + bet e * TB k k ≤ TB f f + PB U0 f f
  obtain ⟨g0, P⟩ := FD.ho e he
  --> g0 : 0 < gam e
  --> P : psd 6 fun A B => ∑ p ∈ range nb, so A p * Hs e B p + (rho e - 1 / gam e) * kd A B - Numerics.ho A B
  replace P : 0 ≤ QF 6 (fun A B => dot nb (so A) (Hs e B) + (rho e - 1 / gam e) * (if A = B then 1 else 0) - Numerics.ho A B) o o := P o
  rw [QF_sub, QF_add, QF_mul, QF_id] at P
  --> P : 0 ≤ QF 6 (fun A B => dot nb (so A) (Hs e B)) o o + (rho e - 1 / gam e) * dot 6 o o - QF 6 Numerics.ho o o
  unfold Hv
  --> ⊢ QF nb (fun p q => Hd e p q - gam e * ∑ A ∈ range 6, (Hs e A p - Hs 0 A p) * (Hs e A q - Hs 0 A q) + 10000000000 * ∑ A ∈ range 6, oc A p * oc A q) (zf k) (zf k) + rho e * SB k k + bet e * TB k k ≤ …
  rw [QF_add, QF_sub, QF_mul, QF_mul, QF_out 6 (fun A p => Hs e A p - Hs 0 A p) fun A p => Hs e A p - Hs 0 A p, QF_out, sc (f := fun A => dot nb (zf k) (oc A) * _) fun A h => by rw [← zf_c, ← phi, Z A h, mul_zero], sum_const_zero]
  --> ⊢ (QF nb (Hd e) (zf k) (zf k) - gam e * ∑ k_1 ∈ range 6, (dot nb (zf k) fun p => Hs e k_1 p - Hs 0 k_1 p) * dot nb (zf k) fun p => Hs e k_1 p - Hs 0 k_1 p) + 10000000000 * 0 + rho e * SB k k + bet e * TB k k ≤ …
  have := sum_nonneg (s := range 6) (f := fun A => gam e * ((dot nb (zf k) fun p => Hs e A p - Hs 0 A p) * dot nb (zf k) fun p => Hs e A p - Hs 0 A p) + 2 * (o A * dot nb (zf k) (Hs e A) - o A * SB k (cmb nb chi (Hs 0 A))) + 1 / gam e * (o A * o A)) fun A _ => by
    --> A : ℕ;  x✝ : A ∈ range 6
    --> ⊢ 0 ≤ gam e * ((dot nb (zf k) fun p => Hs e A p - Hs 0 A p) * dot nb (zf k) fun p => Hs e A p - Hs 0 A p) + 2 * (o A * dot nb (zf k) (Hs e A) - o A * SB k (cmb nb chi (Hs 0 A))) + 1 / gam e * (o A * o A)
    rw [zf_c, ← mul_sub, show dot nb (zf k) (Hs e A) - dot nb (zf k) (Hs 0 A) = dot nb (zf k) fun p => Hs e A p - Hs 0 A p by simp only [dot, mul_sub, sum_sub_distrib]]
    --> ⊢ 0 ≤ … + 2 * (o A * dot nb (zf k) fun p => Hs e A p - Hs 0 A p) + 1 / gam e * (o A * o A)
    generalize dot nb _ _ = x
    --> x : ℝ  ⊢ 0 ≤ gam e * (x * x) + 2 * (o A * x) + 1 / gam e * (o A * o A)
    exact (div_nonneg (sq_nonneg (gam e * x + o A)) g0.le).trans_eq (by field_simp; /-> ⊢ (gam e * x + o A) ^ 2 = gam e * x * (gam e * x + o A * 2) + o A ^ 2 -/ ring)
  --> this : 0 ≤ ∑ i ∈ range 6, (gam e * ((dot nb (zf k) fun p => Hs e i p - Hs 0 i p) * dot nb (zf k) fun p => Hs e i p - Hs 0 i p) + 2 * (o i * dot nb (zf k) (Hs e i) - o i * SB k (cmb nb chi (Hs 0 i))) + 1 / gam e * (o i * o i))
  simp only [sum_add_distrib, sum_sub_distrib, ← mul_sum] at this
  --> this : 0 ≤ (gam e * ∑ i ∈ range 6, … * …) + 2 * (∑ x ∈ range 6, o x * dot nb (zf k) (Hs e x) - ∑ x ∈ range 6, o x * SB k (cmb nb chi (Hs 0 x))) + 1 / gam e * ∑ i ∈ range 6, o i * o i
  rw [← dot.eq_1 6 o o] at this
  --> this : 0 ≤ … + 1 / gam e * dot 6 o o
  linarith only [this, O, P]

end Fk
end

open MeasureTheory
noncomputable section
namespace Fk
open Finset Real
open Numerics hiding nn cf erf

def hF (g : ℕ) (d : Fin 2) : Fin 6 := Fin.ofNat 6 (ha g d)
def rF (g d C : ℕ) : SS := (cmb nb chi fun p => if C < 6 then ru g d C p else if g < 6 then rc0 g p / 4 else 0) + (if C < 6 then 1 else 0.5 : ℝ) • rhoF g (if C < 6 then C else ha g 0)
def rT (g d C : ℕ) : SS := cmb nb chi (rc g d C) + rhoF g C
def vF (g n d : ℕ) : SS := if n < nf g then dcm g (vd g n d) else 0
lemma sub_val (d : Fin 2) : (1 - d).1 = 1 - d.1 := by revert d; /-> ⊢ ∀ (d : Fin 2), ↑(1 - d) = 1 - ↑d -/ decide
lemma SB_0 (f) : SB f 0 = 0 := by simp [SB]
variable [FA : FA_] [FB : FB_] [FC : FC_] [FD : FD_] {m g : ℕ} (v : Fin m → SS)
lemma hF_v (h : g < 21) (d : Fin 2) : ha g d = (hF g d).1 := (Nat.mod_eq_of_lt (FD.ha.1 g h d d.2).1).symm
lemma ind_eq (h : g < 21) (d : Fin 2) (A B : Fin 6) : ind g d A B = if hF g (1 - d) = B then if hF g d = A then 1 else 0 else 0 := by
  simp only [ind, ← sub_val, hF_v h, kd, Fin.val_inj, mul_ite, mul_one, mul_zero]
def eB : Fin 6 ⊕ Fin m → SS := Sum.elim (fun A : Fin 6 => phi A) v
def vy (y : Fin m → ℝ) : SS := ∑ p, y p • v p
def MZ (A : Fin 6) (p q : Fin m) : ℝ := QF nb (fun a b => Mm a b A) (zf (v p)) (zf (v q))
def PhiF (g : ℕ) (d : Fin 2) (p q : Fin m) : ℝ := ∑ n ∈ range (nf g + nx g), SB (v p) (cmb nb chi (fv g n)) * SB (v q) (vF g n d) + fn (v p) (v q) (DE g d)
lemma Bil.rq {κ : Type} [Fintype κ] {B : SS → SS → ℝ} (H : Bil B) (e : κ → SS) (y) : RQ (fun p q => B (e p) (e q)) y = B (∑ p, y p • e p) (∑ p, y p • e p) := by
  rw [H.cl]; simp only [H.cr, RQ, mul_sum]; /-> ⊢ ∑ x, ∑ x_1, B (e x) (e x_1) * (y x * y x_1) = ∑ x, ∑ i, y x * (y i * B (e x) (e i)) -/ sring
lemma Mm_eq (A z) : QF nb (fun a b => Mm a b A) z z = Mq A z := by
  refine (QF_tri (B := fun p q => ∑ k ∈ range nb, Lt A p k * Lt A q k) fun p h q _ => ⟨?_, by sring⟩).trans ((QF_out _ _ _).trans (sc fun k h => by rw [sum_le_ite h, sq, dot_comm]; /-> k : ℕ;  h : k < nb  ⊢ dot nb (fun p => Lt A p k) z * dot nb (fun p => Lt A p k) z = dot nb (fun p => if p ≤ k then Lm A k p else 0) z * dot nb (fun p => if p ≤ k then Lm A k p else 0) z -/ rfl))
  --> p : ℕ;  h : p < nb;  q : ℕ;  x✝ : q ≤ p
  --> ⊢ ∑ k ∈ range (nb - p), Lt A p (p + k) * Lt A q (p + k) = ∑ k ∈ range nb, Lt A p k * Lt A q k
  nth_rw 2 [← Nat.add_sub_of_le h.le]
  --> ⊢ ∑ k ∈ range (nb - p), Lt A p (p + k) * Lt A q (p + k) = ∑ k ∈ range (p + (nb - p)), Lt A p k * Lt A q k
  rw [sum_range_add, sc (n := p) fun k l => by rw [Lt, if_neg l.not_ge, zero_mul], sum_const_zero, zero_add]
lemma MZ_eq (A y) : RQ (MZ v A) y = Mq A (zf (vy v y)) := by
  rw [← Mm_eq]; simp only [RQ, MZ, QF, zf, vy, bSB.cl, sum_mul, sum_comm (γ := Fin m) (α := ℕ)]; simp only [mul_sum]; /-> ⊢ ∑ x ∈ range nb, ∑ y_1 ∈ range nb, ∑ x_1, ∑ x_2, SB (v x_1) (chi x) * Mm x y_1 ↑A * SB (v x_2) (chi y_1) * (y x_1 * y x_2) = ∑ x ∈ range nb, ∑ x_1 ∈ range nb, ∑ x_2, ∑ i, y x_2 * SB (v x_2) (chi x) * Mm x x_1 ↑A * (y i * SB (v i) (chi x_1)) -/ sring
variable {v} (on : ON (eB v))
include on
lemma v_phi (p) {A} (h : A < 6) : SB (v p) (phi A) = 0 := on (.inr p) (.inl ⟨A, h⟩)
lemma v_on : ON v := fun p q => by simpa [eB] using on (.inr p) (.inr q)
lemma bessel (f) : ∑ p, SB (v p) f ^ 2 ≤ SB f f - ∑ A ∈ range 6, SB (phi A) f ^ 2 := by
  have := SB_nn (f - ∑ p, SB (eB v p) f • eB v p)
  --> this : 0 ≤ SB (f - ∑ p, SB (eB v p) f • eB v p) (f - ∑ p, SB (eB v p) f • eB v p)
  rw [bSB.subl, bSB.subr, bSB.subr, SB_comm f (∑ _, _), ← bSB.rq, bSB.cl] at this
  --> this : 0 ≤ SB f f - ∑ i, SB (eB v i) f * SB (eB v i) f - (∑ i, SB (eB v i) f * SB (eB v i) f - RQ (fun p q => SB (eB v p) (eB v q)) fun p => SB (eB v p) f)
  simp only [RQ, on _ _, ite_mul, one_mul, zero_mul, sum_ite_eq, mem_univ, if_true, sub_self] at this
  --> this : 0 ≤ SB f f - ∑ i, SB (eB v i) f * SB (eB v i) f - 0
  simp only [Fintype.sum_sum_type, eB, Sum.elim_inl, Sum.elim_inr, ← sq] at this; rw [Finset.sum_range]; /-> this : 0 ≤ SB f f - (∑ a₁, SB (phi ↑a₁) f ^ 2 + ∑ a₂, SB (v a₂) f ^ 2) - 0  ⊢ ∑ p, SB (v p) f ^ 2 ≤ SB f f - ∑ i, SB (phi ↑i) f ^ 2 -/ linarith
lemma QP_v (y o) : (∀ A < 6, SB (vy v y + cmb 6 phi o) (phi A) = o A) ∧ QP (vy v y + cmb 6 phi o) = vy v y := by
  have : ∀ A < 6, SB (vy v y + cmb 6 phi o) (phi A) = o A := fun A h => by simp [bSB.addl, vy, bSB.cl, v_phi on _ h, cmb_phi _ h]
  exact ⟨this, by rw [QP_ap, sub_eq_iff_eq_add, add_right_inj]; /-> ⊢ cmb 6 phi o = cmb 6 phi fun A => SB (vy v y + cmb 6 phi o) (phi A) -/ exact sc fun A h => by simp only [this A h]⟩
lemma glue1 : ∃ hv, (∀ e < 2, ∀ y, PS e (vy v y) ≤ RQ hv y) ∧ ∀ y : Fin 6 ⊕ Fin m → ℝ, (RQ (fun A B : Fin 6 => ho A B) fun A => y (.inl A)) +
    2 * ∑ p, ∑ A : Fin 6, SB (v p) (cmb nb chi (Hs 0 A)) * (y (.inr p) * y (.inl A)) + (RQ hv fun p => y (.inr p)) ≤ RQ (hM U0 (eB v)) y := by
  obtain ⟨B, b, hB⟩ := PH_q.sub (PS_q 0)
  --> B : SS → SS → ℝ;  b : Bil B;  hB : ∀ (f : SS), (fun f => PH f - PS 0 (QP f)) f = B f f
  obtain ⟨P, p, hP⟩ := PH_q
  --> P : SS → SS → ℝ;  p : Bil P;  hP : ∀ (f : SS), PH f = P f f
  have B0 : ∀ f, 0 ≤ B f f := fun f => hB f ▸ sub_nonneg.2 (PS_le two_pos f)
  choose c hc using fun p => b.ritz B0 phi 6 (v p)
  --> c : Fin m → ℕ → ℝ;  hc : ∀ (p : Fin m), ∀ i < 6, B (phi i) (v p - cmb 6 phi (c p)) = 0
  have e : ∀ y : Fin m → ℝ, ∃ o, ∑ p, y p • (v p - cmb 6 phi (c p)) = vy v y + cmb 6 phi o := fun y => ⟨fun A => -∑ p, y p * c p A, by
    --> y : Fin m → ℝ  ⊢ ∑ p, y p • (v p - cmb 6 phi (c p)) = vy v y + cmb 6 phi fun A => -∑ p, y p * c p A
    simp only [vy, cmb, smul_sub, sum_sub_distrib, neg_smul, sum_neg_distrib, sum_smul, smul_sum, mul_smul]; /-> ⊢ ∑ x, y x • v x - ∑ x, ∑ x_1 ∈ range 6, y x • c x x_1 • phi x_1 = ∑ p, y p • v p + -∑ x ∈ range 6, ∑ x_1, y x_1 • c x_1 x • phi x -/ rw [sum_comm, sub_eq_add_neg]⟩
  refine ⟨fun p q => P (v p - cmb 6 phi (c p)) (v q - cmb 6 phi (c q)), fun i hi y => ?_, fun y => ?_⟩
  --> i : ℕ;  hi : i < 2;  y : Fin m → ℝ
  --> ⊢ PS i (vy v y) ≤ RQ (fun p q => P (v p - cmb 6 phi (c p)) (v q - cmb 6 phi (c q))) y
  · obtain ⟨o, h⟩ := e y
    --> o : ℕ → ℝ;  h : ∑ p, y p • (v p - cmb 6 phi (c p)) = vy v y + cmb 6 phi o
    rw [p.rq, ← hP, h]; /-> ⊢ PS i (vy v y) ≤ PH (vy v y + cmb 6 phi o) -/ simpa only [(QP_v on y o).2] using PS_le hi (vy v y + cmb 6 phi o)
  --> y : Fin 6 ⊕ Fin m → ℝ
  --> ⊢ (… + RQ (fun p q => P (v p - cmb 6 phi (c p)) (v q - cmb 6 phi (c q))) fun p => y (Sum.inr p)) ≤ RQ (hM U0 (eB v)) y
  obtain ⟨o, h⟩ := e fun p => y (.inr p)
  --> o : ℕ → ℝ
  --> h : ∑ p, y (Sum.inr p) • (v p - cmb 6 phi (c p)) = (vy v fun p => y (Sum.inr p)) + cmb 6 phi o
  obtain ⟨w, hw⟩ : ∃ w : ℕ → ℝ, ∀ A : Fin 6, y (.inl A) = w A := ⟨fun A => y (.inl (Fin.ofNat 6 A)), by simp⟩
  have k : ∑ p, y p • eB v p = (vy v fun p => y (.inr p)) + cmb 6 phi w := by rw [Fintype.sum_sum_type, add_comm, cmb, Finset.sum_range]; simp only [hw]; /-> ⊢ ∑ a₂, y (Sum.inr a₂) • eB v (Sum.inr a₂) + ∑ x, w ↑x • eB v (Sum.inl x) = (vy v fun p => y (Sum.inr p)) + ∑ i, w ↑i • phi ↑i -/ rfl
  have z : ∀ u, B (cmb 6 phi u) ((vy v fun p => y (.inr p)) + cmb 6 phi o) = 0 := fun u => by
    --> u : ℕ → ℝ  ⊢ B (cmb 6 phi u) ((vy v fun p => y (Sum.inr p)) + cmb 6 phi o) = 0
    rw [← h, cmb, b.cl]; /-> ⊢ ∑ i ∈ range 6, u i * B (phi i) (∑ p, y (Sum.inr p) • (v p - cmb 6 phi (c p))) = 0 -/ exact sum_eq_zero fun A a => by simp [b.cr, hc _ A (mem_range.1 a)]
  have l : PH ((vy v fun p => y (.inr p)) + cmb 6 phi o) ≤ PH ((vy v fun p => y (.inr p)) + cmb 6 phi w) := by
    have a1 := hB ((vy v fun p => y (.inr p)) + cmb 6 phi o); have a2 := hB ((vy v fun p => y (.inr p)) + cmb 6 phi w); have a3 := B0 (cmb 6 phi w - cmb 6 phi o)
    --> a1 : (fun f => PH f - PS 0 (QP f)) ((vy v fun p => y (Sum.inr p)) + cmb 6 phi o) = B ((vy v fun p => y (Sum.inr p)) + cmb 6 phi o) ((vy v fun p => y (Sum.inr p)) + cmb 6 phi o)
    --> a2 : (fun f => PH f - PS 0 (QP f)) ((vy v fun p => y (Sum.inr p)) + cmb 6 phi w) = B ((vy v fun p => y (Sum.inr p)) + cmb 6 phi w) ((vy v fun p => y (Sum.inr p)) + cmb 6 phi w)
    --> a3 : 0 ≤ B (cmb 6 phi w - cmb 6 phi o) (cmb 6 phi w - cmb 6 phi o)
    simp only [(QP_v on _ _).2, b.addl, b.addr, b.subl, b.subr, b.comm (vy _ _) (cmb _ _ _)] at a1 a2 a3 z
    --> a1 : PH … - PS 0 (vy v fun p => y (Sum.inr p)) = B (vy v fun p => y (Sum.inr p)) (vy v fun p => y (Sum.inr p)) + B (cmb 6 phi o) (vy v fun p => y (Sum.inr p)) + (B (cmb 6 phi o) (vy v fun p => y (Sum.inr p)) + B (cmb 6 phi o) (cmb 6 phi o))
    --> a2 : PH … - PS 0 (vy v fun p => y (Sum.inr p)) = B (vy v fun p => y (Sum.inr p)) (vy v fun p => y (Sum.inr p)) + B (cmb 6 phi w) (vy v fun p => y (Sum.inr p)) + (B (cmb 6 phi w) (vy v fun p => y (Sum.inr p)) + B (cmb 6 phi w) (cmb 6 phi w))
    --> a3 : 0 ≤ B (cmb 6 phi w) (cmb 6 phi w) - B (cmb 6 phi w) (cmb 6 phi o) - (B (cmb 6 phi o) (cmb 6 phi w) - B (cmb 6 phi o) (cmb 6 phi o))
    --> z : ∀ (u : ℕ → ℝ), B (cmb 6 phi u) (vy v fun p => y (Sum.inr p)) + B (cmb 6 phi u) (cmb 6 phi o) = 0
    linarith only [a1, a2, a3, z o, z w, b.comm (cmb 6 phi o) (cmb 6 phi w)]
  rw [p.rq, ← hP, h]
  --> ⊢ … + PH ((vy v fun p => y (Sum.inr p)) + cmb 6 phi o) ≤ RQ (hM U0 (eB v)) y
  have : RQ (hM U0 (eB v)) y = RQ (fun p q => TB (eB v p) (eB v q)) y + RQ (fun p q => PB U0 (eB v p) (eB v q)) y := by simp only [RQ, hM, add_mul, sum_add_distrib]
  rw [this, bTB.rq, (bPB U0_pt).rq, k]
  --> ⊢ … ≤ TB ((vy v fun p => y (Sum.inr p)) + cmb 6 phi w) ((vy v fun p => y (Sum.inr p)) + cmb 6 phi w) + PB U0 ((vy v fun p => y (Sum.inr p)) + cmb 6 phi w) ((vy v fun p => y (Sum.inr p)) + cmb 6 phi w)
  obtain ⟨q1, q2⟩ := QP_v on (fun p => y (.inr p)) w
  --> q1 : ∀ A < 6, SB ((vy v fun p => y (Sum.inr p)) + cmb 6 phi w) (phi A) = w A
  --> q2 : QP ((vy v fun p => y (Sum.inr p)) + cmb 6 phi w) = vy v fun p => y (Sum.inr p)
  nth_rw 2 [PH] at l; rw [q2, QF_cv q1 q1, sc fun A a => by rw [q1 A a]] at l
  --> l : … ≤ TB … ((vy v fun p => y (Sum.inr p)) + cmb 6 phi w) + PB U0 ((vy v fun p => y (Sum.inr p)) + cmb 6 phi w) ((vy v fun p => y (Sum.inr p)) + cmb 6 phi w) - QF 6 ho w w - 2 * ∑ i ∈ range 6, w i * SB (vy v fun p => y (Sum.inr p)) (cmb nb chi (Hs 0 i))
  rw [show (RQ (fun A B : Fin 6 => ho A B) fun A => y (.inl A)) = QF 6 ho w w by simp only [RQ, QF, hw, Finset.sum_range]; sring, sum_comm,
    show ∑ A : Fin 6, ∑ p, SB (v p) (cmb nb chi (Hs 0 A)) * (y (.inr p) * y (.inl A)) = ∑ A ∈ range 6, w A * SB (vy v fun p => y (.inr p)) (cmb nb chi (Hs 0 A)) by simp only [vy, bSB.cl, hw, mul_sum, Finset.sum_range]; /-> ⊢ ∑ x, ∑ x_1, SB (v x_1) (cmb nb chi (Hs 0 ↑x)) * (y (Sum.inr x_1) * w ↑x) = ∑ i, ∑ i_1, w ↑i * (y (Sum.inr i_1) * SB (v i_1) (cmb nb chi (Hs 0 ↑i))) -/ sring]
  --> ⊢ QF 6 ho w w + 2 * ∑ A ∈ range 6, w A * SB (vy v fun p => y (Sum.inr p)) (cmb nb chi (Hs 0 A)) + … ≤ …
  linarith only [l]

lemma PhiF_eq (h : g < 21) (d : Fin 2) (p q) : fn (v p) (v q) (YS g d) = PhiF v g d p q + PhiF v g (1 - d) q p := by
  have e : ∀ (d : Fin 2) p q, PhiF v g d p q = QF (nd g) (fun i j => Fm g d i j + Dm g d i j) (fun i => zf (v p) (dom g i)) (fun i => zf (v q) (dom g i)) + 2⁻¹ * fn (v p) (v q) (XE g) := fun d p q => by
    --> ⊢ PhiF v g d p q = (QF (nd g) (fun i j => Fm g (↑d) i j + Dm g (↑d) i j) (fun i => zf (v p) (dom g i)) fun i => zf (v q) (dom g i)) + 2⁻¹ * (fn (v p) (v q)) (XE g)
    rw [PhiF, DE, map_add, map_smul, MT_fn h, QF_add, ← add_assoc, smul_eq_mul, add_left_inj, add_left_inj, sum_range_add, sc (n := nx g) fun n _ => by rw [vF, if_neg (by omega), SB_0, mul_zero], sum_const_zero, add_zero]
    --> ⊢ ∑ x ∈ range (nf g), SB (v p) (cmb nb chi (fv g x)) * SB (v q) (vF g x ↑d) = QF (nd g) (Fm g ↑d) (fun i => zf (v p) (dom g i)) fun i => zf (v q) (dom g i)
    unfold Fm; rw [QF_out]; refine sc fun n k => ?_
    --> n : ℕ;  k : n < nf g
    --> ⊢ SB (v p) (cmb nb chi (fv g n)) * SB (v q) (vF g n ↑d) = dot (nd g) (fun i => zf (v p) (dom g i)) (fd g n) * dot (nd g) (fun i => zf (v q) (dom g i)) (vd g n ↑d)
    unfold fv vF; simp only [if_pos k]; rw [dcm_eq h]; simp only [dcm, cmb, bSB.cr, dot_comm _ fun i => zf _ _]; /-> ⊢ (∑ i ∈ range (nd g), fd g n i * SB (v p) (chi (dom g i))) * ∑ i ∈ range (nd g), vd g n (↑d) i * SB (v q) (chi (dom g i)) = (dot (nd g) (fd g n) fun i => zf (v p) (dom g i)) * dot (nd g) (vd g n ↑d) fun i => zf (v q) (dom g i) -/ rfl
  rw [YS_fn h, sc fun A a => by rw [v_phi on _ a, zero_mul], sum_const_zero, sc fun A a => by rw [v_phi on _ a, zero_mul], sum_const_zero, e, e, ← fn_sw (v p), XE_sw h, add_add_add_comm, QF_tr _ fun i => zf (v q) (dom g i), ← QF_add]
  --> ⊢ (QF (nd g) (Ym g ↑d) (fun i => zf (v p) (dom g i)) fun i => zf (v q) (dom g i)) + (fn (v p) (v q)) (XE g) + 0 + 0 = (QF (nd g) (fun i j => Fm g (↑d) i j + Dm g (↑d) i j + (Fm g (↑(1 - d)) j i + Dm g (↑(1 - d)) j i)) (fun i => zf (v p) (dom g i)) fun i => zf (v q) (dom g i)) + (2⁻¹ * (fn (v p) (v q)) (XE g) + 2⁻¹ * (fn (v p) (v q)) (XE g))
  rw [add_zero, add_zero]; refine congrArg₂ _ (QF_cg fun i _ j _ => ?_) (by ring)
  --> i : ℕ;  x✝¹ : i < nd g;  j : ℕ;  x✝ : j < nd g
  --> ⊢ Ym g (↑d) i j = Fm g (↑d) i j + Dm g (↑d) i j + (Fm g (↑(1 - d)) j i + Dm g (↑(1 - d)) j i)
  simp only [Dm, Ym, sub_val, show 1 - (1 - d.1) = d by omega]; /-> ⊢ lmd g ↑d * Ym0 g i j + lmd g (1 - ↑d) * Ym0 g j i = Fm g (↑d) i j + ((lmd g ↑d * Ym0 g i j + lmd g (1 - ↑d) * Ym0 g j i - Fm g (↑d) i j - Fm g (1 - ↑d) j i) / 2 + (Dl g i j - Dl g j i)) + (Fm g (1 - ↑d) j i + ((lmd g (1 - ↑d) * Ym0 g j i + lmd g ↑d * Ym0 g i j - Fm g (1 - ↑d) j i - Fm g (↑d) i j) / 2 + (Dl g j i - Dl g i j))) -/ ring
lemma glue2 {K} (hK : Pt K) (H : ∀ x ≠ 0, 1 ≤ qr ‖x‖ * K x) (ξ : _ → _ → ℝ) :
    L2b hF (fun A B C D => Zh A B C D) (MZ v) (fun g d C p => SB (v p) (rT g d C)) (PhiF v) (fun p q u v => ξ p q * ξ u v) +
    L2b hF (fun A B C D => Zh A B C D) (MZ v) (fun g d C p => SB (v p) (rT g d C)) (PhiF v) (fun p q u v => ξ q p * ξ v u) ≤ ∑ p, ∑ q, ∑ r, ∑ s, uM K (eB v) p r q s * (ξ p q * ξ r s) := by
  let X := Fin 6 ⊕ Fin m → Fin 6 ⊕ Fin m → ℝ
  obtain ⟨Λ, hΛ⟩ : ∃ Λ : X → GG →ₗ[ℝ] ℝ, ∀ ξ, Λ ξ = ∑ p, ∑ q, ξ p q • fn (eB v p) (eB v q) := ⟨_, fun _ => rfl⟩
  have Λ1 : ∀ ξ Y, Λ ξ Y = ∑ p, ∑ q, ξ p q * fn (eB v p) (eB v q) Y := fun ξ Y => by simp only [hΛ, LinearMap.sum_apply, LinearMap.smul_apply, smul_eq_mul]
  have Λ2 : ∀ Y, Λ ξ (sw Y) = Λ (flip ξ) Y := fun Y => by simp only [Λ1, fn_sw]; /-> Y : ↥GG  ⊢ ∑ x, ∑ x_1, ξ x x_1 * (fn (eB v x_1) (eB v x)) Y = ∑ p, ∑ q, flip ξ p q * (fn (eB v p) (eB v q)) Y -/ exact sum_comm
  let α := fun (ξ : X) g d => ξ (.inl (hF g d)) (.inl (hF g (1 - d)))
  let R := fun (ξ : X) g (d : Fin 2) => ∑ p, (∑ C : Fin 6, SB (v p) (rT g d C) * ξ (.inr p) (.inl C) + ∑ q, PhiF v g d p q * ξ (.inr p) (.inr q))
  let P := fun (ξ : X) g (d : Fin 2) => ∑ C : Fin 6, ∑ D : Fin 6, Koo g d C D * ξ (.inl C) (.inl D)
  let Z := fun (z : ℕ → ℕ → ℕ → ℕ → ℝ) (ξ : X) => ∑ A : Fin 6, ∑ B : Fin 6, ∑ C : Fin 6, ∑ D : Fin 6, z A B C D * (ξ (.inl A) (.inl B) * ξ (.inl C) (.inl D))
  have L : ∀ ξ : X, L2b hF (fun A B C D => Zh A B C D) (MZ v) (fun g d C p => SB (v p) (rT g d C)) (PhiF v) (fun p q u v => ξ p q * ξ u v) =
      Z Zh ξ + (∑ A ∈ range 6, Mq A fun p => Λ ξ (PO A p) - ∑ g ∈ range 21, (α ξ g 0 * uu g 0 A p + α ξ g 1 * uu g 1 A p)) + 2 * ∑ g ∈ range 21, ∑ d, R ξ g d * α ξ g d := fun ξ => by
    --> Λ2 : ∀ (Y : ↥GG), (Λ ξ✝) (sw Y) = (Λ (flip ξ✝)) Y;  ξ : X
    --> ⊢ … = (Z Zh ξ + ∑ A ∈ range 6, Mq A fun p => (Λ ξ) (PO A p) - ∑ g ∈ range 21, (α ξ g 0 * uu g 0 A p + α ξ g 1 * uu g 1 A p)) + 2 * ∑ g ∈ range 21, ∑ d, R ξ g d * α ξ g d
    rw [L2b]
    refine congrArg₂ (fun a b : ℝ => a + b) (congrArg (fun b : ℝ => Z Zh ξ + b) ?_) ?_
    swap
    --> ⊢ 2 * ∑ g ∈ range 21, ∑ d, ∑ p, (∑ C, SB (v p) (rT g ↑d ↑C) * (ξ (Sum.inr p) (Sum.inl C) * ξ (Sum.inl (hF g d)) (Sum.inl (hF g (1 - d)))) + ∑ q, PhiF v g d p q * (ξ (Sum.inr p) (Sum.inr q) * ξ (Sum.inl (hF g d)) (Sum.inl (hF g (1 - d))))) = …
    · simp only [R, α, sum_mul, add_mul, mul_assoc]
    --> ⊢ ∑ A, ∑ p, ∑ q, MZ v A p q * (ξ (Sum.inr p) (Sum.inl A) * ξ (Sum.inr q) (Sum.inl A)) = …
    rw [Finset.sum_range]; refine sum_congr rfl fun A _ => (MZ_eq v A fun p => ξ (.inr p) (.inl A)).trans (sc fun k hk => congrArg (· ^ 2) (sc fun p hp => congrArg _ ?_))
    --> A : Fin 6;  x✝ : A ∈ univ;  k : ℕ;  hk : k < nb;  p : ℕ;  hp : p < k + 1
    --> ⊢ zf (vy v fun p => ξ (Sum.inr p) (Sum.inl A)) p = (fun p => (Λ ξ) (PO (↑A) p) - ∑ g ∈ range 21, (α ξ g 0 * uu g 0 (↑A) p + α ξ g 1 * uu g 1 (↑A) p)) p
    have hp : p < nb := by omega
    have : ∑ g ∈ range 21, (α ξ g 0 * uu g 0 A p + α ξ g 1 * uu g 1 A p) = ∑ B : Fin 6, (∑ g ∈ range 21, ∑ d ∈ range 2, wd g * ind g d B A) * (ξ (.inl B) (.inl A) * so B p) := by
      simp only [sum_mul, sum_comm (γ := Fin 6)]; refine sc fun g h => (Fin.sum_univ_two fun d => α ξ g d * uu g d A p).symm.trans ?_
      --> g : ℕ;  h : g < 21
      --> ⊢ ∑ i, α ξ g i * uu g (↑i) (↑A) p = ∑ y ∈ range 2, ∑ x, wd g * ind g y ↑x ↑A * (ξ (Sum.inl x) (Sum.inl A) * so (↑x) p)
      rw [Finset.sum_range]; refine sum_congr rfl fun d _ => ?_
      --> d : Fin 2;  x✝ : d ∈ univ
      --> ⊢ α ξ g d * uu g (↑d) (↑A) p = ∑ x, wd g * ind g ↑d ↑x ↑A * (ξ (Sum.inl x) (Sum.inl A) * so (↑x) p)
      simp only [ind_eq h, uu, ← sub_val, hF_v h, kd, Fin.val_inj, α]; by_cases e : hF g (1 - d) = A <;> simp [e]; /-> e : hF g (1 - d) = A  ⊢ ξ (Sum.inl (hF g d)) (Sum.inl A) * (wd g * so (↑(hF g d)) p) = wd g * (ξ (Sum.inl (hF g d)) (Sum.inl A) * so (↑(hF g d)) p) -/ ring
    simp only [this, FD.ha.2 _ (Fin.is_lt _) A A.2, Λ1, PO_fn _ hp, show ∀ q, SB (eB v q) (phi A) = _ from fun q => on q (.inl A), mul_ite, mul_one, mul_zero, sum_ite_eq', mem_univ, if_true, one_mul]
    --> ⊢ … = ∑ x, ξ x (Sum.inl A) * zf (eB v x) p - ∑ x, ξ (Sum.inl x) (Sum.inl A) * so (↑x) p
    simp only [Fintype.sum_sum_type, eB, Sum.elim_inl, Sum.elim_inr, zf_phi _ hp, add_sub_cancel_left]; /-> ⊢ zf (vy v fun p => ξ (Sum.inr p) (Sum.inl A)) p = ∑ a₂, ξ (Sum.inr a₂) (Sum.inl A) * zf (v a₂) p -/ exact bSB.cl _ _ _ _
  have Z1 : ∀ ξ : X, Z Zh ξ = (Z Z0 ξ + Z Z0 (flip ξ)) / 4 := fun ξ => by
    --> Λ2 : ∀ (Y : ↥GG), (Λ ξ✝) (sw Y) = (Λ (flip ξ✝)) Y;  ξ : X  ⊢ Z Zh ξ = (Z Z0 ξ + Z Z0 (flip ξ)) / 4
    have a : ∀ z : ℕ → ℕ → ℕ → ℕ → ℝ, Z (fun A B C D => z C D A B) ξ = Z z ξ := fun z => by
      --> z : ℕ → ℕ → ℕ → ℕ → ℝ  ⊢ Z (fun A B C D => z C D A B) ξ = Z z ξ
      simp only [Z]; rw [← Fintype.sum_prod_type']; simp only [sum_comm (γ := Fin 6 × Fin 6)]; simp only [Fintype.sum_prod_type]; /-> ⊢ ∑ x, ∑ x_1, ∑ x_2, ∑ x_3, z ↑x ↑x_1 ↑x_2 ↑x_3 * (ξ (Sum.inl x_2) (Sum.inl x_3) * ξ (Sum.inl x) (Sum.inl x_1)) = ∑ A, ∑ B, ∑ C, ∑ D, z ↑A ↑B ↑C ↑D * (ξ (Sum.inl A) (Sum.inl B) * ξ (Sum.inl C) (Sum.inl D)) -/ sring
    have b : Z (fun A B C D => Z0 B A D C) ξ = Z Z0 (flip ξ) := sum_comm.trans (sum_congr rfl fun _ _ => sum_congr rfl fun _ _ => sum_comm)
    have a1 := a Z0; have a2 := a fun A B C D => Z0 B A D C
    --> a1 : Z (fun A B C D => Z0 C D A B) ξ = Z Z0 ξ
    --> a2 : Z (fun A B C D => Z0 D C B A) ξ = Z (fun A B C D => Z0 B A D C) ξ
    simp only [Z, Zh, div_mul_eq_mul_div, ← sum_div, add_mul, sum_add_distrib] at a1 a2 b ⊢; linarith only [a1, a2, b]
  have Z2 : ∀ ξ : X, Z Z0 ξ = 2 * ∑ g ∈ range 21, ∑ d, P ξ g d * α ξ g d - ∑ d : Fin 2, ∑ e : Fin 2, QF 21 (Zd (if d.1 = e.1 then 0 else 1)) (α ξ · d) (α ξ · e) := fun ξ => by
    --> Λ2 : ∀ (Y : ↥GG), (Λ ξ✝) (sw Y) = (Λ (flip ξ✝)) Y;  ξ : X
    --> ⊢ Z Z0 ξ = 2 * ∑ g ∈ range 21, ∑ d, P ξ g d * α ξ g d - ∑ d, ∑ e, QF 21 (Zd (if ↑d = ↑e then 0 else 1)) (fun x => α ξ x d) fun x => α ξ x e
    have i : ∀ g < 21, ∀ (d : Fin 2) (F : Fin 6 → Fin 6 → ℝ), ∑ A : Fin 6, ∑ B : Fin 6, ind g d A B * F A B = F (hF g d) (hF g (1 - d)) := fun g h d F => by simp [ind_eq h]
    simp only [Z, Z0, QF, sum_mul, Finset.sum_range (n := 2), sum_comm (γ := Fin 6) (t := range 21), sum_comm (γ := Fin 6) (α := Fin 2), mul_assoc (ind _ _ _ _), ← mul_sum]
    --> ⊢ ∑ x ∈ range 21, ∑ y, ∑ x_1, ∑ x_2, ind x ↑y ↑x_1 ↑x_2 * ∑ i, ∑ i_1, (2 * Koo x ↑y ↑i ↑i_1 - ∑ x_3 ∈ range 21, ∑ i_2, Zd (if ↑y = ↑i_2 then 0 else 1) x x_3 * ind x_3 ↑i_2 ↑i ↑i_1) * (ξ (Sum.inl x_1) (Sum.inl x_2) * ξ (Sum.inl i) (Sum.inl i_1)) = … - ∑ x, ∑ e, ∑ x_1 ∈ range 21, ∑ x_2 ∈ range 21, α ξ x_1 x * Zd (if ↑x = ↑e then 0 else 1) x_1 x_2 * α ξ x_2 e
    rw [sum_congr (s₁ := univ) rfl fun _ _ => sum_comm, sum_comm (s := univ) (t := range 21), mul_sum, ← sum_sub_distrib]; refine sc fun g h => ?_
    --> g : ℕ;  h : g < 21
    --> ⊢ ∑ y, ∑ x, ∑ x_1, ind g ↑y ↑x ↑x_1 * ∑ i, ∑ i_1, (2 * Koo g ↑y ↑i ↑i_1 - ∑ x ∈ range 21, ∑ i_2, Zd (if ↑y = ↑i_2 then 0 else 1) g x * ind x ↑i_2 ↑i ↑i_1) * (ξ (Sum.inl x) (Sum.inl x_1) * ξ (Sum.inl i) (Sum.inl i_1)) = 2 * ∑ d, P ξ g d * α ξ g d - ∑ x, ∑ x_1, ∑ x_2 ∈ range 21, α ξ g x * Zd (if ↑x = ↑x_1 then 0 else 1) g x_2 * α ξ x_2 x_1
    rw [mul_sum, ← sum_sub_distrib]; refine sum_congr rfl fun d _ => ?_
    --> d : Fin 2;  x✝ : d ∈ univ
    --> ⊢ ∑ x, ∑ x_1, ind g ↑d ↑x ↑x_1 * ∑ i, ∑ i_1, (2 * Koo g ↑d ↑i ↑i_1 - ∑ x ∈ range 21, ∑ i_2, Zd (if ↑d = ↑i_2 then 0 else 1) g x * ind x ↑i_2 ↑i ↑i_1) * … = 2 * (P ξ g d * α ξ g d) - ∑ x, ∑ x_1 ∈ range 21, α ξ g d * Zd (if ↑d = ↑x then 0 else 1) g x_1 * α ξ x_1 x
    rw [i g h]; simp only [sub_mul, sum_sub_distrib]; refine congrArg₂ _ (by simp only [P, α, sum_mul, mul_sum]; sring) ?_
    --> ⊢ ∑ x, ∑ x_1, (∑ x_2 ∈ range 21, ∑ i, Zd (if ↑d = ↑i then 0 else 1) g x_2 * ind x_2 ↑i ↑x ↑x_1) * (ξ (Sum.inl (hF g d)) (Sum.inl (hF g (1 - d))) * ξ (Sum.inl x) (Sum.inl x_1)) = …
    simp only [sum_mul, sum_comm (t := range 21), sum_comm (γ := Fin 6) (α := Fin 2), mul_assoc (Zd _ _ _), ← mul_sum]; refine sc fun k l => sum_congr rfl fun e _ => ?_
    --> k : ℕ;  l : k < 21;  e : Fin 2;  x✝ : e ∈ univ
    --> ⊢ Zd (if ↑d = ↑e then 0 else 1) g k * ∑ i, ∑ i_1, ind k ↑e ↑i ↑i_1 * (… * ξ (Sum.inl i) (Sum.inl i_1)) = α ξ g d * Zd (if ↑d = ↑e then 0 else 1) g k * α ξ k e
    rw [i k l]; simp only [α]; /-> ⊢ Zd (if ↑d = ↑e then 0 else 1) g k * (… * ξ (Sum.inl (hF k e)) (Sum.inl (hF k (1 - e)))) = ξ (Sum.inl (hF g d)) (Sum.inl (hF g (1 - d))) * Zd (if ↑d = ↑e then 0 else 1) g k * ξ (Sum.inl (hF k e)) (Sum.inl (hF k (1 - e))) -/ ring
  have S : ∀ g < 21, ∀ (d : Fin 2) f k, fn f k (YS g d) = fn k f (YS g (1 - d : Fin 2)) := fun g h d f k => by
    --> g : ℕ;  h : g < 21;  d : Fin 2;  f k : SS  ⊢ (fn f k) (YS g ↑d) = (fn k f) (YS g ↑(1 - d))
    simp only [YS, map_add, map_smul, fn_sw, sub_val, show 1 - (1 - d.1) = d by omega]; rw [← fn_sw f k (XE g), XE_sw h]; /-> ⊢ lmd g ↑d • (fn f k) (YL g) + lmd g (1 - ↑d) • (fn k f) (YL g) + (fn f k) (XE g) + (fn f k) (YO g ↑d) + (fn k f) (YO g (1 - ↑d)) = lmd g (1 - ↑d) • (fn k f) (YL g) + lmd g ↑d • (fn f k) (YL g) + (fn f k) (XE g) + (fn k f) (YO g (1 - ↑d)) + (fn f k) (YO g ↑d) -/ ring
  have P1 : ∀ g < 21, ∀ d, P (flip ξ) g d = P ξ g (1 - d) := fun g h d => sum_comm.trans (sum_congr rfl fun C _ => sum_congr rfl fun D _ => by rw [← YS_oo h C.2, S g h, YS_oo h D.2]; /-> g : ℕ;  h : g < 21;  d : Fin 2;  C : Fin 6;  x✝¹ : C ∈ univ;  D : Fin 6;  x✝ : D ∈ univ  ⊢ Koo g ↑(1 - d) ↑C ↑D * flip ξ (Sum.inl D) (Sum.inl C) = Koo g ↑(1 - d) ↑C ↑D * ξ (Sum.inl C) (Sum.inl D) -/ rfl)
  have Y : ∀ g < 21, ∀ d : Fin 2, Λ ξ (YS g d) = P ξ g d + R ξ g d + R (flip ξ) g (1 - d) := fun g h d => by
    --> g : ℕ;  h : g < 21;  d : Fin 2  ⊢ (Λ ξ) (YS g ↑d) = P ξ g d + R ξ g d + R (flip ξ) g (1 - d)
    have r : ∀ d (C : Fin 6) f, SB f (rT g d C) = fn f (phi C) (YS g d) := fun d C f => (YS_phi h C.2 d f).symm
    simp only [Λ1, Fintype.sum_sum_type, eB, Sum.elim_inl, Sum.elim_inr, P, R, flip, r, YS_oo h (Fin.is_lt _), PhiF_eq on h, S g h d (phi _) (v _), mul_comm (ξ _ _), add_mul, sum_add_distrib, sum_comm (γ := Fin 6) (α := Fin m)]
    rw [sum_comm (f := fun p q => PhiF v g (1 - d) q p * ξ (.inr p) (.inr q))]; ring
  have T := two_abs (Λ ξ) (hΛ ξ ▸ bazley hK H (eB v) ξ) (α ξ · 0) (α ξ · 1)
  --> T : ((Half (Λ ξ) (fun x => α ξ x 0) fun x => α ξ x 1) + Half (Λ ξ ∘ₗ sw) (fun x => α ξ x 1) fun x => α ξ x 0) ≤ ∑ p, ∑ q, ∑ r, ∑ s, uM K (eB v) p r q s * (ξ p q * ξ r s)
  rw [show Λ ξ ∘ₗ sw = Λ (flip ξ) from LinearMap.ext Λ2, Half, Half] at T
  refine (congrArg₂ (· + ·) (L ξ) (L (flip ξ))).trans_le (le_of_eq_of_le ?_ T)
  have a0 : ∀ g, α (flip ξ) g 0 = α ξ g 1 := fun _ => rfl
  have a1 : ∀ g, α (flip ξ) g 1 = α ξ g 0 := fun _ => rfl
  have G := sc (n := 21) (f := fun g => 2 * (∑ d, R ξ g d * α ξ g d + ∑ d, R (flip ξ) g d * α (flip ξ) g d) + (∑ d, P ξ g d * α ξ g d + ∑ d, P (flip ξ) g d * α (flip ξ) g d))
    (g := fun g => 2 * ((α ξ g 0 * Λ ξ (YL g + XE g + YO g 0) + α ξ g 1 * Λ ξ (YO g 1)) + (α ξ g 1 * Λ (flip ξ) (YL g + XE g + YO g 0) + α ξ g 0 * Λ (flip ξ) (YO g 1)))) fun g h => by
      --> g : ℕ;  h : g < 21
      --> ⊢ 2 * (∑ d, R ξ g d * α ξ g d + ∑ d, R (flip ξ) g d * α (flip ξ) g d) + (∑ d, P ξ g d * α ξ g d + ∑ d, P (flip ξ) g d * α (flip ξ) g d) = 2 * (α ξ g 0 * (Λ ξ) (YL g + XE g + YO g 0) + α ξ g 1 * (Λ ξ) (YO g 1) + (α ξ g 1 * (Λ (flip ξ)) (YL g + XE g + YO g 0) + α ξ g 0 * (Λ (flip ξ)) (YO g 1)))
      have y0 := Y g h 0; have y1 := Y g h 1; have x := Λ2 (XE g); rw [XE_sw h] at x
      --> y0 : (Λ ξ) (YS g ↑0) = P ξ g 0 + R ξ g 0 + R (flip ξ) g (1 - 0)
      --> y1 : (Λ ξ) (YS g ↑1) = P ξ g 1 + R ξ g 1 + R (flip ξ) g (1 - 1)
      --> x : (Λ ξ) (XE g) = (Λ (flip ξ)) (XE g)
      simp only [Fin.sum_univ_two, a0, a1, P1 g h, sub_zero, sub_self, YS, map_add, map_smul, Λ2, smul_eq_mul, ← x, Fin.val_zero, Fin.val_one, Nat.sub_zero, Nat.sub_self, lmd, Nat.cast_zero, Nat.cast_one] at y0 y1 ⊢
      --> y0 : (if g < 6 then 0.5 else 1) * (Λ ξ) (YL g) + (if g < 6 then 0.5 else 0) * (Λ (flip ξ)) (YL g) + (Λ ξ) (XE g) + (Λ ξ) (YO g 0) + (Λ (flip ξ)) (YO g 1) = P ξ g 0 + R ξ g 0 + R (flip ξ) g 1
      --> y1 : (if g < 6 then 0.5 else 0) * (Λ ξ) (YL g) + (if g < 6 then 0.5 else 1) * (Λ (flip ξ)) (YL g) + (Λ ξ) (XE g) + (Λ ξ) (YO g 1) + (Λ (flip ξ)) (YO g 0) = P ξ g 1 + R ξ g 1 + R (flip ξ) g 0
      --> ⊢ 2 * (R ξ g 0 * α ξ g 0 + R ξ g 1 * α ξ g 1 + (R (flip ξ) g 0 * α ξ g 1 + R (flip ξ) g 1 * α ξ g 0)) + (P ξ g 0 * α ξ g 0 + P ξ g 1 * α ξ g 1 + (P ξ g 1 * α ξ g 1 + P ξ g 0 * α ξ g 0)) = 2 * (α ξ g 0 * ((Λ ξ) (YL g) + (Λ ξ) (XE g) + (Λ ξ) (YO g 0)) + α ξ g 1 * (Λ ξ) (YO g 1) + (α ξ g 1 * ((Λ (flip ξ)) (YL g) + (Λ ξ) (XE g) + (Λ (flip ξ)) (YO g 0)) + α ξ g 0 * (Λ (flip ξ)) (YO g 1)))
      have f0 := (FD.ha.1 g h 0 two_pos).2; have f1 := (FD.ha.1 g h 1 one_lt_two).2
      --> f0 : if g < 6 then ha g 0 = g else ne g = 0;  f1 : if g < 6 then ha g 1 = g else ne g = 0
      split_ifs at y0 y1 f0 f1
      --> h✝ : g < 6
      --> y0 : 0.5 * (Λ ξ) (YL g) + 0.5 * (Λ (flip ξ)) (YL g) + (Λ ξ) (XE g) + (Λ ξ) (YO g 0) + (Λ (flip ξ)) (YO g 1) = P ξ g 0 + R ξ g 0 + R (flip ξ) g 1
      --> y1 : 0.5 * (Λ ξ) (YL g) + 0.5 * (Λ (flip ξ)) (YL g) + (Λ ξ) (XE g) + (Λ ξ) (YO g 1) + (Λ (flip ξ)) (YO g 0) = P ξ g 1 + R ξ g 1 + R (flip ξ) g 0
      --> f0 : ha g 0 = g;  f1 : ha g 1 = g
      · rw [show α ξ g 1 = α ξ g 0 by simp [α, hF, f0, f1]]; /-> ⊢ 2 * (R ξ g 0 * α ξ g 0 + R ξ g 1 * α ξ g 0 + (R (flip ξ) g 0 * α ξ g 0 + R (flip ξ) g 1 * α ξ g 0)) + (P ξ g 0 * α ξ g 0 + P ξ g 1 * α ξ g 0 + (P ξ g 1 * α ξ g 0 + P ξ g 0 * α ξ g 0)) = 2 * (… + α ξ g 0 * (Λ ξ) (YO g 1) + (α ξ g 0 * … + α ξ g 0 * (Λ (flip ξ)) (YO g 1))) -/ linear_combination -2 * α ξ g 0 * (y0 + y1)
      --> h✝ : ¬g < 6
      --> y0 : 1 * (Λ ξ) (YL g) + 0 * (Λ (flip ξ)) (YL g) + (Λ ξ) (XE g) + (Λ ξ) (YO g 0) + (Λ (flip ξ)) (YO g 1) = P ξ g 0 + R ξ g 0 + R (flip ξ) g 1
      --> y1 : 0 * (Λ ξ) (YL g) + 1 * (Λ (flip ξ)) (YL g) + (Λ ξ) (XE g) + (Λ ξ) (YO g 1) + (Λ (flip ξ)) (YO g 0) = P ξ g 1 + R ξ g 1 + R (flip ξ) g 0
      --> f0 f1 : ne g = 0
      · simp only [XE, f0, sum_range_zero, map_zero] at y0 y1 ⊢; /-> y0 : … + 0 + (Λ ξ) (YO g 0) + (Λ (flip ξ)) (YO g 1) = P ξ g 0 + R ξ g 0 + R (flip ξ) g 1;  y1 : … + 0 + (Λ ξ) (YO g 1) + (Λ (flip ξ)) (YO g 0) = P ξ g 1 + R ξ g 1 + R (flip ξ) g 0  ⊢ … = 2 * (α ξ g 0 * ((Λ ξ) (YL g) + 0 + (Λ ξ) (YO g 0)) + α ξ g 1 * (Λ ξ) (YO g 1) + (α ξ g 1 * ((Λ (flip ξ)) (YL g) + 0 + (Λ (flip ξ)) (YO g 0)) + α ξ g 0 * (Λ (flip ξ)) (YO g 1))) -/ linear_combination -2 * α ξ g 0 * y0 - 2 * α ξ g 1 * y1
  --> G : ∑ i ∈ range 21, (2 * (∑ d, R ξ i d * α ξ i d + ∑ d, R (flip ξ) i d * α (flip ξ) i d) + (∑ d, P ξ i d * α ξ i d + ∑ d, P (flip ξ) i d * α (flip ξ) i d)) = ∑ i ∈ range 21, 2 * (α ξ i 0 * (Λ ξ) (YL i + XE i + YO i 0) + α ξ i 1 * (Λ ξ) (YO i 1) + (α ξ i 1 * (Λ (flip ξ)) (YL i + XE i + YO i 0) + α ξ i 0 * (Λ (flip ξ)) (YO i 1)))
  --> ⊢ (long)
  rw [Z1, Z1 (flip ξ), show flip (flip ξ) = ξ from rfl, Z2, Z2]
  simp only [Fin.sum_univ_two, a0, a1, sum_add_distrib (s := range 21), ← mul_sum, Fin.val_zero, Fin.val_one, if_true, zero_ne_one, one_ne_zero, if_false] at G ⊢
  linarith only [G]

lemma glue4 (h : g < 21) (d : Fin 2) (ξ : Fin m → Fin m → ℝ) : 2 * ∑ p, ∑ q, (PhiF v g d p q - ∑ n ∈ range (nf g + nx g), SB (v p) (cmb nb chi (fv g n)) * SB (v q) (vF g n d)) * ξ p q ≤
    ∑ q, (RQ (fun p q => TB (v p) (v q)) fun p => ξ p q) + WT g d := by
  rw [sum_comm]; /-> ⊢ 2 * ∑ y, ∑ x, (PhiF v g d x y - ∑ n ∈ range (nf g + nx g), SB (v x) (cmb nb chi (fv g n)) * SB (v y) (vF g n ↑d)) * ξ x y ≤ … -/ simpa only [PhiF, add_sub_cancel_left, bTB.rq, fn_sum, mul_comm (ξ _ _)] using DE_le h d (v_on on) fun q => ∑ p, ξ p q • v p
lemma glue5 (h : g < 21) (d : Fin 2) (C) : √(∑ p, (r7 (hF g 0) (fun d C p => SB (v p) (rF g d C)) d C p - ∑ n ∈ range (nf g + nx g), SB (v p) (cmb nb chi (fv g n)) * rh g n d C) ^ 2) ≤ dlt g d C := by
  refine sqrt_le_sqrt ?_
  --> ⊢ ∑ p, … ≤ rnorm g (↑d) C (if C < 6 then C else ha g 0) ((if C < 6 then 1 else 0.5) - 2 * kd C (ha g 0))
  have e : ∀ p, r7 (hF g 0) (fun d C p => SB (v p) (rF g d C)) d C p = SB (v p) ((cmb nb chi fun p => (if C < 6 then ru g d C p else if g < 6 then rc0 g p / 4 else 0) + -4 * kd C (ha g 0) * if g < 6 then rc0 g p / 4 else 0) +
      ((if C < 6 then 1 else 0.5) - 2 * kd C (ha g 0)) • rhoF g (if C < 6 then C else ha g 0)) := fun p => by
    --> p : Fin m
    --> ⊢ … = SB (v p) ((cmb nb chi fun p => (if C < 6 then ru g (↑d) C p else if g < 6 then rc0 g p / 4 else 0) + -4 * kd C (ha g 0) * if g < 6 then rc0 g p / 4 else 0) + … • rhoF g (if C < 6 then C else ha g 0))
    have l := (FD.ha.1 g h 0 two_pos).1
    --> l : ha g 0 < 6
    simp only [r7, rF, bSB.addr, bSB.smulr, zf_c, dot_lin, ← hF_v h, Fin.val_zero, Nat.reduceLT, if_false]
    by_cases k : C = ha g 0 <;> simp only [kd, k, l, if_true, if_false] <;> ring
  simp only [e]; clear e; generalize (if C < 6 then 1 else 0.5 : ℝ) - 2 * kd C (ha g 0) = t; generalize (if C < 6 then C else ha g 0) = D
  --> t : ℝ;  D : ℕ
  --> ⊢ ∑ x, (SB (v x) ((cmb nb chi fun p => (if C < 6 then ru g (↑d) C p else if g < 6 then rc0 g p / 4 else 0) + -4 * kd C (ha g 0) * if g < 6 then rc0 g p / 4 else 0) + t • rhoF g D) - ∑ n ∈ range (nf g + nx g), SB (v x) (cmb nb chi (fv g n)) * rh g n (↑d) C) ^ 2 ≤ rnorm g (↑d) C D t
  refine le_of_eq_of_le (sum_congr rfl fun p _ => congrArg (· ^ 2) ?_) ((bessel on (cmb nb chi (rem g d C) + t • rhoF g D)).trans_eq ?_)
  --> p : Fin m;  x✝ : p ∈ univ
  --> ⊢ SB (v p) … - ∑ n ∈ range (nf g + nx g), SB (v p) (cmb nb chi (fv g n)) * rh g n (↑d) C = SB (v p) (cmb nb chi (rem g (↑d) C) + t • rhoF g D)
  · simp only [bSB.addr, zf_c, mul_comm _ (rh _ _ _ _), sum_dot _ _ fun p n => fv g n p]; simp only [dot, rem, mul_sub, sum_sub_distrib]; ring
  --> ⊢ SB (cmb nb chi (rem g (↑d) C) + t • rhoF g D) (cmb nb chi (rem g (↑d) C) + t • rhoF g D) - ∑ A ∈ range 6, SB (phi A) (cmb nb chi (rem g (↑d) C) + t • rhoF g D) ^ 2 = rnorm g (↑d) C D t
  · simp only [bSB.addr, bSB.addl, bSB.smull, bSB.smulr, phi_cmb, SB_comm (rhoF _ _) (cmb _ _ _), rho_rho h]; simp only [phi, rho_cmb h, qS]; rw [QF_d ov, rnorm, QF]; simp only [dot]; ring
lemma glue6 (h : g < 21) (n) (d : Fin 2) (s : Bool) : (∀ C, C ≠ 6 → |if C = 7 then rh g n d C else mg (fun d : Fin 2 => rh g n d C) d s| ≤ cc g n d (if s then 1 else 0) C) ∧
    √(∑ p, mg (fun d : Fin 2 => SB (v p) (vF g n d)) d s ^ 2) ≤ cc g n d (if s then 1 else 0) 6 := by
  obtain ⟨a, b, e, f⟩ : ∃ a b : ℝ, (∀ x, mg x d s = a * x 0 + b * x 1) ∧ ∀ x y, mrg x y d (if s then 1 else 0) = a * x + b * y :=
    ⟨mg ![1, 0] d s, mg ![0, 1] d s, by cases s <;> fin_cases d <;> simp [mg, mrg, sub_eq_add_neg]⟩
  generalize (if s then 1 else 0) = t at *
  --> t : ℕ;  f : ∀ (x y : ℝ), mrg x y (↑d) t = a * x + b * y
  --> ⊢ (∀ (C : ℕ), C ≠ 6 → … ≤ cc g n (↑d) t C) ∧ … ≤ cc g n (↑d) t 6
  refine ⟨fun C k => by rw [cc, if_neg k, e, f]; rfl, ?_⟩
  --> ⊢ √(∑ p, mg (fun d => SB (v p) (vF g n ↑d)) d s ^ 2) ≤ cc g n (↑d) t 6
  rw [cc, if_pos rfl]; by_cases k : n < nf g <;> simp only [vF, k, if_true, if_false, e]
  swap; /-> k : ¬n < nf g  ⊢ √(∑ x, (a * SB (v x) 0 + b * SB (v x) 0) ^ 2) ≤ 0 -/ simp [SB_0]
  --> k : n < nf g
  --> ⊢ √(∑ x, (a * SB (v x) (dcm g (vd g n ↑0)) + b * SB (v x) (dcm g (vd g n ↑1))) ^ 2) ≤ √(∑ i ∈ range (nd g), vm g n (↑d) t i * ∑ j ∈ range (nd g), vm g n (↑d) t j * ov (dom g i) (dom g j) - ∑ A ∈ range 6, (∑ i ∈ range (nd g), vm g n (↑d) t i * so A (dom g i)) ^ 2)
  refine sqrt_le_sqrt (le_of_eq_of_le (sum_congr rfl fun p _ => congrArg (· ^ 2) ?_) ((bessel on (dcm g (vm g n d t))).trans_eq (congrArg₂ _ ?_ (sc fun A _ => congrArg (· ^ 2) ?_))))
  --> p : Fin m;  x✝ : p ∈ univ
  --> ⊢ a * SB (v p) (dcm g (vd g n ↑0)) + b * SB (v p) (dcm g (vd g n ↑1)) = SB (v p) (dcm g (vm g n (↑d) t))
  · simp only [dcm, cmb, bSB.cr, vm, f, mul_sum, ← sum_add_distrib, Fin.val_zero, Fin.val_one]; /-> ⊢ ∑ x ∈ range (nd g), (a * (vd g n 0 x * SB (v p) (chi (dom g x))) + b * (vd g n 1 x * SB (v p) (chi (dom g x)))) = ∑ i ∈ range (nd g), (a * vd g n 0 i + b * vd g n 1 i) * SB (v p) (chi (dom g i)) -/ sring
  --> ⊢ SB (dcm g (vm g n (↑d) t)) (dcm g (vm g n (↑d) t)) = …
  · exact (bSB.qf (fun i a j b => chi_S (bp (domb h a)) (bp (domb h b))) _ _).trans (QF_d _ _ _)
  --> A : ℕ;  x✝ : A < 6
  --> ⊢ SB (phi A) (dcm g (vm g n (↑d) t)) = ∑ i ∈ range (nd g), vm g n (↑d) t i * so A (dom g i)
  · rw [dcm, cmb, bSB.cr]; /-> ⊢ ∑ i ∈ range (nd g), vm g n (↑d) t i * SB (phi A) (chi (dom g i)) = … -/ exact sc fun i a => congrArg _ (zf_phi A (domb h a))
lemma glue3 {hv} (H : ∀ e < 2, ∀ y, PS e (vy v y) ≤ RQ hv y) {c} (hc : c < NC) (y) : (cx c 0 * rho 0 + cx c 1 * rho 1 - cn c 6) * ∑ p, y p * y p +
    ∑ g ∈ range 21, ∑ n ∈ range (nf g + nx g), cth c g (ft g n) * (∑ p, SB (v p) (cmb nb chi (fv g n)) * y p) ^ 2 + (cx c 0 * bet 0 + cx c 1 * bet 1) * RQ (fun p q => TB (v p) (v q)) y ≤
    RQ hv y + ∑ A : Fin 6, cn c A * RQ (MZ v A) y := by
  obtain ⟨c0, x0, x1, xx, P⟩ := FD.cls c hc
  --> c0 : 0 ≤ cn c 6;  x0 : 0 ≤ cx c 0;  x1 : 0 ≤ cx c 1;  xx : cx c 0 + cx c 1 = 1
  --> P : psd nb fun p q => ∑ e ∈ range 2, cx c e * Hv e p q + if q ≤ p then ∑ A ∈ range 7, cn c A * Mm p q A - ∑ g ∈ range 21, ∑ t ∈ range (nt g), cth c g t * GM p q g t else 0
  replace P : 0 ≤ QF nb _ _ _ := P (zf (vy v y))
  --> P : 0 ≤ QF nb (fun p q => …) (zf (vy v y)) (zf (vy v y))
  rw [QF_cg (B := fun p q => ∑ e ∈ range 2, cx c e * Hv e p q + (∑ A ∈ range 7, cn c A * Mm p q A - ∑ g ∈ range 21, ∑ t ∈ range (nt g), cth c g t * GM p q g t)) fun p _ q _ => by
    --> p : ℕ;  x✝¹ : p < nb;  q : ℕ;  x✝ : q < nb
    --> ⊢ (∑ e ∈ range 2, cx c e * Hv e p q + if q ≤ p then ∑ A ∈ range 7, cn c A * Mm p q A - ∑ g ∈ range 21, ∑ t ∈ range (nt g), cth c g t * GM p q g t else 0) = ∑ e ∈ range 2, cx c e * Hv e p q + (∑ A ∈ range 7, cn c A * Mm p q A - ∑ g ∈ range 21, ∑ t ∈ range (nt g), cth c g t * GM p q g t)
    split_ifs with h; rfl; simp [Mm, GM, h]] at P
  --> P : 0 ≤ QF nb (fun p q => ∑ e ∈ range 2, cx c e * Hv e p q + (∑ A ∈ range 7, cn c A * Mm p q A - …)) (zf (vy v y)) (zf (vy v y))
  simp only [QF_add, QF_sub, QF_sum, QF_mul, Mm_eq] at P
  --> P : 0 ≤ ∑ x ∈ range 2, cx c x * QF nb (Hv x) (zf (vy v y)) (zf (vy v y)) + (∑ x ∈ range 7, cn c x * Mq x (zf (vy v y)) - ∑ x ∈ range 21, ∑ x_1 ∈ range (nt x), cth c x x_1 * QF nb (fun i j => GM i j x x_1) (zf (vy v y)) (zf (vy v y)))
  rw [sc (n := 21) (g := fun g => ∑ n ∈ range (nf g + nx g), cth c g (ft g n) * (∑ p, SB (v p) (cmb nb chi (fv g n)) * y p) ^ 2) fun g h => by
    --> g : ℕ;  h : g < 21
    --> ⊢ ∑ x ∈ range (nt g), cth c g x * QF nb (fun i j => GM i j g x) (zf (vy v y)) (zf (vy v y)) = …
    rw [sc (g := fun t => ∑ n ∈ range (nf g + nx g), if ft g n = t then cth c g t * (∑ p, SB (v p) (cmb nb chi (fv g n)) * y p) ^ 2 else 0) fun t k => by
      --> t : ℕ;  k : t < nt g
      --> ⊢ cth c g t * QF nb (fun i j => GM i j g t) (zf (vy v y)) (zf (vy v y)) = ∑ n ∈ range (nf g + nx g), if ft g n = t then cth c g t * … else 0
      simp only [GM, if_pos k, tw]
      --> ⊢ cth c g t * QF nb (fun i j => if j ≤ i then (if j = i then 1 else 2) * ∑ n ∈ range (nf g + nx g), if ft g n = t then fv g n i * fv g n j else 0 else 0) (zf (vy v y)) (zf (vy v y)) = …
      rw [QF_tri (B := fun p q => ∑ n ∈ range (nf g + nx g), if ft g n = t then fv g n p * fv g n q else 0) fun _ _ _ _ => ⟨rfl, by simp only [mul_comm]⟩, QF_sum, mul_sum]
      --> ⊢ ∑ i ∈ range (nf g + nx g), cth c g t * QF nb (fun p q => if ft g i = t then fv g i p * fv g i q else 0) (zf (vy v y)) (zf (vy v y)) = …
      refine sc fun n _ => ?_
      --> n : ℕ;  x✝ : n < nf g + nx g
      --> ⊢ cth c g t * QF nb (fun p q => if ft g n = t then fv g n p * fv g n q else 0) (zf (vy v y)) (zf (vy v y)) = …
      split_ifs
      --> h✝ : ft g n = t  ⊢ cth c g t * QF nb (fun p q => fv g n p * fv g n q) (zf (vy v y)) (zf (vy v y)) = …
      · rw [QF_one, ← zf_c, vy, bSB.cl, sq]; /-> ⊢ cth c g t * ((∑ i, y i * SB (v i) (cmb nb chi (fv g n))) * ∑ i, y i * SB (v i) (cmb nb chi (fv g n))) = cth c g t * (… * ∑ p, SB (v p) (cmb nb chi (fv g n)) * y p) -/ simp only [mul_comm (y _)]
      --> h✝ : ¬ft g n = t  ⊢ cth c g t * QF nb (fun p q => 0) (zf (vy v y)) (zf (vy v y)) = 0
      · simp [QF], sum_comm]
    --> ⊢ (∑ y_1 ∈ range (nf g + nx g), ∑ x ∈ range (nt g), if ft g y_1 = x then cth c g x * (∑ p, SB (v p) (cmb nb chi (fv g y_1)) * y p) ^ 2 else 0) = …
    exact sc fun n k => by simp [FD.ft g h n k], sum_range_succ _ 6, Finset.sum_range (n := 6), sum_range_succ, sum_range_one] at P
  --> P : 0 ≤ cx c 0 * QF nb (Hv 0) (zf (vy v y)) (zf (vy v y)) + cx c 1 * QF nb (Hv 1) (zf (vy v y)) (zf (vy v y)) + (∑ i, cn c ↑i * Mq (↑i) (zf (vy v y)) + cn c 6 * Mq 6 (zf (vy v y)) - ∑ i ∈ range 21, ∑ n ∈ range (nf i + nx i), cth c i (ft i n) * (∑ p, SB (v p) (cmb nb chi (fv i n)) * y p) ^ 2)
  have S : ∑ p, y p * y p = SB (vy v y) (vy v y) := by rw [vy, ← bSB.rq]; /-> ⊢ ∑ p, y p * y p = RQ (fun p q => SB (v p) (v q)) y -/ simp [RQ, v_on on _ _]
  have M : Mq 6 (zf (vy v y)) ≤ SB (vy v y) (vy v y) := by
    obtain ⟨u, hu⟩ := Mq_le (A := 6) (by simp) (zf (vy v y))
    --> u : ℕ → ℝ;  hu : Mq 6 (zf (vy v y)) ≤ 2 * dot nb u (zf (vy v y)) - QF nb (Nm 6) u u
    have := SB_nn (vy v y - cmb nb chi u)
    --> this : 0 ≤ SB (vy v y - cmb nb chi u) (vy v y - cmb nb chi u)
    rw [bSB.subl, bSB.subr, bSB.subr, SB_comm (cmb _ _ _) (vy _ _), qS, zf_c] at this
    --> this : 0 ≤ SB (vy v y) (vy v y) - dot nb (zf (vy v y)) u - (dot nb (zf (vy v y)) u - QF nb ov u u)
    rw [QF_cg (B := ov) fun p a q b => by rcases le_total p q with k | k <;> simp [Nm, Nm0, k, ov_s p a q b], dot_comm] at hu; /-> hu : Mq 6 (zf (vy v y)) ≤ 2 * dot nb (zf (vy v y)) u - QF nb ov u u -/ linarith only [hu, this]
  simp only [MZ_eq]; rw [S, bTB.rq, ← vy]
  --> ⊢ … * SB (vy v y) (vy v y) + … + (cx c 0 * bet 0 + cx c 1 * bet 1) * TB (vy v y) (vy v y) ≤ RQ hv y + ∑ x, cn c ↑x * Mq (↑x) (zf (vy v y))
  have h0 := mul_le_mul_of_nonneg_left (H 0 two_pos y) x0; have h1 := mul_le_mul_of_nonneg_left (H 1 one_lt_two y) x1
  --> h0 : cx c 0 * PS 0 (vy v y) ≤ cx c 0 * RQ hv y;  h1 : cx c 1 * PS 1 (vy v y) ≤ cx c 1 * RQ hv y
  unfold PS at h0 h1
  --> h0 : cx c 0 * (QF nb (Hv 0) (zf (vy v y)) (zf (vy v y)) + rho 0 * SB (vy v y) (vy v y) + bet 0 * TB (vy v y) (vy v y)) ≤ cx c 0 * RQ hv y
  --> h1 : cx c 1 * (QF nb (Hv 1) (zf (vy v y)) (zf (vy v y)) + rho 1 * SB (vy v y) (vy v y) + bet 1 * TB (vy v y) (vy v y)) ≤ cx c 1 * RQ hv y
  linarith only [P, h0, h1, mul_le_mul_of_nonneg_left M c0, congrArg (· * RQ hv y) xx]
omit on in
lemma glueK (h : g < 21) (d) (C : Fin 6) (f) : SB f (rF g d C) = SB f (rT g d C) + if C = hF g 0 then
    (∑ n ∈ range (nf g + nx g), kap g n * (rh g n 0 (hF g 0) + rh g n 1 (hF g 0)) * (SB f (vF g n 0) + SB f (vF g n 1))) / 2 else 0 := by
  have e : ha g 0 = _ := hF_v h 0
  --> e : ha g 0 = ↑(hF g 0)
  have : dot nb (zf f) (gv g) = ∑ n ∈ range (nf g + nx g), kap g n * (rh g n 0 (hF g 0) + rh g n 1 (hF g 0)) * (SB f (vF g n 0) + SB f (vF g n 1)) := by
    rw [← zf_c, sum_range_add, sc (n := nx g) (g := fun _ => 0) fun n _ => by simp [vF, SB_0], sum_const_zero, add_zero]
    --> ⊢ SB f (cmb nb chi (gv g)) = ∑ x ∈ range (nf g), kap g x * (rh g x 0 ↑(hF g 0) + rh g x 1 ↑(hF g 0)) * (SB f (vF g x 0) + SB f (vF g x 1))
    unfold gv; rw [dcm_eq h, dcm, cmb, bSB.cr]; simp only [sum_mul]; rw [sum_comm]
    --> ⊢ ∑ y ∈ range (nf g), ∑ x ∈ range (nd g), kap g y * (rh g y 0 (ha g 0) + rh g y 1 (ha g 0)) * (vd g y 0 x + vd g y 1 x) * SB f (chi (dom g x)) = …
    refine sc fun n k => ?_
    --> n : ℕ;  k : n < nf g
    --> ⊢ ∑ x ∈ range (nd g), kap g n * (rh g n 0 (ha g 0) + rh g n 1 (ha g 0)) * (vd g n 0 x + vd g n 1 x) * SB f (chi (dom g x)) = kap g n * (rh g n 0 ↑(hF g 0) + rh g n 1 ↑(hF g 0)) * (SB f (vF g n 0) + SB f (vF g n 1))
    simp only [vF, if_pos k, dcm, cmb, bSB.cr, ← sum_add_distrib, mul_sum, e]; /-> ⊢ ∑ x ∈ range (nd g), … * (vd g n 0 x + vd g n 1 x) * SB f (chi (dom g x)) = ∑ i ∈ range (nd g), kap g n * (rh g n 0 ↑(hF g 0) + rh g n 1 ↑(hF g 0)) * (vd g n 0 i * SB f (chi (dom g i)) + vd g n 1 i * SB f (chi (dom g i))) -/ sring
  simp only [rF, rT, if_pos C.2, one_smul, bSB.addr, zf_c, ru, dot_lin, ← this, kd, e, Fin.val_inj]; /-> ⊢ dot nb (zf f) (rc g d ↑C) + (if C = hF g 0 then 1 else 0) / 2 * dot nb (zf f) (gv g) + SB f (rhoF g ↑C) = dot nb (zf f) (rc g d ↑C) + SB f (rhoF g ↑C) + if C = hF g 0 then dot nb (zf f) (gv g) / 2 else 0 -/ split_ifs <;> ring
omit on in
lemma glue0 (f : SS) (y : Fin 6 → ℝ) : ∑ A : Fin 6, SB f (cmb nb chi (Hs 0 A)) * y A =
    ∑ g ∈ range 21, ∑ d : Fin 2, (2 * (SB f (rF g d 7) - SB f (rF g d (hF g (1 - d)))) * y (hF g d) + SB f (rF g d (hF g d)) * y (hF g (1 - d))) := by
  let r := fun g (d : Fin 2) (C : Fin 6) => SB f (cmb nb chi (ru g d C))
  rw [sc (n := 21) (g := fun g => (if g < 6 then SB f (cmb nb chi (rc0 g)) * y (Fin.ofNat 6 g) else 0) - ∑ d, (2 * r g d (hF g (1 - d)) * y (hF g d) - r g d (hF g d) * y (hF g (1 - d)))) fun g h => by
    --> g : ℕ;  h : g < 21
    --> ⊢ … = (if g < 6 then SB f (cmb nb chi (rc0 g)) * y (Fin.ofNat 6 g) else 0) - ∑ d, (2 * r g d (hF g (1 - d)) * y (hF g d) - r g d (hF g d) * y (hF g (1 - d)))
    have f0 := (FD.ha.1 g h 0 two_pos).2; have f1 := (FD.ha.1 g h 1 one_lt_two).2
    --> f0 : if g < 6 then ha g 0 = g else ne g = 0;  f1 : if g < 6 then ha g 1 = g else ne g = 0
    simp only [Fin.sum_univ_two, sub_zero, sub_self, rF, Fin.is_lt, if_true, Nat.reduceLT, if_false, bSB.addr, bSB.smulr, r]
    by_cases k : g < 6 <;> simp only [k, if_true, if_false] at f0 f1 ⊢
    --> k : g < 6;  f0 : ha g 0 = g;  f1 : ha g 1 = g  ⊢ (long)
    · rw [show SB f (cmb nb chi fun p => rc0 g p / 4) = SB f (cmb nb chi (rc0 g)) / 4 by simp only [zf_c, dot, sum_div, mul_div_assoc]]
      simp only [hF, Fin.val_zero, Fin.val_one, f0, f1, Fin.val_ofNat, Nat.mod_eq_of_lt k]; ring
    --> k : ¬g < 6;  f0 f1 : ne g = 0  ⊢ (long)
    · have a : ∀ C, rhoF g C = 0 := by simp [rhoF, rq, cmb, f0]
      simp only [a, show (cmb nb chi fun _ => 0) = 0 by simp [cmb], SB_0]; ring, sum_sub_distrib, eq_sub_iff_add_eq, ← sum_filter, show (range 21).filter (· < 6) = range 6 by decide, Finset.sum_range (n := 6)]
  --> ⊢ … + ∑ x ∈ range 21, ∑ d, (2 * r x d (hF x (1 - d)) * y (hF x d) - r x d (hF x d) * y (hF x (1 - d))) = ∑ i, SB f (cmb nb chi (rc0 ↑i)) * y (Fin.ofNat 6 ↑i)
  have : ∀ A : Fin 6, SB f (cmb nb chi (rc0 A)) = SB f (cmb nb chi (Hs 0 A)) + ∑ g ∈ range 21, ∑ d, (2 * kd (hF g d) A * r g d (hF g (1 - d)) - kd (hF g (1 - d)) A * r g d (hF g d)) := fun A => by
    --> A : Fin 6
    --> ⊢ SB f (cmb nb chi (rc0 ↑A)) = SB f (cmb nb chi (Hs 0 ↑A)) + ∑ g ∈ range 21, ∑ d, (2 * kd ↑(hF g d) ↑A * r g d (hF g (1 - d)) - kd ↑(hF g (1 - d)) ↑A * r g d (hF g d))
    simp only [r, zf_c, dot, rc0, mul_add, sum_add_distrib, add_right_inj, Finset.sum_range (n := 2), mul_sum, ← sum_sub_distrib, sum_comm (s := range nb)]
    --> ⊢ ∑ x ∈ range 21, ∑ y, ∑ x_1 ∈ range nb, zf f x_1 * (2 * kd (ha x ↑y) ↑A * ru x (↑y) (ha x (1 - ↑y)) x_1 - kd (ha x (1 - ↑y)) ↑A * ru x (↑y) (ha x ↑y) x_1) = ∑ x ∈ range 21, ∑ x_1, ∑ x_2 ∈ range nb, (2 * kd ↑(hF x x_1) ↑A * (zf f x_2 * ru x (↑x_1) (↑(hF x (1 - x_1))) x_2) - kd ↑(hF x (1 - x_1)) ↑A * (zf f x_2 * ru x (↑x_1) (↑(hF x x_1)) x_2))
    refine sc fun g h => ?_
    --> g : ℕ;  h : g < 21
    --> ⊢ ∑ y, ∑ x ∈ range nb, zf f x * (2 * kd (ha g ↑y) ↑A * ru g (↑y) (ha g (1 - ↑y)) x - kd (ha g (1 - ↑y)) ↑A * ru g (↑y) (ha g ↑y) x) = ∑ x, ∑ x_1 ∈ range nb, (2 * kd ↑(hF g x) ↑A * (zf f x_1 * ru g (↑x) (↑(hF g (1 - x))) x_1) - kd ↑(hF g (1 - x)) ↑A * (zf f x_1 * ru g (↑x) (↑(hF g x)) x_1))
    simp only [← sub_val, hF_v h]; /-> ⊢ ∑ x, ∑ x_1 ∈ range nb, zf f x_1 * (2 * kd ↑(hF g x) ↑A * ru g (↑x) (↑(hF g (1 - x))) x_1 - kd ↑(hF g (1 - x)) ↑A * ru g (↑x) (↑(hF g x)) x_1) = … -/ sring
  simp only [this, Fin.ofNat_val_eq_self, add_mul, sum_add_distrib, add_right_inj, sum_mul, sum_comm (γ := Fin 6)]
  --> ⊢ … = ∑ x ∈ range 21, ∑ y_1, ∑ x_1, (2 * kd ↑(hF x y_1) ↑x_1 * r x y_1 (hF x (1 - y_1)) - kd ↑(hF x (1 - y_1)) ↑x_1 * r x y_1 (hF x y_1)) * y x_1
  exact sc fun g _ => sum_congr rfl fun d _ => by simp [kd, Fin.val_inj, sub_mul]

end Fk
end

open MeasureTheory
noncomputable section
namespace Fk
open Finset Real
open scoped RealInnerProductSpace
open Numerics hiding nn cf erf

variable [FA : FA_] [FB : FB_] [FC : FC_] [FD : FD_] [FX : FE_]
def KU (x : Space) : ℝ := CK x - gsum 22 2 (‖x - 0‖ ^ 2)
lemma KU_pt : Pt KU := CK_pt.sub (gsum_bi le_rfl 0).pt
lemma cc0 (g n d s C) : 0 ≤ cc g n d s C := ite_nonneg (ite_nonneg (sqrt_nonneg _) le_rfl) (abs_nonneg _)
lemma cT0 (g d C) : 0 ≤ cT g d C := ite_nonneg (sqrt_nonneg _) le_rfl
lemma cD0 (g d C) : 0 ≤ cD g d C := ite_nonneg le_rfl (sqrt_nonneg _)
theorem fock_low {m} (v : Fin m → SS) (on : ON (eB v)) (x : F (Md m)) (hx : ∑ i, b i (a i x) = (12:ℝ) • x) : 0 ≤ FE (hM U0 (eB v)) (uM KU (eB v)) x x + (ew0 - (-31.52)) * ⟪x, x⟫ := by
  obtain ⟨hv, h1, h2⟩ := glue1 on
  --> hv : Fin m → Fin m → ℝ;  h1 : ∀ e < 2, ∀ (y : Fin m → ℝ), PS e (vy v y) ≤ RQ hv y
  --> h2 : ∀ (y : Fin 6 ⊕ Fin m → ℝ), ((RQ (fun A B => ho ↑A ↑B) fun A => y (Sum.inl A)) + 2 * ∑ p, ∑ A, SB (v p) (cmb nb chi (Hs 0 ↑A)) * (y (Sum.inr p) * y (Sum.inl A)) + RQ hv fun p => y (Sum.inr p)) ≤ RQ (hM U0 (eB v)) y
  have oe : ∀ T (A : Fin 6), ocn T A = occ T A := fun T A => Finset.sum_range _
  have M := many hF _ _ hv (fun p q => TB (v p) (v q)) _ _ (fun g d C p => SB (v p) (rF g d C)) _ (fun g => nf g + nx g) (fun g n p => SB (v p) (cmb nb chi (fv g n))) (fun g n d C => rh g n d C) (fun g n d p => SB (v p) (vF g n d))
    (fun g n d s C => cc g n d (if s then 1 else 0) C) (fun g d C => dlt g d C) (fun g d => WT g d) smu sbe (fun T g n => sth T g (ft g n)) kap (fun g d C p => SB (v p) (rT g d C)) FX.kap
    (fun g h => by
      --> g : ℕ;  h : g < 21  ⊢ hF g 1 = hF g 0 ∨ ∀ (n : ℕ), kap g n = 0
      have f0 := (FD.ha.1 g h 0 two_pos).2; have f1 := (FD.ha.1 g h 1 one_lt_two).2
      --> f0 : if g < 6 then ha g 0 = g else ne g = 0;  f1 : if g < 6 then ha g 1 = g else ne g = 0
      split_ifs at f0 f1 with k; exacts [.inl (by simp [hF, f0, f1]), .inr fun n => if_neg k]) (fun g h => by
      --> g : ℕ;  h : g < 21  ⊢ hF g 1 = hF g 0 ∨ ∀ (d : Fin 2) (p : Fin m), SB (v p) (rF g (↑d) 7) = 0
      have f0 := (FD.ha.1 g h 0 two_pos).2; have f1 := (FD.ha.1 g h 1 one_lt_two).2
      --> f0 : if g < 6 then ha g 0 = g else ne g = 0;  f1 : if g < 6 then ha g 1 = g else ne g = 0
      split_ifs at f0 f1 with k; exacts [.inl (by simp [hF, f0, f1]), .inr fun d p => by simp [rF, rhoF, rq, cmb, f0, k, SB_0]]) (fun g h d C p => glueK h d C (v p)) (by exact fun p y => glue0 (v p) y) h2
    (glue2 on KU_pt fun x h => by simpa only [KU, CK, sub_zero] using wq_le (norm_pos_iff.2 h)) (fun T h => by
      --> T : ℕ;  h : T < 4096
      --> ⊢ 0 < sbe T ∧ (∀ g < 21, ∀ n < nf g + nx g, 0 < sth T g (ft g n)) ∧ ∀ (y : Fin m → ℝ), smu T * ∑ p, y p * y p + ∑ g ∈ range 21, ∑ n ∈ range (nf g + nx g), sth T g (ft g n) * (∑ p, SB (v p) (cmb nb chi (fv g n)) * y p) ^ 2 + sbe T * RQ (fun p q => TB (v p) (v q)) y ≤ RQ hv y + ∑ A, occ T A * RQ (MZ v A) y
      obtain ⟨-, b0, c0, c1, o, t0⟩ := FX.sec T h
      --> b0 : 0 < sbe T;  c0 : cl T 0 < NC;  c1 : cl T 1 < NC
      --> o : ∀ A < 6, ocn T A = (cn (cl T 0) A + cn (cl T 1) A) / 2;  t0 : ∀ g < 21, ∀ t < nt g, 0 < sth T g t
      refine ⟨b0, fun g a n k => t0 g a _ (FD.ft g a n k), fun y => ?_⟩
      --> y : Fin m → ℝ
      simp only [← oe, o _ (Fin.is_lt _), sth, div_mul_eq_mul_div, ← sum_div, add_mul, sum_add_distrib, smu, sbe, cmu, cbe]
      linarith only [glue3 on h1 c0 y, glue3 on h1 c1 y]) (fun y => by rw [bTB.rq]; exact TB_nn _) (fun g h => glue4 on h) (fun g h d C _ => glue5 on h d C) (fun g h => glue6 on h) x hx
  clear h1 h2
  obtain ⟨y, E⟩ : ∃ y, E3 (nm x) om y := ⟨fun T => nm x T ^ 2 / om T, fun T h => have p := (FX.sec T h).1; ⟨(mul_div_cancel₀ _ p.ne').symm, p.le, by positivity⟩⟩
  have N : ⟪x, x⟫ = ∑ T ∈ range 4096, om T * y T := by rw [Pj_sum]; /-> ⊢ ∑ T ∈ range 4096, ⟪(Pj T) x, (Pj T) x⟫ = ∑ T ∈ range 4096, om T * y T -/ exact sc fun T h => (real_inner_self_eq_norm_sq _).trans (E T h).1
  have H1 : ∑ T ∈ range 4096, (∑ s ∈ range 2, ∑ A ∈ range 6, ∑ B ∈ range 6, (hc1 A B + hc1 B A) / 2 * hp1 T s A B) * y T ≤ -∑ A, ∑ B, Fo (fun A B : Fin 6 => ho A B) (fun A B C D => Zh A B C D) A B * eta1 x A B := by
    refine le_of_eq_of_le ?_ ((sum_le_sum fun (s : Fin 2) (_ : s ∈ univ) => hop (fun A : Fin 6 => b (.inl A, s) x) (fun A => DN A s om) (fun A => DN A s y) (fun A => by rw [nm_b]; /-> s : Fin 2;  x✝ : s ∈ univ;  A : Fin 6  ⊢ E3 (DN (↑A) (↑s) (nm x)) (DN (↑A) (↑s) om) (DN (↑A) (↑s) y) -/ exact E.dn A s)
      (fun A B => -Fh A B) (fun A B => hc1 A B) fun A B => by simp only [hc1, Fin.val_inj]).trans_eq ?_)
    --> ⊢ … = ∑ i, ∑ i_1, ∑ j, (hc1 ↑i_1 ↑j + hc1 ↑j ↑i_1) / 2 * ∑ T ∈ range 4096, DN (↑i_1) (↑i) om T * DN (↑j) (↑i) y T
    · simp only [DN_adj]; /-> ⊢ … = ∑ x, ∑ x_1, ∑ x_2, (hc1 ↑x_1 ↑x_2 + hc1 ↑x_2 ↑x_1) / 2 * ∑ T ∈ range 4096, UP (↑x_2) (↑x) (DN (↑x_1) (↑x) om) T * y T -/ simp only [Finset.sum_range (n := 2), Finset.sum_range (n := 6), sum_mul, mul_sum, sum_comm (s := range 4096), mul_assoc, show ∀ T s A B, hp1 T s A B = UP B s (DN A s om) T from fun _ _ _ _ => rfl]
    --> ⊢ ∑ i, ∑ i_1, ∑ j, -Fh ↑i_1 ↑j * ⟪(b (Sum.inl i_1, i)) x, (b (Sum.inl j, i)) x⟫ = …
    · simp only [Fh, Fo, Finset.sum_range (n := 6), eta1, mul_sum, neg_mul, sum_neg_distrib, sum_comm (γ := Fin 2) (α := Fin 6)]
  have H2 : ∑ T ∈ range 4096, (∑ s ∈ range 2, ∑ t ∈ range 2, ∑ A ∈ range 6, ∑ B ∈ range 6, ∑ C ∈ range 6, ∑ D ∈ range 6, (hc2 A B C D + hc2 C D A B) / 2 * hp4 T s t A B C D) * y T ≤
      ∑ A : Fin 6, ∑ B : Fin 6, ∑ C : Fin 6, ∑ D : Fin 6, Zh A B C D * eta2 x A B C D := by
    refine le_of_eq_of_le ?_ ((sum_le_sum fun (s : Fin 2) (_ : s ∈ univ) => sum_le_sum fun (t : Fin 2) (_ : t ∈ univ) => hop (fun A : Fin 6 × Fin 6 => b (.inl A.2, t) (b (.inl A.1, s) x)) (fun A => DN A.2 t (DN A.1 s om)) (fun A => DN A.2 t (DN A.1 s y))
      (fun A => by rw [nm_b, nm_b]; exact (E.dn _ _).dn _ _) (fun A B => Zh A.1 A.2 B.1 B.2) (fun A B => hc2 A.1 A.2 B.1 B.2) fun A B => by simp only [hc2, Fin.val_inj, Prod.ext_iff]).trans_eq ?_)
    --> ⊢ … = ∑ i, ∑ i_1, ∑ i_2, ∑ j, (hc2 ↑i_2.1 ↑i_2.2 ↑j.1 ↑j.2 + hc2 ↑j.1 ↑j.2 ↑i_2.1 ↑i_2.2) / 2 * ∑ T ∈ range 4096, DN (↑i_2.2) (↑i_1) (DN (↑i_2.1) (↑i) om) T * DN (↑j.2) (↑i_1) (DN (↑j.1) (↑i) y) T
    · simp only [DN_adj]; simp only [Fintype.sum_prod_type, Finset.sum_range (n := 2), Finset.sum_range (n := 6), sum_mul, mul_sum, sum_comm (s := range 4096), mul_assoc,
        show ∀ T s t A B C D, hp4 T s t A B C D = UP C s (UP D t (DN B t (DN A s om))) T from fun _ _ _ _ _ _ _ => rfl]
    --> ⊢ ∑ i, ∑ i_1, ∑ i_2, ∑ j, Zh ↑i_2.1 ↑i_2.2 ↑j.1 ↑j.2 * ⟪(b (Sum.inl i_2.2, i_1)) ((b (Sum.inl i_2.1, i)) x), (b (Sum.inl j.2, i_1)) ((b (Sum.inl j.1, i)) x)⟫ = …
    · simp only [Fintype.sum_prod_type, eta2, mul_sum, sum_comm (γ := Fin 2) (α := Fin 6)]
  have mo : ∀ g < 21, ∀ T s (d : Fin 2) t C, mvo T s g d t C = MV (hF g d) (hF g (1 - d)) s t C om T := fun g h T s d t C => by rw [← hF_v h, ← hF_v h, sub_val]; /-> g : ℕ;  h : g < 21;  T s : ℕ;  d : Fin 2;  t C : ℕ  ⊢ mvo T s g (↑d) t C = MV (ha g ↑d) (ha g (1 - ↑d)) s t C om T -/ rfl
  have H3 : ∑ T ∈ range 4096, (∑ s ∈ range 2, ∑ g ∈ range 21, ∑ d ∈ range 2, ∑ t ∈ range 2, ∑ C ∈ range 8, (ad3 T s g d t C + cD g d C * mvo T s g d t C)) * y T =
      ∑ T ∈ range 4096, ∑ s : Fin 2, ∑ g ∈ range 21, ∑ d : Fin 2, ∑ t : Fin 2, ∑ C ∈ range 8, (uF T s g d t C * MV (hF g d) (hF g (1 - d)) s t C y T + cD g d C * MV (hF g d) (hF g (1 - d)) s t C om T * y T) := by
    simp only [Finset.sum_range (n := 2), sum_mul, sum_comm (s := range 4096)]
    refine sum_congr rfl fun s _ => sc fun g h => sum_congr rfl fun d _ => sum_congr rfl fun t _ => sc fun C _ => ?_
    --> s : Fin 2;  x✝³ : s ∈ univ;  g : ℕ;  h : g < 21;  d : Fin 2;  x✝² : d ∈ univ;  t : Fin 2
    --> x✝¹ : t ∈ univ;  C : ℕ;  x✝ : C < 8
    --> ⊢ ∑ x ∈ range 4096, (ad3 x (↑s) g (↑d) (↑t) C + cD g (↑d) C * mvo x (↑s) g (↑d) (↑t) C) * y x = ∑ x ∈ range 4096, (uF x (↑s) g (↑d) (↑t) C * MV (↑(hF g d)) (↑(hF g (1 - d))) (↑s) (↑t) C y x + cD g (↑d) C * MV (↑(hF g d)) (↑(hF g (1 - d))) (↑s) (↑t) C om x * y x)
    rw [sum_add_distrib, MV_adj, ← sum_add_distrib]; refine sc fun T _ => ?_
    --> T : ℕ;  x✝ : T < 4096
    --> ⊢ (ad3 T (↑s) g (↑d) (↑t) C + cD g (↑d) C * mvo T (↑s) g (↑d) (↑t) C) * y T = MA (↑(hF g d)) (↑(hF g (1 - d))) (↑s) (↑t) C (fun x => uF x (↑s) g (↑d) (↑t) C) T * y T + cD g (↑d) C * MV (↑(hF g d)) (↑(hF g (1 - d))) (↑s) (↑t) C om T * y T
    rw [add_mul, mo g h, add_left_inj, ← hF_v h, ← hF_v h, sub_val]; /-> ⊢ ad3 T (↑s) g (↑d) (↑t) C * y T = MA (ha g ↑d) (ha g (1 - ↑d)) (↑s) (↑t) C (fun x => uF x (↑s) g (↑d) (↑t) C) T * y T -/ rfl
  have H4 : ∑ T ∈ range 4096, (∑ s ∈ range 2, ∑ g ∈ range 21, ∑ d ∈ range 2, ∑ t ∈ range 2, ∑ C ∈ range 8, (ad3 T s g d t C + cD g d C * mvo T s g d t C)) * y T ≥
      ∑ T ∈ range 4096, ∑ σ, (∑ g ∈ range 21, ∑ n ∈ range (nf g + nx g), (Lg hF (fun d s C => cc g n d (if s then 1 else 0) C) (nm x) g σ T ^ 2 / sth T g (ft g n) -
        2 * kap g n * (Lk hF 0 (fun d s C => cc g n d (if s then 1 else 0) C) (nm x) g σ T * Lk hF 1 (fun d s C => cc g n d (if s then 1 else 0) C) (nm x) g σ T)) +
      (∑ g ∈ range 21, Lg hF (fun d _ C => cT g d C) (nm x) g σ T) ^ 2 / sbe T + 2 * nm x T * ∑ g ∈ range 21, Lg hF (fun d _ C => cD g d C) (nm x) g σ T) := by
    rw [H3]; refine sle fun T h => sum_le_sum fun s _ => ?_
    --> T : ℕ;  h : T < 4096;  s : Fin 2;  x✝ : s ∈ univ  ⊢ (long)
    obtain ⟨-, b0, -, -, -, t0⟩ := FX.sec T h
    --> b0 : 0 < sbe T;  t0 : ∀ g < 21, ∀ t < nt g, 0 < sth T g t  ⊢ (long)
    refine (add_le_add_three (sle fun g a => sle fun n k => E.lk h hF (fun d s C => cc0 _ _ _ _ _) g s (t0 g a _ (FD.ft g a n k)) (FX.kap T h g a n k))
      (div_le_div_of_nonneg_right (R3.sum _ fun g => E.lg h hF (fun d s C => cT0 _ _ _) g s).1 b0.le) ((E.r h).mul (R3.sum _ fun g => E.lg h hF (fun d s C => cD0 _ _ _) g s))).trans_eq ?_
    rw [mul_div_right_comm, show (∑ g ∈ range 21, Lg hF (fun d _ C => cT g d C) om g s T) / sbe T = zT T s from congrArg (· / sbe T) (sc fun g a => by simp only [Lg_eq, Finset.sum_range (n := 2), mo g a]),
      mul_sum, mul_sum, sum_mul, ← sum_add_distrib, ← sum_add_distrib, ← sum_add_distrib]
    refine sc fun g a => ?_
    --> g : ℕ;  a : g < 21  ⊢ (long)
    rw [sc (g := fun n => Lg hF (fun d t C => (if g < 6 ∧ msk g (if t then 1 else 0) C < 2 then zF T s g n - zK T s g n (1 - msk g (if t then 1 else 0) C) else zF T s g n) * cc g n d (if t then 1 else 0) C) y g s T) fun n k => by
      --> n : ℕ;  k : n < nf g + nx g  ⊢ (long)
      have e : ∀ t C, mk3 hF g t C = msk g (if t then 1 else 0) C := fun t C => by rw [mk3, ← hF_v a]; /-> t : Bool;  C : ℕ  ⊢ (if t = true then 2 else if C = 6 then 0 else if C = ha g ↑0 then 1 else 2) = msk g (if t = true then 1 else 0) C -/ cases t <;> rfl
      have z : ∀ j, kap g n * Lk hF j (fun d s C => cc g n d (if s then 1 else 0) C) om g s T = zK T s g n j := fun j => by
        --> j : ℕ
        --> ⊢ kap g n * Lk hF j (fun d s C => cc g n (↑d) (if s = true then 1 else 0) C) om g s T = zK T (↑s) g n j
        rw [zK, if_pos k, Lk, Lg_eq]; /-> ⊢ kap g n * ∑ d, ∑ τ, ∑ C ∈ range 8, (if mk3 hF g (decide (τ = s)) C = j then cc g n (↑d) (if decide (τ = s) = true then 1 else 0) C else 0) * MV (↑(hF g d)) (↑(hF g (1 - d))) (↑s) (↑τ) C om T = kap g n * ∑ d ∈ range 2, ∑ t ∈ range 2, ∑ C ∈ range 8, (if msk g (if t = ↑s then 1 else 0) C = j then cc g n d (if t = ↑s then 1 else 0) C else 0) * mvo T (↑s) g d t C -/ simp only [Finset.sum_range (n := 2), mo g a, decide_eq_true_eq, Fin.val_inj, e]
      rw [z, z, show Lg hF (fun d s C => cc g n d (if s then 1 else 0) C) om g s T / sth T g (ft g n) = zF T s g n by
        rw [zF, if_pos k, Lg_eq]; /-> ⊢ (∑ d, ∑ τ, ∑ C ∈ range 8, cc g n (↑d) (if decide (τ = s) = true then 1 else 0) C * MV (↑(hF g d)) (↑(hF g (1 - d))) (↑s) (↑τ) C om T) / sth T g (ft g n) = (∑ d ∈ range 2, ∑ t ∈ range 2, ∑ C ∈ range 8, cc g n d (if t = ↑s then 1 else 0) C * mvo T (↑s) g d t C) / sth T g (ft g n) -/ simp only [Finset.sum_range (n := 2), mo g a, decide_eq_true_eq, Fin.val_inj]]
      --> ⊢ zF T (↑s) g n * Lg hF … y g s T - zK T (↑s) g n 0 * Lk hF 1 … y g s T - zK T (↑s) g n 1 * Lk hF 0 … y g s T = Lg hF (fun d t C => (if g < 6 ∧ msk g (if t = true then 1 else 0) C < 2 then zF T (↑s) g n - zK T (↑s) g n (1 - msk g (if t = true then 1 else 0) C) else zF T (↑s) g n) * cc g n (↑d) (if t = true then 1 else 0) C) y g s T
      simp only [Lk, Lg_eq, mul_sum, ← sum_sub_distrib, e]
      refine sum_congr rfl fun d _ => sum_congr rfl fun t _ => sc fun C _ => ?_
      --> d : Fin 2;  x✝² : d ∈ univ;  t : Fin 2;  x✝¹ : t ∈ univ;  C : ℕ;  x✝ : C < 8  ⊢ (long)
      generalize msk _ _ _ = j; generalize cc _ _ _ _ _ = c
      --> j : ℕ;  c : ℝ
      --> ⊢ zF T (↑s) g n * (c * MV (↑(hF g d)) (↑(hF g (1 - d))) (↑s) (↑t) C y T) - zK T (↑s) g n 0 * ((if j = 1 then c else 0) * MV (↑(hF g d)) (↑(hF g (1 - d))) (↑s) (↑t) C y T) - zK T (↑s) g n 1 * ((if j = 0 then c else 0) * MV (↑(hF g d)) (↑(hF g (1 - d))) (↑s) (↑t) C y T) = (if g < 6 ∧ j < 2 then zF T (↑s) g n - zK T (↑s) g n (1 - j) else zF T (↑s) g n) * c * MV (↑(hF g d)) (↑(hF g (1 - d))) (↑s) (↑t) C y T
      by_cases l : g < 6
      --> l : g < 6
      · rcases j with _ | _ | j <;> simp [l] <;> ring
      --> l : ¬g < 6
      · simp [l, zK, kap, mul_assoc]]
    simp only [Lg_eq, uF, add_mul, sum_mul, mul_sum, sum_add_distrib, sum_comm (s := range (nf g + nx g)), decide_eq_true_eq, Fin.val_inj, mul_assoc, add_assoc]
  have L := sle (n := 4096) fun T h => mul_le_mul_of_nonneg_right (FX.fin T h) (E T h).2.2
  --> L : ∑ i ∈ range 4096, (-31.52 - ew0) * om i * y i ≤ ∑ i ∈ range 4096, loc i * y i
  simp only [loc, sub_mul _ _ (y _), add_mul _ _ (y _), add_mul eh0, sum_sub_distrib (s := range 4096), sum_add_distrib (s := range 4096), mul_assoc _ (om _), ← mul_sum (range 4096)] at L
  rw [sum_sub_distrib (s := range 4096), sc (n := 4096) (g := fun T => smu T * (12 - ∑ A ∈ range 6, ocn T A) * (om T * y T)) fun T h => by simp only [(E T h).1, Finset.sum_range (n := 6), oe],
    show ∑ A : Fin 6, (2 * ho A A + ∑ B : Fin 6, (4 * Zh A B A B - 2 * Zh A B B A)) = eh0 by simp only [eh0, Finset.sum_range (n := 6)]] at M
  rw [← N] at L
  simp only [← cT.eq_1, ← cD.eq_1] at M
  linarith only [M, L, H1, H2, H4]

lemma pot_low (E) (x : Fin 12 → Space) : VV U0 KU (ew0 - E) x ≤ VV UN CK (enn - E) x := by
  have P : 0 ≤ RQ (fun a b : Fin 12 ⊕ Fin 6 => gsum 22 2 (‖Sum.elim x (fun A : Fin 6 => rv A) a - Sum.elim x (fun A : Fin 6 => rv A) b‖ ^ 2)) (Sum.elim 1 fun _ => -2) := by
    generalize Sum.elim x _ = X; generalize Sum.elim (1 : Fin 12 → ℝ) _ = z
    --> X : Fin 12 ⊕ Fin 6 → Space;  z : Fin 12 ⊕ Fin 6 → ℝ
    --> ⊢ 0 ≤ RQ (fun a b => gsum 22 2 (‖X a - X b‖ ^ 2)) z
    simp only [RQ, gsum_N, sum_mul, sum_comm (t := range 2), mul_assoc (vc _), ← mul_sum]
    --> ⊢ 0 ≤ ∑ x ∈ range 2, vc (22 + x) * ∑ i, ∑ i_1, NG (Numerics.sg (nb + (22 + x))) (X i_1) (X i) * (z i * z i_1)
    refine sum_nonneg fun k h => mul_nonneg (FB.vc _ (by simp at h; omega)).le ?_
    --> k : ℕ;  h : k ∈ range 2
    --> ⊢ 0 ≤ ∑ i, ∑ i_1, NG (Numerics.sg (nb + (22 + k))) (X i_1) (X i) * (z i * z i_1)
    have s := half_pos (wsp (k := 22 + k) (by simp at h; /-> h : k ≤ 1  ⊢ 22 + k < 24 -/ omega))
    --> s : 0 < Numerics.sg (nb + (22 + k)) / 2
    generalize Numerics.sg _ = t at *
    --> t : ℝ;  s : 0 < t / 2  ⊢ 0 ≤ ∑ i, ∑ i_1, NG t (X i_1) (X i) * (z i * z i_1)
    exact (integral_nonneg fun y => mul_self_nonneg (∑ a, z a * NG (t / 2) (X a) y)).trans_eq ((HI.sum univ fun a _ => HI.sum univ fun b _ => (NG_NG s s (X a) (X b)).smul (z a * z b)).cg
      (fun y => by rw [sum_mul_sum]; sring) (by simp only [add_halves, NG]; sring)).2
  --> P : 0 ≤ RQ (fun a b => gsum 22 2 (‖Sum.elim x (fun A => rv ↑A) a - Sum.elim x (fun A => rv ↑A) b‖ ^ 2)) (Sum.elim 1 fun x => -2)
  simp only [RQ, Fintype.sum_sum_type, Sum.elim_inl, Sum.elim_inr, Pi.one_apply, sum_add_distrib, ← sum_mul, norm_sub_rev (rv _) (x _), sum_comm (γ := Fin 6) (α := Fin 12)] at P
  --> P : 0 ≤ (∑ i, ∑ i_1, gsum 22 2 (‖x i - x i_1‖ ^ 2)) * (1 * 1) + (∑ y, ∑ x_1, gsum 22 2 (‖x y - rv ↑x_1‖ ^ 2)) * (-2 * 1) + ((∑ i, ∑ i_1, gsum 22 2 (‖x i - rv ↑i_1‖ ^ 2)) * (1 * -2) + (∑ i, ∑ i_1, gsum 22 2 (‖rv ↑i - rv ↑i_1‖ ^ 2)) * (-2 * -2))
  rw [sum_comm (γ := Fin 12) (α := Fin 12)] at P
  --> P : 0 ≤ (∑ y, ∑ x_1, gsum 22 2 (‖x x_1 - x y‖ ^ 2)) * (1 * 1) + … + …
  simp only [VV, U0, KU, ew0, ← v3_d, ← rv.eq_1, sub_zero, sum_add_distrib, sum_sub_distrib, Finset.sum_range, ← mul_sum]
  --> ⊢ ∑ x_1, UN (x x_1) + 2 * ∑ i, ∑ i_1, gsum 22 2 (‖x i - rv ↑i_1‖ ^ 2) + 2⁻¹ * (∑ x_1, ∑ x_2 ∈ univ.erase x_1, CK (x x_2 - x x_1) - ∑ x_1, ∑ x_2 ∈ univ.erase x_1, gsum 22 2 (‖x x_2 - x x_1‖ ^ 2)) + (enn - 6 * gsum 22 2 0 - 2 * ∑ i, ∑ i_1, gsum 22 2 (‖rv ↑i - rv ↑i_1‖ ^ 2) - E) ≤ ∑ x_1, UN (x x_1) + 2⁻¹ * ∑ j, ∑ i ∈ univ.erase j, CK (x i - x j) + (enn - E)
  simp only [sum_erase_eq_sub (mem_univ _), sub_self, norm_zero, zero_pow two_ne_zero, sum_sub_distrib, sum_const, card_univ, Fintype.card_fin, nsmul_eq_mul, Nat.cast_ofNat]
  --> ⊢ … + 2⁻¹ * (∑ x_1, ∑ x_2, CK (x x_2 - x x_1) - 12 * CK 0 - (∑ x_1, ∑ x_2, gsum 22 2 (‖x x_2 - x x_1‖ ^ 2) - 12 * gsum 22 2 0)) + … ≤ ∑ x_1, UN (x x_1) + 2⁻¹ * (∑ x_1, ∑ x_2, CK (x x_2 - x x_1) - 12 * CK 0) + (enn - E)
  linarith only [P]
theorem lower (ψ) (a : ContDiff ℝ (⊤ : ℕ∞) ψ) (b : HasCompactSupport ψ) (c : Anti sp12 ψ) : 0 ≤ ∫ x, ed (VV UN CK (nuclearRepulsion nuclei - (-31.52))) ψ ψ x := by
  rw [enn_eq]
  --> ⊢ 0 ≤ ∫ (x : Fin 12 → Space), ed (VV UN CK (enn - -31.52)) ψ ψ x
  exact (lower_of_fock sp12 U0_pt KU_pt (ew0 - (-31.52)) (φ := fun A : Fin 6 => phi A) (fun A B => (phi_on A A.2 B B.2).trans (by simp only [Fin.val_inj])) (fun m v on x h => fock_low v on x (by simpa using h)) a b c).trans
    (integral_mono (ed_int U0_pt KU_pt _ a b) (ed_int UN_pt CK_pt _ a b) fun x => add_le_add le_rfl (mul_le_mul_of_nonneg_left (pot_low _ x) (mul_self_nonneg _)))

end Fk
end

theorem main : Facts → Claim (-31.52) ∧ ¬Claim (-30.7769) := by
  rintro ⟨hAprim, hAup, hAuq, hArs, hAbt, hAch, hAlst, hUbasic, hUui, hUen, hBwl, hBvc, hBwq, hBmc, hBvg, hBpar, hBside, hBtree, hBlf, hBhb, hBhk, hBl1, hBzi, hBbox, hBl2, hBl3, hBol, hBog, hBone, hCdom, hClm, hCtwo, hDha, hDnop, hDho, hDft, hDcls, hEsec, hEkap, hEfin, -⟩
  --> hAprim : Numerics.nb ≤ Numerics.np ∧ ∀ p < Numerics.np, 0 < Numerics.sg p ∧ 0 < Numerics.nu p
  --> hAup : ∀ p < Numerics.nb, ∀ q < Numerics.nb, Numerics.wg p q + 0.5 ≤ Numerics.up p * Numerics.up q
  --> hAuq : ∀ p < Numerics.nb, ∀ q < Numerics.nb, Numerics.wg p q + 0.85 * Numerics.ov p q + 0.5 ≤ Numerics.up p * Numerics.up q
  --> hArs : ∀ i < 8192, i < 2048 ∨ ↑(Numerics.RS i ^ 2) * (↑i + 1.01) ≤ 9007199254740992 ∧ 0.99945 * 9007199254740992 ≤ ↑(Numerics.RS i ^ 2) * (↑i - 1e-2)
  --> hAbt : ∀ i < 16400, ∀ k < 6, |↑(Numerics.BT (i * 6 + k)) - Numerics.BR i k * 288230376151711744| ≤ 1 ∧ 0 ≤ Numerics.BR i k ∧ Numerics.BR i k ≤ 1
  --> hAch : ∀ p < Numerics.nb, ∀ q < Numerics.np + 1, Numerics.ov p q ≤ 1.001 ∧ 1e-7 ≤ Numerics.cs p q ∧ Numerics.cs p q ≤ 29 ∧ Numerics.n3 (Numerics.cp p q 0) (Numerics.cp p q 1) (Numerics.cp p q 2) ≤ 81 ∧ ∀ k < 7, |↑(Numerics.CH (Numerics.ix p q + k)) - Numerics.chr p q k| ≤ 0.51
  --> hAlst : ∀ l < Numerics.NL, Numerics.ll l ≤ 256 ∧ 0 < Numerics.lw l ∧ ∀ i < Numerics.ll l, Numerics.li (Numerics.ls l + i) < Numerics.np ∧ |↑(Numerics.LC ((Numerics.ls l + i) * 2 + 0)) - ↑(Numerics.LC ((Numerics.ls l + i) * 2 + 1)) - Numerics.lc (Numerics.ls l + i) / Numerics.lw l * 288230376151711744| ≤ 0.51
  --> hUbasic : (∀ p < Numerics.mu, Numerics.uj p < Numerics.nb) ∧ Numerics.mu ≤ 512 ∧ (∀ A < 6, 0 < Numerics.unr A) ∧ ∀ n < Numerics.no, Numerics.ug n < 6 ∧ 0 < Numerics.ugr n n - ∑ k ∈ Finset.range n, Numerics.ugs (2 * n) k ^ 2
  --> hUui : ∀ m < 15, ∀ p < Numerics.mu, 0 < Numerics.un m p ∧ ∀ q < Numerics.mu, |↑(Numerics.UI ((m * Numerics.mu + p) * Numerics.mu + q)) - (Numerics.um m p q / Numerics.un m p + 1) * 144115188075855872| ≤ 1
  --> hBwl : Numerics.np = Numerics.nb + 144 ∧ 7 ≤ Numerics.NL ∧ Numerics.ll 0 = 144 ∧ Numerics.ls 0 = 0 ∧ ∀ A < 6, ∀ k < 24, Numerics.li (24 * A + k) = Numerics.nb + (24 * A + k) ∧ Numerics.sg (Numerics.nb + (24 * A + k)) = Numerics.sg (Numerics.nb + k) ∧ Numerics.lc (24 * A + k) * Numerics.nu (Numerics.nb + (24 * A + k)) = (if k < 22 then Numerics.ZZ A else -2) * Numerics.vc k
  --> hBvc : ∀ k < 24, 0 < Numerics.vc k
  --> hBwq : (∀ i < 800000, Numerics.gsum 22 2 (Numerics.gr1 i ^ 2) * (1 + Numerics.gr1 (i + 1) * Numerics.qp (Numerics.gr1 i)) ≤ Numerics.qp (Numerics.gr1 i)) ∧ 200 ≤ Numerics.gr1 800000 ∧ ∑ k ∈ Finset.range 2, Numerics.gc (22 + k) * Numerics.sg (Numerics.nb + (22 + k)) ≤ 100
  --> hBmc : ∀ k < 4, 0 < Numerics.mc k ∧ 0 < Numerics.ms k
  --> hBvg : (∀ i < 650000, max (1 - Numerics.gr2 i * Numerics.vgt (i + 1)) (Numerics.gr2 (i + 1) * Numerics.vgt i - 1) ^ 2 ≤ Numerics.mfun (Numerics.gr2 i ^ 2) (Numerics.gr2 (i + 1) ^ 2) * (28e-5 + 2e-3 * Numerics.gr2 i ^ 2)) ∧ 400 ≤ Numerics.gr2 650000 ∧ ∑ k ∈ Finset.range 22, Numerics.gc (0 + k) * Numerics.sg (Numerics.nb + (0 + k)) ≤ 400 ∧ 1 ≤ Numerics.mc 3 * (1 - Real.exp (-400 ^ 2 / Numerics.ms 3)) ^ 3 * 320
  --> hBpar : ∀ e < 2, 0 < Numerics.eps e ∧ 0 < Numerics.tau e ∧ 0 < Numerics.alp e ∧ Numerics.eps e + Numerics.tau e + Numerics.alp e + Numerics.bet e + 192e-4 ≤ 1 ∧ Numerics.rho e + 12e-3 + 2e-2 * Numerics.tau e ≤ -0.3 ∧ 0 < Numerics.NN e ∧ Numerics.na e 0 = 0 ∧ ∀ d < 3, Numerics.ept (Numerics.nlo e 0 d) = -64 ∧ Numerics.ept (Numerics.nhi e 0 d) = 64
  --> hBside : ∀ e < 2, ∀ n < Numerics.NN e, ∀ d < 3, 0 < Numerics.side e n d
  --> hBlf : ∀ e < 2, ∀ j < Numerics.nz e 0, Numerics.lf e j < Numerics.NN e
  --> hBhb : ∀ k < 14, 0 < Numerics.hb k ∧ 0 < Numerics.hg k
  --> hBhk : (∀ i < 70000, 1 ≤ (2 * Numerics.gr3 i + 2e-2) * (∑ k ∈ Finset.range 13, Numerics.hg k * Real.exp (-Numerics.hb k * Numerics.gr3 (i + 1)) + Numerics.hg 13)) ∧ 1 ≤ (2 * Numerics.gr3 70000 + 2e-2) * Numerics.hg 13
  --> hBl1 : Numerics.psd Numerics.nb fun i j => if j ≤ i then Numerics.tw i j * (Numerics.kd i j - ∑ q ∈ Finset.range (j + 1), Numerics.L1 j q * Numerics.N1L i q) else 0
  --> hBzi : ∀ e < 2, ∀ j < Numerics.nz e 0, ∀ k < Numerics.nb, |Numerics.Z1 e j k| ≤ 8 ∧ |↑(Numerics.ZI ((e * Numerics.nbx + j) * Numerics.nb + k)) - (Numerics.Z1 e j k + 8) * 4503599627370496| ≤ 1
  --> hBbox : (∀ e < 2, Numerics.psd (Numerics.nz e 0) fun i j => if j ≤ i then Numerics.tw i j * (Numerics.tau e * Numerics.kd i j + Numerics.zz1 e i j - Numerics.lsc e i * Numerics.lsc e j * Numerics.gbb e (Numerics.lf e i) (Numerics.lf e j) - 1e-9 * ↑(Numerics.nz e 0) * Numerics.kd i j) else 0) ∧ Numerics.nb ≤ 1000
  --> hBl2 : Numerics.psd Numerics.nb fun i j => if j ≤ i then Numerics.tw i j * (Numerics.kd i j - ∑ q ∈ Finset.range (j + 1), Numerics.L2 j q * Numerics.N2L i q) else 0
  --> hBl3 : Numerics.psd Numerics.nb fun i j => if j ≤ i then Numerics.tw i j * (Numerics.kd i j - ∑ q ∈ Finset.range (j + 1), Numerics.L3 j q * Numerics.GxL i q) else 0
  --> hBol : ∀ a < 6, ∀ i < Numerics.ll (a + 1), Numerics.li (Numerics.ls (a + 1) + i) < Numerics.nb
  --> hBog : ∀ n < 6, 0 < Numerics.ogr n n - ∑ k ∈ Finset.range n, Numerics.ogs (2 * n) k ^ 2
  --> hBone : ∀ e < 2, Numerics.psd (Numerics.nb + Numerics.nb) fun i j => if i < Numerics.nb then if j < Numerics.nb then Numerics.Ecc e i j else Numerics.Ecz e i (j - Numerics.nb) else if j < Numerics.nb then 0 else Numerics.Ezz e (i - Numerics.nb) (j - Numerics.nb)
  --> hClm : ∀ A < 7, Numerics.psd Numerics.nb fun i j => if j ≤ i then Numerics.tw i j * (Numerics.kd i j - ∑ q ∈ Finset.range (j + 1), Numerics.Lm A j q * Numerics.NmL A i q) else 0
  --> hCtwo : ∀ s < 2, Numerics.psd (Numerics.nb * 6 + 21) fun i j => if i < Numerics.nb * 6 then if j < Numerics.nb * 6 then Numerics.Qoo s (i / Numerics.nb) (i % Numerics.nb) (j / Numerics.nb) (j % Numerics.nb) else Numerics.Qoy s (i / Numerics.nb) (i % Numerics.nb) (j - Numerics.nb * 6) else if j < Numerics.nb * 6 then 0 else Numerics.Qyy s (i - Numerics.nb * 6) (j - Numerics.nb * 6)
  --> hDha : (∀ g < 21, ∀ d < 2, Numerics.ha g d < 6 ∧ if g < 6 then Numerics.ha g d = g else Numerics.ne g = 0) ∧ ∀ A < 6, ∀ B < 6, ∑ g ∈ Finset.range 21, ∑ d ∈ Finset.range 2, Numerics.wd g * Numerics.ind g d A B = 1
  --> hDnop : Numerics.nop ≤ Numerics.nb ∧ ∀ A < 6, ∀ p < Numerics.nb, p < Numerics.nop ∨ Numerics.oc A p = 0
  --> hDho : ∀ e < 2, 0 < Numerics.gam e ∧ Numerics.psd 6 fun A B => ∑ p ∈ Finset.range Numerics.nb, Numerics.so A p * Numerics.Hs e B p + (Numerics.rho e - 1 / Numerics.gam e) * Numerics.kd A B - Numerics.ho A B
  --> hDft : ∀ g < 21, ∀ n < Numerics.nf g + Numerics.nx g, Numerics.ft g n < Numerics.nt g
  --> hDcls : ∀ c < Numerics.NC, 0 ≤ Numerics.cn c 6 ∧ 0 ≤ Numerics.cx c 0 ∧ 0 ≤ Numerics.cx c 1 ∧ Numerics.cx c 0 + Numerics.cx c 1 = 1 ∧ Numerics.psd Numerics.nb fun p q => ∑ e ∈ Finset.range 2, Numerics.cx c e * Numerics.Hv e p q + if q ≤ p then ∑ A ∈ Finset.range 7, Numerics.cn c A * Numerics.Mm p q A - ∑ g ∈ Finset.range 21, ∑ t ∈ Finset.range (Numerics.nt g), Numerics.cth c g t * Numerics.GM p q g t else 0
  --> hEsec : ∀ T < 4096, 0 < Numerics.om T ∧ 0 < Numerics.sbe T ∧ Numerics.cl T 0 < Numerics.NC ∧ Numerics.cl T 1 < Numerics.NC ∧ (∀ A < 6, Numerics.ocn T A = (Numerics.cn (Numerics.cl T 0) A + Numerics.cn (Numerics.cl T 1) A) / 2) ∧ ∀ g < 21, ∀ t < Numerics.nt g, 0 < Numerics.sth T g t
  --> hEkap : ∀ T < 4096, ∀ g < 21, ∀ n < Numerics.nf g + Numerics.nx g, 0 ≤ Numerics.kap g n ∧ Numerics.kap g n * Numerics.sth T g (Numerics.ft g n) ≤ 1
  --> hEfin : ∀ T < 4096, (-31.52 - Numerics.ew0) * Numerics.om T ≤ Numerics.loc T
  have : FA_ := ⟨hAprim, hAup, hAuq, hArs, hAbt, hAch, hAlst⟩
  have : FU_ := ⟨hUbasic, hUui, hUen⟩
  have : FB_ := ⟨hBwl, hBvc, hBwq, hBmc, hBvg, hBpar, hBside, hBtree, hBlf, hBhb, hBhk, hBl1, hBzi, hBbox, hBl2, hBl3, hBol, hBog, hBone⟩
  have : FC_ := ⟨hCdom, hClm, hCtwo⟩
  have : FD_ := ⟨hDha, hDnop, hDho, hDft, hDcls⟩
  have : FE_ := ⟨hEsec, hEkap, hEfin⟩
  exact Fk.final Fk.lower Fk.upper
```
